# The jellium model of sodium: bounds proved in Lean

## Problem

I want rigorous lower and upper bounds on the ground-state energy of the jellium model of sodium metal, in hartree per electron. There is one electron for each cube of side 6.448 bohr, so the Wigner–Seitz radius is 4 bohr. The electrons are nonrelativistic, have spin 1/2 and repel as 1/r, and a rigid, uniform positive background makes the system neutral. The energy includes the background's own. The n³ electrons move in all of space, and the background fills n × n × n cells, in the limit of large n.

## Result

The exact value is between -0.089306 and -0.054129. The bounds differ by 39% of the size of the lower one.

## The claim in Lean 4

```lean
import Mathlib

open MeasureTheory

abbrev Space := EuclideanSpace ℝ (Fin 3)

/-- `ψ` is a normalised state of `N` electrons, of which the first `up` have spin up. -/
def IsState (N up : ℕ) (ψ : (Fin N → Space) → ℝ) : Prop :=
  ContDiff ℝ (⊤ : ℕ∞) ψ ∧ HasCompactSupport ψ ∧
    (∀ i j : Fin N, i ≠ j → (i.val < up ↔ j.val < up) → ∀ x, ψ (x ∘ Equiv.swap i j) = -ψ x) ∧
    ∫ x, ψ x ^ 2 = 1

noncomputable def kinetic {N : ℕ} (ψ : (Fin N → Space) → ℝ) : ℝ :=
  1 / 2 * ∫ x, ∑ i, ∑ k, fderiv ℝ ψ x (Pi.single i (EuclideanSpace.single k 1)) ^ 2

/-- The mean energy of `ψ`, if particles at `x` have the potential energy `V x`. -/
noncomputable def energy {N : ℕ} (V ψ : (Fin N → Space) → ℝ) : ℝ :=
  kinetic ψ + ∫ x, V x * ψ x ^ 2

/-- The edges of a cell, which has one electron and a unit of uniform positive charge. -/
noncomputable def edge : Fin 3 → Space :=
  ![!₂[6.448, 0, 0], !₂[0, 6.448, 0], !₂[0, 0, 6.448]]

/-- The electric potential at `r` of the positive charge in `n` cells along each edge. -/
noncomputable def background (n : ℕ) (r : Space) : ℝ :=
  ∫ t in Set.Icc (0 : Fin 3 → ℝ) (fun _ => n), 1 / ‖r - ∑ k, t k • edge k‖

/-- The Coulomb energy of electrons at `x` and of that positive charge. -/
noncomputable def coulomb {N : ℕ} (n : ℕ) (x : Fin N → Space) : ℝ :=
  (∑ i, ∑ j ∈ Finset.Iio i, 1 / ‖x i - x j‖) - (∑ i, background n (x i)) +
    (∫ t in Set.Icc (0 : Fin 3 → ℝ) (fun _ => n), background n (∑ k, t k • edge k)) / 2

/-- At every large enough size, every state's energy per electron is at least `bound`. -/
def Claim (bound : ℝ) : Prop :=
  ∀ᶠ n : ℕ in Filter.atTop, ∀ ψ, IsState (n ^ 3) (n ^ 3 / 2) ψ →
    n ^ 3 * bound ≤ energy (coulomb n) ψ
```

## Numerical facts

These assertions were checked in ball arithmetic. The proof assumes them, as the proposition `Facts` about exact real numbers, with their definitions in the namespace `Numerics`. A body of `...` stands for an array in the certificate.

```python
bits = 256

# ======== Lower bound: a translation-invariant sum-of-squares certificate ========
def bl() -> Real: ...
def cut() -> Real: ...
def chem() -> Real: ...
def nT() -> Nat: ...
def nM() -> Nat: ...
def nV() -> Nat: ...
def nA() -> Nat: ...
def nI() -> Nat: ...
def rT() -> Nat: ...
def rG() -> Nat: ...
def nX() -> Nat: ...
def eT(j: Nat, k: Nat) -> Nat: ...
def eM(j: Nat, k: Nat) -> Nat: ...
def eA(j: Nat, k: Nat) -> Nat: ...
def iA(j: Nat) -> Nat: ...
def iM(j: Nat) -> Nat: ...
def iL(j: Nat) -> Nat: ...
def iN(j: Nat) -> Nat: ...
def vI(v: Nat, j: Nat) -> Nat: ...
def sw(j: Nat) -> Nat: ...
def tc(r: Nat, j: Nat) -> Real: ...
def lc(w: Nat, r: Nat, j: Nat) -> Real: ...
def gc(w: Nat, r: Nat, j: Nat) -> Real: ...
def g0(r: Nat) -> Real: ...
def xc(r: Nat, j: Nat) -> Real: ...
def xs(j: Nat) -> Real: ...
def nQ(m: Nat) -> Nat: ...
def qi(q: Nat) -> Nat: ...
def qj(q: Nat) -> Nat: ...
def qx(i: Nat, j: Nat) -> Nat: ...
def RR(m: Nat, r: Nat, q: Nat) -> Real: ...

assert 0 < bl() and 0 < cut() and cut() < 0.4 and all(0 < xs(j) for j in range(nX()))
assert all(eT(j, 0) + eT(j, 1) + eT(j, 2) + eT(j, 3) + eT(j, 4) + eT(j, 5) <= 6 for j in range(nT()))
assert all(eM(j, 0) + eM(j, 1) + eM(j, 2) <= 6 for j in range(nM()))
assert all(eM(j, 0) + eM(j, 1) + eM(j, 2) <= 5 for j in range(nV()))
assert all(iA(i) < nA() and eA(iA(i), 0) + eA(iA(i), 1) + eM(iM(i), 0) + eM(iM(i), 1) + eM(iM(i), 2) <= 6 for i in range(nI()))
assert all(vI(v, j) < nI() and eA(iA(vI(v, j)), 0) == eT(j, 3 + v // 2) and eA(iA(vI(v, j)), 1) == eT(j, 4 + (v + 1) // 2) and eM(iM(vI(v, j)), 0) == eT(j, 1 - v) and eM(iM(vI(v, j)), 1) == eT(j, 2 - v // 2) and eM(iM(vI(v, j)), 2) == eT(j, 5 - v) for v in range(3) for j in range(nT()))
assert all(sw(j) < nM() and sw(sw(j)) == j and eM(sw(j), 0) == eM(j, 1) and eM(sw(j), 1) == eM(j, 0) and eM(sw(j), 2) == eM(j, 2) and all(gc(2, r, sw(j)) == -gc(2, r, j) for r in range(rG())) for j in range(nM()))

TP = (2 * pi) ** 3
ZZ = sqrt(pi) ** 3

@table(130, 130)
def ch(n: Nat, k: Nat) -> Real:
    return choose(n, k)

@table(130)
def M1(n: Nat) -> Real:
    return 1 if n == 0 else 0 if n == 1 else (real(n) - 1) / 2 * M1(n - 2)

@table(14, 27)
def Rad(n: Nat, d: Nat) -> Real:
    return prod((2 * j + d + 3) / 2 for j in range(n))

@table(14, 27)
def mom(n: Nat, d: Nat) -> Real:
    return ZZ * Rad(n, d) * M1(d)

@table(nT(), nT())
def ZT(j: Nat, k: Nat) -> Real:
    return sum(tc(r, j) * tc(r, k) for r in range(rT()))

@table(2, nT(), 7)
def ZL(w: Nat, j: Nat, k: Nat) -> Real:
    return sum(tc(r, j) * lc(w, r, k) for r in range(rT()))

@table(2, 7, 7)
def ZS(w: Nat, j: Nat, k: Nat) -> Real:
    return sum(lc(w, r, j) * lc(w, r, k) for r in range(rT()))

@table(5, 5, nM(), nM())
def ZG(v: Nat, w: Nat, j: Nat, k: Nat) -> Real:
    return sum(gc(v, r, j) * gc(w, r, k) for r in range(rG()))

@table(3, 3, nI(), nI())
def ZV(v: Nat, w: Nat, i: Nat, l: Nat) -> Real:
    return sum(sum(ZT(j, k) * Rad(eT(j, v) + eT(k, w), eA(iA(i), 0) + eA(iA(i), 1) + eA(iA(l), 0) + eA(iA(l), 1)) if vI(w, k) == l else real(0) for k in range(nT())) if vI(v, j) == i else real(0) for j in range(nT()))

@table(3, nI(), nI())
def ZK(c: Nat, i: Nat, l: Nat) -> Real:
    return 2 * ZV(2, 2, i, l) - ZV(1, 2, i, l) - ZV(2, 1, i, l) if c == 2 else ZV(c, c, i, l)

def mon(m: Nat, p: Real, q: Real, r: Real) -> Real:
    return p ** eM(m, 0) * q ** eM(m, 1) * r ** eM(m, 2)

@table(nI())
def dA(i: Nat) -> Nat:
    return eA(iA(i), 0) + eA(iA(i), 1)

# One Gaussian contraction of two cubic operators, by Wick's recursion.
def BK(w: Nat, xx: Real, yy: Real, xy: Real, uu: Real, vv: Real, uv: Real, xu: Real, xv: Real, yu: Real, yv: Real) -> Real:
    def w0(a: Nat, b: Nat, c: Nat, d: Nat) -> Real:
        return 1
    @table(7, 7, 7, 7)
    def w1(a: Nat, b: Nat, c: Nat, d: Nat) -> Real:
        return ((a - 1) * xx * w0(a - 2, b, c, d) + b * xy * w0(a - 1, b - 1, c, d) + c * xu * w0(a - 1, b, c - 1, d) + d * xv * w0(a - 1, b, c, d - 1) if 0 < a else (b - 1) * yy * w0(0, b - 2, c, d) + c * yu * w0(0, b - 1, c - 1, d) + d * yv * w0(0, b - 1, c, d - 1) if 0 < b else (c - 1) * uu * w0(0, 0, c - 2, d) + d * uv * w0(0, 0, c - 1, d - 1) if 0 < c else (d - 1) * vv * w0(0, 0, 0, d - 2)) / 2 if a + b + c + d == 2 else real(0)
    @table(7, 7, 7, 7)
    def w2(a: Nat, b: Nat, c: Nat, d: Nat) -> Real:
        return ((a - 1) * xx * w1(a - 2, b, c, d) + b * xy * w1(a - 1, b - 1, c, d) + c * xu * w1(a - 1, b, c - 1, d) + d * xv * w1(a - 1, b, c, d - 1) if 0 < a else (b - 1) * yy * w1(0, b - 2, c, d) + c * yu * w1(0, b - 1, c - 1, d) + d * yv * w1(0, b - 1, c, d - 1) if 0 < b else (c - 1) * uu * w1(0, 0, c - 2, d) + d * uv * w1(0, 0, c - 1, d - 1) if 0 < c else (d - 1) * vv * w1(0, 0, 0, d - 2)) / 2 if a + b + c + d == 4 else real(0)
    @table(7, 7, 7, 7)
    def w3(a: Nat, b: Nat, c: Nat, d: Nat) -> Real:
        return ((a - 1) * xx * w2(a - 2, b, c, d) + b * xy * w2(a - 1, b - 1, c, d) + c * xu * w2(a - 1, b, c - 1, d) + d * xv * w2(a - 1, b, c, d - 1) if 0 < a else (b - 1) * yy * w2(0, b - 2, c, d) + c * yu * w2(0, b - 1, c - 1, d) + d * yv * w2(0, b - 1, c, d - 1) if 0 < b else (c - 1) * uu * w2(0, 0, c - 2, d) + d * uv * w2(0, 0, c - 1, d - 1) if 0 < c else (d - 1) * vv * w2(0, 0, 0, d - 2)) / 2 if a + b + c + d == 6 else real(0)
    @table(7, 7, 7, 7)
    def w4(a: Nat, b: Nat, c: Nat, d: Nat) -> Real:
        return ((a - 1) * xx * w3(a - 2, b, c, d) + b * xy * w3(a - 1, b - 1, c, d) + c * xu * w3(a - 1, b, c - 1, d) + d * xv * w3(a - 1, b, c, d - 1) if 0 < a else (b - 1) * yy * w3(0, b - 2, c, d) + c * yu * w3(0, b - 1, c - 1, d) + d * yv * w3(0, b - 1, c, d - 1) if 0 < b else (c - 1) * uu * w3(0, 0, c - 2, d) + d * uv * w3(0, 0, c - 1, d - 1) if 0 < c else (d - 1) * vv * w3(0, 0, 0, d - 2)) / 2 if a + b + c + d == 8 else real(0)
    @table(7, 7, 7, 7)
    def w5(a: Nat, b: Nat, c: Nat, d: Nat) -> Real:
        return ((a - 1) * xx * w4(a - 2, b, c, d) + b * xy * w4(a - 1, b - 1, c, d) + c * xu * w4(a - 1, b, c - 1, d) + d * xv * w4(a - 1, b, c, d - 1) if 0 < a else (b - 1) * yy * w4(0, b - 2, c, d) + c * yu * w4(0, b - 1, c - 1, d) + d * yv * w4(0, b - 1, c, d - 1) if 0 < b else (c - 1) * uu * w4(0, 0, c - 2, d) + d * uv * w4(0, 0, c - 1, d - 1) if 0 < c else (d - 1) * vv * w4(0, 0, 0, d - 2)) / 2 if a + b + c + d == 10 else real(0)
    @table(7, 7, 7, 7)
    def w6(a: Nat, b: Nat, c: Nat, d: Nat) -> Real:
        return ((a - 1) * xx * w5(a - 2, b, c, d) + b * xy * w5(a - 1, b - 1, c, d) + c * xu * w5(a - 1, b, c - 1, d) + d * xv * w5(a - 1, b, c, d - 1) if 0 < a else (b - 1) * yy * w5(0, b - 2, c, d) + c * yu * w5(0, b - 1, c - 1, d) + d * yv * w5(0, b - 1, c, d - 1) if 0 < b else (c - 1) * uu * w5(0, 0, c - 2, d) + d * uv * w5(0, 0, c - 1, d - 1) if 0 < c else (d - 1) * vv * w5(0, 0, 0, d - 2)) / 2 if a + b + c + d == 12 else real(0)
    def wk(a: Nat, b: Nat, c: Nat, d: Nat) -> Real:
        n = a + b + c + d
        return w0(a, b, c, d) if n == 0 else w1(a, b, c, d) if n == 2 else w2(a, b, c, d) if n == 4 else w3(a, b, c, d) if n == 6 else w4(a, b, c, d) if n == 8 else w5(a, b, c, d) if n == 10 else w6(a, b, c, d)
    @table(nI())
    def mo(l: Nat) -> Real:
        return mon(iM(l), uu, vv, uv)
    @table(nA(), nI())
    def Y(u: Nat, l: Nat) -> Real:
        return wk(eA(u, 0), eA(u, 1), eA(iA(l), 0), eA(iA(l), 1)) * mo(l)
    return sum(real(0) if mon(iM(i), xx, yy, xy) == 0 else mon(iM(i), xx, yy, xy) * sum(ZK(w, i, iL(i) + l) * Y(iA(i), iL(i) + l) if (dA(i) + dA(iL(i) + l)) % 2 == 0 else real(0) for l in range(iN(i))) for i in range(nI()))

def BG(v: Nat, w: Nat, n: Nat, xx: Real, yy: Real, xy: Real, uu: Real, vv: Real, uv: Real) -> Real:
    @table(n)
    def mo(l: Nat) -> Real:
        return mon(l, uu, vv, uv)
    return sum(mon(i, xx, yy, xy) * sum(ZG(v, w, i, l) * mo(l) for l in range(n)) for i in range(n))

def mT(j: Nat, aa: Real, bb: Real, cc: Real, ab: Real, ac: Real, bc: Real) -> Real:
    return aa ** eT(j, 0) * bb ** eT(j, 1) * cc ** eT(j, 2) * ab ** eT(j, 3) * ac ** eT(j, 4) * bc ** eT(j, 5)

def WT(xx: Real, yy: Real, xy: Real, uu: Real, vv: Real, uv: Real, xu: Real, xv: Real, yu: Real, yv: Real) -> Real:
    return TP * ZZ * (BK(0, xx, yy, xy, uu, vv, uv, xu, xv, yu, yv) - BK(1, uu, yy, yu, xx, vv, xv, xu, uv, xy, yv) + BK(2, vv, yy, yv, xx, uu, xu, xv, uv, xy, yu)) + 2 * sum(mT(j, xx, uu, vv, xu, xv, uv) * sum((ZL(0, j, k) - ZL(1, j, k)) * yy ** k for k in range(7)) for j in range(nT()))

def WV(xx: Real, yy: Real, xy: Real, uu: Real, vv: Real, uv: Real, xu: Real, xv: Real, yu: Real, yv: Real) -> Real:
    return yu * BG(3, 3, nV(), uu, xx, xu, yy, vv, yv) + uv * BG(3, 4, nV(), uu, xx, xu, yy, vv, yv) + xy * BG(4, 3, nV(), uu, xx, xu, yy, vv, yv) + xv * BG(4, 4, nV(), uu, xx, xu, yy, vv, yv)

def Wp(xx: Real, yy: Real, xy: Real, uu: Real, vv: Real, uv: Real, xu: Real, xv: Real, yu: Real, yv: Real) -> Real:
    return WT(xx, yy, xy, uu, vv, uv, xu, xv, yu, yv) + WV(xx, yy, xy, uu, vv, uv, xu, xv, yu, yv) + BG(0, 0, nM(), uu, xx, xu, yy, vv, yv) + 4 * BG(2, 2, nM(), uu, xx, xu, yy, vv, yv) - BG(1, 1, nM(), uu, xx, xu, yy, vv, yv) - 2 * BG(1, 1, nM(), vv, xx, xv, yy, uu, yu)

# The two-body kernel, in K.K, K.k, k.k, K.k', k'.k', k.k'. Its coefficients come from Newton interpolation.
def Wg(a: Real, b: Real, c: Real, d: Real, e: Real, f: Real) -> Real:
    return Wp(a + b + b + c, a - b - b + c, a - c, a + d + d + e, a - d - d + e, a - e, a + b + d + f, a + b - d - f, a - b + d - f, a - b - d + f)

@table(50, 51)
def ND(a: Nat, b: Nat) -> Real:
    return (-1) ** (a - b) * choose(a, b)

@table(50, 51)
def NS(a: Nat, b: Nat) -> Real:
    return (real(1) if b == 0 else real(0)) if a == 0 else ((real(0) if b == 0 else NS(a - 1, b - 1)) - (a - 1) * NS(a - 1, b)) / a

@table(13, 13, 13, 13, 13, 13)
def F0(a: Nat, b: Nat, c: Nat, d: Nat, e: Nat, f: Nat) -> Real:
    return Wg(a, b, c, d, e, f) if a + b + c + d + e + f <= 12 else real(0)

@table(13, 13, 13, 13, 13, 13)
def F1(a: Nat, b: Nat, c: Nat, d: Nat, e: Nat, f: Nat) -> Real:
    return sum(ND(a, i) * sum(ND(b, j) * sum(ND(c, k) * sum(ND(d, l) * sum(ND(e, m) * sum(ND(f, n) * F0(i, j, k, l, m, n) for n in range(f + 1)) for m in range(e + 1)) for l in range(d + 1)) for k in range(c + 1)) for j in range(b + 1)) for i in range(a + 1)) if a + b + c + d + e + f <= 12 else real(0)

@table(13, 13, 13, 13, 13, 13)
def F2(a: Nat, b: Nat, c: Nat, d: Nat, e: Nat, f: Nat) -> Real:
    return sum(NS(i, a) * sum(NS(j, b) * sum(NS(k, c) * F1(i, j, k, d, e, f) for k in range(13)) for j in range(13)) for i in range(13)) if a + b + c + d + e + f <= 12 else real(0)

@table(13, 13, 13, 13, 13, 13)
def F3(a: Nat, b: Nat, c: Nat, d: Nat, e: Nat, f: Nat) -> Real:
    return sum(NS(i, d) * sum(NS(j, e) * sum(NS(k, f) * F2(a, b, c, i, j, k) for k in range(13)) for j in range(13)) for i in range(13)) if a + b + c + d + e + f <= 12 else real(0)

# The block of angular momentum m about K, as a polynomial in |K|.
@table(13, 169, 169, 25)
def AM(m: Nat, p: Nat, q: Nat, D: Nat) -> Real:
    return sum(sum(sum((sum((F3(a, b, c, d, e, f) * ((1 + (-1) ** (b + d)) / 2) * (ch(f, 2 * h + m) * ch(2 * h + m, h) / real(2) ** (2 * h + m)) * ch(c, i) * ch(e, j) if qx(d + (f - (2 * h + m)) + 2 * j, e - j + h) == q else real(0)) for e in range(13 - f - b - d - a - c) for j in range(e + 1)) if qx(b + (f - (2 * h + m)) + 2 * i, c - i + h) == p else real(0)) for c in range(13 - f - b - d - a) for i in range(c + 1)) for h in range((f + 2 - m) // 2)) if 2 * a + b + d == D else real(0) for f in range(13) for b in range(13 - f) for d in range(13 - f - b) for a in range(13 - f - b - d)) if qi(p) + 2 * qj(p) + qi(q) + 2 * qj(q) + 2 * m + D <= 24 else real(0)

assert all(qx(i, j) < nQ(m) and qi(qx(i, j)) == i and qj(qx(i, j)) == j for m in range(13) for j in range(13 - m) for i in range(25 - 2 * m - 2 * j))
assert all(qi(q) < 25 and qj(q) < 13 for m in range(13) for q in range(nQ(m)))

# The one-body symbol.
@table(13, 13, 14)
def N3(c: Nat, a: Nat, b: Nat) -> Real:
    return real(0) if 12 < a + b else M1(a) * M1(b) if c == 0 else (a * N3(c - 1, a - 1, b + 1) + (c - 1) * Rad(1, b + (c - 2)) * N3(c - 2, a, b)) / 2

def o1(n: Nat, c: Nat, k: Nat, d: Nat) -> Real:
    return mom(n, c) if k + c // 2 == d else real(0)

def o2(n: Nat, m: Nat, a: Nat, b: Nat, c: Nat, k: Nat, d: Nat) -> Real:
    return ZZ * ZZ * Rad(n, a + c) * Rad(m, b + c) * N3(c, a, b) if k + (a + b) // 2 == d else real(0)

def oG(v: Nat, w: Nat, n: Nat, a: Nat, c: Nat, k: Nat, d: Nat) -> Real:
    return sum(ZG(v, w, i, j) * o1(eM(i, 0) + eM(j, 0) + a, eM(i, 2) + eM(j, 2) + c, eM(i, 1) + eM(j, 1) + k, d) for i in range(n) for j in range(n))

def oT(w: Nat, d: Nat) -> Real:
    return sum(ZT(i, j) * o2(eT(i, 1) + eT(j, 1 + w), eT(i, 2) + eT(j, 2 - w), eT(i, 3) + eT(j, 3 + w), eT(i, 4) + eT(j, 4 - w), eT(i, 5) + eT(j, 5), eT(i, 0) + eT(j, 0), d) for i in range(nT()) for j in range(nT()))

def oL(w: Nat, d: Nat) -> Real:
    return sum(ZL(1, i, j) * o1(eT(i, 2 - w) + j, eT(i, 4 - w) + eT(i, 5), eT(i, 0) + eT(i, 1 + w) + eT(i, 3 + w), d) for i in range(nT()) for j in range(7))

def oS(w: Nat, d: Nat) -> Real:
    return sum(ZS(w, i, j) if i + j == d else real(0) for i in range(7) for j in range(7))

def oY(a: Nat, k: Nat, b: Nat, c: Real, y: Real, d: Nat) -> Real:
    return sum(ch(a, i) * ch(a - i, l) * ch(b, h) * c ** 3 * (c ** 2) ** i * (2 * c * y) ** l * (y ** 2) ** (a - i - l) * c ** h * y ** (b - h) * o1(i, l + h, k + (a - i - l) + (b - h), d) for h in range(b + 1) for i in range(a + 1) for l in range(a - i + 1))

def oX(j: Nat, d: Nat) -> Real:
    return sum(sum(xc(r, j) * gc(2, r, m) for r in range(rG())) * oY(eM(m, 0), eM(m, 1), eM(m, 2), sqrt(1 / (xs(j) + 1 / 2)), xs(j) / (xs(j) + 1 / 2), d) for m in range(nM()))

def oC(d: Nat) -> Real:
    return sum(sum(g0(r) * gc(0, r, j) for r in range(rG())) if eM(j, 0) + eM(j, 1) + eM(j, 2) == d else real(0) for j in range(nM()))

def o0(d: Nat) -> Real:
    return TP ** 2 * (2 * oT(0, d) - oT(1, d)) + TP * (4 * oL(0, d) - 2 * oL(1, d)) + (oS(0, d) - oS(1, d)) + 2 * oC(d) + TP * (oG(0, 0, nM(), 0, 0, 0, d) + 3 * oG(1, 1, nM(), 0, 0, 0, d) + 4 * oG(2, 2, nM(), 0, 0, 0, d) + oG(3, 3, nV(), 1, 0, 0, d) + 2 * oG(3, 4, nV(), 0, 1, 0, d) + oG(4, 4, nV(), 0, 0, 1, d))

def xr(j: Nat) -> Real:
    return 1 / (4 * xs(j))

def kc(i: Nat, j: Nat) -> Real:
    return sum(xc(r, i) * xc(r, j) for r in range(rG())) * (sqrt(pi / xs(i)) ** 3 * sqrt(pi / xs(j)) ** 3 * sqrt(pi / (xr(i) + xr(j))) ** 3)

def ke(i: Nat, j: Nat) -> Real:
    return xr(i) * xr(j) / (xr(i) + xr(j))

# Two sums of polynomials times exponentials: 0 is the one-body symbol, 1 the positive definite pair potential.
def nJ(w: Nat) -> Nat:
    return nX() + 1 if w == 0 else nX() * nX()

def nD(w: Nat) -> Nat:
    return 13 if w == 0 else 1

@table(2, nX() * nX())
def ex(w: Nat, j: Nat) -> Real:
    return (xs(j) * (1 / 2) / (xs(j) + 1 / 2) + 1 / 2 if j < nX() else real(1)) if w == 0 else ke(j // nX(), j % nX())

@table(2, nX() * nX(), 13)
def cf0(w: Nat, j: Nat, d: Nat) -> Real:
    return (4 * oX(j, d) if j < nX() else o0(d) if j == nX() else real(0)) if w == 0 else kc(j // nX(), j % nX())

@table(9, 2, nX() * nX(), 13)
def cf(o: Nat, w: Nat, j: Nat, d: Nat) -> Real:
    return cf0(w, j, d) if o == 0 else ((d + 1) * cf(o - 1, w, j, d + 1) if d + 1 < nD(w) else real(0)) - ex(w, j) * cf(o - 1, w, j, d)

def ep(o: Nat, w: Nat, t: Real) -> Real:
    return sum(sum(cf(o, w, j, d) * t ** d for d in range(nD(w))) * exp(-ex(w, j) * t) for j in range(nJ(w)))

def crude(o: Nat, w: Nat, a: Real, b: Real) -> Real:
    return sum(sum(abs(cf(o, w, j, d)) * b ** d for d in range(nD(w))) * exp(-ex(w, j) * a) for j in range(nJ(w)))

def nG() -> Nat: ...
def dG() -> Real: ...

def grid(i: Nat) -> Real:
    return dG() * real(i) ** 2

@table(2, nG() // 500 + 1, 9)
def tay(w: Nat, c: Nat, o: Nat) -> Real:
    return (ep(o, w, grid(500 * c) ** 2) if o < 8 else crude(8, w, grid(500 * c) ** 2, grid(500 * c + 500) ** 2)) / factorial(o)

def hi(w: Nat, i: Nat) -> Real:
    c = grid(500 * (i // 500)) ** 2
    a = grid(i) ** 2 - c
    b = grid(i + 1) ** 2 - c
    return sum(max(tay(w, i // 500, o) * a ** o, tay(w, i // 500, o) * b ** o) for o in range(9))

TT = grid(nG()) ** 2
s0 = (1.01 * cut()) ** 2
tiny = 1 / real(10) ** 60
assert 0 < dG() and 0 < TT and all(s0 <= ex(w, j) and nD(w) - 1 <= (ex(w, j) - s0) * TT for w in range(2) for j in range(nJ(w)))
assert TP ** 2 * crude(0, 0, TT, TT) + chem() <= 1 / (2 * bl()) * TT
assert 2 * crude(0, 1, TT, TT) + exp(-(1 / 4) * TT) / tiny <= 2 / sqrt(pi) * (0.01 * cut()) * exp(-s0 * TT)

@table(nG())
def vlo(i: Nat) -> Real:
    return (1 - erf(cut() * grid(i + 1))) / grid(i + 1) - 2 * hi(1, i)

assert all(0 < vlo(i) for i in range(nG()))

@table(nG())
def uhi(i: Nat) -> Real:
    return exp(-(1 / 2) * grid(i) ** 2) / vlo(i)

@table(nG() + 1)
def gt(i: Nat) -> Real:
    return grid(i)

def stepm(i: Nat, n: Nat) -> Real:
    return (gt(i + 1) ** (n + 1) - gt(i) ** (n + 1)) / (real(n) + 1)

def hhi(i: Nat) -> Real:
    return max(TP ** 2 * hi(0, i) - 1 / (2 * bl()) * grid(i) ** 2 + chem(), real(0))

sea = 4 * pi * sum(hhi(i) * stepm(i, 2) for i in range(nG()))
cst = sum(g0(r) ** 2 for r in range(rG())) + 2 * TP * sum(ZS(1, i, j) * mom(i + j, 0) for i in range(7) for j in range(7))
kint = sum(kc(i, j) * sqrt(pi / ke(i, j)) ** 3 for i in range(nX()) for j in range(nX()))
lower = show((chem() - (cst + 2 * sea / TP) * (6.448 / bl()) ** 3 - ep(0, 1, 0) - cut() / sqrt(pi) - 1 / (6.448 / bl()) ** 3 * (pi / cut() ** 2 - 2 * kint) / 2) / bl())
assert 0 <= cst + 2 * sea / TP

@table(61)
def Ir(d: Nat) -> Real:
    return sum(uhi(i) * stepm(i, 2 * d + 2) for i in range(nG())) / (sqrt(pi) / 2 * M1(2 * d + 2)) + tiny * real(2) ** (2 * d + 3)

#CUT
@table(13, 169, 25, 13)
def HC(m: Nat, q: Nat, a: Nat, b: Nat) -> Real:
    return ch(qi(q), a) * M1(qi(q) - a) * (ch(qj(q), b) * factorial(qj(q) + m) / factorial(b + m))

def HG(m: Nat, a: Nat, b: Nat, c: Nat, d: Nat) -> Real:
    return (-1) ** (a + m) * (-1 / 4) ** ((a + c) // 2 + (b + d + m)) * (Ir((a + c) // 2 + (b + d + m)) * (ZZ * M1(a + c) * factorial(b + d + m)))

@table(13, 169, 25, 13)
def H1(m: Nat, q: Nat, a: Nat, b: Nat) -> Real:
    return sum(HC(m, q, c, d) * HG(m, a, b, c, d) for c in range(qi(q) + 1) for d in range(qj(q) + 1))

@table(13, 169, 169)
def H2(m: Nat, p: Nat, q: Nat) -> Real:
    return ZZ ** 2 * sum(HC(m, p, a, b) * H1(m, q, a, b) for a in range(qi(p) + 1) for b in range(qj(p) + 1))

@table(13, 169, 169)
def H3(m: Nat, p: Nat, r: Nat) -> Real:
    return sum(RR(m, r, q) * H2(m, p, q) for q in range(nQ(m)))

assert all(psd(nQ(m), lambda r, s: (real(1) if r == s else real(0)) - sum(RR(m, r, p) * H3(m, p, s) for p in range(nQ(m)))) for m in range(13))

@table(13, 169, 169)
def WB(m: Nat, p: Nat, q: Nat) -> Real:
    return sum(RR(m, r, p) * RR(m, r, q) for r in range(nQ(m)))

def nK() -> Nat: ...
def kg(i: Nat) -> Real: ...

def kb(i: Nat) -> Real:
    return kg(i + 1) if i < nK() else real(1)

def kw(i: Nat) -> Real:
    return real(1) if i < nK() else real(0)

@table(nK() + 1, 25, 25)
def bern(i: Nat, j: Nat, D: Nat) -> Real:
    return sum(kb(i) ** s * kg(i) ** (D - s) * ch(D, s) * (kw(i) ** t * ch(24 - D, t)) if s + t == j else real(0) for s in range(D + 1) for t in range(24 - D + 1))

@table(nK() + 1, 25)
def bexp(i: Nat, j: Nat) -> Real:
    return exp(2 * kg(i) ** 2) / (2 * TP ** 2) * sum(real(2) ** s * (-(2 * kg(i) ** 2)) ** (n - s) * ch(n, s) / factorial(n) * bern(i, j, 2 * s) for n in range(13) for s in range(n + 1))

assert kg(0) == 0 and all(0 <= kg(i) for i in range(nK() + 1))
assert all(psd(nQ(m), lambda p, q: bexp(i, j) * WB(m, p, q) - sum(AM(m, p, q, D) * bern(i, j, D) for D in range(25 - (qi(p) + 2 * qj(p) + qi(q) + 2 * qj(q) + 2 * m)))) for i in range(nK() + 1) for j in range(25) for m in range(13))
assert -0.089306 < lower
assert all(iL(i) + iN(i) <= nI() and all((iL(i) <= l and l < iL(i) + iN(i)) or (dA(i) + dA(l)) % 2 == 1 for l in range(nI())) for i in range(nI()))

# ======== Upper bound: a phase-correlated state of orbitals on a rock-salt lattice ========
def nO() -> Nat: ...
def nH() -> Nat: ...
def nB() -> Nat: ...
def nC() -> Nat: ...
def pn() -> Nat: ...
def qn() -> Nat: ...
def pa(i: Nat, j: Nat) -> Nat: ...
def gp(i: Nat, j: Nat) -> Nat: ...
def gs(i: Nat, j: Nat) -> Nat: ...
def nf(i: Nat, j: Nat, k: Nat) -> Nat: ...
def cl(i: Nat, j: Nat, k: Nat) -> Nat: ...
def rp(i: Nat, j: Nat) -> Nat: ...
def nF(i: Nat) -> Nat: ...
def fi(i: Nat, j: Nat) -> Nat: ...
def sx(i: Nat) -> Nat: ...
def nN() -> Nat: ...
def nb(i: Nat, j: Nat) -> Nat: ...
def nx(i: Nat, j: Nat, k: Nat) -> Nat: ...
def nz(i: Nat, j: Nat, k: Nat) -> Nat: ...
def nP() -> Nat: ...
def zl(i: Nat, j: Nat) -> Nat: ...
def zu(i: Nat, j: Nat) -> Nat: ...
def al() -> Real: ...
def wc(i: Nat, j: Nat, k: Nat, l: Nat) -> Real: ...
def Ur(i: Nat, j: Nat) -> Real: ...
def Ui(i: Nat, j: Nat) -> Real: ...
def f0(i: Nat) -> Real: ...
def th(i: Nat, j: Nat, k: Nat, l: Nat, m: Nat) -> Real: ...
def ML(i: Nat, j: Nat, k: Nat) -> Real: ...
def win(i: Nat) -> Real: ...
def kU() -> Real: ...

nW = 2 * nH() + 1
assert 0 < al() and al() <= 2 and 0 < pn() and 0 < qn() and nH() < 2 * nB() and nC() <= 6 * 6 and 1 <= al()
assert all(wc(a, x, y, z) == 0 or 2 * (x + y + z) + pa(a, 0) + pa(a, 1) + pa(a, 2) <= nH() for a in range(nO()) for x in range(nB()) for y in range(nB()) for z in range(nB()))
assert all(th(4 - x, 4 - y, 4 - z, t, s) == th(x, y, z, s, t) and th(2, 2, 2, s, t) == 0 and (nf(x, y, z) != 0 or th(x, y, z, s, t) == 0) for s in range(nO()) for t in range(nO()) for x in range(5) for y in range(5) for z in range(5))
assert all(gp(0, a) < nO() and gp(0, gp(0, a)) == a and gs(0, a) < nO() and gs(0, gs(0, a)) == a and f0(gs(0, a)) == f0(a) and all(Ur(gp(0, a), gs(0, s)) == Ur(a, s) and Ui(gp(0, a), gs(0, s)) == Ui(a, s) and all(th(y, x, z, gs(0, a), gs(0, s)) == th(x, y, z, a, s) for x in range(5) for y in range(5) for z in range(5)) for s in range(nO())) and pa(gp(0, a), 0) == pa(a, 1) and pa(gp(0, a), 1) == pa(a, 0) and pa(gp(0, a), 2) == pa(a, 2) and all(wc(gp(0, a), x, y, z) == wc(a, y, x, z) for x in range(nB()) for y in range(nB()) for z in range(nB())) for a in range(nO()))
assert all(gp(1, a) < nO() and gp(1, gp(1, a)) == a and gs(1, a) < nO() and gs(1, gs(1, a)) == a and f0(gs(1, a)) == f0(a) and all(Ur(gp(1, a), gs(1, s)) == Ur(a, s) and Ui(gp(1, a), gs(1, s)) == Ui(a, s) and all(th(x, z, y, gs(1, a), gs(1, s)) == th(x, y, z, a, s) for x in range(5) for y in range(5) for z in range(5)) for s in range(nO())) and pa(gp(1, a), 0) == pa(a, 0) and pa(gp(1, a), 1) == pa(a, 2) and pa(gp(1, a), 2) == pa(a, 1) and all(wc(gp(1, a), x, y, z) == wc(a, x, z, y) for x in range(nB()) for y in range(nB()) for z in range(nB())) for a in range(nO()))
assert all(gp(2, a) < nO() and gp(2, gp(2, a)) == a and gs(2, a) < nO() and gs(2, gs(2, a)) == a and f0(gs(2, a)) == f0(a) and all(Ur(gp(2, a), gs(2, s)) == (-1) ** pa(a, 0) * Ur(a, s) and Ui(gp(2, a), gs(2, s)) == (-1) ** pa(a, 0) * Ui(a, s) and all(th(4 - x, y, z, gs(2, a), gs(2, s)) == th(x, y, z, a, s) for x in range(5) for y in range(5) for z in range(5)) for s in range(nO())) and pa(gp(2, a), 0) == pa(a, 0) and pa(gp(2, a), 1) == pa(a, 1) and pa(gp(2, a), 2) == pa(a, 2) and all(wc(gp(2, a), x, y, z) == wc(a, x, y, z) for x in range(nB()) for y in range(nB()) for z in range(nB())) for a in range(nO()))

def nr(x: Nat, y: Nat, z: Nat, u: Nat, v: Nat, w: Nat) -> Nat:
    return nf(x - u, y - v, z - w) if u <= x and v <= y and w <= z and x < u + 5 and y < v + 5 and z < w + 5 else 0

assert nf(2, 2, 2) != 0 and all(cl(y, x, z) == cl(x, y, z) and cl(x, z, y) == cl(x, y, z) and (x < y or y < z or (cl(x, y, z) < nC() and rp(cl(x, y, z), 0) == x and rp(cl(x, y, z), 1) == y and rp(cl(x, y, z), 2) == z) or (nC() <= cl(x, y, z) and sum(nf(u, v, w) * nr(u, v, w, x, y, z) for u in range(5) for v in range(5) for w in range(5)) == 0)) for x in range(5) for y in range(5) for z in range(5))
assert 0 < nC() and all(rp(0, k) == 0 for k in range(3)) and all(fi(c, f) < nO() * nO() for c in range(nC()) for f in range(nF(c)))
assert all(sx(u) < nF(0) and (fi(0, sx(u)) == u or (fi(0, sx(u)) // nO() == u % nO() and fi(0, sx(u)) % nO() == u // nO())) for u in range(nO() * nO()))
assert all(nb(nx(x, y, z), 0) == x and nb(nx(x, y, z), 1) == y and nb(nx(x, y, z), 2) == z for x in range(nW) for y in range(nW - x) for z in range(nW - x - y))

# Reduced density matrices of one and two sites.
fn = sum(f0(s) ** 2 for s in range(nO()))
assert 0 < fn

@table(nO())
def ff(s: Nat) -> Real:
    return f0(s) / sqrt(fn)

def cs(p: Nat, t: Real) -> Real:
    return cos(t) if p == 0 else sin(t)

def cmul(p: Nat, a: Real, b: Real, c: Real, d: Real) -> Real:
    return a * c - b * d if p == 0 else a * d + b * c

def pol(p: Nat, a: Real, b: Real) -> Real:
    r = sqrt(a * a + b * b)
    return r if p == 0 else arcsin(b / r) if 0 <= a else arcsin(-b / r) + pi if 0 <= b else arcsin(-b / r) - pi

@table(2, 5, 5, 5, nO(), nO(), nO())
def E1(p: Nat, x: Nat, y: Nat, z: Nat, s: Nat, t: Nat, w: Nat) -> Real:
    return ff(w) * cs(p, th(x, y, z, t, w) - th(x, y, z, s, w))

@table(2, 5, 5, 5, nO(), nO())
def E2(p: Nat, x: Nat, y: Nat, z: Nat, s: Nat, t: Nat) -> Real:
    return pol(p, sum(E1(0, x, y, z, s, t, w) * ff(w) for w in range(nO())), sum(E1(1, x, y, z, s, t, w) * ff(w) for w in range(nO())))

def E3(p: Nat, x: Nat, y: Nat, z: Nat, s: Nat, t: Nat, a: Nat, b: Nat, c: Nat, u: Nat, v: Nat) -> Real:
    return sum(cmul(p, E1(0, x, y, z, s, t, w), E1(1, x, y, z, s, t, w), E1(0, a, b, c, u, v, w), E1(1, a, b, c, u, v, w)) for w in range(nO()))

def E4(p: Nat, x: Nat, y: Nat, z: Nat, a: Nat, b: Nat, c: Nat, s: Nat, t: Nat, u: Nat, v: Nat) -> Real:
    return real(1 - p) if (x == 2 and y == 2 and z == 2) or (x == a + 2 and y == b + 2 and z == c + 2) else (real(1 - p) if nr(x, y, z, a, b, c) == 0 else E2(p, x - a, y - b, z - c, u, v)) if nr(x, y, z, 0, 0, 0) == 0 else E2(p, x, y, z, s, t) if nr(x, y, z, a, b, c) == 0 else pol(p, E3(0, x, y, z, s, t, x - a, y - b, z - c, u, v), E3(1, x, y, z, s, t, x - a, y - b, z - c, u, v))

def E5(a: Nat, b: Nat, c: Nat, s: Nat, t: Nat) -> Real:
    return real(0) if nr(a + 2, b + 2, c + 2, 0, 0, 0) == 0 else th(a + 2, b + 2, c + 2, s, t)

@table(nC(), nO(), nO(), nO(), nO())
def Rm(c: Nat, s: Nat, t: Nat, u: Nat, v: Nat) -> Real:
    return ff(s) * ff(t) * (ff(u) * ff(v)) * prod(E4(0, x, y, z, rp(c, 0), rp(c, 1), rp(c, 2), s, t, u, v) for x in range(rp(c, 0) + 5) for y in range(rp(c, 1) + 5) for z in range(rp(c, 2) + 5))

@table(nC(), nO(), nO(), nO(), nO())
def Ra(c: Nat, s: Nat, t: Nat, u: Nat, v: Nat) -> Real:
    return E5(rp(c, 0), rp(c, 1), rp(c, 2), t, v) - E5(rp(c, 0), rp(c, 1), rp(c, 2), s, u) + sum(E4(1, x, y, z, rp(c, 0), rp(c, 1), rp(c, 2), s, t, u, v) for x in range(rp(c, 0) + 5) for y in range(rp(c, 1) + 5) for z in range(rp(c, 2) + 5))

@table(nC(), 2, nO(), nO(), nO(), nO())
def R0(c: Nat, p: Nat, s: Nat, t: Nat, u: Nat, v: Nat) -> Real:
    return Rm(c, s, t, u, v) * cs(p, Ra(c, s, t, u, v))

@table(nC(), 2, nO(), nO(), nO(), nO())
def R1(c: Nat, p: Nat, t: Nat, u: Nat, v: Nat, a: Nat) -> Real:
    return sum(cmul(p, R0(c, 0, s, t, u, v), R0(c, 1, s, t, u, v), Ur(a, s), -Ui(a, s)) for s in range(nO()))

@table(nC(), 2, nO(), nO(), nO(), nO())
def R2(c: Nat, p: Nat, t: Nat, u: Nat, v: Nat, a: Nat) -> Real:
    return sum(cmul(p, R1(c, 0, s, t, u, v), R1(c, 1, s, t, u, v), Ur(a, s), Ui(a, s)) for s in range(nO()))

@table(nC(), 2, nO(), nO(), nO(), nO())
def R3(c: Nat, p: Nat, t: Nat, u: Nat, v: Nat, a: Nat) -> Real:
    return sum(cmul(p, R2(c, 0, s, t, u, v), R2(c, 1, s, t, u, v), Ur(a, s), -Ui(a, s)) for s in range(nO()))

@table(nC(), 2, nO(), nO(), nO(), nO())
def R4(c: Nat, p: Nat, t: Nat, u: Nat, v: Nat, a: Nat) -> Real:
    return sum(cmul(p, R3(c, 0, s, t, u, v), R3(c, 1, s, t, u, v), Ur(a, s), Ui(a, s)) for s in range(nO()))

@table(2, nO(), nO())
def G0(p: Nat, s: Nat, t: Nat) -> Real:
    return ff(s) * ff(t) * prod(E2(0, x, y, z, s, t) for x in range(5) for y in range(5) for z in range(5)) * cs(p, sum(E2(1, x, y, z, s, t) for x in range(5) for y in range(5) for z in range(5)))

def Gh(p: Nat, t: Nat, a: Nat) -> Real:
    return sum(cmul(p, G0(0, s, t), G0(1, s, t), Ur(a, s), -Ui(a, s)) for s in range(nO()))

@table(nO(), nO())
def Gam(a: Nat, b: Nat) -> Real:
    return sum(cmul(0, Gh(0, s, a), Gh(1, s, a), Ur(b, s), Ui(b, s)) for s in range(nO()))

@table(nC())
def mult(c: Nat) -> Real:
    return sum(real(1) if cl(x - 4 + (4 - x), y - 4 + (4 - y), z - 4 + (4 - z)) == c else real(0) for x in range(9) for y in range(9) for z in range(9))

def rs(c: Nat) -> Nat:
    return rp(c, 0) + rp(c, 1) + rp(c, 2)

def Rc(c: Nat, s: Nat, t: Nat, u: Nat, v: Nat) -> Real:
    return (real(0) if rs(c) == 0 else R4(c, 0, s, t, u, v)) - Gam(s, t) * Gam(u, v)

@table(nC(), nF(0), nF(0))
def MD(c: Nat, x: Nat, y: Nat) -> Real:
    return sum(sum(mult(c) * Rc(c, u // nO(), u % nO(), v // nO(), v % nO()) if sx(v) == y else real(0) for v in range(nO() * nO())) if sx(u) == x else real(0) for u in range(nO() * nO()))

assert all(rs(c) == 0 or rs(c) % 2 == 1 or psd(nO() * nO(), lambda u, v: R4(c, 0, u // nO(), v // nO(), v % nO(), u % nO()) - sum(sum(ML(c, x, y) if fi(c, y) == v else real(0) for y in range(nF(c))) if fi(c, x) == u else real(0) for x in range(nF(c)))) for c in range(nC()))

# Fourier transforms of products of orbitals, and Coulomb integrals by exact cubature.
@table(23)
def dsp(r: Nat) -> Real:
    return al() * (real(r) - 11)

@table(23, 2 * nB() + 1, 2 * nB() + 1, 2 * nH() + 2)
def T1(r: Nat, a: Nat, b: Nat, c: Nat) -> Real:
    return sqrt(pi) * exp(-(1 / 4) * dsp(r) ** 2) * sum((dsp(r) / 2) ** (a - i) * ch(a, i) * ((-dsp(r) / 2) ** (b - j) * ch(b, j)) * (ch(i + j, c) * M1(i + j - c) / real(2) ** c) if c <= i + j else real(0) for i in range(a + 1) for j in range(b + 1))

@table(5, 2 * nW + 1, 2 * nW + 1)
def hb(r: Nat, n: Nat, j: Nat) -> Real:
    return ch(n, j) * M1(j) * (-2) ** (j // 2) * (-(al() * r)) ** (n - j)

@table(nW, nH() + 1)
def pw(b: Nat, e: Nat) -> Real:
    return real(b) ** e

@table(8)
def sg8(p: Nat) -> Real:
    return (-1) ** (p // 4 + p // 2 % 2 + p % 2)

def MM(J: Nat, c: Nat, f: Nat, g: Nat) -> Real:
    return MD(c, f, g) if J == 0 else ML(J, f, g)

def env(n: Nat, t: Real) -> Real:
    return sqrt(factorial(n) / (2 * t) ** n)

def job(J: Nat, N: Nat) -> Real:
    @table(nF(J), 2 * nH() + 2, nB(), nB(), nB())
    def X1(f: Nat, x: Nat, j: Nat, k: Nat, l: Nat) -> Real:
        return sum(wc(fi(J, f) // nO(), i, j, k) * T1(rp(J, 0) + 11, 2 * i + pa(fi(J, f) // nO(), 0), 2 * l + pa(fi(J, f) % nO(), 0), x) for i in range(nB() - j - k))
    @table(nF(J), 2 * nH() + 2, nB(), nB(), nB(), nB())
    def X2(f: Nat, x: Nat, j: Nat, k: Nat, m: Nat, n: Nat) -> Real:
        return sum(X1(f, x, j, k, l) * wc(fi(J, f) % nO(), l, m, n) for l in range(nB() - m - n)) if 1 * x + 2 * (j + k + m + n) <= 2 * nH() else real(0)
    @table(nF(J), 2 * nH() + 2, 2 * nH() + 2, nB(), nB())
    def X3(f: Nat, x: Nat, y: Nat, k: Nat, n: Nat) -> Real:
        return sum(X2(f, x, j, k, m, n) * T1(rp(J, 1) + 11, 2 * j + pa(fi(J, f) // nO(), 1), 2 * m + pa(fi(J, f) % nO(), 1), y) for m in range(nB() - n) for j in range(min(nB() - k, (2 * nH() + 2 - 1 * x) // 2 - k - m - n))) if 1 * x + 1 * y + 2 * (k + n) <= 2 * nH() else real(0)
    @table(nF(J), 2 * nH() + 2, 2 * nH() + 2, 2 * nH() + 2)
    def X4(f: Nat, x: Nat, y: Nat, z: Nat) -> Real:
        return sum(X3(f, x, y, k, n) * T1(rp(J, 2) + 11, 2 * k + pa(fi(J, f) // nO(), 2), 2 * n + pa(fi(J, f) % nO(), 2), z) for n in range(nB()) for k in range(min(nB(), (2 * nH() + 2 - 1 * x - 1 * y) // 2 - n))) if 1 * x + 1 * y + 1 * z <= 2 * nH() else real(0)
    @table(nF(J), 8)
    def on(f: Nat, p: Nat) -> Nat:
        return 0 if nz(J, f, p) == 0 and sum(abs(X4(f, 2 * x + p // 4, 2 * y + p // 2 % 2, 2 * z + p % 2)) for x in range(nH() + 1) for y in range(nH() + 1) for z in range(nH() + 1)) == 0 else 1
    @table(nF(J), 8, nH() + 1, nH() + 1, nW)
    def V1(f: Nat, p: Nat, x: Nat, y: Nat, w: Nat) -> Real:
        return real(0) if on(f, p) == 0 else sum(X4(f, 2 * x + p // 4, 2 * y + p // 2 % 2, 2 * z + p % 2) * pw(w, z) for z in range(nH() + 1 - x - y))
    @table(nF(J), 8, nH() + 1, nW, nW)
    def V2(f: Nat, p: Nat, x: Nat, v: Nat, w: Nat) -> Real:
        return real(0) if on(f, p) == 0 or nW <= v + w else sum(V1(f, p, x, y, w) * pw(v, y) for y in range(nH() + 1 - x))
    @table(nN(), 8, nF(J))
    def V3(n: Nat, p: Nat, f: Nat) -> Real:
        return real(0) if on(f, p) == 0 else sum(V2(f, p, x, nb(n, 1), nb(n, 2)) * pw(nb(n, 0), x) for x in range(nH() + 1))
    @table(8)
    def lo(q: Nat) -> Nat:
        return zl(J, q) if sum(on(f, q) for f in range(zl(J, q))) == 0 else 0
    @table(8)
    def up(q: Nat) -> Nat:
        return zu(J, q) if sum(on(nF(J) - 1 - f, q) for f in range(zu(J, q))) == 0 else 0
    def one(c: Nat) -> Real:
        @table(2 * nW + 5)
        def B0(s: Nat) -> Real:
            return boys(s, al() ** 2 * (rp(c, 0) ** 2 + rp(c, 1) ** 2 + rp(c, 2) ** 2) / 2)
        @table(2 * nW + 1, 2 * nW + 5)
        def B1(z: Nat, s: Nat) -> Real:
            return sum(hb(rp(c, 2), z, j) * B0(s + (j // 2 + (z - j))) for j in range(z + 1)) if z + s < 2 * nW + 5 else real(0)
        @table(2 * nW + 1, 2 * nW + 1, 2 * nW + 1)
        def B2(y: Nat, z: Nat, s: Nat) -> Real:
            return sum(hb(rp(c, 1), y, j) * B1(z, s + (j // 2 + (y - j))) for j in range(y + 1)) if y + z + s < 2 * nW + 5 else real(0)
        @table(2 * nW + 1, 2 * nW + 1, 2 * nW + 1)
        def B3(x: Nat, y: Nat, z: Nat) -> Real:
            return sum(hb(rp(c, 0), x, j) * B2(y, z, j // 2 + (x - j)) for j in range(x + 1)) if x + y + z < 2 * nW + 5 else real(0)
        def P0(p: Nat, x: Nat, y: Nat, z: Nat) -> Real:
            return B3(2 * x + p // 9, 2 * y + p // 3 % 3, 2 * z + p % 3)
        @table(27, nW, nW, nW)
        def P1(p: Nat, u: Nat, v: Nat, y: Nat) -> Real:
            return sum(NS(y, x) * P0(p, x, u, v) for x in range(nW - u - v)) if u + v + y < nW else real(0)
        @table(27, nW, nW, nW)
        def P2(p: Nat, u: Nat, v: Nat, y: Nat) -> Real:
            return sum(NS(y, x) * P1(p, x, u, v) for x in range(nW - u - v)) if u + v + y < nW else real(0)
        @table(27, nW, nW, nW)
        def P3(p: Nat, u: Nat, v: Nat, y: Nat) -> Real:
            return sum(NS(y, x) * P2(p, x, u, v) for x in range(nW - u - v)) if u + v + y < nW else real(0)
        @table(27, nW, nW, nW)
        def P4(p: Nat, u: Nat, v: Nat, y: Nat) -> Real:
            return sum(ND(x, y) * P3(p, x, u, v) for x in range(nW - u - v)) if u + v + y < nW else real(0)
        @table(27, nW, nW, nW)
        def P5(p: Nat, u: Nat, v: Nat, y: Nat) -> Real:
            return sum(ND(x, y) * P4(p, x, u, v) for x in range(nW - u - v)) if u + v + y < nW else real(0)
        @table(27, nW, nW, nW)
        def P6(p: Nat, u: Nat, v: Nat, y: Nat) -> Real:
            return sum(ND(x, y) * P5(p, x, u, v) for x in range(nW - u - v)) if u + v + y < nW else real(0)
        def node(x: Nat, y: Nat, z: Nat) -> Real:
            n = nx(x, y, z)
            return sum(sum(real(0) if on(f, p) == 0 else sg8(p) * V3(n, p, f) * P6(9 * (p // 4 + q // 4) + 3 * (p // 2 % 2 + q // 2 % 2) + (p % 2 + q % 2), x, y, z) for p in range(8)) * sum(MM(J, c, f, lo(q) + g) * V3(n, q, lo(q) + g) for g in range(nF(J) - lo(q) - up(q))) for f in range(nF(J)) for q in range(8))
        return sqrt(2 * pi) ** 3 / (2 * pi ** 2) * sum(node(x, y, z) for x in range(nW) for y in range(nW - x) for z in range(nW - x - y))
    return sum(one(c) for c in range(N))

pairs = show(job(0, nC())) - sum(mult(6 * i + j) * show(job(6 * i + j, 1)) if 6 * i + j < nC() and rs(6 * i + j) != 0 and rs(6 * i + j) % 2 == 0 and nF(6 * i + j) != 0 else real(0) for i in range(6) for j in range(6))

# The Hartree energy of the periodic density.
@table(nF(0))
def GD(f: Nat) -> Real:
    return sum(Gam(u // nO(), u % nO()) if sx(u) == f else real(0) for u in range(nO() * nO()))

@table(9, 2 * nH() + 2)
def Gp(n: Nat, e: Nat) -> Real:
    return (2 * pi / al() * (real(n) - 4)) ** e

@table(2, 6 * nH() + 6)
def Ip(p: Nat, n: Nat) -> Real:
    return cs(p, n * (-pi / 2))

def hartree() -> Real:
    @table(nF(0), 2 * nH() + 2, nB(), nB(), nB())
    def X1(f: Nat, x: Nat, j: Nat, k: Nat, l: Nat) -> Real:
        return sum(wc(fi(0, f) // nO(), i, j, k) * T1(rp(0, 0) + 11, 2 * i + pa(fi(0, f) // nO(), 0), 2 * l + pa(fi(0, f) % nO(), 0), x) for i in range(nB() - j - k))
    @table(nF(0), 2 * nH() + 2, nB(), nB(), nB(), nB())
    def X2(f: Nat, x: Nat, j: Nat, k: Nat, m: Nat, n: Nat) -> Real:
        return sum(X1(f, x, j, k, l) * wc(fi(0, f) % nO(), l, m, n) for l in range(nB() - m - n)) if 1 * x + 2 * (j + k + m + n) <= 2 * nH() else real(0)
    @table(nF(0), 2 * nH() + 2, 2 * nH() + 2, nB(), nB())
    def X3(f: Nat, x: Nat, y: Nat, k: Nat, n: Nat) -> Real:
        return sum(X2(f, x, j, k, m, n) * T1(rp(0, 1) + 11, 2 * j + pa(fi(0, f) // nO(), 1), 2 * m + pa(fi(0, f) % nO(), 1), y) for m in range(nB() - n) for j in range(min(nB() - k, (2 * nH() + 2 - 1 * x) // 2 - k - m - n))) if 1 * x + 1 * y + 2 * (k + n) <= 2 * nH() else real(0)
    @table(nF(0), 2 * nH() + 2, 2 * nH() + 2, 2 * nH() + 2)
    def X4(f: Nat, x: Nat, y: Nat, z: Nat) -> Real:
        return sum(X3(f, x, y, k, n) * T1(rp(0, 2) + 11, 2 * k + pa(fi(0, f) // nO(), 2), 2 * n + pa(fi(0, f) % nO(), 2), z) for n in range(nB()) for k in range(min(nB(), (2 * nH() + 2 - 1 * x - 1 * y) // 2 - n))) if 1 * x + 1 * y + 1 * z <= 2 * nH() else real(0)
    @table(2 * nH() + 2, 2 * nH() + 2, 2 * nH() + 2)
    def rc(x: Nat, y: Nat, z: Nat) -> Real:
        return sum(GD(f) * X4(f, x, y, z) for f in range(nF(0)))
    return sum(sum(sum(Gp(u, x) * sum(Gp(v, y) * sum(Gp(w, z) * (rc(x, y, z) * Ip(p, x + y + z)) for z in range(2 * nH() + 2)) for y in range(2 * nH() + 2)) for x in range(2 * nH() + 2)) ** 2 for p in range(2)) * exp(-(1 / 4) * (Gp(u, 2) + Gp(v, 2) + Gp(w, 2))) ** 2 / (Gp(u, 2) + Gp(v, 2) + Gp(w, 2)) if u != 4 or v != 4 or w != 4 else real(0) for u in range(9) for v in range(9) for w in range(9)) + sum(abs(rc(x, y, z)) * (env(x, 1 / 8) * env(y, 1 / 8) * env(z, 1 / 8)) for x in range(2 * nH() + 2) for y in range(2 * nH() + 2) for z in range(2 * nH() + 2)) ** 2 * (40000 * exp(-((2 * pi / al()) ** 2 / 4 - 1 / 16) * 25))

@table(2 * nB(), 2 * nB())
def K1(a: Nat, b: Nat) -> Real:
    return a * b * T1(11, a - 1, b - 1, 0) - a * T1(11, a - 1, b + 1, 0) - b * T1(11, a + 1, b - 1, 0) + T1(11, a + 1, b + 1, 0)

def K3(x: Nat, y: Nat, z: Nat, u: Nat, v: Nat, w: Nat) -> Real:
    return K1(x, u) * T1(11, y, v, 0) * T1(11, z, w, 0) + T1(11, x, u, 0) * K1(y, v) * T1(11, z, w, 0) + T1(11, x, u, 0) * T1(11, y, v, 0) * K1(z, w)

kin = show(sum(Gam(a, b) * sum(real(0) if wc(a, x, y, z) == 0 else wc(a, x, y, z) * sum(real(0) if wc(b, u, v, w) == 0 else wc(b, u, v, w) * K3(2 * x + pa(a, 0), 2 * y + pa(a, 1), 2 * z + pa(a, 2), 2 * u + pa(b, 0), 2 * v + pa(b, 1), 2 * w + pa(b, 2)) for u in range(nB()) for v in range(nB()) for w in range(nB())) for x in range(nB()) for y in range(nB()) for z in range(nB())) for a in range(nO()) for b in range(nO())))

# The orbitals of one spin have a Gram matrix of norm at most 1.
@table(nO() * nO(), 23, nB(), nB(), nB())
def Ov1(f: Nat, x: Nat, j: Nat, k: Nat, l: Nat) -> Real:
    return sum(wc(f // nO(), i, j, k) * T1(x, 2 * i + pa(f // nO(), 0), 2 * l + pa(f % nO(), 0), 0) for i in range(nB() - j - k))
@table(nO() * nO(), 23, nB(), nB(), nB(), nB())
def Ov2(f: Nat, x: Nat, j: Nat, k: Nat, m: Nat, n: Nat) -> Real:
    return sum(Ov1(f, x, j, k, l) * wc(f % nO(), l, m, n) for l in range(nB() - m - n)) if 0 * x + 2 * (j + k + m + n) <= 2 * nH() else real(0)
@table(nO() * nO(), 23, 23, nB(), nB())
def Ov3(f: Nat, x: Nat, y: Nat, k: Nat, n: Nat) -> Real:
    return sum(Ov2(f, x, j, k, m, n) * T1(y, 2 * j + pa(f // nO(), 1), 2 * m + pa(f % nO(), 1), 0) for m in range(nB() - n) for j in range(min(nB() - k, (2 * nH() + 2 - 0 * x) // 2 - k - m - n))) if 0 * x + 0 * y + 2 * (k + n) <= 2 * nH() else real(0)
@table(nO() * nO(), 23, 23, 23)
def Ov4(f: Nat, x: Nat, y: Nat, z: Nat) -> Real:
    return sum(Ov3(f, x, y, k, n) * T1(z, 2 * k + pa(f // nO(), 2), 2 * n + pa(f % nO(), 2), 0) for n in range(nB()) for k in range(min(nB(), (2 * nH() + 2 - 0 * x - 0 * y) // 2 - n))) if 0 * x + 0 * y + 0 * z <= 2 * nH() else real(0)

@table(nO())
def big0(a: Nat) -> Real:
    return sum(abs(wc(a, x, y, z)) * (env(2 * x + pa(a, 0), 1 / 8) * env(2 * y + pa(a, 1), 1 / 8) * env(2 * z + pa(a, 2), 1 / 8)) for x in range(nB()) for y in range(nB()) for z in range(nB()))

@table(23)
def bw(x: Nat) -> Real:
    return sum(win(u) * win(v) if u + x == v + 11 else real(0) for u in range(2 * nP() - 11) for v in range(2 * nP() - 11))

@table(2, 2, nP(), 23)
def trg(p: Nat, q: Nat, m: Nat, x: Nat) -> Real:
    return cos((m + 1 / 2) * pi / nP() * (real(x) - 11) - (real(q) - p) * (pi / 2)) / bw(x)

@table(nP(), nO(), nO(), 23, 23)
def C1(m: Nat, a: Nat, b: Nat, x: Nat, y: Nat) -> Real:
    return sum(trg(pa(a, 2), pa(b, 2), m, z) * ((real(1) if (x == 11 and y == 11 and z == 11) and a == b else real(0)) - (Ov4(nO() * a + b, x, y, z) if (x + y + z) % 2 == 1 else real(0))) for z in range(23))

@table(nP(), nP(), nO(), nO(), 23)
def C2(l: Nat, m: Nat, a: Nat, b: Nat, x: Nat) -> Real:
    return sum(trg(pa(a, 1), pa(b, 1), l, y) * C1(m, a, b, x, y) for y in range(23))

assert 11 < nP() and all(0 < bw(x) and bw(22 - x) == bw(x) for x in range(23))
assert all(psd(nO(), lambda a, b: sum(trg(pa(a, 0), pa(b, 0), k, x) * C2(l, m, a, b, x) for x in range(23))) for k in range(nP()) for l in range(nP()) for m in range(nP()))
kS = show(1 + sum(big0(a) ** 2 for a in range(nO())) * sqrt(pi / (3 / 4)) ** 3 * (40000 * exp(-(3 / 16 * al() ** 2 - 1 / 16) * 144)))

def UM(i: Nat, j: Nat) -> Real:
    return Ur(i // 2, j // 2) if i % 2 == j % 2 else -Ui(i // 2, j // 2) if i % 2 == 0 else Ui(i // 2, j // 2)

assert psd(nO() * 2, lambda i, j: (kU() if i == j else real(0)) - sum(UM(a, i) * UM(a, j) for a in range(nO() * 2)))
Q0 = show(sum(Gam(a, b) * Ov4(nO() * a + b, 11, 11, 11) for a in range(nO()) for b in range(nO())))
lam = (pn() / qn()) ** 3 / Q0
bu = 6.448 * pn() / (qn() * al())
assert 0 < Q0 and 0 <= kS and lam * (kS * kU()) <= 1
upper = show((lam * kin / (2 * bu ** 2) + lam ** 2 / (2 * bu) * (pairs + 4 * pi / al() ** 3 * show(hartree()))) / (pn() / qn()) ** 3)
assert upper < -0.054129
```

The certificate's arrays, by value or by size: bl = 2.9; cut = 0.11599962879999999; chem = 1.180490639356186; nT = 924; nM = 84; nV = 56; nA = 28; nI = 462; eT: 924 × 6; eM: 84 × 3; eA: 28 × 2; iA: 462; iM: 462; vI: 3 × 924; sw: 84; rG = 112; rT = 938; nX = 16; gc: 5 × 112 × 84; g0: 112; xc: 112 × 16; xs: 16; tc: 938 × 924; lc: 2 × 938 × 7; nQ = [169, 144, 121, 100, 81, 64, 49, 36, 25, 16, 9, 4, 1]; qi: 169; qj: 169; qx: 25 × 13; RR: 13 × 169 × 169; nG = 1600000; dG = 2.9103830456733704e-11; nK = 9; kg = [0.0, 0.3349609375, 0.669921875, 0.9375, 1.205078125, 1.5400390625, 1.875, 2.2099609375, 2.62890625, 4.62890625]; iL: 462; iN: 462; nO = 14; nH = 20; nB = 11; nC = 16; pn = 99931976; qn = 100000000; pa: 14 × 3; gp: 3 × 14; gs: 3 × 14; nf: 5 × 5 × 5; cl: 5 × 5 × 5; rp: 16 × 3; nF = [105, 0, 168, 0, 10, 0, 4, 1, 0, 0, 1, 0, 0, 0, 0, 0]; fi: 16 × 196; sx: 196; nN = 12341; nb: 12341 × 3; nx: 41 × 41 × 41; nz: 16 × 196 × 8; zl: 16 × 8; zu: 16 × 8; al = 1.612; wc: 14 × 11 × 11 × 11; Ur: 14 × 14; Ui: 14 × 14; f0: 14; th: 5 × 5 × 5 × 14 × 14; ML: 16 × 168 × 168; win: 69; nP = 40; kU = 1.0000001.

The calls to `show` printed:

```text
[-0.08930595415953516978180400 +/- 4.00e-28]
[0.005164250741336068287506760 +/- 4.64e-28]
[9.460639644129319635247119e-5 +/- 1.54e-30]
[0.0001502269807353149433966927 +/- 2.91e-29]
[3.570714319553598022346467e-5 +/- 1.37e-30]
[8.133234292309719101172814e-6 +/- 4.19e-31]
[-1.094023199794612972775095 +/- 2.36e-25]
[2.883053180975687801988819 +/- 3.57e-25]
[1.000099915334593511300549 +/- 1.03e-25]
[0.9980616336536001755598148 +/- 3.35e-26]
[0.002506230686287262620890921 +/- 1.19e-28]
[-0.05412939849644852475146680 +/- 3.86e-27]
```

## Proof

Comments that start with `-->` or `/->` are Lean's own output: what is new in the first goal and its hypotheses before the next tactic, apart from very long entries. In them, … is a subterm that hasn't changed since that goal or hypothesis was last shown.

```lean
-- Left out here: 13 repetitive declarations (l0, l1, l2, …, l12).
theorem Facts.l13 (F : Facts) : ((0 : ℝ) ≤ (Numerics.«cst» + (((2 : ℝ) * Numerics.«sea») / Numerics.«TP»))) := F.2.2.2.2.2.2.2.2.2.2.2.2.2.1
theorem Facts.l14 (F : Facts) : (∀ «m» : ℕ, «m» < (13 : ℕ) → (Numerics.psd (Numerics.«nQ» «m») fun «r» «s» : ℕ => ((if («r» = «s») then ((1 : ℝ)) else ((0 : ℝ))) - (∑ «p» ∈ Finset.range (Numerics.«nQ» «m»), ((Numerics.«RR» «m» «r» «p») * (Numerics.«H3» «m» «p» «s»)))))) := F.2.2.2.2.2.2.2.2.2.2.2.2.2.2.1
theorem Facts.l15 (F : Facts) : (((Numerics.«kg» (0 : ℕ)) = (0 : ℝ)) ∧ (∀ «i» : ℕ, «i» < ((Numerics.«nK») + (1 : ℕ)) → ((0 : ℝ) ≤ (Numerics.«kg» «i»)))) := F.2.2.2.2.2.2.2.2.2.2.2.2.2.2.2.1
theorem Facts.l16 (F : Facts) : (∀ «i» : ℕ, «i» < ((Numerics.«nK») + (1 : ℕ)) → (∀ «j» : ℕ, «j» < (25 : ℕ) → (∀ «m» : ℕ, «m» < (13 : ℕ) → (Numerics.psd (Numerics.«nQ» «m») fun «p» «q» : ℕ => (((Numerics.«bexp» «i» «j») * (Numerics.«WB» «m» «p» «q»)) - (∑ «D» ∈ Finset.range ((25 : ℕ) - (((((Numerics.«qi» «p») + ((2 : ℕ) * (Numerics.«qj» «p»))) + (Numerics.«qi» «q»)) + ((2 : ℕ) * (Numerics.«qj» «q»))) + ((2 : ℕ) * «m»))), ((Numerics.«AM» «m» «p» «q» «D») * (Numerics.«bern» «i» «j» «D»)))))))) := F.2.2.2.2.2.2.2.2.2.2.2.2.2.2.2.2.1
theorem Facts.l17 (F : Facts) : ((-(0.089306 : ℝ)) < Numerics.«lower») := F.2.2.2.2.2.2.2.2.2.2.2.2.2.2.2.2.2.1

-- Left out here: 11 repetitive declarations (l18, u0, u1, …, u9).
theorem Facts.u10 (F : Facts) : ((0 : ℝ) < Numerics.«fn») := F.2.2.2.2.2.2.2.2.2.2.2.2.2.2.2.2.2.2.2.2.2.2.2.2.2.2.2.2.2.1
theorem Facts.u11 (F : Facts) : (∀ «c» : ℕ, «c» < (Numerics.«nC») → (((Numerics.«rs» «c») = (0 : ℕ)) ∨ ((((Numerics.«rs» «c») % (2 : ℕ)) = (1 : ℕ)) ∨ (Numerics.psd ((Numerics.«nO») * (Numerics.«nO»)) fun «u» «v» : ℕ => ((Numerics.«R4» «c» (0 : ℕ) («u» / (Numerics.«nO»)) («v» / (Numerics.«nO»)) («v» % (Numerics.«nO»)) («u» % (Numerics.«nO»))) - (∑ «x» ∈ Finset.range (Numerics.«nF» «c»), (if ((Numerics.«fi» «c» «x») = «u») then (∑ «y» ∈ Finset.range (Numerics.«nF» «c»), (if ((Numerics.«fi» «c» «y») = «v») then (Numerics.«ML» «c» «x» «y») else ((0 : ℝ)))) else ((0 : ℝ))))))))) := F.2.2.2.2.2.2.2.2.2.2.2.2.2.2.2.2.2.2.2.2.2.2.2.2.2.2.2.2.2.2.1
theorem Facts.u12 (F : Facts) : (((11 : ℕ) < (Numerics.«nP»)) ∧ (∀ «x» : ℕ, «x» < (23 : ℕ) → (((0 : ℝ) < (Numerics.«bw» «x»)) ∧ ((Numerics.«bw» ((22 : ℕ) - «x»)) = (Numerics.«bw» «x»))))) := F.2.2.2.2.2.2.2.2.2.2.2.2.2.2.2.2.2.2.2.2.2.2.2.2.2.2.2.2.2.2.2.1
theorem Facts.u13 (F : Facts) : (∀ «k» : ℕ, «k» < (Numerics.«nP») → (∀ «l» : ℕ, «l» < (Numerics.«nP») → (∀ «m» : ℕ, «m» < (Numerics.«nP») → (Numerics.psd (Numerics.«nO») fun «a» «b» : ℕ => (∑ «x» ∈ Finset.range (23 : ℕ), ((Numerics.«trg» (Numerics.«pa» «a» (0 : ℕ)) (Numerics.«pa» «b» (0 : ℕ)) «k» «x») * (Numerics.«C2» «l» «m» «a» «b» «x»))))))) := F.2.2.2.2.2.2.2.2.2.2.2.2.2.2.2.2.2.2.2.2.2.2.2.2.2.2.2.2.2.2.2.2.1
theorem Facts.u14 (F : Facts) : (Numerics.psd ((Numerics.«nO») * (2 : ℕ)) fun «i» «j» : ℕ => ((if («i» = «j») then (Numerics.«kU») else ((0 : ℝ))) - (∑ «a» ∈ Finset.range ((Numerics.«nO») * (2 : ℕ)), ((Numerics.«UM» «a» «i») * (Numerics.«UM» «a» «j»))))) := F.2.2.2.2.2.2.2.2.2.2.2.2.2.2.2.2.2.2.2.2.2.2.2.2.2.2.2.2.2.2.2.2.2.1
theorem Facts.u15 (F : Facts) : (((0 : ℝ) < Numerics.«Q0») ∧ (((0 : ℝ) ≤ Numerics.«kS») ∧ ((Numerics.«lam» * (Numerics.«kS» * (Numerics.«kU»))) ≤ (1 : ℝ)))) := F.2.2.2.2.2.2.2.2.2.2.2.2.2.2.2.2.2.2.2.2.2.2.2.2.2.2.2.2.2.2.2.2.2.2.1
theorem Facts.u16 (F : Facts) : (Numerics.«upper» < (-(0.054129 : ℝ))) := F.2.2.2.2.2.2.2.2.2.2.2.2.2.2.2.2.2.2.2.2.2.2.2.2.2.2.2.2.2.2.2.2.2.2.2.1

/-! # Integrals, Fourier transforms and Gaussians -/
section
open MeasureTheory Finset Filter Topology
open scoped Real ComplexConjugate RealInnerProductSpace
open Complex (I)
set_option maxHeartbeats 1000000
noncomputable section
namespace J
abbrev V := Space
abbrev V6 := WithLp 2 (V × V)
section
variable {α β 𝕜 : Type} [MeasureSpace α] [MeasureSpace β] [RCLike 𝕜]
structure Bd (f : α → 𝕜) : Prop where
  m : Measurable f
  b : ∃ C, 0 ≤ C ∧ ∀ x, ‖f x‖ ≤ C
structure BI (f : α → 𝕜) : Prop where
  bd : Bd f
  i : Integrable f
variable {f g : α → 𝕜}
lemma BI.m (h : BI f) : Measurable f := h.1.1
lemma Bd.const (c : 𝕜) : Bd fun _ : α => c := ⟨measurable_const, ‖c‖, by simp⟩
lemma Bd.mul (h : Bd f) (k : Bd g) : Bd fun x => f x * g x := …  -- left out, as it's much like another proof
lemma Bd.add (h : Bd f) (k : Bd g) : Bd fun x => f x + g x := …  -- left out, as it's much like another proof
lemma Bd.comp (h : Bd f) {u : β → α} (k : Measurable u) : Bd fun x => f (u x) :=
  ⟨h.m.comp k, h.b.imp fun _ h => ⟨h.1, fun _ => h.2 _⟩⟩
lemma Bd.cj (h : Bd f) : Bd fun x => conj (f x) := ⟨RCLike.continuous_conj.measurable.comp h.m, by simpa using h.b⟩
lemma Bd.neg (h : Bd f) : Bd fun x => -f x := ⟨h.m.neg, by simpa using h.b⟩
lemma Bd.sub (h : Bd f) (k : Bd g) : Bd fun x => f x - g x := by simpa [sub_eq_add_neg] using h.add k.neg
lemma Bd.norm (h : Bd f) : Bd fun x => ‖f x‖ := ⟨h.m.norm, by simpa using h.b⟩
lemma Bd.cx {f : α → ℝ} (h : Bd f) : Bd fun x => (f x : ℂ) := ⟨Complex.measurable_ofReal.comp h.m, by simpa using h.b⟩
lemma Bd.sum {ι : Type} (s : Finset ι) {f : ι → α → 𝕜} (h : ∀ i, Bd (f i)) : Bd fun x => ∑ i ∈ s, f i x := …  -- left out, as it's much like another proof
lemma Bd.imul (h : Bd f) {μ : Measure α} (k : Integrable g μ) : Integrable (fun x => f x * g x) μ :=
  k.bdd_mul h.m.aestronglyMeasurable (ae_of_all _ h.b.choose_spec.2)
lemma Bd.muli (h : Bd f) {μ : Measure α} (k : Integrable g μ) : Integrable (fun x => g x * f x) μ := by
  simpa only [mul_comm] using h.imul k
lemma Bd.bi (h : Bd f) (k : BI g) : BI fun x => f x * g x := ⟨h.mul k.1, h.imul k.2⟩
lemma BI.mul (h : BI f) (k : Bd g) : BI fun x => f x * g x := ⟨h.1.mul k, k.muli h.2⟩
lemma BI.cmul (h : BI f) (c : 𝕜) : BI fun x => c * f x := (Bd.const c).bi h
lemma BI.add (h : BI f) (k : BI g) : BI fun x => f x + g x := ⟨h.1.add k.1, h.2.add k.2⟩
lemma BI.sub (h : BI f) (k : BI g) : BI fun x => f x - g x := ⟨h.1.sub k.1, h.2.sub k.2⟩
lemma BI.norm (h : BI f) : BI fun x => ‖f x‖ := ⟨h.1.norm, h.2.norm⟩
lemma BI.sq (h : BI f) : BI fun x => ‖f x‖^2 := by simpa only [pow_two] using h.norm.mul h.norm.1
lemma icj {μ : Measure α} (h : Integrable f μ) : Integrable (fun x => conj (f x)) μ :=
  h.mono (RCLike.continuous_conj.comp_aestronglyMeasurable h.1) (by simp)
lemma BI.cj (h : BI f) : BI fun x => conj (f x) := ⟨h.1.cj, icj h.2⟩
lemma BI.cx {f : α → ℝ} (h : BI f) : BI fun x => (f x : ℂ) := ⟨h.1.cx, h.2.ofReal⟩
lemma BI.sum {ι : Type} (s : Finset ι) {f : ι → α → 𝕜} (h : ∀ i, BI (f i)) : BI fun x => ∑ i ∈ s, f i x :=
  ⟨.sum s fun i => (h i).1, integrable_finsetSum _ fun i _ => (h i).2⟩
lemma BI.zero : BI fun _ : α => (0:𝕜) := ⟨.const 0, by simp⟩
lemma BI.comp (h : BI f) {u : β → α} (k : MeasurePreserving u) : BI fun x => f (u x) :=
  ⟨h.1.comp k.1, k.integrable_comp_of_integrable h.2⟩
lemma BI.mono {e : α → ℝ} (h : BI e) (m : Measurable f) (k : ∀ x, ‖f x‖ ≤ e x) : BI f :=
  ⟨⟨m, h.1.b.imp fun _ h => ⟨h.1, fun x => (k x).trans ((le_abs_self _).trans (h.2 x))⟩⟩,
    h.2.mono' m.aestronglyMeasurable (ae_of_all _ k)⟩
lemma BI.prod {g : β → 𝕜} (h : BI f) (k : BI g) : BI fun x : α × β => f x.1 * g x.2 :=
  ⟨(h.1.comp measurable_fst).mul (k.1.comp measurable_snd), h.2.mul_prod k.2⟩
lemma Bd.prod {ι : Type} (s : Finset ι) {f : ι → α → 𝕜} (h : ∀ i, Bd (f i)) : Bd fun x => ∏ i ∈ s, f i x := by
  induction s using Finset.cons_induction with
  --> ⊢ Bd fun x => ∏ i ∈ ∅, f i x
  | empty => exact .const 1
  --> a : ι;  h✝ : a ∉ s;  k : Bd fun x => ∏ i ∈ s, f i x  ⊢ Bd fun x => ∏ i ∈ cons a s h✝, f i x
  | cons a s _ k => simpa only [prod_cons] using (h a).mul k
lemma BI.pi [SigmaFinite (volume : Measure α)] {ι : Type} [Fintype ι] {f : ι → α → 𝕜} (h : ∀ i, BI (f i)) :
    BI fun x : ι → α => ∏ i, f i (x i) :=
  ⟨.prod _ fun i => (h i).1.comp (measurable_pi_apply i), Integrable.fintype_prod fun i => (h i).2⟩
lemma BI.cc [TopologicalSpace α] [OpensMeasurableSpace α] [IsFiniteMeasureOnCompacts (volume : Measure α)]
    (h : Continuous f) (k : HasCompactSupport f) : BI f := by
  obtain ⟨C, c⟩ := h.bounded_above_of_compact_support k
  --> C : ℝ;  c : ∀ (x : α), ‖f x‖ ≤ C
  exact ⟨⟨h.measurable, |C|, abs_nonneg _, fun x => (c x).trans (le_abs_self _)⟩, h.integrable_of_hasCompactSupport k⟩
lemma BI.tr {f : V → 𝕜} (h : BI f) (z : V) : BI fun x => f (x - z) := h.comp (measurePreserving_sub_right _ z)
lemma BI.tl {f : V → 𝕜} (h : BI f) (z : V) : BI fun x => f (z - x) := h.comp (Measure.measurePreserving_sub_left _ z)
lemma icongr {μ : Measure α} (h : ∀ x, f x = g x) : ∫ x, f x ∂μ = ∫ x, g x ∂μ := by simp only [h]
lemma ieq {μ : Measure α} (k : Integrable f μ) (h : ∀ x, f x = g x) : Integrable g μ := k.congr (ae_of_all _ h)
lemma BI.eq (k : BI f) (h : ∀ x, f x = g x) : BI g := funext h ▸ k
lemma isum {μ : Measure α} {ι : Type} {s : Finset ι} {f : ι → α → 𝕜} (h : ∀ i, Integrable (f i) μ) :
    ∫ x, ∑ i ∈ s, f i x ∂μ = ∑ i ∈ s, ∫ x, f i x ∂μ := integral_finsetSum _ fun i _ => h i
lemma sumi {μ : Measure α} {ι : Type} {s : Finset ι} {f : ι → α → 𝕜} (h : ∀ i, Integrable (f i) μ) :
    Integrable (fun x => ∑ i ∈ s, f i x) μ := integrable_finsetSum _ fun i _ => h i
/-- `f` is integrable, with integral `c`. -/
structure HI (f : α → 𝕜) (c : 𝕜) : Prop where
  i : Integrable f
  e : ∫ x, f x = c
variable {c d : 𝕜}
lemma hI (h : Integrable f) : HI f (∫ x, f x) := ⟨h, rfl⟩
lemma HI.add (h : HI f c) (k : HI g d) : HI (fun x => f x + g x) (c+d) := ⟨h.1.add k.1, by rw [integral_add h.1 k.1, h.2, k.2]⟩
lemma HI.sub (h : HI f c) (k : HI g d) : HI (fun x => f x - g x) (c-d) := ⟨h.1.sub k.1, by rw [integral_sub h.1 k.1, h.2, k.2]⟩
lemma HI.cmul (h : HI f c) (d : 𝕜) : HI (fun x => d * f x) (d*c) := ⟨h.1.const_mul d, by rw [integral_const_mul, h.2]⟩
lemma HI.mulc (h : HI f c) (d : 𝕜) : HI (fun x => f x * d) (c*d) := ⟨h.1.mul_const d, by rw [integral_mul_const, h.2]⟩
lemma HI.sum' {ι : Type} (s : Finset ι) {f : ι → α → 𝕜} {c : ι → 𝕜} (h : ∀ i ∈ s, HI (f i) (c i)) :
    HI (fun x => ∑ i ∈ s, f i x) (∑ i ∈ s, c i) :=
  ⟨integrable_finsetSum _ fun i k => (h i k).1, (integral_finsetSum _ fun i k => (h i k).1).trans (sum_congr rfl fun i k => (h i k).2)⟩
lemma HI.sum {ι : Type} (s : Finset ι) {f : ι → α → 𝕜} {c : ι → 𝕜} (h : ∀ i, HI (f i) (c i)) :
    HI (fun x => ∑ i ∈ s, f i x) (∑ i ∈ s, c i) := .sum' s fun i _ => h i
lemma HI.eq (h : HI f c) (k : ∀ x, f x = g x) (e : c = d) : HI g d := funext k ▸ e ▸ h
lemma HI.re {f : α → ℂ} {c : ℂ} (h : HI f c) : HI (fun x => (f x).re) c.re := ⟨h.1.re, h.2 ▸ integral_re h.1⟩
lemma HI.cx {f : α → ℝ} {c : ℝ} (h : HI f c) : HI (fun x => (f x : ℂ)) c := ⟨h.1.ofReal, h.2 ▸ integral_ofReal⟩
lemma HI.le {f g : α → ℝ} {c d : ℝ} (h : HI f c) (k : HI g d) (l : ∀ x, f x ≤ g x) : c ≤ d := h.2 ▸ k.2 ▸ integral_mono h.1 k.1 l
lemma HI.comp (h : HI f c) {u : β → α} (k : MeasurePreserving u) : HI (fun x => f (u x)) c :=
  ⟨k.integrable_comp_of_integrable h.1, by rw [← integral_map k.aemeasurable (k.2 ▸ h.1.1), k.2, h.2]⟩
lemma HI.fub [SigmaFinite (volume : Measure α)] [SigmaFinite (volume : Measure β)] {f : α × β → 𝕜} (h : HI f c) :
    HI (fun x => ∫ y, f (x,y)) c := ⟨Integrable.integral_prod_left h.1, (integral_prod _ h.1).symm.trans h.2⟩
lemma HI.fub' [SigmaFinite (volume : Measure α)] [SigmaFinite (volume : Measure β)] {f : α × β → 𝕜} (h : HI f c) :
    HI (fun y => ∫ x, f (x,y)) c := ⟨Integrable.integral_prod_right h.1, (integral_prod_symm _ h.1).symm.trans h.2⟩
lemma HI.prod [SigmaFinite (volume : Measure α)] [SigmaFinite (volume : Measure β)] {g : β → 𝕜} (h : HI f c) (k : HI g d) :
    HI (fun x : α × β => f x.1 * g x.2) (c*d) := ⟨h.1.mul_prod k.1, h.2 ▸ k.2 ▸ integral_prod_mul f g⟩
lemma HI.pi [SigmaFinite (volume : Measure α)] {ι : Type} [Fintype ι] {f : ι → α → 𝕜} {c : ι → 𝕜} (h : ∀ i, HI (f i) (c i)) :
    HI (fun x : ι → α => ∏ i, f i (x i)) (∏ i, c i) := …  -- left out, as it's much like another proof
lemma HI.pi3 {f : Fin 3 → ℝ → 𝕜} {c : Fin 3 → 𝕜} (h : ∀ i, HI (f i) (c i)) :
    HI (fun x : V => ∏ i, f i (x i)) (∏ i, c i) := (HI.pi h).comp (PiLp.volume_preserving_ofLp _)
lemma mint [SigmaFinite (volume : Measure β)] {f : α → β → 𝕜} (h : Measurable fun p : α × β => f p.1 p.2) :
    Measurable fun x => ∫ y, f x y := h.stronglyMeasurable.integral_prod_right'.measurable
end
macro "sc " xs:(colGt ident)* : tactic => `(tactic| ($[refine Finset.sum_congr rfl fun $xs _ => ?_];*))
lemma cjmul (z : ℂ) : conj z * z = (‖z‖^2 : ℝ) := by simp [Complex.conj_mul']
def cis (t : ℝ) : ℂ := Complex.exp (t * I)
@[simp] lemma ncis (t) : ‖cis t‖ = 1 := by simp [cis]
@[simp] lemma cis0 : cis 0 = 1 := by simp [cis]
lemma cis_add (s t) : cis (s+t) = cis s * cis t := by simp [cis, add_mul, Complex.exp_add]
@[simp] lemma cj_cis (t) : conj (cis t) = cis (-t) := by simp [cis, ← Complex.exp_conj]
@[fun_prop] lemma ccis : Continuous cis := by unfold cis; fun_prop
@[fun_prop] lemma mcis : Measurable cis := ccis.measurable
lemma bcis {α : Type} [MeasureSpace α] (f : α → ℝ) (h : Measurable f := by fun_prop) : Bd fun x => cis (f x) := ⟨by fun_prop, 1, by simp⟩
section
open FourierTransform
variable {E : Type} [NormedAddCommGroup E] [InnerProductSpace ℝ E] [FiniteDimensional ℝ E] [MeasurableSpace E] [BorelSpace E]
def ft (f : E → ℂ) (k : E) : ℂ := ∫ x, cis (-⟪k, x⟫) * f x
variable {f g : E → ℂ}
lemma ft_hi (h : Integrable f) (k) : HI (fun x => cis (-⟪k, x⟫) * f x) (ft f k) := hI ((bcis _).imul h)
lemma ft_le (f : E → ℂ) (k) : ‖ft f k‖ ≤ ∫ x, ‖f x‖ := (norm_integral_le_integral_norm _).trans (by simp)
lemma ft_cont (h : Integrable f) : Continuous (ft f) :=
  continuous_of_dominated (fun k => (ft_hi h k).1.1) (by simp) h.norm (ae_of_all _ fun x => by fun_prop)
lemma ft_bd (h : Integrable f) : Bd (ft f) := ⟨(ft_cont h).measurable, _, by positivity, ft_le f⟩
lemma ft_F (f : E → ℂ) (k : E) : 𝓕 f k = ft f ((2*π) • k) := by
  rw [Real.fourier_eq']; refine icongr fun x => ?_
  --> x : E  ⊢ Complex.exp (↑(-2 * π * ⟪x, k⟫) * I) • f x = cis (-⟪(2 * π) • k, x⟫) * f x
  simp [cis, inner_smul_left, real_inner_comm k]
lemma BI.l2 (h : BI f) : MemLp f 2 := (memLp_two_iff_integrable_sq_norm h.2.1).2 h.sq.2
lemma F_ae (h : BI f) : ⇑(𝓕 h.l2.toLp : Lp ℂ 2 (volume : Measure E)) =ᵐ[volume] 𝓕 f := by
  have c : Continuous (𝓕 f) := by rw [funext (ft_F f)]; have := ft_cont h.2; /-> this : Continuous[PseudoMetricSpace.toUniformSpace.toTopologicalSpace, _] (ft f)  ⊢ Continuous[PseudoMetricSpace.toUniformSpace.toTopologicalSpace, _] fun x => ft f ((2 * π) • x) -/ fun_prop
  refine ae_eq_of_integral_contDiff_smul_eq ((Lp.memLp _).locallyIntegrable (by simp)) c.locallyIntegrable fun g a b => ?_
  --> g : E → ℝ;  a : ContDiff ℝ (↑⊤) g;  b : HasCompactSupport g
  --> ⊢ ∫ (x : E), g x • ↑↑(𝓕 (MemLp.toLp f ⋯)) x = ∫ (x : E), g x • 𝓕 f x
  let G : SchwartzMap E ℂ := (b.comp_left (g := Complex.ofRealCLM) rfl).toSchwartzMap (Complex.ofRealCLM.contDiff.comp a)
  have := congrArg (· G) (Lp.fourier_toTemperedDistribution_eq h.l2.toLp)
  --> this : (𝓕 (Lp.toTemperedDistribution (MemLp.toLp f ⋯))) G = (Lp.toTemperedDistribution (𝓕 (MemLp.toLp f ⋯))) G
  simp only [TemperedDistribution.fourier_apply, Lp.toTemperedDistribution_apply] at this
  --> this : ∫ (x : E), (𝓕 G) x • ↑↑(MemLp.toLp f ⋯) x = ∫ (x : E), G x • ↑↑(𝓕 (MemLp.toLp f ⋯)) x
  simp only [Complex.real_smul]
  --> ⊢ ∫ (x : E), ↑(g x) * ↑↑(𝓕 (MemLp.toLp f ⋯)) x = ∫ (x : E), ↑(g x) * 𝓕 f x
  refine this.symm.trans ?_
  --> ⊢ ∫ (x : E), (𝓕 G) x • ↑↑(MemLp.toLp f ⋯) x = ∫ (x : E), ↑(g x) * 𝓕 f x
  have k := VectorFourier.integral_fourierIntegral_smul_eq_flip (L := innerₗ E) (μ := volume) Real.continuous_fourierChar continuous_inner G.integrable h.2
  --> k : ∫ (ξ : E), VectorFourier.fourierIntegral 𝐞 volume (innerₗ E) (⇑G) ξ • f ξ ∂volume = ∫ (x : E), G x • VectorFourier.fourierIntegral 𝐞 volume (innerₗ E).flip f x
  rw [flip_innerₗ] at k
  --> k : … = ∫ (x : E), G x • VectorFourier.fourierIntegral 𝐞 volume (innerₗ E) f x
  refine Eq.trans (integral_congr_ae ?_) k
  --> ⊢ (fun x => (𝓕 G) x • ↑↑(MemLp.toLp f ⋯) x) =ᵐ[volume] fun a => VectorFourier.fourierIntegral 𝐞 volume (innerₗ E) (⇑G) a • f a
  filter_upwards [h.l2.coeFn_toLp] with x hx
  --> x : E;  hx : ↑↑(MemLp.toLp f ⋯) x = f x
  --> ⊢ (𝓕 G) x • ↑↑(MemLp.toLp f ⋯) x = VectorFourier.fourierIntegral 𝐞 volume (innerₗ E) (⇑G) x • f x
  rw [hx]; /-> ⊢ (𝓕 G) x • f x = VectorFourier.fourierIntegral 𝐞 volume (innerₗ E) (⇑G) x • f x -/ rfl
lemma HI.scale {𝕜 : Type} [RCLike 𝕜] {f : E → 𝕜} {c} {r : ℝ} (p : 0 < r) (h : HI (fun x => f (r • x)) c) : HI f ((r^Module.finrank ℝ E : ℝ) * c) := by
  refine ⟨(integrable_comp_smul_iff _ _ p.ne').1 h.1, ?_⟩
  --> ⊢ ∫ (x : E), f x = ↑(r ^ Module.finrank ℝ E) * c
  rw [← h.2, Measure.integral_comp_smul_of_nonneg volume (hR := p.le), ← RCLike.real_smul_eq_coe_mul, smul_inv_smul₀ (by positivity)]
lemma parseval (h : BI f) (k : BI g) : HI (fun x => conj (ft f x) * ft g x) (((2*π)^Module.finrank ℝ E : ℝ) * ∫ x, conj (f x) * g x) := by
  refine HI.scale (𝕜 := ℂ) Real.two_pi_pos ?_
  --> ⊢ HI (fun x => (starRingEnd ℂ) (ft f ((2 * π) • x)) * ft g ((2 * π) • x)) (∫ (x : E), (starRingEnd ℂ) (f x) * g x)
  have e : (fun x => inner ℂ ((𝓕 h.l2.toLp : Lp ℂ 2 (volume : Measure E)) x) ((𝓕 k.l2.toLp : Lp ℂ 2 (volume : Measure E)) x)) =ᵐ[volume] fun x => conj (𝓕 f x) * 𝓕 g x := by
    filter_upwards [F_ae h, F_ae k] with x a b
    --> x : E;  a : ↑↑(𝓕 (MemLp.toLp f ⋯)) x = 𝓕 f x;  b : ↑↑(𝓕 (MemLp.toLp g ⋯)) x = 𝓕 g x
    --> ⊢ inner ℂ (↑↑(𝓕 (MemLp.toLp f ⋯)) x) (↑↑(𝓕 (MemLp.toLp g ⋯)) x) = (starRingEnd ℂ) (𝓕 f x) * 𝓕 g x
    simp [a, b, mul_comm]
  simp only [← ft_F]
  --> ⊢ HI (fun x => (starRingEnd ℂ) (𝓕 f x) * 𝓕 g x) (∫ (x : E), (starRingEnd ℂ) (f x) * g x)
  refine ⟨(L2.integrable_inner _ _).congr e, ?_⟩
  --> ⊢ ∫ (x : E), (starRingEnd ℂ) (𝓕 f x) * 𝓕 g x = ∫ (x : E), (starRingEnd ℂ) (f x) * g x
  rw [← integral_congr_ae e, ← L2.inner_def, Lp.inner_fourier_eq, L2.inner_def]
  --> ⊢ ∫ (a : E), inner ℂ (↑↑(MemLp.toLp f ⋯) a) (↑↑(MemLp.toLp g ⋯) a) = ∫ (x : E), (starRingEnd ℂ) (f x) * g x
  apply integral_congr_ae
  --> ⊢ (fun a => …) =ᵐ[volume] fun a => (starRingEnd ℂ) (f a) * g a
  filter_upwards [h.l2.coeFn_toLp, k.l2.coeFn_toLp] with x a b
  --> x : E;  a : ↑↑(MemLp.toLp f ⋯) x = f x;  b : ↑↑(MemLp.toLp g ⋯) x = g x
  --> ⊢ inner ℂ (↑↑(MemLp.toLp f ⋯) x) (↑↑(MemLp.toLp g ⋯) x) = (starRingEnd ℂ) (f x) * g x
  simp [a, b, mul_comm]
lemma planch (h : BI f) : HI (fun x => ‖ft f x‖^2) ((2*π)^Module.finrank ℝ E * ∫ x, ‖f x‖^2) := by
  simpa only [cjmul, integral_complex_ofReal, ← Complex.ofReal_mul, Complex.ofReal_re] using (parseval h h).re
lemma ft_swap (h : Integrable f) (k : Integrable g) : ∫ x, ft f x * g x = ∫ x, f x * ft g x := by
  have := hI ((bcis fun p : E × E => -⟪p.1,p.2⟫).imul ((hI h).prod (hI k)).1)
  --> this : HI (fun x => cis (-⟪x.1, x.2⟫) * (f x.1 * g x.2)) (∫ (x : E × E), cis (-⟪x.1, x.2⟫) * (f x.1 * g x.2))
  refine (icongr fun x => ?_).trans ((this.fub'.2.trans this.fub.2.symm).trans (icongr fun x => ?_))
  --> x : E  ⊢ ft f x * g x = ∫ (x_1 : E), cis (-⟪(x_1, x).1, (x_1, x).2⟫) * (f (x_1, x).1 * g (x_1, x).2)
  · rw [ft, ← integral_mul_const]; /-> ⊢ ∫ (a : E), cis (-⟪x, a⟫) * f a * g x = … -/ simp [real_inner_comm x, mul_assoc]
  --> x : E  ⊢ ∫ (y : E), cis (-⟪(x, y).1, (x, y).2⟫) * (f (x, y).1 * g (x, y).2) = f x * ft g x
  · rw [ft, ← integral_const_mul]; /-> ⊢ ∫ (y : E), cis (-⟪(x, y).1, (x, y).2⟫) * (f (x, y).1 * g (x, y).2) = ∫ (a : E), f x * (cis (-⟪x, a⟫) * g a) -/ simp [mul_left_comm]
lemma ft_tr (f : E → ℂ) (z k : E) : ft (fun x => f (x-z)) k = cis (-⟪k,z⟫) * ft f k := by
  rw [ft, ← integral_add_right_eq_self _ z, ft, ← integral_const_mul]
  --> ⊢ ∫ (x : E), cis (-⟪k, x + z⟫) * f (x + z - z) ∂volume = ∫ (a : E), cis (-⟪k, z⟫) * (cis (-⟪k, a⟫) * f a)
  simp [inner_add_right, cis_add, mul_assoc]
lemma ft_cmul (f : E → ℂ) (c k) : ft (fun x => c * f x) k = c * ft f k := by
  simp only [ft, ← integral_const_mul, mul_left_comm]
lemma ft_sum {ι : Type} {s : Finset ι} {f : ι → E → ℂ} (h : ∀ i, Integrable (f i)) (k) : ft (fun x => ∑ i ∈ s, f i x) k = ∑ i ∈ s, ft (f i) k := by
  simp only [ft, mul_sum]; /-> ⊢ ∫ (x : E), ∑ i ∈ s, cis (-⟪k, x⟫) * f i x = ∑ i ∈ s, ∫ (x : E), cis (-⟪k, x⟫) * f i x -/ exact isum fun i => (ft_hi (h i) k).1
end
def ga (t : ℝ) (x : V) : ℝ := rexp (-t * ‖x‖^2)
lemma ga_pos (t x) : 0 < ga t x := Real.exp_pos _
lemma ga_mul (s t x) : ga s x * ga t x = ga (s+t) x := by simp only [ga, ← Real.exp_add]; /-> ⊢ rexp (-s * ‖x‖ ^ 2 + -t * ‖x‖ ^ 2) = rexp (-(s + t) * ‖x‖ ^ 2) -/ ring_nf
lemma ga_le {t} (h : 0 ≤ t) (x) : ga t x ≤ 1 := by simp [ga]; /-> ⊢ 0 ≤ t * ‖x‖ ^ 2 -/ positivity
@[simp] lemma ga0 (t) : ga t 0 = 1 := by simp [ga]
@[simp] lemma ga_abs (t x) : |ga t x| = ga t x := abs_of_pos (ga_pos ..)
@[fun_prop] lemma cga (t) : Continuous (ga t) := by unfold ga; /-> ⊢ Continuous fun x => rexp (-t * ‖x‖ ^ 2) -/ fun_prop
@[fun_prop] lemma mga (t) : Measurable (ga t) := (cga t).measurable
lemma nsq (x : V) : ‖x‖^2 = ∑ i, x i^2 := by simp [EuclideanSpace.norm_sq_eq]
lemma inn (x y : V) : ⟪x,y⟫ = ∑ i, x i * y i := by simp [PiLp.inner_apply, mul_comm]
lemma ga_prod (t x) : ga t x = ∏ i, rexp (-t * x i^2) := by rw [ga, nsq, mul_sum, Real.exp_sum]
lemma ga_hi {t} (h : 0 < t) : HI (ga t) (√(π/t)^3) :=
  (HI.pi3 fun _ => ⟨integrable_exp_neg_mul_sq h, integral_gaussian t⟩).eq (fun x => (ga_prod t x).symm) (by simp)
lemma ga_bi {t} (h : 0 < t) : BI (ga t) := ⟨⟨mga t, 1, by simp [ga_le h.le]⟩, (ga_hi h).1⟩
notation "TG" => Function.HasTemperateGrowth
lemma tg_le {𝕜 : Type} [RCLike 𝕜] {f : V → 𝕜} (h : TG f) {t} (p : 0 < t) : ∃ C, ∀ x, ‖f x‖ * ga t x ≤ C * ga (t/2) x := by
  obtain ⟨n, C, c, h⟩ := h.norm_iteratedFDeriv_le_uniform 0
  --> n : ℕ;  C : ℝ;  c : 0 ≤ C;  h : ∀ N ≤ 0, ∀ (x : V), ‖iteratedFDeriv ℝ N f x‖ ≤ C * (1 + ‖x‖) ^ n
  refine ⟨C * rexp (n^2/(2*t)), fun x => ?_⟩
  --> x : V  ⊢ ‖f x‖ * ga t x ≤ C * rexp (↑n ^ 2 / (2 * t)) * ga (t / 2) x
  have := h 0 le_rfl x
  --> this : ‖iteratedFDeriv ℝ 0 f x‖ ≤ C * (1 + ‖x‖) ^ n
  rw [norm_iteratedFDeriv_zero, add_comm] at this
  --> this : ‖f x‖ ≤ C * (‖x‖ + 1) ^ n
  grw [this, Real.add_one_le_exp] <;> try exact (ga_pos ..).le
  --> ⊢ C * rexp ‖x‖ ^ n * ga t x ≤ C * rexp (↑n ^ 2 / (2 * t)) * ga (t / 2) x
  simp only [ga, mul_assoc, ← Real.exp_nat_mul, ← Real.exp_add]
  --> ⊢ C * rexp (↑n * ‖x‖ + -t * ‖x‖ ^ 2) ≤ C * rexp (↑n ^ 2 / (2 * t) + -(t / 2) * ‖x‖ ^ 2)
  gcongr C * rexp ?_
  --> ⊢ ↑n * ‖x‖ + -t * ‖x‖ ^ 2 ≤ ↑n ^ 2 / (2 * t) + -(t / 2) * ‖x‖ ^ 2
  field_simp; /-> ⊢ ‖x‖ * t * (↑n + -(‖x‖ * t)) * 2 ≤ ↑n ^ 2 + -(‖x‖ ^ 2 * t ^ 2) -/ nlinarith [sq_nonneg (n - t*‖x‖)]
lemma tgr (f : V → ℝ) {t} (p : 0 < t) (h : TG f := by fun_prop) : BI fun x => f x * ga t x := by
  obtain ⟨C, c⟩ := tg_le h p
  --> C : ℝ;  c : ∀ (x : V), ‖f x‖ * ga t x ≤ C * ga (t / 2) x
  exact ((ga_bi (half_pos p)).cmul C).mono (h.1.continuous.measurable.mul (mga t)) (by simpa using c)
lemma tgc (f : V → ℂ) {t} (p : 0 < t) (h : TG f := by fun_prop) : BI fun x => f x * ga t x := by
  obtain ⟨C, c⟩ := tg_le h p
  --> C : ℝ;  c : ∀ (x : V), ‖f x‖ * ga t x ≤ C * ga (t / 2) x
  have := h.1.continuous
  --> this : Continuous f
  exact ((ga_bi (half_pos p)).cmul C).mono (by fun_prop) (by simpa using c)
def co (i : Fin 3) (x : V) : ℝ := x i
@[fun_prop] lemma tg_co (i) : TG (co i) := (EuclideanSpace.proj (𝕜 := ℝ) i).hasTemperateGrowth
@[fun_prop] lemma tg_inn (v : V) : TG fun x => ⟪v,x⟫ := (innerSL ℝ v).hasTemperateGrowth
def n2 (x : V) : ℝ := ‖x‖^2
lemma n2_eq (x) : n2 x = ⟪x,x⟫ := (real_inner_self_eq_norm_sq x).symm
@[fun_prop] lemma tg_n2 : TG n2 := Function.hasTemperateGrowth_norm_sq V

def m1 : ℕ → ℝ | 0 => 1 | 1 => 0 | n+2 => (n+1)/2 * m1 n
lemma m1_succ (n) : m1 (n+1) = n/2 * m1 (n-1) := by cases n <;> simp [m1]
lemma m1_odd : ∀ n, n % 2 = 1 → m1 n = 0
  | 1, _ => rfl
  | n+2, h => by simp [m1, m1_odd n (by omega)]
def he (n : ℕ) (v y : ℂ) : ℂ := ∑ j ∈ range (n+1), n.choose j * (m1 j * v^(j/2) * y^(n-j))
lemma he_succ (n v y) : he (n+1) v y = y * he n v y + n*v/2 * he (n-1) v y := by
  rw [he, sum_choose_succ_mul (fun j k => m1 j * v^(j/2) * y^k)]
  --> ⊢ ∑ i ∈ range (n + 1), ↑(n.choose i) * (↑(m1 i) * v ^ (i / 2) * y ^ (n + 1 - i)) + ∑ i ∈ range (n + 1), ↑(n.choose i) * (↑(m1 (i + 1)) * v ^ ((i + 1) / 2) * y ^ (n - i)) = …
  congr 1
  --> ⊢ ∑ i ∈ range (n + 1), ↑(n.choose i) * (↑(m1 i) * v ^ (i / 2) * y ^ (n + 1 - i)) = y * he n v y
  · rw [he, mul_sum]; refine sum_congr rfl fun j h => ?_
    --> j : ℕ;  h : j ∈ range (n + 1)
    --> ⊢ ↑(n.choose j) * (↑(m1 j) * v ^ (j / 2) * y ^ (n + 1 - j)) = y * (↑(n.choose j) * (↑(m1 j) * v ^ (j / 2) * y ^ (n - j)))
    rw [show n+1-j = n-j+1 by grind]; /-> ⊢ ↑(n.choose j) * (↑(m1 j) * v ^ (j / 2) * y ^ (n - j + 1)) = … -/ ring
  --> ⊢ … = ↑n * v / 2 * he (n - 1) v y
  · cases n with
    --> ⊢ ∑ i ∈ range (0 + 1), ↑(Nat.choose 0 i) * (↑(m1 (i + 1)) * v ^ ((i + 1) / 2) * y ^ (0 - i)) = ↑0 * v / 2 * he (0 - 1) v y
    | zero => simp [m1]
    | succ n =>
      --> ⊢ ∑ i ∈ range (n + 1 + 1), ↑((n + 1).choose i) * (↑(m1 (i + 1)) * v ^ ((i + 1) / 2) * y ^ (n + 1 - i)) = ↑(n + 1) * v / 2 * he (n + 1 - 1) v y
      rw [sum_range_succ', he, mul_sum]; simp [m1]; sc j
      --> j : ℕ;  x✝ : j ∈ range (n + 1)
      --> ⊢ ↑((n + 1).choose (j + 1)) * ((↑j + 1) / 2 * ↑(m1 j) * v ^ ((j + 1 + 1) / 2) * y ^ (n - j)) = (↑n + 1) * v / 2 * (↑(n.choose j) * (↑(m1 j) * v ^ (j / 2) * y ^ (n - j)))
      have : ((n+1) * n.choose j : ℂ) = (n+1).choose (j+1) * (j+1) := by exact_mod_cast Nat.add_one_mul_choose_eq n j
      rw [show (j+1+1)/2 = j/2+1 by omega]
      --> ⊢ ↑((n + 1).choose (j + 1)) * ((↑j + 1) / 2 * ↑(m1 j) * v ^ (j / 2 + 1) * y ^ (n - j)) = …
      linear_combination -(m1 j * v^(j/2+1) * y^(n-j)/2) * this
lemma g1_int {t : ℝ} (p : 0 < t) (b : ℂ) (n : ℕ) : Integrable fun x : ℝ => x^n * Complex.exp (-t*x^2+b*x) := by
  refine ((integrable_rpow_mul_exp_neg_mul_sq (half_pos p) (s := n) (by linarith [n.cast_nonneg (α := ℝ)])).norm.mul_const
    (rexp (b.re^2/(2*t)))).mono' (by fun_prop) (ae_of_all _ fun x => ?_)
  simp [Complex.norm_exp, mul_assoc, ← Real.exp_add, pow_two]
  gcongr _ * rexp ?_
  field_simp; nlinarith [sq_nonneg (b.re - t*x)]
lemma g1 {t : ℝ} (p : 0 < t) (b : ℂ) (n : ℕ) : HI (fun x : ℝ => x^n * Complex.exp (-t*x^2+b*x))
    (√(π/t) * Complex.exp (b^2/(4*t)) * he n (1/t) (b/(2*t))) := by
  refine ⟨g1_int p b n, ?_⟩
  --> ⊢ ∫ (x : ℝ), … = … * he n (1 / ↑t) (b / (2 * ↑t))
  have t0 : (t:ℂ) ≠ 0 := by simp [p.ne']
  induction n using Nat.strong_induction_on with | _ n ih
  --> ih : ∀ m < n, ∫ (x : ℝ), ↑x ^ m * Complex.exp (-↑t * ↑x ^ 2 + b * ↑x) = ↑√(π / t) * Complex.exp (b ^ 2 / (4 * ↑t)) * he m (1 / ↑t) (b / (2 * ↑t))
  cases n with
  | zero =>
    --> ih : ∀ m < 0, ∫ (x : ℝ), ↑x ^ m * Complex.exp (-↑t * ↑x ^ 2 + b * ↑x) = ↑√(π / t) * Complex.exp (b ^ 2 / (4 * ↑t)) * he m (1 / ↑t) (b / (2 * ↑t))
    --> ⊢ ∫ (x : ℝ), ↑x ^ 0 * Complex.exp (-↑t * ↑x ^ 2 + b * ↑x) = … * he 0 (1 / ↑t) (b / (2 * ↑t))
    have := integral_cexp_quadratic (b := -t) (by simpa) b 0
    --> this : ∫ (x : ℝ), Complex.exp (-↑t * ↑x ^ 2 + b * ↑x + 0) = (↑π / - -↑t) ^ (1 / 2) * Complex.exp (0 - b ^ 2 / (4 * -↑t))
    rw [Real.sqrt_eq_rpow, Complex.ofReal_cpow (by positivity)]
    --> ⊢ … = ↑(π / t) ^ ↑(1 / 2) * Complex.exp (b ^ 2 / (4 * ↑t)) * he 0 (1 / ↑t) (b / (2 * ↑t))
    simpa [he, m1, div_neg] using this
  | succ n =>
    --> ih : ∀ m < n + 1, …
    --> ⊢ ∫ (x : ℝ), ↑x ^ (n + 1) * Complex.exp (-↑t * ↑x ^ 2 + b * ↑x) = … * he (n + 1) (1 / ↑t) (b / (2 * ↑t))
    have k := fun n => hI (g1_int p b n)
    --> k : ∀ (n : ℕ), HI (fun x => ↑x ^ n * Complex.exp (-↑t * ↑x ^ 2 + b * ↑x)) (∫ (x : ℝ), ↑x ^ n * Complex.exp (-↑t * ↑x ^ 2 + b * ↑x))
    have l := (((k (n-1)).cmul n).add ((k n).cmul b)).sub ((k (n+1)).cmul (2*t))
    --> l : HI (fun x => ↑n * (↑x ^ (n - 1) * Complex.exp (-↑t * ↑x ^ 2 + b * ↑x)) + b * (↑x ^ n * Complex.exp (-↑t * ↑x ^ 2 + b * ↑x)) - 2 * ↑t * (↑x ^ (n + 1) * Complex.exp (-↑t * ↑x ^ 2 + b * ↑x))) (((↑n * ∫ (x : ℝ), ↑x ^ (n - 1) * Complex.exp (-↑t * ↑x ^ 2 + b * ↑x)) + b * ∫ (x : ℝ), ↑x ^ n * Complex.exp (-↑t * ↑x ^ 2 + b * ↑x)) - 2 * ↑t * ∫ (x : ℝ), ↑x ^ (n + 1) * Complex.exp (-↑t * ↑x ^ 2 + b * ↑x))
    have := integral_eq_zero_of_hasDerivAt_of_integrable (fun x => ?_) l.1 (k n).1
    --> this : ∫ (x : ℝ), ↑n * (↑x ^ (n - 1) * Complex.exp (-↑t * ↑x ^ 2 + b * ↑x)) + b * (↑x ^ n * Complex.exp (-↑t * ↑x ^ 2 + b * ↑x)) - 2 * ↑t * (↑x ^ (n + 1) * Complex.exp (-↑t * ↑x ^ 2 + b * ↑x)) = 0
    · rw [l.2, ih n (by omega), ih (n-1) (by omega)] at this
      --> this : ↑n * (↑√(π / t) * Complex.exp (b ^ 2 / (4 * ↑t)) * he (n - 1) (1 / ↑t) (b / (2 * ↑t))) + b * (↑√(π / t) * Complex.exp (b ^ 2 / (4 * ↑t)) * he n (1 / ↑t) (b / (2 * ↑t))) - 2 * ↑t * ∫ (x : ℝ), ↑x ^ (n + 1) * Complex.exp (-↑t * ↑x ^ 2 + b * ↑x) = 0
      rw [he_succ]; apply mul_left_cancel₀ (mul_ne_zero two_ne_zero t0)
      --> ⊢ 2 * ↑t * … = 2 * ↑t * (… * (b / (2 * ↑t) * he n (1 / ↑t) (b / (2 * ↑t)) + ↑n * (1 / ↑t) / 2 * he (n - 1) (1 / ↑t) (b / (2 * ↑t))))
      rw [← sub_eq_zero.1 this]; field_simp; /-> ⊢ ↑√(π / t) * (↑n * he (n - 1) (1 / ↑t) (b / (↑t * 2)) + b * he n (1 / ↑t) (b / (↑t * 2))) = ↑√(π / t) * (b * he n (1 / ↑t) (b / (↑t * 2)) + ↑n * he (n - 1) (1 / ↑t) (b / (↑t * 2))) -/ ring
    --> x : ℝ
    --> ⊢ HasDerivAt (fun x => ↑x ^ n * Complex.exp (-↑t * ↑x ^ 2 + b * ↑x)) (↑n * (↑x ^ (n - 1) * Complex.exp (-↑t * ↑x ^ 2 + b * ↑x)) + b * (↑x ^ n * Complex.exp (-↑t * ↑x ^ 2 + b * ↑x)) - 2 * ↑t * (↑x ^ (n + 1) * Complex.exp (-↑t * ↑x ^ 2 + b * ↑x))) x
    · refine (((hasDerivAt_pow n (x:ℂ)).fun_mul (((hasDerivAt_pow 2 (x:ℂ)).const_mul (-t:ℂ)).fun_add ((hasDerivAt_id' (x:ℂ)).const_mul b)).cexp).comp_ofReal).congr_deriv ?_
      --> ⊢ ↑n * ↑x ^ (n - 1) * Complex.exp (-↑t * ↑x ^ 2 + b * ↑x) + ↑x ^ n * (Complex.exp (-↑t * ↑x ^ 2 + b * ↑x) * (-↑t * (↑2 * ↑x ^ (2 - 1)) + b * 1)) = … - …
      simp; /-> ⊢ ↑n * ↑x ^ (n - 1) * Complex.exp (-(↑t * ↑x ^ 2) + b * ↑x) + ↑x ^ n * (Complex.exp (-(↑t * ↑x ^ 2) + b * ↑x) * (-(↑t * (2 * ↑x)) + b)) = ↑n * (↑x ^ (n - 1) * Complex.exp (-(↑t * ↑x ^ 2) + b * ↑x)) + b * (↑x ^ n * Complex.exp (-(↑t * ↑x ^ 2) + b * ↑x)) - 2 * ↑t * (↑x ^ (n + 1) * Complex.exp (-(↑t * ↑x ^ 2) + b * ↑x)) -/ ring
lemma g1f {t : ℝ} (p : 0 < t) (k : ℝ) (n : ℕ) : HI (fun x : ℝ => cis (-(k*x)) * (x^n * rexp (-t*x^2)))
    (√(π/t) * rexp (-(1/(4*t))*k^2) * he n (1/t) (-I/(2*t)*k)) := by
  refine (g1 p (-I*k) n).eq (fun x => ?_) ?_
  --> x : ℝ
  --> ⊢ ↑x ^ n * Complex.exp (-↑t * ↑x ^ 2 + -I * ↑k * ↑x) = cis (-(k * x)) * (↑x ^ n * ↑(rexp (-t * x ^ 2)))
  · rw [mul_left_comm, cis, Complex.ofReal_exp, ← Complex.exp_add]; push_cast; /-> ⊢ ↑x ^ n * Complex.exp (-↑t * ↑x ^ 2 + -I * ↑k * ↑x) = ↑x ^ n * Complex.exp (-(↑k * ↑x) * I + -↑t * ↑x ^ 2) -/ ring_nf
  --> ⊢ ↑√(π / t) * Complex.exp ((-I * ↑k) ^ 2 / (4 * ↑t)) * he n (1 / ↑t) (-I * ↑k / (2 * ↑t)) = … * he n (1 / ↑t) (-I / (2 * ↑t) * ↑k)
  · push_cast; congr 2; congr 1; simp [mul_pow]; ring; /-> ⊢ -I * ↑k / (2 * ↑t) = -I / (2 * ↑t) * ↑k -/ ring
lemma cis_sum {ι : Type} (s : Finset ι) (f : ι → ℝ) : cis (∑ i ∈ s, f i) = ∏ i ∈ s, cis (f i) := by
  simp [cis, sum_mul, Complex.exp_sum]
lemma cis_inn (k x : V) : cis (-⟪k,x⟫) = ∏ i, cis (-(k i * x i)) := by rw [inn, ← sum_neg_distrib, cis_sum]
lemma g3 {t : ℝ} (p : 0 < t) (k : V) (n : Fin 3 → ℕ) : HI (fun x : V => cis (-⟪k,x⟫) * ((∏ i, (x i : ℂ)^n i) * ga t x))
    (√(π/t)^3 * ga (1/(4*t)) k * ∏ i, he (n i) (1/t) (-I/(2*t)*k i)) :=
  (HI.pi3 fun i => g1f p (k i) (n i)).eq (fun x => by simp only [cis_inn, ga_prod, Complex.ofReal_prod, prod_mul_distrib])
    (by simp only [ga_prod, Complex.ofReal_prod, prod_mul_distrib, Fin.prod_const])
def Z0 : ℝ := √π^3
lemma Z0_pos : 0 < Z0 := by unfold Z0; positivity
lemma gm1 (n : ℕ) : HI (fun x : ℝ => (x:ℂ)^n * rexp (-1*x^2)) (√π * m1 n) := by
  refine (g1f one_pos 0 n).eq (by simp) ?_
  --> ⊢ ↑√(π / 1) * ↑(rexp (-(1 / (4 * 1)) * 0 ^ 2)) * he n (1 / ↑1) (-I / (2 * ↑1) * ↑0) = ↑√π * ↑(m1 n)
  rw [he, sum_range_succ, sum_eq_zero fun j h => by simp [show n-j ≠ 0 by grind]]; /-> ⊢ … * (0 + ↑(n.choose n) * (↑(m1 n) * (1 / ↑1) ^ (n / 2) * (-I / (2 * ↑1) * ↑0) ^ (n - n))) = ↑√π * ↑(m1 n) -/ simp
lemma gshift (P : MvPolynomial (Fin 3) ℂ) (k : V) : ∃ c, HI (fun x : V => P.eval (fun i => x i + -I/2*k i) * ga 1 x) c ∧
    HI (fun x : V => cis (-⟪k,x⟫) * (P.eval (fun i => (x i : ℂ)) * ga 1 x)) (ga (1/4) k * c) := by
  induction P using MvPolynomial.induction_on' with
  | monomial n c =>
    --> n : Fin 3 →₀ ℕ;  c : ℂ
    --> ⊢ ∃ c_1, HI (fun x => … ((MvPolynomial.monomial n) c) * ↑(ga 1 x)) c_1 ∧ HI (fun x => cis (-⟪k, x⟫) * (… ((MvPolynomial.monomial n) c) * ↑(ga 1 x))) (↑(ga (1 / 4) k) * c_1)
    have (n : ℕ) (y : ℂ) : HI (fun x : ℝ => (x+y)^n * rexp (-1*x^2)) (√π * he n 1 y) := by
      simp only [add_pow, he, sum_mul, mul_sum]
      --> ⊢ HI (fun x => ∑ i ∈ range (n + 1), ↑x ^ i * y ^ (n - i) * ↑(n.choose i) * ↑(rexp (-1 * x ^ 2))) (∑ i ∈ range (n + 1), ↑√π * (↑(n.choose i) * (↑(m1 i) * 1 ^ (i / 2) * y ^ (n - i))))
      exact .sum _ fun j => ((gm1 j).mulc (n.choose j * y^(n-j))).eq (fun x => by ring) (by ring)
    refine ⟨_, ((HI.pi3 fun i => this (n i) (-I/2*k i)).cmul c).eq (fun x => ?_) rfl, ((g3 one_pos k n).cmul c).eq (fun x => ?_) ?_⟩
    --> x : V  ⊢ c * ∏ i, (↑(x.ofLp i) + -I / 2 * ↑(k.ofLp i)) ^ n i * ↑(rexp (-1 * x.ofLp i ^ 2)) = …
    · simp [MvPolynomial.eval_monomial, ga_prod, prod_mul_distrib]; /-> ⊢ c * ((∏ x_1, (↑(x.ofLp x_1) + -I / 2 * ↑(k.ofLp x_1)) ^ n x_1) * ∏ x_1, Complex.exp (-↑(x.ofLp x_1) ^ 2)) = (c * ∏ a, (↑(x.ofLp a) + -I / 2 * ↑(k.ofLp a)) ^ n a) * ∏ x_1, Complex.exp (-↑(x.ofLp x_1) ^ 2) -/ ring
    --> x : V  ⊢ c * (cis (-⟪k, x⟫) * ((∏ i, ↑(x.ofLp i) ^ n i) * ↑(ga 1 x))) = …
    · simp [MvPolynomial.eval_monomial]; /-> ⊢ c * (cis (-⟪k, x⟫) * ((∏ x_1, ↑(x.ofLp x_1) ^ n x_1) * ↑(ga 1 x))) = cis (-⟪k, x⟫) * ((c * ∏ a, ↑(x.ofLp a) ^ n a) * ↑(ga 1 x)) -/ ring
    --> ⊢ c * (↑√(π / 1) ^ 3 * ↑(ga (1 / (4 * 1)) k) * ∏ i, he (n i) (1 / ↑1) (-I / (2 * ↑1) * ↑(k.ofLp i))) = ↑(ga (1 / 4) k) * (c * ∏ i, ↑√π * he (n i) 1 (-I / 2 * ↑(k.ofLp i)))
    · simp [prod_mul_distrib]; /-> ⊢ c * (↑√π ^ 3 * ↑(ga 4⁻¹ k) * ∏ x, he (n x) 1 (-I / 2 * ↑(k.ofLp x))) = ↑(ga 4⁻¹ k) * (c * (↑√π ^ 3 * ∏ x, he (n x) 1 (-I / 2 * ↑(k.ofLp x)))) -/ ring
  | add P Q h l =>
    --> Q : MvPolynomial (Fin 3) ℂ
    --> h : ∃ c, HI (fun x => (MvPolynomial.eval fun i => ↑(x.ofLp i) + -I / 2 * ↑(k.ofLp i)) P * ↑(ga 1 x)) c ∧ HI (fun x => cis (-⟪k, x⟫) * ((MvPolynomial.eval fun i => ↑(x.ofLp i)) P * ↑(ga 1 x))) (↑(ga (1 / 4) k) * c)
    --> l : ∃ c, HI (fun x => (MvPolynomial.eval fun i => ↑(x.ofLp i) + -I / 2 * ↑(k.ofLp i)) Q * ↑(ga 1 x)) c ∧ HI (fun x => cis (-⟪k, x⟫) * ((MvPolynomial.eval fun i => ↑(x.ofLp i)) Q * ↑(ga 1 x))) (↑(ga (1 / 4) k) * c)
    --> ⊢ ∃ c, HI (fun x => … (P + Q) * ↑(ga 1 x)) c ∧ HI (fun x => cis (-⟪k, x⟫) * (… (P + Q) * ↑(ga 1 x))) (↑(ga (1 / 4) k) * c)
    obtain ⟨c, a, b⟩ := h; obtain ⟨d, e, f⟩ := l
    --> c : ℂ
    --> a : HI (fun x => (MvPolynomial.eval fun i => ↑(x.ofLp i) + -I / 2 * ↑(k.ofLp i)) P * ↑(ga 1 x)) c
    --> b : HI (fun x => cis (-⟪k, x⟫) * ((MvPolynomial.eval fun i => ↑(x.ofLp i)) P * ↑(ga 1 x))) (↑(ga (1 / 4) k) * c)
    --> d : ℂ
    --> e : HI (fun x => (MvPolynomial.eval fun i => ↑(x.ofLp i) + -I / 2 * ↑(k.ofLp i)) Q * ↑(ga 1 x)) d
    --> f : HI (fun x => cis (-⟪k, x⟫) * ((MvPolynomial.eval fun i => ↑(x.ofLp i)) Q * ↑(ga 1 x))) (↑(ga (1 / 4) k) * d)
    exact ⟨_, (a.add e).eq (by simp [add_mul]) rfl, (b.add f).eq (by simp [add_mul, mul_add]) (by ring)⟩
abbrev MP := MvPolynomial (Fin 3) ℝ
def ev (x : V) : MP →+* ℝ := MvPolynomial.eval fun i => x i
@[fun_prop] lemma tg_ev (P : MP) : TG fun x => ev x P := by
  induction P using MvPolynomial.induction_on with
  --> a : ℝ  ⊢ TG fun x => (ev x) (MvPolynomial.C a)
  | C a => simp [ev]
  --> P Q : MvPolynomial (Fin 3) ℝ;  a : TG fun x => (ev x) P;  b : TG fun x => (ev x) Q
  --> ⊢ TG fun x => (ev x) (P + Q)
  | add P Q a b => simp only [map_add]; /-> ⊢ TG fun x => (ev x) P + (ev x) Q -/ exact a.add b
  --> P : MvPolynomial (Fin 3) ℝ;  i : Fin 3;  a : TG fun x => (ev x) P
  --> ⊢ TG fun x => (ev x) (P * MvPolynomial.X i)
  | mul_X P i a => simp only [map_mul, ev, MvPolynomial.eval_X]; /-> ⊢ TG fun x => (MvPolynomial.eval fun i => x.ofLp i) P * x.ofLp i -/ exact a.mul (tg_co i)
def pg (P : MP) (x : V) : ℝ := ev x P * ga (1/2) x
lemma pg_bi (P) : BI (pg P) := tgr _ (by simp) (tg_ev P)
lemma pg_ft (P) : Integrable (ft fun x => pg P x) := by
  induction P using MvPolynomial.induction_on' with
  | monomial n c =>
    --> n : Fin 3 →₀ ℕ;  c : ℝ  ⊢ Integrable (ft fun x => ↑(pg ((MvPolynomial.monomial n) c) x)) volume
    refine ieq ((tgc (fun k => ∏ i, he (n i) 2 (-I*co i k)) (t := 1/2) (by simp) (by simp only [Fin.prod_univ_three, he]; fun_prop)).cmul (c*√(π/(1/2))^3)).2 fun k => ?_
    --> k : V
    --> ⊢ ↑c * ↑√(π / (1 / 2)) ^ 3 * ((∏ i, he (n i) 2 (-I * ↑(co i k))) * ↑(ga (1 / 2) k)) = ft (fun x => …) k
    refine (((g3 (t := 1/2) (by simp) k n).cmul c).eq (fun x => ?_) ?_).2.symm
    --> x : V  ⊢ ↑c * (cis (-⟪k, x⟫) * ((∏ i, ↑(x.ofLp i) ^ n i) * ↑(ga (1 / 2) x))) = cis (-⟪k, x⟫) * … x
    · simp [pg, ev, MvPolynomial.eval_monomial]; /-> ⊢ ↑c * (cis (-⟪k, x⟫) * ((∏ x_1, ↑(x.ofLp x_1) ^ n x_1) * ↑(ga 2⁻¹ x))) = cis (-⟪k, x⟫) * ((↑c * ∏ x_1, ↑(x.ofLp x_1) ^ n x_1) * ↑(ga 2⁻¹ x)) -/ ring
    --> ⊢ ↑c * (↑√(π / (1 / 2)) ^ 3 * ↑(ga (1 / (4 * (1 / 2))) k) * ∏ i, he (n i) (1 / ↑(1 / 2)) (-I / (2 * ↑(1 / 2)) * ↑(k.ofLp i))) = …
    · norm_num [co]; /-> ⊢ ↑c * ((↑√π * ↑√2) ^ 3 * ↑(ga (1 / 2) k) * ∏ x, he (n x) 2 (-(I * ↑(k.ofLp x)))) = ↑c * (↑√π * ↑√2) ^ 3 * ((∏ x, he (n x) 2 (-(I * ↑(k.ofLp x)))) * ↑(ga (1 / 2) k)) -/ ring
  | add P Q a b =>
    --> P Q : MvPolynomial (Fin 3) ℝ;  a : Integrable (ft fun x => ↑(pg P x)) volume
    --> b : Integrable (ft fun x => ↑(pg Q x)) volume  ⊢ Integrable (ft fun x => ↑(pg (P + Q) x)) volume
    refine ieq (a.add b) fun k => (((ft_hi (pg_bi P).cx.2 k).add (ft_hi (pg_bi Q).cx.2 k)).eq (fun x => ?_) rfl).2.symm
    --> k x : V
    --> ⊢ cis (-⟪k, x⟫) * ↑(pg P x) + cis (-⟪k, x⟫) * ↑(pg Q x) = cis (-⟪k, x⟫) * (fun x => ↑(pg (P + Q) x)) x
    simp [pg]; /-> ⊢ cis (-⟪k, x⟫) * (↑((ev x) P) * ↑(ga 2⁻¹ x)) + cis (-⟪k, x⟫) * (↑((ev x) Q) * ↑(ga 2⁻¹ x)) = cis (-⟪k, x⟫) * ((↑((ev x) P) + ↑((ev x) Q)) * ↑(ga 2⁻¹ x)) -/ ring
lemma polar {𝕜 : Type} [RCLike 𝕜] (h : V → 𝕜) (d : ℕ) (H : ∀ (r : ℝ) x, h (r • x) = r^d * h x) :
    ∃ C : 𝕜, ∀ u : ℝ → ℝ, ∫ x, h x * u ‖x‖ = C * (∫ r in Set.Ioi 0, r^(d+2) * u r : ℝ) := by
  refine ⟨∫ x, h x.1 ∂(volume : Measure V).toSphere, fun u => ?_⟩
  --> u : ℝ → ℝ  ⊢ ∫ (x : V), h x * ↑(u ‖x‖) = (∫ (x : ↑(Metric.sphere 0 1)), h ↑x ∂volume.toSphere) * …
  have a := (volume : Measure V).measurePreserving_homeomorphUnitSphereProd.integral_comp
    (Homeomorph.measurableEmbedding _) (fun p => h p.1.1 * (p.2.1^d * u p.2.1 : ℝ))
  --> a : ∫ (x : ↑{0}ᶜ), h ↑((homeomorphUnitSphereProd V) x).1 * ↑(↑((homeomorphUnitSphereProd V) x).2 ^ d * u ↑((homeomorphUnitSphereProd V) x).2) ∂Measure.comap Subtype.val volume = ∫ (y : ↑(Metric.sphere 0 1) × ↑(Set.Ioi 0)), h ↑y.1 * ↑(↑y.2 ^ d * u ↑y.2) ∂volume.toSphere.prod (Measure.volumeIoiPow (Module.finrank ℝ V - 1))
  rw [integral_prod_mul (fun x : Metric.sphere (0:V) 1 => h x.1) (fun r : Set.Ioi (0:ℝ) => ((r.1^d * u r.1 : ℝ) : 𝕜)), integral_ofReal] at a
  --> a : … = (∫ (x : ↑(Metric.sphere 0 1)), h ↑x ∂volume.toSphere) * ↑(∫ (x : ↑(Set.Ioi 0)), ↑x ^ d * u ↑x ∂Measure.volumeIoiPow (Module.finrank ℝ V - 1))
  refine Eq.trans ?_ (a.trans ?_)
  --> ⊢ ∫ (x : V), h x * ↑(u ‖x‖) = ∫ (x : ↑{0}ᶜ), h ↑((homeomorphUnitSphereProd V) x).1 * ↑(↑((homeomorphUnitSphereProd V) x).2 ^ d * u ↑((homeomorphUnitSphereProd V) x).2) ∂Measure.comap Subtype.val volume
  · conv_lhs => rw [← restrict_compl_singleton (μ := volume) (0:V), ← integral_subtype_comap (measurableSet_singleton _).compl]
    --> ⊢ ∫ (x : ↑{0}ᶜ), h ↑x * ↑(u ‖↑x‖) ∂Measure.comap Subtype.val volume = …
    congr 1; ext x
    --> x : ↑{0}ᶜ  ⊢ h ↑x * ↑(u ‖↑x‖) = …
    have : ((‖x.1‖ : ℝ) : 𝕜) ≠ 0 := by have : x.1 ≠ 0 := x.2; simpa
    simp [H]; /-> ⊢ h ↑x * ↑(u ‖↑x‖) = ((algebraMap ℝ 𝕜) ‖↑x‖ ^ d)⁻¹ * h ↑x * ((algebraMap ℝ 𝕜) ‖↑x‖ ^ d * (algebraMap ℝ 𝕜) (u ‖↑x‖)) -/ field_simp
  --> ⊢ … * ↑(∫ (x : ↑(Set.Ioi 0)), ↑x ^ d * u ↑x ∂Measure.volumeIoiPow (Module.finrank ℝ V - 1)) = (∫ (x : ↑(Metric.sphere 0 1)), h ↑x ∂volume.toSphere) * …
  · congr 2
    --> ⊢ ∫ (x : ↑(Set.Ioi 0)), ↑x ^ d * u ↑x ∂… = ∫ (r : ℝ) in Set.Ioi 0, r ^ (d + 2) * u r
    simp only [Measure.volumeIoiPow, ENNReal.ofReal]
    --> ⊢ (∫ (x : ↑(Set.Ioi 0)), ↑x ^ d * u ↑x ∂(Measure.comap Subtype.val volume).withDensity fun r => ↑(↑r ^ (Module.finrank ℝ V - 1)).toNNReal) = …
    rw [integral_withDensity_eq_integral_smul (by fun_prop), ← integral_subtype_comap measurableSet_Ioi]
    --> ⊢ ∫ (x : ↑(Set.Ioi 0)), (↑x ^ (Module.finrank ℝ V - 1)).toNNReal • (↑x ^ d * u ↑x) ∂Measure.comap Subtype.val volume = ∫ (x : ↑(Set.Ioi 0)), ↑x ^ (d + 2) * u ↑x ∂Measure.comap Subtype.val volume
    congr 1; ext x; simp [NNReal.smul_def, sq_nonneg]; /-> x : ↑(Set.Ioi 0)  ⊢ ↑x ^ 2 * (↑x ^ d * u ↑x) = ↑x ^ (d + 2) * u ↑x -/ ring
def gr (d : ℕ) (t : ℝ) : ℝ := ∫ r in Set.Ioi 0, r^d * rexp (-t*r^2)
lemma gr_eq (d) {t} (p : 0 < t) : gr d t = t^(-(d+1)/2 : ℝ) * (1/2) * Real.Gamma ((d+1)/2) := by
  rw [← integral_rpow_mul_exp_neg_mul_rpow two_pos (by linarith [d.cast_nonneg (α := ℝ)]) p]; /-> ⊢ gr d t = ∫ (x : ℝ) in Set.Ioi 0, x ^ ↑d * rexp (-t * x ^ 2) -/ simp [gr]
lemma gr_succ (d) : gr (d+2) 1 = (d+1)/2 * gr d 1 := by
  rw [gr_eq _ one_pos, gr_eq _ one_pos, show (((d+2 : ℕ):ℝ)+1)/2 = (d+1)/2+1 by push_cast; ring, Real.Gamma_add_one (by positivity)]
  --> ⊢ 1 ^ (-(↑(d + 2) + 1) / 2) * (1 / 2) * ((↑d + 1) / 2 * Real.Gamma ((↑d + 1) / 2)) = (↑d + 1) / 2 * (1 ^ (-(↑d + 1) / 2) * (1 / 2) * Real.Gamma ((↑d + 1) / 2))
  simp; /-> ⊢ 2⁻¹ * ((↑d + 1) / 2 * Real.Gamma ((↑d + 1) / 2)) = (↑d + 1) / 2 * (2⁻¹ * Real.Gamma ((↑d + 1) / 2)) -/ ring
lemma gr_even (d) : gr (2*d) 1 = √π/2 * m1 (2*d) := by
  induction d with
  --> ⊢ gr (2 * 0) 1 = √π / 2 * m1 (2 * 0)
  | zero => simpa [gr, m1] using integral_gaussian_Ioi 1
  --> h : gr (2 * d) 1 = √π / 2 * m1 (2 * d)  ⊢ gr (2 * (d + 1)) 1 = √π / 2 * m1 (2 * (d + 1))
  | succ d h => rw [Nat.mul_succ, gr_succ, h, m1]; /-> ⊢ (↑(2 * d) + 1) / 2 * (√π / 2 * m1 (2 * d)) = √π / 2 * ((↑(2 * d) + 1) / 2 * m1 (2 * d)) -/ ring
def rad (n d : ℕ) : ℝ := ∏ j ∈ range n, ((2*j+d+3 : ℕ) : ℝ)/2
lemma radial {𝕜 : Type} [RCLike 𝕜] (h : V → 𝕜) (d : ℕ) (H : ∀ (r : ℝ) x, h (r • x) = r^d * h x) (n : ℕ) :
    ∫ x, (n2 x : 𝕜)^n * h x * ga 1 x = rad n d * ∫ x, h x * ga 1 x := by
  obtain ⟨C, c⟩ := polar h d H
  --> C : 𝕜
  --> c : ∀ (u : ℝ → ℝ), ∫ (x : V), h x * ↑(u ‖x‖) = C * ↑(∫ (r : ℝ) in Set.Ioi 0, r ^ (d + 2) * u r)
  have (n : ℕ) : ∫ x, (n2 x : 𝕜)^n * h x * ga 1 x = C * gr (2*n+d+2) 1 := by
    refine (icongr fun x => ?_).trans ((c fun r => r^(2*n) * rexp (-1*r^2)).trans ?_)
    --> x : V  ⊢ ↑(n2 x) ^ n * h x * ↑(ga 1 x) = h x * ↑(‖x‖ ^ (2 * n) * rexp (-1 * ‖x‖ ^ 2))
    · simp [n2, ga]; /-> ⊢ ((algebraMap ℝ 𝕜) ‖x‖ ^ 2) ^ n * h x * ↑(rexp (-‖x‖ ^ 2)) = h x * ((algebraMap ℝ 𝕜) ‖x‖ ^ (2 * n) * (algebraMap ℝ 𝕜) (rexp (-‖x‖ ^ 2))) -/ ring
    --> ⊢ C * ↑(∫ (r : ℝ) in Set.Ioi 0, r ^ (d + 2) * (r ^ (2 * n) * rexp (-1 * r ^ 2))) = C * ↑(gr (2 * n + d + 2) 1)
    · congr 2; /-> ⊢ ∫ (r : ℝ) in Set.Ioi 0, r ^ (d + 2) * (r ^ (2 * n) * rexp (-1 * r ^ 2)) = gr (2 * n + d + 2) 1 -/ exact icongr fun x => by ring
  induction n with
  --> ⊢ ∫ (x : V), ↑(n2 x) ^ 0 * h x * ↑(ga 1 x) = ↑(rad 0 d) * ∫ (x : V), h x * ↑(ga 1 x)
  | zero => simp [rad]
  | succ n k =>
    --> k : ∫ (x : V), ↑(n2 x) ^ n * h x * ↑(ga 1 x) = ↑(rad n d) * ∫ (x : V), h x * ↑(ga 1 x)
    --> ⊢ ∫ (x : V), ↑(n2 x) ^ (n + 1) * h x * ↑(ga 1 x) = ↑(rad (n + 1) d) * ∫ (x : V), h x * ↑(ga 1 x)
    rw [this] at k ⊢
    --> k : C * ↑(gr (2 * n + d + 2) 1) = ↑(rad n d) * ∫ (x : V), h x * ↑(ga 1 x)
    --> ⊢ C * ↑(gr (2 * (n + 1) + d + 2) 1) = ↑(rad (n + 1) d) * ∫ (x : V), h x * ↑(ga 1 x)
    rw [rad, prod_range_succ, ← rad, show 2*(n+1)+d+2 = 2*n+d+2+2 by ring, gr_succ]; push_cast
    --> ⊢ C * ((2 * ↑n + ↑d + 2 + 1) / 2 * ↑(gr (2 * n + d + 2) 1)) = ↑(rad n d) * ((2 * ↑n + ↑d + 3) / 2) * ∫ (x : V), h x * ↑(ga 1 x)
    linear_combination (2*n+d+3)/2 * k
lemma stein {𝕜 : Type} [RCLike 𝕜] (f g : V → 𝕜) (v : V) (h : ∀ x, HasDerivAt (fun t : ℝ => f (x+t•v)) (g x) 0)
    (a : Integrable fun x => f x * ga 1 x) (b : Integrable fun x => g x * ga 1 x) (c : Integrable fun x => (⟪v,x⟫ : ℝ) * f x * ga 1 x) :
    2 * ∫ x, (⟪v,x⟫ : ℝ) * f x * ga 1 x = ∫ x, g x * ga 1 x := by
  have e : HI (fun x => f x * (-2*⟪v,x⟫ * ga 1 x : ℝ)) _ := ((hI c).cmul (-2)).eq (fun x => by push_cast; ring) rfl
  --> e : HI (fun x => f x * ↑(-2 * ⟪v, x⟫ * ga 1 x)) (-2 * ∫ (x : V), ↑⟪v, x⟫ * f x * ↑(ga 1 x))
  have := integral_bilinear_hasLineDerivAt_right_eq_neg_left_of_integrable (B := ContinuousLinearMap.mul ℝ 𝕜) (μ := volume)
    (f := f) (f' := g) (g := fun x => (ga 1 x : 𝕜)) (g' := fun x => ((-2*⟪v,x⟫ * ga 1 x : ℝ) : 𝕜)) (v := v) b e.1 a (fun x _ => h x) fun x _ => ?_
  --> this : ∫ (x : V), ((ContinuousLinearMap.mul ℝ 𝕜) (f x)) ↑(-2 * ⟪v, x⟫ * ga 1 x) = -∫ (x : V), ((ContinuousLinearMap.mul ℝ 𝕜) (g x)) ↑(ga 1 x)
  · simp only [ContinuousLinearMap.mul_apply', e.2] at this; /-> this : -2 * ∫ (x : V), ↑⟪v, x⟫ * f x * ↑(ga 1 x) = -∫ (x : V), g x * ↑(ga 1 x) -/ linear_combination -this
  --> x : V;  x✝ : x ∈ tsupport f  ⊢ HasLineDerivAt ℝ (fun x => ↑(ga 1 x)) (↑(-2 * ⟪v, x⟫ * ga 1 x)) x v
  · refine (RCLike.ofRealCLM (K := 𝕜)).hasFDerivAt.comp_hasDerivAt (f := fun t : ℝ => ga 1 (x+t•v)) 0 ?_
    --> ⊢ HasDerivAt (fun t => ga 1 (x + t • v)) (-2 * ⟪v, x⟫ * ga 1 x) 0
    refine (((((hasDerivAt_id' (0:ℝ)).smul_const v).const_add x).norm_sq.const_mul (-1)).exp).congr_deriv ?_
    --> ⊢ rexp (-1 * ‖x + 0 • v‖ ^ 2) * (-1 * (2 * ⟪x + 0 • v, 1 • v⟫)) = -2 * ⟪v, x⟫ * ga 1 x
    simp [ga, real_inner_comm v]; /-> ⊢ rexp (-‖x‖ ^ 2) * (2 * ⟪v, x⟫) = 2 * ⟪v, x⟫ * rexp (-‖x‖ ^ 2) -/ ring
end J
end
end

/-! # Classical Coulomb energy: splitting, stability, neutrality, scaling -/
section
open MeasureTheory Finset Filter Topology
open scoped Real ComplexConjugate RealInnerProductSpace
open Complex (I)
set_option maxHeartbeats 1000000
noncomputable section
namespace J
section
variable {α 𝕜 ι κ : Type} [MeasureSpace α] [SigmaFinite (volume : Measure α)] [RCLike 𝕜] [Fintype ι] [Fintype κ]
structure PB (F : (ι → α) → 𝕜) : Prop where
  m : Measurable F
  b : ∃ (e : α → ℝ) (C : ℝ), BI e ∧ 0 ≤ C ∧ ∀ x, ‖F x‖ ≤ C * ∏ i, ‖e (x i)‖
variable {F G : (ι → α) → 𝕜}
lemma PB.bi (h : PB F) : BI F := by
  obtain ⟨m, e, C, a, _, c⟩ := h
  --> m : Measurable F;  e : α → ℝ;  C : ℝ;  a : BI e;  left✝ : 0 ≤ C
  --> c : ∀ (x : ι → α), ‖F x‖ ≤ C * ∏ i, ‖e (x i)‖
  exact ((BI.pi fun _ => a.norm).cmul C).mono m c
lemma PB.add (h : PB F) (k : PB G) : PB fun x => F x + G x := by
  obtain ⟨m, e, C, a, _, c⟩ := h; obtain ⟨n, f, D, b, _, d⟩ := k
  --> m : Measurable F;  e : α → ℝ;  C : ℝ;  a : BI e;  left✝¹ : 0 ≤ C
  --> c : ∀ (x : ι → α), ‖F x‖ ≤ C * ∏ i, ‖e (x i)‖;  n : Measurable G;  f : α → ℝ;  D : ℝ;  b : BI f
  --> left✝ : 0 ≤ D;  d : ∀ (x : ι → α), ‖G x‖ ≤ D * ∏ i, ‖f (x i)‖
  refine ⟨m.add n, _, C+D, a.norm.add b.norm, by positivity, fun x => ?_⟩
  --> x : ι → α  ⊢ ‖F x + G x‖ ≤ (C + D) * ∏ i, ‖‖e (x i)‖ + ‖f (x i)‖‖
  grw [norm_add_le, c, d, add_mul]
  --> ⊢ C * ∏ i, ‖e (x i)‖ + D * ∏ i, ‖f (x i)‖ ≤ C * ∏ i, ‖‖e (x i)‖ + ‖f (x i)‖‖ + D * ∏ i, ‖‖e (x i)‖ + ‖f (x i)‖‖
  gcongr <;> exact le_trans (by simp) (le_abs_self _)
lemma Bd.pb (h : Bd F) (k : PB G) : PB fun x => F x * G x := by
  obtain ⟨m, C, _, c⟩ := h; obtain ⟨n, f, D, b, _, d⟩ := k
  --> m : Measurable F;  C : ℝ;  left✝¹ : 0 ≤ C;  c : ∀ (x : ι → α), ‖F x‖ ≤ C;  n : Measurable G
  --> f : α → ℝ;  D : ℝ;  b : BI f;  left✝ : 0 ≤ D;  d : ∀ (x : ι → α), ‖G x‖ ≤ D * ∏ i, ‖f (x i)‖
  exact ⟨m.mul n, f, C*D, b, by positivity, fun x => by rw [mul_assoc]; /-> x : ι → α  ⊢ ‖F x * G x‖ ≤ C * (D * ∏ i, ‖f (x i)‖) -/ exact norm_mul_le_of_le (c x) (d x)⟩
lemma PB.cmul (h : PB F) (c : 𝕜) : PB fun x => c * F x := (Bd.const c).pb h
lemma PB.zero : PB fun _ : ι → α => (0:𝕜) := ⟨measurable_const, _, 0, .zero, le_rfl, by simp⟩
lemma PB.norm (h : PB F) : PB fun x => ‖F x‖ := ⟨h.m.norm, by simpa using h.b⟩
lemma PB.sq (h : PB F) : PB fun x => ‖F x‖^2 := by simpa only [pow_two] using h.norm.bi.1.pb h.norm
lemma PB.cx {f : (ι → α) → ℝ} (h : PB f) : PB fun x => (f x : ℂ) := ⟨h.bi.cx.m, by simpa using h.b⟩
lemma PB.sum {κ : Type} (s : Finset κ) {f : κ → (ι → α) → 𝕜} (h : ∀ i, PB (f i)) : PB fun x => ∑ i ∈ s, f i x := …  -- left out, as it's much like another proof
lemma PB.pi {f : ι → α → 𝕜} (h : ∀ i, BI (f i)) : PB fun x : ι → α => ∏ i, f i (x i) := by
  refine ⟨(BI.pi h).m, _, 1, .sum univ fun i => (h i).norm, by simp, fun x => ?_⟩
  --> x : ι → α  ⊢ ‖∏ i, f i (x i)‖ ≤ 1 * ∏ i, ‖∑ i_1, ‖f i_1 (x i)‖‖
  rw [norm_prod, one_mul]; gcongr with i
  --> i : ι;  a✝ : i ∈ univ  ⊢ ‖f i (x i)‖ ≤ ‖∑ i_1, ‖f i_1 (x i)‖‖
  exact (single_le_sum (f := fun j => ‖f j (x i)‖) (by simp) (mem_univ i)).trans (le_abs_self _)
lemma PB.cc {F : (ι → V) → 𝕜} (h : Continuous F) (k : HasCompactSupport F) : PB F := by
  obtain ⟨C, p, c⟩ := (BI.cc (f := fun x => F x * ((∏ i, ga (-1) (x i) : ℝ) : 𝕜)) (by fun_prop) k.mul_right).1.b
  --> C : ℝ;  p : 0 ≤ C;  c : ∀ (x : ι → V), ‖F x * ↑(∏ i, ga (-1) (x i))‖ ≤ C
  refine ⟨h.measurable, _, C, ga_bi one_pos, p, fun x => ?_⟩
  --> x : ι → V  ⊢ ‖F x‖ ≤ C * ∏ i, ‖ga 1 (x i)‖
  grw [← c x]; /-> ⊢ ‖F x‖ ≤ ‖F x * ↑(∏ i, ga (-1) (x i))‖ * ∏ i, ‖ga 1 (x i)‖ -/ simp [mul_assoc, ← prod_mul_distrib, ga, ← Real.exp_add]
lemma mp_eq (e : κ ≃ ι) : MeasurePreserving fun x : ι → α => x ∘ e :=
  (volume_measurePreserving_piCongrLeft (fun _ => α) e).symm
lemma mp_sub (p : ι → Prop) [DecidablePred p] : MeasurePreserving fun x : ι → α => (fun i : {i // p i} => x i, fun i : {i // ¬p i} => x i) :=
  volume_preserving_piEquivPiSubtypeProd (fun _ => α) p
lemma mp_one [DecidableEq ι] (j : ι) : MeasurePreserving fun x : ι → α => (x j, fun i : {i // ¬i = j} => x i) := by
  let _ : Fintype {i // i = j} := Subtype.fintype _
  have : MeasurePreserving fun x : {i // i = j} → α => x default := volume_preserving_piUnique fun _ => α
  exact (this.prod (.id volume)).comp (mp_sub (· = j))
lemma PB.perm (h : PB F) (e : ι ≃ κ) : PB fun x => F (x ∘ e) := by
  obtain ⟨m, f, C, a, b, c⟩ := h
  --> m : Measurable F;  f : α → ℝ;  C : ℝ;  a : BI f;  b : 0 ≤ C
  --> c : ∀ (x : ι → α), ‖F x‖ ≤ C * ∏ i, ‖f (x i)‖
  exact ⟨m.comp (mp_eq e).1, f, C, a, b, fun x => by rw [← e.prod_comp]; /-> x : κ → α  ⊢ ‖F (x ∘ ⇑e)‖ ≤ C * ∏ i, ‖f (x (e i))‖ -/ exact c _⟩
structure Kato (k : V → ℝ) : Prop where
  m : Measurable k
  b : ∃ f g : V → ℝ, Bd f ∧ Integrable g ∧ ∀ x, k x = f x + g x
variable {k l β : V → ℝ}
lemma Bd.kato (h : Bd k) : Kato k := ⟨h.m, k, 0, h, by simp, by simp⟩
lemma Kato.sub (h : Kato k) (j : Bd l) : Kato fun x => k x - l x := by
  obtain ⟨m, f, g, a, b, c⟩ := h
  --> m : Measurable k;  f g : V → ℝ;  a : Bd f;  b : Integrable g volume;  c : ∀ (x : V), k x = f x + g x
  exact ⟨m.sub j.m, _, g, a.sub j, b, fun x => by rw [c]; /-> x : V  ⊢ f x + g x - l x = f x - l x + g x -/ ring⟩
lemma Kato.two (h : Kato k) {f : V → 𝕜} {g : α → 𝕜} {u : α → V} (a : BI f) (b : Integrable g) (m : Measurable u) :
    Integrable fun p : V × α => k (p.1 - u p.2) * (f p.1 * g p.2) := by
  obtain ⟨-, p, q, c, d, e⟩ := h
  --> p q : V → ℝ;  c : Bd p;  d : Integrable q volume;  e : ∀ (x : V), k x = p x + q x
  have s : MeasurePreserving fun p : α × V => (p.1, p.2 - u p.1) :=
    (MeasurePreserving.id volume).skew_product (g := fun x y => y - u x) (by fun_prop) (ae_of_all _ fun _ => map_sub_right_eq_self ..)
  have x := (a.1.comp measurable_fst).imul (((hI b).prod (hI d.ofReal)).comp (s.comp Measure.measurePreserving_swap)).1
  --> x : Integrable (fun x => f x.1 * (g (((fun p => (p.1, p.2 - u p.1)) ∘ Prod.swap) x).1 * ↑(q (((fun p => (p.1, p.2 - u p.1)) ∘ Prod.swap) x).2))) volume
  have c : Bd fun x => (p x : 𝕜) := ⟨RCLike.measurable_ofReal.comp c.m, by simpa using c.b⟩
  refine ieq (x.add ((c.comp (u := fun p : V × α => p.1 - u p.2) (by fun_prop)).imul (a.2.mul_prod b))) fun x => ?_
  --> x : V × α
  --> ⊢ ((fun x => f x.1 * (g (((fun p => (p.1, p.2 - u p.1)) ∘ Prod.swap) x).1 * ↑(q (((fun p => (p.1, p.2 - u p.1)) ∘ Prod.swap) x).2))) + fun x => ↑(p (x.1 - u x.2)) * (f x.1 * g x.2)) x = ↑(k (x.1 - u x.2)) * (f x.1 * g x.2)
  simp [e]; /-> ⊢ f x.1 * (g x.2 * ↑(q (x.1 - u x.2))) + … = ((algebraMap ℝ 𝕜) (p (x.1 - u x.2)) + (algebraMap ℝ 𝕜) (q (x.1 - u x.2))) * (f x.1 * g x.2) -/ ring
lemma Kato.pi (h : Kato k) {F : (ι → V) → ℝ} (a : PB F) (i j) : Integrable fun x => k (x i - x j) * F x := by
  classical
  by_cases ne : j = i
  --> ne : j = i
  · simpa [ne] using a.bi.2.const_mul (k 0)
  --> ne : ¬j = i
  obtain ⟨m, f, C, a, b, c⟩ := a
  --> m : Measurable F;  f : V → ℝ;  C : ℝ;  a : BI f;  b : 0 ≤ C
  --> c : ∀ (x : ι → V), ‖F x‖ ≤ C * ∏ i, ‖f (x i)‖
  have := (((hI (h.two (u := fun x : {j // ¬j = i} → V => x ⟨j,ne⟩) a (BI.pi fun _ => a).2 (by fun_prop))).comp (mp_one i)).1.norm).const_mul C
  --> this : Integrable (fun x => C * ‖↑(k ((x i, fun i_1 => x ↑i_1).1 - (x i, fun i_1 => x ↑i_1).2 ⟨j, ne⟩)) * (f (x i, fun i_1 => x ↑i_1).1 * ∏ i_1, f ((x i, fun i_2 => x ↑i_2).2 i_1))‖) volume
  refine this.mono' (by have := h.m; exact Measurable.aestronglyMeasurable (by fun_prop)) (ae_of_all _ fun x => ?_)
  --> x : ι → V
  --> ⊢ ‖k (x i - x j) * F x‖ ≤ C * ‖↑(k ((x i, fun i_1 => x ↑i_1).1 - (x i, fun i_1 => x ↑i_1).2 ⟨j, ne⟩)) * (f (x i, fun i_1 => x ↑i_1).1 * ∏ i_1, f ((x i, fun i_2 => x ↑i_2).2 i_1))‖
  grw [norm_mul, c, Fintype.prod_eq_mul_prod_subtype_ne _ i]
  --> ⊢ ‖k (x i - x j)‖ * (C * (‖f (x i)‖ * ∏ i_1, ‖f (x ↑i_1)‖)) ≤ …
  simp [mul_left_comm]
def pot (k β : V → ℝ) (x : V) : ℝ := ∫ y, k (x-y) * β y
lemma Kato.hi (h : Kato k) (b : BI β) (x) : HI (fun y => k (x-y) * β y) (pot k β x) := by
  obtain ⟨-, p, q, c, d, e⟩ := h
  --> p q : V → ℝ;  c : Bd p;  d : Integrable q volume;  e : ∀ (x : V), k x = p x + q x
  exact hI (ieq (((c.comp (u := fun y => x-y) (by fun_prop)).imul b.2).add (b.1.muli (d.comp_sub_left x))) (by simp [e, add_mul]))
lemma HI.tl {f : V → 𝕜} {c} (h : HI f c) (z : V) : HI (fun x => f (z - x)) c := h.comp (Measure.measurePreserving_sub_left _ z)
lemma HI.tr {f : V → 𝕜} {c} (h : HI f c) (z : V) : HI (fun x => f (x - z)) c := h.comp (measurePreserving_sub_right _ z)
lemma Kato.bd (h : Kato k) (b : BI β) : Bd (pot k β) := by
  obtain ⟨m, p, q, ⟨-, C, _, c⟩, d, e⟩ := h
  --> m : Measurable k;  p q : V → ℝ;  C : ℝ;  left✝ : 0 ≤ C;  c : ∀ (x : V), ‖p x‖ ≤ C
  --> d : Integrable q volume;  e : ∀ (x : V), k x = p x + q x
  obtain ⟨n, D, _, f⟩ := b.1
  --> n : Measurable β;  D : ℝ;  left✝ : 0 ≤ D;  f : ∀ (x : V), ‖β x‖ ≤ D
  refine ⟨mint (by fun_prop), C * (∫ x, ‖β x‖) + (∫ x, ‖q x‖) * D, by positivity, fun x => ?_⟩
  --> x : V  ⊢ ‖pot k β x‖ ≤ (C * ∫ (x : V), ‖β x‖) + (∫ (x : V), ‖q x‖) * D
  have := ((hI b.2.norm).cmul C).add (((hI d.norm).tl x).mulc D)
  --> this : HI (fun x_1 => C * ‖β x_1‖ + ‖q (x - x_1)‖ * D) ((C * ∫ (x : V), ‖β x‖) + (∫ (x : V), ‖q x‖) * D)
  refine this.2 ▸ norm_integral_le_of_norm_le this.1 (ae_of_all _ fun y => ?_)
  --> y : V  ⊢ ‖k (x - y) * β y‖ ≤ C * ‖β y‖ + ‖q (x - y)‖ * D
  rw [e, add_mul]
  --> ⊢ ‖p (x - y) * β y + q (x - y) * β y‖ ≤ C * ‖β y‖ + ‖q (x - y)‖ * D
  exact norm_add_le_of_le (norm_mul_le_of_le (c _) le_rfl) (norm_mul_le_of_le le_rfl (f _))
def self (k β : V → ℝ) : ℝ := ∫ x, pot k β x * β x
lemma Kato.hs (h : Kato k) (b : BI β) : HI (fun x => pot k β x * β x) (self k β) := hI ((h.bd b).imul b.2)
def prs (k : V → ℝ) (x : ι → V) : ℝ := (∑ i, ∑ j, k (x i - x j)) - Fintype.card ι * k 0
def Ecl (k β : V → ℝ) (x : ι → V) : ℝ := 1/2 * prs k x - ∑ i, pot k β (x i) + 1/2 * self k β
lemma prs_eq [DecidableEq ι] (k) (x : ι → V) : prs k x = ∑ i, ∑ j ∈ univ.erase i, k (x i - x j) := by simp [prs]
lemma Kato.prs (h : Kato k) {F : (ι → V) → ℝ} (a : PB F) : Integrable fun x => prs k x * F x := by
  classical
  simp only [prs_eq, sum_mul]; /-> ⊢ Integrable (fun x => ∑ x_1, ∑ i ∈ univ.erase x_1, k (x x_1 - x i) * F x) volume -/ exact sumi fun i => sumi (h.pi a i)
lemma Kato.ecl (h : Kato k) (b : BI β) {F : (ι → V) → ℝ} (a : PB F) : Integrable fun x => Ecl k β x * F x :=
  ieq ((((h.prs a).const_mul (1/2)).sub ((Bd.sum univ fun i => (h.bd b).comp (measurable_pi_apply i)).imul a.bi.2)).add
    (a.bi.2.const_mul (1/2*self k β))) fun x => by simp [Ecl]; /-> ⊢ 2⁻¹ * (J.prs k x * F x) - (∑ i, pot k β (x i)) * F x + 2⁻¹ * self k β * F x = (2⁻¹ * J.prs k x - ∑ i, pot k β (x i) + 2⁻¹ * self k β) * F x -/ ring
lemma Ecl_lin {m} (h : Kato k) (j : Kato l) (b : BI β) (c d : ℝ) (e : ∀ x, m x = c * k x + d * l x) (x : ι → V) :
    Ecl m β x = c * Ecl k β x + d * Ecl l β x := by
  have p (x) : pot m β x = _ := ((((h.hi b x).cmul c).add ((j.hi b x).cmul d)).eq (fun y => by rw [e]; ring) rfl).2
  --> p : ∀ (x : V), pot m β x = c * pot k β x + d * pot l β x
  have q : self m β = _ := ((((h.hs b).cmul c).add ((j.hs b).cmul d)).eq (fun y => by rw [p]; ring) rfl).2
  --> q : self m β = c * self k β + d * self l β
  simp only [Ecl, prs, p, q, e, sum_add_distrib, ← mul_sum]; ring
lemma Ecl_sq {X : V → ℝ} (a : BI X) (b : BI β) (h : ∀ x y, ∫ z, X (x-z) * X (y-z) = k (x-y)) (x : ι → V) :
    HI (fun z => (∑ i, X (x i - z) - ∫ y, X (y-z) * β y)^2) (2 * Ecl k β x + Fintype.card ι * k 0) := by
  let c z := ∫ y, X (y-z) * β y
  have i : Integrable fun p : V × V => X (p.2-p.1) * β p.2 :=
    ieq (b.2.convolution_integrand (ContinuousLinearMap.mul ℝ ℝ) a.2.comp_neg) (by simp [mul_comm])
  have cb : Bd c := by convert (a.1.comp measurable_neg).kato.bd b; ext; /-> x✝ : V  ⊢ c x✝ = pot (fun x => X (-x)) β x✝ -/ simp [pot, c]
  have s {f : V → ℝ} (h : Bd f) : HI (fun z => f z * c z) (∫ y, (∫ z, f z * X (y-z)) * β y) := by
    have := hI ((h.comp measurable_fst).imul i)
    --> this : HI (fun x => f x.1 * (X (x.2 - x.1) * β x.2)) (∫ (x : V × V), f x.1 * (X (x.2 - x.1) * β x.2))
    refine this.fub.eq (fun z => integral_const_mul (f z) _) (this.fub'.2.symm.trans ?_)
    --> ⊢ ∫ (x : V) (x_1 : V), f (x_1, x).1 * (X ((x_1, x).2 - (x_1, x).1) * β (x_1, x).2) = ∫ (y : V), (∫ (z : V), f z * X (y - z)) * β y
    simp only [← mul_assoc, integral_mul_const]
  have t (x : V) : HI (fun z => X (x-z) * c z) (pot k β x) := by simpa only [h, pot] using s (a.tl x).1
  have u : HI (fun z => c z * c z) (self k β) := by simpa only [mul_comm (c _) (X _), (t _).2, self] using s cb
  have v := HI.sum univ fun i => HI.sum univ fun j => ⟨((a.tl (x i)).mul (a.tl (x j)).1).2, h _ _⟩
  --> v : HI (fun x_1 => ∑ i, ∑ i_1, X (x i - x_1) * X (x i_1 - x_1)) (∑ i, ∑ i_1, k (x i - x i_1))
  refine ((v.sub ((HI.sum univ fun i => t (x i)).cmul 2)).add u).eq (fun z => ?_) (by unfold Ecl prs; /-> ⊢ ∑ i, ∑ i_1, k (x i - x i_1) - 2 * ∑ i, pot k β (x i) + self k β = 2 * (1 / 2 * (∑ i, ∑ j, k (x i - x j) - ↑(Fintype.card ι) * k 0) - ∑ i, pot k β (x i) + 1 / 2 * self k β) + ↑(Fintype.card ι) * k 0 -/ ring)
  --> z : V  ⊢ ∑ i, ∑ i_1, X (x i - z) * X (x i_1 - z) - 2 * ∑ i, X (x i - z) * c z + c z * c z = …
  simp only [← mul_sum, ← sum_mul, c]; /-> ⊢ (∑ i, X (x i - z)) * ∑ i, X (x i - z) - 2 * ((∑ i, X (x i - z)) * ∫ (y : V), X (y - z) * β y) + (∫ (y : V), X (y - z) * β y) * ∫ (y : V), X (y - z) * β y = … -/ ring
lemma ga_sq {s t} (p : s + t ≠ 0) (x z : V) : ga s (x-z) * ga t z = ga (s*t/(s+t)) x * ga (s+t) (z - (s/(s+t)) • x) := by
  simp only [ga, ← Real.exp_add, norm_sub_sq_real, norm_smul, mul_pow, Real.norm_eq_abs, sq_abs, inner_smul_right, real_inner_comm z]
  --> ⊢ rexp (-s * (‖x‖ ^ 2 - 2 * ⟪z, x⟫ + ‖z‖ ^ 2) + -t * ‖z‖ ^ 2) = rexp (-(s * t / (s + t)) * ‖x‖ ^ 2 + -(s + t) * (‖z‖ ^ 2 - 2 * (s / (s + t) * ⟪z, x⟫) + (s / (s + t)) ^ 2 * ‖x‖ ^ 2))
  congr 1; field_simp; /-> ⊢ (-(s * (‖x‖ ^ 2 - 2 * ⟪z, x⟫ + ‖z‖ ^ 2)) + -(‖z‖ ^ 2 * t)) * (s + t) = -(s * ‖x‖ ^ 2 * t) + -((s + t) * (‖z‖ ^ 2 * (s + t) - s * 2 * ⟪z, x⟫) + s ^ 2 * ‖x‖ ^ 2) -/ ring
lemma ga_conv {s t} (p : 0 < s + t) (x y : V) : HI (fun z => ga s (x-z) * ga t (y-z)) (ga (s*t/(s+t)) (x-y) * √(π/(s+t))^3) :=
  ((((ga_hi p).tr ((s/(s+t)) • (y-x))).tl y).cmul (ga (s*t/(s+t)) (y-x))).eq (fun z => by rw [← ga_sq p.ne']; congr 1; simp only [ga]; rw [← norm_neg]; congr 4; abel) (by simp [ga, norm_sub_rev])
lemma ga_pd {t} (p : 0 < t) (b : BI β) (x : ι → V) : -(Fintype.card ι/2 : ℝ) ≤ Ecl (ga t) β x := by
  have := (Ecl_sq (k := fun x => ga t x * √(π/(2*t+2*t))^3) (ga_bi (t := 2*t) (by positivity)) b
    (fun x y => (ga_conv (by positivity) x y).2.trans (by congr 2; field_simp; ring)) x).2
  --> this : ∫ (x_1 : V), (∑ i, ga (2 * t) (x i - x_1) - ∫ (y : V), ga (2 * t) (y - x_1) * β y) ^ 2 = 2 * Ecl (fun x => ga t x * √(π / (2 * t + 2 * t)) ^ 3) β x + ↑(Fintype.card ι) * (ga t 0 * √(π / (2 * t + 2 * t)) ^ 3)
  rw [Ecl_lin (ga_bi p).1.kato (ga_bi p).1.kato b (√(π/(2*t+2*t))^3) 0 (fun x => by ring), ga0] at this
  --> this : … = 2 * (√(π / (2 * t + 2 * t)) ^ 3 * Ecl (ga t) β x + 0 * Ecl (ga t) β x) + ↑(Fintype.card ι) * (1 * √(π / (2 * t + 2 * t)) ^ 3)
  have h := le_of_le_of_eq (by positivity : (0:ℝ) ≤ _) this
  --> h : 0 ≤ 2 * (√(π / (2 * t + 2 * t)) ^ 3 * Ecl (ga t) β x + 0 * Ecl (ga t) β x) + ↑(Fintype.card ι) * (1 * √(π / (2 * t + 2 * t)) ^ 3)
  have : 0 < √(π/(2*t+2*t))^3 := by positivity
  nlinarith
def ck (x : V) : ℝ := 1/‖x‖
def gk (s : Set ℝ) (x : V) : ℝ := 2/√π * ∫ t in s, ga (t^2) x
lemma gk_nn (s x) : 0 ≤ gk s x := by unfold gk ga; /-> ⊢ 0 ≤ 2 / √π * ∫ (t : ℝ) in s, rexp (-t ^ 2 * ‖x‖ ^ 2) -/ positivity
lemma gk_bd (a b) : Bd (gk (.Ioc a b)) := (Bd.const _).mul
  ⟨(StronglyMeasurable.integral_prod_right (Measurable.stronglyMeasurable (by unfold ga; fun_prop))).measurable,
  1 * volume.real (.Ioc a b), by positivity, fun x => norm_setIntegral_le_of_norm_le_const (by simp) (by simp [ga_le, sq_nonneg])⟩
lemma gk_pd {a c} (p : 0 ≤ a) (q : a ≤ c) (b : BI β) (x : ι → V) : -((c-a)/√π * Fintype.card ι) ≤ Ecl (gk (.Ioc a c)) β x := by
  let μ := volume.restrict (.Ioc a c)
  have i {f : ℝ → ℝ} (h : Bd f) : Integrable f μ := by simpa using h.imul (integrable_const (μ := μ) 1)
  have s {f : ℝ × V → ℝ} (h : Bd f) : ∫ y, (2/√π * ∫ t, f (t,y) ∂μ) * β y = 2/√π * ∫ t, (∫ y, f (t,y) * β y) ∂μ := by
    rw [integral_integral_swap (h.imul (b.2.comp_snd μ))]; /-> ⊢ ∫ (y : V), (2 / √π * ∫ (t : ℝ), f (t, y) ∂μ) * β y = 2 / √π * ∫ (y : V), ∫ (x : ℝ), f (x, y) * β y ∂μ -/ simp only [mul_assoc, integral_const_mul, integral_mul_const]
  have g : Bd fun p : ℝ × V => ga (p.1^2) p.2 := ⟨by unfold ga; fun_prop, 1, by simp [ga_le, sq_nonneg]⟩
  have m := b.m
  --> m : Measurable β
  have h : Bd fun p : ℝ × V => pot (ga (p.1^2)) β p.2 := ⟨mint (by unfold ga; fun_prop), _, by positivity, fun p =>
    norm_integral_le_of_norm_le b.2.norm (ae_of_all _ fun y => by simpa using mul_le_of_le_one_left (abs_nonneg _) (ga_le (sq_nonneg _) _))⟩
  have e1 (x) : pot (gk (.Ioc a c)) β x = 2/√π * ∫ t, pot (ga (t^2)) β x ∂μ := s (g.comp (u := fun p : ℝ × V => (p.1, x-p.2)) (by fun_prop))
  have e2 : self (gk (.Ioc a c)) β = 2/√π * ∫ t, self (ga (t^2)) β ∂μ := by simp only [self, e1]; /-> ⊢ ∫ (x : V), (2 / √π * ∫ (t : ℝ), pot (ga (t ^ 2)) β x ∂μ) * β x = 2 / √π * ∫ (t : ℝ), ∫ (x : V), pot (ga (t ^ 2)) β x * β x ∂μ -/ exact s h
  have i0 (x) : Integrable (fun t => ga (t^2) x) μ := i (g.comp measurable_prodMk_right)
  have i1 (x) : Integrable (fun t => pot (ga (t^2)) β x) μ := i (h.comp measurable_prodMk_right)
  have i2 : Integrable (fun t => self (ga (t^2)) β) μ := (h.imul (b.2.comp_snd μ)).integral_prod_left
  have K := @hI ℝ ℝ ⟨μ⟩ _
  --> K : ∀ {f : ℝ → ℝ}, Integrable f volume → HI f (∫ (x : ℝ), f x)
  have v : μ.real .univ = c-a := by simpa [μ]
  have ae : ∀ᵐ t ∂μ, -(Fintype.card ι/2 : ℝ) ≤ Ecl (ga (t^2)) β x := ae_restrict_of_forall_mem measurableSet_Ioc fun t h => ga_pd (pow_pos (p.trans_lt h.1) 2) b x
  have ic := integrable_const (μ := μ) (-(Fintype.card ι/2 : ℝ))
  --> ic : Integrable (fun x => -(↑(Fintype.card ι) / 2)) μ
  let _ : MeasureSpace ℝ := ⟨μ⟩
  have := ((((HI.sum univ fun i => HI.sum univ fun j => K (i0 (x i-x j))).sub ((K (i0 0)).cmul (Fintype.card ι))).cmul (1/2)).sub
    (HI.sum univ fun i => K (i1 (x i)))).add ((K i2).cmul (1/2))
  --> this : HI (fun x_1 => 1 / 2 * (∑ i, ∑ i_1, ga (x_1 ^ 2) (x i - x i_1) - ↑(Fintype.card ι) * ga (x_1 ^ 2) 0) - ∑ i, pot (ga (x_1 ^ 2)) β (x i) + 1 / 2 * self (ga (x_1 ^ 2)) β) ((1 / 2 * ((∑ i, ∑ i_1, ∫ (x_1 : ℝ), ga (x_1 ^ 2) (x i - x i_1)) - ↑(Fintype.card ι) * ∫ (x : ℝ), ga (x ^ 2) 0) - ∑ i, ∫ (x_1 : ℝ), pot (ga (x_1 ^ 2)) β (x i)) + 1 / 2 * ∫ (x : ℝ), self (ga (x ^ 2)) β)
  have := mul_le_mul_of_nonneg_left ((integral_mono_ae ic this.1 ae).trans this.2.le) (by positivity : 0 ≤ 2/√π)
  --> this : 2 / √π * ∫ (x : ℝ), -(↑(Fintype.card ι) / 2) ∂μ ≤ 2 / √π * …
  rw [integral_const, v, smul_eq_mul] at this
  --> this : 2 / √π * ((c - a) * -(↑(Fintype.card ι) / 2)) ≤ …
  simp only [Ecl, prs, e1, e2]; simp only [gk, ← mul_sum]; /-> ⊢ -((c - a) / √π * ↑(Fintype.card ι)) ≤ 1 / 2 * ((2 / √π * ∑ i, ∑ i_1, ∫ (t : ℝ) in Set.Ioc a c, ga (t ^ 2) (x i - x i_1)) - ↑(Fintype.card ι) * (2 / √π * ∫ (t : ℝ) in Set.Ioc a c, ga (t ^ 2) 0)) - 2 / √π * ∑ i, ∫ (t : ℝ), pot (ga (t ^ 2)) β (x i) ∂μ + 1 / 2 * (2 / √π * ∫ (t : ℝ), self (ga (t ^ 2)) β ∂μ) -/ linear_combination this
lemma kato_inv (n : ℕ) (h : n < 3) : Kato fun x => 1/‖x‖^n := by
  refine ⟨by fun_prop, (Metric.ball 0 1)ᶜ.indicator fun x => 1/‖x‖^n, (Metric.ball 0 1).indicator fun x => 1/‖x‖^n,
    ⟨.indicator (by fun_prop) measurableSet_ball.compl, 1, by simp, fun x => ?_⟩, ?_, fun x => (Set.indicator_compl_add_self_apply _ (fun x : V => 1/‖x‖^n) _).symm⟩
  --> x : V  ⊢ ‖(Metric.ball 0 1)ᶜ.indicator (fun x => 1 / ‖x‖ ^ n) x‖ ≤ 1
  · rw [Set.indicator]; split_ifs with h <;> simp at h ⊢
    --> h : 1 ≤ ‖x‖  ⊢ (‖x‖ ^ n)⁻¹ ≤ 1
    exact inv_le_one_of_one_le₀ (one_le_pow₀ h)
  --> ⊢ Integrable ((Metric.ball 0 1).indicator fun x => 1 / ‖x‖ ^ n) volume
  · exact (integrableOn_ball_of_norm_le_rpow (C := 1) (α := n) (by simp) (by simpa) (by simp) (Measurable.aestronglyMeasurable (by fun_prop))).integrable_indicator measurableSet_ball
lemma kck : Kato ck := by convert kato_inv 1 (by simp); /-> x✝ : V  ⊢ ck x✝ = 1 / ‖x✝‖ ^ 1 -/ simp [ck]
lemma ga_it {x : V} (h : x ≠ 0) : Integrable fun t => ga (t^2) x :=
  ieq (integrable_exp_neg_mul_sq (b := ‖x‖^2) (by positivity)) (by simp [ga, mul_comm])
lemma ck_gk {x : V} (h : x ≠ 0) : ck x = gk (.Ioi 0) x := by
  rw [gk, icongr (g := fun t => rexp (-‖x‖^2*t^2)) (by simp [ga, mul_comm]), integral_gaussian_Ioi]
  --> ⊢ ck x = 2 / √π * (√(π / ‖x‖ ^ 2) / 2)
  simp [ck, Real.sqrt_div Real.pi_pos.le]; /-> ⊢ ‖x‖⁻¹ = √π / ‖x‖ / √π -/ field_simp
lemma gk_add {a b} (l : a ≤ b) {x : V} (h : x ≠ 0) : gk (.Ioi a) x = gk (.Ioc a b) x + gk (.Ioi b) x := by
  rw [gk, ← Set.Ioc_union_Ioi_eq_Ioi l, setIntegral_union (by simp) measurableSet_Ioi (ga_it h).integrableOn (ga_it h).integrableOn, mul_add]; /-> ⊢ (2 / √π * ∫ (x_1 : ℝ) in Set.Ioc a b, ga (x_1 ^ 2) x) + 2 / √π * ∫ (x_1 : ℝ) in Set.Ioi b, ga (x_1 ^ 2) x = … -/ rfl
lemma gk_hi {a} (p : 0 < a) : HI (gk (.Ioi a)) (π/a^2) := by
  have e : ∀ᵐ t ∂volume.restrict (.Ioi a), HI (ga (t^2)) (√π^3 * t^(-3:ℝ)) := ae_restrict_of_forall_mem measurableSet_Ioi fun t h => by
    --> t : ℝ;  h : t ∈ Set.Ioi a  ⊢ HI (ga (t ^ 2)) (√π ^ 3 * t ^ (-3))
    have := p.trans h
    --> this : 0 < t
    refine (ga_hi (by positivity)).eq (fun _ => rfl) ?_
    --> ⊢ √(π / t ^ 2) ^ 3 = √π ^ 3 * t ^ (-3)
    rw [Real.sqrt_div Real.pi_pos.le, Real.sqrt_sq this.le, Real.rpow_neg this.le]; simp; /-> ⊢ (√π / t) ^ 3 = √π ^ 3 * (t ^ 3)⁻¹ -/ ring
  have i : Integrable (fun p : ℝ × V => ga (p.1^2) p.2) ((volume.restrict (.Ioi a)).prod volume) :=
    (integrable_prod_iff (by unfold ga; fun_prop)).2 ⟨e.mono fun _ h => h.1,
      ((integrableOn_Ioi_rpow_of_lt (a := -3) (by simp) p).const_mul (√π^3)).congr (e.mono fun _ h => by simp [h.2])⟩
  refine (HI.mk i.integral_prod_right (integral_integral_swap i).symm |>.cmul (2/√π)).eq (fun _ => rfl) ?_
  --> ⊢ 2 / √π * ∫ (x : ℝ) in Set.Ioi a, ∫ (y : V), ga ((x, y).1 ^ 2) (x, y).2 = π / a ^ 2
  rw [integral_congr_ae (e.mono fun _ h => h.2), integral_const_mul, integral_Ioi_rpow_of_lt (by simp) p]
  --> ⊢ 2 / √π * (√π ^ 3 * (-a ^ (-3 + 1) / (-3 + 1))) = π / a ^ 2
  norm_num; field_simp; /-> ⊢ √π ^ 2 = π -/ simp [Real.pi_pos.le]
def sr (a : ℝ) (x : V) : ℝ := ck x - gk (.Ioc 0 a) x
lemma ksr (a) : Kato (sr a) := kck.sub (gk_bd ..)
lemma sr_eq {a} (p : 0 < a) {x : V} (h : x ≠ 0) : sr a x = gk (.Ioi a) x := by simp [sr, ck_gk h, gk_add p.le h]
lemma ae0 : ∀ᵐ x : V, x ≠ 0 := Measure.ae_ne _ _
lemma HI.ae {f g : α → 𝕜} {c} (h : HI f c) (e : ∀ᵐ x, f x = g x) : HI g c := ⟨h.1.congr e, (integral_congr_ae e).symm.trans h.2⟩
lemma sr_hi {a} (p : 0 < a) : HI (sr a) (π/a^2) := (gk_hi p).ae (ae0.mono fun _ h => (sr_eq p h).symm)
lemma sr_nn {a} (p : 0 < a) (x : V) (h : x ≠ 0) : 0 ≤ sr a x := sr_eq p h ▸ gk_nn ..
lemma ae_inj : ∀ᵐ x : ι → V, Function.Injective x := by
  classical
  refine ae_all_iff.2 fun i => ae_all_iff.2 fun j => ?_
  --> i j : ι  ⊢ ∀ᵐ (a : ι → V), a i = a j → i = j
  by_cases h : i = j; /-> h : i = j -/ simp [h]
  --> h : ¬i = j
  simp only [ae_iff, h, imp_false, not_not]
  --> ⊢ volume {a | a i = a j} = 0
  refine Measure.addHaar_submodule volume (LinearMap.eqLocus (LinearMap.proj (R := ℝ) (φ := fun _ => V) i) (.proj j)) fun e => ?_
  --> e : (LinearMap.proj i).eqLocus (LinearMap.proj j) = ⊤  ⊢ False
  obtain ⟨v, k⟩ := exists_ne (0:V)
  --> v : V;  k : v ≠ 0
  simpa [h, k.symm] using Submodule.eq_top_iff'.1 e (Pi.single j v)
lemma prs_nn (h : ∀ x ≠ 0, 0 ≤ k x) {x : ι → V} (i : Function.Injective x) : 0 ≤ prs k x := by
  classical
  rw [prs_eq]; /-> ⊢ 0 ≤ ∑ i, ∑ j ∈ univ.erase i, k (x i - x j) -/ exact sum_nonneg fun _ _ => sum_nonneg fun _ m => h _ (sub_ne_zero.2 (i.ne (ne_of_mem_erase m).symm))
def box (L d : ℝ) : Set V := WithLp.ofLp ⁻¹' Set.Icc (fun _ => (1-d)*L/2) (fun _ => (1+d)*L/2)
lemma mbox (L d) : MeasurableSet (box L d) := measurableSet_Icc.preimage (by fun_prop)
lemma vbox (L d) : volume (box L d) = .ofReal (d*L)^3 := by
  rw [box, (PiLp.volume_preserving_ofLp _).measure_preimage measurableSet_Icc.nullMeasurableSet, Real.volume_Icc_pi]
  --> ⊢ ∏ i, ENNReal.ofReal ((1 + d) * L / 2 - (1 - d) * L / 2) = ENNReal.ofReal (d * L) ^ 3
  simp; /-> ⊢ ENNReal.ofReal ((1 + d) * L / 2 - (1 - d) * L / 2) ^ 3 = ENNReal.ofReal (d * L) ^ 3 -/ ring_nf
def ind (L d : ℝ) : V → ℝ := (box L d).indicator 1
lemma ind_bi (L d) : BI (ind L d) := ⟨⟨measurable_const.indicator (mbox ..), 1, by simp, fun x => by
  --> ⊢ ‖ind L d x‖ ≤ 1
  unfold ind Set.indicator; split_ifs <;> simp⟩, (integrableOn_const (by simp [vbox])).integrable_indicator (mbox ..)⟩
lemma ind_hi {L d} (h : 0 ≤ d*L) : HI (ind L d) ((d*L)^3) := ⟨(ind_bi ..).2, by
  --> ⊢ ∫ (x : V), ind L d x = (d * L) ^ 3
  rw [ind, integral_indicator_one (mbox ..)]; /-> ⊢ volume.real (box L d) = (d * L) ^ 3 -/ simp [Measure.real, vbox, h]⟩
lemma ind_or (L d x) : x ∈ box L d ∧ ind L d x = 1 ∨ x ∉ box L d ∧ ind L d x = 0 := by by_cases h : x ∈ box L d <;> simp [ind, h]
lemma ind_nn (L d x) : 0 ≤ ind L d x := by obtain h|h := ind_or L d x <;> simp [h.2]
lemma ind_le (L d x) : ind L d x ≤ 1 := by obtain h|h := ind_or L d x <;> simp [h.2]
lemma tail (h : Integrable k) {d d' ε : ℝ} (l : d < d') (p : 0 < ε) : ∀ᶠ L in atTop,
    (∀ x ∈ box L d, ∫ y, k (x-y) * (1 - ind L d' y) ≤ ε) ∧ ∀ x ∉ box L d', ∫ y, k (x-y) * ind L d y ≤ ε := by
  have := (tendsto_setIntegral_of_antitone (s := fun R : ℝ => (Metric.ball (0:V) R)ᶜ) (fun _ => measurableSet_ball.compl)
    (fun a b h => Set.compl_subset_compl.2 (Metric.ball_subset_ball h)) ⟨0, h.norm.integrableOn⟩)
  --> this : Tendsto (fun i => ∫ (x : V) in (Metric.ball 0 i)ᶜ, ‖k x‖) atTop (𝓝 (∫ (x : V) in ⋂ n, (Metric.ball 0 n)ᶜ, ‖k x‖))
  rw [show ⋂ R : ℝ, (Metric.ball (0:V) R)ᶜ = ∅ by ext x; simpa using exists_gt _, setIntegral_empty] at this
  --> this : Tendsto (fun i => ∫ (x : V) in (Metric.ball 0 i)ᶜ, ‖k x‖) atTop (𝓝 0)
  obtain ⟨R, r⟩ := (this.eventually_le_const p).exists
  --> R : ℝ;  r : ∫ (x : V) in (Metric.ball 0 R)ᶜ, ‖k x‖ ≤ ε
  have s (x : V) (f : V → ℝ) (b : Bd f) (H : ∀ y, f y = 0 ∨ f y = 1 ∧ R ≤ ‖x-y‖) : ∫ y, k (x-y) * f y ≤ ε := by
    refine le_trans ((hI (b.muli (h.comp_sub_left x))).le ((HI.mk (h.norm.indicator measurableSet_ball.compl) (integral_indicator measurableSet_ball.compl)).tl x) fun y => ?_) r
    --> y : V  ⊢ k (x - y) * f y ≤ (Metric.ball 0 R)ᶜ.indicator (fun a => ‖k a‖) (x - y)
    obtain e|e := H y
    --> e : f y = 0
    · simp [e, Set.indicator_nonneg]
    --> e : f y = 1 ∧ R ≤ ‖x - y‖
    · simp [e, le_abs_self]
  filter_upwards [(tendsto_id.const_mul_atTop (sub_pos.2 l)).eventually_ge_atTop (2*R)] with L (hL : _ ≤ _ * L)
  --> L : ℝ;  hL : 2 * R ≤ (d' - d) * L
  have far {x y : V} (a : x ∈ box L d) (b : y ∉ box L d') : R ≤ ‖x-y‖ := by
    contrapose! b
    --> b : ‖x - y‖ < R  ⊢ y ∈ box L d'
    have this (i) := abs_le.1 (show |x i - y i| ≤ _ from PiLp.norm_apply_le (x-y) i)
    --> this : ∀ (i : Fin 3), -‖x - y‖ ≤ x.ofLp i - y.ofLp i ∧ x.ofLp i - y.ofLp i ≤ ‖x - y‖
    constructor <;> intro i <;> linarith [a.1 i, a.2 i, this i]
  refine ⟨fun x a => s x _ ((Bd.const _).sub (ind_bi ..).1) fun y => ?_, fun x a => s x _ (ind_bi ..).1 fun y => ?_⟩
  --> x : V;  a : x ∈ box L d;  y : V  ⊢ 1 - ind L d' y = 0 ∨ 1 - ind L d' y = 1 ∧ R ≤ ‖x - y‖
  · obtain h|h := ind_or L d' y <;> simp [h.2]; /-> h : y ∉ box L d' ∧ ind L d' y = 0  ⊢ R ≤ ‖x - y‖ -/ exact far a h.1
  --> x : V;  a : x ∉ box L d';  y : V  ⊢ ind L d y = 0 ∨ ind L d y = 1 ∧ R ≤ ‖x - y‖
  · obtain h|h := ind_or L d y <;> simp [h.2]; /-> h : y ∈ box L d ∧ ind L d y = 1  ⊢ R ≤ ‖x - y‖ -/ exact norm_sub_rev x y ▸ far h.1 a
def bg (e : ℝ) (n : ℕ) (x : V) : ℝ := 1/e^3 * ind (e*n) 1 x
lemma bg_bi (e n) : BI (bg e n) := (ind_bi ..).cmul _
lemma pot_cmul (k β c x) : pot k (fun y => c * β y) x = c * pot k β x := by simp only [pot, ← integral_const_mul, mul_left_comm]
lemma self_cmul (k β c) : self k (fun y => c * β y) = c^2 * self k β := by
  simp only [self, pot_cmul, ← integral_const_mul]; /-> ⊢ ∫ (x : V), c * pot k β x * (c * β x) = ∫ (a : V), c ^ 2 * (pot k β a * β a) -/ exact icongr fun x => by ring
lemma pot_bg (k e n x) : pot k (bg e n) x = 1/e^3 * pot k (ind (e*n) 1) x := pot_cmul ..
variable {A e : ℝ}
lemma pot_le (h : HI k A) (nn : ∀ x ≠ 0, 0 ≤ k x) (p : 0 < e) (n x) : pot k (bg e n) x ≤ 1/e^3 * A := by
  rw [pot_bg, ← (h.tl x).2]; gcongr
  --> ⊢ pot k (ind (e * ↑n) 1) x ≤ ∫ (x_1 : V), k (x - x_1)
  exact integral_mono_ae ((ind_bi ..).1.muli (h.tl x).1) (h.tl x).1 ((Measure.ae_ne _ x).mono fun y h => mul_le_of_le_one_right (nn _ (sub_ne_zero.2 h.symm)) (ind_le ..))
lemma tend_e (p : 0 < e) : Tendsto (fun n : ℕ => e*n) atTop atTop := tendsto_natCast_atTop_atTop.const_mul_atTop p
lemma pot_nn (nn : ∀ x ≠ 0, 0 ≤ k x) (p : 0 < e) (n x) : 0 ≤ pot k (bg e n) x * bg e n x := by
  have this (y) : 0 ≤ bg e n y := mul_nonneg (by positivity) (ind_nn ..)
  exact mul_nonneg (integral_nonneg_of_ae ((Measure.ae_ne _ x).mono fun y h => mul_nonneg (nn _ (sub_ne_zero.2 h.symm)) (this y))) (this x)
lemma self_ge (K : Kato k) (h : HI k A) (nn : ∀ x ≠ 0, 0 ≤ k x) (p : 0 < e) {B} (l : B < A) :
    ∀ᶠ n : ℕ in atTop, 1/e^3 * B * n^3 ≤ self k (bg e n) := by
  obtain ⟨t, a, b, c⟩ := ((((by fun_prop : Continuous fun t : ℝ => (A-t)*(1-t)^3).tendsto' 0 A (by simp)).mono_left nhdsWithin_le_nhds).eventually_const_le l |>.and (Ioo_mem_nhdsGT one_pos)).exists
  --> t : ℝ;  a : B ≤ (A - t) * (1 - t) ^ 3;  b : 0 < t;  c : t < 1
  filter_upwards [(tend_e p).eventually (tail h.1 (show 1-t < 1 by linarith) b)] with n H
  --> n : ℕ
  --> H : (∀ x ∈ box (e * ↑n) (1 - t), ∫ (y : V), k (x - y) * (1 - ind (e * ↑n) 1 y) ≤ t) ∧ ∀ x ∉ box (e * ↑n) 1, ∫ (y : V), k (x - y) * ind (e * ↑n) (1 - t) y ≤ t
  have en : 0 ≤ e*n := by positivity
  grw [a]
  --> ⊢ 1 / e ^ 3 * ((A - t) * (1 - t) ^ 3) * ↑n ^ 3 ≤ self k (bg e n)
  refine le_trans (le_of_eq (by field_simp)) (((ind_hi (mul_nonneg (sub_pos.2 c).le en)).cmul (1/e^3*(A-t)*(1/e^3))).le (K.hs (bg_bi e n)) fun x => ?_)
  --> x : V  ⊢ 1 / e ^ 3 * (A - t) * (1 / e ^ 3) * ind (e * ↑n) (1 - t) x ≤ pot k (bg e n) x * bg e n x
  obtain g|g := ind_or (e*n) (1-t) x
  --> g : x ∈ box (e * ↑n) (1 - t) ∧ ind (e * ↑n) (1 - t) x = 1
  · have m : x ∈ box (e*n) 1 := by constructor <;> intro i <;> nlinarith [g.1.1 i, g.1.2 i]
    rw [g.2, bg, ind, Set.indicator_of_mem m, pot_bg]; simp only [Pi.one_apply, mul_one]; gcongr
    --> ⊢ A - t ≤ pot k (ind (e * ↑n) 1) x
    have := H.1 x g.1
    --> this : ∫ (y : V), k (x - y) * (1 - ind (e * ↑n) 1 y) ≤ t
    simp only [mul_sub, mul_one, ((h.tl x).sub (K.hi (ind_bi ..) x)).2] at this; /-> this : A - pot k (ind (e * ↑n) 1) x ≤ t -/ linarith
  --> g : x ∉ box (e * ↑n) (1 - t) ∧ ind (e * ↑n) (1 - t) x = 0
  · simpa [g.2] using pot_nn nn p n x
lemma Ecl_sr (a) (b : BI β) (x : ι → V) : Ecl ck β x = Ecl (sr a) β x + Ecl (gk (.Ioc 0 a)) β x := by
  simpa using Ecl_lin (m := ck) (ksr a) (gk_bd 0 a).kato b 1 1 (by simp [sr]) x
lemma Ecl_ge (h : HI k A) (nn : ∀ x ≠ 0, 0 ≤ k x) (p : 0 < e) (n) (x : ι → V) :
    1/2 * prs k x - 1/e^3*A * Fintype.card ι + 1/2 * self k (bg e n) ≤ Ecl k (bg e n) x := by
  have := sum_le_sum (s := univ) fun i _ => pot_le h nn p n (x i)
  --> this : ∑ i, pot k (bg e n) (x i) ≤ ∑ i, 1 / e ^ 3 * A
  simp only [sum_const, card_univ, nsmul_eq_mul] at this
  --> this : ∑ i, pot k (bg e n) (x i) ≤ ↑(Fintype.card ι) * (1 / e ^ 3 * A)
  unfold Ecl; /-> ⊢ … ≤ 1 / 2 * prs k x - ∑ i, pot k (bg e n) (x i) + 1 / 2 * self k (bg e n) -/ linarith
lemma sr_ge (p : 0 < e) (n) {x : ι → V} (i : Function.Injective x) : -(1/e^3*π * Fintype.card ι) ≤ Ecl (sr 1) (bg e n) x := by
  have : 0 ≤ self (sr 1) (bg e n) := integral_nonneg (pot_nn (sr_nn one_pos) p n)
  linarith [Ecl_ge (sr_hi one_pos) (sr_nn one_pos) p n x, prs_nn (sr_nn one_pos) i]
lemma stable (p : 0 < e) (n) {x : ι → V} (i : Function.Injective x) : -((1/e^3*π + 1/√π) * Fintype.card ι) ≤ Ecl ck (bg e n) x := by
  rw [Ecl_sr 1 (bg_bi e n)]; /-> ⊢ -((1 / e ^ 3 * π + 1 / √π) * ↑(Fintype.card ι)) ≤ Ecl (sr 1) (bg e n) x + Ecl (gk (Set.Ioc 0 1)) (bg e n) x -/ linear_combination sr_ge p n i + gk_pd le_rfl zero_le_one (bg_bi e n) x
lemma neutral (p : 0 < e) {d t : ℝ} (l : 1 < d) (q : 0 < t) : ∃ c : ℝ, 0 < c ∧ ∀ᶠ n : ℕ in atTop, ∀ N, N = n^3 → ∀ x : Fin N → V, Function.Injective x →
    c * (∑ i, (1 - ind (e*n) d (x i)) - 6*t*N) ≤ Ecl ck (bg e n) x := by
  have r : 0 < 1/e^3 := by positivity
  obtain ⟨A, A0, hA⟩ : ∃ A, 0 < A ∧ 1/e^3*A*t^2 = 1/e^3*π + 1/√π := ⟨(1/e^3*π + 1/√π)*e^3/t^2, by positivity, by field_simp⟩
  obtain ⟨a, a0, a1, ha⟩ : ∃ a, 0 < a ∧ a ≤ 1 ∧ π/a^2 - π/1^2 = A :=
    ⟨√(π/(A+π)), by positivity, Real.sqrt_le_one.2 (by bound), by rw [Real.sq_sqrt (by positivity)]; field_simp; /-> ⊢ A + π - π = A -/ ring⟩
  have ad (x) : gk (.Ioc 0 1) x = 1 * gk (.Ioc 0 a) x + 1 * gk (.Ioc a 1) x := by
    have c : Continuous fun t => ga (t^2) x := by unfold ga; /-> ⊢ Continuous fun t => rexp (-t ^ 2 * ‖x‖ ^ 2) -/ fun_prop
    rw [gk, ← Set.Ioc_union_Ioc_eq_Ioc a0.le a1, setIntegral_union (by simp) measurableSet_Ioc c.integrableOn_Ioc c.integrableOn_Ioc]; /-> ⊢ 2 / √π * (∫ (x_1 : ℝ) in Set.Ioc 0 a, ga (x_1 ^ 2) x ∂volume + ∫ (x_1 : ℝ) in Set.Ioc a 1, ga (x_1 ^ 2) x ∂volume) = … -/ simp [gk, mul_add]
  have h : HI (gk (.Ioc a 1)) A := ((sr_hi a0).sub (sr_hi one_pos)).eq (by simp [sr, ad]) ha
  refine ⟨1/e^3*A*t/2, by positivity, ?_⟩
  --> ⊢ ∀ᶠ (n : ℕ) in atTop, ∀ (N : ℕ), N = n ^ 3 → ∀ (x : Fin N → V), Function.Injective x → 1 / e ^ 3 * A * t / 2 * … ≤ Ecl ck (bg e n) x
  have t1 : A*(1-t) < A := by nlinarith
  filter_upwards [(tend_e p).eventually (tail h.1 l (half_pos A0)), self_ge (gk_bd ..).kato h (fun _ _ => gk_nn ..) p t1] with n H S N hN x i
  --> n : ℕ
  --> H : (∀ x ∈ box (e * ↑n) 1, ∫ (y : V), gk (Set.Ioc a 1) (x - y) * (1 - ind (e * ↑n) d y) ≤ A / 2) ∧ ∀ x ∉ box (e * ↑n) d, ∫ (y : V), gk (Set.Ioc a 1) (x - y) * ind (e * ↑n) 1 y ≤ A / 2
  --> S : 1 / e ^ 3 * (A * (1 - t)) * ↑n ^ 3 ≤ self (gk (Set.Ioc a 1)) (bg e n);  N : ℕ;  hN : N = n ^ 3
  --> x : Fin N → V;  i : Function.Injective x
  have hN : (n:ℝ)^3 = N := by simp [hN]
  have P := gk_pd a0.le a1 ((bg_bi e n).cmul (1-t)) x
  --> P : -((1 - a) / √π * ↑(Fintype.card (Fin N))) ≤ Ecl (gk (Set.Ioc a 1)) (fun x => (1 - t) * bg e n x) x
  have Q := gk_pd le_rfl a0.le (bg_bi e n) x
  --> Q : -((a - 0) / √π * ↑(Fintype.card (Fin N))) ≤ Ecl (gk (Set.Ioc 0 a)) (bg e n) x
  have R := sr_ge p n i
  --> R : -(1 / e ^ 3 * π * ↑(Fintype.card (Fin N))) ≤ Ecl (sr 1) (bg e n) x
  have PL := pot_le h (fun _ _ => gk_nn ..) p n
  --> PL : ∀ (x : V), pot (gk (Set.Ioc a 1)) (bg e n) x ≤ 1 / e ^ 3 * A
  have U : ∑ i, pot (gk (.Ioc a 1)) (bg e n) (x i) ≤ ∑ i, 1/e^3*(A/2) * (2 - (1 - ind (e*n) d (x i))) := sum_le_sum fun i _ => by
    --> i : Fin N;  x✝ : i ∈ univ
    --> ⊢ pot (gk (Set.Ioc a 1)) (bg e n) (x i) ≤ 1 / e ^ 3 * (A / 2) * (2 - (1 - ind (e * ↑n) d (x i)))
    obtain g|g := ind_or (e*n) d (x i) <;> rw [g.2]
    --> g : x i ∈ box (e * ↑n) d ∧ ind (e * ↑n) d (x i) = 1
    --> ⊢ pot (gk (Set.Ioc a 1)) (bg e n) (x i) ≤ 1 / e ^ 3 * (A / 2) * (2 - (1 - 1))
    · linarith [PL (x i)]
    --> g : x i ∉ box (e * ↑n) d ∧ ind (e * ↑n) d (x i) = 0
    --> ⊢ pot (gk (Set.Ioc a 1)) (bg e n) (x i) ≤ 1 / e ^ 3 * (A / 2) * (2 - (1 - 0))
    · grw [pot_bg, pot, H.2 _ g.1]; /-> ⊢ 1 / e ^ 3 * (A / 2) ≤ 1 / e ^ 3 * (A / 2) * (2 - (1 - 0)) -/ linarith
  have W : self (gk (.Ioc a 1)) (bg e n) ≤ 1/e^3*A*n^3 := (((gk_bd ..).kato.hs (bg_bi e n)).le (((ind_hi (L := e*n) (d := 1) (by positivity)).cmul (1/e^3)).cmul (1/e^3*A))
    fun x => mul_le_mul_of_nonneg_right (PL x) (mul_nonneg r.le (ind_nn ..))).trans (le_of_eq (by field_simp))
  rw [← mul_sum, sum_sub_distrib, Fin.sum_const, nsmul_eq_mul] at U
  --> U : … ≤ 1 / e ^ 3 * (A / 2) * (↑N * 2 - ∑ x_1, (1 - ind (e * ↑n) d (x x_1)))
  rw [Ecl_sr 1 (bg_bi e n), Ecl_lin (gk_bd ..).kato (gk_bd ..).kato (bg_bi e n) _ _ ad, Ecl.eq_1 (gk (.Ioc a 1))]
  --> ⊢ … ≤ Ecl (sr 1) (bg e n) x + (1 * Ecl (gk (Set.Ioc 0 a)) (bg e n) x + 1 * (1 / 2 * prs (gk (Set.Ioc a 1)) x - ∑ i, pot (gk (Set.Ioc a 1)) (bg e n) (x i) + 1 / 2 * self (gk (Set.Ioc a 1)) (bg e n)))
  simp only [Ecl, pot_cmul, self_cmul, ← mul_sum] at P
  --> P : … ≤ 1 / 2 * prs (gk (Set.Ioc a 1)) x - (1 - t) * ∑ i, pot (gk (Set.Ioc a 1)) (bg e n) (x i) + 1 / 2 * ((1 - t) ^ 2 * self (gk (Set.Ioc a 1)) (bg e n))
  simp only [Fintype.card_fin, hN] at P Q R S W
  --> P : -((1 - a) / √π * ↑N) ≤ …;  Q : -((a - 0) / √π * ↑N) ≤ Ecl (gk (Set.Ioc 0 a)) (bg e n) x
  --> R : -(1 / e ^ 3 * π * ↑N) ≤ Ecl (sr 1) (bg e n) x
  --> S : 1 / e ^ 3 * (A * (1 - t)) * ↑N ≤ self (gk (Set.Ioc a 1)) (bg e n)
  --> W : self (gk (Set.Ioc a 1)) (bg e n) ≤ 1 / e ^ 3 * A * ↑N
  have : 0 ≤ 1/e^3*A*t^2*N := by positivity
  linear_combination P + Q + R + t*U + t*S + t^2/2*W - N*hA + this/2
end
section
variable {ι : Type} [Fintype ι] [DecidableEq ι]
def Anti (s : ι → Bool) (ψ : (ι → V) → ℝ) : Prop := ∀ i j, i ≠ j → s i = s j → ∀ x, ψ (x ∘ Equiv.swap i j) = -ψ x
structure CC (ψ : (ι → V) → ℝ) : Prop where
  d : ContDiff ℝ (⊤ : ℕ∞) ψ
  c : HasCompactSupport ψ
abbrev eu (k : Fin 3) : V := EuclideanSpace.single k 1
def pd (ψ : (ι → V) → ℝ) (i : ι) (k : Fin 3) (x : ι → V) : ℝ := fderiv ℝ ψ x (Pi.single i (eu k))
def kd (ψ : (ι → V) → ℝ) (x : ι → V) : ℝ := ∑ i, ∑ k, pd ψ i k x^2
/-- The density of `H - E` in the length unit `b`. -/
def ed (b : ℝ) (n : ℕ) (E : ℝ) (ψ : (ι → V) → ℝ) (x : ι → V) : ℝ := 1/(2*b^2) * kd ψ x + 1/b * (Ecl ck (bg (6.448/b) n) x * ψ x^2) - E * ψ x^2
def Bound (b : ℝ) (n : ℕ) (E : ℝ) (s : ι → Bool) : Prop := ∀ ψ, CC ψ → Anti s ψ → 0 ≤ ∫ x, ed b n E ψ x
variable {ψ : (ι → V) → ℝ}
lemma CC.pb (h : CC ψ) : PB ψ := .cc h.1.continuous h.2
lemma CC.df (h : CC ψ) : Differentiable ℝ ψ := h.1.differentiable (by simp)
lemma CC.pd (h : CC ψ) (i k) : CC (pd ψ i k) := ⟨(h.1.fderiv_right (by simp)).clm_apply contDiff_const, h.2.fderiv_apply ℝ _⟩
lemma PB.rsq (h : PB ψ) : PB fun x => ψ x^2 := by simpa using h.sq
lemma CC.kd (h : CC ψ) : Integrable (kd ψ) := sumi fun i => sumi fun k => (h.pd i k).pb.rsq.bi.2
lemma CC.ed (h : CC ψ) (b n E) : HI (ed b n E ψ) (1/(2*b^2) * (∫ x, J.kd ψ x) + 1/b * (∫ x, Ecl ck (bg (6.448/b) n) x * ψ x^2) - E * ∫ x, ψ x^2) :=
  (((hI h.kd).cmul _).add ((hI (kck.ecl (bg_bi ..) h.pb.rsq)).cmul _)).sub ((hI h.pb.rsq.bi.2).cmul _)
lemma Anti.perm {s} (h : Anti s ψ) (p : Equiv.Perm ι) (k : ∀ i, s (p i) = s i) (x) : ψ (x ∘ p) = (p.sign : ℤ) * ψ x := by
  induction e : #p.support using Nat.strong_induction_on generalizing p x with | _ n ih
  --> n : ℕ
  --> ih : ∀ m < n, ∀ (p : Equiv.Perm ι), (∀ (i : ι), s (p i) = s i) → ∀ (x : ι → V), #p.support = m → ψ (x ∘ ⇑p) = ↑↑(Equiv.Perm.sign p) * ψ x
  --> e : #p.support = n
  by_cases o : p = 1; /-> o : p = 1 -/ simp [o]
  --> o : ¬p = 1
  obtain ⟨i, hi⟩ : ∃ i, p i ≠ i := by simpa [Equiv.ext_iff] using o
  have := ih _ (e ▸ Equiv.Perm.card_support_swap_mul hi) _ (fun j => by simp; grind) (x ∘ Equiv.swap i (p i)) rfl
  --> this : ψ ((x ∘ ⇑(Equiv.swap i (p i))) ∘ ⇑(Equiv.swap i (p i) * p)) = ↑↑(Equiv.Perm.sign (Equiv.swap i (p i) * p)) * ψ (x ∘ ⇑(Equiv.swap i (p i)))
  rw [h _ _ hi.symm (k i).symm] at this
  --> this : ψ ((x ∘ ⇑(Equiv.swap i (p i))) ∘ ⇑(Equiv.swap i (p i) * p)) = ↑↑(Equiv.Perm.sign (Equiv.swap i (p i) * p)) * -ψ x
  simpa [Function.comp_def, hi.symm] using this
lemma ind_scale {c : ℝ} (p : 0 < c) (L d) (x : V) : ind (c*L) d (c • x) = ind L d x := by
  classical
  simp [ind, Set.indicator_apply, box, Pi.le_def, mul_left_comm _ c, mul_div_assoc c, p]
lemma bg_scale {c : ℝ} (p : 0 < c) (e n) (f : V → ℝ) : ∫ y, f y * bg (c*e) n y = ∫ y, f (c • y) * bg e n y := by
  have := Measure.integral_comp_smul_of_nonneg volume (fun y => c^3 * (f y * bg (c*e) n y)) c (hR := p.le)
  --> this : ∫ (x : V), c ^ 3 * (f (c • x) * bg (c * e) n (c • x)) = (c ^ Module.finrank ℝ V)⁻¹ • ∫ (x : V), c ^ 3 * (f x * bg (c * e) n x)
  rw [integral_const_mul _ fun y => f y * _] at this
  --> this : … = (c ^ Module.finrank ℝ V)⁻¹ • (c ^ 3 * ∫ (a : V), f a * bg (c * e) n a)
  refine Eq.trans (by simp [p.ne']) (this.symm.trans (icongr fun x => ?_))
  --> x : V  ⊢ c ^ 3 * (f (c • x) * bg (c * e) n (c • x)) = f (c • x) * bg e n x
  simp only [bg, mul_assoc, ind_scale p]; /-> ⊢ c ^ 3 * (f (c • x) * (1 / (c * e) ^ 3 * ind (e * ↑n) 1 x)) = f (c • x) * (1 / e ^ 3 * ind (e * ↑n) 1 x) -/ field_simp
lemma Ecl_scale {c : ℝ} (p : 0 < c) (e n) (x : ι → V) : Ecl ck (bg (c*e) n) (c • x) = c⁻¹ * Ecl ck (bg e n) x := by
  have a (x y : V) : ck (c • x - c • y) = c⁻¹ * ck (x-y) := by simp [ck, ← smul_sub, norm_smul, abs_of_pos p, mul_comm]
  have b (x : V) : pot ck (bg (c*e) n) (c • x) = c⁻¹ * pot ck (bg e n) x := by rw [pot, bg_scale p]; /-> ⊢ ∫ (y : V), ck (c • x - c • y) * bg e n y = c⁻¹ * pot ck (bg e n) x -/ simp only [a, mul_assoc, integral_const_mul, pot]
  simp only [Ecl, prs, self]; rw [bg_scale p]; simp only [Pi.smul_apply, a, b, mul_assoc, integral_const_mul, ← mul_sum]
  --> ⊢ 1 / 2 * (c⁻¹ * ∑ i, ∑ i_1, ck (x i - x i_1) - ↑(Fintype.card ι) * ck 0) - c⁻¹ * ∑ i, pot ck (bg e n) (x i) + 1 / 2 * (c⁻¹ * ∫ (a : V), pot ck (bg e n) a * bg e n a) = c⁻¹ * (1 / 2 * (∑ i, ∑ j, ck (x i - x j) - ↑(Fintype.card ι) * ck 0) - ∑ i, pot ck (bg e n) (x i) + 1 / 2 * ∫ (x : V), pot ck (bg e n) x * bg e n x)
  simp [ck]; /-> ⊢ 2⁻¹ * (c⁻¹ * ∑ x_1, ∑ i, ‖x x_1 - x i‖⁻¹) - c⁻¹ * ∑ i, pot ck (bg e n) (x i) + 2⁻¹ * … = c⁻¹ * (2⁻¹ * ∑ x_1, ∑ j, ‖x x_1 - x j‖⁻¹ - ∑ i, pot ck (bg e n) (x i) + 2⁻¹ * …) -/ ring
lemma Bound.scale {b c : ℝ} (p : 0 < b) (q : 0 < c) {n E} {s : ι → Bool} (h : Bound b n E s) : Bound c n E s := by
  intro ψ a k
  --> ψ : (ι → V) → ℝ;  a : CC ψ;  k : Anti s ψ  ⊢ 0 ≤ ∫ (x : ι → V), ed c n E ψ x
  have r := div_pos p q
  --> r : 0 < b / c
  have := h (fun x => ψ ((b/c) • x)) ⟨a.1.comp (by fun_prop), a.2.comp_smul r.ne'⟩ fun i j u v x => k i j u v ((b/c) • x)
  --> this : 0 ≤ ∫ (x : ι → V), ed b n E (fun x => ψ ((b / c) • x)) x
  rw [icongr (g := fun x => ed c n E ψ ((b/c) • x)), Measure.integral_comp_smul] at this
  --> this : 0 ≤ |((b / c) ^ Module.finrank ℝ (ι → V))⁻¹| • ∫ (x : ι → V), ed c n E ψ x
  · exact nonneg_of_mul_nonneg_right this (by positivity)
  --> ⊢ ∀ (x : ι → V), ed b n E (fun x => ψ ((b / c) • x)) x = ed c n E ψ ((b / c) • x)
  intro x
  --> x : ι → V
  simp only [ed, kd, pd, fderiv_comp_smul]
  --> ⊢ 1 / (2 * b ^ 2) * ∑ x_1, ∑ x_2, ((b / c) • fderiv ℝ ψ ((b / c) • x)) (Pi.single x_1 (eu x_2)) ^ 2 + 1 / b * (Ecl ck (bg (6.448 / b) n) x * ψ ((b / c) • x) ^ 2) - E * ψ ((b / c) • x) ^ 2 = 1 / (2 * c ^ 2) * ∑ i, ∑ k, (fderiv ℝ ψ ((b / c) • x)) (Pi.single i (eu k)) ^ 2 + 1 / c * (Ecl ck (bg (6.448 / c) n) ((b / c) • x) * ψ ((b / c) • x) ^ 2) - E * ψ ((b / c) • x) ^ 2
  rw [show 6.448/c = b/c*(6.448/b) by field_simp, Ecl_scale r]
  --> ⊢ … = … + 1 / c * ((b / c)⁻¹ * Ecl ck (bg (6.448 / b) n) x * ψ ((b / c) • x) ^ 2) - E * ψ ((b / c) • x) ^ 2
  simp [mul_pow, ← mul_sum]; /-> ⊢ (b ^ 2)⁻¹ * 2⁻¹ * ((b / c) ^ 2 * ∑ i, ∑ i_1, (fderiv ℝ ψ ((b / c) • x)) (Pi.single i (eu i_1)) ^ 2) + b⁻¹ * … = (c ^ 2)⁻¹ * 2⁻¹ * … + c⁻¹ * (c / b * Ecl ck (bg (6.448 / b) n) x * ψ ((b / c) • x) ^ 2) -/ field_simp
lemma coulomb_eq {N} (n) (x : Fin N → V) : coulomb n x = Ecl ck (bg 6.448 n) x := by
  have a (f : V → ℝ) : ∫ t in Set.Icc (0 : Fin 3 → ℝ) (fun _ => n), f (∑ k, t k • edge k) = ∫ y, f y * bg 6.448 n y := by
    rw [← mul_one (6.448:ℝ), bg_scale (by norm_num), ← integral_indicator measurableSet_Icc,
      ← (EuclideanSpace.volume_preserving_symm_measurableEquiv_toLp _).integral_comp']
    --> ⊢ ∫ (x : WithLp 2 (Fin 3 → ℝ)), (Set.Icc 0 fun x => ↑n).indicator (fun t => f (∑ k, t k • edge k)) ((MeasurableEquiv.toLp 2 (Fin 3 → ℝ)).symm x) ∂volume = ∫ (y : V), f (6.448 • y) * bg 1 n y
    refine icongr fun x => ?_
    --> x : WithLp 2 (Fin 3 → ℝ)  ⊢ … = f (6.448 • x) * bg 1 n x
    have : ∑ k, x k • edge k = (6.448:ℝ) • x := by ext i; /-> i : Fin 3  ⊢ (∑ k, x.ofLp k • edge k).ofLp i = (6.448 • x).ofLp i -/ fin_cases i <;> simp [Fin.sum_univ_three, edge, mul_comm]
    have m : x ∈ box n 1 ↔ x.ofLp ∈ Set.Icc (0 : Fin 3 → ℝ) (fun _ => n) := by norm_num [box, Pi.zero_def]; /-> ⊢ (x.ofLp ≤ fun x => ↑n) → ((fun x => 0) ≤ x.ofLp ↔ 0 ≤ x.ofLp) -/ exact fun _ => .rfl
    --> m : x ∈ box (↑n) 1 ↔ x.ofLp ∈ Set.Icc 0 fun x => ↑n
    obtain h|h := ind_or n 1 x <;> rw [m] at h <;> simp [-Set.mem_Icc, bg, h, this]
  --> a : ∀ (f : V → ℝ), ∫ (t : Fin 3 → ℝ) in Set.Icc 0 fun x => ↑n, f (∑ k, t k • edge k) = ∫ (y : V), f y * bg 6.448 n y
  have b : background n = pot ck (bg 6.448 n) := funext fun x => a fun y => ck (x-y)
  rw [coulomb, a, b, Ecl, self]; congr 1; congr 1; swap; /-> ⊢ (∫ (y : V), pot ck (bg 6.448 n) y * bg 6.448 n y) / 2 = 1 / 2 * ∫ (x : V), pot ck (bg 6.448 n) x * bg 6.448 n x -/ ring
  --> ⊢ ∑ i, ∑ j < i, 1 / ‖x i - x j‖ = 1 / 2 * prs ck x
  have := sum_sum_Ioi_add_eq_sum_sum_off_diag fun i j => ck (x j-x i)
  --> this : ∑ i, ∑ j > i, (ck (x i - x j) + ck (x j - x i)) = ∑ i, ∑ j ∈ {i}ᶜ, ck (x i - x j)
  simp only [compl_singleton] at this
  --> this : ∑ i, ∑ j > i, (ck (x i - x j) + ck (x j - x i)) = ∑ x_1, ∑ x_2 ∈ univ.erase x_1, ck (x x_1 - x x_2)
  rw [prs_eq, ← this, sum_comm' (t' := univ) (s' := Ioi) (by simp)]
  --> ⊢ ∑ y, ∑ x_1 > y, 1 / ‖x x_1 - x y‖ = 1 / 2 * ∑ i, ∑ j > i, (ck (x i - x j) + ck (x j - x i))
  simp only [mul_sum]; sc i j; simp only [ck, norm_sub_rev]; /-> i : Fin N;  x✝¹ : i ∈ univ;  j : Fin N;  x✝ : j ∈ Ioi i  ⊢ 1 / ‖x i - x j‖ = 1 / 2 * (1 / ‖x i - x j‖ + 1 / ‖x i - x j‖) -/ ring
def std (N u : ℕ) (i : Fin N) : Bool := i.val < u
lemma bound_norm {b n E} {s : ι → Bool} (h : ∀ ψ, CC ψ → Anti s ψ → ∫ x, ψ x^2 = 1 → 0 ≤ ∫ x, ed b n E ψ x) : Bound b n E s := by
  intro ψ a k
  --> ψ : (ι → V) → ℝ;  a : CC ψ;  k : Anti s ψ  ⊢ 0 ≤ ∫ (x : ι → V), ed b n E ψ x
  by_cases z : ψ = 0; /-> z : ψ = 0 -/ simp [z, ed, kd, pd]
  --> z : ¬ψ = 0
  obtain ⟨x, hx⟩ := Function.ne_iff.1 z
  --> x : ι → V;  hx : ψ x ≠ 0 x
  have p : 0 < ∫ x, ψ x^2 := integral_pos_of_integrable_nonneg_nonzero (x := x) (a.1.continuous.pow 2) a.pb.rsq.bi.2 (fun _ => sq_nonneg _) (by simpa using hx)
  obtain ⟨c, hc⟩ : ∃ c, c^2 = (∫ x, ψ x^2)⁻¹ := ⟨_, Real.sq_sqrt (by positivity)⟩
  have := h (fun x => c * ψ x) ⟨contDiff_const.mul a.1, a.2.mul_left⟩ (fun i j u v x => by simp [k i j u v]) (by simp [mul_pow, integral_const_mul, hc, p.ne'])
  --> this : 0 ≤ ∫ (x : ι → V), ed b n E (fun x => c * ψ x) x
  rw [icongr (g := fun x => c^2 * ed b n E ψ x), integral_const_mul, hc] at this
  --> this : 0 ≤ (∫ (x : ι → V), ψ x ^ 2)⁻¹ * ∫ (a : ι → V), ed b n E ψ a
  · exact nonneg_of_mul_nonneg_right this (by positivity)
  --> ⊢ ∀ (x : ι → V), ed b n E (fun x => c * ψ x) x = c ^ 2 * ed b n E ψ x
  intro x
  --> hx : ψ x✝ ≠ 0 x✝
  simp [ed, kd, pd, fderiv_const_mul (a.df x), mul_pow, ← mul_sum]; /-> ⊢ (b ^ 2)⁻¹ * 2⁻¹ * (c ^ 2 * ∑ i, ∑ i_1, (fderiv ℝ ψ x) (Pi.single i (eu i_1)) ^ 2) + b⁻¹ * (Ecl ck (bg (6.448 / b) n) x * (c ^ 2 * ψ x ^ 2)) - E * (c ^ 2 * ψ x ^ 2) = c ^ 2 * ((b ^ 2)⁻¹ * 2⁻¹ * ∑ i, ∑ k, (fderiv ℝ ψ x) (Pi.single i (eu k)) ^ 2 + b⁻¹ * (Ecl ck (bg (6.448 / b) n) x * ψ x ^ 2) - E * ψ x ^ 2) -/ ring
lemma claim_iff {b} (p : 0 < b) (E) : Claim E ↔ ∀ᶠ n : ℕ in atTop, Bound b n (n^3*E) (std (n^3) (n^3/2)) := by
  refine eventually_congr (.of_forall fun n => Iff.trans ?_ ⟨Bound.scale one_pos p, Bound.scale p one_pos⟩)
  --> n : ℕ
  --> ⊢ (∀ (ψ : (Fin (n ^ 3) → Space) → ℝ), IsState (n ^ 3) (n ^ 3 / 2) ψ → ↑n ^ 3 * E ≤ energy (coulomb n) ψ) ↔ Bound 1 n (↑n ^ 3 * E) (std (n ^ 3) (n ^ 3 / 2))
  have e {ψ : (Fin (n^3) → V) → ℝ} (a : CC ψ) (o : ∫ x, ψ x^2 = 1) : 0 ≤ ∫ x, ed 1 n (n^3*E) ψ x ↔ n^3*E ≤ energy (coulomb n) ψ := by
    rw [(a.ed ..).2]; /-> ⊢ 0 ≤ ((1 / (2 * 1 ^ 2) * ∫ (x : Fin (n ^ 3) → V), kd ψ x) + 1 / 1 * ∫ (x : Fin (n ^ 3) → V), Ecl ck (bg (6.448 / 1) n) x * ψ x ^ 2) - ↑n ^ 3 * E * ∫ (x : Fin (n ^ 3) → V), ψ x ^ 2 ↔ ↑n ^ 3 * E ≤ energy (coulomb n) ψ -/ simp [o, energy, kinetic, kd, pd, coulomb_eq]
  exact ⟨fun h => bound_norm fun ψ a k o => (e a o).2 (h ψ ⟨a.1, a.2, by simpa [Anti, std] using k, o⟩),
    fun h ψ ⟨a, b, c, o⟩ => (e ⟨a,b⟩ o).1 (h ψ ⟨a,b⟩ (by simpa [Anti, std] using c))⟩
lemma hasD (h : Differentiable ℝ ψ) (i k x) : HasDerivAt (fun t : ℝ => ψ (Function.update x i (x i + t • eu k))) (pd ψ i k x) 0 := by
  have : HasDerivAt _ _ _ := (h x).hasFDerivAt.hasLineDerivAt (Pi.single i (eu k))
  --> this : HasDerivAt (fun t => ψ (x + t • Pi.single i (eu k))) ((fderiv ℝ ψ x) (Pi.single i (eu k))) 0
  refine this.congr_of_eventuallyEq (.of_forall fun t => congrArg ψ (funext fun j => ?_))
  --> t : ℝ;  j : ι  ⊢ Function.update x i (x i + t • eu k) j = (x + t • Pi.single i (eu k)) j
  by_cases e : j = i <;> simp [e]
lemma pd_perm {κ : Type} [Fintype κ] [DecidableEq κ] (h : Differentiable ℝ ψ) (e : ι ≃ κ) (i k x) :
    pd (fun x => ψ (x ∘ e)) (e i) k x = pd ψ i k (x ∘ e) := by
  refine (hasD (ψ := fun x => ψ (x ∘ e)) (by fun_prop) (e i) k x).unique ?_
  --> ⊢ HasDerivAt (fun t => ψ (Function.update x (e i) (x (e i) + t • eu k) ∘ ⇑e)) (pd ψ i k (x ∘ ⇑e)) 0
  simpa [Function.update_comp_equiv] using hasD h i k (x ∘ e)
end
end J
end
end

/-! # Fock space and normal ordering -/
section
open MeasureTheory Finset Filter Topology
open scoped Real ComplexConjugate RealInnerProductSpace
open Complex (I)
set_option maxHeartbeats 1000000  set_option autoImplicit false
noncomputable section
namespace J
instance : MeasureSpace Bool := ⟨.count⟩
instance : IsFiniteMeasure (volume : Measure Bool) := inferInstanceAs (IsFiniteMeasure Measure.count)
abbrev Om := V × Bool
instance sfp {α β : Type} [MeasureSpace α] [SigmaFinite (volume : Measure α)] [MeasureSpace β] [SigmaFinite (volume : Measure β)] :
  SigmaFinite (volume : Measure (α × β)) := inferInstanceAs (SigmaFinite (volume.prod volume))
instance sfo : SigmaFinite (volume : Measure Om) := sfp
instance sfpi {n} : SigmaFinite (volume : Measure (Fin n → Om)) := @Measure.pi.sigmaFinite _ _ _ _ _ fun _ => sfo
section
variable {α 𝕜 : Type} [MeasureSpace α] [SigmaFinite (volume : Measure α)] [RCLike 𝕜] {n : ℕ}
open Matrix
lemma mp_cons : MeasurePreserving fun p : α × (Fin n → α) => vecCons p.1 p.2 := by
  convert (volume_preserving_piFinSuccAbove (fun _ : Fin (n+1) => α) 0).symm using 1
  --> ⊢ (fun p => vecCons p.1 p.2) = ⇑(MeasurableEquiv.piFinSuccAbove (fun x => α) 0).symm
  ext1 p; /-> p : α × (Fin n → α)  ⊢ vecCons p.1 p.2 = (MeasurableEquiv.piFinSuccAbove (fun x => α) 0).symm p -/ simp [vecCons, Fin.consEquiv]
variable {F : (Fin (n+1) → α) → 𝕜}
lemma PB.cons (h : PB F) (y) : PB fun x => F (vecCons y x) := by
  obtain ⟨m, e, C, a, _, c⟩ := h
  --> m : Measurable F;  e : α → ℝ;  C : ℝ;  a : BI e;  left✝ : 0 ≤ C
  --> c : ∀ (x : Fin (n + 1) → α), ‖F x‖ ≤ C * ∏ i, ‖e (x i)‖
  exact ⟨m.comp (mp_cons.1.comp measurable_prodMk_left), e, C*‖e y‖, a, by positivity, fun x => by simpa [Fin.prod_univ_succ, mul_assoc] using c (vecCons y x)⟩
lemma PB.head (h : PB F) (x) : Bd fun y => F (vecCons y x) := h.bi.1.comp (mp_cons.1.comp measurable_prodMk_right)
lemma PB.an (h : PB F) {f : α → 𝕜} (k : BI f) : PB fun x => ∫ y, f y * F (vecCons y x) := by
  obtain ⟨m, e, C, a, _, c⟩ := (k.1.comp (measurable_pi_apply 0)).pb h
  --> m : Measurable fun x => f (x 0) * F x;  e : α → ℝ;  C : ℝ;  a : BI e;  left✝ : 0 ≤ C
  --> c : ∀ (x : Fin (n + 1) → α), ‖f (x 0) * F x‖ ≤ C * ∏ i, ‖e (x i)‖
  refine ⟨mint (m.comp (mp_cons.1.comp measurable_swap)), e, C*∫ y, ‖e y‖, a, by positivity, fun x => ?_⟩
  --> x : Fin n → α  ⊢ ‖∫ (y : α), f y * F (vecCons y x)‖ ≤ (C * ∫ (y : α), ‖e y‖) * ∏ i, ‖e (x i)‖
  have := ((hI a.2.norm).cmul C).mulc (∏ i, ‖e (x i)‖)
  --> this : HI (fun x_1 => C * ‖e x_1‖ * ∏ i, ‖e (x i)‖) ((C * ∫ (x : α), ‖e x‖) * ∏ i, ‖e (x i)‖)
  exact this.2 ▸ norm_integral_le_of_norm_le this.1 (ae_of_all _ fun y => by simpa [Fin.prod_univ_succ, mul_assoc] using c (vecCons y x))
end
open Matrix (vecCons)
abbrev Fk := (n : ℕ) → (Fin n → Om) → ℂ
def io (y : Om) : Fk →ₗ[ℂ] Fk := ⟨⟨fun F n x => F (n+1) (vecCons y x), fun _ _ => rfl⟩, fun _ _ => rfl⟩
lemma io_ap (y F n x) : io y F n x = F (n+1) (vecCons y x) := rfl
def As : ℕ → Submodule ℂ Fk
  | 0 => ⨅ y, ⨅ z, LinearMap.eqLocus (io z ∘ₗ io y) (-io y ∘ₗ io z)
  | k+1 => ⨅ y, (As k).comap (io y)
structure Ok (F : Fk) : Prop where
  p : ∀ n, PB (F n)
  a : ∀ k, F ∈ As k
  z : ∀ᶠ n in atTop, F n = 0
lemma Ok.sw {F} (h : Ok F) : ∀ y z, io z (io y F) = -io y (io z F) := by simpa [As, -Prod.forall] using h.a 0
lemma ev_succ {p : ℕ → Prop} : (∀ᶠ n in atTop, p n) ↔ ∀ᶠ n in atTop, p (n+1) := by
  conv_lhs => rw [← map_add_atTop_eq_nat 1, eventually_map]
lemma Ok.io {F} (h : Ok F) (y) : Ok (io y F) := ⟨fun n => (h.p _).cons y, fun k => (Submodule.mem_iInf _).1 (h.a (k+1)) y,
  (ev_succ.1 h.z).mono fun n e => by ext; /-> x✝ : Fin n → Om  ⊢ (J.io y) F n x✝ = 0 x✝ -/ simp [io_ap, e]⟩
def cr1 (g : Om → ℂ) (F : Fk) : Fk
  | 0, _ => 0
  | n+1, x => ∑ i : Fin (n+1), (-1)^i.1 * g (x i) * F n (x ∘ i.succAbove)
def cr0 (g : Om → ℂ) : Fk →ₗ[ℂ] Fk := ⟨⟨cr1 g, fun F G => by ext (_|n) <;> simp [cr1, mul_add, sum_add_distrib]⟩,
  fun c F => by ext (_|n) <;> simp [cr1, mul_sum, mul_left_comm]⟩
lemma io_cr (y g F) : io y (cr0 g F) = g y • F - cr0 g (io y F) := by
  ext n x
  --> n : ℕ;  x : Fin n → Om  ⊢ (io y) ((cr0 g) F) n x = (g y • F - (cr0 g) ((io y) F)) n x
  show cr1 g F (n+1) (vecCons y x) = g y * F n x - cr1 g (io y F) n x
  rw [cr1, Fin.sum_univ_succ, sub_eq_add_neg]; congr 1
  --> ⊢ (-1) ^ ↑0 * g (vecCons y x 0) * F n (vecCons y x ∘ Fin.succAbove 0) = g y * F n x
  · simp [Function.comp_def]
  --> ⊢ ∑ i, (-1) ^ ↑i.succ * g (vecCons y x i.succ) * F n (vecCons y x ∘ i.succ.succAbove) = -cr1 g ((io y) F) n x
  cases n <;> simp [cr1, pow_succ, io_ap, vecCons]
  --> x : Fin (n✝ + 1) → Om
  --> ⊢ ∑ x_1, (-1) ^ ↑x_1 * g (x x_1) * F (n✝ + 1) (Fin.cons y (x_1.removeNth x)) = ∑ i, (-1) ^ ↑i * g (x i) * F (n✝ + 1) (Fin.cons y (x ∘ i.succAbove))
  sc i; /-> i : Fin (n✝ + 1);  x✝ : i ∈ univ  ⊢ (-1) ^ ↑i * g (x i) * F (n✝ + 1) (Fin.cons y (i.removeNth x)) = … -/ congr 2
lemma Ok.cr {F g} (h : Ok F) (b : BI g) : Ok (cr0 g F) := by
  refine ⟨?_, fun k => ?_, ev_succ.2 (h.z.mono fun n e => by ext; /-> n : ℕ;  e : F n = 0;  x✝ : Fin (n + 1) → Om  ⊢ (cr0 g) F (n + 1) x✝ = 0 x✝ -/ simp [cr0, cr1, e])⟩
  --> ⊢ ∀ (n : ℕ), PB ((cr0 g) F n)
  · rintro (_|n); /-> ⊢ PB ((cr0 g) F 0) -/ exact .zero
    --> n : ℕ  ⊢ PB ((cr0 g) F (n + 1))
    show PB fun x => cr1 g F (n+1) x
    simp only [cr1]; refine PB.sum _ fun i => ?_
    --> i : Fin (n + 1)  ⊢ PB fun x => (-1) ^ ↑i * g (x i) * F n (x ∘ i.succAbove)
    obtain ⟨m, e, C, a, _, c⟩ := h.p n
    --> m : Measurable (F n);  e : Om → ℝ;  C : ℝ;  a : BI e;  left✝ : 0 ≤ C
    --> c : ∀ (x : Fin n → Om), ‖F n x‖ ≤ C * ∏ i, ‖e (x i)‖
    have := b.m
    --> this : Measurable g
    refine ⟨by fun_prop, _, C, a.norm.add b.norm, ‹_›, fun x => ?_⟩
    --> x : Fin (n + 1) → Om
    --> ⊢ ‖(-1) ^ ↑i * g (x i) * F n (x ∘ i.succAbove)‖ ≤ C * ∏ i, ‖‖e (x i)‖ + ‖g (x i)‖‖
    grw [norm_mul, c, Fin.prod_univ_succAbove _ i, mul_left_comm]
    --> ⊢ C * (‖(-1) ^ ↑i * g (x i)‖ * ∏ i_1, ‖e ((x ∘ i.succAbove) i_1)‖) ≤ C * (‖‖e (x i)‖ + ‖g (x i)‖‖ * ∏ i_1, ‖‖e (x (i.succAbove i_1))‖ + ‖g (x (i.succAbove i_1))‖‖)
    gcongr <;> exact le_trans (by simp) (le_abs_self _)
  --> k : ℕ  ⊢ (cr0 g) F ∈ As k
  induction k generalizing F with
  --> ⊢ (cr0 g) F ∈ As 0
  | zero => simp [As, -Prod.forall]; intro y z; simp only [io_cr, map_sub, map_smul, h.sw y z, map_neg]; /-> y z : Om  ⊢ g y • (J.io z) F - (g z • (J.io y) F - -(cr0 g) ((J.io y) ((J.io z) F))) = -(g z • (J.io y) F - (g y • (J.io z) F - (cr0 g) ((J.io y) ((J.io z) F)))) -/ abel
  --> ih : ∀ {F : Fk}, Ok F → (cr0 g) F ∈ As k  ⊢ (cr0 g) F ∈ As (k + 1)
  | succ k ih => simp only [As, Submodule.mem_iInf, Submodule.mem_comap, io_cr]; /-> ⊢ ∀ (i : Om), g i • F - (cr0 g) ((J.io i) F) ∈ As k -/ exact fun y => sub_mem ((As k).smul_mem _ (h.a k)) (ih (h.io y))
def an0 (f : Om → ℂ) (F : Fk) : Fk := fun n x => ∫ y, conj (f y) * io y F n x
lemma Ok.ian {F f} (h : Ok F) (b : BI f) (n x) : HI (fun y => conj (f y) * J.io y F n x) (an0 f F n x) := hI (b.cj.mul ((h.p _).head x)).2
lemma io_an {F} (h : Ok F) (y f) : io y (an0 f F) = -an0 f (io y F) := by
  ext n x
  --> n : ℕ;  x : Fin n → Om  ⊢ (io y) (an0 f F) n x = (-an0 f ((io y) F)) n x
  show ∫ z, _ * io y (io z F) n x = _
  --> ⊢ ∫ (z : Om), (starRingEnd ℂ) (f z) * (io y) ((io z) F) n x = (-an0 f ((io y) F)) n x
  simp [h.sw _ y, an0, integral_neg]
lemma an_neg (f F) : an0 f (-F) = -an0 f F := by ext; /-> x✝¹ : ℕ;  x✝ : Fin x✝¹ → Om  ⊢ an0 f (-F) x✝¹ x✝ = (-an0 f F) x✝¹ x✝ -/ simp [an0, integral_neg]
lemma Ok.an {F f} (h : Ok F) (b : BI f) : Ok (an0 f F) := by
  refine ⟨fun n => (h.p _).an b.cj, fun k => ?_, (ev_succ.1 h.z).mono fun n e => by ext; /-> n : ℕ;  e : F (n + 1) = 0;  x✝ : Fin n → Om  ⊢ an0 f F n x✝ = 0 x✝ -/ simp [an0, io_ap, e]⟩
  --> k : ℕ  ⊢ an0 f F ∈ As k
  induction k generalizing F with
  --> ⊢ an0 f F ∈ As 0
  | zero => simp [As, -Prod.forall]; intro y z; /-> y z : Om  ⊢ (J.io z) ((J.io y) (an0 f F)) = -(J.io y) ((J.io z) (an0 f F)) -/ simp [io_an, h, h.io, h.sw y z, an_neg]
  --> ih : ∀ {F : Fk}, Ok F → an0 f F ∈ As k  ⊢ an0 f F ∈ As (k + 1)
  | succ k ih => simp only [As, Submodule.mem_iInf, Submodule.mem_comap, io_an h]; /-> ⊢ ∀ (i : Om), -an0 f ((J.io i) F) ∈ As k -/ exact fun y => neg_mem (ih (h.io y))
def mu0 (X : V → ℝ) : Fk →ₗ[ℂ] Fk := LinearMap.mulLeft ℂ fun _ x => (∑ i, X (x i).1 : ℝ)
lemma io_mu (y X F) : io y (mu0 X F) = (X y.1 : ℂ) • io y F + mu0 X (io y F) := by ext; /-> x✝¹ : ℕ;  x✝ : Fin x✝¹ → Om  ⊢ (io y) ((mu0 X) F) x✝¹ x✝ = (↑(X y.1) • (io y) F + (mu0 X) ((io y) F)) x✝¹ x✝ -/ simp [io_ap, mu0, Fin.sum_univ_succ, add_mul]
lemma Ok.mu {F X} (h : Ok F) (b : Bd X) : Ok (mu0 X F) := by
  refine ⟨fun n => (Bd.sum _ fun i => b.comp (by fun_prop)).cx.pb (h.p n), fun k => ?_, h.z.mono fun n e => by simp [mu0, e]⟩
  --> k : ℕ  ⊢ (mu0 X) F ∈ As k
  induction k generalizing F with
  --> ⊢ (mu0 X) F ∈ As 0
  | zero => simp [As, -Prod.forall]; intro y z; simp only [io_mu, map_add, map_smul, h.sw y z, map_neg]; /-> y z : Om  ⊢ ↑(X y.1) • -(J.io y) ((J.io z) F) + (↑(X z.1) • -(J.io y) ((J.io z) F) + -(mu0 X) ((J.io y) ((J.io z) F))) = -(↑(X z.1) • (J.io y) ((J.io z) F) + (↑(X y.1) • (J.io y) ((J.io z) F) + (mu0 X) ((J.io y) ((J.io z) F)))) -/ module
  --> ih : ∀ {F : Fk}, Ok F → (mu0 X) F ∈ As k  ⊢ (mu0 X) F ∈ As (k + 1)
  | succ k ih => simp only [As, Submodule.mem_iInf, Submodule.mem_comap, io_mu]; /-> ⊢ ∀ (i : Om), ↑(X i.1) • (J.io i) F + (mu0 X) ((J.io i) F) ∈ As k -/ exact fun y => add_mem ((As k).smul_mem _ ((h.io y).a k)) (ih (h.io y))
def ipn (n : ℕ) (F G : Fk) : ℂ := ∫ x, conj (F n x) * G n x
lemma Ok.hi {F G} (h : Ok F) (k : Ok G) (n) : HI (fun x => conj (F n x) * G n x) (ipn n F G) := hI ((h.p n).bi.cj.mul (k.p n).bi.1).2
lemma Ok.fub {F G} (h : Ok F) (k : Ok G) (n) : HI (fun y => ipn n (J.io y F) (J.io y G)) (ipn (n+1) F G) := ((h.hi k (n+1)).comp mp_cons).fub
lemma adj0 {g} (b : BI g) (n) {F G} (h : Ok F) (k : Ok G) : ipn n (cr0 g F) G = n * ipn (n-1) F (an0 g G) := by
  induction n generalizing F G with
  --> ⊢ ipn 0 ((cr0 g) F) G = ↑0 * ipn (0 - 1) F (an0 g G)
  | zero => simp [ipn, cr0, cr1]
  | succ n ih =>
    --> ih : ∀ {F G : Fk}, Ok F → Ok G → ipn n ((cr0 g) F) G = ↑n * ipn (n - 1) F (an0 g G)
    --> ⊢ ipn (n + 1) ((cr0 g) F) G = ↑(n + 1) * ipn (n + 1 - 1) F (an0 g G)
    have a := hI (((b.1.cj.comp measurable_fst).mul ((h.p n).bi.1.cj.comp measurable_snd)).imul ((k.p (n+1)).bi.comp mp_cons).2)
    --> a : HI (fun x => (starRingEnd ℂ) (g x.1) * (starRingEnd ℂ) (F n x.2) * G (n + 1) (vecCons x.1 x.2)) (∫ (x : Om × (Fin n → Om)), (starRingEnd ℂ) (g x.1) * (starRingEnd ℂ) (F n x.2) * G (n + 1) (vecCons x.1 x.2))
    have a : HI (fun y => conj (g y) * ipn n F (io y G)) (ipn n F (an0 g G)) := a.fub.eq (fun y => by simp only [mul_assoc, integral_const_mul]; /-> y : Om  ⊢ (starRingEnd ℂ) (g y) * ∫ (a : Fin n → Om), (starRingEnd ℂ) (F n a) * G (n + 1) (vecCons y a) = (starRingEnd ℂ) (g y) * ipn n F ((io y) G) -/ rfl)
      (a.fub'.2.symm.trans (icongr fun x => by rw [an0, ← integral_const_mul]; /-> x : Fin n → Om  ⊢ ∫ (x_1 : Om), (starRingEnd ℂ) (g (x_1, x).1) * (starRingEnd ℂ) (F n (x_1, x).2) * G (n + 1) (vecCons (x_1, x).1 (x_1, x).2) = ∫ (a : Om), (starRingEnd ℂ) (F n x) * ((starRingEnd ℂ) (g a) * (io a) G n x) -/ exact icongr fun y => by rw [io_ap]; /-> y : Om  ⊢ (starRingEnd ℂ) (g (y, x).1) * (starRingEnd ℂ) (F n (y, x).2) * G (n + 1) (vecCons (y, x).1 (y, x).2) = (starRingEnd ℂ) (F n x) * ((starRingEnd ℂ) (g y) * G (n + 1) (vecCons y x)) -/ ring))
    have c : HI (fun y => n * ipn (n-1) (io y F) (io y (an0 g G))) (n * ipn n F (an0 g G)) := by
      cases n; exact ⟨by simp, by simp⟩; exact (h.fub (k.an b) _).cmul _
    rw [← ((h.cr b).fub k n).2]
    --> ⊢ ∫ (x : Om), ipn n ((io x) ((cr0 g) F)) ((io x) G) = ↑(n + 1) * ipn (n + 1 - 1) F (an0 g G)
    refine ((a.add c).eq (fun y => .symm ?_) (by simp; ring)).2
    --> y : Om
    --> ⊢ ipn n ((io y) ((cr0 g) F)) ((io y) G) = (starRingEnd ℂ) (g y) * ipn n F ((io y) G) + ↑n * ipn (n - 1) ((io y) F) ((io y) (an0 g G))
    refine ((((h.hi (k.io y) n).cmul (conj (g y))).sub (((h.io y).cr b).hi (k.io y) n)).eq (fun x => by simp [io_cr]; ring) ?_).2
    --> ⊢ … - ipn n ((cr0 g) ((io y) F)) ((io y) G) = (starRingEnd ℂ) (g y) * ipn n F ((io y) G) + …
    rw [ih (h.io y) (k.io y), io_an k]; simp [ipn, integral_neg]; /-> ⊢ ((starRingEnd ℂ) (g y) * ∫ (x : Fin n → Om), (starRingEnd ℂ) (F n x) * (io y) G n x) - ↑n * ∫ (x : Fin (n - 1) → Om), (starRingEnd ℂ) ((io y) F (n - 1) x) * an0 g ((io y) G) (n - 1) x = ((starRingEnd ℂ) (g y) * ∫ (x : Fin n → Om), (starRingEnd ℂ) (F n x) * (io y) G n x) + -(↑n * ∫ (a : Fin (n - 1) → Om), (starRingEnd ℂ) ((io y) F (n - 1) a) * an0 g ((io y) G) (n - 1) a) -/ ring
def FS : Submodule ℂ Fk where
  carrier := Ok
  zero_mem' := ⟨fun _ => .zero, by simp, by simp⟩
  add_mem' h k := ⟨fun n => (h.1 n).add (k.1 n), fun n => add_mem (h.2 n) (k.2 n), (h.3.and k.3).mono fun _ e => by simp [e]⟩
  smul_mem' c _ h := ⟨fun n => (h.1 n).cmul c, fun n => (As n).smul_mem c (h.2 n), h.3.mono fun _ e => by simp [e]⟩
def Fo : Type := FS
instance : AddCommGroup Fo := FS.addCommGroup
instance : Module ℂ Fo := FS.module
def Fo.v (F : Fo) : Fk := F.1
lemma Fo.ok (F : Fo) : Ok F.v := F.2
@[simp] lemma Fo.add (F G : Fo) : (F+G).v = F.v + G.v := rfl
@[simp] lemma Fo.sub (F G : Fo) : (F-G).v = F.v - G.v := rfl
@[simp] lemma Fo.smul (c : ℂ) (F : Fo) : (c • F).v = c • F.v := rfl
def ip (F G : Fo) : ℂ := ∑' n, ipn n F.v G.v / n.factorial
lemma ip_sum (F G : Fo) : Summable fun n => ipn n F.v G.v / n.factorial :=
  summable_zero.congr_atTop (F.ok.z.mono fun n e => by simp [ipn, e])
lemma ipn_self (n F) : ipn n F F = (∫ x, ‖F n x‖^2 : ℝ) := by simp only [ipn, cjmul, integral_complex_ofReal]
instance core : PreInnerProductSpace.Core ℂ Fo where
  inner := ip
  conj_inner_symm F G := by simp [ip, Complex.conj_tsum, ipn, ← integral_conj, mul_comm]
  re_inner_nonneg F := by simp only [ip, ipn_self, RCLike.re_to_complex]; norm_cast; /-> ⊢ 0 ≤ ∑' (a : ℕ), (∫ (x : Fin a → Om), ‖F.v a x‖ ^ 2) / ↑a.factorial -/ positivity
  add_left F G H := by
    --> ⊢ ip (F + G) H = ip F H + ip G H
    simp only [ip, ← (ip_sum ..).tsum_add (ip_sum ..), ← add_div, ← ((F.ok.hi H.ok _).add (G.ok.hi H.ok _)).2]
    --> ⊢ ∑' (n : ℕ), ipn n (F + G).v H.v / ↑n.factorial = ∑' (b : ℕ), (∫ (x : Fin b → Om), (starRingEnd ℂ) (F.v b x) * H.v b x + (starRingEnd ℂ) (G.v b x) * H.v b x) / ↑b.factorial
    simp [ipn, add_mul]
  smul_left F G c := by simp [ip, ipn, mul_assoc, integral_const_mul, mul_div_assoc, tsum_mul_left]
instance : SeminormedAddCommGroup Fo := InnerProductSpace.Core.toSeminormedAddCommGroup (𝕜 := ℂ)
instance : InnerProductSpace ℂ Fo := .ofCore core
abbrev Ob := {f : V → ℂ // BI f}
def so (f : Ob) (s : Bool) (y : Om) : ℂ := f.1 y.1 * if y.2 = s then 1 else 0
lemma bi_bool {𝕜 : Type} [RCLike 𝕜] (f : Bool → 𝕜) : BI f := .cc (by fun_prop) (.of_compactSpace f)
lemma so_bi (f s) : BI (so f s) := f.2.prod (bi_bool fun t => if t = s then 1 else 0)
lemma int_bool {𝕜 : Type} [RCLike 𝕜] (f : Bool → 𝕜) : ∫ s, f s = ∑ s, f s := integral_count f
lemma so_int (f s) {g : Om → ℂ} (h : Bd g) : ∫ y, conj (so f s y) * g y = ∫ x, conj (f.1 x) * g (x,s) := by
  rw [← (hI ((so_bi f s).cj.mul h).2).fub'.2, int_bool]; /-> ⊢ ∑ s_1, ∫ (x : V), (starRingEnd ℂ) (so f s (x, s_1)) * g (x, s_1) = … -/ cases s <;> simp [so]
def cr (f : Ob) (s : Bool) : Fo →ₗ[ℂ] Fo := (cr0 (so f s)).restrict fun _ h => Ok.cr h (so_bi f s)
def mu {X} (b : @Bd V ℝ _ _ X) : Fo →ₗ[ℂ] Fo := (mu0 X).restrict fun _ h => Ok.mu h b
def an (f : Ob) (s : Bool) : Fo →ₗ[ℂ] Fo where
  toFun F := ⟨_, F.ok.an (so_bi f s)⟩
  map_add' F G := Subtype.ext (funext₂ fun n x => (((F.ok.ian (so_bi f s) n x).add (G.ok.ian (so_bi f s) n x)).eq (by simp [mul_add]) rfl).2)
  map_smul' c F := Subtype.ext (funext₂ fun n x => (((F.ok.ian (so_bi f s) n x).cmul c).eq (by simp [mul_left_comm]) rfl).2)
lemma an_ap (f s F n x) : (an f s F).v n x = ∫ y, conj (f.1 y) * F.v (n+1) (vecCons (y,s) x) := so_int f s ((F.ok.p _).head x)
lemma adj (f s F G) : inner ℂ (cr f s F) G = inner ℂ F (an f s G) := by
  refine (ip_sum ..).tsum_eq_zero_add.trans ?_
  --> ⊢ ipn 0 ((cr f s) F).v G.v / ↑(Nat.factorial 0) + ∑' (b : ℕ), ipn (b + 1) ((cr f s) F).v G.v / ↑(b + 1).factorial = inner ℂ F ((an f s) G)
  have e (n) : ipn n (cr f s F).v G.v = _ := adj0 (so_bi f s) n F.ok G.ok
  --> e : ∀ (n : ℕ), ipn n ((cr f s) F).v G.v = ↑n * ipn (n - 1) (FS.subtype F) (an0 (so f s) G.v)
  simp only [e, Nat.cast_zero, zero_mul, zero_div, zero_add, Nat.factorial_succ, Nat.cast_mul]
  --> ⊢ ∑' (b : ℕ), ↑(b + 1) * ipn (b + 1 - 1) (FS.subtype F) (an0 (so f s) G.v) / (↑(b + 1) * ↑b.factorial) = inner ℂ F ((an f s) G)
  exact tsum_congr fun n => mul_div_mul_left _ _ (by norm_cast)
lemma adj' (f s F G) : inner ℂ F (cr f s G) = inner ℂ (an f s F) G := by rw [← inner_conj_symm, adj, inner_conj_symm]
def ov (f g : Ob) : ℂ := ∫ x, conj (f.1 x) * g.1 x
lemma car (f s g t F) : an f s (cr g t F) = (if s = t then ov f g else 0) • F - cr g t (an f s F) := by
  refine Subtype.ext (funext₂ fun n x => ?_)
  --> n : ℕ;  x : Fin n → Om
  --> ⊢ ↑((an f s) ((cr g t) F)) n x = ↑((if s = t then ov f g else 0) • F - (cr g t) ((an f s) F)) n x
  have a : HI (fun y => conj (so f s y) * so g t y) (if s = t then ov f g else 0) :=
    ⟨((so_bi ..).cj.mul (so_bi ..).1).2, by rw [so_int _ _ (so_bi ..).1]; /-> ⊢ ∫ (x : V), (starRingEnd ℂ) (↑f x) * so g t (x, s) = if s = t then ov f g else 0 -/ split_ifs <;> simp [so, ov, *]⟩
  have b : HI (fun y => conj (so f s y) * cr0 (so g t) (io y F.v) n x) (cr0 (so g t) (an0 (so f s) F.v) n x) := by
    cases n; /-> x : Fin 0 → Om  ⊢ HI (fun y => (starRingEnd ℂ) (so f s y) * (cr0 (so g t)) ((io y) F.v) 0 x) ((cr0 (so g t)) (an0 (so f s) F.v) 0 x) -/ constructor <;> simp [cr0, cr1]
    --> x : Fin (n✝ + 1) → Om
    --> ⊢ HI (fun y => (starRingEnd ℂ) (so f s y) * (cr0 (so g t)) ((io y) F.v) (n✝ + 1) x) ((cr0 (so g t)) (an0 (so f s) F.v) (n✝ + 1) x)
    exact (HI.sum _ fun i => (F.ok.ian (so_bi f s) _ _).cmul _).eq (fun y => by simp only [mul_left_comm _ (conj _), ← mul_sum]; rfl) rfl
  exact (((a.mulc (F.v n x)).sub b).eq (g := fun y => conj (so f s y) * io y (cr0 (so g t) F.v) n x) (fun y => by simp [io_cr]; ring) rfl).2
lemma anan (f s g t F) : an f s (an g t F) = -an g t (an f s F) := by
  refine Subtype.ext (funext₂ fun n x => ?_)
  --> n : ℕ;  x : Fin n → Om  ⊢ ↑((an f s) ((an g t) F)) n x = ↑(-(an g t) ((an f s) F)) n x
  show ∫ y, conj (so f s y) * ∫ z, conj (so g t z) * io y (io z F.v) n x = -∫ z, conj (so g t z) * ∫ y, conj (so f s y) * io z (io y F.v) n x
  have := hI ((((so_bi f s).cj.prod (so_bi g t).cj).mul (g := fun p => io p.1 (io p.2 F.v) n x) ((F.ok.p _).bi.1.comp
    (mp_cons.1.comp (measurable_snd.prodMk (mp_cons.1.comp (measurable_fst.prodMk measurable_const)))))).2)
  --> this : HI (fun x_1 => (starRingEnd ℂ) (so f s x_1.1) * (starRingEnd ℂ) (so g t x_1.2) * (io x_1.1) ((io x_1.2) F.v) n x) (∫ (x_1 : Om × Om), (starRingEnd ℂ) (so f s x_1.1) * (starRingEnd ℂ) (so g t x_1.2) * (io x_1.1) ((io x_1.2) F.v) n x)
  simp only [← integral_const_mul, ← integral_neg, ← mul_assoc]
  --> ⊢ ∫ (y : Om) (a : Om), (starRingEnd ℂ) (so f s y) * (starRingEnd ℂ) (so g t a) * (io y) ((io a) F.v) n x = ∫ (a : Om) (a_1 : Om), -((starRingEnd ℂ) (so g t a) * (starRingEnd ℂ) (so f s a_1) * (io a) ((io a_1) F.v) n x)
  refine (this.fub.2.trans this.fub'.2.symm).trans (icongr fun z => icongr fun y => ?_)
  --> z y : Om
  --> ⊢ (starRingEnd ℂ) (so f s (y, z).1) * (starRingEnd ℂ) (so g t (y, z).2) * (io (y, z).1) ((io (y, z).2) F.v) n x = -((starRingEnd ℂ) (so g t z) * (starRingEnd ℂ) (so f s y) * (io z) ((io y) F.v) n x)
  simp [F.ok.sw y z, mul_comm]
def Ob.mul {X : V → ℝ} (b : Bd X) (f : Ob) : Ob := ⟨_, b.cx.bi f.2⟩
lemma mu_v {X} (b : Bd X) (F n x) : (mu b F).v n x = (∑ i, X (x i).1 : ℝ) * F.v n x := rfl
lemma an_mu {X} (b : Bd X) (f s F) : an f s (mu b F) = an (f.mul b) s F + mu b (an f s F) := by
  refine Subtype.ext (funext₂ fun n x => ?_)
  --> n : ℕ;  x : Fin n → Om
  --> ⊢ ↑((an f s) ((mu b) F)) n x = ↑((an (Ob.mul b f) s) F + (mu b) ((an f s) F)) n x
  refine (((F.ok.ian (so_bi (f.mul b) s) n x).add ((F.ok.ian (so_bi f s) n x).cmul _)).eq (g := fun y => conj (so f s y) * io y (mu0 X F.v) n x) (fun y => ?_) rfl).2
  --> y : Om
  --> ⊢ (starRingEnd ℂ) (so (Ob.mul b f) s y) * (io y) F.v n x + (fun x x_1 => ↑(∑ i, X (x_1 i).1)) n x * ((starRingEnd ℂ) (so f s y) * (io y) F.v n x) = (starRingEnd ℂ) (so f s y) * (io y) ((mu0 X) F.v) n x
  rw [io_mu]; simp only [so, Ob.mul, mu0]; split_ifs <;> simp; /-> h✝ : y.2 = s  ⊢ ↑(X y.1) * (starRingEnd ℂ) (↑f y.1) * (io y) F.v n x + (∑ i, ↑(X (x i).1)) * ((starRingEnd ℂ) (↑f y.1) * (io y) F.v n x) = (starRingEnd ℂ) (↑f y.1) * (↑(X y.1) * (io y) F.v n x + (∑ i, ↑(X (x i).1)) * (io y) F.v n x) -/ ring
lemma mu_sym {X} (b : Bd X) (F G) : inner ℂ (mu b F) G = inner ℂ F (mu b G) :=
  tsum_congr fun n => congrArg (· / _) (icongr fun x => by simp only [mu_v, map_mul, Complex.conj_ofReal]; /-> ⊢ ↑(∑ i, X (x i).1) * (starRingEnd ℂ) (F.v n x) * G.v n x = (starRingEnd ℂ) (F.v n x) * (↑(∑ i, X (x i).1) * G.v n x) -/ ring)
def G1 (F : Fo) (a b : Ob) : ℂ := ∑ s, inner ℂ (an a s F) (an b s F)
def G2 (F : Fo) (a b c d : Ob) : ℂ := ∑ s, ∑ t, inner ℂ (an b t (an a s F)) (an d t (an c s F))
def Eo (a b : Ob) (F : Fo) : Fo := ∑ s, cr a s (an b s F)
lemma ov_cj (f g) : conj (ov f g) = ov g f := by simp [ov, ← integral_conj, mul_comm]
macro "wick" : tactic => `(tactic| simp only [G1, G2, Eo, Fintype.sum_bool, map_add, map_sub, map_smul, inner_add_left, inner_add_right,
  inner_sub_left, inner_sub_right, inner_smul_left, inner_smul_right, adj, adj', car, if_true, Bool.true_eq_false, Bool.false_eq_true, if_false, map_zero, ov_cj])

lemma wG (F a b c d) : inner ℂ (Eo a b F) (Eo c d F) = ov a c * G1 F b d + G2 F b c a d := by
  wick; simp only [anan d _ a, inner_neg_right, ov_cj]; ring
lemma wH (F a b c d) : ∑ s, ∑ t, inner ℂ (cr a s (an b t F)) (cr c s (an d t F)) = 2 * ov a c * G1 F b d - G2 F b c d a := by
  wick; ring
lemma wE (F a b) : inner ℂ F (Eo a b F) = G1 F a b := by wick
lemma wT (F a b c x y z) : ∑ s, (inner ℂ (Eo a b (an c s F)) (Eo x y (an z s F)) + inner ℂ (cr z s (Eo y x F)) (cr c s (Eo b a F))) =
    ov a x * G2 F b c y z - ov y b * G2 F x c a z - ov z b * G2 F x c y a - ov y c * G2 F x b z a + 2 * (ov z c * G2 F x b y a)
      + (2 * (ov y b * ov z c) - ov z b * ov y c) * G1 F x a := by
  wick; simp only [anan b _ c, anan y _ z, anan x _ c, anan x _ b, anan z _ a, anan y _ a, map_neg, inner_neg_left, inner_neg_right]; ring
lemma wA (F a b c d) : ∑ s, inner ℂ (an d s F) (Eo a b (an c s F)) = G2 F a d b c := by
  wick; simp only [anan d _ a, anan b _ c, inner_neg_left, inner_neg_right]; ring
lemma wB (F a b c d) : ∑ s, inner ℂ (cr c s (Eo b a F)) (cr d s F) = 2 * (ov c d * G1 F a b) - ov b d * G1 F a c - G2 F a d b c := by
  wick; simp only [anan d _ a, anan b _ c, inner_neg_left, inner_neg_right, ov_cj]; ring
lemma wC (F d) : ∑ s, inner ℂ (cr d s F) (cr d s F) = 2 * ov d d * inner ℂ F F - G1 F d d := by wick; /-> ⊢ ov d d * inner ℂ F F - inner ℂ ((an d true) F) ((an d true) F) + (ov d d * inner ℂ F F - inner ℂ ((an d false) F) ((an d false) F)) = 2 * ov d d * inner ℂ F F - (inner ℂ ((an d true) F) ((an d true) F) + inner ℂ ((an d false) F) ((an d false) F)) -/ ring
lemma wX {X} (h : Bd X) (F a b) (c : ℝ) : (inner ℂ (mu h F - (c:ℂ) • F) (Eo a b F - Eo b a F)).re = (G1 F (a.mul h) b).re - (G1 F (b.mul h) a).re := by
  have e (F G : Fo) : (inner ℂ F G).re = (inner ℂ G F).re := inner_re_symm (𝕜 := ℂ) F G
  wick; simp only [an_mu, inner_add_left, Complex.conj_ofReal, Complex.re_ofReal_mul, Complex.add_re, Complex.sub_re, mu_sym h (an b _ F), e (an b _ F)]; ring
lemma ire (F : Fo) : (inner ℂ F F).re = ‖F‖^2 := inner_self_eq_norm_sq (𝕜 := ℂ) F
lemma iself (F : Fo) : inner ℂ F F = (‖F‖^2 : ℝ) := by simp [inner_self_eq_norm_sq_to_K]
lemma pauli (F d) : (G1 F d d).re ≤ 2 * (ov d d).re * ‖F‖^2 := by
  have := congrArg Complex.re (wC F d)
  --> this : (∑ s, inner ℂ ((cr d s) F) ((cr d s) F)).re = (2 * ov d d * inner ℂ F F - G1 F d d).re
  simp only [iself, Complex.re_sum, Complex.ofReal_re, Complex.sub_re, Complex.re_mul_ofReal] at this
  --> this : ∑ x, ‖(cr d x) F‖ ^ 2 = (2 * ov d d).re * ‖F‖ ^ 2 - (G1 F d d).re
  simpa using le_of_le_of_eq (by positivity : (0:ℝ) ≤ _) this
lemma G1_re (F a) : (G1 F a a).re = ∑ s, ‖an a s F‖^2 := by simp only [G1, Complex.re_sum, ire]
lemma in_le (F G : Fo) : ‖inner ℂ F G‖ ≤ ‖F‖^2 + ‖G‖^2 := (norm_inner_le_norm F G).trans (by nlinarith)
lemma G1_le (F a b) : ‖G1 F a b‖ ≤ (G1 F a a).re + (G1 F b b).re := by
  rw [G1_re, G1_re, ← sum_add_distrib]; /-> ⊢ ‖G1 F a b‖ ≤ ∑ x, (‖(an a x) F‖ ^ 2 + ‖(an b x) F‖ ^ 2) -/ exact norm_sum_le_of_le _ fun _ _ => in_le ..
lemma G2_le (F a b c d) : ‖G2 F a b c d‖ ≤ 2 * (ov b b).re * (G1 F a a).re + 2 * (ov d d).re * (G1 F c c).re := by
  rw [G1_re, G1_re, mul_sum, mul_sum, ← sum_add_distrib]; refine norm_sum_le_of_le _ fun _ _ => ?_
  --> x✝¹ : Bool;  x✝ : x✝¹ ∈ univ
  --> ⊢ ‖∑ t, inner ℂ ((an b t) ((an a x✝¹) F)) ((an d t) ((an c x✝¹) F))‖ ≤ 2 * (ov b b).re * ‖(an a x✝¹) F‖ ^ 2 + 2 * (ov d d).re * ‖(an c x✝¹) F‖ ^ 2
  grw [← pauli, ← pauli, G1_re, G1_re, ← sum_add_distrib]; /-> ⊢ … ≤ ∑ x, (‖(an b x) ((an a x✝¹) F)‖ ^ 2 + ‖(an d x) ((an c x✝¹) F)‖ ^ 2) -/ exact norm_sum_le_of_le _ fun _ _ => in_le ..
end J
end
end

/-! # Reduced density matrices of a state, averaged over translations -/
section
open MeasureTheory Finset Filter Topology
open scoped Real ComplexConjugate RealInnerProductSpace
open Complex (I)
set_option maxHeartbeats 1000000  set_option autoImplicit false
noncomputable section
namespace J
open Matrix (vecCons)
def pos {N} (y : Fin N → Om) : Fin N → V := fun i => (y i).1
def spn {N} (y : Fin N → Om) : Fin N → Bool := fun i => (y i).2
@[fun_prop] lemma mpos {N} : Measurable (@pos N) := by unfold pos; /-> ⊢ Measurable fun y i => (y i).1 -/ fun_prop
lemma mp_ps {N} : MeasurePreserving fun y : Fin N → Om => (pos y, spn y) := volume_measurePreserving_arrowProdEquivProdArrow ..
lemma HI.spin {N} {f : (Fin N → Bool) → (Fin N → V) → ℝ} {c : (Fin N → Bool) → ℝ} (h : ∀ s, HI (f s) (c s)) :
    HI (fun y => f (spn y) (pos y)) (∑ s, c s) := by
  have this (s : Fin N → Bool) : HI (Set.indicator {s} 1) (1:ℝ) := ⟨.of_finite, by
    --> s : Fin N → Bool  ⊢ ∫ (x : Fin N → Bool), {s}.indicator 1 x = 1
    rw [integral_indicator_one (by simp)]; /-> ⊢ volume.real {s} = 1 -/ simp [Measure.real, volume]⟩
  exact (HI.sum univ fun s => ((h s).prod (this s)).comp mp_ps).eq (by simp [Set.indicator, -Set.indicator_singleton]) (by simp)
lemma ae_pos {N} : ∀ᵐ y : Fin N → Om, Function.Injective (pos y) :=
  (Measure.quasiMeasurePreserving_fst.comp mp_ps.quasiMeasurePreserving).ae ae_inj
structure St (e : ℝ) where
  (n m : ℕ)
  hN : m+2 = n^3
  F : Fo
  hz : ∀ k ≠ m+2, F.v k = 0
  D : Fin 3 → (Fin (m+2) → Om) → ℂ
  pD : ∀ k, PB (D k)
  hD : ∀ k s r x, HasDerivAt (fun t : ℝ => F.v (m+2) (vecCons (x + t • eu k, s) r)) (D k (vecCons (x,s) r)) 0
  (T U : ℝ)
  h1 : HI (fun y => ‖F.v (m+2) y‖^2) (m+2).factorial
  hT : HI (fun y => ∑ k, ‖D k y‖^2) ((m+1).factorial * T)
  hU : HI (fun y => Ecl ck (bg e n) (pos y) * ‖F.v (m+2) y‖^2) ((m+2).factorial * U)
  low : U ≤ 0
lemma As_of (k) {F : Fk} (h : ∀ n i j x, i ≠ j → F n (x ∘ Equiv.swap i j) = -F n x) : F ∈ As k := by
  induction k generalizing F with
  | zero =>
    --> ⊢ F ∈ As 0
    simp [As, -Prod.forall]; intro y z; ext n x
    --> y z : Om;  n : ℕ;  x : Fin n → Om  ⊢ (io z) ((io y) F) n x = (-(io y) ((io z) F)) n x
    simpa [io_ap] using h (n+2) 0 1 (vecCons z (vecCons y x)) (by simp)
  | succ k ih =>
    --> ih : ∀ {F : Fk}, (∀ (n : ℕ) (i j : Fin n) (x : Fin n → Om), i ≠ j → F n (x ∘ ⇑(Equiv.swap i j)) = -F n x) → F ∈ As k
    --> ⊢ F ∈ As (k + 1)
    exact (Submodule.mem_iInf _).2 fun y => ih fun n i j x e => by rw [io_ap, Matrix.cons_swap, h _ _ _ _ (by simpa)]; /-> y : Om;  n : ℕ;  i j : Fin n;  x : Fin n → Om;  e : i ≠ j  ⊢ -F (n + 1) (vecCons y x) = -(io y) F n x -/ rfl
lemma PB.spin {N} {f : (Fin N → Bool) → (Fin N → V) → ℝ} (h : ∀ s, PB (f s)) : PB fun y => f (spn y) (pos y) := by
  have this (s) : PB fun y => f s (pos y) := by
    obtain ⟨m, e, C, a, _, c⟩ := h s
    --> m : Measurable (f s);  e : V → ℝ;  C : ℝ;  a : BI e;  left✝ : 0 ≤ C
    --> c : ∀ (x : Fin N → V), ‖f s x‖ ≤ C * ∏ i, ‖e (x i)‖
    exact ⟨m.comp mpos, _, C, a.prod (bi_bool 1), ‹_›, fun y => by simpa [pos] using c (pos y)⟩
  simpa using PB.sum univ fun s => ((BI.cc (f := fun t => if t = s then (1:ℝ) else 0) continuous_of_discreteTopology (.of_compactSpace _)).1.comp mp_ps.1.snd).pb (this s)
lemma Ecl_perm {ι κ : Type} [Fintype ι] [Fintype κ] (p : ι ≃ κ) (k β) (x : κ → V) : Ecl k β (x ∘ p) = Ecl k β x := by
  simp only [Ecl, prs, ← p.sum_comp, Fintype.card_congr p, Function.comp]
lemma CC.perm {ι κ : Type} [Fintype ι] [Fintype κ] {ψ : (ι → V) → ℝ} (h : CC ψ) (p : ι ≃ κ) : CC fun x => ψ (x ∘ p) :=
  ⟨h.1.comp (by fun_prop), h.2.comp_homeomorph (Homeomorph.piCongrLeft (Y := fun _ => V) p).symm⟩
set_option maxHeartbeats 1500000 in
lemma mkSt {e n N} (hN : N = n^3) (h2 : 2 ≤ N) {s} {ψ : (Fin N → V) → ℝ} (a : CC ψ) (h : Anti s ψ) (o : ∫ x, ψ x^2 = 1)
    (l : ∫ x, Ecl ck (bg e n) x * ψ x^2 ≤ 0) : ∃ S : St e, S.n = n ∧ S.T = ∫ x, kd ψ x ∧ S.U = ∫ x, Ecl ck (bg e n) x * ψ x^2 := by
  obtain ⟨m, rfl⟩ := Nat.exists_eq_add_of_le' h2
  --> m : ℕ;  hN : m + 2 = n ^ 3;  h2 : 2 ≤ m + 2;  s : Fin (m + 2) → Bool;  ψ : (Fin (m + 2) → V) → ℝ
  --> o : ∫ (x : Fin (m + 2) → V), ψ x ^ 2 = 1
  --> l : ∫ (x : Fin (m + 2) → V), Ecl ck (bg e n) x * ψ x ^ 2 ≤ 0
  --> ⊢ ∃ S, S.n = n ∧ S.T = ∫ (x : Fin (m + 2) → V), kd ψ x ∧ S.U = ∫ (x : Fin (m + 2) → V), Ecl ck (bg e n) x * ψ x ^ 2
  let ok (t : Fin (m+2) → Bool) := ∃ p : Equiv.Perm _, ∀ i, t (p i) = s i
  have _ : DecidablePred ok := Classical.decPred _
  choose! P hP using fun t (h : ok t) => h
  --> P : (Fin (m + 2) → Bool) → Equiv.Perm (Fin (m + 2))
  --> hP : ∀ (t : Fin (m + 2) → Bool), ok t → ∀ (i : Fin (m + 2)), t ((P t) i) = s i
  have : 0 < #{t | ok t} := card_pos.2 ⟨s, by simpa using ⟨1, by simp⟩⟩
  obtain ⟨c, hc⟩ : ∃ c : ℝ, c^2 = (m+2).factorial / #{t | ok t} := ⟨_, Real.sq_sqrt (by positivity)⟩
  let w t : ℝ := if ok t then c * ((P t).sign : ℤ) else 0
  have hw : ∑ t, w t^2 = (m+2).factorial := by
    have u (u : ℤˣ) : ((u:ℤ):ℝ)^2 = 1 := by obtain rfl|rfl := Int.units_eq_one_or u <;> simp
    simp only [w, ite_pow, mul_pow, u, hc, zero_pow two_ne_zero, ← sum_filter, sum_const, nsmul_eq_mul]; /-> ⊢ ↑(#{t | ok t}) * (↑(m + 2).factorial / ↑(#{t | ok t}) * 1) = ↑(m + 2).factorial -/ field_simp
  let f y := w (spn y) * ψ (pos y ∘ P (spn y))
  let d i k y := w (spn y) * pd ψ ((P (spn y)).symm i) k (pos y ∘ P (spn y))
  have hf (i j y) (ne : i ≠ j) : f (y ∘ Equiv.swap i j) = -f y := by
    have sg := Equiv.Perm.sign_swap ne
    --> sg : Equiv.Perm.sign (Equiv.swap i j) = -1
    generalize Equiv.swap i j = q at sg
    --> q : Equiv.Perm (Fin (m + 2));  sg : Equiv.Perm.sign q = -1  ⊢ f (y ∘ ⇑q) = -f y
    have e : ok (spn (y ∘ q)) ↔ ok (spn y) := ⟨fun ⟨p,h⟩ => ⟨q*p, h⟩, fun ⟨p,h⟩ => ⟨q⁻¹*p, by simpa [spn] using h⟩⟩
    by_cases k : ok (spn y) <;> simp [f, w, e, k]
    --> k : ok (spn y)
    --> ⊢ c * ↑↑(Equiv.Perm.sign (P (spn (y ∘ ⇑q)))) * ψ (pos (y ∘ ⇑q) ∘ ⇑(P (spn (y ∘ ⇑q)))) = -(c * ↑↑(Equiv.Perm.sign (P (spn y))) * ψ (pos y ∘ ⇑(P (spn y))))
    have := h.perm ((P (spn y))⁻¹ * q * P (spn (y ∘ q))) (fun i => by rw [← hP _ k, ← hP _ (e.2 k)]; simp [spn]) (pos y ∘ P (spn y))
    --> this : ψ ((pos y ∘ ⇑(P (spn y))) ∘ ⇑((P (spn y))⁻¹ * q * P (spn (y ∘ ⇑q)))) = ↑↑(Equiv.Perm.sign ((P (spn y))⁻¹ * q * P (spn (y ∘ ⇑q)))) * ψ (pos y ∘ ⇑(P (spn y)))
    rw [show (pos y ∘ P (spn y)) ∘ _ = pos (y ∘ q) ∘ P (spn (y ∘ q)) by ext1; simp [pos]] at this
    --> this : ψ (pos (y ∘ ⇑q) ∘ ⇑(P (spn (y ∘ ⇑q)))) = …
    rw [this]; /-> ⊢ … * (↑↑(Equiv.Perm.sign ((P (spn y))⁻¹ * q * P (spn (y ∘ ⇑q)))) * ψ (pos y ∘ ⇑(P (spn y)))) = … -/ obtain u|u := Int.units_eq_one_or (P (spn (y ∘ q))).sign <;> simp [u, sg, mul_assoc]
  have hd (i k) (y : Fin (m+2) → Om) : HasDerivAt (fun t : ℝ => f (Function.update y i ((y i).1 + t • eu k, (y i).2))) (d i k y) 0 := by
    have u (v) : spn (Function.update y i (v, (y i).2)) = spn y := by ext j; /-> j : Fin (m + 2)  ⊢ spn (Function.update y i (v, (y i).2)) j = spn y j -/ by_cases e : j = i <;> simp [spn, e]
    have v (v) : pos (Function.update y i v) = Function.update (pos y) i v.1 := Function.comp_update Prod.fst ..
    simpa [f, u, v, Function.update_comp_equiv, pos] using (hasD a.df ((P (spn y)).symm i) k (pos y ∘ P (spn y))).const_mul (w (spn y))
  have sy (i k y) : d i k (y ∘ Equiv.swap i 0)^2 = d 0 k y^2 := by
    by_cases e : i = 0; /-> l : ∫ (x : Fin (m + 2) → V), Ecl ck (bg e✝ n) x * ψ x ^ 2 ≤ 0;  e : i = 0 -/ simp [e]
    --> l : ∫ (x : Fin (m + 2) → V), Ecl ck (bg e✝ n) x * ψ x ^ 2 ≤ 0;  e : ¬i = 0
    rw [(hd i k _).unique (f₁' := -d 0 k y), neg_sq]
    --> ⊢ HasDerivAt (fun t => f (Function.update (y ∘ ⇑(Equiv.swap i 0)) i (((y ∘ ⇑(Equiv.swap i 0)) i).1 + t • eu k, ((y ∘ ⇑(Equiv.swap i 0)) i).2))) (-d 0 k y) 0
    simpa [← hf i 0 _ e, Function.update_comp_equiv] using (hd 0 k y).fun_neg
  have pf : PB f := .spin fun t => (a.pb.perm (P t)).cmul (w t)
  have pD (i k) : PB (d i k) := .spin fun t => ((a.pd ((P t).symm i) k).pb.perm (P t)).cmul (w t)
  have E {g : (Fin (m+2) → V) → ℝ} (h : Integrable g) := HI.spin fun t => ((hI h).comp (mp_eq (P t))).cmul (w t^2)
  --> E : ∀ {g : (Fin (m + 2) → V) → ℝ}, Integrable g volume → HI (fun y => w (spn y) ^ 2 * g (pos y ∘ ⇑(P (spn y)))) (∑ s, w s ^ 2 * ∫ (x : Fin (m + 2) → V), g x)
  simp only [← sum_mul, hw] at E
  --> E : ∀ {g : (Fin (m + 2) → V) → ℝ}, Integrable g volume → HI … (↑(m + 2).factorial * ∫ (x : Fin (m + 2) → V), g x)
  let F : Fk := Pi.single (m+2) fun y => f y
  have K : Ok F := ⟨fun k => by
      --> k : ℕ  ⊢ PB (F k)
      obtain rfl|e := eq_or_ne k (m+2); simpa [F] using pf.cx; simp [F, e]; /-> l : ∫ (x : Fin (m + 2) → V), Ecl ck (bg e✝ n) x * ψ x ^ 2 ≤ 0;  e : k ≠ m + 2  ⊢ PB 0 -/ exact .zero,
    fun _ => As_of _ fun k i j x ne => by obtain rfl|e := eq_or_ne k (m+2); simp [F, hf _ _ _ ne]; /-> l : ∫ (x : Fin (m + 2) → V), Ecl ck (bg e✝ n) x * ψ x ^ 2 ≤ 0;  k : ℕ;  i j : Fin k;  x : Fin k → Om;  ne : i ≠ j;  e : k ≠ m + 2  ⊢ F k (x ∘ ⇑(Equiv.swap i j)) = -F k x -/ simp [F, e],
    (eventually_ne_atTop (m+2)).mono fun k e => by simp [F, e]⟩
  refine ⟨⟨n, m, hN, ⟨F,K⟩, fun k e => by simp [Fo.v, F, e], fun k y => d 0 k y, fun k => (pD 0 k).cx, fun k s r x => ?_, _, _,
    (E a.pb.rsq.bi.2).eq (by simp [Fo.v, F, f, mul_pow]) (by simp [o]), ?_, (E (kck.ecl (bg_bi e n) a.pb.rsq)).eq (by simp [Fo.v, F, f, mul_pow, Ecl_perm, mul_left_comm]) rfl, l⟩, rfl, rfl, rfl⟩
  --> h : Anti s✝ ψ;  hP : ∀ (t : Fin (m + 2) → Bool), ok t → ∀ (i : Fin (m + 2)), t ((P t) i) = s✝ i
  --> k : Fin 3;  s : Bool;  r : Fin (m + 1) → Om;  x : V
  --> ⊢ HasDerivAt (fun t => Fo.v ⟨F, K⟩ (m + 2) (vecCons (x + t • eu k, s) r)) (↑(d 0 k (vecCons (x, s) r))) 0
  · simpa [Fo.v, F, vecCons, Fin.update_cons_zero] using (hd 0 k (vecCons (x,s) r)).ofReal_comp
  --> ⊢ HI (fun y => ∑ k, ‖↑(d 0 k y)‖ ^ 2) (↑(m + 1).factorial * ∫ (x : Fin (m + 2) → V), kd ψ x)
  have u (i : Fin (m+2)) := hI (sumi (s := univ) (f := fun k y => d i k y^2) fun k => ieq (pD i k).sq.bi.2 fun _ => sq_abs _)
  --> u : ∀ (i : Fin (m + 2)), HI (fun x => ∑ i_1, d i i_1 x ^ 2) (∫ (x : Fin (m + 2) → Om), ∑ i_1, d i i_1 x ^ 2)
  have v (i : Fin (m+2)) : ∫ y, ∑ k, d 0 k y^2 = ∫ y, ∑ k, d i k y^2 := by
    rw [← ((u i).comp (mp_eq (Equiv.swap i 0))).2]; /-> ⊢ … = ∫ (x : Fin (m + 2) → Om), ∑ i_1, d i i_1 (x ∘ ⇑(Equiv.swap i 0)) ^ 2 -/ exact icongr fun y => by sc k; /-> y : Fin (m + 2) → Om;  k : Fin 3;  x✝ : k ∈ univ  ⊢ d 0 k y ^ 2 = d i k (y ∘ ⇑(Equiv.swap i 0)) ^ 2 -/ rw [sy]
  simp only [Complex.norm_real, Real.norm_eq_abs, sq_abs]
  --> ⊢ HI (fun y => ∑ x, d 0 x y ^ 2) (↑(m + 1).factorial * ∫ (x : Fin (m + 2) → V), kd ψ x)
  refine ⟨(u 0).1, mul_left_cancel₀ (by positivity : (m+2:ℝ) ≠ 0) ?_⟩
  --> ⊢ (↑m + 2) * ∫ (x : Fin (m + 2) → Om), ∑ x_1, d 0 x_1 x ^ 2 = (↑m + 2) * …
  have z (y) : ∑ i, ∑ k, d i k y^2 = w (spn y)^2 * kd ψ (pos y ∘ P (spn y)) := by
    simp only [d, mul_pow, ← mul_sum, kd]; rw [← Equiv.sum_comp (P (spn y))]; /-> ⊢ w (spn y) ^ 2 * ∑ i, ∑ i_1, pd ψ ((Equiv.symm (P (spn y))) ((P (spn y)) i)) i_1 (pos y ∘ ⇑(P (spn y))) ^ 2 = w (spn y) ^ 2 * ∑ i, ∑ k, pd ψ i k (pos y ∘ ⇑(P (spn y))) ^ 2 -/ simp only [Equiv.symm_apply_apply]
  have := (HI.sum univ u).2
  --> this : ∫ (x : Fin (m + 2) → Om), ∑ i, ∑ i_1, d i i_1 x ^ 2 = ∑ i, ∫ (x : Fin (m + 2) → Om), ∑ i_1, d i i_1 x ^ 2
  rw [icongr z, (E a.kd).2, sum_congr rfl fun i _ => (v i).symm] at this
  --> this : ↑(m + 2).factorial * ∫ (x : Fin (m + 2) → V), kd ψ x = ∑ i, ∫ (y : Fin (m + 2) → Om), ∑ k, d 0 k y ^ 2
  rw [Nat.factorial_succ] at this; simp at this; /-> this : (↑m + 1 + 1) * ↑(m + 1).factorial * ∫ (x : Fin (m + 2) → V), kd ψ x = (↑m + 2) * … -/ linear_combination -this
section
variable {α β : Type} [MeasureSpace α] [SigmaFinite (volume : Measure α)] [MeasureSpace β] [SigmaFinite (volume : Measure β)]
lemma HI.ton {f : α × β → ℝ} {g c} (m : Measurable f) (nn : ∀ p, 0 ≤ f p) (h : ∀ x, HI (fun y => f (x,y)) (g x)) (k : HI g c) : HI f c := by
  have : Integrable f := (integrable_prod_iff m.aestronglyMeasurable).2 ⟨ae_of_all _ fun x => (h x).1, by simpa [abs_of_nonneg (nn _), (h _).2] using k.1⟩
  exact ⟨this, by rw [← (hI this).fub.2]; /-> ⊢ ∫ (x : α) (y : β), f (x, y) = c -/ simp only [(h _).2, k.2]⟩
def tp : ℝ := (2*π)^3
lemma tp_pos : 0 < tp := by unfold tp; positivity
lemma pl3 {f : V → ℂ} (h : BI f) : HI (fun x => ‖ft f x‖^2) (tp * ∫ x, ‖f x‖^2) := by simpa [tp] using planch h
lemma pa3 {f g : V → ℂ} (h : BI f) (k : BI g) : HI (fun x => conj (ft f x) * ft g x) (tp * ∫ x, conj (f x) * g x) := by simpa [tp] using parseval h k
structure Mix (u : α → V → ℂ) : Prop where
  j : BI fun p : α × V => u p.1 p.2
  s : ∀ r, BI (u r)
variable {u v : α → V → ℂ}
lemma mft (h : Measurable fun p : α × V => u p.1 p.2) : Measurable fun p : α × V => ft (u p.1) p.2 :=
  mint (.mul (by fun_prop) (h.comp (measurable_fst.fst.prodMk measurable_snd)))
lemma Mix.pl (h : Mix u) : HI (fun p : α × V => ‖ft (u p.1) p.2‖^2) (tp * ∫ p : α × V, ‖u p.1 p.2‖^2) :=
  .ton ((mft h.j.m).norm.pow_const 2) (fun _ => sq_nonneg _) (fun r => pl3 (h.s r)) ((hI h.j.sq.2).fub.cmul tp)
lemma Mix.pa (h : Mix u) (k : Mix v) : HI (fun z => ∫ r, conj (ft (u r) (0-z)) * ft (v r) (0-z)) (tp * ∫ p : α × V, conj (u p.1 p.2) * v p.1 p.2) := by
  have : Integrable fun p : α × V => conj (ft (u p.1) p.2) * ft (v p.1) p.2 := (h.pl.add k.pl).1.mono'
    ((Complex.continuous_conj.measurable.comp (mft h.j.m)).mul (mft k.j.m)).aestronglyMeasurable (ae_of_all _ fun p => by simp; /-> p : α × V  ⊢ ‖ft (u p.1) p.2‖ * ‖ft (v p.1) p.2‖ ≤ ‖ft (u p.1) p.2‖ ^ 2 + ‖ft (v p.1) p.2‖ ^ 2 -/ nlinarith)
  refine ((hI this).fub'.tl 0).eq (fun _ => rfl) ?_
  --> ⊢ ∫ (x : α × V), (starRingEnd ℂ) (ft (u x.1) x.2) * ft (v x.1) x.2 = ↑tp * …
  rw [← (hI this).fub.2, ← ((hI (h.j.cj.mul k.j.1).2).fub.cmul _).2]
  --> ⊢ ∫ (x : α) (y : V), (starRingEnd ℂ) (ft (u (x, y).1) (x, y).2) * ft (v (x, y).1) (x, y).2 = ∫ (x : α), ↑tp * ∫ (y : V), (starRingEnd ℂ) (u (x, y).1 (x, y).2) * v (x, y).1 (x, y).2
  exact icongr fun r => (pa3 (h.s r) (k.s r)).2
lemma mp_sl {n} : MeasurePreserving fun p : (Bool × (Fin n → Om)) × V => vecCons (p.2, p.1.1) p.1.2 :=
  mp_cons.comp ((volume_preserving_prodAssoc).symm.comp Measure.measurePreserving_swap)
def sl {n} (F : (Fin (n+1) → Om) → ℂ) (r : Bool × (Fin n → Om)) (x : V) : ℂ := F (vecCons (x,r.1) r.2)
lemma BI.at {e : Om → ℝ} (h : BI e) (s) : BI fun x => e (x,s) := ⟨h.1.comp (by fun_prop), Measure.ae_count_iff.1 (Integrable.prod_left_ae h.2) s⟩
lemma PB.sl {n} {F : (Fin (n+1) → Om) → ℂ} (h : PB F) : Mix (sl F) := ⟨h.bi.comp mp_sl, fun r => by
  --> ⊢ BI (J.sl F r)
  obtain ⟨e, C, a, _, c⟩ := h.b
  --> e : Om → ℝ;  C : ℝ;  a : BI e;  left✝ : 0 ≤ C
  --> c : ∀ (x : Fin (n + 1) → Om), ‖F x‖ ≤ C * ∏ i, ‖e (x i)‖
  exact (((a.at r.1).norm.mul (.const (∏ i, ‖e (r.2 i)‖))).cmul C).mono ((h.head r.2).m.comp measurable_prodMk_right) fun x => (c _).trans (by simp [Fin.prod_univ_succ])⟩
structure Orb where
  p : V → ℝ
  b : BI p
  i : Integrable (ft fun x => p x)
def Orb.at (p : Orb) (z : V) : Ob := ⟨_, BI.tl ⟨ft_bd p.b.cx.2, p.i⟩ z⟩
lemma cj_ft (p : V → ℝ) (x) : conj (ft (fun k => p k) x) = ft (fun k => p k) (-x) := by simp [ft, ← integral_conj]
lemma Orb.cj (p : Orb) (z x) : conj ((p.at z).1 x) = ft (fun k => cis ⟪z,k⟫ * p.p k) x := by
  simp only [Orb.at, cj_ft]; /-> ⊢ ft (fun x => ↑(p.p x)) (-(z - x)) = ft (fun k => cis ⟪z, k⟫ * ↑(p.p k)) x -/ simp [ft, inner_sub_left, ← mul_assoc, ← cis_add, neg_add_eq_sub]
lemma Orb.ip (p : Orb) (z) {f : V → ℂ} (h : Integrable f) : ∫ x, conj ((p.at z).1 x) * f x = ft (fun k => p.p k * ft f k) (0-z) := by
  simp only [Orb.cj]; rw [ft_swap ((bcis _).imul p.b.cx.2) h]; /-> ⊢ ∫ (x : V), cis ⟪z, x⟫ * ↑(p.p x) * ft f x = ft (fun k => ↑(p.p k) * ft f k) (0 - z) -/ simp [ft, mul_assoc]
lemma Orb.ov (p q : Orb) (z) : ov (p.at z) (q.at z) = (tp * ∫ k, p.p k * q.p k : ℝ) :=
  ((pa3 p.b.cx q.b.cx).tl z).2.trans (by simp [← integral_complex_ofReal])
lemma Mix.of {a : α → ℝ} {b : V → ℝ} (h : BI a) (k : BI b) (m : Measurable fun p : α × V => u p.1 p.2) (l : ∀ r x, ‖u r x‖ ≤ a r * b x) : Mix u :=
  ⟨(h.prod k).mono m fun _ => l .., fun r => (k.cmul _).mono (m.comp measurable_prodMk_left) (l r)⟩
lemma PB.psl {n} {F : (Fin (n+1) → Om) → ℂ} (h : PB F) (p : Orb) : Mix fun r k => p.p k * ft (J.sl F r) k := by
  obtain ⟨e, C, a, _, c⟩ := h.b
  --> e : Om → ℝ;  C : ℝ;  a : BI e;  left✝ : 0 ≤ C
  --> c : ∀ (x : Fin (n + 1) → Om), ‖F x‖ ≤ C * ∏ i, ‖e (x i)‖
  refine .of (((bi_bool fun s => ∫ x, ‖e (x,s)‖).prod (.pi fun _ => a.norm)).cmul C) p.b.norm ((p.b.cx.m.comp measurable_snd).mul (mft h.sl.j.m)) fun r k => ?_
  --> r : Bool × (Fin n → Om);  k : V
  --> ⊢ ‖↑(p.p k) * ft (J.sl F r) k‖ ≤ C * ((∫ (x : V), ‖e (x, r.1)‖) * ∏ i, ‖e (r.2 i)‖) * ‖p.p k‖
  grw [mul_comm, norm_mul, Complex.norm_real, ft_le]; gcongr
  --> ⊢ ∫ (x : V), ‖J.sl F r x‖ ≤ C * ((∫ (x : V), ‖e (x, r.1)‖) * ∏ i, ‖e (r.2 i)‖)
  exact (hI (h.sl.s r).norm.2).le (((hI (a.at _).norm.2).mulc _).cmul C) fun x => (c _).trans (by simp [Fin.prod_univ_succ])
abbrev hf (x : V) : V := (1/2:ℝ) • x
lemma mp_sh : MeasurePreserving fun p : V × V => (hf p.1 + p.2, hf p.1 - p.2) := by
  have s : MeasurePreserving fun p : V × V => (p.1, hf p.1 + p.2) :=
    (MeasurePreserving.id volume).skew_product (g := fun x y => hf x + y) (by fun_prop) (ae_of_all _ fun _ => map_add_left_eq_self ..)
  convert! (measurePreserving_prod_sub_swap volume volume).comp s using 2
  --> x✝ : V × V
  --> ⊢ (hf x✝.1 + x✝.2, hf x✝.1 - x✝.2) = ((fun z => (z.2, z.1 - z.2)) ∘ fun p => (p.1, hf p.1 + p.2)) x✝
  simp; /-> ⊢ hf x✝.1 - x✝.2 = x✝.1 - (hf x✝.1 + x✝.2) -/ module
lemma mp_sh' : MeasurePreserving fun p : V × V => (hf p.1 + p.2, 0 - (hf p.1 - p.2)) :=
  ((MeasurePreserving.id volume).prod (Measure.measurePreserving_sub_left volume (0:V))).comp mp_sh
lemma marg {p q : V → ℝ} (h : BI p) (k : BI q) : (∀ x, Integrable fun y => p (hf x + y) * q (hf x - y)) ∧ BI fun x => ∫ y, p (hf x + y) * q (hf x - y) := by
  refine ⟨fun x => (h.1.comp (by fun_prop)).imul (k.tl _).2, ?_, (hI ((h.prod k).comp mp_sh).2).fub.1⟩
  --> ⊢ Bd fun x => ∫ (y : V), p (hf x + y) * q (hf x - y)
  convert h.1.kato.bd k using 1; ext x
  --> x : V  ⊢ ∫ (y : V), p (hf x + y) * q (hf x - y) = pot p q x
  rw [← ((h.1.kato.hi k x).tl (hf x)).2]; refine icongr fun y => ?_; congr 2; /-> y : V  ⊢ hf x + y = x - (hf x - y) -/ module
structure P2 (F : V × V → ℂ) : Prop where
  m : Measurable F
  b : ∃ p q : V → ℝ, BI p ∧ BI q ∧ ∀ x, ‖F x‖ ≤ p x.1 * q x.2
def cm (F : V × V → ℂ) (r R : V) : ℂ := F (hf r + R, 0 - (hf r - R))
def rel (F : V × V → ℂ) (K r : V) : ℂ := ft (cm F r) K
variable {F : V × V → ℂ}
lemma P2.bi (h : P2 F) : BI F := by obtain ⟨m, p, q, a, b, c⟩ := h; /-> m : Measurable F;  p q : V → ℝ;  a : BI p;  b : BI q;  c : ∀ (x : V × V), ‖F x‖ ≤ p x.1 * q x.2 -/ exact (a.prod b).mono m c
lemma P2.cm (h : P2 F) : Mix (cm F) := ⟨h.bi.comp mp_sh', fun r => by
  --> ⊢ BI (J.cm F r)
  obtain ⟨m, p, q, a, b, c⟩ := h
  --> m : Measurable F;  p q : V → ℝ;  a : BI p;  b : BI q;  c : ∀ (x : V × V), ‖F x‖ ≤ p x.1 * q x.2
  exact ((a.1.comp (u := (hf r + ·)) (by fun_prop)).bi ((b.tl 0).tl (hf r))).mono (m.comp (by fun_prop)) fun _ => c _⟩
lemma P2.rel (h : P2 F) (K) : BI (rel F K) := by
  obtain ⟨p, q, a, b, c⟩ := h.b
  --> p q : V → ℝ;  a : BI p;  b : BI q;  c : ∀ (x : V × V), ‖F x‖ ≤ p x.1 * q x.2
  have := marg a (b.tl 0)
  --> this : (∀ (x : V), Integrable (fun y => p (hf x + y) * q (0 - (hf x - y))) volume) ∧ BI fun x => ∫ (y : V), p (hf x + y) * q (0 - (hf x - y))
  have m : Measurable (J.rel F K) := mint (.mul (by fun_prop) h.cm.j.m)
  refine this.2.mono m fun r => (ft_le (J.cm F r) K).trans (integral_mono (h.cm.s r).norm.2 (this.1 r) fun y => ?_)
  --> r y : V  ⊢ ‖J.cm F r y‖ ≤ p (hf r + y) * q (0 - (hf r - y))
  exact c (hf r + y, 0 - (hf r - y))
lemma P2.ft (h : P2 F) (K k) : ft (J.rel F K) k = ∫ x : V × V, cis (-⟪x.1, hf K + k⟫ + -⟪x.2, hf K - k⟫) * F x := by
  rw [← ((hI ((bcis _).imul h.bi.2)).comp mp_sh').fub.2]
  --> ⊢ J.ft (J.rel F K) k = ∫ (x : V) (y : V), cis (-⟪(hf (x, y).1 + (x, y).2, 0 - (hf (x, y).1 - (x, y).2)).1, hf K + k⟫ + -⟪(hf (x, y).1 + (x, y).2, 0 - (hf (x, y).1 - (x, y).2)).2, hf K - k⟫) * F (hf (x, y).1 + (x, y).2, 0 - (hf (x, y).1 - (x, y).2))
  simp only [J.ft, J.rel, ← integral_const_mul, ← mul_assoc, ← cis_add]
  --> ⊢ ∫ (x : V) (a : V), cis (-⟪k, x⟫ + -⟪K, a⟫) * J.cm F x a = ∫ (x : V) (y : V), cis (-⟪hf x + y, hf K + k⟫ + -⟪0 - (hf x - y), hf K - k⟫) * F (hf x + y, 0 - (hf x - y))
  refine icongr fun r => icongr fun R => ?_; congr 2; simp [inn, Fin.sum_univ_three]; /-> r R : V  ⊢ (long) -/ ring
def am (p q : Orb) (F : V × V → ℂ) (K : V) : ℂ := ∫ k, (p.p (hf K + k) * q.p (hf K - k) : ℝ) * ft (rel F K) k
lemma P2.ip (h : P2 F) (p q : Orb) (z) : ∫ y, conj ((q.at z).1 y) * ∫ x, conj ((p.at z).1 x) * F (x,y) = J.ft (am p q F) (0-z) := by
  have a := hI ((bcis fun w : (V × V) × V × V => ⟪z,w.1.1⟫ + ⟪z,w.1.2⟫ + (-⟪w.2.1,w.1.1⟫ + -⟪w.2.2,w.1.2⟫)).imul ((p.b.prod q.b).cx.prod h.bi).2)
  --> a : HI (fun x => cis (⟪z, x.1.1⟫ + ⟪z, x.1.2⟫ + (-⟪x.2.1, x.1.1⟫ + -⟪x.2.2, x.1.2⟫)) * (↑(p.p x.1.1 * q.p x.1.2) * F x.2)) (∫ (x : (V × V) × V × V), cis (⟪z, x.1.1⟫ + ⟪z, x.1.2⟫ + (-⟪x.2.1, x.1.1⟫ + -⟪x.2.2, x.1.2⟫)) * (↑(p.p x.1.1 * q.p x.1.2) * F x.2))
  have b := (hI (((p.at z).2.cj.prod (q.at z).2.cj).mul h.bi.1).2).fub'.2
  --> b : ∫ (x : V) (x_1 : V), (starRingEnd ℂ) (↑(p.at z) (x_1, x).1) * (starRingEnd ℂ) (↑(q.at z) (x_1, x).2) * F (x_1, x) = ∫ (x : V × V), (starRingEnd ℂ) (↑(p.at z) x.1) * (starRingEnd ℂ) (↑(q.at z) x.2) * F x
  refine Eq.trans (Eq.trans ?_ (b.trans (icongr fun x => ?_))) (a.fub'.2.trans ((a.fub.comp mp_sh).fub.2.symm.trans (icongr fun K => ?_)))
  --> ⊢ … = ∫ (x : V) (x_1 : V), (starRingEnd ℂ) (↑(p.at z) (x_1, x).1) * (starRingEnd ℂ) (↑(q.at z) (x_1, x).2) * F (x_1, x)
  · simp only [← integral_const_mul]; /-> ⊢ ∫ (y : V) (a : V), (starRingEnd ℂ) (↑(q.at z) y) * ((starRingEnd ℂ) (↑(p.at z) a) * F (a, y)) = ∫ (x : V) (x_1 : V), (starRingEnd ℂ) (↑(p.at z) x_1) * (starRingEnd ℂ) (↑(q.at z) x) * F (x_1, x) -/ exact icongr fun _ => icongr fun _ => by ring
  --> x : V × V
  --> ⊢ (starRingEnd ℂ) (↑(p.at z) x.1) * (starRingEnd ℂ) (↑(q.at z) x.2) * F x = ∫ (x_1 : V × V), cis (⟪z, (x_1, x).1.1⟫ + ⟪z, (x_1, x).1.2⟫ + (-⟪(x_1, x).2.1, (x_1, x).1.1⟫ + -⟪(x_1, x).2.2, (x_1, x).1.2⟫)) * (↑(p.p (x_1, x).1.1 * q.p (x_1, x).1.2) * F (x_1, x).2)
  · simp only [Orb.cj, J.ft]; rw [← integral_prod_mul, ← integral_mul_const]
    --> ⊢ ∫ (a : V × V), cis (-⟪x.1, a.1⟫) * (cis ⟪z, a.1⟫ * ↑(p.p a.1)) * (cis (-⟪x.2, a.2⟫) * (cis ⟪z, a.2⟫ * ↑(q.p a.2))) * F x ∂volume.prod volume = ∫ (x_1 : V × V), cis (⟪z, x_1.1⟫ + ⟪z, x_1.2⟫ + (-⟪x.1, x_1.1⟫ + -⟪x.2, x_1.2⟫)) * (↑(p.p x_1.1 * q.p x_1.2) * F x)
    exact icongr fun k => by simp only [cis_add]; push_cast; /-> k : V × V  ⊢ cis (-⟪x.1, k.1⟫) * (cis ⟪z, k.1⟫ * ↑(p.p k.1)) * (cis (-⟪x.2, k.2⟫) * (cis ⟪z, k.2⟫ * ↑(q.p k.2))) * F x = cis ⟪z, k.1⟫ * cis ⟪z, k.2⟫ * (cis (-⟪x.1, k.1⟫) * cis (-⟪x.2, k.2⟫)) * (↑(p.p k.1) * ↑(q.p k.2) * F x) -/ ring
  --> K : V  ⊢ (long)
  · simp only [am, h.ft, ← integral_const_mul]; refine icongr fun k => icongr fun x => ?_
    --> k : V;  x : V × V
    --> ⊢ cis (⟪z, hf K + k⟫ + ⟪z, hf K - k⟫ + (-⟪x.1, hf K + k⟫ + -⟪x.2, hf K - k⟫)) * (↑(p.p (hf K + k) * q.p (hf K - k)) * F x) = cis (-⟪0 - z, K⟫) * (↑(p.p (hf K + k) * q.p (hf K - k)) * (cis (-⟪x.1, hf K + k⟫ + -⟪x.2, hf K - k⟫) * F x))
    rw [cis_add, ← inner_add_right, show hf K + k + (hf K - k) = K by module]; simp; /-> ⊢ cis ⟪z, K⟫ * … * (↑(p.p (hf K + k)) * ↑(q.p (hf K - k)) * F x) = cis ⟪z, K⟫ * (↑(p.p (hf K + k)) * ↑(q.p (hf K - k)) * (cis (-⟪x.1, hf K + k⟫ + -⟪x.2, hf K - k⟫) * F x)) -/ ring
end
namespace St
variable {e : ℝ} (S : St e)
def Ψ := S.F.v (S.m+2)
lemma pb : PB S.Ψ := S.F.ok.p _
def w1 : ℝ := ((S.m+1).factorial : ℝ)⁻¹
def w2 : ℝ := (S.m.factorial : ℝ)⁻¹
def N : ℝ := S.m+2
lemma N_eq : S.N = S.n^3 := by unfold N; /-> ⊢ ↑S.m + 2 = ↑S.n ^ 3 -/ exact_mod_cast S.hN
lemma N_pos : 0 < S.N := by unfold N; /-> ⊢ 0 < ↑S.m + 2 -/ positivity
def pr (y : Fin (S.m+2) → Om) : ℝ := ((S.m+2).factorial : ℝ)⁻¹ * ‖S.Ψ y‖^2
lemma pr_nn (y) : 0 ≤ S.pr y := by unfold pr; /-> ⊢ 0 ≤ (↑(S.m + 2).factorial)⁻¹ * ‖S.Ψ y‖ ^ 2 -/ positivity
lemma pr1 : HI S.pr 1 := (S.h1.cmul _).eq (fun _ => rfl) (by field_simp)
lemma prU : HI (fun y => Ecl ck (bg e S.n) (pos y) * S.pr y) S.U := (S.hU.cmul ((S.m+2).factorial : ℝ)⁻¹).eq (fun _ => mul_left_comm ..) (by field_simp)
lemma inn_eq (k) (F G : Fo) (h : ∀ j ≠ k, F.v j = 0) : inner ℂ F G = ((k.factorial : ℝ)⁻¹ : ℝ) * ipn k F.v G.v :=
  (tsum_eq_single k fun j e => by simp [ipn, h j e]).trans (by simp [div_eq_inv_mul])
lemma nF : inner ℂ S.F S.F = 1 := by rw [inn_eq _ _ _ S.hz, ipn_self, S.h1.2]; /-> ⊢ ↑(↑(S.m + 2).factorial)⁻¹ * ↑↑(S.m + 2).factorial = 1 -/ simp [Nat.factorial_ne_zero]
lemma nF' : ‖S.F‖^2 = 1 := by rw [← ire, nF]; /-> ⊢ Complex.re 1 = 1 -/ rfl
lemma g1 (a b : Ob) : G1 S.F a b = S.w1 * ∫ r, conj (∫ x, conj (a.1 x) * sl S.Ψ r x) * ∫ x, conj (b.1 x) * sl S.Ψ r x := by
  have m (a : Ob) : Measurable fun r => ∫ x, conj (a.1 x) * sl S.Ψ r x := mint ((a.2.cj.m.comp measurable_snd).mul S.pb.sl.j.m)
  rw [Measure.volume_eq_prod, integral_prod, int_bool, mul_sum]
  --> ⊢ G1 S.F a b = ∑ i, ↑S.w1 * ∫ (y : Fin (S.m + 1) → Om), (starRingEnd ℂ) (∫ (x : V), (starRingEnd ℂ) (↑a x) * sl S.Ψ (i, y) x) * ∫ (x : V), (starRingEnd ℂ) (↑b x) * sl S.Ψ (i, y) x
  · sc s; rw [inn_eq (S.m+1) _ _ fun j h => by ext; simp [an_ap, S.hz (j+1) (by omega)]]; simp only [ipn, an_ap]; /-> s : Bool;  x✝ : s ∈ univ  ⊢ ↑(↑(S.m + 1).factorial)⁻¹ * ∫ (x : Fin (S.m + 1) → Om), (starRingEnd ℂ) (∫ (y : V), (starRingEnd ℂ) (↑a y) * S.F.v (S.m + 1 + 1) (vecCons (y, s) x)) * ∫ (y : V), (starRingEnd ℂ) (↑b y) * S.F.v (S.m + 1 + 1) (vecCons (y, s) x) = ↑S.w1 * ∫ (y : Fin (S.m + 1) → Om), (starRingEnd ℂ) (∫ (x : V), (starRingEnd ℂ) (↑a x) * sl S.Ψ (s, y) x) * ∫ (x : V), (starRingEnd ℂ) (↑b x) * sl S.Ψ (s, y) x -/ rfl
  --> ⊢ Integrable (fun r => …) (volume.prod volume)
  refine (integrable_prod_iff ((Complex.continuous_conj.measurable.comp (m a)).mul (m b)).aestronglyMeasurable).2 ⟨ae_of_all _ fun s => ?_, .of_finite⟩
  --> s : Bool
  --> ⊢ Integrable (fun y => ((⇑(starRingEnd ℂ) ∘ fun r => ∫ (x : V), (starRingEnd ℂ) (↑a x) * sl S.Ψ r x) * fun r => …) (s, y)) volume
  exact ieq ((an a s S.F).ok.hi (an b s S.F).ok _).1 fun x => by simp only [an_ap]; /-> x : Fin (S.m + 1) → Om  ⊢ (starRingEnd ℂ) (∫ (y : V), (starRingEnd ℂ) (↑a y) * S.F.v (S.m + 1 + 1) (vecCons (y, s) x)) * ∫ (y : V), (starRingEnd ℂ) (↑b y) * S.F.v (S.m + 1 + 1) (vecCons (y, s) x) = … (s, x) -/ rfl
def nk (k : V) : ℝ := S.w1 * ∫ r, ‖ft (sl S.Ψ r) k‖^2
lemma nk_nn (k) : 0 ≤ S.nk k := by unfold nk w1; /-> ⊢ 0 ≤ (↑(S.m + 1).factorial)⁻¹ * ∫ (r : Bool × (Fin (S.m + 1) → Om)), ‖ft (sl S.Ψ r) k‖ ^ 2 -/ positivity
lemma nk1 : HI S.nk (tp * S.N) := (S.pb.sl.pl.fub'.cmul S.w1).eq (fun _ => rfl) (by
  --> ⊢ S.w1 * (tp * ∫ (p : (Bool × (Fin (S.m + 1) → Om)) × V), ‖sl S.Ψ p.1 p.2‖ ^ 2) = tp * S.N
  erw [(S.h1.comp mp_sl).2, Nat.factorial_succ]; simp [w1, N]; field_simp; /-> ⊢ tp * (↑S.m + 1 + 1) = tp * (↑S.m + 2) -/ ring)
lemma nkT : HI (fun k => n2 k * S.nk k) (tp * S.T) := by
  have d (j r k) : ft (sl (S.D j) r) k = I * k j * ft (sl S.Ψ r) k := by
    have a := ft_hi (S.pb.sl.s r).2 k
    --> a : HI (fun x => cis (-⟪k, x⟫) * sl S.Ψ r x) (ft (sl S.Ψ r) k)
    have b := (a.cmul (-I * k j)).eq (fun x => (mul_assoc ..).symm) rfl
    --> b : HI (fun x => -I * ↑(k.ofLp j) * cis (-⟪k, x⟫) * sl S.Ψ r x) (-I * ↑(k.ofLp j) * ft (sl S.Ψ r) k)
    refine (integral_bilinear_hasLineDerivAt_right_eq_neg_left_of_integrable (B := .mul ℝ ℂ) (v := eu j) b.1 (ft_hi ((S.pD j).sl.s r).2 k).1 a.1
      (fun x _ => ?_) fun x _ => S.hD j r.1 r.2 x).trans (by erw [b.2]; /-> ⊢ -(-I * ↑(k.ofLp j) * ft (sl S.Ψ r) k) = I * ↑(k.ofLp j) * ft (sl S.Ψ r) k -/ ring)
    --> x : V;  x✝ : x ∈ tsupport (sl S.Ψ r)
    --> ⊢ HasLineDerivAt ℝ (fun x => cis (-⟪k, x⟫)) (-I * ↑(k.ofLp j) * cis (-⟪k, x⟫)) x (eu j)
    simp only [HasLineDerivAt, inner_add_right, inner_smul_right]
    --> ⊢ HasDerivAt (fun t => cis (-(⟪k, x⟫ + t * ⟪k, eu j⟫))) (-I * ↑(k.ofLp j) * cis (-⟪k, x⟫)) 0
    refine ((((hasDerivAt_id' (0:ℝ)).mul_const _).const_add _).fun_neg.ofReal_comp.mul_const I).cexp.congr_deriv ?_
    --> ⊢ Complex.exp (↑(-(⟪k, x⟫ + 0 * ⟪k, eu j⟫)) * I) * (↑(-(1 * ⟪k, eu j⟫)) * I) = -I * ↑(k.ofLp j) * cis (-⟪k, x⟫)
    simp [cis, EuclideanSpace.inner_single_right]; /-> ⊢ Complex.exp (-(↑⟪k, x⟫ * I)) * (↑(k.ofLp j) * I) = I * ↑(k.ofLp j) * Complex.exp (-(↑⟪k, x⟫ * I)) -/ ring
  refine ((HI.sum univ fun j => (S.pD j).sl.pl.fub').cmul S.w1).eq (fun k => ?_) ?_
  --> k : V
  --> ⊢ S.w1 * ∑ i, ∫ (x : Bool × (Fin (S.m + 1) → Om)), ‖ft (sl (S.D i) (x, k).1) (x, k).2‖ ^ 2 = n2 k * S.nk k
  · simp [d, mul_pow, integral_const_mul, ← sum_mul, n2, nsq, nk]; /-> ⊢ S.w1 * ((∑ i, k.ofLp i ^ 2) * ∫ (a : Bool × (Fin (S.m + 1) → Om)), ‖ft (sl S.Ψ a) k‖ ^ 2) = (∑ x, k.ofLp x ^ 2) * (S.w1 * ∫ (r : Bool × (Fin (S.m + 1) → Om)), ‖ft (sl S.Ψ r) k‖ ^ 2) -/ ring
  --> ⊢ S.w1 * ∑ i, tp * ∫ (p : (Bool × (Fin (S.m + 1) → Om)) × V), ‖sl (S.D i) p.1 p.2‖ ^ 2 = tp * S.T
  · rw [← mul_sum, ← isum fun j => (S.pD j).sl.j.sq.2]; erw [(S.hT.comp mp_sl).2]; unfold w1; /-> ⊢ (↑(S.m + 1).factorial)⁻¹ * (tp * (↑(S.m + 1).factorial * S.T)) = tp * S.T -/ field_simp
lemma iG1 (p q : Orb) : HI (fun z => (G1 S.F (p.at z) (q.at z)).re) (tp * ∫ k, p.p k * q.p k * S.nk k) := by
  have a := S.pb.psl p; have b := S.pb.psl q
  --> a : Mix fun r k => ↑(p.p k) * ft (sl S.Ψ r) k;  b : Mix fun r k => ↑(q.p k) * ft (sl S.Ψ r) k
  refine ((a.pa b).cmul S.w1).re.eq (fun z => by simp only [g1, Orb.ip _ _ (S.pb.sl.s _).2]) ?_
  --> ⊢ (↑S.w1 * (↑tp * ∫ (p_1 : (Bool × (Fin (S.m + 1) → Om)) × V), (starRingEnd ℂ) (↑(p.p p_1.2) * ft (sl S.Ψ p_1.1) p_1.2) * (↑(q.p p_1.2) * ft (sl S.Ψ p_1.1) p_1.2))).re = tp * ∫ (k : V), p.p k * q.p k * S.nk k
  rw [Complex.re_ofReal_mul, Complex.re_ofReal_mul, mul_left_comm, ← ((hI (a.j.cj.mul b.j.1).2).re.fub'.cmul _).2]
  --> ⊢ tp * ∫ (x : V), S.w1 * ∫ (x_1 : Bool × (Fin (S.m + 1) → Om)), ((starRingEnd ℂ) (↑(p.p (x_1, x).2) * ft (sl S.Ψ (x_1, x).1) (x_1, x).2) * (↑(q.p (x_1, x).2) * ft (sl S.Ψ (x_1, x).1) (x_1, x).2)).re = …
  simp only [nk, map_mul, mul_mul_mul_comm (conj _), cjmul, Complex.re_mul_ofReal, integral_const_mul (Complex.re _ * _)]
  --> ⊢ tp * ∫ (x : V), S.w1 * (((starRingEnd ℂ) ↑(p.p x)).re * q.p x * ∫ (a : Bool × (Fin (S.m + 1) → Om)), ‖ft (sl S.Ψ a) x‖ ^ 2) = tp * ∫ (k : V), p.p k * q.p k * (S.w1 * ∫ (r : Bool × (Fin (S.m + 1) → Om)), ‖ft (sl S.Ψ r) k‖ ^ 2)
  simp [mul_left_comm S.w1]
abbrev R2 := Bool × Bool × (Fin S.m → Om)
def s2 (r : S.R2) (x : V × V) : ℂ := S.Ψ (vecCons (x.1,r.1) (vecCons (x.2,r.2.1) r.2.2))
lemma mp2 : MeasurePreserving fun p : S.R2 × V × V => vecCons (p.2.1,p.1.1) (vecCons (p.2.2,p.1.2.1) p.1.2.2) :=
  mp_sl.comp (((((MeasurePreserving.id volume).prod mp_sl).comp volume_preserving_prodAssoc).prod (.id volume)).comp
    ((volume_preserving_prodAssoc).symm.comp ((MeasurePreserving.id volume).prod Measure.measurePreserving_swap)))
lemma s2b : ∃ (a : S.R2 → ℝ) (b : V → ℝ), BI a ∧ BI b ∧ ∀ r x, ‖S.s2 r x‖ ≤ a r * b x.1 * b x.2 := by
  obtain ⟨e, C, a, _, c⟩ := S.pb.b
  --> S : St e✝;  e : Om → ℝ;  C : ℝ;  a : BI e;  left✝ : 0 ≤ C
  --> c : ∀ (x : Fin (S.m + 2) → Om), ‖S.Ψ x‖ ≤ C * ∏ i, ‖e (x i)‖
  refine ⟨_, _, (bi_bool fun _ => C).prod ((bi_bool 1).prod (.pi fun _ => a.norm)), .sum univ a.norm.at, fun r x => (c _).trans ?_⟩
  --> r : S.R2;  x : V × V
  --> ⊢ C * ∏ i, ‖e (vecCons (x.1, r.1) (vecCons (x.2, r.2.1) r.2.2) i)‖ ≤ (C * (1 r.2.1 * ∏ i, ‖e (r.2.2 i)‖) * ∑ i, ‖e (x.1, i)‖) * ∑ i, ‖e (x.2, i)‖
  have h (x s) : ‖e (x,s)‖ ≤ ∑ t, ‖e (x,t)‖ := by cases s <;> simp
  simp only [Pi.one_apply]; grw [← h x.1 r.1, ← h x.2 r.2.1]; simp [Fin.prod_univ_succ]; /-> ⊢ C * (|e (x.1, r.1)| * (|e (x.2, r.2.1)| * ∏ x, |e (r.2.2 x)|)) ≤ (C * ∏ x, |e (r.2.2 x)|) * |e (x.1, r.1)| * |e (x.2, r.2.1)| -/ linarith
lemma m2 : Measurable fun p : S.R2 × V × V => S.s2 p.1 p.2 := S.pb.m.comp S.mp2.1
lemma p2 (r) : P2 (S.s2 r) := by
  obtain ⟨a, b, h, k, l⟩ := S.s2b
  --> a : S.R2 → ℝ;  b : V → ℝ;  h : BI a;  k : BI b
  --> l : ∀ (r : S.R2) (x : V × V), ‖S.s2 r x‖ ≤ a r * b x.1 * b x.2
  exact ⟨S.m2.comp measurable_prodMk_left, _, _, k.cmul (a r), k, l r⟩
def rl (r : S.R2 × V) : V → ℂ := rel (S.s2 r.1) r.2
lemma mrl : Measurable fun p : (S.R2 × V) × V => S.rl p.1 p.2 :=
  mint (.mul (by fun_prop) (S.m2.comp (f := fun p : ((S.R2 × V) × V) × V => (p.1.1.1, hf p.1.2 + p.2, 0 - (hf p.1.2 - p.2))) (by fun_prop)))
lemma mam (p q) : Mix fun r => am p q (S.s2 r) := by
  obtain ⟨a, b, h, k, l⟩ := S.s2b
  --> a : S.R2 → ℝ;  b : V → ℝ;  h : BI a;  k : BI b
  --> l : ∀ (r : S.R2) (x : V × V), ‖S.s2 r x‖ ≤ a r * b x.1 * b x.2
  have M := marg p.b.norm q.b.norm
  --> M : (∀ (x : V), Integrable (fun y => ‖p.p (hf x + y)‖ * ‖q.p (hf x - y)‖) volume) ∧ BI fun x => ∫ (y : V), ‖p.p (hf x + y)‖ * ‖q.p (hf x - y)‖
  have := p.b.m; have := q.b.m
  --> this✝ : Measurable p.p;  this : Measurable q.p
  refine .of ((h.mul (.const (∫ x, b x))).mul (.const (∫ x, b x))) M.2 (mint (.mul (by fun_prop) (mft S.mrl))) fun r K => ?_
  --> r : S.R2;  K : V
  --> ⊢ ‖am p q (S.s2 r) K‖ ≤ ((a r * ∫ (x : V), b x) * ∫ (x : V), b x) * ∫ (y : V), ‖p.p (hf K + y)‖ * ‖q.p (hf K - y)‖
  rw [← integral_const_mul]; refine norm_integral_le_of_norm_le ((M.1 K).const_mul _) (ae_of_all _ fun y => ?_)
  --> y : V
  --> ⊢ ‖↑(p.p (hf K + y) * q.p (hf K - y)) * ft (rel (S.s2 r) K) y‖ ≤ … * (‖p.p (hf K + y)‖ * ‖q.p (hf K - y)‖)
  rw [mul_comm, (S.p2 r).ft]; refine norm_mul_le_of_le ?_ (by simp)
  --> ⊢ ‖∫ (x : V × V), cis (-⟪x.1, hf K + y⟫ + -⟪x.2, hf K - y⟫) * S.s2 r x‖ ≤ (a r * ∫ (x : V), b x) * ∫ (x : V), b x
  have := ((hI k.2).cmul (a r)).prod (hI k.2)
  --> this : HI (fun x => a r * b x.1 * b x.2) ((a r * ∫ (x : V), b x) * ∫ (x : V), b x)
  exact this.2 ▸ norm_integral_le_of_norm_le this.1 (ae_of_all _ fun x => by simpa using l r x)
lemma g2 (a b c d : Orb) (z) : G2 S.F (a.at z) (b.at z) (c.at z) (d.at z) = S.w2 * ∫ r, conj (ft (am a b (S.s2 r)) (0-z)) * ft (am c d (S.s2 r)) (0-z) := by
  have E (a b : Orb) (r) : ft (am a b (S.s2 r)) (0-z) = (an (b.at z) r.2.1 (an (a.at z) r.1 S.F)).v _ r.2.2 := by
    rw [← (S.p2 r).ip]; simp only [an_ap]; /-> ⊢ ∫ (y : V), (starRingEnd ℂ) (↑(b.at z) y) * ∫ (x : V), (starRingEnd ℂ) (↑(a.at z) x) * S.s2 r (x, y) = ∫ (y : V), (starRingEnd ℂ) (↑(b.at z) y) * ∫ (y_1 : V), (starRingEnd ℂ) (↑(a.at z) y_1) * S.F.v (S.m + 1 + 1) (vecCons (y_1, r.1) (vecCons (y, r.2.1) r.2.2)) -/ rfl
  --> E : ∀ (a b : Orb) (r : S.R2), ft (am a b (S.s2 r)) (0 - z) = ((an (b.at z) r.2.1) ((an (a.at z) r.1) S.F)).v S.m r.2.2
  have B (s : Bool) : HI (fun t => if t = s then 1 else 0) (1:ℂ) := ⟨.of_finite, by simp [int_bool]⟩
  rw [((HI.sum univ fun s => HI.sum univ fun t => (B s).prod ((B t).prod ((an (b.at z) t (an (a.at z) s S.F)).ok.hi (an (d.at z) t (an (c.at z) s S.F)).ok S.m))).eq (fun r => ?_) rfl).2]
  --> ⊢ … = ↑S.w2 * ∑ i, ∑ i_1, 1 * (1 * ipn S.m ((an (b.at z) i_1) ((an (a.at z) i) S.F)).v ((an (d.at z) i_1) ((an (c.at z) i) S.F)).v)
  · simp only [mul_sum, one_mul]; sc s t; /-> s : Bool;  x✝¹ : s ∈ univ;  t : Bool;  x✝ : t ∈ univ  ⊢ inner ℂ ((an (b.at z) t) ((an (a.at z) s) S.F)) ((an (d.at z) t) ((an (c.at z) s) S.F)) = ↑S.w2 * ipn S.m ((an (b.at z) t) ((an (a.at z) s) S.F)).v ((an (d.at z) t) ((an (c.at z) s) S.F)).v -/ exact inn_eq _ _ _ fun j h => by ext; /-> j : ℕ;  h : j ≠ S.m;  x✝ : Fin j → Om  ⊢ ((an (b.at z) t) ((an (a.at z) s) S.F)).v j x✝ = 0 x✝ -/ simp [an_ap, S.hz (j+2) (by omega)]
  --> r : Bool × Bool × (Fin S.m → Om)
  --> ⊢ ∑ i, ∑ i_1, (if r.1 = i then 1 else 0) * ((if r.2.1 = i_1 then 1 else 0) * ((starRingEnd ℂ) (((an (b.at z) i_1) ((an (a.at z) i) S.F)).v S.m r.2.2) * ((an (d.at z) i_1) ((an (c.at z) i) S.F)).v S.m r.2.2)) = …
  · simp only [E]; /-> ⊢ … = (starRingEnd ℂ) (((an (b.at z) r.2.1) ((an (a.at z) r.1) S.F)).v S.m r.2.2) * ((an (d.at z) r.2.1) ((an (c.at z) r.1) S.F)).v S.m r.2.2 -/ obtain ⟨_|_, _|_, r⟩ := r <;> simp
end St
def QF (W : V × V → ℝ) (f : V → ℂ) : ℝ := ∫ k : V × V, W k * (conj (f k.1) * f k.2).re
lemma QF_hi {W : V × V → ℝ} {f : V → ℂ} (h : Integrable W) (b : Bd f) : HI (fun k => W k * (conj (f k.1) * f k.2).re) (QF W f) :=
  hI (ieq (((b.cj.comp measurable_fst).mul (b.comp measurable_snd)).muli h.ofReal).re fun _ => Complex.re_ofReal_mul ..)
lemma Orb.pr (a b : Orb) (K : V) : BI fun k => a.p (K+k) * b.p (K-k) := (a.b.1.comp (by fun_prop)).bi (b.b.tl K)
lemma St.iG2 {e} (S : St e) (a b c d : Orb) : ∃ v, HI (fun r : S.R2 × V => QF (fun k => a.p (hf r.2 + k.1) * b.p (hf r.2 - k.1) * (c.p (hf r.2 + k.2) * d.p (hf r.2 - k.2))) (ft (S.rl r))) v ∧
    HI (fun z => (G2 S.F (a.at z) (b.at z) (c.at z) (d.at z)).re) (S.w2 * (tp * v)) := by
  have h := S.mam a b; have k := S.mam c d
  --> h : Mix fun r => am a b (S.s2 r);  k : Mix fun r => am c d (S.s2 r)
  refine ⟨_, (hI (h.j.cj.mul k.j.1).2).re.eq (fun r => ?_) rfl, ((h.pa k).cmul S.w2).re.eq (fun z => by rw [S.g2]) (by simp)⟩
  --> r : S.R2 × V  ⊢ ((starRingEnd ℂ) (am a b (S.s2 r.1) r.2) * am c d (S.s2 r.1) r.2).re = …
  have i (a b : Orb) := (ft_bd ((S.p2 r.1).rel r.2).2).muli (a.pr b (hf r.2)).cx.2
  --> i : ∀ (a b : Orb), Integrable (fun x => ↑(a.p (hf r.2 + x) * b.p (hf r.2 - x)) * ft (rel (S.s2 r.1) r.2) x) volume
  simp only [am]; rw [← integral_conj, ← ((hI (icj (i a b))).prod (hI (i c d))).re.2]
  --> ⊢ ∫ (x : V × V), ((starRingEnd ℂ) (↑(a.p (hf r.2 + x.1) * b.p (hf r.2 - x.1)) * ft (rel (S.s2 r.1) r.2) x.1) * (↑(c.p (hf r.2 + x.2) * d.p (hf r.2 - x.2)) * ft (rel (S.s2 r.1) r.2) x.2)).re = …
  exact icongr fun k => by simp [St.rl]; /-> k : V × V  ⊢ (long) -/ ring
lemma sym1 {v : V → ℝ} (b : Bd v) (n) {F} (h : Ok F) : HI (fun y => (∑ i, v (pos y i)) * ‖F (n+1) y‖^2) ((n+1) * ∫ y, v (pos y 0) * ‖F (n+1) y‖^2) := by
  have B {n F} (h : Ok F) (i) := hI ((b.comp (u := fun y => pos y i) (by fun_prop)).imul (h.p n).sq.bi.2)
  --> B : ∀ {n : ℕ} {F : Fk}, Ok F → ∀ (i : Fin n), HI (fun x => v (pos x i) * ‖F n x‖ ^ 2) (∫ (x : Fin n → Om), v (pos x i) * ‖F n x‖ ^ 2)
  have A {n F} (h : Ok F) := hI (ieq (sumi (s := univ) fun i : Fin n => (B h i).1) fun _ => (sum_mul ..).symm)
  --> A : ∀ {n : ℕ} {F : Fk}, Ok F → HI (fun x => (∑ i, v (pos x i)) * ‖F n x‖ ^ 2) (∫ (x : Fin n → Om), (∑ i, v (pos x i)) * ‖F n x‖ ^ 2)
  refine ⟨(A h).1, ?_⟩
  --> ⊢ ∫ (x : Fin (n + 1) → Om), (∑ i, v (pos x i)) * ‖F (n + 1) x‖ ^ 2 = (↑n + 1) * …
  induction n generalizing F with
  --> ⊢ ∫ (x : Fin (0 + 1) → Om), (∑ i, v (pos x i)) * ‖F (0 + 1) x‖ ^ 2 = (↑0 + 1) * ∫ (y : Fin (0 + 1) → Om), v (pos y 0) * ‖F (0 + 1) y‖ ^ 2
  | zero => simp
  | succ n ih =>
    --> ih : ∀ {F : Fk}, Ok F → ∫ (x : Fin (n + 1) → Om), (∑ i, v (pos x i)) * ‖F (n + 1) x‖ ^ 2 = (↑n + 1) * ∫ (y : Fin (n + 1) → Om), v (pos y 0) * ‖F (n + 1) y‖ ^ 2
    --> ⊢ ∫ (x : Fin (n + 1 + 1) → Om), (∑ i, v (pos x i)) * ‖F (n + 1 + 1) x‖ ^ 2 = (↑(n + 1) + 1) * ∫ (y : Fin (n + 1 + 1) → Om), v (pos y 0) * ‖F (n + 1 + 1) y‖ ^ 2
    have a := (((A h).sub (B (n := n+2) h 0)).comp mp_cons).fub.2
    --> a : ∫ (x : Om) (y : Fin (n + 1) → Om), (∑ i, v (pos (vecCons (x, y).1 (x, y).2) i)) * ‖F (n + 2) (vecCons (x, y).1 (x, y).2)‖ ^ 2 - v (pos (vecCons (x, y).1 (x, y).2) 0) * ‖F (n + 2) (vecCons (x, y).1 (x, y).2)‖ ^ 2 = (∫ (x : Fin (n + 2) → Om), (∑ i, v (pos x i)) * ‖F (n + 2) x‖ ^ 2) - ∫ (x : Fin (n + 2) → Om), v (pos x 0) * ‖F (n + 2) x‖ ^ 2
    have c := (((B (n := n+2) h 1).comp mp_cons).fub.cmul (n+1)).2
    --> c : ∫ (x : Om), (↑n + 1) * ∫ (y : Fin (n + 1) → Om), v (pos (vecCons (x, y).1 (x, y).2) 1) * ‖F (n + 2) (vecCons (x, y).1 (x, y).2)‖ ^ 2 = (↑n + 1) * ∫ (x : Fin (n + 2) → Om), v (pos x 1) * ‖F (n + 2) x‖ ^ 2
    have d := ((B (n := n+2) h 1).comp (mp_eq (Equiv.swap 0 1))).2
    --> d : ∫ (x : Fin (n + 2) → Om), v (pos (x ∘ ⇑(Equiv.swap 0 1)) 1) * ‖F (n + 2) (x ∘ ⇑(Equiv.swap 0 1))‖ ^ 2 = ∫ (x : Fin (n + 2) → Om), v (pos x 1) * ‖F (n + 2) x‖ ^ 2
    rw [icongr (g := fun y => v (pos y 0) * ‖F (n+2) y‖^2) fun y => ?_] at d
    --> d : ∫ (x : Fin (n + 2) → Om), v (pos x 0) * ‖F (n + 2) x‖ ^ 2 = …
    · rw [icongr fun x => (icongr fun y => ?_).trans (ih (h.io x))] at a
      --> a : ∫ (x : Om), (↑n + 1) * ∫ (y : Fin (n + 1) → Om), v (pos y 0) * ‖(io x) F (n + 1) y‖ ^ 2 = …
      · push_cast at *; /-> c : ∫ (x : Om), (↑n + 1) * ∫ (y : Fin (n + 1) → Om), v (pos (vecCons x y) 1) * ‖F (n + 2) (vecCons x y)‖ ^ 2 = …  ⊢ … = (↑n + 1 + 1) * … -/ linear_combination a.symm.trans c - (n+1)*d
      --> x : Om;  y : Fin (n + 1) → Om
      --> ⊢ (∑ i, v (pos (vecCons (x, y).1 (x, y).2) i)) * ‖F (n + 2) (vecCons (x, y).1 (x, y).2)‖ ^ 2 - v (pos (vecCons (x, y).1 (x, y).2) 0) * ‖F (n + 2) (vecCons (x, y).1 (x, y).2)‖ ^ 2 = (∑ i, v (pos y i)) * ‖(io x) F (n + 1) y‖ ^ 2
      · rw [Fin.sum_univ_succ]; simp [pos, io_ap]; /-> ⊢ (v x.1 + ∑ x, v (y x).1) * ‖F (n + 2) (vecCons x y)‖ ^ 2 - v x.1 * ‖F (n + 2) (vecCons x y)‖ ^ 2 = (∑ x, v (y x).1) * ‖F (n + 1 + 1) (vecCons x y)‖ ^ 2 -/ ring
    --> y : Fin (n + 2) → Om
    --> ⊢ v (pos (y ∘ ⇑(Equiv.swap 0 1)) 1) * ‖F (n + 2) (y ∘ ⇑(Equiv.swap 0 1))‖ ^ 2 = v (pos y 0) * ‖F (n + 2) y‖ ^ 2
    · rw [← Matrix.cons_head_tail y, ← Matrix.cons_head_tail (Matrix.vecTail y), Matrix.cons_cons_comp_swap_zero_one]
      simp only [← io_ap]; rw [h.sw]; simp [pos]
lemma sym2 {v : V → ℝ} (b : Bd v) (s : ∀ x y, v (x-y) = v (y-x)) (n) {F} (h : Ok F) :
    HI (fun y => prs v (pos y) * ‖F (n+2) y‖^2) ((n+2)*(n+1) * ∫ y, v (pos y 0 - pos y 1) * ‖F (n+2) y‖^2) := by
  have B {n F} (h : Ok F) (i j) := hI ((b.comp (u := fun y => pos y i - pos y j) (by fun_prop)).imul (h.p n).sq.bi.2)
  --> B : ∀ {n : ℕ} {F : Fk}, Ok F → ∀ (i j : Fin n), HI (fun x => v (pos x i - pos x j) * ‖F n x‖ ^ 2) (∫ (x : Fin n → Om), v (pos x i - pos x j) * ‖F n x‖ ^ 2)
  have P (n) (i : Fin n) {F} (h : Ok F) (y) : ‖F (n+1) (y ∘ Equiv.swap i.castSucc i.succ)‖ = ‖F (n+1) y‖ := by
    induction i using Fin.succRec generalizing F with
    | zero n =>
      --> y : Fin (n.succ + 1) → Om
      --> ⊢ ‖F (n.succ + 1) (y ∘ ⇑(Equiv.swap (Fin.castSucc 0) (Fin.succ 0)))‖ = ‖F (n.succ + 1) y‖
      rw [← Matrix.cons_head_tail y, ← Matrix.cons_head_tail (Matrix.vecTail y)]; erw [Matrix.cons_cons_comp_swap_zero_one]
      --> ⊢ ‖F (n.succ + 1) (vecCons (Matrix.vecHead (Matrix.vecTail y)) (vecCons (Matrix.vecHead y) (Matrix.vecTail (Matrix.vecTail y))))‖ = ‖F (n.succ + 1) (vecCons (Matrix.vecHead y) (vecCons (Matrix.vecHead (Matrix.vecTail y)) (Matrix.vecTail (Matrix.vecTail y))))‖
      simp only [← io_ap]; rw [h.sw]; /-> ⊢ ‖(-(io (Matrix.vecHead (Matrix.vecTail y))) ((io (Matrix.vecHead y)) F)) n (Matrix.vecTail (Matrix.vecTail y))‖ = ‖(io (Matrix.vecHead (Matrix.vecTail y))) ((io (Matrix.vecHead y)) F) n (Matrix.vecTail (Matrix.vecTail y))‖ -/ simp
    --> ih : ∀ {F : Fk}, Ok F → ∀ (y : Fin (n + 1) → Om), ‖F (n + 1) (y ∘ ⇑(Equiv.swap i.castSucc i.succ))‖ = ‖F (n + 1) y‖
    --> y : Fin (n.succ + 1) → Om
    --> ⊢ ‖F (n.succ + 1) (y ∘ ⇑(Equiv.swap i.succ.castSucc i.succ.succ))‖ = ‖F (n.succ + 1) y‖
    | succ n i ih => rw [← Matrix.cons_head_tail y, Fin.castSucc_succ, ← Matrix.cons_swap]; /-> ⊢ ‖F (n.succ + 1) (vecCons (Matrix.vecHead y) (Matrix.vecTail y ∘ ⇑(Equiv.swap i.castSucc i.succ)))‖ = ‖F (n.succ + 1) (vecCons (Matrix.vecHead y) (Matrix.vecTail y))‖ -/ exact ih (h.io _) _
  have Q (p : Equiv.Perm (Fin (n+2))) : ∀ y, ‖F _ (y ∘ p)‖ = ‖F _ y‖ := by
    induction p using Submonoid.dense_induction _ (Equiv.Perm.mclosure_swap_castSucc_succ (n+1)) with
    --> x : Equiv.Perm (Fin (n + 1 + 1));  k : x ∈ Set.range fun i => Equiv.swap i.castSucc i.succ
    --> ⊢ ∀ (y : Fin (n + 2) → Om), ‖F (n + 2) (y ∘ ⇑x)‖ = ‖F (n + 2) y‖
    | mem x k => obtain ⟨i, rfl⟩ := k; /-> i : Fin (n + 1)  ⊢ ∀ (y : Fin (n + 2) → Om), ‖F (n + 2) (y ∘ ⇑((fun i => Equiv.swap i.castSucc i.succ) i))‖ = ‖F (n + 2) y‖ -/ exact P _ i h
    --> ⊢ ∀ (y : Fin (n + 2) → Om), ‖F (n + 2) (y ∘ ⇑1)‖ = ‖F (n + 2) y‖
    | one => simp
    --> p q : Equiv.Perm (Fin (n + 1 + 1))
    --> a : ∀ (y : Fin (n + 2) → Om), ‖F (n + 2) (y ∘ ⇑p)‖ = ‖F (n + 2) y‖
    --> b : ∀ (y : Fin (n + 2) → Om), ‖F (n + 2) (y ∘ ⇑q)‖ = ‖F (n + 2) y‖
    --> ⊢ ∀ (y : Fin (n + 2) → Om), ‖F (n + 2) (y ∘ ⇑(p * q))‖ = ‖F (n + 2) y‖
    | mul p q a b => exact fun y => (b _).trans (a y)
  --> Q : ∀ (p : Equiv.Perm (Fin (n + 2))) (y : Fin (n + 2) → Om), ‖F (n + 2) (y ∘ ⇑p)‖ = ‖F (n + 2) y‖
  simp only [prs_eq, sum_mul]
  --> ⊢ HI (fun y => ∑ x, ∑ i ∈ univ.erase x, v (pos y x - pos y i) * ‖F (n + 2) y‖ ^ 2) …
  refine (HI.sum univ fun i => HI.sum' (univ.erase i) (c := fun _ => ∫ y, v (pos y 0 - pos y 1) * ‖F (n+2) y‖^2) fun j m => ?_).eq (fun _ => rfl) (by simp; /-> ⊢ (↑n + 2) * ((↑n + 1) * …) = (↑n + 2) * (↑n + 1) * ∫ (y : Fin (n + 2) → Om), v (pos y 0 - pos y 1) * ‖F (n + 2) y‖ ^ 2 -/ ring)
  --> i j : Fin (n + 2);  m : j ∈ univ.erase i
  --> ⊢ HI (fun x => v (pos x i - pos x j) * ‖F (n + 2) x‖ ^ 2) (∫ (y : Fin (n + 2) → Om), …)
  refine ((B h 0 1).comp (mp_eq (Equiv.swap 0 i * Equiv.swap 1 (Equiv.swap 0 i j)))).eq (fun y => ?_) rfl
  --> y : Fin (n + 2) → Om
  --> ⊢ v (pos (y ∘ ⇑(Equiv.swap 0 i * Equiv.swap 1 ((Equiv.swap 0 i) j))) 0 - pos (y ∘ ⇑(Equiv.swap 0 i * Equiv.swap 1 ((Equiv.swap 0 i) j))) 1) * ‖F (n + 2) (y ∘ ⇑(Equiv.swap 0 i * Equiv.swap 1 ((Equiv.swap 0 i) j)))‖ ^ 2 = v (pos y i - pos y j) * ‖F (n + 2) y‖ ^ 2
  have : 0 ≠ Equiv.swap 0 i j := by grind
  rw [Q]; /-> ⊢ … * ‖F (n + 2) y‖ ^ 2 = … -/ simp [pos, Equiv.swap_apply_of_ne_of_ne Fin.zero_ne_one this]
namespace St
variable {e : ℝ} (S : St e)
lemma pair {v : V → ℝ} (b : Bd v) (nn : ∀ x, 0 ≤ v x) (s : ∀ x y, v (x-y) = v (y-x)) : ∃ c, HI (fun y => prs v (pos y) * S.pr y) (S.w2 * c) ∧
    HI (fun r => ∫ x, v x * ‖S.rl r x‖^2) (tp * c) := by
  have B := hI ((b.comp (u := fun y => pos y 0 - pos y 1) (by fun_prop)).imul S.pb.sq.bi.2)
  --> B : HI (fun x => v (pos x 0 - pos x 1) * ‖S.Ψ x‖ ^ 2) (∫ (x : Fin (S.m + 2) → Om), v (pos x 0 - pos x 1) * ‖S.Ψ x‖ ^ 2)
  refine ⟨_, ((sym2 b s S.m S.F.ok).cmul ((S.m+2).factorial : ℝ)⁻¹).eq (fun _ => mul_left_comm ..) ?_,
    .ton (mint ((b.m.comp measurable_snd).mul (S.mrl.norm.pow_const 2))) (fun _ => integral_nonneg fun x => mul_nonneg (nn x) (sq_nonneg _)) (fun r => ?_) ((B.comp S.mp2).fub.cmul tp)⟩
  --> ⊢ (↑(S.m + 2).factorial)⁻¹ * ((↑S.m + 2) * (↑S.m + 1) * ∫ (y : Fin (S.m + 2) → Om), v (pos y 0 - pos y 1) * ‖S.F.v (S.m + 2) y‖ ^ 2) = S.w2 * ∫ (x : Fin (S.m + 2) → Om), v (pos x 0 - pos x 1) * ‖S.Ψ x‖ ^ 2
  · simp [w2, Nat.factorial_succ, Ψ]; field_simp; /-> ⊢ (↑S.m + 2) * … = (↑S.m + 1 + 1) * ∫ (y : Fin (S.m + 2) → Om), v (pos y 0 - pos y 1) * ‖S.F.v (S.m + 2) y‖ ^ 2 -/ ring
  --> r : S.R2
  --> ⊢ HI (fun y => ∫ (x : V), v x * ‖S.rl (r, y) x‖ ^ 2) (tp * ∫ (y : V × V), v (pos (vecCons ((r, y).2.1, (r, y).1.1) (vecCons ((r, y).2.2, (r, y).1.2.1) (r, y).1.2.2)) 0 - pos (vecCons ((r, y).2.1, (r, y).1.1) (vecCons ((r, y).2.2, (r, y).1.2.1) (r, y).1.2.2)) 1) * ‖S.Ψ (vecCons ((r, y).2.1, (r, y).1.1) (vecCons ((r, y).2.2, (r, y).1.2.1) (r, y).1.2.2))‖ ^ 2)
  have C := hI ((b.comp (u := fun x : V × V => x.1 - x.2) (by fun_prop)).imul (S.p2 r).bi.sq.2)
  --> C : HI (fun x => v (x.1 - x.2) * ‖S.s2 r x‖ ^ 2) (∫ (x : V × V), v (x.1 - x.2) * ‖S.s2 r x‖ ^ 2)
  refine (HI.ton (f := fun p : V × V => v p.1 * ‖S.rl (r,p.2) p.1‖^2) ((b.m.comp measurable_fst).mul ((mft (S.p2 r).cm.j.m).norm.pow_const 2)) (fun _ => mul_nonneg (nn _) (sq_nonneg _))
    (fun x => (pl3 ((S.p2 r).cm.s x)).cmul (v x)) (((C.comp mp_sh').fub.cmul tp).eq (fun x => ?_) rfl)).fub'
  --> x : V
  --> ⊢ tp * ∫ (y : V), v ((hf (x, y).1 + (x, y).2, 0 - (hf (x, y).1 - (x, y).2)).1 - (hf (x, y).1 + (x, y).2, 0 - (hf (x, y).1 - (x, y).2)).2) * ‖S.s2 r (hf (x, y).1 + (x, y).2, 0 - (hf (x, y).1 - (x, y).2))‖ ^ 2 = v x * (tp * ∫ (x_1 : V), ‖cm (S.s2 r) x x_1‖ ^ 2)
  simp only [show ∀ y, hf x + y - (0 - (hf x - y)) = x by intro y; module, integral_const_mul, cm]; /-> ⊢ tp * (v x * ∫ (a : V), ‖S.s2 r (hf x + a, 0 - (hf x - a))‖ ^ 2) = v x * (tp * ∫ (x_1 : V), ‖S.s2 r (hf x + x_1, 0 - (hf x - x_1))‖ ^ 2) -/ ring
def den (x : V) : ℝ := S.w1 * ∫ r, ‖sl S.Ψ r x‖^2
lemma den_nn (x) : 0 ≤ S.den x := by unfold den w1; /-> ⊢ 0 ≤ (↑(S.m + 1).factorial)⁻¹ * ∫ (r : Bool × (Fin (S.m + 1) → Om)), ‖sl S.Ψ r x‖ ^ 2 -/ positivity
lemma one {v : V → ℝ} (b : Bd v) : HI (fun y => (∑ i, v (pos y i)) * S.pr y) (∫ x, v x * S.den x) := by
  refine ((sym1 b (S.m+1) S.F.ok).cmul ((S.m+2).factorial : ℝ)⁻¹).eq (fun _ => mul_left_comm ..) ?_
  --> ⊢ (↑(S.m + 2).factorial)⁻¹ * ((↑(S.m + 1) + 1) * ∫ (y : Fin (S.m + 1 + 1) → Om), v (pos y 0) * ‖S.F.v (S.m + 1 + 1) y‖ ^ 2) = ∫ (x : V), v x * S.den x
  erw [← ((hI ((b.comp (u := fun y => pos y 0) (by fun_prop)).imul S.pb.sq.bi.2)).comp mp_sl).fub'.2]
  --> ⊢ (↑(S.m + 2).factorial)⁻¹ * ((↑(S.m + 1) + 1) * ∫ (x : V) (x_1 : Bool × (Fin (S.m + 1) → Om)), v (pos (vecCons ((x_1, x).2, (x_1, x).1.1) (x_1, x).1.2) 0) * ‖S.Ψ (vecCons ((x_1, x).2, (x_1, x).1.1) (x_1, x).1.2)‖ ^ 2) = ∫ (x : V), v x * S.den x
  simp [pos, den, integral_const_mul, mul_left_comm (v _), Nat.factorial_succ (S.m+1), w1, sl]; /-> ⊢ (↑(S.m + 1).factorial)⁻¹ * (↑S.m + 1 + 1)⁻¹ * ((↑S.m + 1 + 1) * ∫ (x : V), v x * ∫ (a : Bool × (Fin (S.m + 1) → Om)), ‖S.Ψ (vecCons (x, a.1) a.2)‖ ^ 2) = (↑(S.m + 1).factorial)⁻¹ * ∫ (a : V), v a * ∫ (r : Bool × (Fin (S.m + 1) → Om)), ‖S.Ψ (vecCons (a, r.1) r.2)‖ ^ 2 -/ field_simp
lemma den1 : HI S.den S.N := ⟨((hI S.pb.sl.j.sq.2).fub'.cmul _).1, by
  --> ⊢ ∫ (x : V), S.den x = S.N
  simpa [integral_const_mul, S.pr1.2, N] using (S.one (.const 1)).2.symm⟩
end St
def big (e : ℝ) : Filter (St e) := atTop.comap St.n
lemma out {e d ε : ℝ} (p : 0 < e) (l : 1 < d) (q : 0 < ε) : ∀ᶠ S in big e, ∫ x, (1 - ind (e*S.n) d x) * S.den x ≤ ε * S.N := by
  obtain ⟨c, c0, h⟩ := neutral p l (t := ε/6) (by positivity)
  --> c : ℝ;  c0 : 0 < c
  --> h : ∀ᶠ (n : ℕ) in atTop, ∀ (N : ℕ), N = n ^ 3 → ∀ (x : Fin N → V), Function.Injective x → c * (∑ i, (1 - ind (e * ↑n) d (x i)) - 6 * (ε / 6) * ↑N) ≤ Ecl ck (bg e n) x
  refine (h.comap St.n).mono fun S h => ?_
  --> S : St e
  --> h : ∀ (N : ℕ), N = S.n ^ 3 → ∀ (x : Fin N → V), Function.Injective x → c * (∑ i, (1 - ind (e * ↑S.n) d (x i)) - 6 * (ε / 6) * ↑N) ≤ Ecl ck (bg e S.n) x
  have a := ((S.one ((Bd.const 1).sub (ind_bi (e*S.n) d).1)).sub (S.pr1.cmul (ε*S.N))).cmul c
  --> a : HI (fun x => c * ((∑ i, (1 - ind (e * ↑S.n) d (pos x i))) * S.pr x - ε * S.N * S.pr x)) (c * ((∫ (x : V), (1 - ind (e * ↑S.n) d x) * S.den x) - ε * S.N * 1))
  have := integral_mono_ae a.1 S.prU.1 (ae_pos.mono fun y i => by
    --> y : Fin (S.m + 2) → Om;  i : Function.Injective (pos y)
    --> ⊢ (fun x => c * ((∑ i, (1 - ind (e * ↑S.n) d (pos x i))) * S.pr x - ε * S.N * S.pr x)) y ≤ (fun y => Ecl ck (bg e S.n) (pos y) * S.pr y) y
    dsimp only; grw [← h _ S.hN _ i]; simp [St.N]; linarith; /-> ⊢ 0 ≤ S.pr y -/ exact S.pr_nn y)
  --> this : ∫ (x : Fin (S.m + 2) → Om), c * ((∑ i, (1 - ind (e * ↑S.n) d (pos x i))) * S.pr x - ε * S.N * S.pr x) ≤ ∫ (x : Fin (S.m + 2) → Om), Ecl ck (bg e S.n) (pos x) * S.pr x
  rw [a.2, S.prU.2] at this; /-> this : c * ((∫ (x : V), (1 - ind (e * ↑S.n) d x) * S.den x) - ε * S.N * 1) ≤ S.U -/ nlinarith [S.low]
structure Negl {e : ℝ} (φ : St e → V → ℝ) : Prop where
  i : ∀ S, Integrable (φ S)
  s : ∀ d > 1, ∀ ε > 0, ∀ᶠ S in big e, ∫ z, (1 - ind (e*S.n) d z) * |φ S z| ≤ ε * S.N
lemma obd (L d) : Bd fun z => 1 - ind L d z := (Bd.const 1).sub (ind_bi ..).1
lemma Negl.mono {e} {φ a b : St e → V → ℝ} (h : Negl a) (k : Negl b) (A B : ℝ) (i : ∀ S, Integrable (φ S))
    (l : ∀ S z, |φ S z| ≤ |A| * |a S z| + |B| * |b S z|) : Negl φ := ⟨i, fun d p ε q => by
  --> ⊢ ∀ᶠ (S : St e) in big e, ∫ (z : V), (1 - ind (e * ↑S.n) d z) * |φ S z| ≤ ε * S.N
  filter_upwards [h.s d p (ε/(|A|+|B|+1)) (by positivity), k.s d p (ε/(|A|+|B|+1)) (by positivity)] with S x y
  --> S : St e;  x : ∫ (z : V), (1 - ind (e * ↑S.n) d z) * |a S z| ≤ ε / (|A| + |B| + 1) * S.N
  --> y : ∫ (z : V), (1 - ind (e * ↑S.n) d z) * |b S z| ≤ ε / (|A| + |B| + 1) * S.N
  have o := obd (e*S.n) d
  --> o : Bd fun z => 1 - ind (e * ↑S.n) d z
  have := S.N_pos
  --> this : 0 < S.N
  grw [(hI (o.imul (i S).abs)).le (((hI (o.imul (h.i S).abs)).cmul |A|).add ((hI (o.imul (k.i S).abs)).cmul |B|))
    fun z => by nlinarith [l S z, ind_le (e*S.n) d z], x, y]
  --> ⊢ |A| * (ε / (|A| + |B| + 1) * S.N) + |B| * (ε / (|A| + |B| + 1) * S.N) ≤ ε * S.N
  field_simp; /-> ⊢ |A| + |B| ≤ |A| + |B| + 1 -/ linarith⟩
lemma cs_int {α : Type} [MeasureSpace α] {f : α → ℂ} {a b : α → ℝ} {A B} (h : HI a A) (k : HI b B) (p : ∀ x, 0 ≤ a x) (q : ∀ x, 0 ≤ b x)
    (l : ∀ x, ‖f x‖^2 ≤ a x * b x) : ‖∫ x, f x‖^2 ≤ A * B := by
  have := discrim_le_zero (a := A) (b := -2*‖∫ x, f x‖) (c := B) fun t => by
    --> t : ℝ  ⊢ 0 ≤ A * (t * t) + -2 * ‖∫ (x : α), f x‖ * t + B
    have i := (h.mulc (t^2)).add k
    --> i : HI (fun x => a x * t ^ 2 + b x) (A * t ^ 2 + B)
    have := norm_integral_le_of_norm_le (f := fun x => (2*t) • f x) i.1 (ae_of_all _ fun x => le_of_sq_le_sq (by
      --> x : α  ⊢ ‖(2 * t) • f x‖ ^ 2 ≤ (a x * t ^ 2 + b x) ^ 2
      rw [norm_smul, mul_pow, Real.norm_eq_abs, sq_abs]; grw [l]; nlinarith [sq_nonneg (a x*t^2 - b x)]) (by have := p x; have := q x; /-> x : α;  this✝ : 0 ≤ a x;  this : 0 ≤ b x  ⊢ 0 ≤ a x * t ^ 2 + b x -/ positivity))
    --> this : ‖∫ (x : α), (2 * t) • f x‖ ≤ ∫ (x : α), a x * t ^ 2 + b x
    rw [i.2, integral_smul, norm_smul] at this; grw [← Real.le_norm_self] at this; /-> this : 2 * t * ‖∫ (a : α), f a‖ ≤ A * t ^ 2 + B -/ linarith
  --> this : discrim A (-2 * ‖∫ (x : α), f x‖) B ≤ 0
  unfold discrim at this; /-> this : (-2 * ‖∫ (x : α), f x‖) ^ 2 - 4 * A * B ≤ 0 -/ linarith
lemma negl1 {e} (p : 0 < e) (a : Orb) : Negl fun (S : St e) z => (G1 S.F (a.at z) (a.at z)).re := ⟨fun S => (S.iG1 a a).1, fun d l ε q => by
  --> ⊢ ∀ᶠ (S : St e) in big e, ∫ (z : V), (1 - ind (e * ↑S.n) d z) * |(G1 S.F (a.at z) (a.at z)).re| ≤ ε * S.N
  let w (x) := ‖(a.at 0).1 x‖
  have W : BI w := (a.at 0).2.norm
  obtain ⟨A, h, A0⟩ : ∃ A, HI w A ∧ 0 ≤ A := ⟨_, hI W.2, by positivity⟩
  have t : 0 < ε/(A+1)^2 := by positivity
  filter_upwards [out p (d := (1+d)/2) (by linarith) t, ((tend_e p).eventually (tail W.2 (show (1+d)/2 < d by linarith) t)).comap St.n] with S x y
  --> S : St e;  x : ∫ (x : V), (1 - ind (e * ↑S.n) ((1 + d) / 2) x) * S.den x ≤ ε / (A + 1) ^ 2 * S.N
  --> y : (∀ x ∈ box (e * ↑S.n) ((1 + d) / 2), ∫ (y : V), w (x - y) * (1 - ind (e * ↑S.n) d y) ≤ ε / (A + 1) ^ 2) ∧ ∀ x ∉ box (e * ↑S.n) d, ∫ (y : V), w (x - y) * ind (e * ↑S.n) ((1 + d) / 2) y ≤ ε / (A + 1) ^ 2
  have b (z) : |(G1 S.F (a.at z) (a.at z)).re| ≤ A * ∫ x, w (x-z) * S.den x := by
    rw [abs_of_nonneg (by rw [G1_re]; positivity), S.g1]
    --> ⊢ (↑S.w1 * ∫ (r : Bool × (Fin (S.m + 1) → Om)), (starRingEnd ℂ) (∫ (x : V), (starRingEnd ℂ) (↑(a.at z) x) * sl S.Ψ r x) * ∫ (x : V), (starRingEnd ℂ) (↑(a.at z) x) * sl S.Ψ r x).re ≤ A * ∫ (x : V), w (x - z) * S.den x
    have := hI (((W.tr z).1.comp measurable_snd).imul S.pb.sl.j.sq.2)
    --> this : HI (fun x => w (x.2 - z) * ‖sl S.Ψ x.1 x.2‖ ^ 2) (∫ (x : (Bool × (Fin (S.m + 1) → Om)) × V), w (x.2 - z) * ‖sl S.Ψ x.1 x.2‖ ^ 2)
    have f := this.fub'.2
    --> f : ∫ (x : V) (x_1 : Bool × (Fin (S.m + 1) → Om)), w ((x_1, x).2 - z) * ‖sl S.Ψ (x_1, x).1 (x_1, x).2‖ ^ 2 = ∫ (x : (Bool × (Fin (S.m + 1) → Om)) × V), w (x.2 - z) * ‖sl S.Ψ x.1 x.2‖ ^ 2
    simp only [cjmul, integral_complex_ofReal, Complex.re_ofReal_mul, Complex.ofReal_re, St.den, mul_left_comm _ S.w1, integral_const_mul] at f ⊢
    --> f : ∫ (x : V), w (x - z) * ∫ (a : Bool × (Fin (S.m + 1) → Om)), ‖sl S.Ψ a x‖ ^ 2 = …
    --> ⊢ S.w1 * ∫ (x : Bool × (Fin (S.m + 1) → Om)), ‖∫ (x_1 : V), (starRingEnd ℂ) (↑(a.at z) x_1) * sl S.Ψ x x_1‖ ^ 2 ≤ S.w1 * (A * ∫ (a : V), w (a - z) * ∫ (r : Bool × (Fin (S.m + 1) → Om)), ‖sl S.Ψ r a‖ ^ 2)
    rw [f, ← (this.cmul A).2]
    --> ⊢ … ≤ S.w1 * ∫ (x : (Bool × (Fin (S.m + 1) → Om)) × V), A * (w (x.2 - z) * ‖sl S.Ψ x.1 x.2‖ ^ 2)
    refine mul_le_mul_of_nonneg_left ?_ (by simp [St.w1])
    --> ⊢ ∫ (x : Bool × (Fin (S.m + 1) → Om)), ‖∫ (x_1 : V), (starRingEnd ℂ) (↑(a.at z) x_1) * sl S.Ψ x x_1‖ ^ 2 ≤ ∫ (x : (Bool × (Fin (S.m + 1) → Om)) × V), A * (w (x.2 - z) * ‖sl S.Ψ x.1 x.2‖ ^ 2)
    rw [(this.cmul A).2, ← (this.cmul A).fub.2]
    --> ⊢ … ≤ ∫ (x : Bool × (Fin (S.m + 1) → Om)) (y : V), A * (w ((x, y).2 - z) * ‖sl S.Ψ (x, y).1 (x, y).2‖ ^ 2)
    refine integral_mono_of_nonneg (ae_of_all _ fun _ => sq_nonneg _) (this.cmul A).fub.1 (ae_of_all _ fun r => ?_)
    --> r : Bool × (Fin (S.m + 1) → Om)  ⊢ (fun x => …) r ≤ (fun x => ∫ (y : V), …) r
    simp only [integral_const_mul]
    --> ⊢ ‖∫ (x : V), (starRingEnd ℂ) (↑(a.at z) x) * sl S.Ψ r x‖ ^ 2 ≤ A * ∫ (a : V), w (a - z) * ‖sl S.Ψ r a‖ ^ 2
    exact cs_int (h.tr z) (hI ((W.tr z).1.imul (S.pb.sl.s r).sq.2)) (fun _ => by positivity) (fun _ => by positivity) fun x => by simp [w, Orb.at]; /-> x : V  ⊢ (‖ft (fun x => ↑(a.p x)) (z - x)‖ * ‖sl S.Ψ r x‖) ^ 2 ≤ ‖ft (fun x => ↑(a.p x)) (z - x)‖ * (‖ft (fun x => ↑(a.p x)) (z - x)‖ * ‖sl S.Ψ r x‖ ^ 2) -/ linarith
  have i : Integrable fun p : V × V => w (p.2-p.1) * S.den p.2 :=
    ieq (S.den1.1.convolution_integrand (ContinuousLinearMap.mul ℝ ℝ) W.2.comp_neg) (by simp [mul_comm])
  have o := obd (e*S.n)
  --> o : ∀ (d : ℝ), Bd fun z => 1 - ind (e * ↑S.n) d z
  have i := hI (((o d).comp measurable_fst).imul i)
  --> i : HI (fun x => (1 - ind (e * ↑S.n) d x.1) * (w (x.2 - x.1) * S.den x.2)) (∫ (x : V × V), (1 - ind (e * ↑S.n) d x.1) * (w (x.2 - x.1) * S.den x.2))
  have := S.N_pos
  --> this : 0 < S.N
  grw [(hI ((o d).imul (S.iG1 a a).1.abs)).le (i.fub.cmul A) fun z => ?_,
    i.fub'.le ((S.den1.cmul (ε/(A+1)^2)).add ((hI ((o ((1+d)/2)).imul S.den1.1)).cmul A)) fun x => ?_, x]
  --> ⊢ A * (ε / (A + 1) ^ 2 * S.N + A * (ε / (A + 1) ^ 2 * S.N)) ≤ ε * S.N
  · field_simp; /-> ⊢ A * (1 + A) ≤ (A + 1) ^ 2 -/ nlinarith
  --> x : V
  --> ⊢ ∫ (x_1 : V), (1 - ind (e * ↑S.n) d (x_1, x).1) * (w ((x_1, x).2 - (x_1, x).1) * S.den (x_1, x).2) ≤ ε / (A + 1) ^ 2 * S.den x + A * ((1 - ind (e * ↑S.n) ((1 + d) / 2) x) * S.den x)
  · simp only [← mul_assoc, integral_mul_const, ← add_mul]
    --> ⊢ (∫ (a : V), (1 - ind (e * ↑S.n) d a) * w (x - a)) * S.den x ≤ (ε / (A + 1) ^ 2 + A * …) * S.den x
    simp only [mul_comm (1-ind _ _ _)]
    --> ⊢ (∫ (a : V), w (x - a) * (1 - ind (e * ↑S.n) d a)) * S.den x ≤ …
    refine mul_le_mul_of_nonneg_right ?_ (S.den_nn x)
    --> ⊢ ∫ (a : V), w (x - a) * (1 - ind (e * ↑S.n) d a) ≤ ε / (A + 1) ^ 2 + A * (1 - ind (e * ↑S.n) ((1 + d) / 2) x)
    obtain g|g := ind_or (e*S.n) ((1+d)/2) x <;> rw [g.2]
    --> g : x ∈ box (e * ↑S.n) ((1 + d) / 2) ∧ ind (e * ↑S.n) ((1 + d) / 2) x = 1
    --> ⊢ ∫ (a : V), w (x - a) * (1 - ind (e * ↑S.n) d a) ≤ ε / (A + 1) ^ 2 + A * (1 - 1)
    · linarith [y.1 x g.1]
    --> g : x ∉ box (e * ↑S.n) ((1 + d) / 2) ∧ ind (e * ↑S.n) ((1 + d) / 2) x = 0
    --> ⊢ ∫ (a : V), w (x - a) * (1 - ind (e * ↑S.n) d a) ≤ ε / (A + 1) ^ 2 + A * (1 - 0)
    · linarith [(hI ((o d).muli (h.tl x).1)).le (h.tl x) fun z => mul_le_of_le_one_right (by positivity) (by simp [ind_nn])]
  --> z : V
  --> ⊢ … ≤ A * ∫ (y : V), (1 - ind (e * ↑S.n) d (z, y).1) * (w ((z, y).2 - (z, y).1) * S.den (z, y).2)
  · simp only [integral_const_mul]; /-> ⊢ … ≤ A * ((1 - ind (e * ↑S.n) d z) * ∫ (a : V), w (a - z) * S.den a) -/ nlinarith [b z, ind_le (e*S.n) d z]⟩
end J
end
end

/-! # Sum-of-squares inequalities and their assembly -/
section
open MeasureTheory Finset Filter Topology
open scoped Real ComplexConjugate RealInnerProductSpace
open Complex (I)
set_option maxHeartbeats 1000000  set_option autoImplicit false
noncomputable section
namespace J
abbrev K4 := V → V → V → V → ℝ
def WK (W : K4) (K : V) (k : V × V) : ℝ := 1/2 * (W (K+k.1) (K-k.1) (K+k.2) (K-k.2) + W (K-k.1) (K+k.1) (K-k.2) (K+k.2))
variable {e : ℝ} {ι : Type}
structure Good (w : V → ℝ) (W : K4) (φ : St e → V → ℝ) : Prop where
  b : Bd w
  i : ∀ K, Integrable (WK W K)
  n : Negl φ
  h : ∀ S : St e, ∃ v, HI (fun r : S.R2 × V => QF (WK W (hf r.2)) (ft (S.rl r))) v ∧ HI (φ S) (tp * (∫ k, w k * S.nk k) + S.w2 * (tp * v))
variable {w u : V → ℝ} {W U : K4} {φ χ : St e → V → ℝ}
lemma Good.add (h : Good w W φ) (k : Good u U χ) : Good (w+u) (W+U) (φ+χ) := ⟨h.b.add k.b, fun K => ieq ((h.i K).add (k.i K)) fun _ => by simp [WK]; /-> ⊢ 2⁻¹ * (W (K + x✝.1) (K - x✝.1) (K + x✝.2) (K - x✝.2) + W (K - x✝.1) (K + x✝.1) (K - x✝.2) (K + x✝.2)) + 2⁻¹ * (U (K + x✝.1) (K - x✝.1) (K + x✝.2) (K - x✝.2) + U (K - x✝.1) (K + x✝.1) (K - x✝.2) (K + x✝.2)) = 2⁻¹ * (W (K + x✝.1) (K - x✝.1) (K + x✝.2) (K - x✝.2) + U (K + x✝.1) (K - x✝.1) (K + x✝.2) (K - x✝.2) + (W (K - x✝.1) (K + x✝.1) (K - x✝.2) (K + x✝.2) + U (K - x✝.1) (K + x✝.1) (K - x✝.2) (K + x✝.2))) -/ ring,
  h.n.mono k.n 1 1 (fun S => (h.n.i S).add (k.n.i S)) (by simp [abs_add_le]), fun S => by
  --> ⊢ ∃ v, HI (fun r => QF (WK (W + U) (hf r.2)) (ft (S.rl r))) v ∧ HI ((φ + χ) S) ((tp * ∫ (k : V), (w + u) k * S.nk k) + S.w2 * (tp * v))
  obtain ⟨v, a, b⟩ := h.h S; obtain ⟨v', c, d⟩ := k.h S
  --> v : ℝ;  a : HI (fun r => QF (WK W (hf r.2)) (ft (S.rl r))) v
  --> b : HI (φ S) ((tp * ∫ (k : V), w k * S.nk k) + S.w2 * (tp * v));  v' : ℝ
  --> c : HI (fun r => QF (WK U (hf r.2)) (ft (S.rl r))) v'
  --> d : HI (χ S) ((tp * ∫ (k : V), u k * S.nk k) + S.w2 * (tp * v'))
  refine ⟨_, (a.add c).eq (fun r => ?_) rfl, (b.add d).eq (fun _ => rfl) ?_⟩
  --> r : S.R2 × V
  --> ⊢ QF (WK W (hf r.2)) (ft (S.rl r)) + QF (WK U (hf r.2)) (ft (S.rl r)) = QF (WK (W + U) (hf r.2)) (ft (S.rl r))
  · have : Bd (ft (S.rl r)) := ft_bd ((S.p2 r.1).rel r.2).2
    exact ((QF_hi (h.i _) this).add (QF_hi (k.i _) this)).2.symm.trans (icongr fun _ => by simp [WK]; /-> x✝ : V × V  ⊢ (long) -/ ring)
  --> ⊢ (tp * ∫ (k : V), w k * S.nk k) + S.w2 * (tp * v) + ((tp * ∫ (k : V), u k * S.nk k) + S.w2 * (tp * v')) = … + S.w2 * (tp * (v + v'))
  · simp only [Pi.add_apply, add_mul, integral_add (h.b.imul S.nk1.1) (k.b.imul S.nk1.1)]; /-> ⊢ … = tp * ((∫ (a : V), w a * S.nk a) + ∫ (a : V), u a * S.nk a) + S.w2 * (tp * (v + v')) -/ ring⟩
lemma Good.smul (h : Good w W φ) (c : ℝ) : Good (c•w) (c•W) (c•φ) := ⟨(Bd.const c).mul h.b, fun K => ieq ((h.i K).const_mul c) fun _ => by simp [WK]; /-> ⊢ c * (2⁻¹ * (W (K + x✝.1) (K - x✝.1) (K + x✝.2) (K - x✝.2) + W (K - x✝.1) (K + x✝.1) (K - x✝.2) (K + x✝.2))) = 2⁻¹ * (c * W (K + x✝.1) (K - x✝.1) (K + x✝.2) (K - x✝.2) + c * W (K - x✝.1) (K + x✝.1) (K - x✝.2) (K + x✝.2)) -/ ring,
  h.n.mono h.n c 0 (fun S => (h.n.i S).const_mul c) (by simp), fun S => by
  --> ⊢ ∃ v, HI (fun r => QF (WK (c • W) (hf r.2)) (ft (S.rl r))) v ∧ HI ((c • φ) S) ((tp * ∫ (k : V), (c • w) k * S.nk k) + S.w2 * (tp * v))
  obtain ⟨v, a, b⟩ := h.h S
  --> v : ℝ;  a : HI (fun r => QF (WK W (hf r.2)) (ft (S.rl r))) v
  --> b : HI (φ S) ((tp * ∫ (k : V), w k * S.nk k) + S.w2 * (tp * v))
  exact ⟨_, (a.cmul c).eq (fun r => (integral_const_mul ..).symm.trans (icongr fun _ => by simp [WK]; ring)) rfl, (b.cmul c).eq (fun _ => rfl) (by simp [mul_assoc, integral_const_mul]; /-> ⊢ c * ((tp * ∫ (k : V), w k * S.nk k) + S.w2 * (tp * v)) = tp * (c * ∫ (a : V), w a * S.nk a) + S.w2 * (tp * (c * v)) -/ ring)⟩⟩
lemma HI.zero {α : Type} [MeasureSpace α] : HI (fun _ : α => (0:ℝ)) 0 := ⟨by simp, by simp⟩
variable (p : 0 < e)
include p
lemma good1 (a b : Orb) : Good (a.p * b.p) 0 fun (S : St e) z => (G1 S.F (a.at z) (b.at z)).re :=
  ⟨a.b.1.mul b.b.1, fun _ => ieq HI.zero.1 (by simp [WK]), (negl1 p a).mono (negl1 p b) 1 1 (fun S => (S.iG1 a b).1) fun S z =>
    ((Complex.abs_re_le_norm _).trans (G1_le ..)).trans (by simp only [abs_one, one_mul]; /-> ⊢ (G1 S.F (a.at z) (a.at z)).re + (G1 S.F (b.at z) (b.at z)).re ≤ |(G1 S.F (a.at z) (a.at z)).re| + |(G1 S.F (b.at z) (b.at z)).re| -/ gcongr <;> apply le_abs_self),
    fun S => ⟨0, by simpa [QF, WK] using HI.zero, by simpa using S.iG1 a b⟩⟩
lemma good2 (a b c d : Orb) : Good 0 (fun x y u v => a.p x * b.p y * (c.p u * d.p v)) fun (S : St e) z => (G2 S.F (a.at z) (b.at z) (c.at z) (d.at z)).re :=
  ⟨.const 0, fun K => ieq ((((a.pr b K).prod (c.pr d K)).add ((b.pr a K).prod (d.pr c K))).cmul (1/2)).2 fun _ => by simp only [WK]; ring, (negl1 p a).mono (negl1 p c) (2*(tp*∫ k, b.p k*b.p k)) (2*(tp*∫ k, d.p k*d.p k))
    (fun S => (S.iG2 a b c d).choose_spec.2.1) fun S z =>
    ((Complex.abs_re_le_norm _).trans (G2_le ..)).trans (by simp only [Orb.ov, ← abs_mul]; /-> ⊢ 2 * (↑(tp * ∫ (k : V), b.p k * b.p k)).re * (G1 S.F (a.at z) (a.at z)).re + 2 * (↑(tp * ∫ (k : V), d.p k * d.p k)).re * (G1 S.F (c.at z) (c.at z)).re ≤ |2 * (tp * ∫ (k : V), b.p k * b.p k) * (G1 S.F (a.at z) (a.at z)).re| + |2 * (tp * ∫ (k : V), d.p k * d.p k) * (G1 S.F (c.at z) (c.at z)).re| -/ exact add_le_add (le_abs_self _) (le_abs_self _)),
    fun S => by
  --> ⊢ ∃ v, HI (fun r => QF (WK (fun x y u v => a.p x * b.p y * (c.p u * d.p v)) (hf r.2)) (ft (S.rl r))) v ∧ HI (fun z => (G2 S.F (a.at z) (b.at z) (c.at z) (d.at z)).re) ((tp * ∫ (k : V), 0 k * S.nk k) + S.w2 * (tp * v))
  obtain ⟨u, h, k⟩ := S.iG2 a b c d; obtain ⟨v, l, m⟩ := S.iG2 b a d c
  --> u : ℝ
  --> h : HI (fun r => QF (fun k => a.p (hf r.2 + k.1) * b.p (hf r.2 - k.1) * (c.p (hf r.2 + k.2) * d.p (hf r.2 - k.2))) (ft (S.rl r))) u
  --> k : HI (fun z => (G2 S.F (a.at z) (b.at z) (c.at z) (d.at z)).re) (S.w2 * (tp * u));  v : ℝ
  --> l : HI (fun r => QF (fun k => b.p (hf r.2 + k.1) * a.p (hf r.2 - k.1) * (d.p (hf r.2 + k.2) * c.p (hf r.2 - k.2))) (ft (S.rl r))) v
  --> m : HI (fun z => (G2 S.F (b.at z) (a.at z) (d.at z) (c.at z)).re) (S.w2 * (tp * v))
  refine ⟨_, ((h.add l).cmul (1/2)).eq (fun r => ?_) rfl, ((k.add m).cmul (1/2)).eq (fun z => ?_) (by simp; /-> ⊢ 2⁻¹ * (S.w2 * (tp * u) + S.w2 * (tp * v)) = S.w2 * (tp * (2⁻¹ * (u + v))) -/ ring)⟩
  --> r : S.R2 × V
  --> ⊢ 1 / 2 * (QF (fun k => a.p (hf r.2 + k.1) * b.p (hf r.2 - k.1) * (c.p (hf r.2 + k.2) * d.p (hf r.2 - k.2))) (ft (S.rl r)) + QF (fun k => b.p (hf r.2 + k.1) * a.p (hf r.2 - k.1) * (d.p (hf r.2 + k.2) * c.p (hf r.2 - k.2))) (ft (S.rl r))) = …
  · have : Bd (ft (S.rl r)) := ft_bd ((S.p2 r.1).rel r.2).2
    exact (((QF_hi ((a.pr b _).prod (c.pr d _)).2 this).add (QF_hi ((b.pr a _).prod (d.pr c _)).2 this)).cmul _).2.symm.trans (icongr fun _ => by simp only [WK]; ring)
  --> z : V
  --> ⊢ 1 / 2 * (… + (G2 S.F (b.at z) (a.at z) (d.at z) (c.at z)).re) = (G2 S.F (a.at z) (b.at z) (c.at z) (d.at z)).re
  · simp [G2, anan (a.at z) _ (b.at z), anan (c.at z) _ (d.at z)]; ring⟩
def ob (P : MP) : Orb := ⟨pg P, pg_bi P, pg_ft P⟩
lemma Good.sum (s : Finset ι) {w : ι → V → ℝ} {W : ι → K4} {φ : ι → St e → V → ℝ} (h : ∀ i, Good (w i) (W i) (φ i)) :
    Good (∑ i ∈ s, w i) (∑ i ∈ s, W i) (∑ i ∈ s, φ i) := by
  induction s using Finset.cons_induction with
  --> ⊢ Good (∑ i ∈ ∅, w i) (∑ i ∈ ∅, W i) (∑ i ∈ ∅, φ i)
  | empty => simpa using (good1 p (ob 0) (ob 0)).smul 0
  --> a : ι;  h✝ : a ∉ s;  k : Good (∑ i ∈ s, w i) (∑ i ∈ s, W i) (∑ i ∈ s, φ i)
  --> ⊢ Good (∑ i ∈ cons a s h✝, w i) (∑ i ∈ cons a s h✝, W i) (∑ i ∈ cons a s h✝, φ i)
  | cons a s _ k => simpa only [sum_cons] using (h a).add k
def Valid (c : St e → V → ℝ) (w : V → ℝ) (W : K4) : Prop := ∃ φ, Good w W φ ∧ ∀ S z, 0 ≤ c S z + φ S z
lemma Valid.sum (s : Finset ι) {w : ι → V → ℝ} {W : ι → K4} {c : ι → St e → V → ℝ} (h : ∀ i ∈ s, Valid (c i) (w i) (W i)) :
    Valid (∑ i ∈ s, c i) (∑ i ∈ s, w i) (∑ i ∈ s, W i) := by
  choose φ a b using fun i : s => h i i.2
  --> φ : ↥s → St e → V → ℝ;  a : ∀ (i : ↥s), Good (w ↑i) (W ↑i) (φ i)
  --> b : ∀ (i : ↥s) (S : St e) (z : V), 0 ≤ c (↑i) S z + φ i S z
  simp only [← sum_attach s]
  --> ⊢ Valid (∑ x ∈ s.attach, c ↑x) (∑ x ∈ s.attach, w ↑x) (∑ x ∈ s.attach, W ↑x)
  exact ⟨_, .sum p _ a, fun S z => by simpa only [Finset.sum_apply, sum_add_distrib] using sum_nonneg (s := s.attach) fun i _ => b i S z⟩
omit p
variable {c d : St e → V → ℝ}
lemma Valid.add (h : Valid c w W) (k : Valid d u U) : Valid (c+d) (w+u) (W+U) := by
  obtain ⟨_, a, b⟩ := h; obtain ⟨_, c, d⟩ := k
  --> a : Good w W w✝¹;  b : ∀ (S : St e) (z : V), 0 ≤ c✝ S z + w✝¹ S z;  c : Good u U w✝
  --> d : ∀ (S : St e) (z : V), 0 ≤ d✝ S z + w✝ S z  ⊢ Valid (c✝ + d✝) (w + u) (W + U)
  exact ⟨_, a.add c, fun S z => by simp; /-> S : St e;  z : V  ⊢ 0 ≤ c✝ S z + d✝ S z + (w✝¹ S z + w✝ S z) -/ linarith [b S z, d S z]⟩
lemma Valid.smul (h : Valid c w W) {t : ℝ} (p : 0 ≤ t) : Valid (t•c) (t•w) (t•W) := by
  obtain ⟨_, a, b⟩ := h
  --> a : Good w W w✝;  b : ∀ (S : St e) (z : V), 0 ≤ c S z + w✝ S z
  exact ⟨_, a.smul t, fun S z => by simp; /-> S : St e;  z : V  ⊢ 0 ≤ t * c S z + t * w✝ S z -/ nlinarith [b S z]⟩
lemma Good.valid (h : Good w W φ) (a : ∀ x, w x = u x) (b : ∀ x y z t, W x y z t = U x y z t) (k : ∀ S z, 0 ≤ c S z + φ S z) : Valid c u U :=
  ⟨φ, by convert h <;> ext <;> simp [a, b], k⟩
lemma Valid.eq (h : Valid c w W) (k : ∀ S z, c S z = d S z) (a : ∀ x, w x = u x) (b : ∀ x y z t, W x y z t = U x y z t) : Valid d u U := by
  obtain ⟨_, h, l⟩ := h; /-> h : Good w W w✝;  l : ∀ (S : St e) (z : V), 0 ≤ c S z + w✝ S z -/ exact h.valid a b (by simpa [k] using l)
def Ten1 (t : V → ℝ) := ∃ f : Orb, t = f.p
def Ten2 (t : V → V → ℝ) := ∃ (ι : Type) (_ : Fintype ι) (f g : ι → Orb), t = fun x y => ∑ i, (f i).p x * (g i).p y
def Ten3 (t : V → V → V → ℝ) := ∃ (ι : Type) (_ : Fintype ι) (f g h : ι → Orb), t = fun x y z => ∑ i, (f i).p x * (g i).p y * (h i).p z
def oo (a b : Orb) : ℝ := ∫ k, a.p k * b.p k
lemma oo_hi (a b : Orb) : HI (fun k => a.p k * b.p k) (oo a b) := hI (a.b.mul b.b.1).2
lemma ov_oo (a b : Orb) (z) : ov (a.at z) (b.at z) = (tp * oo a b : ℝ) := a.ov b z
lemma i2 [Fintype ι] (f g : ι → Orb) (a b : ι → ℝ) {F G : ι → V → ℝ} (h : ∀ i s, F i s = a i * (f i).p s := by intros; ring) (k : ∀ i s, G i s = b i * (g i).p s := by intros; ring) :
    HI (fun s => (∑ i, F i s) * ∑ j, G j s) (∑ i, ∑ j, a i * b j * oo (g j) (f i)) :=
  (HI.sum _ fun i => .sum _ fun j => (oo_hi _ _).cmul _).eq (fun s => by rw [sum_mul_sum]; sc i j; rw [h, k]; ring) rfl
lemma oo_comm (a b) : oo a b = oo b a := by simp only [oo, mul_comm]
lemma ipos (F : Fo) : 0 ≤ (inner ℂ F F).re := by rw [ire]; /-> ⊢ 0 ≤ ‖F‖ ^ 2 -/ positivity
lemma iss [Fintype ι] (F G : ι → Fo) : inner ℂ (∑ i, F i) (∑ j, G j) = ∑ i, ∑ j, inner ℂ (F i) (G j) := by rw [sum_inner]; /-> ⊢ ∑ i, inner ℂ (F i) (∑ j, G j) = ∑ i, ∑ j, inner ℂ (F i) (G j) -/ simp only [inner_sum]
macro "pis" : tactic => `(tactic| simp only [Finset.sum_apply, Pi.add_apply, Pi.smul_apply, Pi.mul_apply, Pi.zero_apply, smul_eq_mul, mul_zero, add_zero, zero_add, sum_const_zero])
macro "res" : tactic => `(tactic| simp only [ov_oo, Complex.add_re, Complex.sub_re, Complex.mul_re, Complex.mul_im, Complex.sub_im, Complex.ofReal_re, Complex.ofReal_im, Complex.re_ofNat, Complex.im_ofNat, Complex.one_re, Complex.one_im])
lemma iadd (F G : Fo) : 0 ≤ (inner ℂ F F).re + 2 * (inner ℂ F G).re + (inner ℂ G G).re := by
  rw [ire, ire]; /-> ⊢ 0 ≤ ‖F‖ ^ 2 + 2 * (inner ℂ F G).re + ‖G‖ ^ 2 -/ exact (sq_nonneg _).trans (norm_add_sq (𝕜 := ℂ) F G).le
include p
lemma goodG [Fintype ι] (f g : ι → Orb) {A : V → V → ℝ} (h : A = fun x y => ∑ i, (f i).p x * (g i).p y) :
    Good (fun k => tp * ∫ s, A s k * A s k) (fun x y u v => A u x * A y v) fun (S : St e) z =>
    (inner ℂ (∑ i, Eo ((f i).at z) ((g i).at z) S.F) (∑ i, Eo ((f i).at z) ((g i).at z) S.F)).re := by
  subst h
  --> ⊢ Good (fun k => tp * ∫ (s : V), (fun x y => ∑ i, (f i).p x * (g i).p y) s k * (fun x y => ∑ i, (f i).p x * (g i).p y) s k) (fun x y u v => (fun x y => ∑ i, (f i).p x * (g i).p y) u x * (fun x y => ∑ i, (f i).p x * (g i).p y) y v) …
  convert Good.sum p univ fun i => .sum p univ fun j => ((good1 p (g i) (g j)).smul (tp * oo (f i) (f j))).add (good2 p (g i) (f j) (f i) (g j)) using 1
  --> ⊢ … = ∑ i, ∑ i_1, ((tp * oo (f i) (f i_1)) • ((g i).p * (g i_1).p) + 0)
  · ext k; pis; rw [(i2 f f (fun i => (g i).p k) fun i => (g i).p k).2]; simp only [mul_sum]; sc i j; rw [oo_comm]; /-> k : V;  i : ι;  x✝¹ : i ∈ univ;  j : ι;  x✝ : j ∈ univ  ⊢ tp * ((g i).p k * (g j).p k * oo (f i) (f j)) = tp * oo (f i) (f j) * ((g i).p k * (g j).p k) -/ ring
  --> ⊢ … = ∑ i, ∑ i_1, ((tp * oo (f i) (f i_1)) • 0 + fun x y u v => (g i).p x * (f i_1).p y * ((f i).p u * (g i_1).p v))
  · ext; pis; rw [sum_mul_sum]; sc i j; /-> x✝⁵ x✝⁴ x✝³ x✝² : V;  i : ι;  x✝¹ : i ∈ univ;  j : ι;  x✝ : j ∈ univ  ⊢ (f i).p x✝³ * (g i).p x✝⁵ * ((f j).p x✝⁴ * (g j).p x✝²) = (g i).p x✝⁵ * (f j).p x✝⁴ * ((f i).p x✝³ * (g j).p x✝²) -/ ring
  --> ⊢ (fun S z => …) = ∑ i, ∑ i_1, (((tp * oo (f i) (f i_1)) • fun S z => (G1 S.F ((g i).at z) ((g i_1).at z)).re) + fun S z => (G2 S.F ((g i).at z) ((f i_1).at z) ((f i).at z) ((g i_1).at z)).re)
  · ext; pis; simp only [iss, Complex.re_sum, wG]; sc i j; res; /-> x✝³ : St e;  x✝² : V;  i : ι;  x✝¹ : i ∈ univ;  j : ι;  x✝ : j ∈ univ  ⊢ tp * oo (f i) (f j) * (G1 x✝³.F ((g i).at x✝²) ((g j).at x✝²)).re - 0 * (G1 x✝³.F ((g i).at x✝²) ((g j).at x✝²)).im + (G2 x✝³.F ((g i).at x✝²) ((f j).at x✝²) ((f i).at x✝²) ((g j).at x✝²)).re = tp * oo (f i) (f j) * (G1 x✝³.F ((g i).at x✝²) ((g j).at x✝²)).re + (G2 x✝³.F ((g i).at x✝²) ((f j).at x✝²) ((f i).at x✝²) ((g j).at x✝²)).re -/ ring
lemma validG {A} (h : Ten2 A) (c : ℝ) : Valid (e := e) (fun _ _ => c^2) (fun k => (tp * ∫ s, A s k * A s k) + 2*c*A k k) fun x y u v => A u x * A y v := by
  obtain ⟨ι, _, f, g, h⟩ := h
  --> ι : Type;  w✝ : Fintype ι;  f g : ι → Orb;  h : A = fun x y => ∑ i, (f i).p x * (g i).p y
  refine ((goodG p f g h).add ((Good.sum p univ fun i => good1 p (f i) (g i)).smul (2*c))).valid (by simp [h]) (by simp) fun S z => ?_
  --> S : St e;  z : V
  --> ⊢ 0 ≤ c ^ 2 + ((fun S z => (inner ℂ (∑ i, Eo ((f i).at z) ((g i).at z) S.F) (∑ i, Eo ((f i).at z) ((g i).at z) S.F)).re) + (2 * c) • ∑ i, fun S z => (G1 S.F ((f i).at z) ((g i).at z)).re) S z
  have := iadd ((c:ℂ) • S.F) (∑ i, Eo ((f i).at z) ((g i).at z) S.F)
  --> this : 0 ≤ (inner ℂ (↑c • S.F) (↑c • S.F)).re + 2 * (inner ℂ (↑c • S.F) (∑ i, Eo ((f i).at z) ((g i).at z) S.F)).re + (inner ℂ (∑ i, Eo ((f i).at z) ((g i).at z) S.F) (∑ i, Eo ((f i).at z) ((g i).at z) S.F)).re
  simp only [inner_smul_left, inner_smul_right, S.nF, inner_sum _ _ S.F, wE, Complex.conj_ofReal, Complex.re_ofReal_mul, Complex.re_sum, Complex.one_re] at this
  --> this : 0 ≤ c * (c * 1) + 2 * (c * ∑ i, (G1 S.F ((f i).at z) ((g i).at z)).re) + …
  pis; /-> ⊢ 0 ≤ c ^ 2 + (… + 2 * c * ∑ c, (G1 S.F ((f c).at z) ((g c).at z)).re) -/ linarith
lemma validH {A} (h : Ten2 A) : Valid (e := e) 0 (fun k => 3 * (tp * ∫ s, A s k * A s k)) fun x y u v => -2 * (A v x * A y u) - A u x * A y v := by
  obtain ⟨ι, _, f, g, rfl⟩ := h
  --> ι : Type;  w✝ : Fintype ι;  f g : ι → Orb
  --> ⊢ Valid 0 (fun k => 3 * (tp * ∫ (s : V), (fun x y => ∑ i, (f i).p x * (g i).p y) s k * (fun x y => ∑ i, (f i).p x * (g i).p y) s k)) fun x y u v => -2 * ((fun x y => ∑ i, (f i).p x * (g i).p y) v x * (fun x y => ∑ i, (f i).p x * (g i).p y) y u) - (fun x y => ∑ i, (f i).p x * (g i).p y) u x * (fun x y => ∑ i, (f i).p x * (g i).p y) y v
  refine (((goodG p f g rfl).smul (-1)).add (Good.sum p univ fun i => .sum p univ fun j => ((good1 p (g i) (g j)).smul (4 * tp * oo (f i) (f j))).add
    ((good2 p (g i) (f j) (g j) (f i)).smul (-2)))).valid (fun k => ?_) (fun _ _ _ _ => ?_) (fun S z => ?_) <;> pis
  --> k : V
  --> ⊢ -1 * (tp * ∫ (s : V), (∑ i, (f i).p s * (g i).p k) * ∑ i, (f i).p s * (g i).p k) + ∑ x, ∑ x_1, 4 * tp * oo (f x) (f x_1) * ((g x).p k * (g x_1).p k) = 3 * (tp * ∫ (s : V), (∑ i, (f i).p s * (g i).p k) * ∑ i, (f i).p s * (g i).p k)
  · rw [(i2 f f (fun i => (g i).p k) fun i => (g i).p k).2]; simp only [mul_sum, ← sum_add_distrib]; sc i j; rw [oo_comm]; /-> i : ι;  x✝¹ : i ∈ univ;  j : ι;  x✝ : j ∈ univ  ⊢ -1 * (tp * ((g i).p k * (g j).p k * oo (f i) (f j))) + 4 * tp * oo (f i) (f j) * ((g i).p k * (g j).p k) = 3 * (tp * ((g i).p k * (g j).p k * oo (f i) (f j))) -/ ring
  --> x✝³ x✝² x✝¹ x✝ : V
  --> ⊢ -1 * ((∑ i, (f i).p x✝¹ * (g i).p x✝³) * ∑ i, (f i).p x✝² * (g i).p x✝) + ∑ x, ∑ x_1, -2 * ((g x).p x✝³ * (f x_1).p x✝² * ((g x_1).p x✝¹ * (f x).p x✝)) = -2 * ((∑ i, (f i).p x✝ * (g i).p x✝³) * ∑ i, (f i).p x✝² * (g i).p x✝¹) - (∑ i, (f i).p x✝¹ * (g i).p x✝³) * ∑ i, (f i).p x✝² * (g i).p x✝
  · simp only [sum_mul_sum]; simp only [mul_sum, ← sum_add_distrib, ← sum_sub_distrib]; sc i j; /-> i : ι;  x✝¹ : i ∈ univ;  j : ι;  x✝ : j ∈ univ  ⊢ -1 * ((f i).p x✝³ * (g i).p x✝⁵ * ((f j).p x✝⁴ * (g j).p x✝²)) + -2 * ((g i).p x✝⁵ * (f j).p x✝⁴ * ((g j).p x✝³ * (f i).p x✝²)) = -2 * ((f i).p x✝² * (g i).p x✝⁵ * ((f j).p x✝⁴ * (g j).p x✝³)) - (f i).p x✝³ * (g i).p x✝⁵ * ((f j).p x✝⁴ * (g j).p x✝²) -/ ring
  --> S : St e;  z : V
  --> ⊢ 0 ≤ -1 * (inner ℂ (∑ i, Eo ((f i).at z) ((g i).at z) S.F) (∑ i, Eo ((f i).at z) ((g i).at z) S.F)).re + ∑ x, ∑ x_1, (4 * tp * oo (f x) (f x_1) * (G1 S.F ((g x).at z) ((g x_1).at z)).re + -2 * (G2 S.F ((g x).at z) ((f x_1).at z) ((g x_1).at z) ((f x).at z)).re)
  let B s t := ∑ i, cr ((f i).at z) s (an ((g i).at z) t S.F)
  have a : ∑ i, Eo ((f i).at z) ((g i).at z) S.F = ∑ s, B s s := sum_comm
  rw [a]; refine le_trans (b := -1 * ‖∑ s, B s s‖^2 + 2 * (∑ s, ∑ t, inner ℂ (B s t) (B s t)).re) ?_ (le_of_eq ?_)
  --> ⊢ 0 ≤ -1 * ‖∑ s, B s s‖ ^ 2 + 2 * (∑ s, ∑ t, inner ℂ (B s t) (B s t)).re
  · simp only [Fintype.sum_bool, Complex.add_re, ire]
    --> ⊢ 0 ≤ -1 * ‖B true true + B false false‖ ^ 2 + 2 * (‖B true true‖ ^ 2 + ‖B true false‖ ^ 2 + (‖B false true‖ ^ 2 + ‖B false false‖ ^ 2))
    nlinarith [parallelogram_law_with_norm ℂ (B true true) (B false false)]
  --> ⊢ -1 * ‖∑ s, B s s‖ ^ 2 + 2 * (∑ s, ∑ t, inner ℂ (B s t) (B s t)).re = -1 * (inner ℂ (∑ s, B s s) (∑ s, B s s)).re + …
  rw [ire]; congr 1; simp only [B, iss, sum_comm (γ := Bool) (α := ι), Complex.re_sum (α := ι), mul_sum]; sc i j; rw [wH]; res; /-> i : ι;  x✝¹ : i ∈ univ;  j : ι;  x✝ : j ∈ univ  ⊢ 2 * ((2 * (tp * oo (f i) (f j)) - 0 * 0) * (G1 S.F ((g i).at z) ((g j).at z)).re - (2 * 0 + 0 * (tp * oo (f i) (f j))) * (G1 S.F ((g i).at z) ((g j).at z)).im - (G2 S.F ((g i).at z) ((f j).at z) ((g j).at z) ((f i).at z)).re) = 4 * tp * oo (f i) (f j) * (G1 S.F ((g i).at z) ((g j).at z)).re + -2 * (G2 S.F ((g i).at z) ((f j).at z) ((g j).at z) ((f i).at z)).re -/ ring
def sqx (X : V → ℝ) (S : St e) (z : V) : ℝ := ∫ y, (∑ i, X (pos y i - z) - ∫ x, X (x-z) * bg e S.n x)^2 * S.pr y

omit p in
lemma exX {X Y : V → ℝ} (a : BI X) (b : BI Y) (H : ∀ x z, ft (fun k => Y k) (z-x) = X (x-z)) (f : Orb) :
    ∃ g : Orb, g.p = pot Y f.p ∧ ∀ z, g.at z = (f.at z).mul (a.tr z).1 := by
  have E (x) : ft (fun k => pot Y f.p k) x = ft (fun k => Y k) x * ft (fun k => f.p k) x := by
    rw [← (((ft_hi b.cx.2 x).prod (ft_hi f.b.cx.2 x)).comp (measurePreserving_sub_prod volume volume)).fub.2]
    --> ⊢ ft (fun k => ↑(pot Y f.p k)) x = ∫ (x_1 : V) (y : V), cis (-⟪x, ((x_1, y).1 - (x_1, y).2, (x_1, y).2).1⟫) * ↑(Y ((x_1, y).1 - (x_1, y).2, (x_1, y).2).1) * (cis (-⟪x, ((x_1, y).1 - (x_1, y).2, (x_1, y).2).2⟫) * ↑(f.p ((x_1, y).1 - (x_1, y).2, (x_1, y).2).2))
    refine icongr fun k => ?_; simp only [pot, ← integral_complex_ofReal, ← integral_const_mul]; refine icongr fun s => ?_
    --> k s : V
    --> ⊢ cis (-⟪x, k⟫) * ↑(Y (k - s) * f.p s) = cis (-⟪x, k - s⟫) * ↑(Y (k - s)) * (cis (-⟪x, s⟫) * ↑(f.p s))
    rw [mul_mul_mul_comm, ← cis_add, inner_sub_right]; push_cast; /-> ⊢ cis (-⟪x, k⟫) * (↑(Y (k - s)) * ↑(f.p s)) = cis (-(⟪x, k⟫ - ⟪x, s⟫) + -⟪x, s⟫) * (↑(Y (k - s)) * ↑(f.p s)) -/ ring_nf
  exact ⟨⟨_, ⟨b.1.kato.bd f.b, (hI ((b.prod f.b).comp (measurePreserving_sub_prod volume volume)).2).fub.1⟩, ieq ((ft_bd b.cx.2).imul f.i) fun x => (E x).symm⟩,
    rfl, fun z => Subtype.ext (funext fun x => (E _).trans (by rw [H]; /-> z x : V  ⊢ ↑(X (x - z)) * ft (fun k => ↑(f.p k)) (z - x) = ↑(Ob.mul ⋯ (f.at z)) x -/ rfl))⟩
lemma validX' {A} (h : Ten2 A) (s : ∀ x y, A y x = -A x y) {X Y : V → ℝ} (a : BI X) (b : BI Y) (H : ∀ x z, ft (fun k => Y k) (z-x) = X (x-z)) :
    Valid (e := e) (sqx X) (fun k => 4 * (tp * ∫ s, A s k * A s k) + 4 * ∫ s, Y (k-s) * A s k) fun x y u v => 4 * (A u x * A y v) := by
  obtain ⟨ι, _, f, g, h⟩ := h
  --> ι : Type;  w✝ : Fintype ι;  f g : ι → Orb;  h : A = fun x y => ∑ i, (f i).p x * (g i).p y
  choose M m1 m2 using exX a b H
  --> M : Orb → Orb;  m1 : ∀ (f : Orb), (M f).p = pot Y f.p
  --> m2 : ∀ (f : Orb) (z : V), (M f).at z = Ob.mul ⋯ (f.at z)
  let ng (f : Orb) : Orb := ⟨_, f.b.cmul (-1), by simpa only [Complex.ofReal_mul, funext (ft_cmul _ _)] using f.i.const_mul _⟩
  have G := goodG p (Sum.elim f g) (Sum.elim g (ng ∘ f)) (A := fun x y => A x y - A y x) (by simp [h, ng, sub_eq_add_neg, mul_comm])
  --> G : Good (fun k => tp * ∫ (s : V), (A s k - A k s) * (A s k - A k s)) (fun x y u v => (A u x - A x u) * (A y v - A v y)) fun S z => (inner ℂ (∑ i, Eo ((Sum.elim f g i).at z) ((Sum.elim g (ng ∘ f) i).at z) S.F) (∑ i, Eo ((Sum.elim f g i).at z) ((Sum.elim g (ng ∘ f) i).at z) S.F)).re
  have P (f g : ι → Orb) (k) : ∑ i, (M (f i)).p k * (g i).p k = ∫ s, Y (k-s) * ∑ i, (f i).p s * (g i).p k := by
    simp only [m1, mul_sum, ← mul_assoc]; /-> ⊢ ∑ x, pot Y (f x).p k * (g x).p k = ∫ (s : V), ∑ x, Y (k - s) * (f x).p s * (g x).p k -/ exact (HI.sum _ fun i => (b.1.kato.hi (f i).b k).mulc _).2.symm
  have s2 (x y) : A x y - A y x = 2 * A x y := by rw [s x y]; /-> ⊢ A x y - -A x y = 2 * A x y -/ ring
  refine (G.add (((Good.sum p univ fun i => good1 p (M (f i)) (g i)).smul 2).add ((Good.sum p univ fun i => good1 p (M (g i)) (f i)).smul (-2)))).valid
    (fun k => ?_) (fun _ _ _ _ => by simp [s2]; ring) (fun S z => ?_) <;> pis
  --> k : V
  --> ⊢ (tp * ∫ (s : V), (A s k - A k s) * (A s k - A k s)) + (2 * ∑ x, (M (f x)).p k * (g x).p k + -2 * ∑ x, (M (g x)).p k * (f x).p k) = …
  · have u (x y) : ∑ i, (f i).p x * (g i).p y = A x y := by rw [h]
    have v (x y) : ∑ i, (g i).p x * (f i).p y = -A x y := by rw [← s, h]; /-> ⊢ ∑ i, (g i).p x * (f i).p y = (fun x y => ∑ i, (f i).p x * (g i).p y) y x -/ simp [mul_comm]
    simp only [P, u, v, s2, mul_mul_mul_comm 2 (A _ _), integral_const_mul, mul_neg, integral_neg]; /-> ⊢ tp * (2 * 2 * ∫ (a : V), A a k * A a k) + ((2 * ∫ (s : V), Y (k - s) * A s k) + -(-2 * ∫ (a : V), Y (k - a) * A a k)) = … -/ ring
  --> S : St e;  z : V
  --> ⊢ 0 ≤ sqx X S z + ((inner ℂ (∑ i, Eo ((Sum.elim f g i).at z) ((Sum.elim g (ng ∘ f) i).at z) S.F) (∑ i, Eo ((Sum.elim f g i).at z) ((Sum.elim g (ng ∘ f) i).at z) S.F)).re + (2 * ∑ c, (G1 S.F ((M (f c)).at z) ((g c).at z)).re + -2 * ∑ c, (G1 S.F ((M (g c)).at z) ((f c).at z)).re))
  have n (g) (f : Orb) : Eo g ((ng f).at z) S.F = -Eo g (f.at z) S.F := by
    have this (s) : an ((ng f).at z) s S.F = (-1:ℂ) • an (f.at z) s S.F := Subtype.ext (funext₂ fun n x => by
      --> s : Bool;  n : ℕ;  x : Fin n → Om
      --> ⊢ ↑((an ((ng f).at z) s) S.F) n x = ↑(-1 • (an (f.at z) s) S.F) n x
      show Fo.v _ n x = -1 * Fo.v _ n x; /-> ⊢ ((an ((ng f).at z) s) S.F).v n x = -1 * ((an (f.at z) s) S.F).v n x -/ simp [an_ap, ng, Orb.at, ft, integral_neg])
    simp [Eo, this, add_comm]
  simp only [Fintype.sum_sum_type, Sum.elim_inl, Sum.elim_inr, Function.comp, n, ← sum_add_distrib, ← sub_eq_add_neg, m2]
  --> ⊢ 0 ≤ sqx X S z + ((inner ℂ (∑ x, (Eo ((f x).at z) ((g x).at z) S.F - Eo ((g x).at z) ((f x).at z) S.F)) (∑ x, (Eo ((f x).at z) ((g x).at z) S.F - Eo ((g x).at z) ((f x).at z) S.F))).re + (2 * ∑ x, (G1 S.F (Ob.mul ⋯ ((f x).at z)) ((g x).at z)).re + -2 * ∑ x, (G1 S.F (Ob.mul ⋯ ((g x).at z)) ((f x).at z)).re))
  have := iadd (mu (a.tr z).1 S.F - ((∫ x, X (x-z) * bg e S.n x : ℝ) : ℂ) • S.F) (∑ i, (Eo ((f i).at z) ((g i).at z) S.F - Eo ((g i).at z) ((f i).at z) S.F))
  rw [inner_sum, Complex.re_sum, sum_congr rfl fun i _ => wX .., sum_sub_distrib, St.inn_eq (S.m+2) _ _ fun j e => by ext; /-> p : 0 < e✝;  S : St e✝;  j : ℕ;  e : j ≠ S.m + 2;  x✝ : Fin j → Om  ⊢ ((mu ⋯) S.F - ↑(∫ (x : V), X (x - z) * bg e✝ S.n x) • S.F).v j x✝ = 0 x✝ -/ simp [-Complex.coe_smul, mu_v, S.hz j e],
    ipn_self, ← Complex.ofReal_mul, Complex.ofReal_re, ← integral_const_mul] at this
  simp only [Fo.sub, Fo.smul, Pi.sub_apply, Pi.smul_apply, mu_v, smul_eq_mul, ← sub_mul, ← Complex.ofReal_sub, norm_mul, mul_pow, Complex.norm_real, Real.norm_eq_abs, sq_abs, mul_left_comm (_:ℝ)⁻¹] at this
  simp only [sqx, St.pr, St.Ψ]; unfold pos; /-> ⊢ 0 ≤ (∫ (y : Fin (S.m + 2) → Om), (∑ i, X ((y i).1 - z) - ∫ (x : V), X (x - z) * bg e S.n x) ^ 2 * ((↑(S.m + 2).factorial)⁻¹ * ‖S.F.v (S.m + 2) y‖ ^ 2)) + … -/ linarith only [this]
lemma validT {t a b} (h : Ten3 t) (ha : Ten1 a) (hb : Ten1 b) : Valid (e := e) (fun _ _ => 2 * (tp * ∫ s, b s * b s))
    (fun k => tp^2 * (2 * (∫ r, ∫ s, t k s r * t k s r) - ∫ r, ∫ s, t k s r * t k r s) + tp * (4 * (∫ s, t k k s * b s) - 2 * ∫ s, t k s k * b s) + (a k * a k - b k * b k))
    fun x y u v => tp * ((∫ s, t s x y * t s u v) - (∫ s, t u s y * t x s v) - (∫ s, t v s y * t x u s) - (∫ s, t v y s * t x s u) + 2 * ∫ s, t v y s * t x u s)
      + 2 * t x u v * (a y - b y) := by
  obtain ⟨ι, _, f, g, h, rfl⟩ := h; obtain ⟨a, rfl⟩ := ha; obtain ⟨b, rfl⟩ := hb
  --> ι : Type;  w✝ : Fintype ι;  f g h : ι → Orb;  a b : Orb  ⊢ (long)
  have A := Good.sum p univ fun i => .sum p univ fun j => ((good2 p (g i) (h i) (g j) (h j)).smul (tp * oo (f i) (f j))).add <|
    ((good2 p (f j) (h i) (f i) (h j)).smul (-tp * oo (g j) (g i))).add <| ((good2 p (f j) (h i) (g j) (f i)).smul (-tp * oo (h j) (g i))).add <|
    ((good2 p (f j) (g i) (h j) (f i)).smul (-tp * oo (g j) (h i))).add <| ((good2 p (f j) (g i) (g j) (f i)).smul (2*tp * oo (h j) (h i))).add <|
    (good1 p (f j) (f i)).smul (tp^2 * (2 * oo (g j) (g i) * oo (h j) (h i) - oo (h j) (g i) * oo (g j) (h i)))
  have B := Good.sum p univ fun i => ((good2 p (f i) a (g i) (h i)).smul 2).add <| ((good2 p (f i) b (g i) (h i)).smul (-2)).add <|
    ((good1 p (f i) (g i)).smul (4*tp * oo (h i) b)).add ((good1 p (f i) (h i)).smul (-2*tp * oo (g i) b))
  refine ((A.add B).add ((good1 p a a).add ((good1 p b b).smul (-1)))).valid (fun k => ?_) (fun x y u v => ?_) (fun S z => ?_) <;> clear A B <;> pis
  --> k : V  ⊢ (long)
  · have D (G H : ι → Orb) : ∫ r, ∫ s, (∑ i, (f i).p k * (g i).p s * (h i).p r) * ∑ i, (f i).p k * (G i).p s * (H i).p r =
        ∑ i, ∑ j, (f i).p k * (f j).p k * oo (G j) (g i) * oo (H j) (h i) := ((HI.sum _ fun i => .sum _ fun j => (oo_hi _ _).cmul _).eq (fun r => by
      --> G H : ι → Orb;  r : V
      --> ⊢ ∑ i, ∑ i_1, (f i).p k * (f i_1).p k * oo (G i_1) (g i) * ((H i_1).p r * (h i).p r) = ∫ (s : V), (∑ i, (f i).p k * (g i).p s * (h i).p r) * ∑ i, (f i).p k * (G i).p s * (H i).p r
      rw [(i2 g G (fun i => (f i).p k * (h i).p r) fun i => (f i).p k * (H i).p r).2]; sc i j; ring) rfl).2
    have E (g h : ι → Orb) : ∫ s, (∑ i, (f i).p k * (g i).p k * (h i).p s) * b.p s = ∑ i, (f i).p k * (g i).p k * oo (h i) b :=
      ((HI.sum _ fun i => (oo_hi _ _).cmul _).eq (by simp [sum_mul, mul_assoc]) rfl).2
    rw [D, E]; simp only [mul_right_comm _ ((g _).p _) ((h _).p _)] at D ⊢; rw [D, E]
    --> D : ∀ (G H : ι → Orb), ∫ (r : V) (s : V), (∑ x, (f x).p k * (h x).p r * (g x).p s) * … = …  ⊢ (long)
    congr 1; congr 1; rotate_right; /-> ⊢ a.p k * a.p k + -1 * (b.p k * b.p k) = a.p k * a.p k - b.p k * b.p k -/ ring
    --> ⊢ ∑ x, ∑ x_1, tp ^ 2 * (2 * oo (g x_1) (g x) * oo (h x_1) (h x) - oo (h x_1) (g x) * oo (g x_1) (h x)) * ((f x_1).p k * (f x).p k) = tp ^ 2 * (2 * ∑ i, ∑ j, (f i).p k * (f j).p k * oo (g j) (g i) * oo (h j) (h i) - ∑ i, ∑ j, (f i).p k * (f j).p k * oo (h j) (g i) * oo (g j) (h i))
    all_goals simp only [mul_sum, ← sum_sub_distrib]
    --> ⊢ … = ∑ x, ∑ i, tp ^ 2 * (2 * ((f x).p k * (f i).p k * oo (g i) (g x) * oo (h i) (h x)) - (f x).p k * (f i).p k * oo (h i) (g x) * oo (g i) (h x))
    · sc i j; /-> i : ι;  x✝¹ : i ∈ univ;  j : ι;  x✝ : j ∈ univ  ⊢ tp ^ 2 * (2 * oo (g j) (g i) * oo (h j) (h i) - oo (h j) (g i) * oo (g j) (h i)) * ((f j).p k * (f i).p k) = tp ^ 2 * (2 * ((f i).p k * (f j).p k * oo (g j) (g i) * oo (h j) (h i)) - (f i).p k * (f j).p k * oo (h j) (g i) * oo (g j) (h i)) -/ ring
    --> ⊢ ∑ x, (4 * tp * oo (h x) b * ((f x).p k * (g x).p k) + -2 * tp * oo (g x) b * ((f x).p k * (h x).p k)) = ∑ i, tp * (4 * ((f i).p k * (g i).p k * oo (h i) b) - 2 * ((f i).p k * (h i).p k * oo (g i) b))
    · sc i; /-> i : ι;  x✝ : i ∈ univ  ⊢ 4 * tp * oo (h i) b * ((f i).p k * (g i).p k) + -2 * tp * oo (g i) b * ((f i).p k * (h i).p k) = … -/ ring
  --> x y u v : V  ⊢ (long)
  · rw [(i2 f f (fun i => (g i).p x * (h i).p y) fun i => (g i).p u * (h i).p v).2, (i2 g g (fun i => (f i).p u * (h i).p y) fun i => (f i).p x * (h i).p v).2,
      (i2 g h (fun i => (f i).p v * (h i).p y) fun i => (f i).p x * (g i).p u).2, (i2 h g (fun i => (f i).p v * (g i).p y) fun i => (f i).p x * (h i).p u).2,
      (i2 h h (fun i => (f i).p v * (g i).p y) fun i => (f i).p x * (g i).p u).2]
    congr 1 <;> simp only [mul_sum, sum_mul, ← sum_sub_distrib, ← sum_add_distrib]
    · sc i j; rw [oo_comm (f i)]; /-> i : ι;  x✝¹ : i ∈ univ;  j : ι;  x✝ : j ∈ univ  ⊢ (long) -/ ring
    --> ⊢ ∑ x_1, (2 * ((f x_1).p x * a.p y * ((g x_1).p u * (h x_1).p v)) + -2 * ((f x_1).p x * b.p y * ((g x_1).p u * (h x_1).p v))) = ∑ i, 2 * ((f i).p x * (g i).p u * (h i).p v) * (a.p y - b.p y)
    · sc i; /-> i : ι;  x✝ : i ∈ univ  ⊢ 2 * ((f i).p x * a.p y * ((g i).p u * (h i).p v)) + -2 * ((f i).p x * b.p y * ((g i).p u * (h i).p v)) = … -/ ring
  --> S : St e;  z : V  ⊢ (long)
  have A := sum_nonneg (s := univ) fun s _ => add_nonneg (iadd (an (a.at z) s S.F) (∑ i, Eo ((f i).at z) ((g i).at z) (an ((h i).at z) s S.F)))
    (iadd (∑ i, cr ((h i).at z) s (Eo ((g i).at z) ((f i).at z) S.F)) (cr (b.at z) s S.F))
  refine A.trans_eq ?_; simp only [sum_add_distrib]
  have this (a b c d e f x y u v : ℝ) (h : c+d = y) (k : 2*b+2*e = u) (l : a+f = x+v) : a+2*b+c+(d+2*e+f) = x+(y+u+v) := by linarith
  simp only [← mul_sum]; apply this
  · have sw (F G : ι → Fo) : inner ℂ (∑ i, F i) (∑ i, F i) + inner ℂ (∑ i, G i) (∑ i, G i) = ∑ i, ∑ j, (inner ℂ (F i) (F j) + inner ℂ (G j) (G i)) := by
      rw [iss G G, sum_comm, iss F F]; /-> ⊢ ∑ i, ∑ j, inner ℂ (F i) (F j) + ∑ y, ∑ x, inner ℂ (G x) (G y) = … -/ simp only [sum_add_distrib]
    rw [← sum_add_distrib]; simp only [← Complex.add_re, ← Complex.re_sum, sw, sum_comm (γ := Bool) (α := ι), wT]
    simp only [Complex.re_sum, ← sum_add_distrib]; sc i j; res; ring
  · simp only [← Complex.re_sum, inner_sum, sum_inner, sum_comm (γ := Bool) (α := ι), wA, wB]
    simp only [Complex.re_sum, mul_sum, ← sum_add_distrib]; sc i; res; /-> i : ι;  x✝ : i ∈ univ  ⊢ (long) -/ ring
  --> ⊢ ∑ x, (inner ℂ ((an (a.at z) x) S.F) ((an (a.at z) x) S.F)).re + ∑ x, (inner ℂ ((cr (b.at z) x) S.F) ((cr (b.at z) x) S.F)).re = 2 * (tp * ∫ (s : V), b.p s * b.p s) + ((G1 S.F (a.at z) (a.at z)).re + -1 * (G1 S.F (b.at z) (b.at z)).re)
  · rw [← Complex.re_sum, ← Complex.re_sum, ← G1, wC, S.nF]; res; unfold oo; /-> ⊢ (G1 S.F (a.at z) (a.at z)).re + ((2 * (tp * ∫ (k : V), b.p k * b.p k) - 0 * 0) * 1 - (2 * 0 + 0 * (tp * ∫ (k : V), b.p k * b.p k)) * 0 - (G1 S.F (b.at z) (b.at z)).re) = … -/ ring
lemma validP {h : V → ℝ} (c : Continuous h) (s : HasCompactSupport h) (nn : ∀ x, 0 ≤ h x) {ε} (q : 0 < ε) :
    ∃ w, Valid (e := e) (fun _ _ => 2 * tp * ∫ x, h x) w 0 ∧ ∀ x, w x ≤ ε - h x := by
  obtain ⟨C, C0, hC⟩ := (BI.cc c.sqrt (s.comp_left (g := Real.sqrt) (by simp))).1.b
  --> C : ℝ;  C0 : 0 ≤ C;  hC : ∀ (x : V), ‖√(h x)‖ ≤ C
  obtain ⟨d, d0, hd⟩ := exists_pos_mul_lt q (4*C)
  --> d : ℝ;  d0 : 0 < d;  hd : 4 * C * d < ε
  obtain ⟨g, a, b, k⟩ := (by fun_prop : Continuous fun x => max (√(h x) - d) 0).exists_contDiff_approx ⊤ continuous_const fun _ => d0
  --> g : V → ℝ;  a : ContDiff ℝ (↑⊤) g;  b : ∀ (x : V), dist (g x) (max (√(h x) - d) 0) < d
  --> k : Function.support g ⊆ Function.support fun x => max (√(h x) - d) 0
  have G (x) : |g x| ≤ √(h x) ∧ √(h x) - 2*d ≤ g x := by
    have := abs_lt.1 (b x); have := @k x; have := Real.sqrt_nonneg (h x); simp only [Function.mem_support] at *; /-> this✝¹ : -d < g x - max (√(h x) - d) 0 ∧ g x - max (√(h x) - d) 0 < d;  this✝ : 0 ≤ √(h x);  this : g x ≠ 0 → max (√(h x) - d) 0 ≠ 0 -/ grind
  have L (x) : g x * g x ≤ h x := by simpa [nn] using mul_self_le_mul_self (abs_nonneg _) (G x).1
  have cs : HasCompactSupport g := s.mono fun x n z => n (by simpa [z] using (G x).1)
  let H : SchwartzMap V ℂ := (cs.comp_left (g := Complex.ofRealCLM) rfl).toSchwartzMap (Complex.ofRealCLM.contDiff.comp a)
  let o : Orb := ⟨g, .cc a.continuous cs, (HI.scale Real.two_pi_pos (hI (ieq (FourierTransform.fourier H).integrable (ft_F H)))).1⟩
  refine ⟨_, ((good1 p o o).smul (-1)).valid (fun _ => rfl) (by simp) fun S z => ?_, fun x => ?_⟩
  --> S : St e;  z : V
  --> ⊢ 0 ≤ (2 * tp * ∫ (x : V), h x) + (-1 • fun S z => (G1 S.F (o.at z) (o.at z)).re) S z
  · have := pauli S.F (o.at z)
    --> this : (G1 S.F (o.at z) (o.at z)).re ≤ 2 * (ov (o.at z) (o.at z)).re * ‖S.F‖ ^ 2
    rw [ov_oo, S.nF', Complex.ofReal_re] at this
    --> this : (G1 S.F (o.at z) (o.at z)).re ≤ 2 * (tp * oo o o) * 1
    have l := mul_le_mul_of_nonneg_left ((oo_hi o o).le (hI (BI.cc c s).2) L) tp_pos.le
    --> l : tp * oo o o ≤ tp * ∫ (x : V), h x
    pis; /-> ⊢ 0 ≤ (2 * tp * ∫ (x : V), h x) + -1 * (G1 S.F (o.at z) (o.at z)).re -/ linarith
  --> x : V  ⊢ (-1 • (o.p * o.p)) x ≤ ε - h x
  · show -1 * (g x * g x) ≤ _
    --> ⊢ -1 * (g x * g x) ≤ ε - h x
    nlinarith [(G x).2, Real.sq_sqrt (nn x), Real.sqrt_nonneg (h x), (le_abs_self _).trans (hC x), sq_nonneg (g x - √(h x))]
omit p in
lemma St.ecl (S : St e) {k β} (h : Bd k) (b : BI β) : Integrable fun y => Ecl k β (pos y) * S.pr y :=
  ((((Bd.const _).mul (.sub (.sum _ fun i => .sum _ fun j => h.comp (by fun_prop)) (.const _))).sub (.sum _ fun i => (h.kato.bd b).comp (by fun_prop))).add (.const _)).imul S.pr1.1
def SQ (Q : St e → V → ℝ) (k : V → ℝ) := Bd k ∧ ∀ S, (∀ z, 0 ≤ Q S z) ∧ HI (Q S) (2 * (∫ y, Ecl k (bg e S.n) (pos y) * S.pr y) + S.N * k 0)
omit p in
lemma SQ.of {X k : V → ℝ} (bX : BI X) (bk : Bd k) (hX : ∀ x y, ∫ z, X (x-z) * X (y-z) = k (x-y)) : SQ (e := e) (sqx X) k :=
  ⟨bk, fun S => ⟨fun _ => integral_nonneg fun _ => mul_nonneg (sq_nonneg _) (S.pr_nn _),
  (HI.ton (f := fun p : (Fin (S.m+2) → Om) × V => (∑ i, X (pos p.1 i - p.2) - ∫ x, X (x-p.2) * bg e S.n x)^2 * S.pr p.1) (by
      --> ⊢ Measurable fun p => (∑ i, X (pos p.1 i - p.2) - ∫ (x : V), X (x - p.2) * bg e S.n x) ^ 2 * S.pr p.1
      have := bX.m; have := (bg_bi e S.n).m; have := S.pb.m
      --> this✝¹ : Measurable X;  this✝ : Measurable (bg e S.n);  this : Measurable S.Ψ
      exact .mul (.pow_const (.sub (by unfold pos; fun_prop) (mint (by fun_prop))) 2) (by unfold St.pr; /-> ⊢ Measurable fun p => (↑(S.m + 2).factorial)⁻¹ * ‖S.Ψ p.1‖ ^ 2 -/ fun_prop))
    (fun _ => mul_nonneg (sq_nonneg _) (S.pr_nn _)) (fun y => (Ecl_sq bX (bg_bi e S.n) hX (pos y)).mulc (S.pr y))
    ((((hI (S.ecl bk (bg_bi e S.n))).cmul 2).add (S.pr1.cmul (S.N * k 0))).eq (fun y => by simp [St.N]; ring) (by ring))).fub'⟩⟩
omit p in
lemma SQ.sum (s : Finset ι) {Q : ι → St e → V → ℝ} {k : ι → V → ℝ} (h : ∀ i, SQ (Q i) (k i)) : SQ (∑ i ∈ s, Q i) (∑ i ∈ s, k i) := by
  induction s using Finset.cons_induction with
  --> ⊢ SQ (∑ i ∈ ∅, Q i) (∑ i ∈ ∅, k i)
  | empty => exact ⟨.const 0, fun S => ⟨by simp, HI.zero.eq (by simp) (by simp [Ecl, prs, self, pot])⟩⟩
  | cons a s _ l =>
    --> a : ι;  h✝ : a ∉ s;  l : SQ (∑ i ∈ s, Q i) (∑ i ∈ s, k i)
    --> ⊢ SQ (∑ i ∈ cons a s h✝, Q i) (∑ i ∈ cons a s h✝, k i)
    simp only [sum_cons]
    --> ⊢ SQ (Q a + ∑ i ∈ s, Q i) (k a + ∑ i ∈ s, k i)
    refine ⟨(h a).1.add l.1, fun S => ⟨fun z => add_nonneg (((h a).2 S).1 z) ((l.2 S).1 z), (((h a).2 S).2.add (l.2 S).2).eq (fun _ => rfl) ?_⟩⟩
    --> S : St e
    --> ⊢ (2 * ∫ (y : Fin (S.m + 2) → Om), Ecl (k a) (bg e S.n) (pos y) * S.pr y) + S.N * k a 0 + ((2 * ∫ (y : Fin (S.m + 2) → Om), Ecl (∑ i ∈ s, k i) (bg e S.n) (pos y) * S.pr y) + S.N * (∑ i ∈ s, k i) 0) = (2 * ∫ (y : Fin (S.m + 2) → Om), Ecl (k a + ∑ i ∈ s, k i) (bg e S.n) (pos y) * S.pr y) + S.N * (k a + ∑ i ∈ s, k i) 0
    simp only [Ecl_lin (m := k a + ∑ i ∈ s, k i) (h a).1.kato l.1.kato (bg_bi e S.n) 1 1 (by simp), one_mul, add_mul]
    --> ⊢ … = (2 * ∫ (y : Fin (S.m + 2) → Om), Ecl (k a) (bg e S.n) (pos y) * S.pr y + Ecl (∑ i ∈ s, k i) (bg e S.n) (pos y) * S.pr y) + S.N * (k a + ∑ i ∈ s, k i) 0
    rw [integral_add (S.ecl (h a).1 (bg_bi ..)) (S.ecl l.1 (bg_bi ..)), Pi.add_apply]; /-> ⊢ … = 2 * ((∫ (a_1 : Fin (S.m + 2) → Om), Ecl (k a) (bg e S.n) (pos a_1) * S.pr a_1) + ∫ (a : Fin (S.m + 2) → Om), Ecl (∑ i ∈ s, k i) (bg e S.n) (pos a) * S.pr a) + S.N * (k a 0 + (∑ i ∈ s, k i) 0) -/ ring
lemma assemble {Q : St e → V → ℝ} {k v : V → ℝ} {c τ μ a A B : ℝ} (val : Valid (fun S z => Q S z + c) w W) (hQ : SQ Q k) (hk : HI k A)
    (hw : ∀ x, tp^2 * w x ≤ τ * n2 x - μ) (a0 : 0 < a)
    (bv : Bd v) (v0 : ∀ x, 0 ≤ v x) (vs : ∀ x y, v (x-y) = v (y-x)) (hv : ∀ x ≠ 0, v x ≤ sr a x - 2 * k x)
    (hW : ∀ K ≠ 0, ∀ f, BI f → 2 * tp^2 * QF (WK W K) (ft f) ≤ ∫ x, v x * ‖f x‖^2)
    (hB : B < μ - c*e^3 - k 0 - a/√π - 1/e^3 * (π/a^2 - 2*A)/2) : ∀ᶠ S in big e, B * S.N ≤ τ * S.T + S.U := by
  obtain ⟨φ, g, nn⟩ := val
  --> φ : St e → V → ℝ;  g : Good w W φ;  nn : ∀ (S : St e) (z : V), 0 ≤ (fun S z => Q S z + c) S z + φ S z
  have bk := hQ.1
  --> bk : Bd k
  obtain ⟨t, ht, t0, -⟩ := ((((by fun_prop : Continuous fun t : ℝ => μ - c*((1+t)*e)^3 - k 0 - a/√π - 1/e^3 * (π/a^2 - 2*A + t)/2 - t).tendsto' 0 _ (by simp)).mono_left
    nhdsWithin_le_nhds).eventually_const_le hB |>.and (Ioo_mem_nhdsGT one_pos)).exists
  --> t : ℝ
  --> ht : B ≤ μ - c * ((1 + t) * e) ^ 3 - k 0 - a / √π - 1 / e ^ 3 * (π / a ^ 2 - 2 * A + t) / 2 - t
  --> t0 : 0 < t
  have K := (ksr a).sub ((Bd.const 2).mul bk)
  --> K : Kato fun x => sr a x - 2 * k x
  have hu := (sr_hi a0).sub (hk.cmul 2)
  --> hu : HI (fun x => sr a x - 2 * k x) (π / a ^ 2 - 2 * A)
  have u0 (x h) := (v0 x).trans (hv x h)
  --> u0 : ∀ (x : V), x ≠ 0 → 0 ≤ sr a x - 2 * k x
  filter_upwards [g.n.s (1+t) (by linarith) t t0, (self_ge K hu u0 p (sub_lt_self _ t0)).comap St.n] with S h1 h2
  --> S : St e;  h1 : ∫ (z : V), (1 - ind (e * ↑S.n) (1 + t) z) * |φ S z| ≤ t * S.N
  --> h2 : 1 / e ^ 3 * (π / a ^ 2 - 2 * A - t) * ↑S.n ^ 3 ≤ self (fun x => sr a x - 2 * k x) (bg e S.n)
  obtain ⟨q, q1, q2⟩ := g.h S
  --> q : ℝ;  q1 : HI (fun r => QF (WK W (hf r.2)) (ft (S.rl r))) q
  --> q2 : HI (φ S) ((tp * ∫ (k : V), w k * S.nk k) + S.w2 * (tp * q))
  obtain ⟨r, r1, r2⟩ := S.pair bv v0 vs
  --> r : ℝ;  r1 : HI (fun y => prs v (pos y) * S.pr y) (S.w2 * r)
  --> r2 : HI (fun r => ∫ (x : V), v x * ‖S.rl r x‖ ^ 2) (tp * r)
  have T := tp_pos
  --> T : 0 < tp
  have E := hI (S.ecl bk (bg_bi e S.n))
  --> E : HI (fun y => Ecl k (bg e S.n) (pos y) * S.pr y) (∫ (x : Fin (S.m + 2) → Om), Ecl k (bg e S.n) (pos x) * S.pr x)
  have sq := (hQ.2 S).2
  --> sq : HI (Q S) ((2 * ∫ (y : Fin (S.m + 2) → Om), Ecl k (bg e S.n) (pos y) * S.pr y) + S.N * k 0)
  have h3 := HI.zero.le (((sq.add q2).add ((ind_hi (d := 1+t) (L := e*S.n) (by positivity)).cmul c)).add (hI ((obd (e*S.n) (1+t)).imul q2.1.abs))) fun z => by
    --> z : V  ⊢ 0 ≤ Q S z + φ S z + c * ind (e * ↑S.n) (1 + t) z + (1 - ind (e * ↑S.n) (1 + t) z) * |φ S z|
    have := (hQ.2 S).1 z
    --> this : 0 ≤ Q S z
    obtain g|g := ind_or (e*S.n) (1+t) z <;> rw [g.2] <;> linarith only [nn S z, neg_abs_le (φ S z), this]
  --> h3 : 0 ≤ (2 * ∫ (y : Fin (S.m + 2) → Om), Ecl k (bg e S.n) (pos y) * S.pr y) + S.N * k 0 + ((tp * ∫ (k : V), w k * S.nk k) + S.w2 * (tp * q)) + c * ((1 + t) * (e * ↑S.n)) ^ 3 + ∫ (x : V), (1 - ind (e * ↑S.n) (1 + t) x) * |φ S x|
  have h4 := ((hI (g.b.imul S.nk1.1)).cmul (tp^2)).le ((S.nkT.cmul τ).sub (S.nk1.cmul μ)) fun x => by linarith only [mul_le_mul_of_nonneg_right (hw x) (S.nk_nn x)]
  --> h4 : tp ^ 2 * ∫ (x : V), w x * S.nk x ≤ τ * (tp * S.T) - μ * (tp * S.N)
  have h4 : tp * ∫ k, w k * S.nk k ≤ τ * S.T - μ * S.N := le_of_mul_le_mul_left (by linarith only [h4]) T
  have h5 := integral_mono_ae (q1.cmul (2*tp^2)).1 r2.1 ((Measure.quasiMeasurePreserving_snd.ae ae0).mono fun r h => hW _ (by simpa using h) _ ((S.p2 r.1).rel r.2))
  --> h5 : ∫ (x : S.R2 × V), 2 * tp ^ 2 * QF (WK W (hf x.2)) (ft (S.rl x)) ≤ ∫ (x : S.R2 × V) (x_1 : V), v x_1 * ‖S.rl x x_1‖ ^ 2
  rw [(q1.cmul _).2, r2.2] at h5
  --> h5 : 2 * tp ^ 2 * q ≤ tp * r
  have h5 : S.w2 * (2*tp*q) ≤ S.w2 * r := mul_le_mul_of_nonneg_left (le_of_mul_le_mul_left (by linarith only [h5]) T) (by simp [St.w2])
  have F := ((r1.cmul (1/2)).add (E.cmul 2)).add (S.pr1.cmul (-(a/√π + 1/e^3 * (π/a^2 - 2*A + t)/2) * S.N))
  --> F : HI (fun x => 1 / 2 * (prs v (pos x) * S.pr x) + 2 * (Ecl k (bg e S.n) (pos x) * S.pr x) + -(a / √π + 1 / e ^ 3 * (π / a ^ 2 - 2 * A + t) / 2) * S.N * S.pr x) ((1 / 2 * (S.w2 * r) + 2 * ∫ (x : Fin (S.m + 2) → Om), Ecl k (bg e S.n) (pos x) * S.pr x) + -(a / √π + 1 / e ^ 3 * (π / a ^ 2 - 2 * A + t) / 2) * S.N * 1)
  have h6 := integral_mono_ae F.1 S.prU.1 (ae_pos.mono fun y i => by
    --> y : Fin (S.m + 2) → Om;  i : Function.Injective (pos y)
    --> ⊢ (fun x => 1 / 2 * (prs v (pos x) * S.pr x) + 2 * (Ecl k (bg e S.n) (pos x) * S.pr x) + -(a / √π + 1 / e ^ 3 * (π / a ^ 2 - 2 * A + t) / 2) * S.N * S.pr x) y ≤ (fun y => Ecl ck (bg e S.n) (pos y) * S.pr y) y
    simp only [← mul_assoc, ← add_mul]; refine mul_le_mul_of_nonneg_right ?_ (S.pr_nn y)
    --> ⊢ 1 / 2 * prs v (pos y) + 2 * Ecl k (bg e S.n) (pos y) + … ≤ Ecl ck (bg e S.n) (pos y)
    rw [Ecl_sr a (bg_bi ..), Ecl_lin (m := sr a) K bk.kato (bg_bi ..) 1 2 (by simp)]
    --> ⊢ … ≤ 1 * Ecl (fun x => sr a x - 2 * k x) (bg e S.n) (pos y) + 2 * Ecl k (bg e S.n) (pos y) + Ecl (gk (Set.Ioc 0 a)) (bg e S.n) (pos y)
    have x := gk_pd le_rfl a0.le (bg_bi e S.n) (pos y)
    --> x : -((a - 0) / √π * ↑(Fintype.card (Fin (S.m + 2)))) ≤ Ecl (gk (Set.Ioc 0 a)) (bg e S.n) (pos y)
    have z := Ecl_ge hu u0 p S.n (pos y)
    --> z : 1 / 2 * prs (fun x => sr a x - 2 * k x) (pos y) - 1 / e ^ 3 * (π / a ^ 2 - 2 * A) * ↑(Fintype.card (Fin (S.m + 2))) + 1 / 2 * self (fun x => sr a x - 2 * k x) (bg e S.n) ≤ Ecl (fun x => sr a x - 2 * k x) (bg e S.n) (pos y)
    have : prs v (pos y) ≤ prs (fun x => sr a x - 2 * k x) (pos y) := by
      rw [prs_eq, prs_eq]; gcongr with _ _ _ m; /-> i✝¹ : Fin (S.m + 2);  a✝ : i✝¹ ∈ univ;  i✝ : Fin (S.m + 2);  m : i✝ ∈ univ.erase i✝¹  ⊢ v (pos y i✝¹ - pos y i✝) ≤ sr a (pos y i✝¹ - pos y i✝) - 2 * k (pos y i✝¹ - pos y i✝) -/ exact hv _ (sub_ne_zero.2 (i.ne (ne_of_mem_erase m).symm))
    rw [show (Fintype.card (Fin (S.m+2)) : ℝ) = S.N by simp [St.N]] at x z
    --> x : -((a - 0) / √π * S.N) ≤ Ecl (gk (Set.Ioc 0 a)) (bg e S.n) (pos y)
    --> z : … - 1 / e ^ 3 * (π / a ^ 2 - 2 * A) * S.N + … ≤ …
    rw [← S.N_eq] at h2; /-> h2 : 1 / e ^ 3 * (π / a ^ 2 - 2 * A - t) * S.N ≤ self (fun x => sr a x - 2 * k x) (bg e S.n) -/ linear_combination x + z + this/2 + h2/2)
  --> h6 : ∫ (x : Fin (S.m + 2) → Om), 1 / 2 * (prs v (pos x) * S.pr x) + 2 * (Ecl k (bg e S.n) (pos x) * S.pr x) + -(a / √π + 1 / e ^ 3 * (π / a ^ 2 - 2 * A + t) / 2) * S.N * S.pr x ≤ ∫ (x : Fin (S.m + 2) → Om), Ecl ck (bg e S.n) (pos x) * S.pr x
  rw [F.2, S.prU.2] at h6
  --> h6 : (1 / 2 * (S.w2 * r) + 2 * ∫ (x : Fin (S.m + 2) → Om), Ecl k (bg e S.n) (pos x) * S.pr x) + … * 1 ≤ S.U
  have h7 := mul_le_mul_of_nonneg_right ht S.N_pos.le
  --> h7 : B * S.N ≤ (μ - c * ((1 + t) * e) ^ 3 - k 0 - a / √π - 1 / e ^ 3 * (π / a ^ 2 - 2 * A + t) / 2 - t) * S.N
  linear_combination h1 + h3 + h4 + h5/2 + h6 + h7 - c*((1+t)*e)^3 * S.N_eq
omit p in
lemma claim_of {b E : ℝ} (p : 0 < b) (n : E ≤ 0) (h : ∀ᶠ S in big (6.448/b), E*b * S.N ≤ 1/(2*b) * S.T + S.U) : Claim E := by
  rw [claim_iff p]
  --> ⊢ ∀ᶠ (n : ℕ) in atTop, Bound b n (↑n ^ 3 * E) (std (n ^ 3) (n ^ 3 / 2))
  filter_upwards [eventually_comap.1 h, eventually_ge_atTop 2] with m h l
  --> m : ℕ;  h : ∀ (a : St (6.448 / b)), a.n = m → E * b * a.N ≤ 1 / (2 * b) * a.T + a.U;  l : 2 ≤ m
  --> ⊢ Bound b m (↑m ^ 3 * E) (std (m ^ 3) (m ^ 3 / 2))
  refine bound_norm fun ψ a k o => ?_
  --> ψ : (Fin (m ^ 3) → V) → ℝ;  a : CC ψ;  k : Anti (std (m ^ 3) (m ^ 3 / 2)) ψ
  --> o : ∫ (x : Fin (m ^ 3) → V), ψ x ^ 2 = 1  ⊢ 0 ≤ ∫ (x : Fin (m ^ 3) → V), ed b m (↑m ^ 3 * E) ψ x
  rw [(a.ed ..).2, o]
  --> ⊢ 0 ≤ ((1 / (2 * b ^ 2) * ∫ (x : Fin (m ^ 3) → V), kd ψ x) + 1 / b * ∫ (x : Fin (m ^ 3) → V), Ecl ck (bg (6.448 / b) m) x * ψ x ^ 2) - ↑m ^ 3 * E * 1
  obtain c|c := le_total (∫ x, Ecl ck (bg (6.448/b) m) x * ψ x^2) 0
  --> c : ∫ (x : Fin (m ^ 3) → V), Ecl ck (bg (6.448 / b) m) x * ψ x ^ 2 ≤ 0
  · obtain ⟨S, x, y, z⟩ := mkSt rfl (l.trans (Nat.le_self_pow (by simp) _)) a k o c
    --> S : St (6.448 / b);  x : S.n = m;  y : S.T = ∫ (x : Fin (m ^ 3) → V), kd ψ x
    --> z : S.U = ∫ (x : Fin (m ^ 3) → V), Ecl ck (bg (6.448 / b) m) x * ψ x ^ 2
    have := div_nonneg (sub_nonneg.2 (h S x)) p.le
    --> this : 0 ≤ (1 / (2 * b) * S.T + S.U - E * b * S.N) / b
    rw [S.N_eq, x] at this; rw [← y, ← z]; /-> this : 0 ≤ (1 / (2 * b) * S.T + S.U - E * b * ↑m ^ 3) / b  ⊢ 0 ≤ 1 / (2 * b ^ 2) * S.T + 1 / b * S.U - ↑m ^ 3 * E * 1 -/ exact this.trans_eq (by field_simp)
  --> c : 0 ≤ ∫ (x : Fin (m ^ 3) → V), Ecl ck (bg (6.448 / b) m) x * ψ x ^ 2
  · grw [n]; simp only [mul_zero, zero_mul, sub_zero, kd]; /-> ⊢ 0 ≤ (1 / (2 * b ^ 2) * ∫ (x : Fin (m ^ 3) → V), ∑ i, ∑ k, pd ψ i k x ^ 2) + … -/ positivity
end J
end
end

/-! # Gaussian contractions and interpolation -/
section
open MeasureTheory Finset Filter Topology
open scoped Real ComplexConjugate RealInnerProductSpace
open Complex (I)
set_option maxHeartbeats 1000000  set_option autoImplicit false
noncomputable section
namespace J
open Numerics
lemma M1_eq : ∀ n, M1 n = m1 n
  | 0 | 1 => by rw [M1]; simp [m1]
  | n+2 => by rw [M1]; simp [m1, M1_eq n]; left; ring
lemma Rad_eq : Rad = rad := rfl
lemma ZZ_eq : ZZ = Z0 := rfl
section
variable {n d e : ℕ} {f g : (Fin n → ℝ) → ℝ}
def Deg (d : ℕ) (f : (Fin n → ℝ) → ℝ) := ∃ P : MvPolynomial (Fin n) ℝ, P.totalDegree ≤ d ∧ ∀ x, f x = P.eval x
lemma Deg.le (h : Deg d f) (l : d ≤ e) : Deg e f := h.imp fun _ h => ⟨h.1.trans l, h.2⟩
lemma Deg.c (c : ℝ) : Deg d fun _ : Fin n → ℝ => c := ⟨.C c, by simp⟩
lemma Deg.x (i : Fin n) : Deg 1 fun x => x i := ⟨.X i, by simp⟩
lemma Deg.add (h : Deg d f) (k : Deg d g) : Deg d fun x => f x + g x := by
  obtain ⟨P, a, b⟩ := h; obtain ⟨Q, c, d⟩ := k; /-> P : MvPolynomial (Fin n) ℝ;  a : P.totalDegree ≤ d✝;  b : ∀ (x : Fin n → ℝ), f x = (MvPolynomial.eval x) P;  Q : MvPolynomial (Fin n) ℝ;  c : Q.totalDegree ≤ d✝;  d : ∀ (x : Fin n → ℝ), g x = (MvPolynomial.eval x) Q  ⊢ Deg d✝ fun x => f x + g x -/ exact ⟨P+Q, (P.totalDegree_add Q).trans (by omega), by simp [b, d]⟩
lemma Deg.sub (h : Deg d f) (k : Deg d g) : Deg d fun x => f x - g x := by
  obtain ⟨P, a, b⟩ := h; obtain ⟨Q, c, d⟩ := k; /-> P : MvPolynomial (Fin n) ℝ;  a : P.totalDegree ≤ d✝;  b : ∀ (x : Fin n → ℝ), f x = (MvPolynomial.eval x) P;  Q : MvPolynomial (Fin n) ℝ;  c : Q.totalDegree ≤ d✝;  d : ∀ (x : Fin n → ℝ), g x = (MvPolynomial.eval x) Q  ⊢ Deg d✝ fun x => f x - g x -/ exact ⟨P-Q, (P.totalDegree_sub Q).trans (by omega), by simp [b, d]⟩
lemma Deg.mul (h : Deg d f) (k : Deg e g) : Deg (d+e) fun x => f x * g x := by
  obtain ⟨P, a, b⟩ := h; obtain ⟨Q, c, d⟩ := k; /-> P : MvPolynomial (Fin n) ℝ;  a : P.totalDegree ≤ d✝;  b : ∀ (x : Fin n → ℝ), f x = (MvPolynomial.eval x) P;  Q : MvPolynomial (Fin n) ℝ;  c : Q.totalDegree ≤ e;  d : ∀ (x : Fin n → ℝ), g x = (MvPolynomial.eval x) Q  ⊢ Deg (d✝ + e) fun x => f x * g x -/ exact ⟨P*Q, (P.totalDegree_mul Q).trans (by omega), by simp [b, d]⟩
lemma Deg.cm (h : Deg d f) {c : ℝ} : Deg d fun x => c * f x := ((Deg.c (d := 0) c).mul h).le (by simp)
lemma Deg.dv (h : Deg d f) {c : ℝ} : Deg d fun x => f x / c := by simpa only [div_eq_inv_mul] using h.cm
lemma Deg.pow (h : Deg 1 f) : ∀ d, Deg d fun x => f x^d
  | 0 => by simpa using .c 1
  | d+1 => by simpa only [pow_succ] using (h.pow d).mul h
lemma Deg.sum {m} {f : ℕ → (Fin n → ℝ) → ℝ} (h : ∀ i < m, Deg d (f i)) : Deg d fun x => ∑ i ∈ range m, f i x := by
  induction m with
  --> h : ∀ i < 0, Deg d (f i)  ⊢ Deg d fun x => ∑ i ∈ range 0, f i x
  | zero => exact .c 0
  --> k : (∀ i < m, Deg d (f i)) → Deg d fun x => ∑ i ∈ range m, f i x;  h : ∀ i < m + 1, Deg d (f i)
  --> ⊢ Deg d fun x => ∑ i ∈ range (m + 1), f i x
  | succ m k => simpa only [sum_range_succ] using (k fun i l => h i (by omega)).add (h m (by simp))
lemma Deg.ite {p} [Decidable p] (h : p → Deg d f) (k : Deg d g) : Deg d fun x => if p then f x else g x := by by_cases p <;> simp [*]
end
def dd (e a : ℕ) : ℝ := ∑ i ∈ range (a+1), ND a i * i^e
lemma dd_eq (e a) : dd e a = (fwdDiff (1:ℝ))^[a] (·^e) 0 := by simp [fwdDiff_iter_eq_sum_shift, dd, ND]
lemma dd0 {e a} (h : e < a) : dd e a = 0 := by rw [dd_eq, fwdDiff_iter_pow_eq_zero_of_lt h]; /-> ⊢ 0 0 = 0 -/ rfl
open Polynomial in
lemma NS_dd {e M} (h : e < M) (a) : ∑ i ∈ range M, NS i a * dd e i = if a = e then 1 else 0 := by
  have this (i) : ∃ P : ℝ[X], (∀ a, P.coeff a = NS i a) ∧ ∀ n : ℕ, P.eval (n:ℝ) = n.choose i := by
    induction i with
    --> ⊢ ∃ P, (∀ (a : ℕ), P.coeff a = NS 0 a) ∧ ∀ (n : ℕ), eval (↑n) P = ↑(n.choose 0)
    | zero => exact ⟨1, fun a => by rw [NS]; simp [coeff_one], by simp⟩
    | succ i h =>
      --> h : ∃ P, (∀ (a : ℕ), P.coeff a = NS i a) ∧ ∀ (n : ℕ), eval (↑n) P = ↑(n.choose i)
      --> ⊢ ∃ P, (∀ (a : ℕ), P.coeff a = NS (i + 1) a) ∧ ∀ (n : ℕ), eval (↑n) P = ↑(n.choose (i + 1))
      obtain ⟨P, a, b⟩ := h
      --> h : e < M;  P : ℝ[X];  a : ∀ (a : ℕ), P.coeff a = NS i a;  b : ∀ (n : ℕ), eval (↑n) P = ↑(n.choose i)
      refine ⟨(i+1:ℝ)⁻¹ • (X*P - (i:ℝ) • P), fun j => by rw [NS]; cases j <;> simp [a, div_eq_inv_mul], fun n => ?_⟩
      --> n : ℕ  ⊢ eval (↑n) ((↑i + 1)⁻¹ • (X * P - ↑i • P)) = ↑(n.choose (i + 1))
      have := congrArg (Nat.cast (R := ℝ)) (Nat.add_one_mul_choose_eq n i)
      --> this : ↑((n + 1) * n.choose i) = ↑((n + 1).choose (i + 1) * (i + 1))
      simp [b, Nat.choose_succ_succ] at this ⊢; field_simp; /-> this : (↑n + 1) * ↑(n.choose i) = (↑(n.choose i) + ↑(n.choose (i + 1))) * (↑i + 1)  ⊢ ↑(n.choose i) * (↑n - ↑i) = (↑i + 1) * ↑(n.choose (i + 1)) -/ linarith
  choose P b c using this
  --> P : ℕ → ℝ[X];  b : ∀ (i a : ℕ), (P i).coeff a = NS i a
  --> c : ∀ (i n : ℕ), eval (↑n) (P i) = ↑(n.choose i)
  have : ∑ i ∈ range M, dd e i • P i = X^e := eq_of_infinite_eval_eq _ _ (Set.infinite_of_injective_forall_mem Nat.cast_injective fun n => by
    --> n : ℕ  ⊢ ↑n ∈ {x | eval x (∑ i ∈ range M, dd e i • P i) = eval x (X ^ e)}
    have := shift_eq_sum_fwdDiff_iter (1:ℝ) (·^e) n 0
    --> this : (0 + n • 1) ^ e = ∑ k ∈ range (n + 1), n.choose k • (fwdDiff 1)^[k] (fun x => x ^ e) 0
    simp [eval_finsetSum, c, ← dd_eq] at this ⊢
    --> this : ↑n ^ e = ∑ x ∈ range (n + 1), ↑(n.choose x) * dd e x
    --> ⊢ ∑ x ∈ range M, dd e x * ↑(n.choose x) = ↑n ^ e
    rw [this, ← eventually_constant_sum (N := M) (n := M+n+1) (fun i l => by simp [dd0 (h.trans_le l)]) (by omega),
      eventually_constant_sum (N := n+1) (fun i l => by simp [Nat.choose_eq_zero_of_lt l]) (by omega)]; /-> ⊢ ∑ k ∈ range (n + 1), dd e k * ↑(n.choose k) = ∑ x ∈ range (n + 1), ↑(n.choose x) * dd e x -/ simp [mul_comm])
  simpa [b, mul_comm] using congrArg (coeff · a) this
abbrev T6 := ℕ → ℕ → ℕ → ℕ → ℕ → ℕ → ℝ
def gd (t : T6) : T6 := fun a b c d e f => if a+b+c+d+e+f ≤ 12 then t a b c d e f else 0
def p1 (t : T6) : T6 := gd fun a b c d e f => ∑ i ∈ range (a+1), ND a i * ∑ j ∈ range (b+1), ND b j * ∑ k ∈ range (c+1), ND c k *
  ∑ l ∈ range (d+1), ND d l * ∑ m ∈ range (e+1), ND e m * ∑ n ∈ range (f+1), ND f n * gd t i j k l m n
def ps (M : ℕ) (t : ℕ → ℕ → ℕ → ℝ) (a b c : ℕ) : ℝ := ∑ i ∈ range M, NS i a * ∑ j ∈ range M, NS j b * ∑ k ∈ range M, NS k c * t i j k
def p2 (t : T6) : T6 := gd fun a b c d e f => ps 13 (t · · · d e f) a b c
def p3 (t : T6) : T6 := gd fun a b c => ps 13 (t a b c)
def mo6 (x : Fin 6 → ℕ → ℝ) : T6 := fun a b c d e f => x 0 a * (x 1 b * (x 2 c * (x 3 d * (x 4 e * x 5 f))))
lemma pull (s : Finset ℕ) (a b : ℕ → ℝ) (c : ℝ) : ∑ i ∈ s, a i * (b i * c) = (∑ i ∈ s, a i * b i) * c := by simp only [sum_mul, mul_assoc]
lemma pull' (s : Finset ℕ) (a b : ℕ → ℝ) (c : ℝ) : ∑ i ∈ s, a i * (c * b i) = c * ∑ i ∈ s, a i * b i := by simp only [mul_sum, mul_left_comm]
lemma gd_mo {x : Fin 6 → ℕ → ℝ} (e : Fin 6 → ℕ) (h : ∑ i, e i ≤ 12) (k : ∀ i a, e i < a → x i a = 0) : gd (mo6 x) = mo6 x := by
  ext a b c d g f; refine ite_eq_left_iff.2 fun n => ?_
  --> a b c d g f : ℕ;  n : ¬a + b + c + d + g + f ≤ 12  ⊢ 0 = mo6 x a b c d g f
  rw [Fin.sum_univ_six] at h
  --> h : e 0 + e 1 + e 2 + e 3 + e 4 + e 5 ≤ 12
  obtain l|l|l|l|l|l : e 0 < a ∨ e 1 < b ∨ e 2 < c ∨ e 3 < d ∨ e 4 < g ∨ e 5 < f := by omega
  all_goals simp [mo6, k _ _ l]
def S6 (t : T6) : ℝ := ∑ f ∈ range 13, ∑ b ∈ range (13-f), ∑ d ∈ range (13-f-b), ∑ a ∈ range (13-f-b-d), ∑ c ∈ range (13-f-b-d-a), ∑ e ∈ range (13-f-b-d-a-c), t a b c d e f
def itp (W : (Fin 6 → ℝ) → ℝ) : T6 := p3 (p2 (p1 fun a b c d e f => W ![a,b,c,d,e,f]))
lemma itp_lin (W U : (Fin 6 → ℝ) → ℝ) (r : ℝ) : itp (r • W + U) = r • itp W + itp U := by
  have g (s t) : gd (r • s + t) = r • gd s + gd t := by ext; simp [gd]; /-> x✝⁵ x✝⁴ x✝³ x✝² x✝¹ x✝ : ℕ  ⊢ (if x✝⁵ + x✝⁴ + x✝³ + x✝² + x✝¹ + x✝ ≤ 12 then r * s x✝⁵ x✝⁴ x✝³ x✝² x✝¹ x✝ + t x✝⁵ x✝⁴ x✝³ x✝² x✝¹ x✝ else 0) = (if x✝⁵ + x✝⁴ + x✝³ + x✝² + x✝¹ + x✝ ≤ 12 then r * s x✝⁵ x✝⁴ x✝³ x✝² x✝¹ x✝ else 0) + if x✝⁵ + x✝⁴ + x✝³ + x✝² + x✝¹ + x✝ ≤ 12 then t x✝⁵ x✝⁴ x✝³ x✝² x✝¹ x✝ else 0 -/ split_ifs <;> simp
  have a (s t) : p1 (r • s + t) = r • p1 s + p1 t := by
    unfold p1; conv_rhs => rw [← g]
    congr 1; ext; /-> x✝⁵ x✝⁴ x✝³ x✝² x✝¹ x✝ : ℕ  ⊢ (long) -/ simp only [g, Pi.add_apply, Pi.smul_apply, smul_eq_mul, mul_add, sum_add_distrib, pull']
  have b (s t) : p2 (r • s + t) = r • p2 s + p2 t := by
    unfold p2; rw [← g]; congr 1; ext; /-> x✝⁵ x✝⁴ x✝³ x✝² x✝¹ x✝ : ℕ  ⊢ ps 13 (fun x1 x2 x3 => (r • s + t) x1 x2 x3 x✝² x✝¹ x✝) x✝⁵ x✝⁴ x✝³ = ((r • fun a b c d e f => ps 13 (fun x1 x2 x3 => s x1 x2 x3 d e f) a b c) + fun a b c d e f => ps 13 (fun x1 x2 x3 => t x1 x2 x3 d e f) a b c) x✝⁵ x✝⁴ x✝³ x✝² x✝¹ x✝ -/ simp only [ps, Pi.add_apply, Pi.smul_apply, smul_eq_mul, mul_add, sum_add_distrib, pull']
  have c (s t) : p3 (r • s + t) = r • p3 s + p3 t := by
    unfold p3; rw [← g]; congr 1; ext; /-> x✝⁵ x✝⁴ x✝³ x✝² x✝¹ x✝ : ℕ  ⊢ ps 13 ((r • s + t) x✝⁵ x✝⁴ x✝³) x✝² x✝¹ x✝ = ((r • fun a b c => ps 13 (s a b c)) + fun a b c => ps 13 (t a b c)) x✝⁵ x✝⁴ x✝³ x✝² x✝¹ x✝ -/ simp only [ps, Pi.add_apply, Pi.smul_apply, smul_eq_mul, mul_add, sum_add_distrib, pull']
  unfold itp; rw [← c, ← b, ← a]; /-> ⊢ p3 (p2 (p1 fun a b c d e f => (r • W + U) ![↑a, ↑b, ↑c, ↑d, ↑e, ↑f])) = p3 (p2 (p1 ((r • fun a b c d e f => W ![↑a, ↑b, ↑c, ↑d, ↑e, ↑f]) + fun a b c d e f => U ![↑a, ↑b, ↑c, ↑d, ↑e, ↑f]))) -/ rfl
lemma itp_mo (e : Fin 6 → ℕ) (h : ∑ i, e i ≤ 12) : itp (fun x => ∏ i, x i^e i) = mo6 fun i a => if a = e i then 1 else 0 := by
  have l (i) : e i < 13 := Nat.lt_succ_of_le ((single_le_sum (by simp) (mem_univ i)).trans h)
  have a : p1 (mo6 fun i a => a^e i) = mo6 fun i => dd (e i) := by
    refine .trans ?_ (gd_mo e h fun _ _ => dd0); ext a b c d g f; refine ite_congr rfl (fun _ => ?_) fun _ => rfl
    --> a b c d g f : ℕ;  x✝ : a + b + c + d + g + f ≤ 12
    --> ⊢ ∑ i ∈ range (a + 1), ND a i * ∑ j ∈ range (b + 1), ND b j * ∑ k ∈ range (c + 1), ND c k * ∑ l ∈ range (d + 1), ND d l * ∑ m ∈ range (g + 1), ND g m * ∑ n ∈ range (f + 1), ND f n * gd (mo6 fun i a => ↑a ^ e i) i j k l m n = mo6 (fun i => dd (e i)) a b c d g f
    conv_rhs => unfold mo6
    --> ⊢ … = (fun i => dd (e i)) 0 a * ((fun i => dd (e i)) 1 b * ((fun i => dd (e i)) 2 c * ((fun i => dd (e i)) 3 d * ((fun i => dd (e i)) 4 g * (fun i => dd (e i)) 5 f))))
    simp only [dd]
    --> ⊢ … = (∑ i ∈ range (a + 1), ND a i * ↑i ^ e 0) * ((∑ i ∈ range (b + 1), ND b i * ↑i ^ e 1) * ((∑ i ∈ range (c + 1), ND c i * ↑i ^ e 2) * ((∑ i ∈ range (d + 1), ND d i * ↑i ^ e 3) * ((∑ i ∈ range (g + 1), ND g i * ↑i ^ e 4) * ∑ i ∈ range (f + 1), ND f i * ↑i ^ e 5))))
    have s {a} {f : ℕ → ℝ} {x y : ℝ} {e : ℕ} (h : ∀ i < a+1, f i = x * i^e * y) : ∑ i ∈ range (a+1), ND a i * f i = x * ((∑ i ∈ range (a+1), ND a i * i^e) * y) := by
      rw [← pull, ← pull']; /-> ⊢ ∑ i ∈ range (a + 1), ND a i * f i = ∑ i ∈ range (a + 1), ND a i * (x * (↑i ^ e * y)) -/ exact sum_congr rfl fun i m => by rw [h i (mem_range.1 m)]; /-> i : ℕ;  m : i ∈ range (a + 1)  ⊢ ND a i * (x * ↑i ^ e * y) = ND a i * (x * (↑i ^ e * y)) -/ ring
    refine .trans ?_ (one_mul _)
    iterate 5 refine s fun _ _ => ?_
    --> x✝⁸ : x✝⁹ < a + 1;  x✝⁶ : x✝⁷ < b + 1;  x✝⁴ : x✝⁵ < c + 1;  x✝² : x✝³ < d + 1;  x✝ : x✝¹ < g + 1
    --> ⊢ ∑ n ∈ range (f + 1), ND f n * gd (mo6 fun i a => ↑a ^ e i) x✝⁹ x✝⁷ x✝⁵ x✝³ x✝¹ n = 1 * ↑x✝⁹ ^ e 0 * ↑x✝⁷ ^ e 1 * ↑x✝⁵ ^ e 2 * ↑x✝³ ^ e 3 * ↑x✝¹ ^ e 4 * …
    refine .trans (s (y := 1) fun _ _ => ?_) (congrArg _ (mul_one _))
    --> x✝¹⁰ : x✝¹¹ < a + 1;  x✝⁸ : x✝⁹ < b + 1;  x✝⁶ : x✝⁷ < c + 1;  x✝⁴ : x✝⁵ < d + 1;  x✝² : x✝³ < g + 1
    --> x✝ : x✝¹ < f + 1
    --> ⊢ gd (mo6 fun i a => ↑a ^ e i) x✝¹¹ x✝⁹ x✝⁷ x✝⁵ x✝³ x✝¹ = 1 * ↑x✝¹¹ ^ e 0 * ↑x✝⁹ ^ e 1 * ↑x✝⁷ ^ e 2 * ↑x✝⁵ ^ e 3 * ↑x✝³ ^ e 4 * ↑x✝¹ ^ e 5 * 1
    rw [gd, if_pos (by omega)]; simp only [mo6]; /-> ⊢ ↑x✝¹¹ ^ e 0 * (↑x✝⁹ ^ e 1 * (↑x✝⁷ ^ e 2 * (↑x✝⁵ ^ e 3 * (↑x✝³ ^ e 4 * ↑x✝¹ ^ e 5)))) = … -/ ring

  have b : p2 (mo6 fun i => dd (e i)) = mo6 fun i a => if i < 3 then if a = e i then 1 else 0 else dd (e i) a := by
    refine .trans (congrArg gd ?_) (gd_mo e h fun i a l => by simp [dd0 l, l.ne']); ext; simp only [ps, mo6, pull']; simp only [pull, NS_dd (l _)]; rfl
  refine .trans (congrArg p3 (.trans (congrArg p2 (.trans (congrArg p1 ?_) a)) b)) (.trans (congrArg gd ?_) (gd_mo e h fun i a l => by simp [l.ne']))
  --> ⊢ (fun a b c d e_1 f => (fun x => ∏ i, x i ^ e i) ![↑a, ↑b, ↑c, ↑d, ↑e_1, ↑f]) = mo6 fun i a => ↑a ^ e i
  · ext; /-> x✝⁵ x✝⁴ x✝³ x✝² x✝¹ x✝ : ℕ  ⊢ (fun x => ∏ i, x i ^ e i) ![↑x✝⁵, ↑x✝⁴, ↑x✝³, ↑x✝², ↑x✝¹, ↑x✝] = mo6 (fun i a => ↑a ^ e i) x✝⁵ x✝⁴ x✝³ x✝² x✝¹ x✝ -/ simp [mo6, Fin.prod_univ_six, mul_assoc]
  --> ⊢ (fun a b c => ps 13 (mo6 (fun i a => if i < 3 then if a = e i then 1 else 0 else dd (e i) a) a b c)) = …
  · ext; simp only [ps, mo6, Fin.reduceLT, if_true, if_false, pull']; simp only [pull, NS_dd (l _)]
lemma interp {W} (h : Deg 12 W) (x) : W x = S6 (itp W * mo6 fun i a => x i^a) := by
  obtain ⟨P, a, b⟩ := h
  --> P : MvPolynomial (Fin 6) ℝ;  a : P.totalDegree ≤ 12
  --> b : ∀ (x : Fin 6 → ℝ), W x = (MvPolynomial.eval x) P
  have : W = ∑ e ∈ P.support, P.coeff e • fun x => ∏ i, x i^e i := by ext; /-> ⊢ W x✝ = (∑ e ∈ P.support, MvPolynomial.coeff e P • fun x => ∏ i, x i ^ e i) x✝ -/ simp [b, MvPolynomial.eval_eq']
  have a (e) (h : e ∈ P.support) : ∑ i, e i ≤ 12 := by simpa [Finsupp.sum_fintype] using (P.le_totalDegree h).trans a
  rw [this]; clear this; generalize P.support = s at a
  --> s : Finset (Fin 6 →₀ ℕ);  a : ∀ e ∈ s, ∑ i, e i ≤ 12
  --> ⊢ (∑ e ∈ s, MvPolynomial.coeff e P • fun x => ∏ i, x i ^ e i) x = S6 (itp (∑ e ∈ s, MvPolynomial.coeff e P • fun x => ∏ i, x i ^ e i) * mo6 fun i a => x i ^ a)
  induction s using Finset.cons_induction with
  --> a : ∀ e ∈ ∅, ∑ i, e i ≤ 12  ⊢ (∑ e ∈ ∅, …) x = S6 (itp (∑ e ∈ ∅, …) * mo6 fun i a => x i ^ a)
  | empty => rw [sum_empty, show itp 0 = 0 by simpa using itp_lin 0 0 1]; /-> ⊢ 0 x = S6 (0 * mo6 fun i a => x i ^ a) -/ simp [S6]
  | cons e s _ k =>
    --> e : Fin 6 →₀ ℕ;  h✝ : e ∉ s
    --> k : (∀ e ∈ s, ∑ i, e i ≤ 12) → (∑ e ∈ s, MvPolynomial.coeff e P • fun x => ∏ i, x i ^ e i) x = S6 (itp (∑ e ∈ s, MvPolynomial.coeff e P • fun x => ∏ i, x i ^ e i) * mo6 fun i a => x i ^ a)
    --> a : ∀ e_1 ∈ cons e s h✝, ∑ i, e_1 i ≤ 12
    --> ⊢ (∑ e ∈ cons e s h✝, …) x = S6 (itp (∑ e ∈ cons e s h✝, …) * mo6 fun i a => x i ^ a)
    have l := a e (by simp)
    --> l : ∑ i, e i ≤ 12
    rw [sum_cons, itp_lin, itp_mo e l, Pi.add_apply, k fun e h => a e (by simp [h]), add_mul]
    --> ⊢ (MvPolynomial.coeff e P • fun x => ∏ i, x i ^ e i) x + S6 (itp (∑ e ∈ s, …) * mo6 fun i a => x i ^ a) = S6 (((MvPolynomial.coeff e P • mo6 fun i a => if a = e i then 1 else 0) * mo6 fun i a => x i ^ a) + itp (∑ x ∈ s, MvPolynomial.coeff x P • fun x_1 => ∏ i, x_1 i ^ x i) * mo6 fun i a => x i ^ a)
    simp only [S6, Pi.add_apply, sum_add_distrib]; congr 1
    --> ⊢ … = ∑ x_1 ∈ range 13, ∑ x_2 ∈ range (13 - x_1), ∑ x_3 ∈ range (13 - x_1 - x_2), ∑ x_4 ∈ range (13 - x_1 - x_2 - x_3), ∑ x_5 ∈ range (13 - x_1 - x_2 - x_3 - x_4), ∑ x_6 ∈ range (13 - x_1 - x_2 - x_3 - x_4 - x_5), … x_4 x_2 x_5 x_3 x_6 x_1
    rw [Fin.sum_univ_six] at l
    --> l : e 0 + e 1 + e 2 + e 3 + e 4 + e 5 ≤ 12
    have s (k : ℕ) {n} {f : ℕ → ℝ} (h : k < n) (z : ∀ i ≠ k, f i = 0) := sum_eq_single_of_mem k (mem_range.2 h) fun i _ => z i
    --> h✝ : e ∉ s✝
    --> k : (∀ e ∈ s✝, ∑ i, e i ≤ 12) → (∑ e ∈ s✝, …) x = S6 (itp (∑ e ∈ s✝, …) * mo6 fun i a => x i ^ a)
    --> a : ∀ e_1 ∈ cons e s✝ h✝, ∑ i, e_1 i ≤ 12
    --> s : ∀ (k : ℕ) {n : ℕ} {f : ℕ → ℝ}, k < n → (∀ (i : ℕ), i ≠ k → f i = 0) → ∑ x ∈ range n, f x = f k
    rw [s (e 5), s (e 1), s (e 3), s (e 0), s (e 2), s (e 4)]
    --> ⊢ … = … (e 0) (e 1) (e 2) (e 3) (e 4) (e 5)
    · simp [mo6, Fin.prod_univ_six, mul_assoc]
    --> ⊢ e 4 < 13 - e 5 - e 1 - e 3 - e 0 - e 2
    any_goals omega
    --> ⊢ ∀ (i : ℕ), i ≠ e 4 → … (e 0) (e 1) (e 2) (e 3) i (e 5) = 0
    all_goals intro i n; simp only [Pi.mul_apply, Pi.smul_apply, mo6, if_neg n, mul_zero, zero_mul, smul_zero, sum_const_zero]

def wm (x y u v : V) (a b c d : ℕ) (s : V) : ℝ := ⟪x,s⟫^a * ⟪y,s⟫^b * ⟪u,s⟫^c * ⟪v,s⟫^d
@[fun_prop] lemma tg_wm (x y u v a b c d) : TG (wm x y u v a b c d) := by unfold wm; /-> ⊢ TG fun s => ⟪x, s⟫ ^ a * ⟪y, s⟫ ^ b * ⟪u, s⟫ ^ c * ⟪v, s⟫ ^ d -/ fun_prop
def Wk (x y u v : V) (a b c d : ℕ) : ℝ := ∫ s, wm x y u v a b c d s * ga 1 s
lemma Wk_rad (n x y u v a b c d) : HI (fun s => n2 s^n * wm x y u v a b c d s * ga 1 s) (rad n (a+b+c+d) * Wk x y u v a b c d) :=
  ⟨(tgr _ one_pos).2, radial (𝕜 := ℝ) _ _ (fun r s => by simp [wm, inner_smul_right]; ring) n⟩
lemma Wk_st (z x y u v : V) (a b c d : ℕ) {A B C D} (h : ∀ s, wm x y u v A B C D s = ⟪z,s⟫ * wm x y u v a b c d s := by intro; simp only [wm]; ring) :
    Wk x y u v A B C D = (a*⟪z,x⟫ * Wk x y u v (a-1) b c d + b*⟪z,y⟫ * Wk x y u v a (b-1) c d + c*⟪z,u⟫ * Wk x y u v a b (c-1) d + d*⟪z,v⟫ * Wk x y u v a b c (d-1))/2 := by
  have H (a b c d) : HI _ (Wk x y u v a b c d) := hI (tgr (wm x y u v a b c d) one_pos).2
  --> H : ∀ (a b c d : ℕ), HI (fun s => wm x y u v a b c d s * ga 1 s) (Wk x y u v a b c d)
  have k := ((((H (a-1) b c d).cmul (a*⟪z,x⟫)).add ((H a (b-1) c d).cmul (b*⟪z,y⟫))).add ((H a b (c-1) d).cmul (c*⟪z,u⟫))).add ((H a b c (d-1)).cmul (d*⟪z,v⟫))
  --> k : HI (fun x_1 => ↑a * ⟪z, x⟫ * (wm x y u v (a - 1) b c d x_1 * ga 1 x_1) + ↑b * ⟪z, y⟫ * (wm x y u v a (b - 1) c d x_1 * ga 1 x_1) + ↑c * ⟪z, u⟫ * (wm x y u v a b (c - 1) d x_1 * ga 1 x_1) + ↑d * ⟪z, v⟫ * (wm x y u v a b c (d - 1) x_1 * ga 1 x_1)) (↑a * ⟪z, x⟫ * Wk x y u v (a - 1) b c d + ↑b * ⟪z, y⟫ * Wk x y u v a (b - 1) c d + ↑c * ⟪z, u⟫ * Wk x y u v a b (c - 1) d + ↑d * ⟪z, v⟫ * Wk x y u v a b c (d - 1))
  simp only [← mul_assoc, ← add_mul] at k
  --> k : HI (fun x_1 => (↑a * ⟪z, x⟫ * wm x y u v (a - 1) b c d x_1 + ↑b * ⟪z, y⟫ * wm x y u v a (b - 1) c d x_1 + ↑c * ⟪z, u⟫ * wm x y u v a b (c - 1) d x_1 + ↑d * ⟪z, v⟫ * wm x y u v a b c (d - 1) x_1) * ga 1 x_1) …
  have := stein (𝕜 := ℝ) _ _ z (fun s => ?_) (H a b c d).1 k.1 (tgr (fun s => ⟪z,s⟫ * wm x y u v a b c d s) one_pos).2
  --> this : 2 * ∫ (x_1 : V), ↑⟪z, x_1⟫ * wm x y u v a b c d x_1 * ↑(ga 1 x_1) = ∫ (x_1 : V), (↑a * ⟪z, x⟫ * wm x y u v (a - 1) b c d x_1 + ↑b * ⟪z, y⟫ * wm x y u v a (b - 1) c d x_1 + ↑c * ⟪z, u⟫ * wm x y u v a b (c - 1) d x_1 + ↑d * ⟪z, v⟫ * wm x y u v a b c (d - 1) x_1) * ↑(ga 1 x_1)
  · simp only [RCLike.ofReal_real_eq_id, id, k.2] at this; rw [← this]; /-> this : 2 * ∫ (x_1 : V), ⟪z, x_1⟫ * wm x y u v a b c d x_1 * ga 1 x_1 = ↑a * ⟪z, x⟫ * Wk x y u v (a - 1) b c d + ↑b * ⟪z, y⟫ * Wk x y u v a (b - 1) c d + ↑c * ⟪z, u⟫ * Wk x y u v a b (c - 1) d + ↑d * ⟪z, v⟫ * Wk x y u v a b c (d - 1)  ⊢ Wk x y u v A B C D = (2 * ∫ (x_1 : V), ⟪z, x_1⟫ * wm x y u v a b c d x_1 * ga 1 x_1) / 2 -/ simp [Wk, h]
  --> s : V
  --> ⊢ HasDerivAt (fun t => wm x y u v a b c d (s + t • z)) (↑a * ⟪z, x⟫ * wm x y u v (a - 1) b c d s + ↑b * ⟪z, y⟫ * wm x y u v a (b - 1) c d s + ↑c * ⟪z, u⟫ * wm x y u v a b (c - 1) d s + ↑d * ⟪z, v⟫ * wm x y u v a b c (d - 1) s) 0
  have D (x : V) (a : ℕ) : HasDerivAt (fun t : ℝ => ⟪x, s+t•z⟫^a) (a*⟪x,s⟫^(a-1)*⟪z,x⟫) 0 := by
    simpa [inner_add_right, inner_smul_right, real_inner_comm x z] using (((hasDerivAt_id' (0:ℝ)).mul_const ⟪z,x⟫).const_add ⟪x,s⟫).fun_pow a
  exact ((((D x a).fun_mul (D y b)).fun_mul (D u c)).fun_mul (D v d)).congr_deriv (by simp [wm]; ring)
lemma Wk_odd (x y u v) {a b c d} (h : (a+b+c+d) % 2 = 1) : Wk x y u v a b c d = 0 := by
  have := integral_neg_eq_self (fun s => wm x y u v a b c d s * ga 1 s) volume
  --> this : ∫ (x_1 : V), wm x y u v a b c d (-x_1) * ga 1 (-x_1) = ∫ (x_1 : V), wm x y u v a b c d x_1 * ga 1 x_1
  rw [icongr (g := fun s => (-1)^(a+b+c+d) * (wm x y u v a b c d s * ga 1 s)) fun s => by simp [wm, ga]; ring, integral_const_mul, (Nat.odd_iff.2 h).neg_one_pow] at this
  --> this : -1 * ∫ (a_1 : V), wm x y u v a b c d a_1 * ga 1 a_1 = ∫ (x_1 : V), wm x y u v a b c d x_1 * ga 1 x_1
  unfold Wk; /-> ⊢ ∫ (s : V), wm x y u v a b c d s * ga 1 s = 0 -/ linarith
lemma Wk0 (x y u v) : Wk x y u v 0 0 0 0 = Z0 := by simp [Wk, wm, (ga_hi one_pos).2, Z0]
lemma Wk1 (x) : ∀ a, Wk x 0 0 0 a 0 0 0 = Z0 * m1 a * n2 x^(a/2)
  | 0 => by simp [Wk0, m1]
  | 1 => by simp [Wk_odd, m1]
  | a+2 => by rw [Wk_st x x 0 0 0 (a+1) 0 0 0 (A := a+2) (B := 0) (C := 0) (D := 0)]; simp [Wk1 x a, m1, n2]; /-> ⊢ (↑a + 1) * ‖x‖ ^ 2 * (Z0 * m1 a * (‖x‖ ^ 2) ^ (a / 2)) / 2 = Z0 * ((↑a + 1) / 2 * m1 a) * (‖x‖ ^ 2) ^ (a / 2 + 1) -/ ring
lemma mom_hi (n c k) : HI (fun s => n2 s^n * ⟪k,s⟫^c * ga 1 s) (mom n c * n2 k^(c/2)) :=
  (Wk_rad n k 0 0 0 c 0 0 0).eq (by simp [wm]) (by rw [Wk1, mom, M1_eq, Rad_eq, ZZ_eq]; /-> ⊢ rad n (c + 0 + 0 + 0) * (Z0 * m1 c * n2 k ^ (c / 2)) = Z0 * rad n c * m1 c * n2 k ^ (c / 2) -/ ring_nf)
def wst (xx yy xy uu vv uv xu xv yu yv : ℝ) (k : ℕ) (w : ℕ → ℕ → ℕ → ℕ → ℝ) (a b c d : ℕ) : ℝ :=
  if a+b+c+d = k then (if 0 < a then (a-1:ℕ) * xx * w (a-2) b c d + b * xy * w (a-1) (b-1) c d + c * xu * w (a-1) b (c-1) d + d * xv * w (a-1) b c (d-1)
    else if 0 < b then (b-1:ℕ) * yy * w 0 (b-2) c d + c * yu * w 0 (b-1) (c-1) d + d * yv * w 0 (b-1) c (d-1)
    else if 0 < c then (c-1:ℕ) * uu * w 0 0 (c-2) d + d * uv * w 0 0 (c-1) (d-1) else (d-1:ℕ) * vv * w 0 0 0 (d-2))/2 else 0
def ws (xx yy xy uu vv uv xu xv yu yv : ℝ) : ℕ → ℕ → ℕ → ℕ → ℕ → ℝ
  | 0 => fun _ _ _ _ => 1
  | k+1 => wst xx yy xy uu vv uv xu xv yu yv (2*k+2) (ws xx yy xy uu vv uv xu xv yu yv k)
def gm {α : Type} (f : ℝ → ℝ → ℝ → ℝ → ℝ → ℝ → ℝ → ℝ → ℝ → ℝ → α) (x y u v : V) : α := f (n2 x) (n2 y) ⟪x,y⟫ (n2 u) (n2 v) ⟪u,v⟫ ⟪x,u⟫ ⟪x,v⟫ ⟪y,u⟫ ⟪y,v⟫
lemma Wk_ws (x y u v k a b c d) (h : a+b+c+d = 2*k) : Wk x y u v a b c d = Z0 * gm ws x y u v k a b c d := by
  induction k generalizing a b c d with
  --> h : a + b + c + d = 2 * 0  ⊢ Wk x y u v a b c d = Z0 * gm ws x y u v 0 a b c d
  | zero => simp at h; /-> h : ((a = 0 ∧ b = 0) ∧ c = 0) ∧ d = 0 -/ simp [h, Wk0, gm, ws]
  | succ k ih =>
    --> ih : ∀ (a b c d : ℕ), a + b + c + d = 2 * k → Wk x y u v a b c d = Z0 * gm ws x y u v k a b c d
    --> h : a + b + c + d = 2 * (k + 1)  ⊢ Wk x y u v a b c d = Z0 * gm ws x y u v (k + 1) a b c d
    have E (n : ℕ) (t : ℝ) (a b c d) (h : n = 0 ∨ a+b+c+d = 2*k) : n * t * Wk x y u v a b c d = n * t * (Z0 * gm ws x y u v k a b c d) := by
      obtain h|h := h; simp [h]; /-> h : a + b + c + d = 2 * k -/ rw [ih _ _ _ _ h]
    simp only [gm, ws, wst, n2_eq] at E ⊢
    --> E : ∀ (n : ℕ) (t : ℝ) (a b c d : ℕ), n = 0 ∨ a + b + c + d = 2 * k → ↑n * t * Wk x y u v a b c d = ↑n * t * (Z0 * ws ⟪x, x⟫ ⟪y, y⟫ ⟪x, y⟫ ⟪u, u⟫ ⟪v, v⟫ ⟪u, v⟫ ⟪x, u⟫ ⟪x, v⟫ ⟪y, u⟫ ⟪y, v⟫ k a b c d)
    --> ⊢ (long)
    rw [if_pos (by omega)]
    rcases a with _|a; rcases b with _|b; rcases c with _|c; rcases d with _|d; /-> h : 0 + 0 + 0 + 0 = 2 * (k + 1)  ⊢ (long) -/ omega
    --> h : 0 + 0 + 0 + (d + 1) = 2 * (k + 1)  ⊢ (long)
    on_goal 1 => refine (Wk_st v x y u v 0 0 0 d fun _ => by simp only [wm]; ring).trans ?_
    on_goal 2 => refine (Wk_st u x y u v 0 0 c d fun _ => by simp only [wm]; ring).trans ?_
    on_goal 3 => refine (Wk_st y x y u v 0 b c d fun _ => by simp only [wm]; ring).trans ?_
    on_goal 4 => refine (Wk_st x x y u v a b c d fun _ => by simp only [wm]; ring).trans ?_
    all_goals simp (disch := omega) only [E]; simp; ring
def KK (i l : ℕ) (xx yy xy uu vv uv xu xv yu yv : ℝ) : ℝ := if (dA i + dA l) % 2 = 0 then
  mon (iM i) xx yy xy * mon (iM l) uu vv uv * ws xx yy xy uu vv uv xu xv yu yv ((dA i + dA l)/2) (eA (iA i) 0) (eA (iA i) 1) (eA (iA l) 0) (eA (iA l) 1) else 0
lemma scr {M : Type} [AddCommMonoid M] {n} {f g : ℕ → M} (h : ∀ i < n, f i = g i) : ∑ i ∈ range n, f i = ∑ i ∈ range n, g i := sum_congr rfl (by simpa)
lemma BK_eq (F : Facts) (w xx yy xy uu vv uv xu xv yu yv) : BK w xx yy xy uu vv uv xu xv yu yv =
    ∑ i ∈ range nI, ∑ l ∈ range nI, ZK w i l * KK i l xx yy xy uu vv uv xu xv yu yv := by
  let sel (f : ℕ → ℝ) (n : ℕ) := if n = 0 then f 0 else if n = 2 then f 1 else if n = 4 then f 2 else if n = 6 then f 3 else if n = 8 then f 4 else if n = 10 then f 5 else f 6
  have e (f : ℕ → ℝ) (n : ℕ) (h : n ≤ 12) (k : n % 2 = 0) : sel f n = f (n/2) := by interval_cases n <;> first | rfl | omega
  unfold BK; extract_lets -underBinder -merge w0 w1 w2 w3 w4 w5 w6 wk mo Y
  --> w0 w1 w2 w3 w4 w5 w6 wk : ℕ → ℕ → ℕ → ℕ → ℝ;  mo : ℕ → ℝ;  Y : ℕ → ℕ → ℝ
  --> ⊢ (∑ i ∈ range nI, if mon (iM i) xx yy xy = 0 then 0 else mon (iM i) xx yy xy * ∑ l ∈ range (iN i), if (dA i + dA (iL i + l)) % 2 = 0 then ZK w i (iL i + l) * Y (iA i) (iL i + l) else 0) = …
  have S {k n w u} (h : w = ws xx yy xy uu vv uv xu xv yu yv k) (_ : n = 2*k+2) (e : u = wst xx yy xy uu vv uv xu xv yu yv n w) : u = ws xx yy xy uu vv uv xu xv yu yv (k+1) := by
    subst n w u; /-> w : ℕ;  e : ∀ (f : ℕ → ℝ), ∀ n ≤ 12, n % 2 = 0 → sel f n = f (n / 2)  ⊢ wst xx yy xy uu vv uv xu xv yu yv (2 * k + 2) (ws xx yy xy uu vv uv xu xv yu yv k) = … -/ rw [ws]
  have h0 : w0 = ws xx yy xy uu vv uv xu xv yu yv 0 := rfl
  have h1 : w1 = _ := S (n := 2) h0 rfl rfl
  --> h1 : w1 = ws xx yy xy uu vv uv xu xv yu yv (0 + 1)
  have h2 : w2 = _ := S (n := 4) h1 rfl rfl
  --> h2 : w2 = ws xx yy xy uu vv uv xu xv yu yv (0 + 1 + 1)
  have h3 : w3 = _ := S (n := 6) h2 rfl rfl
  --> h3 : w3 = ws xx yy xy uu vv uv xu xv yu yv (0 + 1 + 1 + 1)
  have h4 : w4 = _ := S (n := 8) h3 rfl rfl
  --> h4 : w4 = ws xx yy xy uu vv uv xu xv yu yv (0 + 1 + 1 + 1 + 1)
  have h5 : w5 = _ := S (n := 10) h4 rfl rfl
  --> h5 : w5 = ws xx yy xy uu vv uv xu xv yu yv (0 + 1 + 1 + 1 + 1 + 1)
  have h6 : w6 = _ := S (n := 12) h5 rfl rfl
  --> h6 : w6 = ws xx yy xy uu vv uv xu xv yu yv (0 + 1 + 1 + 1 + 1 + 1 + 1)
  clear_value w6 w5 w4 w3 w2 w1 w0
  have W (a b c d) : wk a b c d = sel (fun k => ws xx yy xy uu vv uv xu xv yu yv k a b c d) (a+b+(c+d)) := by
    simp only [wk, sel, h0, h1, h2, h3, h4, h5, h6, add_assoc, Nat.reduceAdd]
  refine scr fun i a => ?_
  --> i : ℕ;  a : i < nI  ⊢ (if mon (iM i) xx yy xy = 0 then 0 else …) = …
  have Z (x y : ℝ) : (if x = 0 then 0 else x*y) = x*y := by simp +contextual
  have R (f : ℕ → ℝ) (h : ∀ l, (dA i + dA l) % 2 = 1 → f l = 0) : ∑ l ∈ range (iN i), f (iL i + l) = ∑ l ∈ range nI, f l := by
    obtain ⟨u, v⟩ := F.l18 i a
    --> u : iL i + iN i ≤ nI;  v : ∀ l < nI, iL i ≤ l ∧ l < iL i + iN i ∨ (dA i + dA l) % 2 = 1
    rw [← sum_subset (s₁ := Ico (iL i) (iL i + iN i)) (s₂ := range nI) (fun _ => by simp; omega) fun l m n => h l ((v l (mem_range.1 m)).resolve_left (mt mem_Ico.2 n)),
      sum_Ico_eq_sum_range, Nat.add_sub_cancel_left]
  rw [Z, R (fun l => if (dA i + dA l) % 2 = 0 then ZK w i l * Y (iA i) l else 0) fun _ _ => if_neg (by omega)]
  --> ⊢ (mon (iM i) xx yy xy * ∑ l ∈ range nI, if (dA i + dA l) % 2 = 0 then ZK w i l * Y (iA i) l else 0) = …
  refine (mul_sum ..).trans (scr fun l b => ?_)
  --> l : ℕ;  b : l < nI  ⊢ (mon (iM i) xx yy xy * …) = …
  have := F.l4 i a; have := F.l4 l b
  --> this✝ : iA i < nA ∧ eA (iA i) 0 + eA (iA i) 1 + eM (iM i) 0 + eM (iM i) 1 + eM (iM i) 2 ≤ 6
  --> this : iA l < nA ∧ eA (iA l) 0 + eA (iA l) 1 + eM (iM l) 0 + eM (iM l) 1 + eM (iM l) 2 ≤ 6
  simp only [Y, W, mo, KK, ← dA.eq_1]; split_ifs with h
  --> h : (dA i + dA l) % 2 = 0
  --> ⊢ mon (iM i) xx yy xy * (ZK w i l * (sel (fun k => ws xx yy xy uu vv uv xu xv yu yv k (eA (iA i) 0) (eA (iA i) 1) (eA (iA l) 0) (eA (iA l) 1)) (dA i + dA l) * mon (iM l) uu vv uv)) = ZK w i l * (mon (iM i) xx yy xy * mon (iM l) uu vv uv * ws xx yy xy uu vv uv xu xv yu yv ((dA i + dA l) / 2) (eA (iA i) 0) (eA (iA i) 1) (eA (iA l) 0) (eA (iA l) 1))
  · rw [e (fun k => ws xx yy xy uu vv uv xu xv yu yv k (eA (iA i) 0) (eA (iA i) 1) (eA (iA l) 0) (eA (iA l) 1)) _ (by unfold dA; omega) h]; /-> ⊢ mon (iM i) xx yy xy * (ZK w i l * (… * mon (iM l) uu vv uv)) = ZK w i l * (mon (iM i) xx yy xy * mon (iM l) uu vv uv * ws xx yy xy uu vv uv xu xv yu yv ((dA i + dA l) / 2) (eA (iA i) 0) (eA (iA i) 1) (eA (iA l) 0) (eA (iA l) 1)) -/ ring
  --> h : ¬(dA i + dA l) % 2 = 0  ⊢ mon (iM i) xx yy xy * 0 = ZK w i l * 0
  · simp
def kk (i l : ℕ) (x y u v : V) : ℝ := mon (iM i) (n2 x) (n2 y) ⟪x,y⟫ * mon (iM l) (n2 u) (n2 v) ⟪u,v⟫ * Wk x y u v (eA (iA i) 0) (eA (iA i) 1) (eA (iA l) 0) (eA (iA l) 1)
def bk (Z : ℕ → ℕ → ℝ) (x y u v : V) : ℝ := ∑ i ∈ range nI, ∑ l ∈ range nI, Z i l * kk i l x y u v
lemma BK_bk (F : Facts) (w x y u v) : Z0 * gm (BK w) x y u v = bk (ZK w) x y u v := by
  simp only [gm, BK_eq F, mul_sum]; sc i l
  --> i : ℕ;  x✝¹ : i ∈ range nI;  l : ℕ;  x✝ : l ∈ range nI
  --> ⊢ Z0 * (ZK w i l * KK i l (n2 x) (n2 y) ⟪x, y⟫ (n2 u) (n2 v) ⟪u, v⟫ ⟪x, u⟫ ⟪x, v⟫ ⟪y, u⟫ ⟪y, v⟫) = ZK w i l * kk i l x y u v
  rw [KK, kk]; split_ifs with h
  --> h : (dA i + dA l) % 2 = 0
  --> ⊢ Z0 * (ZK w i l * (mon (iM i) (n2 x) (n2 y) ⟪x, y⟫ * mon (iM l) (n2 u) (n2 v) ⟪u, v⟫ * ws (n2 x) (n2 y) ⟪x, y⟫ (n2 u) (n2 v) ⟪u, v⟫ ⟪x, u⟫ ⟪x, v⟫ ⟪y, u⟫ ⟪y, v⟫ ((dA i + dA l) / 2) (eA (iA i) 0) (eA (iA i) 1) (eA (iA l) 0) (eA (iA l) 1))) = ZK w i l * (mon (iM i) (n2 x) (n2 y) ⟪x, y⟫ * mon (iM l) (n2 u) (n2 v) ⟪u, v⟫ * Wk x y u v (eA (iA i) 0) (eA (iA i) 1) (eA (iA l) 0) (eA (iA l) 1))
  · rw [Wk_ws (k := (dA i + dA l)/2), gm]; ring; unfold dA at *; /-> h : (eA (iA i) 0 + eA (iA i) 1 + (eA (iA l) 0 + eA (iA l) 1)) % 2 = 0  ⊢ eA (iA i) 0 + eA (iA i) 1 + eA (iA l) 0 + eA (iA l) 1 = 2 * ((eA (iA i) 0 + eA (iA i) 1 + (eA (iA l) 0 + eA (iA l) 1)) / 2) -/ omega
  --> h : ¬(dA i + dA l) % 2 = 0
  --> ⊢ Z0 * (ZK w i l * 0) = ZK w i l * (mon (iM i) (n2 x) (n2 y) ⟪x, y⟫ * mon (iM l) (n2 u) (n2 v) ⟪u, v⟫ * Wk x y u v (eA (iA i) 0) (eA (iA i) 1) (eA (iA l) 0) (eA (iA l) 1))
  · rw [Wk_odd]; simp; unfold dA at *; /-> h : ¬(eA (iA i) 0 + eA (iA i) 1 + (eA (iA l) 0 + eA (iA l) 1)) % 2 = 0  ⊢ (eA (iA i) 0 + eA (iA i) 1 + eA (iA l) 0 + eA (iA l) 1) % 2 = 1 -/ omega
section
variable {xx yy xy uu vv uv xu xv yu yv : (Fin 6 → ℝ) → ℝ} (F : Facts)
  (a : Deg 1 xx) (b : Deg 1 yy) (c : Deg 1 xy) (d : Deg 1 uu) (e : Deg 1 vv) (f : Deg 1 uv) (g : Deg 1 xu) (h : Deg 1 xv) (p : Deg 1 yu) (q : Deg 1 yv)
include a b c
lemma dmon (m) : Deg (eM m 0 + eM m 1 + eM m 2) fun x => mon m (xx x) (yy x) (xy x) := ((a.pow _).mul (b.pow _)).mul (c.pow _)
include d e f
lemma dBG {v w n k} (H : ∀ j < n, eM j 0 + eM j 1 + eM j 2 ≤ k) : Deg (k+k) fun x => BG v w n (xx x) (yy x) (xy x) (uu x) (vv x) (uv x) :=
  .sum fun i l => ((dmon a b c i).le (H i l)).mul (.sum fun i l => ((dmon d e f i).le (H i l)).cm)
include g h p q
lemma dws (k A B C D) : Deg k fun x => ws (xx x) (yy x) (xy x) (uu x) (vv x) (uv x) (xu x) (xv x) (yu x) (yv x) k A B C D := by
  induction k generalizing A B C D with
  --> ⊢ Deg 0 fun x => ws (xx x) (yy x) (xy x) (uu x) (vv x) (uv x) (xu x) (xv x) (yu x) (yv x) 0 A B C D
  | zero => exact .c 1
  | succ k ih =>
    --> ih : ∀ (A B C D : ℕ), Deg k fun x => ws (xx x) (yy x) (xy x) (uu x) (vv x) (uv x) (xu x) (xv x) (yu x) (yv x) k A B C D
    --> ⊢ Deg (k + 1) fun x => ws (xx x) (yy x) (xy x) (uu x) (vv x) (uv x) (xu x) (xv x) (yu x) (yv x) (k + 1) A B C D
    have m {f} (h : Deg 1 f) {t A B C D} := ((h.cm (c := t)).mul (ih A B C D)).le (add_comm ..).le
    --> m : ∀ {f : (Fin 6 → ℝ) → ℝ}, Deg 1 f → ∀ {t : ℝ} {A B C D : ℕ}, Deg (k + 1) fun x => t * f x * ws (xx x) (yy x) (xy x) (uu x) (vv x) (uv x) (xu x) (xv x) (yu x) (yv x) k A B C D
    exact .ite (fun _ => .dv (.ite (fun _ => (((m a).add (m c)).add (m g)).add (m h)) (.ite (fun _ => ((m b).add (m p)).add (m q)) (.ite (fun _ => (m d).add (m f)) (m e))))) (.c 0)
include F
lemma dBK {w} : Deg 12 fun x => BK w (xx x) (yy x) (xy x) (uu x) (vv x) (uv x) (xu x) (xv x) (yu x) (yv x) := by
  simp only [BK_eq F]
  --> ⊢ Deg 12 fun x => ∑ i ∈ range nI, ∑ l ∈ range nI, ZK w i l * KK i l (xx x) (yy x) (xy x) (uu x) (vv x) (uv x) (xu x) (xv x) (yu x) (yv x)
  refine .sum fun i x => .sum fun l y => .cm (.ite (fun _ => (((dmon a b c _).mul (dmon d e f _)).mul (dws a b c d e f g h p q ..)).le ?_) (.c 0))
  --> i : ℕ;  x : i < nI;  l : ℕ;  y : l < nI;  x✝ : (dA i + dA l) % 2 = 0
  --> ⊢ eM (iM i) 0 + eM (iM i) 1 + eM (iM i) 2 + (eM (iM l) 0 + eM (iM l) 1 + eM (iM l) 2) + (dA i + dA l) / 2 ≤ 12
  have := F.l4 i x; have := F.l4 l y; unfold dA; /-> this✝ : iA i < nA ∧ eA (iA i) 0 + eA (iA i) 1 + eM (iM i) 0 + eM (iM i) 1 + eM (iM i) 2 ≤ 6;  this : iA l < nA ∧ eA (iA l) 0 + eA (iA l) 1 + eM (iM l) 0 + eM (iM l) 1 + eM (iM l) 2 ≤ 6  ⊢ … + (eA (iA i) 0 + eA (iA i) 1 + (eA (iA l) 0 + eA (iA l) 1)) / 2 ≤ 12 -/ omega
lemma dWp : Deg 12 fun x => Wp (xx x) (yy x) (xy x) (uu x) (vv x) (uv x) (xu x) (xv x) (yu x) (yv x) := by
  have G {v w} := dBG (v := v) (w := w) d a g b e q F.l2
  --> G : ∀ {v w : ℕ}, Deg (6 + 6) fun x => BG v w nM (uu x) (xx x) (xu x) (yy x) (vv x) (yv x)
  have H {v w f} (k : Deg 1 f) := (k.le one_le_two).mul (dBG (v := v) (w := w) d a g b e q F.l3)
  --> H : ∀ {v w : ℕ} {f : (Fin 6 → ℝ) → ℝ}, Deg 1 f → Deg (2 + (5 + 5)) fun x => f x * BG v w nV (uu x) (xx x) (xu x) (yy x) (vv x) (yv x)
  refine ((((Deg.add (.add (.cm (((dBK F a b c d e f g h p q).sub (dBK F d b p a e h g f c q)).add (dBK F e b q a d g h f c p))) (.cm (.sum fun j l => ?_)))
    ((((H p).add (H f)).add (H c)).add (H h))).add G).add G.cm).sub G).sub (dBG e a h b d p F.l2).cm
  --> j : ℕ;  l : j < nT
  --> ⊢ Deg 12 fun x => mT j (xx x) (uu x) (vv x) (xu x) (xv x) (uv x) * ∑ k ∈ range 7, (ZL 0 j k - ZL 1 j k) * yy x ^ k
  exact .mul (d := 6) (e := 6) (((((((a.pow _).mul (d.pow _)).mul (e.pow _)).mul (g.pow _)).mul (h.pow _)).mul (f.pow _)).le (F.l1 j l)) (.sum fun k l => (b.pow k).cm.le (by omega))
end
lemma Wg_eq (F : Facts) (x : Fin 6 → ℝ) : Wg (x 0) (x 1) (x 2) (x 3) (x 4) (x 5) = S6 (F3 * mo6 fun i a => x i^a) := by
  refine interp (W := fun x => Wg (x 0) (x 1) (x 2) (x 3) (x 4) (x 5)) ?_ x
  --> ⊢ Deg 12 fun x => Wg (x 0) (x 1) (x 2) (x 3) (x 4) (x 5)
  unfold Wg; /-> ⊢ Deg 12 fun x => Wp (x 0 + x 1 + x 1 + x 2) (x 0 - x 1 - x 1 + x 2) (x 0 - x 2) (x 0 + x 3 + x 3 + x 4) (x 0 - x 3 - x 3 + x 4) (x 0 - x 4) (x 0 + x 1 + x 3 + x 5) (x 0 + x 1 - x 3 - x 5) (x 0 - x 1 + x 3 - x 5) (x 0 - x 1 - x 3 + x 5) -/ apply dWp F <;> repeat with_reducible first | exact .x _ | apply Deg.add | apply Deg.sub
def J2 (k : V) (a b c : ℕ) (r : V) : ℝ := ⟪k,r⟫^b * Wk k r 0 0 a c 0 0
lemma J2_0 (k a b) : J2 k a b 0 = fun r => ⟪k,r⟫^b * (Z0 * m1 a * n2 k^(a/2)) := by ext; /-> ⊢ J2 k a b 0 x✝ = ⟪k, x✝⟫ ^ b * (Z0 * m1 a * n2 k ^ (a / 2)) -/ simp [← Wk1, J2, Wk, wm]
lemma J2_s (k a b c) : J2 k a b (c+1) = fun r => a/2 * J2 k (a-1) (b+1) c r + c/2 * (n2 r^1 * J2 k a b (c-1) r) := by
  ext r; rw [J2, Wk_st r k r 0 0 a c 0 0 (A := a) (B := c+1) (C := 0) (D := 0)]; simp [J2, n2, real_inner_comm k]; /-> r : V  ⊢ ⟪k, r⟫ ^ b * ((↑a * ⟪k, r⟫ * Wk k r 0 0 (a - 1) c 0 0 + ↑c * ‖r‖ ^ 2 * Wk k r 0 0 a (c - 1) 0 0) / 2) = ↑a / 2 * (⟪k, r⟫ ^ (b + 1) * Wk k r 0 0 (a - 1) c 0 0) + ↑c / 2 * (‖r‖ ^ 2 * (⟪k, r⟫ ^ b * Wk k r 0 0 a (c - 1) 0 0)) -/ ring
@[fun_prop] lemma tg_J2 (k a b) : ∀ c, TG (J2 k a b c)
  | 0 => by rw [J2_0]; /-> ⊢ TG fun r => ⟪k, r⟫ ^ b * (Z0 * m1 a * n2 k ^ (a / 2)) -/ fun_prop
  | c+1 => by have := tg_J2 k (a-1) (b+1) c; have := tg_J2 k a b (c-1); rw [J2_s]; /-> this✝ : TG (J2 k (a - 1) (b + 1) c);  this : TG (J2 k a b (c - 1))  ⊢ TG fun r => ↑a / 2 * J2 k (a - 1) (b + 1) c r + ↑c / 2 * (n2 r ^ 1 * J2 k a b (c - 1) r) -/ fun_prop
lemma J2_rad (n k a b c) : HI (fun s => n2 s^n * J2 k a b c s * ga 1 s) (rad n (b+c) * ∫ s, J2 k a b c s * ga 1 s) :=
  ⟨(tgr _ one_pos).2, radial (𝕜 := ℝ) _ _ (fun r s => by simp [J2, Wk, wm, inner_smul_right, inner_smul_left, ← integral_const_mul]; exact icongr fun _ => by ring) n⟩
lemma J2_int (k a b) (h : a+b ≤ 12) : ∀ c, ∫ s, J2 k a b c s * ga 1 s = Z0 * Z0 * N3 c a b * n2 k^((a+b)/2)
  | 0 => by
    --> ⊢ ∫ (s : V), J2 k a b 0 s * ga 1 s = Z0 * Z0 * N3 0 a b * n2 k ^ ((a + b) / 2)
    refine (((mom_hi 0 b k).mulc (Z0 * m1 a * n2 k^(a/2))).eq (fun _ => by rw [J2_0]; ring) ?_).2
    --> ⊢ mom 0 b * n2 k ^ (b / 2) * (Z0 * m1 a * n2 k ^ (a / 2)) = Z0 * Z0 * N3 0 a b * n2 k ^ ((a + b) / 2)
    rw [N3]; simp [h.not_gt, mom, Rad, M1_eq, ZZ_eq]
    --> ⊢ Z0 * m1 b * n2 k ^ (b / 2) * (Z0 * m1 a * n2 k ^ (a / 2)) = Z0 * Z0 * (m1 a * m1 b) * n2 k ^ ((a + b) / 2)
    by_cases o : a % 2 = 1; /-> o : a % 2 = 1 -/ simp [m1_odd a o]
    --> o : ¬a % 2 = 1
    rw [show (a+b)/2 = a/2+b/2 by omega]; /-> ⊢ Z0 * m1 b * n2 k ^ (b / 2) * (Z0 * m1 a * n2 k ^ (a / 2)) = Z0 * Z0 * (m1 a * m1 b) * n2 k ^ (a / 2 + b / 2) -/ ring
  | c+1 => by
    --> ⊢ ∫ (s : V), J2 k a b (c + 1) s * ga 1 s = Z0 * Z0 * N3 (c + 1) a b * n2 k ^ ((a + b) / 2)
    refine ((((hI (tgr (J2 k (a-1) (b+1) c) one_pos).2).cmul (a/2)).add ((J2_rad 1 k a b (c-1)).cmul (c/2))).eq (fun _ => by rw [J2_s]; ring) ?_).2
    --> ⊢ (↑a / 2 * ∫ (x : V), J2 k (a - 1) (b + 1) c x * ga 1 x) + ↑c / 2 * (rad 1 (b + (c - 1)) * ∫ (s : V), J2 k a b (c - 1) s * ga 1 s) = …
    rw [N3, J2_int k a b h (c-1)]; simp [h.not_gt]
    --> ⊢ … + ↑c / 2 * (rad 1 (b + (c - 1)) * (Z0 * Z0 * N3 (c - 1) a b * n2 k ^ ((a + b) / 2))) = Z0 * Z0 * ((↑a * N3 c (a - 1) (b + 1) + ↑c * Rad 1 (b + (c - 1)) * N3 (c - 1) a b) / 2) * n2 k ^ ((a + b) / 2)
    by_cases o : a = 0; simp [o, Rad_eq]; /-> o : a = 0  ⊢ ↑c / 2 * (rad 1 (b + (c - 1)) * (Z0 * Z0 * N3 (c - 1) 0 b * n2 k ^ (b / 2))) = Z0 * Z0 * (↑c * rad 1 (b + (c - 1)) * N3 (c - 1) 0 b / 2) * n2 k ^ (b / 2) -/ ring
    --> o : ¬a = 0
    rw [J2_int k _ _ (by omega) c, show a-1+(b+1) = a+b by omega, Rad_eq]; /-> ⊢ ↑a / 2 * (Z0 * Z0 * N3 c (a - 1) (b + 1) * n2 k ^ ((a + b) / 2)) + … = Z0 * Z0 * ((↑a * N3 c (a - 1) (b + 1) + ↑c * rad 1 (b + (c - 1)) * N3 (c - 1) a b) / 2) * n2 k ^ ((a + b) / 2) -/ ring
def pc (t : ℝ) (f : ℕ → ℝ) : ℝ := ∑ d ∈ range 13, f d * t^d
lemma pc_add (t) (f g : ℕ → ℝ) : pc t (fun d => f d + g d) = pc t f + pc t g := by simp only [pc, add_mul, sum_add_distrib]
lemma pc_sub (t) (f g : ℕ → ℝ) : pc t (fun d => f d - g d) = pc t f - pc t g := by simp only [pc, sub_mul, sum_sub_distrib]
lemma pc_mul (t c) (f : ℕ → ℝ) : pc t (fun d => c * f d) = c * pc t f := by simp only [pc, mul_assoc, mul_sum]
lemma pc_sum (t s) (f : ℕ → ℕ → ℝ) : pc t (fun d => ∑ i ∈ s, f i d) = ∑ i ∈ s, pc t (f i) := by simp only [pc, sum_mul]; /-> ⊢ ∑ x ∈ range 13, ∑ i ∈ s, f i x * t ^ x = ∑ i ∈ s, ∑ d ∈ range 13, f i d * t ^ d -/ exact sum_comm
lemma pc_ite (t c) {k} (h : k < 13) : pc t (fun d => if k = d then c else 0) = c * t^k := by simp [pc, h]
lemma o1_hi (n c d k) (h : d + c/2 < 13) : HI (fun s => n2 s^n * ⟪k,s⟫^c * ga 1 s * n2 k^d) (pc (n2 k) (o1 n c d)) :=
  ((mom_hi n c k).mulc _).eq (fun _ => rfl) (by unfold o1; rw [pc_ite _ _ h]; /-> ⊢ mom n c * n2 k ^ (c / 2) * n2 k ^ d = mom n c * n2 k ^ (d + c / 2) -/ ring)
def H2I (f : V → V → ℝ) (c : ℝ) := ∃ g, (∀ r, HI (f r) (g r)) ∧ HI g c
lemma H2I.sum {n} {f : ℕ → V → V → ℝ} {c : ℕ → ℝ} (h : ∀ i < n, H2I (f i) (c i)) : H2I (fun r s => ∑ i ∈ range n, f i r s) (∑ i ∈ range n, c i) := by
  choose! g a b using h; /-> g : ℕ → V → ℝ;  a : ∀ i < n, ∀ (r : V), HI (f i r) (g i r);  b : ∀ i < n, HI (g i) (c i) -/ exact ⟨_, fun r => .sum' _ fun i h => a i (mem_range.1 h) r, .sum' _ fun i h => b i (mem_range.1 h)⟩
lemma H2I.e {f g : V → V → ℝ} {c} (h : H2I f c) (e : ∀ r s, g r s = f r s) : ∫ r, ∫ s, g r s = c := by
  obtain ⟨_, a, b⟩ := h; /-> w✝ : V → ℝ;  a : ∀ (r : V), HI (f r) (w✝ r);  b : HI w✝ c -/ simp only [e, (a _).2, b.2]
lemma o2_hi {n m a b c d k t} {f : V → V → ℝ} (l : a+b ≤ 12) (h : d + (a+b)/2 < 13)
    (e : ∀ r s, n2 s^n * wm k r 0 0 a c 0 0 s * ga 1 s * (t * n2 k^d * n2 r^m * ⟪k,r⟫^b * ga 1 r) = f r s) : H2I f (t * pc (n2 k) (o2 n m a b c d)) :=
  ⟨_, fun r => ((Wk_rad ..).mulc _).eq (e r) rfl, ((J2_rad m k a b c).mulc (t * n2 k^d * rad n (a+c))).eq (fun _ => by simp [J2]; /-> ⊢ n2 x✝ ^ m * (⟪k, x✝⟫ ^ b * Wk k x✝ 0 0 a c 0 0) * ga 1 x✝ * (t * n2 k ^ d * rad n (a + c)) = rad n (a + c) * Wk k x✝ 0 0 a c 0 0 * (t * n2 k ^ d * n2 x✝ ^ m * ⟪k, x✝⟫ ^ b * ga 1 x✝) -/ ring)
    (by unfold o2; rw [pc_ite _ _ h, J2_int _ _ _ l, Rad_eq, ZZ_eq]; /-> ⊢ rad m (b + c) * (Z0 * Z0 * N3 c a b * n2 k ^ ((a + b) / 2)) * (t * n2 k ^ d * rad n (a + c)) = t * (Z0 * Z0 * rad n (a + c) * rad m (b + c) * N3 c a b * n2 k ^ (d + (a + b) / 2)) -/ ring)⟩
lemma oY_hi (a d b k) (H : a+d+b ≤ 6) {t} (p : 0 < t) (y : ℝ) : HI (fun s => n2 s^a * n2 k^d * ⟪s,k⟫^b * ga t (s - y•k)) (pc (n2 k) (oY a d b √(1/t) y)) := by
  have q : 0 < √(1/t) := by positivity
  have e (s : V) : ga t (√(1/t) • s) = ga 1 s := by simp [ga, norm_smul, mul_pow, p.le, p.ne']
  generalize √(1/t) = c at *
  --> c : ℝ;  q : 0 < c;  e : ∀ (s : V), ga t (c • s) = ga 1 s
  --> ⊢ HI (fun s => n2 s ^ a * n2 k ^ d * ⟪s, k⟫ ^ b * ga t (s - y • k)) (pc (n2 k) (oY a d b c y))
  have := HI.sum' (range (b+1)) fun h _ => .sum' (range (a+1)) fun i _ => .sum' (range (a-i+1)) fun l _ =>
    (o1_hi i (l+h) (d+(a-i-l)+(b-h)) k (by simp only [mem_range] at *; omega)).cmul (ch a i * ch (a-i) l * ch b h * (c^2)^i * (2*c*y)^l * (y^2)^(a-i-l) * c^h * y^(b-h))
  refine ((HI.scale (f := fun s => n2 (s+y•k)^a * n2 k^d * ⟪s+y•k,k⟫^b * ga t s) q (this.eq (fun s => ?_) rfl)).comp (measurePreserving_sub_right _ (y•k))).eq (by simp) ?_
  --> s : V
  --> ⊢ ∑ i ∈ range (b + 1), ∑ i_1 ∈ range (a + 1), ∑ i_2 ∈ range (a - i_1 + 1), ch a i_1 * ch (a - i_1) i_2 * ch b i * (c ^ 2) ^ i_1 * (2 * c * y) ^ i_2 * (y ^ 2) ^ (a - i_1 - i_2) * c ^ i * y ^ (b - i) * (n2 s ^ i_1 * ⟪k, s⟫ ^ (i_2 + i) * ga 1 s * n2 k ^ (d + (a - i_1 - i_2) + (b - i))) = n2 (c • s + y • k) ^ a * n2 k ^ d * ⟪c • s + y • k, k⟫ ^ b * ga t (c • s)
  · rw [e, show n2 (c•s+y•k) = c^2*n2 s + (2*c*y*⟪k,s⟫ + y^2*n2 k) by simp only [n2_eq, inn]; simp [Fin.sum_univ_three]; ring,
      show ⟪c•s+y•k,k⟫ = c*⟪k,s⟫ + y*n2 k by simp only [n2_eq, inn]; simp [Fin.sum_univ_three]; /-> ⊢ (c * s.ofLp 0 + y * k.ofLp 0) * k.ofLp 0 + (c * s.ofLp 1 + y * k.ofLp 1) * k.ofLp 1 + (c * s.ofLp 2 + y * k.ofLp 2) * k.ofLp 2 = c * (k.ofLp 0 * s.ofLp 0 + k.ofLp 1 * s.ofLp 1 + k.ofLp 2 * s.ofLp 2) + y * (k.ofLp 0 * k.ofLp 0 + k.ofLp 1 * k.ofLp 1 + k.ofLp 2 * k.ofLp 2) -/ ring]
    --> ⊢ … = (c ^ 2 * n2 s + (2 * c * y * ⟪k, s⟫ + y ^ 2 * n2 k)) ^ a * n2 k ^ d * (c * ⟪k, s⟫ + y * n2 k) ^ b * ga 1 s
    rw [add_pow _ _ b, mul_sum, sum_mul]; sc h; simp only [add_pow, sum_mul, mul_sum, ch]; sc i l; simp only [mul_pow]; /-> h : ℕ;  x✝² : h ∈ range (b + 1);  i : ℕ;  x✝¹ : i ∈ range (a + 1);  l : ℕ;  x✝ : l ∈ range (a - i + 1)  ⊢ (long) -/ ring
  --> ⊢ ↑(c ^ Module.finrank ℝ V) * ∑ i ∈ range (b + 1), ∑ i_1 ∈ range (a + 1), ∑ i_2 ∈ range (a - i_1 + 1), ch a i_1 * ch (a - i_1) i_2 * ch b i * (c ^ 2) ^ i_1 * (2 * c * y) ^ i_2 * (y ^ 2) ^ (a - i_1 - i_2) * c ^ i * y ^ (b - i) * pc (n2 k) (o1 i_1 (i_2 + i) (d + (a - i_1 - i_2) + (b - i))) = pc (n2 k) (oY a d b c y)
  · unfold oY; simp only [pc_sum, pc_mul, mul_sum]; sc h i l; simp; ring
end J
end
end

/-! # The certificate -/
section
open MeasureTheory Finset Filter Topology
open scoped Real ComplexConjugate RealInnerProductSpace
open Complex (I)
set_option maxHeartbeats 1000000  set_option autoImplicit false
noncomputable section
namespace J
open Numerics
@[fun_prop] def Pl3 (t : V × V × V → ℝ) := ∃ (ι : Type) (_ : Fintype ι) (f g h : ι → MP), ∀ p, t p = ∑ i, ev p.1 (f i) * ev p.2.1 (g i) * ev p.2.2 (h i)
lemma Pl3.of {t} (f g h : MP) (e : ∀ p, t p = ev p.1 f * ev p.2.1 g * ev p.2.2 h) : Pl3 t := ⟨Unit, inferInstance, fun _ => f, fun _ => g, fun _ => h, by simp [e]⟩
lemma Pl3.add {s t} (h : Pl3 s) (k : Pl3 t) : Pl3 fun p => s p + t p := by
  obtain ⟨ι, _, a, b, c, h⟩ := h; obtain ⟨κ, _, d, e, f, k⟩ := k
  --> ι : Type;  w✝¹ : Fintype ι;  a b c : ι → MP
  --> h : ∀ (p : V × V × V), s p = ∑ i, (ev p.1) (a i) * (ev p.2.1) (b i) * (ev p.2.2) (c i);  κ : Type
  --> w✝ : Fintype κ;  d e f : κ → MP
  --> k : ∀ (p : V × V × V), t p = ∑ i, (ev p.1) (d i) * (ev p.2.1) (e i) * (ev p.2.2) (f i)
  exact ⟨ι ⊕ κ, inferInstance, Sum.elim a d, Sum.elim b e, Sum.elim c f, by simp [h, k]⟩
lemma Pl3.mul {s t} (h : Pl3 s) (k : Pl3 t) : Pl3 fun p => s p * t p := by
  obtain ⟨ι, _, a, b, c, h⟩ := h; obtain ⟨κ, _, d, e, f, k⟩ := k
  --> ι : Type;  w✝¹ : Fintype ι;  a b c : ι → MP
  --> h : ∀ (p : V × V × V), s p = ∑ i, (ev p.1) (a i) * (ev p.2.1) (b i) * (ev p.2.2) (c i);  κ : Type
  --> w✝ : Fintype κ;  d e f : κ → MP
  --> k : ∀ (p : V × V × V), t p = ∑ i, (ev p.1) (d i) * (ev p.2.1) (e i) * (ev p.2.2) (f i)
  refine ⟨ι × κ, inferInstance, fun i => a i.1 * d i.2, fun i => b i.1 * e i.2, fun i => c i.1 * f i.2, fun p => ?_⟩
  --> p : V × V × V
  --> ⊢ (fun p => s p * t p) p = ∑ i, (ev p.1) ((fun i => a i.1 * d i.2) i) * (ev p.2.1) ((fun i => b i.1 * e i.2) i) * (ev p.2.2) ((fun i => c i.1 * f i.2) i)
  simp only [h, k, sum_mul_sum, Fintype.sum_prod_type, map_mul]; sc i j; /-> i : ι;  x✝¹ : i ∈ univ;  j : κ;  x✝ : j ∈ univ  ⊢ (ev p.1) (a i) * (ev p.2.1) (b i) * (ev p.2.2) (c i) * ((ev p.1) (d j) * (ev p.2.1) (e j) * (ev p.2.2) (f j)) = (ev p.1) (a i) * (ev p.1) (d j) * ((ev p.2.1) (b i) * (ev p.2.1) (e j)) * ((ev p.2.2) (c i) * (ev p.2.2) (f j)) -/ ring
lemma Pl3.pow {s} (h : Pl3 s) : ∀ {n : ℕ}, Pl3 fun p => s p^n
  | 0 => .of 1 1 1 (by simp)
  | _+1 => by simpa only [pow_succ] using h.pow.mul h
lemma Pl3.inn (a b : Fin 3) : Pl3 fun p => ⟪![p.1,p.2.1,p.2.2] a, ![p.1,p.2.1,p.2.2] b⟫ := by
  have h (a i : Fin 3) : Pl3 fun p => ![p.1,p.2.1,p.2.2] a i := by
    fin_cases a; /-> ⊢ Pl3 fun p => (![p.1, p.2.1, p.2.2] ((fun i => i) ⟨0, ⋯⟩)).ofLp i -/ exacts [.of (.X i) 1 1 (by simp [ev]), .of 1 (.X i) 1 (by simp [ev]), .of 1 1 (.X i) (by simp [ev])]
  simp only [J.inn, Fin.sum_univ_three]
  --> ⊢ Pl3 fun p => (![p.1, p.2.1, p.2.2] a).ofLp 0 * (![p.1, p.2.1, p.2.2] b).ofLp 0 + (![p.1, p.2.1, p.2.2] a).ofLp 1 * (![p.1, p.2.1, p.2.2] b).ofLp 1 + (![p.1, p.2.1, p.2.2] a).ofLp 2 * (![p.1, p.2.1, p.2.2] b).ofLp 2
  exact (((h ..).mul (h ..)).add ((h ..).mul (h ..))).add ((h ..).mul (h ..))
def gh := ga (1/2)
lemma ga1 (s) : ga 1 s = gh s * gh s := by rw [gh, ga_mul]; /-> ⊢ ga 1 s = ga (1 / 2 + 1 / 2) s -/ norm_num
def bT (j : ℕ) (x y z : V) := mT j (n2 x) (n2 y) (n2 z) ⟪x,y⟫ ⟪x,z⟫ ⟪y,z⟫ * (gh x * gh y * gh z)
def bM (j : ℕ) (x y : V) := mon j (n2 x) (n2 y) ⟪x,y⟫ * (gh x * gh y)
def tT (r : ℕ) (x y z : V) := ∑ j ∈ range nT, tc r j * bT j x y z
def tL (w r : ℕ) (x : V) := ∑ j ∈ range 7, lc w r j * (n2 x^j * gh x)
def tG (w n r : ℕ) (x y : V) := ∑ j ∈ range n, gc w r j * bM j x y
def tV (r : ℕ) (i : Fin 3) (x y : V) := x i * tG 3 nV r x y + y i * tG 4 nV r x y
lemma Pl3.sum (n) (c : ℕ → ℝ) {f : ℕ → V × V × V → ℝ} (h : ∀ i, Pl3 (f i)) : Pl3 fun p => ∑ i ∈ range n, c i * f i p := by
  induction n with
  --> ⊢ Pl3 fun p => ∑ i ∈ range 0, c i * f i p
  | zero => exact .of 0 0 0 (by simp)
  --> k : Pl3 fun p => ∑ i ∈ range n, c i * f i p  ⊢ Pl3 fun p => ∑ i ∈ range (n + 1), c i * f i p
  | succ n k => simp only [sum_range_succ]; /-> ⊢ Pl3 fun p => ∑ i ∈ range n, c i * f i p + c n * f n p -/ exact k.add (.mul (.of (.C (c n)) 1 1 (by simp [ev])) (h n))
lemma Pl3.ten {s} {t : V → V → V → ℝ} (h : Pl3 s) (e : ∀ x y z, t x y z = s (x,y,z) * (gh x * gh y * gh z)) : Ten3 t := by
  obtain ⟨ι, _, a, b, c, h⟩ := h
  --> ι : Type;  w✝ : Fintype ι;  a b c : ι → MP
  --> h : ∀ (p : V × V × V), s p = ∑ i, (ev p.1) (a i) * (ev p.2.1) (b i) * (ev p.2.2) (c i)
  exact ⟨ι, ‹_›, ob ∘ a, ob ∘ b, ob ∘ c, by ext; rw [e, h, sum_mul]; sc i; simp [ob, pg, gh]; /-> x✝³ x✝² x✝¹ : V;  i : ι;  x✝ : i ∈ univ  ⊢ (ev x✝³) (a i) * (ev x✝²) (b i) * (ev x✝¹) (c i) * (ga 2⁻¹ x✝³ * ga 2⁻¹ x✝² * ga 2⁻¹ x✝¹) = (ev x✝³) (a i) * ga 2⁻¹ x✝³ * ((ev x✝²) (b i) * ga 2⁻¹ x✝²) * ((ev x✝¹) (c i) * ga 2⁻¹ x✝¹) -/ ring⟩
lemma Pl3.ten2 {s} {t : V → V → ℝ} (h : Pl3 s) (e : ∀ x y, t x y = s (x,y,0) * (gh x * gh y)) : Ten2 t := by
  obtain ⟨ι, _, a, b, c, h⟩ := h
  --> ι : Type;  w✝ : Fintype ι;  a b c : ι → MP
  --> h : ∀ (p : V × V × V), s p = ∑ i, (ev p.1) (a i) * (ev p.2.1) (b i) * (ev p.2.2) (c i)
  exact ⟨ι, ‹_›, ob ∘ a, fun i => ob (b i * .C (ev 0 (c i))), by ext; rw [e, h, sum_mul]; sc i; simp [ob, pg, gh, ev]; /-> x✝² x✝¹ : V;  i : ι;  x✝ : i ∈ univ  ⊢ (MvPolynomial.eval fun i => x✝².ofLp i) (a i) * (MvPolynomial.eval fun i => x✝¹.ofLp i) (b i) * MvPolynomial.constantCoeff (c i) * (ga 2⁻¹ x✝² * ga 2⁻¹ x✝¹) = (MvPolynomial.eval fun i => x✝².ofLp i) (a i) * ga 2⁻¹ x✝² * ((MvPolynomial.eval fun i => x✝¹.ofLp i) (b i) * MvPolynomial.constantCoeff (c i) * ga 2⁻¹ x✝¹) -/ ring⟩
lemma tenT (r) : Ten3 (tT r) := (Pl3.sum nT (tc r) (f := fun j p => mT j ⟪p.1,p.1⟫ ⟪p.2.1,p.2.1⟫ ⟪p.2.2,p.2.2⟫ ⟪p.1,p.2.1⟫ ⟪p.1,p.2.2⟫ ⟪p.2.1,p.2.2⟫) fun _ =>
  (((((Pl3.inn 0 0).pow.mul (Pl3.inn 1 1).pow).mul (Pl3.inn 2 2).pow).mul (Pl3.inn 0 1).pow).mul (Pl3.inn 0 2).pow).mul (Pl3.inn 1 2).pow).ten
  fun _ _ _ => by simp only [tT, bT, sum_mul, mul_assoc, n2_eq]
lemma plG (w n r) : Pl3 fun p => ∑ j ∈ range n, gc w r j * mon j ⟪p.1,p.1⟫ ⟪p.2.1,p.2.1⟫ ⟪p.1,p.2.1⟫ :=
  .sum _ _ fun _ => ((Pl3.inn 0 0).pow.mul (Pl3.inn 1 1).pow).mul (Pl3.inn 0 1).pow
lemma tenG (w n r) : Ten2 (tG w n r) := (plG w n r).ten2 fun _ _ => by simp only [tG, bM, sum_mul, mul_assoc, n2_eq]
lemma tenV (r i) : Ten2 (tV r i) := (((Pl3.of (t := (·.1 i)) (.X i) 1 1 (by simp [ev])).mul (plG 3 nV r)).add ((Pl3.of (t := (·.2.1 i)) 1 (.X i) 1 (by simp [ev])).mul (plG 4 nV r))).ten2
  fun _ _ => by simp only [tV, tG, bM, sum_mul, add_mul, mul_assoc, n2_eq]
lemma tenL (w r) : Ten1 (tL w r) := ⟨ob (∑ j ∈ range 7, .C (lc w r j) * (∑ i, .X i^2)^j), by ext; /-> x✝ : V  ⊢ tL w r x✝ = (ob (∑ j ∈ range 7, MvPolynomial.C (lc w r j) * (∑ i, MvPolynomial.X i ^ 2) ^ j)).p x✝ -/ simp [ob, pg, ev, tL, n2, nsq, gh, sum_mul, mul_assoc]⟩
lemma gram {R n m} {a b : ℕ → ℕ → ℝ} {f g : ℕ → ℝ} : ∑ r ∈ range R, (∑ i ∈ range n, a r i * f i) * (∑ j ∈ range m, b r j * g j) =
    ∑ i ∈ range n, ∑ j ∈ range m, (∑ r ∈ range R, a r i * b r j) * (f i * g j) := by
  simp only [sum_mul_sum]; rw [sum_comm]; sc i; rw [sum_comm]; sc j; rw [sum_mul]; sc r; /-> i : ℕ;  x✝² : i ∈ range n;  j : ℕ;  x✝¹ : j ∈ range m;  r : ℕ;  x✝ : r ∈ range R  ⊢ a r i * f i * (b r j * g j) = a r i * b r j * (f i * g j) -/ ring
lemma gTT (x y z u v w) : ∑ r ∈ range rT, tT r x y z * tT r u v w = ∑ i ∈ range nT, ∑ j ∈ range nT, ZT i j * (bT i x y z * bT j u v w) := gram
lemma gTL (w x y z u) : ∑ r ∈ range rT, tT r x y z * tL w r u = ∑ i ∈ range nT, ∑ j ∈ range 7, ZL w i j * (bT i x y z * (n2 u^j * gh u)) := gram
lemma gLL (w u) : ∑ r ∈ range rT, tL w r u * tL w r u = ∑ i ∈ range 7, ∑ j ∈ range 7, ZS w i j * (n2 u^i * gh u * (n2 u^j * gh u)) := gram
lemma gGG (a b n x y u v) : ∑ r ∈ range rG, tG a n r x y * tG b n r u v = ∑ i ∈ range n, ∑ j ∈ range n, ZG a b i j * (bM i x y * bM j u v) := gram
def vw {α : Type} (v : ℕ) (t : V → V → V → α) (x y s : V) := if v = 0 then t s x y else if v = 1 then t x s y else t x y s
lemma biT (v r x y) : BI (vw v (tT r) x y) := by
  obtain ⟨ι, _, f, g, h, e⟩ := tenT r
  --> ι : Type;  w✝ : Fintype ι;  f g h : ι → Orb
  --> e : tT r = fun x y z => ∑ i, (f i).p x * (g i).p y * (h i).p z
  unfold vw; rw [e]; split_ifs <;> refine .sum _ fun i => ?_
  --> h✝ : v = 0;  i : ι  ⊢ BI fun s => (f i).p s * (g i).p x * (h i).p y
  exacts [((f i).b.mul (.const _)).mul (.const _), ((g i).b.cmul _).mul (.const _), (h i).b.cmul _]
lemma biG (w n r k) : BI (tG w n r · k) := by obtain ⟨ι, _, f, g, e⟩ := tenG w n r; rw [e]; /-> ι : Type;  w✝ : Fintype ι;  f g : ι → Orb;  e : tG w n r = fun x y => ∑ i, (f i).p x * (g i).p y  ⊢ BI fun x => (fun x y => ∑ i, (f i).p x * (g i).p y) x k -/ exact .sum _ fun i => (f i).b.mul (.const _)
lemma biL (w r) : BI (tL w r) := by obtain ⟨f, e⟩ := tenL w r; /-> f : Orb;  e : tL w r = f.p -/ exact e ▸ f.b
lemma bisum {R} {f g : ℕ → V → ℝ} (h : ∀ r, BI (f r)) (k : ∀ r, BI (g r)) : ∑ r ∈ range R, ∫ s, f r s * g r s = ∫ s, ∑ r ∈ range R, f r s * g r s :=
  (isum fun r => ((h r).mul (k r).1).2).symm
lemma regroup {n m} {ix : ℕ → ℕ} (h : ∀ j < n, ix j < m) (f : ℕ → ℕ → ℝ) : ∑ i ∈ range m, ∑ j ∈ range n, (if ix j = i then f j i else 0) = ∑ j ∈ range n, f j (ix j) :=
  sum_comm.trans (scr fun j l => by simp [h j l])
def g4 (x y u v : V) := gh x * gh y * gh u * gh v
lemma wGG (a b n x y u v) : ∑ r ∈ range rG, tG a n r u x * tG b n r y v = BG a b n (n2 u) (n2 x) ⟪x,u⟫ (n2 y) (n2 v) ⟪y,v⟫ * g4 x y u v := by
  simp only [gGG, BG, sum_mul, mul_sum, bM, g4, real_inner_comm x u]; sc i j; /-> i : ℕ;  x✝¹ : i ∈ range n;  j : ℕ;  x✝ : j ∈ range n  ⊢ ZG a b i j * (mon i (n2 u) (n2 x) ⟪x, u⟫ * (gh u * gh x) * (mon j (n2 y) (n2 v) ⟪y, v⟫ * (gh y * gh v))) = mon i (n2 u) (n2 x) ⟪x, u⟫ * (ZG a b i j * mon j (n2 y) (n2 v) ⟪y, v⟫) * (gh x * gh y * gh u * gh v) -/ ring
variable (F : Facts)
include F
lemma wTT (a b) (ha : a < 3) (hb : b < 3) (x y u v) : ∑ r ∈ range rT, ∫ s, vw a (tT r) x y s * vw b (tT r) u v s = bk (ZV a b) x y u v * g4 x y u v := by
  have E (a) (ha : a < 3) (r x y s) : vw a (tT r) x y s = ∑ j ∈ range nT, tc r j * (n2 s^eT j a * ⟪x,s⟫^eA (iA (vI a j)) 0 * ⟪y,s⟫^eA (iA (vI a j)) 1 * bM (iM (vI a j)) x y * gh s) := by
    have := F.l5 a ha
    --> this : ∀ j < nT, vI a j < nI ∧ eA (iA (vI a j)) 0 = eT j (3 + a / 2) ∧ eA (iA (vI a j)) 1 = eT j (4 + (a + 1) / 2) ∧ eM (iM (vI a j)) 0 = eT j (1 - a) ∧ eM (iM (vI a j)) 1 = eT j (2 - a / 2) ∧ eM (iM (vI a j)) 2 = eT j (5 - a)
    interval_cases a <;> refine scr fun j l => ?_ <;> simp only [bM, mon, this j l, bT, mT, real_inner_comm _ s] <;> norm_num only <;> ring
  rw [bisum (biT a · x y) (biT b · u v)]; simp only [E _ ha, E _ hb, gram]
  --> ⊢ ∫ (s : V), ∑ i ∈ range nT, ∑ j ∈ range nT, (∑ r ∈ range rT, tc r i * tc r j) * (n2 s ^ eT i a * ⟪x, s⟫ ^ eA (iA (vI a i)) 0 * ⟪y, s⟫ ^ eA (iA (vI a i)) 1 * bM (iM (vI a i)) x y * gh s * (n2 s ^ eT j b * ⟪u, s⟫ ^ eA (iA (vI b j)) 0 * ⟪v, s⟫ ^ eA (iA (vI b j)) 1 * bM (iM (vI b j)) u v * gh s)) = bk (ZV a b) x y u v * g4 x y u v
  have : bk (ZV a b) x y u v = ∑ i ∈ range nI, ∑ j ∈ range nT, if vI a j = i then ∑ l ∈ range nI, ∑ k ∈ range nT, if vI b k = l then
      ZT j k * rad (eT j a + eT k b) (dA i + eA (iA l) 0 + eA (iA l) 1) * kk i l x y u v else 0 else 0 := by
    sc i; simp only [ZV, sum_mul, ite_mul, zero_mul]; rw [sum_comm]; sc j; split_ifs; rfl; /-> i : ℕ;  x✝¹ : i ∈ range nI;  j : ℕ;  x✝ : j ∈ range nT;  h✝ : ¬vI a j = i  ⊢ ∑ x ∈ range nI, 0 = 0 -/ simp
  simp only [this, regroup fun j l => (F.l5 a ha j l).1, regroup fun j l => (F.l5 b hb j l).1, ← ZT.eq_1]; simp only [sum_mul]
  exact (HI.sum _ fun j => .sum _ fun k => ((Wk_rad (eT j a + eT k b) x y u v (eA (iA (vI a j)) 0) (eA (iA (vI a j)) 1) (eA (iA (vI b k)) 0) (eA (iA (vI b k)) 1)).cmul
    (ZT j k * bM (iM (vI a j)) x y * bM (iM (vI b k)) u v)).eq (fun s => by rw [wm, ga1]; ring) (by unfold kk g4 bM dA; ring)).2
def WTr (r : ℕ) : K4 := fun x y u v => tp * ((∫ s, tT r s x y * tT r s u v) - (∫ s, tT r u s y * tT r x s v) - (∫ s, tT r v s y * tT r x u s) - (∫ s, tT r v y s * tT r x s u)
  + 2 * ∫ s, tT r v y s * tT r x u s) + 2 * tT r x u v * (tL 0 r y - tL 1 r y)
lemma wT_eq (x y u v) : ∑ r ∈ range rT, WTr r x y u v = gm WT x y u v * g4 x y u v := by
  simp only [WTr, sum_add_distrib, mul_assoc, mul_sub, sum_sub_distrib, ← mul_sum, gTL]
  erw [wTT F 0 0 (by simp) (by simp) x y u v, wTT F 1 1 (by simp) (by simp) u y x v, wTT F 1 2 (by simp) (by simp) v y x u, wTT F 2 1 (by simp) (by simp) v y x u, wTT F 2 2 (by simp) (by simp) v y x u]
  --> ⊢ tp * (bk (ZV 0 0) x y u v * g4 x y u v - bk (ZV 1 1) u y x v * g4 u y x v - bk (ZV 1 2) v y x u * g4 v y x u - bk (ZV 2 1) v y x u * g4 v y x u + 2 * (bk (ZV 2 2) v y x u * g4 v y x u)) + (2 * ∑ i ∈ range nT, ∑ j ∈ range 7, ZL 0 i j * (bT i x u v * (n2 y ^ j * gh y)) - 2 * ∑ i ∈ range nT, ∑ j ∈ range 7, ZL 1 i j * (bT i x u v * (n2 y ^ j * gh y))) = gm WT x y u v * g4 x y u v
  have : bk (ZK 2) v y x u = 2 * bk (ZV 2 2) v y x u - bk (ZV 1 2) v y x u - bk (ZV 2 1) v y x u := by simp [bk, ZK, sub_mul, mul_assoc, mul_sum]
  rw [show ZV 0 0 = ZK 0 from rfl, show ZV 1 1 = ZK 1 from rfl, gm, WT, add_mul]
  simp only [← BK_bk F, gm, real_inner_comm x, real_inner_comm y u, real_inner_comm y v, real_inner_comm u v] at this ⊢
  --> this : Z0 * BK 2 (n2 v) (n2 y) ⟪y, v⟫ (n2 x) (n2 u) ⟪x, u⟫ ⟪x, v⟫ ⟪u, v⟫ ⟪x, y⟫ ⟪y, u⟫ = …  ⊢ (long)
  congr 1
  · unfold g4; rw [show TP = tp from rfl, ZZ_eq]; linear_combination -tp * gh x * gh y * gh u * gh v * this
  --> ⊢ … - … = (2 * ∑ j ∈ range nT, mT j (n2 x) (n2 u) (n2 v) ⟪x, u⟫ ⟪x, v⟫ ⟪u, v⟫ * ∑ k ∈ range 7, (ZL 0 j k - ZL 1 j k) * n2 y ^ k) * g4 x y u v
  · simp only [mul_sum, sum_mul, ← sum_sub_distrib, bT, g4]; sc i j; /-> i : ℕ;  x✝¹ : i ∈ range nT;  j : ℕ;  x✝ : j ∈ range 7  ⊢ 2 * (ZL 0 i j * (mT i (n2 x) (n2 u) (n2 v) ⟪x, u⟫ ⟪x, v⟫ ⟪u, v⟫ * (gh x * gh u * gh v) * (n2 y ^ j * gh y))) - 2 * (ZL 1 i j * (mT i (n2 x) (n2 u) (n2 v) ⟪x, u⟫ ⟪x, v⟫ ⟪u, v⟫ * (gh x * gh u * gh v) * (n2 y ^ j * gh y))) = 2 * (mT i (n2 x) (n2 u) (n2 v) ⟪x, u⟫ ⟪x, v⟫ ⟪u, v⟫ * ((ZL 0 i j - ZL 1 i j) * n2 y ^ j)) * (gh x * gh y * gh u * gh v) -/ ring
lemma oG_hi (v w n a c d e) (h : ∀ j < n, eM j 0 + eM j 1 + eM j 2 ≤ e) (l : 2*e+c+d ≤ 12) (k) :
    HI (fun s => n2 s^a * ⟪k,s⟫^c * n2 k^d * ∑ r ∈ range rG, tG v n r s k * tG w n r s k) (pc (n2 k) (oG v w n a c d) * ga 1 k) := by
  unfold oG; simp only [gGG, pc_sum, pc_mul]; simp only [mul_sum, sum_mul]
  --> ⊢ HI (fun s => ∑ x ∈ range n, ∑ i ∈ range n, n2 s ^ a * ⟪k, s⟫ ^ c * n2 k ^ d * (ZG v w x i * (bM x s k * bM i s k))) (∑ x ∈ range n, ∑ i ∈ range n, ZG v w x i * pc (n2 k) (o1 (eM x 0 + eM i 0 + a) (eM x 2 + eM i 2 + c) (eM x 1 + eM i 1 + d)) * ga 1 k)
  refine .sum' _ fun i x => .sum' _ fun j y => (((o1_hi _ _ _ k ?_).cmul _).mulc _).eq (fun s => ?_) rfl
  --> i : ℕ;  x : i ∈ range n;  j : ℕ;  y : j ∈ range n
  --> ⊢ eM i 1 + eM j 1 + d + (eM i 2 + eM j 2 + c) / 2 < 13
  · have := h i (mem_range.1 x); have := h j (mem_range.1 y); /-> this✝ : eM i 0 + eM i 1 + eM i 2 ≤ e;  this : eM j 0 + eM j 1 + eM j 2 ≤ e -/ omega
  --> i : ℕ;  x : i ∈ range n;  j : ℕ;  y : j ∈ range n;  s : V
  --> ⊢ ZG v w i j * (n2 s ^ (eM i 0 + eM j 0 + a) * ⟪k, s⟫ ^ (eM i 2 + eM j 2 + c) * ga 1 s * n2 k ^ (eM i 1 + eM j 1 + d)) * ga 1 k = n2 s ^ a * ⟪k, s⟫ ^ c * n2 k ^ d * (ZG v w i j * (bM i s k * bM j s k))
  · simp only [bM, mon, ga1, real_inner_comm k]; /-> ⊢ ZG v w i j * (… * (gh s * gh s) * n2 k ^ (eM i 1 + eM j 1 + d)) * (gh k * gh k) = n2 s ^ a * ⟪k, s⟫ ^ c * n2 k ^ d * (ZG v w i j * (n2 s ^ eM i 0 * n2 k ^ eM i 1 * ⟪k, s⟫ ^ eM i 2 * (gh s * gh k) * (n2 s ^ eM j 0 * n2 k ^ eM j 1 * ⟪k, s⟫ ^ eM j 2 * (gh s * gh k)))) -/ ring
lemma oG_eq (v k) : ∑ r ∈ range rG, ∫ s, tG v nM r s k * tG v nM r s k = pc (n2 k) (oG v v nM 0 0 0) * ga 1 k := by
  rw [bisum (biG v nM · k) (biG v nM · k)]; /-> ⊢ ∫ (s : V), ∑ r ∈ range rG, tG v nM r s k * tG v nM r s k = pc (n2 k) (oG v v nM 0 0 0) * ga 1 k -/ simpa using (oG_hi F v v nM 0 0 0 6 F.l2 le_rfl k).2
lemma oV_eq (k) : ∑ r ∈ range rG, ∑ i, ∫ s, tV r i s k * tV r i s k = (pc (n2 k) (oG 3 3 nV 1 0 0) + 2 * pc (n2 k) (oG 3 4 nV 0 1 0) + pc (n2 k) (oG 4 4 nV 0 0 1)) * ga 1 k := by
  have b (r i) : BI (tV r i · k) := by obtain ⟨ι, _, f, g, e⟩ := tenV r i; rw [e]; /-> ι : Type;  w✝ : Fintype ι;  f g : ι → Orb;  e : tV r i = fun x y => ∑ i, (f i).p x * (g i).p y  ⊢ BI fun x => (fun x y => ∑ i, (f i).p x * (g i).p y) x k -/ exact .sum _ fun i => (f i).b.mul (.const _)
  rw [← (HI.sum _ fun r => .sum _ fun i => hI ((b r i).mul (b r i).1).2).2]
  --> ⊢ ∫ (x : V), ∑ i ∈ range rG, ∑ i_1, tV i i_1 x k * tV i i_1 x k = …
  refine ((((oG_hi F 3 3 nV 1 0 0 5 F.l3 (by simp) k).add ((oG_hi F 3 4 nV 0 1 0 5 F.l3 (by simp) k).cmul 2)).add (oG_hi F 4 4 nV 0 0 1 5 F.l3 (by simp) k)).eq (fun s => ?_) (by ring)).2
  --> s : V
  --> ⊢ n2 s ^ 1 * ⟪k, s⟫ ^ 0 * n2 k ^ 0 * ∑ r ∈ range rG, tG 3 nV r s k * tG 3 nV r s k + 2 * (n2 s ^ 0 * ⟪k, s⟫ ^ 1 * n2 k ^ 0 * ∑ r ∈ range rG, tG 3 nV r s k * tG 4 nV r s k) + n2 s ^ 0 * ⟪k, s⟫ ^ 0 * n2 k ^ 1 * ∑ r ∈ range rG, tG 4 nV r s k * tG 4 nV r s k = ∑ i ∈ range rG, ∑ i_1, tV i i_1 s k * tV i i_1 s k
  simp only [mul_sum, ← sum_add_distrib]; sc r; simp only [tV, n2_eq, inn, Fin.sum_univ_three]; /-> r : ℕ;  x✝ : r ∈ range rG  ⊢ (long) -/ ring
lemma oL_eq (w) (h : w < 2) (k) : ∑ r ∈ range rT, ∫ s, vw (2-w) (tT r) k k s * tL 1 r s = pc (n2 k) (oL w) * ga 1 k := by
  rw [bisum (biT _ · k k) (biL 1)]; unfold oL; simp only [pc_sum, pc_mul, sum_mul]
  --> ⊢ ∫ (s : V), ∑ r ∈ range rT, vw (2 - w) (tT r) k k s * tL 1 r s = ∑ x ∈ range nT, ∑ i ∈ range 7, ZL 1 x i * pc (n2 k) (o1 (eT x (2 - w) + i) (eT x (4 - w) + eT x 5) (eT x 0 + eT x (1 + w) + eT x (3 + w))) * ga 1 k
  refine ((HI.sum' _ fun i x => .sum' _ fun j y => ((o1_hi _ _ _ k ?_).cmul _).mulc _).eq (fun s => ?_) rfl).2
  --> i : ℕ;  x : i ∈ range nT;  j : ℕ;  y : j ∈ range 7
  --> ⊢ eT i 0 + eT i (1 + w) + eT i (3 + w) + (eT i (4 - w) + eT i 5) / 2 < 13
  · have := F.l1 i (mem_range.1 x); /-> this : eT i 0 + eT i 1 + eT i 2 + eT i 3 + eT i 4 + eT i 5 ≤ 6 -/ interval_cases w <;> norm_num only <;> omega
  --> s : V
  --> ⊢ ∑ i ∈ range nT, ∑ i_1 ∈ range 7, ZL 1 i i_1 * (n2 s ^ (eT i (2 - w) + i_1) * ⟪k, s⟫ ^ (eT i (4 - w) + eT i 5) * ga 1 s * n2 k ^ (eT i 0 + eT i (1 + w) + eT i (3 + w))) * ga 1 k = …
  · interval_cases w <;> simp [vw, gTL] <;> sc i j <;> simp only [bT, mT, ga1, real_inner_comm k, n2_eq] <;> ring
lemma oT_eq (w) (h : w < 2) (k) : ∑ r ∈ range rT, ∫ q, ∫ s, tT r k s q * vw (1+w) (tT r) k q s = pc (n2 k) (oT w) * ga 1 k := by
  have b (r) : BI fun p : V × V => tT r k p.1 p.2 := by obtain ⟨ι, _, f, g, h, e⟩ := tenT r; rw [e]; /-> ι : Type;  w✝ : Fintype ι;  f g h : ι → Orb;  e : tT r = fun x y z => ∑ i, (f i).p x * (g i).p y * (h i).p z  ⊢ BI fun p => (fun x y z => ∑ i, (f i).p x * (g i).p y * (h i).p z) k p.1 p.2 -/ exact .sum _ fun i => ((g i).b.cmul _).prod (h i).b
  have c (r) := (b r).comp (β := V × V) Measure.measurePreserving_swap
  --> c : ∀ (r : ℕ), BI fun x => tT r k x.swap.1 x.swap.2
  rw [← isum fun r => by interval_cases w; /-> r : ℕ;  h : 0 < 2  ⊢ Integrable (fun q => ∫ (s : V), tT r k s q * vw (1 + 0) (tT r) k q s) volume -/ exacts [(hI ((c r).mul (c r).1).2).fub.1, (hI ((c r).mul (b r).1).2).fub.1]]
  --> ⊢ ∫ (x : V), ∑ i ∈ range rT, ∫ (s : V), tT i k s x * vw (1 + w) (tT i) k x s = pc (n2 k) (oT w) * ga 1 k
  refine (icongr fun q => bisum (biT 1 · k q) (biT (1+w) · k q)).trans ?_
  --> ⊢ ∫ (x : V) (s : V), ∑ r ∈ range rT, vw 1 (tT r) k x s * vw (1 + w) (tT r) k x s = pc (n2 k) (oT w) * ga 1 k
  unfold oT; simp only [pc_sum, pc_mul, sum_mul, mul_right_comm _ (pc _ _)]
  --> ⊢ … = ∑ x ∈ range nT, ∑ x_1 ∈ range nT, ZT x x_1 * ga 1 k * pc (n2 k) (o2 (eT x 1 + eT x_1 (1 + w)) (eT x 2 + eT x_1 (2 - w)) (eT x 3 + eT x_1 (3 + w)) (eT x 4 + eT x_1 (4 - w)) (eT x 5 + eT x_1 5) (eT x 0 + eT x_1 0))
  refine (H2I.sum fun i x => .sum (f := fun j q s => ZT i j * (bT i k s q * vw (1+w) (bT j) k q s)) fun j y => ?_).e fun q s => ?_
  --> i : ℕ;  x : i < nT;  j : ℕ;  y : j < nT
  --> ⊢ H2I (fun q s => ZT i j * (bT i k s q * vw (1 + w) (bT j) k q s)) (ZT i j * ga 1 k * pc (n2 k) (o2 (eT i 1 + eT j (1 + w)) (eT i 2 + eT j (2 - w)) (eT i 3 + eT j (3 + w)) (eT i 4 + eT j (4 - w)) (eT i 5 + eT j 5) (eT i 0 + eT j 0)))
  · have := F.l1 i x; have := F.l1 j y
    --> this✝ : eT i 0 + eT i 1 + eT i 2 + eT i 3 + eT i 4 + eT i 5 ≤ 6
    --> this : eT j 0 + eT j 1 + eT j 2 + eT j 3 + eT j 4 + eT j 5 ≤ 6
    interval_cases w <;> norm_num only [vw, if_true, if_false] <;> refine o2_hi (by omega) (by omega) fun q s => ?_ <;> simp only [bT, mT, wm, ga1, real_inner_comm q s] <;> ring
  --> q s : V
  --> ⊢ ∑ r ∈ range rT, vw 1 (tT r) k q s * vw (1 + w) (tT r) k q s = ∑ i ∈ range nT, ∑ i_1 ∈ range nT, ZT i i_1 * (bT i k s q * vw (1 + w) (bT i_1) k q s)
  · interval_cases w <;> exact gTT ..
omit F
lemma oS_eq (w k) : ∑ r ∈ range rT, tL w r k * tL w r k = pc (n2 k) (oS w) * ga 1 k := by
  unfold oS; simp only [gLL, pc_sum, sum_mul]; refine scr fun i _ => scr fun j _ => ?_; rw [pc_ite _ _ (by omega), ga1]; /-> i : ℕ;  x✝¹ : i < 7;  j : ℕ;  x✝ : j < 7  ⊢ ZS w i j * (n2 k ^ i * gh k * (n2 k ^ j * gh k)) = ZS w i j * n2 k ^ (i + j) * (gh k * gh k) -/ ring
def Yf (r : ℕ) (k : V) := ∑ j ∈ range nX, xc r j * ga (xs j) k
def Xf (r : ℕ) (x : V) := ∑ j ∈ range nX, xc r j * (√(π/xs j)^3 * ga (xr j) x)
def kr (r : ℕ) (x : V) := ∑ i ∈ range nX, ∑ j ∈ range nX, xc r i * xc r j * (√(π/xs i)^3 * √(π/xs j)^3 * √(π/(xr i + xr j))^3) * ga (ke i j) x
lemma BI.sumr {n} {f : ℕ → V → ℝ} (h : ∀ i < n, BI (f i)) : BI fun x => ∑ i ∈ range n, f i x := by simp only [sum_range]; /-> ⊢ BI fun x => ∑ i, f (↑i) x -/ exact .sum _ fun i => h i i.2
lemma cf_0 : cf 0 = cf0 := by ext; rw [cf]; /-> x✝² x✝¹ x✝ : ℕ  ⊢ (if 0 = 0 then cf0 x✝² x✝¹ x✝ else (if x✝ + 1 < nD x✝² then ↑(x✝ + 1) * cf (0 - 1) x✝² x✝¹ (x✝ + 1) else 0) - ex x✝² x✝¹ * cf (0 - 1) x✝² x✝¹ x✝) = cf0 x✝² x✝¹ x✝ -/ rfl
lemma sum_dm (n m) (f : ℕ → ℕ → ℝ) : ∑ j ∈ range (n*m), f (j/m) (j%m) = ∑ i ∈ range n, ∑ j ∈ range m, f i j := by
  simp only [sum_range, ← Fintype.sum_prod_type']; exact Fintype.sum_equiv finProdFinEquiv.symm _ _ fun _ => rfl
lemma ep1 (x) : ep 0 1 (n2 x) = ∑ i ∈ range nX, ∑ j ∈ range nX, kc i j * ga (ke i j) x := by rw [← sum_dm]; /-> ⊢ ep 0 1 (n2 x) = ∑ j ∈ range (nX * nX), kc (j / nX) (j % nX) * ga (ke (j / nX) (j % nX)) x -/ simp [ep, cf_0, cf0, nJ, nD, ex, ga, n2]
lemma kr_eq (x) : ∑ r ∈ range rG, kr r x = ep 0 1 (n2 x) := by simp only [ep1, kr, kc, sum_mul]; rw [sum_comm]; sc i; /-> i : ℕ;  x✝ : i ∈ range nX  ⊢ ∑ x_1 ∈ range rG, ∑ j ∈ range nX, xc x_1 i * xc x_1 j * (√(π / xs i) ^ 3 * √(π / xs j) ^ 3 * √(π / (xr i + xr j)) ^ 3) * ga (ke i j) x = ∑ x_1 ∈ range nX, ∑ i_1 ∈ range rG, xc i_1 i * xc i_1 x_1 * (√(π / xs i) ^ 3 * √(π / xs x_1) ^ 3 * √(π / (xr i + xr x_1)) ^ 3) * ga (ke i x_1) x -/ rw [sum_comm]
lemma ep0 (k) : ep 0 0 (n2 k) = 4 * ∑ j ∈ range nX, pc (n2 k) (oX j) * ga (ex 0 j) k + pc (n2 k) o0 * ga 1 k := by
  rw [ep, nJ, if_pos rfl, sum_range_succ, mul_sum, cf_0]; congr 1
  --> ⊢ ∑ x ∈ range nX, (∑ d ∈ range (nD 0), cf0 0 x d * n2 k ^ d) * rexp (-ex 0 x * n2 k) = ∑ i ∈ range nX, 4 * (pc (n2 k) (oX i) * ga (ex 0 i) k)
  · exact scr fun j l => by rw [← mul_assoc, ← pc_mul]; /-> j : ℕ;  l : j < nX  ⊢ (∑ d ∈ range (nD 0), cf0 0 j d * n2 k ^ d) * rexp (-ex 0 j * n2 k) = (pc (n2 k) fun d => 4 * oX j d) * ga (ex 0 j) k -/ simp [pc, cf0, l, nD, ga, n2]
  --> ⊢ (∑ d ∈ range (nD 0), cf0 0 nX d * n2 k ^ d) * rexp (-ex 0 nX * n2 k) = pc (n2 k) o0 * ga 1 k
  · simp [pc, cf0, nD, ga, n2, ex]
include F
lemma xs_pos {j} (h : j < nX) : 0 < xs j := F.l0.2.2.2 j h
lemma xr_pos {j} (h : j < nX) : 0 < xr j := by have := xs_pos F h; unfold xr; /-> this : 0 < xs j  ⊢ 0 < 1 / (4 * xs j) -/ positivity
lemma ke_pos {i j} (h : i < nX) (k : j < nX) : 0 < ke i j := by have := xr_pos F h; have := xr_pos F k; unfold ke; /-> this✝ : 0 < xr i;  this : 0 < xr j  ⊢ 0 < xr i * xr j / (xr i + xr j) -/ positivity
lemma biY (r) : BI (Yf r) := .sumr fun _ h => (ga_bi (xs_pos F h)).cmul _
lemma biX (r) : BI (Xf r) := .sumr fun _ h => ((ga_bi (xr_pos F h)).cmul _).cmul _
lemma ftY (r x z) : ft (fun k => Yf r k) (z-x) = Xf r (x-z) :=
  ((HI.sum' (range nX) fun j h => (g3 (xs_pos F (mem_range.1 h)) (z-x) 0).cmul (xc r j)).eq (by simp [Yf, mul_sum, mul_left_comm]) (by simp [Xf, he, m1, xr, ga, norm_sub_rev])).2
lemma sqX {e} (r) : SQ (e := e) (sqx (Xf r)) (kr r) := .of (biX F r) (BI.sumr fun _ h => .sumr fun _ k => (ga_bi (ke_pos F h k)).cmul _).1 fun x y => by
  --> ⊢ ∫ (z : V), Xf r (x - z) * Xf r (y - z) = kr r (x - y)
  simp only [Xf, sum_mul_sum]
  --> ⊢ ∫ (z : V), ∑ i ∈ range nX, ∑ j ∈ range nX, xc r i * (√(π / xs i) ^ 3 * ga (xr i) (x - z)) * (xc r j * (√(π / xs j) ^ 3 * ga (xr j) (y - z))) = kr r (x - y)
  exact (HI.sum' _ fun i h => .sum' _ fun j k => ((ga_conv (add_pos (xr_pos F (mem_range.1 h)) (xr_pos F (mem_range.1 k))) x y).cmul
    (xc r i * xc r j * √(π/xs i)^3 * √(π/xs j)^3)).eq (fun _ => by ring) (by unfold ke; ring)).2
lemma oX_eq (k) : ∑ r ∈ range rG, ∫ s, Yf r (k-s) * tG 2 nM r s k = ∑ j ∈ range nX, pc (n2 k) (oX j) * ga (ex 0 j) k := by
  rw [bisum (fun r => (biY F r).tl k) (biG 2 nM · k)]; unfold oX; simp only [Yf, tG, gram, pc_sum, pc_mul, sum_mul (range nM)]
  --> ⊢ ∫ (s : V), ∑ i ∈ range nX, ∑ j ∈ range nM, (∑ r ∈ range rG, xc r i * gc 2 r j) * (ga (xs i) (k - s) * bM j s k) = ∑ x ∈ range nX, ∑ i ∈ range nM, (∑ r ∈ range rG, xc r x * gc 2 r i) * pc (n2 k) (oY (eM i 0) (eM i 1) (eM i 2) (√(1 / (xs x + 1 / 2))) (xs x / (xs x + 1 / 2))) * ga (ex 0 x) k
  refine (HI.sum' _ fun j x => .sum' _ fun m y => ?_).2
  --> j : ℕ;  x : j ∈ range nX;  m : ℕ;  y : m ∈ range nM
  --> ⊢ HI (fun s => (∑ r ∈ range rG, xc r j * gc 2 r m) * (ga (xs j) (k - s) * bM m s k)) ((∑ r ∈ range rG, xc r j * gc 2 r m) * pc (n2 k) (oY (eM m 0) (eM m 1) (eM m 2) (√(1 / (xs j + 1 / 2))) (xs j / (xs j + 1 / 2))) * ga (ex 0 j) k)
  rw [mem_range] at x y; have := xs_pos F x
  --> x : j < nX;  y : m < nM;  this : 0 < xs j
  --> ⊢ HI ((fun j_1 s => (∑ r ∈ range rG, xc r j * gc 2 r j_1) * (ga (xs j) (k - s) * bM j_1 s k)) m) ((fun i => (∑ r ∈ range rG, xc r j * gc 2 r i) * pc (n2 k) (oY (eM i 0) (eM i 1) (eM i 2) (√(1 / (xs j + 1 / 2))) (xs j / (xs j + 1 / 2))) * ga (ex 0 j) k) m)
  refine (((oY_hi _ _ _ k (F.l2 m y) (by positivity) _).cmul _).mulc _).eq (fun s => ?_) rfl
  --> s : V
  --> ⊢ (∑ r ∈ range rG, xc r j * gc 2 r m) * (n2 s ^ eM m 0 * n2 k ^ eM m 1 * ⟪s, k⟫ ^ eM m 2 * ga (xs j + 1 / 2) (s - (xs j / (xs j + 1 / 2)) • k)) * ga (ex 0 j) k = … m s
  rw [ex, if_pos rfl, if_pos x, ← ga_mul _ _ k]; unfold bM mon gh
  --> ⊢ … * (ga (xs j * (1 / 2) / (xs j + 1 / 2)) k * ga (1 / 2) k) = (fun j_1 s => … * (ga (xs j) (k - s) * (n2 s ^ eM j_1 0 * n2 k ^ eM j_1 1 * ⟪s, k⟫ ^ eM j_1 2 * (ga (1 / 2) s * ga (1 / 2) k)))) m s
  linear_combination -((∑ r ∈ range rG, xc r j * gc 2 r m) * n2 s^eM m 0 * n2 k^eM m 1 * ⟪s,k⟫^eM m 2 * ga (1/2) k) * ga_sq (s := xs j) (t := 1/2) (by positivity) k s
lemma oC_eq (k) : ∑ r ∈ range rG, 2 * g0 r * tG 0 nM r k k = 2 * pc (n2 k) oC * ga 1 k := by
  unfold oC; simp only [tG, pc_sum, mul_sum, sum_mul]; rw [sum_comm]; refine scr fun j l => ?_
  --> j : ℕ;  l : j < nM
  --> ⊢ ∑ x ∈ range rG, 2 * g0 x * (gc 0 x j * bM j k k) = (2 * pc (n2 k) fun d => if eM j 0 + eM j 1 + eM j 2 = d then ∑ r ∈ range rG, g0 r * gc 0 r j else 0) * ga 1 k
  rw [pc_ite _ _ ((F.l2 j l).trans_lt (by simp))]; simp only [mul_sum, sum_mul, bM, mon, ga1, n2_eq]; sc r; /-> r : ℕ;  x✝ : r ∈ range rG  ⊢ 2 * g0 r * (gc 0 r j * (⟪k, k⟫ ^ eM j 0 * ⟪k, k⟫ ^ eM j 1 * ⟪k, k⟫ ^ eM j 2 * (gh k * gh k))) = 2 * (g0 r * gc 0 r j * ⟪k, k⟫ ^ (eM j 0 + eM j 1 + eM j 2)) * (gh k * gh k) -/ ring
lemma total {e} (p : 0 < e) : ∃ Q : St e → V → ℝ, SQ Q (fun x => ep 0 1 (n2 x)) ∧ Valid (fun S z => Q S z + cst) (fun k => ep 0 0 (n2 k)) fun x y u v => gm Wp x y u v * g4 x y u v := by
  refine ⟨∑ r ∈ range rG, sqx (Xf r), by convert SQ.sum (range rG) (sqX (e := e) F); simp [kr_eq], ?_⟩
  --> ⊢ Valid (fun S z => (∑ r ∈ range rG, sqx (Xf r)) S z + cst) (fun k => ep 0 0 (n2 k)) …
  refine ((Valid.sum p (range rT) fun r _ => validT p (tenT r) (tenL 0 r) (tenL 1 r)).add (.sum p (range rG) fun r l =>
    (validG p (tenG 0 nM r) (g0 r)).add <| (validH p (tenG 1 nM r)).add <| (validX' p (tenG 2 nM r) (fun x y => ?_) (biX F r) (biY F r) (ftY F r)).add <|
    .sum p univ fun i _ => validG p (tenV r i) 0)).eq (fun S z => ?_) (fun k => ?_) fun x y u v => ?_
  --> r : ℕ;  l : r ∈ range rG;  x y : V  ⊢ tG 2 nM r y x = -tG 2 nM r x y
  · rw [tG, tG, ← sum_neg_distrib]
    --> ⊢ ∑ j ∈ range nM, gc 2 r j * bM j y x = ∑ x_1 ∈ range nM, -(gc 2 r x_1 * bM x_1 x y)
    refine sum_nbij' sw sw ?_ ?_ ?_ ?_ ?_ <;> intro j h <;> obtain ⟨a, b, c, d, e, f⟩ := F.l6 j (mem_range.1 h) <;>
      simp only [mem_range, a, b, bM, mon, c, d, e, f r (mem_range.1 l), real_inner_comm x]
    --> p : 0 < e✝;  j : ℕ;  h : j ∈ range nM;  a : sw j < nM;  b : sw (sw j) = j;  c : eM (sw j) 0 = eM j 1
    --> d : eM (sw j) 1 = eM j 0;  e : eM (sw j) 2 = eM j 2;  f : ∀ r < rG, gc 2 r (sw j) = -gc 2 r j
    --> ⊢ gc 2 r j * (n2 y ^ eM j 0 * n2 x ^ eM j 1 * ⟪x, y⟫ ^ eM j 2 * (gh y * gh x)) = -(-gc 2 r j * (n2 x ^ eM j 1 * n2 y ^ eM j 0 * ⟪x, y⟫ ^ eM j 2 * (gh x * gh y)))
    ring
  --> S : St e;  z : V
  --> ⊢ ((∑ i ∈ range rT, fun x x_1 => 2 * (tp * ∫ (s : V), tL 1 i s * tL 1 i s)) + ∑ i ∈ range rG, ((fun x x_1 => g0 i ^ 2) + (0 + (sqx (Xf i) + ∑ i, fun x x_1 => 0 ^ 2)))) S z = …
  · pis; simp only [sum_add_distrib, ← mul_sum, bisum (biL 1) (biL 1), gLL, cst, show TP = tp from rfl]
    --> ⊢ 2 * (tp * ∫ (s : V), ∑ i ∈ range 7, ∑ j ∈ range 7, ZS 1 i j * (n2 s ^ i * gh s * (n2 s ^ j * gh s))) + (∑ x ∈ range rG, g0 x ^ 2 + (∑ x ∈ range rG, sqx (Xf x) S z + ∑ x ∈ range rG, ∑ c, 0 ^ 2)) = ∑ x ∈ range rG, sqx (Xf x) S z + (∑ x ∈ range rG, g0 x ^ 2 + 2 * tp * ∑ i ∈ range 7, ∑ j ∈ range 7, ZS 1 i j * mom (i + j) 0)
    rw [← (HI.sum _ fun i => .sum _ fun j => ((mom_hi (i+j) 0 0).eq (g := fun u => n2 u^i * gh u * (n2 u^j * gh u)) (d := mom (i+j) 0) (fun _ => by rw [ga1]; ring) (by simp)).cmul (ZS 1 i j)).2]
    --> ⊢ … = ∑ x ∈ range rG, sqx (Xf x) S z + (∑ x ∈ range rG, g0 x ^ 2 + 2 * tp * ∫ (x : V), ∑ i ∈ range 7, ∑ i_1 ∈ range 7, ZS 1 i i_1 * (n2 x ^ i * gh x * (n2 x ^ i_1 * gh x)))
    simp; /-> ⊢ … + (∑ x ∈ range rG, g0 x ^ 2 + ∑ x ∈ range rG, sqx (Xf x) S z) = … -/ ring
  --> k : V  ⊢ (long)
  · pis; simp only [sum_add_distrib, oC_eq F]; simp only [sum_add_distrib, sum_sub_distrib, ← mul_sum, oG_eq F, oV_eq F, oS_eq, oX_eq F, ep0]
    erw [oT_eq F 0 (by simp) k, oT_eq F 1 (by simp) k, oL_eq F 0 (by simp) k, oL_eq F 1 (by simp) k]
    unfold o0; simp only [pc_add, pc_sub, pc_mul, show TP = tp from rfl]; ring
  --> x y u v : V  ⊢ (long)
  have V (r) : ∑ i, tV r i u x * tV r i y v = ⟪y,u⟫ * (tG 3 nV r u x * tG 3 nV r y v) + ⟪u,v⟫ * (tG 3 nV r u x * tG 4 nV r y v) + ⟪x,y⟫ * (tG 4 nV r u x * tG 3 nV r y v) + ⟪x,v⟫ * (tG 4 nV r u x * tG 4 nV r y v) := by
    simp only [tV, inn, Fin.sum_univ_three]; ring
  have := wT_eq F x y u v
  --> this : ∑ r ∈ range rT, WTr r x y u v = gm WT x y u v * g4 x y u v  ⊢ (long)
  unfold WTr at this; pis; rw [this]; simp only [V, sum_add_distrib, sum_sub_distrib, ← mul_sum, wGG, gm, Wp, WV, g4]; /-> this : ∑ r ∈ range rT, (tp * (((((∫ (s : J.V), tT r s x y * tT r s u v) - ∫ (s : J.V), tT r u s y * tT r x s v) - ∫ (s : J.V), tT r v s y * tT r x u s) - ∫ (s : J.V), tT r v y s * tT r x s u) + 2 * ∫ (s : J.V), tT r v y s * tT r x u s) + 2 * tT r x u v * (tL 0 r y - tL 1 r y)) = gm WT x y u v * g4 x y u v  ⊢ (long) -/ ring
end J
end
end

/-! # The two-body operator inequality -/
section
open MeasureTheory Finset Filter Topology
open scoped Real ComplexConjugate RealInnerProductSpace
open Complex (I)
set_option maxHeartbeats 1000000  set_option autoImplicit false
noncomputable section
namespace J
open Numerics
def U1 (c : ℂ) (x : V) : ℂ := co 0 x + c * co 1 x
def mo3 (i a b : ℕ) (x : V) : ℂ := (co 2 x : ℂ)^i * U1 I x^a * U1 (-I) x^b
@[fun_prop] lemma tg_mo (i a b) : TG (mo3 i a b) := by unfold mo3 U1; /-> ⊢ TG fun x => ↑(co 2 x) ^ i * (↑(co 0 x) + I * ↑(co 1 x)) ^ a * (↑(co 0 x) + -I * ↑(co 1 x)) ^ b -/ fun_prop
lemma cj_mo (i a b x) : conj (mo3 i a b x) = mo3 i b a x := by simp [mo3, U1]; /-> ⊢ ↑(co 2 x) ^ i * (↑(co 0 x) + -(I * ↑(co 1 x))) ^ a * (↑(co 0 x) + I * ↑(co 1 x)) ^ b = ↑(co 2 x) ^ i * (↑(co 0 x) + I * ↑(co 1 x)) ^ b * (↑(co 0 x) + -(I * ↑(co 1 x))) ^ a -/ ring
def Mo (i a b : ℕ) : ℂ := ∫ x, mo3 i a b x * ga 1 x
lemma Mo_hi (i a b) : HI (fun x => mo3 i a b x * ga 1 x) (Mo i a b) := hI (tgc _ one_pos).2
lemma Mo_st (j i a b) : HI (fun x => co j x * mo3 i a b x * ga 1 x)
    ((i * co 2 (eu j) * Mo (i-1) a b + a * U1 I (eu j) * Mo i (a-1) b + b * U1 (-I) (eu j) * Mo i a (b-1))/2) := by
  have k := (((Mo_hi (i-1) a b).cmul (i * co 2 (eu j))).add ((Mo_hi i (a-1) b).cmul (a * U1 I (eu j)))).add ((Mo_hi i a (b-1)).cmul (b * U1 (-I) (eu j)))
  --> k : HI (fun x => ↑i * ↑(co 2 (eu j)) * (mo3 (i - 1) a b x * ↑(ga 1 x)) + ↑a * U1 I (eu j) * (mo3 i (a - 1) b x * ↑(ga 1 x)) + ↑b * U1 (-I) (eu j) * (mo3 i a (b - 1) x * ↑(ga 1 x))) (↑i * ↑(co 2 (eu j)) * Mo (i - 1) a b + ↑a * U1 I (eu j) * Mo i (a - 1) b + ↑b * U1 (-I) (eu j) * Mo i a (b - 1))
  simp only [← mul_assoc, ← add_mul] at k
  --> k : HI (fun x => (↑i * ↑(co 2 (eu j)) * mo3 (i - 1) a b x + ↑a * U1 I (eu j) * mo3 i (a - 1) b x + ↑b * U1 (-I) (eu j) * mo3 i a (b - 1) x) * ↑(ga 1 x)) …
  have := stein (𝕜 := ℂ) _ _ (eu j) (fun s => ?_) (Mo_hi i a b).1 k.1 (tgc (fun s => ⟪eu j,s⟫ * mo3 i a b s) one_pos).2
  --> this : 2 * ∫ (x : V), ↑⟪eu j, x⟫ * mo3 i a b x * ↑(ga 1 x) = ∫ (x : V), (↑i * ↑(co 2 (eu j)) * mo3 (i - 1) a b x + ↑a * U1 I (eu j) * mo3 i (a - 1) b x + ↑b * U1 (-I) (eu j) * mo3 i a (b - 1) x) * ↑(ga 1 x)
  · refine ⟨(tgc _ one_pos).2, ?_⟩; rw [← this.trans k.2]; /-> ⊢ ∫ (x : V), ↑(co j x) * mo3 i a b x * ↑(ga 1 x) = (2 * ∫ (x : V), ↑⟪eu j, x⟫ * mo3 i a b x * ↑(ga 1 x)) / 2 -/ simp [EuclideanSpace.inner_single_left, co]
  --> s : V
  --> ⊢ HasDerivAt (fun t => mo3 i a b (s + t • eu j)) (↑i * ↑(co 2 (eu j)) * mo3 (i - 1) a b s + ↑a * U1 I (eu j) * mo3 i (a - 1) b s + ↑b * U1 (-I) (eu j) * mo3 i a (b - 1) s) 0
  generalize eu j = v
  --> v : V
  --> ⊢ HasDerivAt (fun t => mo3 i a b (s + t • v)) (↑i * ↑(co 2 v) * mo3 (i - 1) a b s + ↑a * U1 I v * mo3 i (a - 1) b s + ↑b * U1 (-I) v * mo3 i a (b - 1) s) 0
  have D (x y : ℂ) (a : ℕ) := (((hasDerivAt_id' (0:ℝ)).ofReal_comp.mul_const y).const_add x).fun_pow a
  --> D : ∀ (x y : ℂ) (a : ℕ), HasDerivAt (fun i => (x + ↑i * y) ^ a) (↑a * (x + ↑0 * y) ^ (a - 1) * (↑1 * y)) 0
  exact ((((D (co 2 s) (co 2 v) i).fun_mul (D (U1 I s) (U1 I v) a)).fun_mul (D (U1 (-I) s) (U1 (-I) v) b)).congr_deriv (by simp [mo3]; ring)).congr_of_eventuallyEq
    (.of_forall fun t => by simp [mo3, U1, co]; /-> t : ℝ  ⊢ (↑(s.ofLp 2) + ↑t * ↑(v.ofLp 2)) ^ i * (↑(s.ofLp 0) + ↑t * ↑(v.ofLp 0) + I * (↑(s.ofLp 1) + ↑t * ↑(v.ofLp 1))) ^ a * (↑(s.ofLp 0) + ↑t * ↑(v.ofLp 0) + -(I * (↑(s.ofLp 1) + ↑t * ↑(v.ofLp 1)))) ^ b = (↑(s.ofLp 2) + ↑t * ↑(v.ofLp 2)) ^ i * (↑(s.ofLp 0) + I * ↑(s.ofLp 1) + ↑t * (↑(v.ofLp 0) + I * ↑(v.ofLp 1))) ^ a * (↑(s.ofLp 0) + -(I * ↑(s.ofLp 1)) + ↑t * (↑(v.ofLp 0) + -(I * ↑(v.ofLp 1)))) ^ b -/ ring)
lemma Mo_eq (i) : ∀ a b, Mo i a b = if a = b then (Z0 * m1 i * a.factorial : ℂ) else 0
  | 0, 0 => ((mom_hi 0 i (eu 2)).cx.eq (by simp [mo3, co, EuclideanSpace.inner_single_left]) (by simp [mom, M1_eq, Rad, ZZ_eq, n2])).2
  | 0, b+1 => (((Mo_st 0 i 0 b).sub ((Mo_st 1 i 0 b).cmul I)).eq (fun x => by simp only [mo3, U1]; ring) (by simp [U1, co]; grind [Complex.I_sq])).2
  | a+1, b => (((Mo_st 0 i a b).add ((Mo_st 1 i a b).cmul I)).eq (d := b * Mo i a (b-1)) (fun x => by simp only [mo3, U1]; ring) (by simp [U1, co]; linear_combination (a * Mo i (a-1) b/2 - b * Mo i a (b-1)/2) * Complex.I_sq)).2.trans (by
    --> ⊢ ↑b * Mo i a (b - 1) = if a + 1 = b then ↑Z0 * ↑(m1 i) * ↑(a + 1).factorial else 0
    rw [Mo_eq i a]; cases b <;> simp; split_ifs <;> simp [Nat.factorial_succ, *]; /-> h✝ : a = n✝  ⊢ (↑n✝ + 1) * (↑Z0 * ↑(m1 i) * ↑n✝.factorial) = ↑Z0 * ↑(m1 i) * ((↑n✝ + 1) * ↑n✝.factorial) -/ ring)
def md (m : ℕ) := m-12 + (12-m)
def ms (m i j : ℕ) := mo3 i (j+(m-12)) (j+(12-m))
def Hq (m q : ℕ) (x : V) : ℂ := ∑ a ∈ range (qi q+1), ∑ b ∈ range (qj q+1), Z0 * HC (md m) q a b * ((-I/2)^(a+2*b+md m) * ms m a b x)
lemma ft_mo (i a b k) : ft (fun x => mo3 i a b x * ga 1 x) k = ga (1/4) k * ∑ t ∈ range (i+1), ∑ s ∈ range (min a b+1),
    Z0 * i.choose t * m1 (i-t) * (a.choose s * b.choose s * s.factorial) * ((-I/2)^(t+(a-s)+(b-s)) * mo3 t (a-s) (b-s) k) := by
  obtain ⟨c, h, l⟩ := gshift (.X 2^i * (.X 0 + .C I * .X 1)^a * (.X 0 + .C (-I) * .X 1)^b) k
  --> c : ℂ
  --> h : HI (fun x => (MvPolynomial.eval fun i => ↑(x.ofLp i) + -I / 2 * ↑(k.ofLp i)) (MvPolynomial.X 2 ^ i * (MvPolynomial.X 0 + MvPolynomial.C I * MvPolynomial.X 1) ^ a * (MvPolynomial.X 0 + MvPolynomial.C (-I) * MvPolynomial.X 1) ^ b) * ↑(ga 1 x)) c
  --> l : HI (fun x => cis (-⟪k, x⟫) * ((MvPolynomial.eval fun i => ↑(x.ofLp i)) (MvPolynomial.X 2 ^ i * (MvPolynomial.X 0 + MvPolynomial.C I * MvPolynomial.X 1) ^ a * (MvPolynomial.X 0 + MvPolynomial.C (-I) * MvPolynomial.X 1) ^ b) * ↑(ga 1 x))) (↑(ga (1 / 4) k) * c)
  refine (l.eq (by simp [mo3, U1, co]) (congrArg _ (h.2.symm.trans ?_))).2
  --> ⊢ ∫ (x : V), (MvPolynomial.eval fun i => ↑(x.ofLp i) + -I / 2 * ↑(k.ofLp i)) (MvPolynomial.X 2 ^ i * (MvPolynomial.X 0 + MvPolynomial.C I * MvPolynomial.X 1) ^ a * (MvPolynomial.X 0 + MvPolynomial.C (-I) * MvPolynomial.X 1) ^ b) * ↑(ga 1 x) = …
  generalize -I/2 = c
  --> h : HI (fun x => (MvPolynomial.eval fun i => ↑(x.ofLp i) + -I / 2 * ↑(k.ofLp i)) (MvPolynomial.X 2 ^ i * (MvPolynomial.X 0 + MvPolynomial.C I * MvPolynomial.X 1) ^ a * (MvPolynomial.X 0 + MvPolynomial.C (-I) * MvPolynomial.X 1) ^ b) * ↑(ga 1 x)) c✝
  --> l : HI … (↑(ga (1 / 4) k) * c✝)
  --> ⊢ ∫ (x : V), (MvPolynomial.eval fun i => ↑(x.ofLp i) + c * ↑(k.ofLp i)) … * ↑(ga 1 x) = ∑ t ∈ range (i + 1), ∑ s ∈ range (min a b + 1), … * (c ^ (t + (a - s) + (b - s)) * mo3 t (a - s) (b - s) k)
  refine ((HI.sum (range (i+1)) fun t => .sum (range (a+1)) fun s => .sum (range (b+1)) fun u => (Mo_hi (i-t) s u).cmul
    (i.choose t * a.choose s * b.choose u * c^(t+(a-s)+(b-u)) * mo3 t (a-s) (b-u) k)).eq (fun x => ?_) ?_).2
  --> x : V
  --> ⊢ ∑ i_1 ∈ range (i + 1), ∑ i_2 ∈ range (a + 1), ∑ i_3 ∈ range (b + 1), ↑(i.choose i_1) * ↑(a.choose i_2) * ↑(b.choose i_3) * c ^ (i_1 + (a - i_2) + (b - i_3)) * mo3 i_1 (a - i_2) (b - i_3) k * (mo3 (i - i_1) i_2 i_3 x * ↑(ga 1 x)) = …
  · trans (c * co 2 k + co 2 x)^i * ((U1 I x + c * U1 I k)^a * ((U1 (-I) x + c * U1 (-I) k)^b * ga 1 x))
    --> ⊢ … = (c * ↑(co 2 k) + ↑(co 2 x)) ^ i * ((U1 I x + c * U1 I k) ^ a * ((U1 (-I) x + c * U1 (-I) k) ^ b * ↑(ga 1 x)))
    · simp only [add_pow, sum_mul]; simp only [mul_sum, mo3]; sc t s u; ring
    --> ⊢ (c * ↑(co 2 k) + ↑(co 2 x)) ^ i * ((U1 I x + c * U1 I k) ^ a * ((U1 (-I) x + c * U1 (-I) k) ^ b * ↑(ga 1 x))) = …
    · simp [U1, co]; /-> ⊢ (c * ↑(k.ofLp 2) + ↑(x.ofLp 2)) ^ i * ((↑(x.ofLp 0) + I * ↑(x.ofLp 1) + c * (↑(k.ofLp 0) + I * ↑(k.ofLp 1))) ^ a * ((↑(x.ofLp 0) + -(I * ↑(x.ofLp 1)) + c * (↑(k.ofLp 0) + -(I * ↑(k.ofLp 1)))) ^ b * ↑(ga 1 x))) = (↑(x.ofLp 2) + c * ↑(k.ofLp 2)) ^ i * (↑(x.ofLp 0) + c * ↑(k.ofLp 0) + I * (↑(x.ofLp 1) + c * ↑(k.ofLp 1))) ^ a * (↑(x.ofLp 0) + c * ↑(k.ofLp 0) + -(I * (↑(x.ofLp 1) + c * ↑(k.ofLp 1)))) ^ b * ↑(ga 1 x) -/ ring
  --> ⊢ ∑ i_1 ∈ range (i + 1), ∑ i_2 ∈ range (a + 1), ∑ i_3 ∈ range (b + 1), ↑(i.choose i_1) * ↑(a.choose i_2) * ↑(b.choose i_3) * c ^ (i_1 + (a - i_2) + (b - i_3)) * mo3 i_1 (a - i_2) (b - i_3) k * Mo (i - i_1) i_2 i_3 = …
  · sc t; simp only [Mo_eq, mul_ite, mul_zero, sum_ite_eq, sum_ite_mem, range_inter_range, Nat.add_min_add_right]; sc s; /-> t : ℕ;  x✝¹ : t ∈ range (i + 1);  s : ℕ;  x✝ : s ∈ range (min a b + 1)  ⊢ ↑(i.choose t) * ↑(a.choose s) * ↑(b.choose s) * c ^ (t + (a - s) + (b - s)) * mo3 t (a - s) (b - s) k * (↑Z0 * ↑(m1 (i - t)) * ↑s.factorial) = … -/ ring
lemma ft_ms (m q k) : ft (fun x => ms m (qi q) (qj q) x * ga 1 x) k = ga (1/4) k * Hq m q k := by
  rw [ms, ft_mo, show min _ _ = qj q by omega]; congr 1; sc t; rw [← sum_range_reflect]; refine scr fun b l => ?_
  --> t : ℕ;  x✝ : t ∈ range (qi q + 1);  b : ℕ;  l : b < qj q + 1  ⊢ (long)
  obtain ⟨s, h⟩ := Nat.exists_eq_add_of_le (Nat.le_of_lt_succ l)
  --> s : ℕ;  h : qj q = b + s  ⊢ (long)
  simp only [HC, h, ch, M1_eq, ms, Nat.add_sub_cancel, Nat.add_sub_cancel_left, show ∀ n, b+s+n-s = b+n by omega]
  --> ⊢ ↑Z0 * ↑((qi q).choose t) * ↑(m1 (qi q - t)) * (↑((b + s + (m - 12)).choose s) * ↑((b + s + (12 - m)).choose s) * ↑s.factorial) * ((-I / 2) ^ (t + (b + (m - 12)) + (b + (12 - m))) * mo3 t (b + (m - 12)) (b + (12 - m)) k) = ↑Z0 * ↑(↑((qi q).choose t) * m1 (qi q - t) * (↑((b + s).choose b) * ↑(b + s + md m).factorial / ↑(b + md m).factorial)) * ((-I / 2) ^ (t + 2 * b + md m) * mo3 t (b + (m - 12)) (b + (12 - m)) k)
  rw [show t+(b+(m-12))+(b+(12-m)) = t+2*b+md m by unfold md; omega]; congr 1
  --> ⊢ ↑Z0 * ↑((qi q).choose t) * ↑(m1 (qi q - t)) * (↑((b + s + (m - 12)).choose s) * ↑((b + s + (12 - m)).choose s) * ↑s.factorial) = ↑Z0 * ↑(↑((qi q).choose t) * m1 (qi q - t) * (↑((b + s).choose b) * ↑(b + s + md m).factorial / ↑(b + md m).factorial))
  have this (n) : ((b+s+n).factorial : ℂ) = (b+s+n).choose s * (b+n).factorial * s.factorial := by rw [add_right_comm]; /-> ⊢ ↑(b + n + s).factorial = ↑((b + n + s).choose s) * ↑(b + n).factorial * ↑s.factorial -/ exact_mod_cast (Nat.add_choose_mul_factorial_mul_factorial ..).symm
  have z (n : ℕ) : (n.factorial : ℂ) ≠ 0 := by simp [Nat.factorial_ne_zero]
  push_cast; rw [this, Nat.choose_symm_add, md]
  --> ⊢ … = ↑Z0 * (↑((qi q).choose t) * ↑(m1 (qi q - t)) * (↑((b + s).choose s) * (↑((b + s + (m - 12 + (12 - m))).choose s) * ↑(b + (m - 12 + (12 - m))).factorial * ↑s.factorial) / ↑(b + (m - 12 + (12 - m))).factorial))
  obtain e|e : m-12 = 0 ∨ 12-m = 0 := by omega
  all_goals simp only [e, add_zero, zero_add]; field_simp [z]
structure Wt (U : ℝ → ℝ) : Prop where
  i : ∀ f : V → ℂ, TG f → Integrable fun x => f x * U ‖x‖
  m : ∀ d, ∫ r in Set.Ioi 0, r^(2*d+2) * U r = Ir d * gr (2*d+2) 1
  p : ∀ r, 0 < U r
  b : Bd fun x => ga (1/2) x / U ‖x‖
variable {U : ℝ → ℝ}
lemma Wt.mo (h : Wt U) (i a b) : HI (fun x => mo3 i a b x * U ‖x‖) (Ir (i/2+a) * Mo i a b) := ⟨h.i _ (tg_mo ..), by
  --> ⊢ ∫ (x : V), mo3 i a b x * ↑(U ‖x‖) = ↑(Ir (i / 2 + a)) * Mo i a b
  obtain ⟨C, c⟩ := polar (mo3 i a b) (i+a+b) fun r x => by
    --> r : ℝ;  x : V  ⊢ mo3 i a b (r • x) = ↑r ^ (i + a + b) * mo3 i a b x
    have this (c) : U1 c (r • x) = r * U1 c x := by simp [U1, co]; /-> ⊢ ↑r * ↑(x.ofLp 0) + c * (↑r * ↑(x.ofLp 1)) = ↑r * (↑(x.ofLp 0) + c * ↑(x.ofLp 1)) -/ ring
    simp [mo3, this, co]; /-> ⊢ (↑r * ↑(x.ofLp 2)) ^ i * (↑r * U1 I x) ^ a * (↑r * U1 (-I) x) ^ b = ↑r ^ (i + a + b) * (↑(x.ofLp 2) ^ i * U1 I x ^ a * U1 (-I) x ^ b) -/ ring
  --> C : ℂ
  --> c : ∀ (u : ℝ → ℝ), ∫ (x : V), mo3 i a b x * ↑(u ‖x‖) = C * ↑(∫ (r : ℝ) in Set.Ioi 0, r ^ (i + a + b + 2) * u r)
  have e : Mo i a b = C * gr _ 1 := c fun r => rexp (-1*r^2)
  --> e : Mo i a b = C * ↑(gr (i + a + b + 2) 1)
  refine (c U).trans ?_
  --> ⊢ C * ↑(∫ (r : ℝ) in Set.Ioi 0, r ^ (i + a + b + 2) * U r) = ↑(Ir (i / 2 + a)) * Mo i a b
  by_cases k : i+a+b = 2*(i/2+a)
  --> k : i + a + b = 2 * (i / 2 + a)
  · rw [e, k, h.m]; simp; /-> ⊢ C * (↑(Ir (i / 2 + a)) * ↑(gr (2 * (i / 2 + a) + 2) 1)) = ↑(Ir (i / 2 + a)) * (C * ↑(gr (2 * (i / 2 + a) + 2) 1)) -/ ring
  --> k : ¬i + a + b = 2 * (i / 2 + a)
  have z : Mo i a b = 0 := by rw [Mo_eq]; split_ifs; simp [m1_odd i (by omega)]; /-> h✝ : ¬a = b  ⊢ 0 = 0 -/ rfl
  have : gr (i+a+b+2) 1 ≠ 0 := by rw [gr_eq _ one_pos]; /-> ⊢ 1 ^ (-(↑(i + a + b + 2) + 1) / 2) * (1 / 2) * Real.Gamma ((↑(i + a + b + 2) + 1) / 2) ≠ 0 -/ positivity
  simp [z, this] at e; /-> e : C = 0 -/ simp [e, z]⟩
lemma Wt.ms (h : Wt U) (m n a b c d) : HI (fun x => conj ((-I/2)^(a+2*b+md m) * ms m a b x) * ((-I/2)^(c+2*d+md n) * ms n c d x) * U ‖x‖)
    (if m = n then HG (md m) a b c d else 0) := by
  refine ((h.mo (a+c) (b+d+(n-12+(12-m))) (b+d+(m-12+(12-n)))).cmul (conj (-I/2)^(a+2*b+md m) * (-I/2)^(c+2*d+md n))).eq (fun x => ?_) ?_
  --> x : V
  --> ⊢ (starRingEnd ℂ) (-I / 2) ^ (a + 2 * b + md m) * (-I / 2) ^ (c + 2 * d + md n) * (mo3 (a + c) (b + d + (n - 12 + (12 - m))) (b + d + (m - 12 + (12 - n))) x * ↑(U ‖x‖)) = …
  · simp only [map_mul, map_pow, J.ms, cj_mo]; unfold mo3; /-> ⊢ … * (↑(co 2 x) ^ (a + c) * U1 I x ^ (b + d + (n - 12 + (12 - m))) * U1 (-I) x ^ (b + d + (m - 12 + (12 - n))) * ↑(U ‖x‖)) = (starRingEnd ℂ) (-I / 2) ^ (a + 2 * b + md m) * (↑(co 2 x) ^ a * U1 I x ^ (b + (12 - m)) * U1 (-I) x ^ (b + (m - 12))) * ((-I / 2) ^ (c + 2 * d + md n) * (↑(co 2 x) ^ c * U1 I x ^ (d + (n - 12)) * U1 (-I) x ^ (d + (12 - n)))) * ↑(U ‖x‖) -/ ring
  --> ⊢ (starRingEnd ℂ) (-I / 2) ^ (a + 2 * b + md m) * (-I / 2) ^ (c + 2 * d + md n) * (↑(Ir ((a + c) / 2 + (b + d + (n - 12 + (12 - m))))) * Mo (a + c) (b + d + (n - 12 + (12 - m))) (b + d + (m - 12 + (12 - n)))) = if m = n then ↑(HG (md m) a b c d) else 0
  rw [Mo_eq]; split_ifs with x y y <;> try omega
  swap; /-> x : ¬b + d + (n - 12 + (12 - m)) = b + d + (m - 12 + (12 - n));  y : ¬m = n  ⊢ (starRingEnd ℂ) (-I / 2) ^ (a + 2 * b + md m) * (-I / 2) ^ (c + 2 * d + md n) * (↑(Ir ((a + c) / 2 + (b + d + (n - 12 + (12 - m))))) * 0) = 0 -/ simp
  --> x : b + d + (n - 12 + (12 - m)) = b + d + (m - 12 + (12 - n));  y : m = n
  --> ⊢ … * (… * (↑Z0 * ↑(m1 (a + c)) * ↑(b + d + (n - 12 + (12 - m))).factorial)) = ↑(HG (md m) a b c d)
  subst y; rw [← md, HG, M1_eq, ZZ_eq]
  --> x : b + d + (m - 12 + (12 - m)) = b + d + (m - 12 + (12 - m))
  --> ⊢ … * (-I / 2) ^ (c + 2 * d + md m) * (↑(Ir ((a + c) / 2 + (b + d + md m))) * (↑Z0 * ↑(m1 (a + c)) * ↑(b + d + md m).factorial)) = ↑((-1) ^ (a + md m) * (-1 / 4) ^ ((a + c) / 2 + (b + d + md m)) * (Ir ((a + c) / 2 + (b + d + md m)) * (Z0 * m1 (a + c) * ↑(b + d + md m).factorial)))
  by_cases o : (a+c) % 2 = 1; /-> o : (a + c) % 2 = 1 -/ simp [m1_odd _ o]
  --> o : ¬(a + c) % 2 = 1
  rw [show conj (-I/2) = -1 * (-I/2) by simp [map_ofNat]; ring, mul_pow, mul_assoc ((-1:ℂ)^_), ← pow_add, show a+2*b+md m+(c+2*d+md m) = 2*((a+c)/2+(b+d+md m)) by omega, pow_mul,
    show (-I/2)^2 = -1/4 by norm_num [div_pow]]; /-> ⊢ (-1) ^ (a + 2 * b + md m) * … * (↑(Ir ((a + c) / 2 + (b + d + md m))) * (↑Z0 * ↑(m1 (a + c)) * ↑(b + d + md m).factorial)) = ↑((-1) ^ (a + md m) * (-1 / 4) ^ ((a + c) / 2 + (b + d + md m)) * …) -/ simp [pow_add]
lemma HI.bil {ι κ : Type} (s : Finset ι) (t : Finset κ) {f : ι → V → ℂ} {g : κ → V → ℂ} {u : V → ℂ} {c : ι → κ → ℂ} (h : ∀ i j, HI (fun x => conj (f i x) * g j x * u x) (c i j)) :
    HI (fun x => conj (∑ i ∈ s, f i x) * (∑ j ∈ t, g j x) * u x) (∑ i ∈ s, ∑ j ∈ t, c i j) := by
  simp only [map_sum, sum_mul_sum]; simp only [sum_mul]; /-> ⊢ HI (fun x => ∑ x_1 ∈ s, ∑ i ∈ t, (starRingEnd ℂ) (f x_1 x) * g i x * u x) (∑ i ∈ s, ∑ j ∈ t, c i j) -/ exact .sum _ fun i => .sum _ (h i)
lemma HI.bim {f g u : V → ℂ} {c} (h : HI (fun x => conj (f x) * g x * u x) c) (a b) : HI (fun x => conj (a * f x) * (b * g x) * u x) (conj a * b * c) :=
  (h.cmul _).eq (fun _ => by simp; ring) rfl
lemma Wt.hq (h : Wt U) (m n p q) : HI (fun x => conj (Hq m p x) * Hq n q x * U ‖x‖) (if m = n then H2 (md m) p q else 0) := by
  refine (HI.bil _ _ fun a c => .bil _ _ fun b d => (h.ms m n a b c d).bim _ _).eq (fun _ => rfl) ?_
  --> ⊢ (∑ i ∈ range (qi p + 1), ∑ j ∈ range (qi q + 1), ∑ i_1 ∈ range (qj p + 1), ∑ j_1 ∈ range (qj q + 1), (starRingEnd ℂ) (↑Z0 * ↑(HC (md m) p i i_1)) * (↑Z0 * ↑(HC (md n) q j j_1)) * if m = n then ↑(HG (md m) i i_1 j j_1) else 0) = if m = n then ↑(H2 (md m) p q) else 0
  split_ifs with e; swap; /-> e : ¬m = n  ⊢ ∑ x ∈ range (qi p + 1), ∑ x_1 ∈ range (qi q + 1), ∑ x_2 ∈ range (qj p + 1), ∑ x_3 ∈ range (qj q + 1), (starRingEnd ℂ) (↑Z0 * ↑(HC (md m) p x x_2)) * (↑Z0 * ↑(HC (md n) q x_1 x_3)) * 0 = 0 -/ simp
  --> e : m = n
  --> ⊢ ∑ x ∈ range (qi p + 1), ∑ x_1 ∈ range (qi q + 1), ∑ x_2 ∈ range (qj p + 1), ∑ x_3 ∈ range (qj q + 1), (starRingEnd ℂ) (↑Z0 * ↑(HC (md m) p x x_2)) * (↑Z0 * ↑(HC (md n) q x_1 x_3)) * ↑(HG (md m) x x_2 x_1 x_3) = ↑(H2 (md m) p q)
  simp [e, H2, H1, mul_sum, ZZ_eq]; sc a; rw [sum_comm]; sc b c d; /-> a : ℕ;  x✝³ : a ∈ range (qi p + 1);  b : ℕ;  x✝² : b ∈ range (qj p + 1);  c : ℕ;  x✝¹ : c ∈ range (qi q + 1);  d : ℕ;  x✝ : d ∈ range (qj q + 1)  ⊢ ↑Z0 * ↑(HC (md n) p a b) * (↑Z0 * ↑(HC (md n) q c d)) * ↑(HG (md n) a b c d) = ↑Z0 ^ 2 * (↑(HC (md n) p a b) * (↑(HC (md n) q c d) * ↑(HG (md n) a b c d))) -/ ring
def Hr (m r : ℕ) (x : V) : ℂ := ∑ q ∈ range (nQ (md m)), RR (md m) r q * Hq m q x
def hq (n : ℕ) (M : ℕ → ℕ → ℝ) (y : ℕ → ℂ) : ℝ := ∑ i ∈ range n, ∑ j ∈ range n, M i j * (conj (y i) * y j).re
lemma hq_nn {n M} (h : psd n M) (y) : 0 ≤ hq n M y :=
  (add_nonneg (h fun i => (y i).re) (h fun i => (y i).im)).trans_eq (by simp only [← sum_add_distrib]; sc i j; simp; ring)
lemma hq_le {n} {M N : ℕ → ℕ → ℝ} (h : psd n fun i j => M i j - N i j) (y) : hq n N y ≤ hq n M y := by
  simpa only [hq, sub_mul, sum_sub_distrib, sub_nonneg] using hq_nn h y
lemma hq_id (n y) : hq n (fun i j => if i = j then 1 else 0) y = ∑ i ∈ range n, ‖y i‖^2 :=
  scr fun i l => by simp only [ite_mul, zero_mul, sum_ite_eq, mem_range, l, cjmul, if_true, one_mul]; rfl
def ym (f : V → ℂ) (m q : ℕ) : ℂ := ∫ k, ms m (qi q) (qj q) k * ga 1 k * ft f k
lemma bessel (F : Facts) (h : Wt U) {f} (b : BI f) : ∑ m ∈ range 25, hq (nQ (md m)) (WB (md m)) (ym f m) ∈ Set.Icc 0 (∫ x, ga (1/2) x / U ‖x‖ * ‖f x‖^2) := by
  let y m r := ∑ q ∈ range (nQ (md m)), RR (md m) r q * ym f m q
  have e (m) : hq (nQ (md m)) (WB (md m)) (ym f m) = ∑ r ∈ range (nQ (md m)), ‖y m r‖^2 := by
    trans ∑ r ∈ range (nQ (md m)), (conj (y m r) * y m r).re; swap; simp only [cjmul]; /-> ⊢ ∑ x ∈ range (nQ (md m)), (↑(‖y m x‖ ^ 2)).re = ∑ r ∈ range (nQ (md m)), ‖y m r‖ ^ 2 -/ rfl
    --> ⊢ hq (nQ (md m)) (WB (md m)) (ym f m) = ∑ r ∈ range (nQ (md m)), ((starRingEnd ℂ) (y m r) * y m r).re
    simp only [y, map_sum, sum_mul_sum]; simp only [hq, WB, sum_mul, Complex.re_sum]; symm; rw [sum_comm]; sc p; rw [sum_comm]; sc q r; simp; /-> p : ℕ;  x✝² : p ∈ range (nQ (md m));  q : ℕ;  x✝¹ : q ∈ range (nQ (md m));  r : ℕ;  x✝ : r ∈ range (nQ (md m))  ⊢ RR (md m) r p * (ym f m p).re * (RR (md m) r q * (ym f m q).re) + RR (md m) r p * (ym f m p).im * (RR (md m) r q * (ym f m q).im) = RR (md m) r p * RR (md m) r q * ((ym f m p).re * (ym f m q).re + (ym f m p).im * (ym f m q).im) -/ ring
  have Y (m q) : HI (fun x => Hq m q x * (ga (1/4) x * f x)) (ym f m q) := by
    have := (tgc (ms m (qi q) (qj q)) one_pos (tg_mo ..)).2
    --> this : Integrable (fun x => ms m (qi q) (qj q) x * ↑(ga 1 x)) volume
    exact (hI ((ft_bd this).imul b.2)).eq (fun x => by rw [ft_ms]; ring) (ft_swap this b.2)
  have Y (m r) : HI (fun x => Hr m r x * (ga (1/4) x * f x)) (y m r) := (HI.sum _ fun q => (Y m q).cmul _).eq (by simp [Hr, sum_mul, mul_assoc]) rfl
  clear_value y
  have Y := (HI.sum (range 25) fun m => .sum (range (nQ (md m))) fun r => (Y m r).cmul (conj (y m r))).2
  --> Y : ∫ (x : V), ∑ i ∈ range 25, ∑ i_1 ∈ range (nQ (md i)), (starRingEnd ℂ) (y i i_1) * (Hr i i_1 x * (↑(ga (1 / 4) x) * f x)) = ∑ i ∈ range 25, ∑ i_1 ∈ range (nQ (md i)), (starRingEnd ℂ) (y i i_1) * y i i_1
  simp only [← mul_assoc (conj _), ← sum_mul, cjmul, ← Complex.ofReal_sum] at Y
  --> Y : ∫ (x : V), (∑ i ∈ range 25, ∑ i_1 ∈ range (nQ (md i)), (starRingEnd ℂ) (y i i_1) * Hr i i_1 x) * (↑(ga (1 / 4) x) * f x) = ↑(∑ i ∈ range 25, ∑ i_1 ∈ range (nQ (md i)), ‖y i i_1‖ ^ 2)
  have G := (HI.bil (range 25) (range 25) fun m n => .bil (range (nQ (md m))) (range (nQ (md n))) fun r s =>
    (HI.bil (range (nQ (md m))) (range (nQ (md n))) fun p q => (h.hq m n p q).bim (RR (md m) r p) (RR (md n) s q)).bim (conj (y m r)) (conj (y n s))).re
  simp only [← Hr.eq_1, cjmul, ← Complex.ofReal_mul, Complex.ofReal_re] at G
  have nn (x) : 0 ≤ ga (1/2) x / U ‖x‖ * ‖f x‖^2 := by have := h.p ‖x‖; unfold ga; /-> this : 0 < U ‖x‖  ⊢ 0 ≤ rexp (-(1 / 2) * ‖x‖ ^ 2) / U ‖x‖ * ‖f x‖ ^ 2 -/ positivity
  have C := cs_int (f := fun x => (∑ m ∈ range 25, ∑ r ∈ range (nQ (md m)), conj (y m r) * Hr m r x) * (ga (1/4) x * f x)) G (hI (h.b.imul b.sq.2))
    (fun _ => mul_nonneg (sq_nonneg _) (h.p _).le) nn fun x => by
      --> x : V
      --> ⊢ ‖(∑ m ∈ range 25, ∑ r ∈ range (nQ (md m)), (starRingEnd ℂ) (y m r) * Hr m r x) * (↑(ga (1 / 4) x) * f x)‖ ^ 2 ≤ ‖∑ x_1 ∈ range 25, ∑ x_2 ∈ range (nQ (md x_1)), (starRingEnd ℂ) (y x_1 x_2) * Hr x_1 x_2 x‖ ^ 2 * U ‖x‖ * (ga (1 / 2) x / U ‖x‖ * ‖f x‖ ^ 2)
      have := h.p ‖x‖; rw [show (1/2:ℝ) = 1/4+1/4 by norm_num, ← ga_mul]; apply le_of_eq; simp; /-> this : 0 < U ‖x‖  ⊢ (‖∑ m ∈ range 25, …‖ * (ga 4⁻¹ x * ‖f x‖)) ^ 2 = ‖∑ m ∈ range 25, ∑ r ∈ range (nQ (md m)), (starRingEnd ℂ) (y m r) * Hr m r x‖ ^ 2 * U ‖x‖ * (ga 4⁻¹ x * ga 4⁻¹ x / U ‖x‖ * ‖f x‖ ^ 2) -/ field_simp
  have V := integral_nonneg (μ := volume) (f := fun x => ga (1/2) x / U ‖x‖ * ‖f x‖^2) nn
  --> V : 0 ≤ ∫ (x : J.V), ga (1 / 2) x / U ‖x‖ * ‖f x‖ ^ 2
  simp only [e]
  --> ⊢ ∑ x ∈ range 25, ∑ r ∈ range (nQ (md x)), ‖y x r‖ ^ 2 ∈ Set.Icc 0 (∫ (x : J.V), ga (1 / 2) x / U ‖x‖ * ‖f x‖ ^ 2)
  have S : 0 ≤ ∑ m ∈ range 25, ∑ r ∈ range (nQ (md m)), ‖y m r‖^2 := by positivity
  have C := C.trans (mul_le_mul_of_nonneg_right (c := ∑ m ∈ range 25, ∑ r ∈ range (nQ (md m)), ‖y m r‖^2) ?_ V)
  --> C : ‖∫ (x : J.V), (∑ m ∈ range 25, ∑ r ∈ range (nQ (md m)), (starRingEnd ℂ) (y m r) * Hr m r x) * (↑(ga (1 / 4) x) * f x)‖ ^ 2 ≤ (∑ m ∈ range 25, ∑ r ∈ range (nQ (md m)), ‖y m r‖ ^ 2) * ∫ (x : J.V), ga (1 / 2) x / U ‖x‖ * ‖f x‖ ^ 2
  · rw [Y, Complex.norm_of_nonneg S] at C; refine ⟨S, ?_⟩; /-> C : … ^ 2 ≤ (∑ m ∈ range 25, ∑ r ∈ range (nQ (md m)), ‖y m r‖ ^ 2) * …  ⊢ ∑ x ∈ range 25, ∑ r ∈ range (nQ (md x)), ‖y x r‖ ^ 2 ≤ ∫ (x : J.V), ga (1 / 2) x / U ‖x‖ * ‖f x‖ ^ 2 -/ nlinarith only [C, S, V]
  --> ⊢ (∑ i ∈ range 25, ∑ j ∈ range 25, ∑ i_1 ∈ range (nQ (md i)), ∑ j_1 ∈ range (nQ (md j)), (starRingEnd ℂ) ((starRingEnd ℂ) (y i i_1)) * (starRingEnd ℂ) (y j j_1) * ∑ i_2 ∈ range (nQ (md i)), ∑ j_2 ∈ range (nQ (md j)), (starRingEnd ℂ) ↑(RR (md i) i_1 i_2) * ↑(RR (md j) j_1 j_2) * if i = j then ↑(H2 (md i) i_2 j_2) else 0).re ≤ ∑ m ∈ range 25, ∑ r ∈ range (nQ (md m)), ‖y m r‖ ^ 2
  rw [Complex.re_sum]; refine sum_le_sum fun m l => ?_
  --> m : ℕ;  l : m ∈ range 25
  --> ⊢ (∑ j ∈ range 25, ∑ i ∈ range (nQ (md m)), ∑ j_1 ∈ range (nQ (md j)), (starRingEnd ℂ) ((starRingEnd ℂ) (y m i)) * (starRingEnd ℂ) (y j j_1) * ∑ i_1 ∈ range (nQ (md m)), ∑ j_2 ∈ range (nQ (md j)), (starRingEnd ℂ) ↑(RR (md m) i i_1) * ↑(RR (md j) j_1 j_2) * if m = j then ↑(H2 (md m) i_1 j_2) else 0).re ≤ …
  rw [sum_eq_single_of_mem m l fun n _ e => by simp [e.symm]]
  --> ⊢ (∑ i ∈ range (nQ (md m)), ∑ j ∈ range (nQ (md m)), … * (starRingEnd ℂ) (y m j) * ∑ i_1 ∈ range (nQ (md m)), ∑ j_1 ∈ range (nQ (md m)), (starRingEnd ℂ) ↑(RR (md m) i i_1) * ↑(RR (md m) j j_1) * if m = m then ↑(H2 (md m) i_1 j_1) else 0).re ≤ …
  refine le_trans (le_of_eq ?_) ((hq_le (F.l14 (md m) (by unfold md; grind)) fun r => conj (y m r)).trans (by simp [hq_id]))
  --> ⊢ … = hq (nQ (md m)) (fun i j => ∑ p ∈ range (nQ (md m)), RR (md m) i p * H3 (md m) p j) fun r => (starRingEnd ℂ) (y m r)
  simp only [hq, H3, Complex.re_sum, mul_sum, sum_mul]; sc r s p q; simp; /-> r : ℕ;  x✝³ : r ∈ range (nQ (md m));  s : ℕ;  x✝² : s ∈ range (nQ (md m));  p : ℕ;  x✝¹ : p ∈ range (nQ (md m));  q : ℕ;  x✝ : q ∈ range (nQ (md m))  ⊢ ((y m r).re * (y m s).re + (y m r).im * (y m s).im) * (RR (md m) r p * RR (md m) s q * H2 (md m) p q) = RR (md m) r p * (RR (md m) s q * H2 (md m) p q) * ((y m r).re * (y m s).re + (y m r).im * (y m s).im) -/ ring
def Sc (B : ℕ → ℕ → ℕ → ℝ) (n : ℕ) (A : ℕ → ℕ → ℕ → ℝ) := ∑ D ∈ range 25, ∑ p ∈ range n, ∑ q ∈ range n, A p q D * B p q D
lemma Sc_sum (B n s) (A : ℕ → ℕ → ℕ → ℕ → ℝ) : Sc B n (fun p q D => ∑ i ∈ s, A i p q D) = ∑ i ∈ s, Sc B n (A i) := by
  simp only [Sc, sum_mul]; symm; rw [sum_comm]; sc D; rw [sum_comm]; sc p; /-> D : ℕ;  x✝¹ : D ∈ range 25;  p : ℕ;  x✝ : p ∈ range n  ⊢ ∑ x ∈ s, ∑ q ∈ range n, A x p q D * B p q D = ∑ x ∈ range n, ∑ i ∈ s, A i p x D * B p x D -/ rw [sum_comm]
lemma trin (f) (l : f < 13) (X Y Z : ℂ) : (Z+(X+Y)/2)^f = ∑ m ∈ range 25, ∑ h ∈ range ((f+2-md m)/2),
    (f.choose (2*h+md m) * (2*h+md m).choose h / 2^(2*h+md m)) * (Z^(f-(2*h+md m)) * X^(h+(m-12)) * Y^(h+(12-m))) := by
  trans ∑ n ∈ range (f+1), ∑ a ∈ range (n+1), f.choose n * n.choose a / 2^n * (Z^(f-n) * X^a * Y^(n-a))
  --> ⊢ (Z + (X + Y) / 2) ^ f = ∑ n ∈ range (f + 1), ∑ a ∈ range (n + 1), ↑(f.choose n) * ↑(n.choose a) / 2 ^ n * (Z ^ (f - n) * X ^ a * Y ^ (n - a))
  · rw [add_comm]; simp only [add_pow, div_pow, sum_div, sum_mul]; sc n a; /-> n : ℕ;  x✝¹ : n ∈ range (f + 1);  a : ℕ;  x✝ : a ∈ range (n + 1)  ⊢ X ^ a * Y ^ (n - a) * ↑(n.choose a) / 2 ^ n * Z ^ (f - n) * ↑(f.choose n) = … -/ ring
  --> ⊢ ∑ n ∈ range (f + 1), ∑ a ∈ range (n + 1), ↑(f.choose n) * ↑(n.choose a) / 2 ^ n * (Z ^ (f - n) * X ^ a * Y ^ (n - a)) = …
  rw [sum_sigma', sum_sigma']; symm
  refine sum_nbij' (fun p => ⟨2*p.2+md p.1, p.2+(p.1-12)⟩) (fun p => ⟨2*p.2+12-p.1, min p.2 (p.1-p.2)⟩) ?_ ?_ ?_ ?_ ?_ <;>
    rintro ⟨m,h⟩ <;> simp only [mem_sigma, mem_range, md, Sigma.mk.injEq, heq_eq_eq] <;> try omega
  --> m h : ℕ  ⊢ (long)
  intro _; congr 3; swap; /-> a✝ : m < 25 ∧ h < (f + 2 - (m - 12 + (12 - m))) / 2  ⊢ h + (12 - m) = 2 * h + (m - 12 + (12 - m)) - (h + (m - 12)) -/ omega
  --> a✝ : m < 25 ∧ h < (f + 2 - (m - 12 + (12 - m))) / 2
  --> ⊢ ↑((2 * h + (m - 12 + (12 - m))).choose h) = ↑((2 * h + (m - 12 + (12 - m))).choose (h + (m - 12)))
  obtain e|e : m-12 = 0 ∨ 12-m = 0 := by omega
  simp [e]; rw [Nat.choose_symm_of_eq_add]; /-> ⊢ 2 * h + (m - 12 + (12 - m)) = h + (h + (m - 12)) -/ omega
set_option maxHeartbeats 1000000 in

lemma kern' (F : Facts) (t : ℝ) (k l : V) (w : ℂ) : (Wg (t^2) (t*k 2) (n2 k) (t*l 2) (n2 l) ⟪k,l⟫ + Wg (t^2) (-(t*k 2)) (n2 k) (-(t*l 2)) (n2 l) ⟪k,l⟫) * (w.re/2) =
    ∑ m ∈ range 25, Sc (fun p q D => t^D * (conj (ms m (qi p) (qj p) k) * ms m (qi q) (qj q) l * w).re) (nQ (md m)) (AM (md m)) := by
  have E (a b c d e f) : Wg a b c d e f = S6 fun A B C D E G => F3 A B C D E G * (a^A * (b^B * (c^C * (d^D * (e^E * f^G))))) := Wg_eq F ![a,b,c,d,e,f]
  have is (p) [Decidable p] (s) (f : ℕ → ℝ) : (if p then ∑ i ∈ s, f i else 0) = ∑ i ∈ s, if p then f i else 0 := by split_ifs <;> simp
  unfold AM; simp (maxSteps := 3000000) only [is]; simp (maxSteps := 3000000) only [Sc_sum]; symm
  rw [E, E, show ∀ (s t : T6) (c : ℝ), (S6 s + S6 t) * c = S6 fun A B C D E G => (s A B C D E G + t A B C D E G) * c by
    intro s t c; simp only [S6, ← sum_mul, sum_add_distrib], S6]

  rw [sum_comm]; refine scr fun f hf => ?_; rw [sum_comm]; refine scr fun b _ => ?_
  --> f : ℕ;  hf : f < 13;  b : ℕ;  x✝ : b < 13 - f  ⊢ (long)
  rw [sum_comm]; refine scr fun d _ => ?_; rw [sum_comm]; refine scr fun a _ => ?_
  --> d : ℕ;  x✝¹ : d < 13 - f - b;  a : ℕ;  x✝ : a < 13 - f - b - d  ⊢ (long)
  simp only [sum_comm (s := range (_/2))]
  rw [sum_comm]; refine scr fun c _ => ?_; rw [sum_comm_cycle]; refine scr fun e _ => ?_
  --> c : ℕ;  x✝¹ : c < 13 - f - b - d - a;  e : ℕ;  x✝ : e < 13 - f - b - d - a - c  ⊢ (long)
  have N (k : V) : (n2 k : ℂ) = co 2 k^2 + U1 I k * U1 (-I) k := by simp [n2, nsq, Fin.sum_univ_three, U1, co]; /-> ⊢ ↑(k.ofLp 0) ^ 2 + ↑(k.ofLp 1) ^ 2 + ↑(k.ofLp 2) ^ 2 = ↑(k.ofLp 2) ^ 2 + (↑(k.ofLp 0) + I * ↑(k.ofLp 1)) * (↑(k.ofLp 0) + -(I * ↑(k.ofLp 1))) -/ linear_combination (k 1)^2 * Complex.I_sq
  have P : (⟪k,l⟫ : ℂ) = co 2 k * co 2 l + (U1 (-I) k * U1 I l + U1 I k * U1 (-I) l)/2 := by simp [inn, Fin.sum_univ_three, U1, co]; /-> ⊢ ↑(k.ofLp 0) * ↑(l.ofLp 0) + ↑(k.ofLp 1) * ↑(l.ofLp 1) + ↑(k.ofLp 2) * ↑(l.ofLp 2) = ↑(k.ofLp 2) * ↑(l.ofLp 2) + ((↑(k.ofLp 0) + -(I * ↑(k.ofLp 1))) * (↑(l.ofLp 0) + I * ↑(l.ofLp 1)) + (↑(k.ofLp 0) + I * ↑(k.ofLp 1)) * (↑(l.ofLp 0) + -(I * ↑(l.ofLp 1)))) / 2 -/ linear_combination k 1 * l 1 * Complex.I_sq
  trans ((⟪k,l⟫ : ℂ)^f * ((n2 k : ℂ)^c * ((n2 l : ℂ)^e * ((F3 a b c d e f * ((1+(-1)^(b+d))/2) * t^(2*a+b+d) * co 2 k^b * co 2 l^d : ℝ) * w)))).re
  swap; simp only [← Complex.ofReal_pow, Complex.re_ofReal_mul, co]; /-> ⊢ ⟪k, l⟫ ^ f * (n2 k ^ c * (n2 l ^ e * (F3 a b c d e f * ((1 + (-1) ^ (b + d)) / 2) * t ^ (2 * a + b + d) * k.ofLp 2 ^ b * l.ofLp 2 ^ d * w.re))) = (F3 a b c d e f * ((t ^ 2) ^ a * ((t * k.ofLp 2) ^ b * (n2 k ^ c * ((t * l.ofLp 2) ^ d * (n2 l ^ e * ⟪k, l⟫ ^ f))))) + F3 a b c d e f * ((t ^ 2) ^ a * ((-(t * k.ofLp 2)) ^ b * (n2 k ^ c * ((-(t * l.ofLp 2)) ^ d * (n2 l ^ e * ⟪k, l⟫ ^ f)))))) * (w.re / 2) -/ ring
  rw [P, trin f hf, N, N, add_pow, add_pow]; simp only [sum_mul]; simp only [mul_sum, Complex.re_sum]; simp only [sum_comm (s := range (_/2))]
  refine scr fun m _ => scr fun i _ => scr fun j _ => scr fun h _ => ?_
  --> m : ℕ;  x✝³ : m < 25;  i : ℕ;  x✝² : i < c + 1;  j : ℕ;  x✝¹ : j < e + 1;  h : ℕ
  --> x✝ : h < (f + 2 - md m) / 2  ⊢ (long)
  obtain ⟨x1, x2, x3⟩ := F.l7 (md m) (by omega) (c-i+h) (by omega) (b+(f-(2*h+md m))+2*i) (by omega)
  --> x1 : qx (b + (f - (2 * h + md m)) + 2 * i) (c - i + h) < nQ (md m)
  --> x2 : qi (qx (b + (f - (2 * h + md m)) + 2 * i) (c - i + h)) = b + (f - (2 * h + md m)) + 2 * i
  --> x3 : qj (qx (b + (f - (2 * h + md m)) + 2 * i) (c - i + h)) = c - i + h  ⊢ (long)
  obtain ⟨y1, y2, y3⟩ := F.l7 (md m) (by omega) (e-j+h) (by omega) (d+(f-(2*h+md m))+2*j) (by omega)
  --> y1 : qx (d + (f - (2 * h + md m)) + 2 * j) (e - j + h) < nQ (md m)
  --> y2 : qi (qx (d + (f - (2 * h + md m)) + 2 * j) (e - j + h)) = d + (f - (2 * h + md m)) + 2 * j
  --> y3 : qj (qx (d + (f - (2 * h + md m)) + 2 * j) (e - j + h)) = e - j + h  ⊢ (long)
  have s {k n} {f : ℕ → ℝ} (h : k < n) (z : ∀ i, k ≠ i → f i = 0) := sum_eq_single_of_mem k (mem_range.2 h) fun i _ e => z i e.symm
  --> s : ∀ {k n : ℕ} {f : ℕ → ℝ}, k < n → (∀ (i : ℕ), k ≠ i → f i = 0) → ∑ x ∈ range n, f x = f k
  --> ⊢ (long)
  rw [Sc, s (show 2*a+b+d < 25 by omega), s x1, s y1]
  · simp only [x2, x3, y2, y3, if_true]; rw [if_pos (by omega), ← Complex.re_ofReal_mul, ← Complex.re_ofReal_mul]; congr 1
    simp only [ms, cj_mo]; simp only [mo3, ch]; push_cast; ring
  all_goals intro i n; simp only [if_neg n, ite_self, zero_mul, sum_const_zero]
lemma bern_eq (i D) (h : D < 25) (t : ℝ) : ∑ j ∈ range 25, t^j * bern i j D = (kb i*t + kg i)^D * (kw i*t + 1)^(24-D) := by
  rw [add_pow, add_pow, sum_mul_sum]; simp only [bern, mul_sum, ch]
  --> ⊢ (∑ j ∈ range 25, ∑ x ∈ range (D + 1), ∑ i_1 ∈ range (24 - D + 1), t ^ j * if x + i_1 = j then kb i ^ x * kg i ^ (D - x) * ↑(D.choose x) * (kw i ^ i_1 * ↑((24 - D).choose i_1)) else 0) = ∑ i_1 ∈ range (D + 1), ∑ j ∈ range (24 - D + 1), (kb i * t) ^ i_1 * kg i ^ (D - i_1) * ↑(D.choose i_1) * ((kw i * t) ^ j * 1 ^ (24 - D - j) * ↑((24 - D).choose j))
  rw [sum_comm]; refine scr fun s _ => ?_; rw [sum_comm]; refine scr fun u _ => ?_
  --> s : ℕ;  x✝¹ : s < D + 1;  u : ℕ;  x✝ : u < 24 - D + 1
  --> ⊢ (∑ x ∈ range 25, t ^ x * if s + u = x then kb i ^ s * kg i ^ (D - s) * ↑(D.choose s) * (kw i ^ u * ↑((24 - D).choose u)) else 0) = (kb i * t) ^ s * kg i ^ (D - s) * ↑(D.choose s) * ((kw i * t) ^ u * 1 ^ (24 - D - u) * ↑((24 - D).choose u))
  simp [show s+u < 25 by omega]; /-> ⊢ t ^ (s + u) * (… * (kw i ^ u * ↑((24 - D).choose u))) = … * ((kw i * t) ^ u * ↑((24 - D).choose u)) -/ ring
lemma cross (p : ℕ → Prop) (h : p 0) (n) : p n ∨ ∃ i < n, p i ∧ ¬p (i+1) := by induction n <;> grind
lemma bern_le (F : Facts) {x S : ℝ} {A : ℕ → ℝ} (p : 0 ≤ x) (q : 0 ≤ S) (h : ∀ i < nK+1, ∀ j < 25, ∑ D ∈ range 25, bern i j D * A D ≤ bexp i j * S) :
    ∑ D ∈ range 25, x^D * A D ≤ rexp (2*x^2) / (2*tp^2) * S := by
  obtain ⟨i, l, t, t0, w, e, g⟩ : ∃ i < nK+1, ∃ t, 0 ≤ t ∧ 0 < kw i*t+1 ∧ kb i*t + kg i = x * (kw i*t+1) ∧ kg i ≤ x := by
    obtain k|⟨i, l, a, b⟩ := cross (kg · ≤ x) (F.l15.1 ▸ p) nK
    --> k : kg nK ≤ x
    · exact ⟨nK, by simp, x - kg nK, by simp [kw, kb, k]⟩
    --> i : ℕ;  l : i < nK;  a : kg i ≤ x;  b : ¬kg (i + 1) ≤ x
    have b := sub_pos.2 (not_le.1 b); have c := sub_nonneg.2 a
    --> b : 0 < kg (i + 1) - x;  c : 0 ≤ x - kg i
    refine ⟨i, by omega, (x-kg i)/(kg (i+1)-x), by positivity, ?_, ?_, a⟩ <;> simp only [kw, kb, l, if_true]; positivity; field_simp; /-> ⊢ kg (i + 1) * (x - kg i) + kg i * (kg (i + 1) - x) = x * (x - kg i + (kg (i + 1) - x)) -/ ring
  have B (D) (h : D < 25) (c) : ∑ j ∈ range 25, t^j * (bern i j D * c) = (kw i*t+1)^24 * (x^D * c) := by
    rw [pull, bern_eq i D h, e, mul_pow, mul_assoc (x^D), ← pow_add, Nat.add_sub_cancel' (by omega)]; /-> ⊢ x ^ D * (kw i * t + 1) ^ 24 * c = (kw i * t + 1) ^ 24 * (x ^ D * c) -/ ac_rfl
  have := sum_le_sum (s := range 25) fun j m => mul_le_mul_of_nonneg_left (h i l j (mem_range.1 m)) (pow_nonneg t0 j)
  --> this : ∑ i_1 ∈ range 25, t ^ i_1 * ∑ D ∈ range 25, bern i i_1 D * A D ≤ ∑ i_1 ∈ range 25, t ^ i_1 * (bexp i i_1 * S)
  have T := Real.sum_le_exp_of_nonneg (x := 2*x^2 + -(2*kg i^2)) (by nlinarith only [g, F.l15.2 i l]) 13
  --> T : ∑ i_1 ∈ range 13, (2 * x ^ 2 + -(2 * kg i ^ 2)) ^ i_1 / ↑i_1.factorial ≤ rexp (2 * x ^ 2 + -(2 * kg i ^ 2))
  rw [show rexp (2*x^2) = rexp (2*kg i^2) * rexp (2*x^2 + -(2*kg i^2)) by simp [← Real.exp_add]]
  --> ⊢ ∑ D ∈ range 25, x ^ D * A D ≤ rexp (2 * kg i ^ 2) * rexp (2 * x ^ 2 + -(2 * kg i ^ 2)) / (2 * tp ^ 2) * S
  grw [← T]; refine le_of_mul_le_mul_left ?_ (pow_pos w 24)
  --> ⊢ (kw i * t + 1) ^ 24 * ∑ D ∈ range 25, x ^ D * A D ≤ (kw i * t + 1) ^ 24 * ((rexp (2 * kg i ^ 2) * ∑ i_1 ∈ range 13, (2 * x ^ 2 + -(2 * kg i ^ 2)) ^ i_1 / ↑i_1.factorial) / (2 * tp ^ 2) * S)
  generalize (kw i*t+1)^24 = W at B
  --> W : ℝ;  B : ∀ D < 25, ∀ (c : ℝ), ∑ j ∈ range 25, t ^ j * (bern i j D * c) = W * (x ^ D * c)
  --> ⊢ W * ∑ D ∈ range 25, x ^ D * A D ≤ W * …
  refine le_trans (le_of_eq ?_) (this.trans_eq ?_)
  --> ⊢ W * ∑ D ∈ range 25, x ^ D * A D = ∑ i_1 ∈ range 25, t ^ i_1 * ∑ D ∈ range 25, bern i i_1 D * A D
  · simp only [mul_sum]; rw [sum_comm]; /-> ⊢ ∑ i ∈ range 25, W * (x ^ i * A i) = ∑ y ∈ range 25, ∑ x ∈ range 25, t ^ x * (bern i x y * A y) -/ exact scr fun D h => (B D h _).symm
  --> ⊢ ∑ i_1 ∈ range 25, t ^ i_1 * (bexp i i_1 * S) = …
  simp only [bexp, add_pow, mul_sum, sum_mul, sum_div]; rw [sum_comm]; refine scr fun n _ => ?_; rw [sum_comm]; refine scr fun s _ => ?_
  --> n : ℕ;  x✝¹ : n < 13;  s : ℕ;  x✝ : s < n + 1
  --> ⊢ ∑ x ∈ range 25, t ^ x * (rexp (2 * kg i ^ 2) / (2 * TP ^ 2) * (2 ^ s * (-(2 * kg i ^ 2)) ^ (n - s) * ch n s / ↑n.factorial * bern i x (2 * s)) * S) = W * (rexp (2 * kg i ^ 2) * ((2 * x ^ 2) ^ s * (-(2 * kg i ^ 2)) ^ (n - s) * ↑(n.choose s) / ↑n.factorial) / (2 * tp ^ 2) * S)
  refine .trans ?_ ((B (2*s) (by omega) (rexp (2*kg i^2)/(2*TP^2) * (2^s * (-(2*kg i^2))^(n-s) * ch n s / n.factorial) * S)).trans ?_)
  --> ⊢ … = ∑ j ∈ range 25, t ^ j * (bern i j (2 * s) * (rexp (2 * kg i ^ 2) / (2 * TP ^ 2) * (2 ^ s * (-(2 * kg i ^ 2)) ^ (n - s) * ch n s / ↑n.factorial) * S))
  · sc j; /-> j : ℕ;  x✝ : j ∈ range 25  ⊢ t ^ j * (rexp (2 * kg i ^ 2) / (2 * TP ^ 2) * (… * bern i j (2 * s)) * S) = … -/ ring
  --> ⊢ W * (x ^ (2 * s) * (rexp (2 * kg i ^ 2) / (2 * TP ^ 2) * (… / ↑n.factorial) * S)) = …
  · rw [ch, show TP = tp from rfl]; /-> ⊢ W * (x ^ (2 * s) * (rexp (2 * kg i ^ 2) / (2 * tp ^ 2) * (2 ^ s * (-(2 * kg i ^ 2)) ^ (n - s) * ↑(n.choose s) / ↑n.factorial) * S)) = … -/ ring
def Wf (K : V) (k : V × V) : ℝ := (Wg (n2 K) ⟪K,k.1⟫ (n2 k.1) ⟪K,k.2⟫ (n2 k.2) ⟪k.1,k.2⟫ + Wg (n2 K) (-⟪K,k.1⟫) (n2 k.1) (-⟪K,k.2⟫) (n2 k.2) ⟪k.1,k.2⟫)/2 * (ga 2 K * ga 1 k.1 * ga 1 k.2)
lemma AM_sum (m p q) (b : ℕ → ℝ) : ∑ D ∈ range (25-(qi p+2*qj p+qi q+2*qj q+2*m)), AM m p q D * b D = ∑ D ∈ range 25, AM m p q D * b D :=
  (eventually_constant_sum (fun D _ => by rw [AM, if_neg (by omega), zero_mul]) (by omega)).symm
lemma l16 (F : Facts) : ∀ i < nK+1, ∀ j < 25, ∀ m < 13, psd (nQ m) fun p q => bexp i j * WB m p q - ∑ D ∈ range 25, AM m p q D * bern i j D := by
  simpa only [AM_sum] using F.l16
lemma pair0 (F : Facts) (h : Wt U) {f} (b : BI f) {t : ℝ} (p : 0 ≤ t) : 2*tp^2 * QF (Wf (t • eu 2)) (ft f) ≤ ∫ x, ga (1/2) x / U ‖x‖ * ‖f x‖^2 := by
  have Y (m q) : HI _ (ym f m q) := hI ((tgc (ms m (qi q) (qj q)) one_pos (tg_mo ..)).mul (ft_bd b.2)).2
  --> Y : ∀ (m q : ℕ), HI (fun k => ms m (qi q) (qj q) k * ↑(ga 1 k) * ft f k) (ym f m q)
  have := (HI.sum (range 25) fun m => .sum (range 25) fun D => .sum (range (nQ (md m))) fun p => .sum (range (nQ (md m))) fun q =>
    (((HI.mk (icj (Y m p).1) integral_conj).prod (Y m q)).re.cmul (AM (md m) p q D)).cmul (t^D)).cmul (rexp (-(2*t^2)))
  rw [QF, (this.eq (fun k => ?_) rfl).2]
  --> ⊢ 2 * tp ^ 2 * (rexp (-(2 * t ^ 2)) * ∑ i ∈ range 25, ∑ i_1 ∈ range 25, ∑ i_2 ∈ range (nQ (md i)), ∑ i_3 ∈ range (nQ (md i)), t ^ i_1 * (AM (md i) i_2 i_3 i_1 * ((starRingEnd ℂ) (∫ (x : V), ms i (qi i_2) (qj i_2) x * ↑(ga 1 x) * ft f x) * ym f i i_3).re)) ≤ …
  · obtain ⟨x, y⟩ := bessel F h b
    --> x : 0 ≤ ∑ m ∈ range 25, hq (nQ (md m)) (WB (md m)) (ym f m)
    --> y : ∑ m ∈ range 25, hq (nQ (md m)) (WB (md m)) (ym f m) ≤ ∫ (x : V), ga (1 / 2) x / U ‖x‖ * ‖f x‖ ^ 2
    rw [sum_comm]; simp only [← mul_sum]
    --> ⊢ 2 * tp ^ 2 * (rexp (-(2 * t ^ 2)) * ∑ x ∈ range 25, t ^ x * ∑ i ∈ range 25, ∑ i_1 ∈ range (nQ (md i)), ∑ i_2 ∈ range (nQ (md i)), AM (md i) i_1 i_2 x * ((starRingEnd ℂ) (∫ (x : V), ms i (qi i_1) (qj i_1) x * ↑(ga 1 x) * ft f x) * ym f i i_2).re) ≤ …
    grw [← y, bern_le F p x fun i u j v => ?_]
    --> ⊢ 2 * tp ^ 2 * (rexp (-(2 * t ^ 2)) * (rexp (2 * t ^ 2) / (2 * tp ^ 2) * ∑ m ∈ range 25, hq (nQ (md m)) (WB (md m)) (ym f m))) ≤ ∑ m ∈ range 25, hq (nQ (md m)) (WB (md m)) (ym f m)
    · rw [Real.exp_neg]; have := tp_pos; apply le_of_eq; /-> this : 0 < tp  ⊢ 2 * tp ^ 2 * ((rexp (2 * t ^ 2))⁻¹ * …) = … -/ field_simp
    --> i : ℕ;  u : i < nK + 1;  j : ℕ;  v : j < 25
    --> ⊢ ∑ D ∈ range 25, bern i j D * ∑ i ∈ range 25, ∑ i_1 ∈ range (nQ (md i)), ∑ i_2 ∈ range (nQ (md i)), AM (md i) i_1 i_2 D * … ≤ bexp i j * ∑ m ∈ range 25, hq (nQ (md m)) (WB (md m)) (ym f m)
    simp only [mul_sum (range 25)]; rw [sum_comm]; refine sum_le_sum fun m l => ?_
    --> m : ℕ;  l : m ∈ range 25
    --> ⊢ ∑ x ∈ range 25, bern i j x * ∑ i ∈ range (nQ (md m)), ∑ i_1 ∈ range (nQ (md m)), AM (md m) i i_1 x * ((starRingEnd ℂ) (∫ (x : V), ms m (qi i) (qj i) x * ↑(ga 1 x) * ft f x) * ym f m i_1).re ≤ bexp i j * hq (nQ (md m)) (WB (md m)) (ym f m)
    refine le_trans (le_of_eq ?_) ((hq_le (l16 F i u j v (md m) (by have := mem_range.1 l; unfold md; omega)) (ym f m)).trans_eq ?_) <;> simp only [hq, mul_sum, sum_mul, mul_assoc (bexp _ _)]
    --> ⊢ ∑ x ∈ range 25, ∑ x_1 ∈ range (nQ (md m)), ∑ i_1 ∈ range (nQ (md m)), bern i j x * (AM (md m) x_1 i_1 x * ((starRingEnd ℂ) (∫ (x : V), ms m (qi x_1) (qj x_1) x * ↑(ga 1 x) * ft f x) * ym f m i_1).re) = ∑ x ∈ range (nQ (md m)), ∑ x_1 ∈ range (nQ (md m)), ∑ i_1 ∈ range 25, AM (md m) x x_1 i_1 * bern i j i_1 * ((starRingEnd ℂ) (ym f m x) * ym f m x_1).re
    rw [sum_comm]; sc p; rw [sum_comm]; sc q D; unfold ym; ring
  --> k : V × V
  --> ⊢ rexp (-(2 * t ^ 2)) * ∑ i ∈ range 25, ∑ i_1 ∈ range 25, ∑ i_2 ∈ range (nQ (md i)), ∑ i_3 ∈ range (nQ (md i)), t ^ i_1 * (AM (md i) i_2 i_3 i_1 * ((starRingEnd ℂ) (ms i (qi i_2) (qj i_2) k.1 * ↑(ga 1 k.1) * ft f k.1) * (ms i (qi i_3) (qj i_3) k.2 * ↑(ga 1 k.2) * ft f k.2)).re) = Wf (t • eu 2) k * ((starRingEnd ℂ) (ft f k.1) * ft f k.2).re
  have := kern' F t k.1 k.2 ((ga 1 k.1 * ga 1 k.2 : ℝ) * (conj (ft f k.1) * ft f k.2))
  refine (congrArg _ (.trans ?_ this.symm)).trans ?_
  --> ⊢ … = ∑ m ∈ range 25, Sc (fun p q D => t ^ D * ((starRingEnd ℂ) (ms m (qi p) (qj p) k.1) * ms m (qi q) (qj q) k.2 * (↑(ga 1 k.1 * ga 1 k.2) * …)).re) (nQ (md m)) (AM (md m))
  · sc m D p q; rw [mul_left_comm]; congr 3; simp; /-> m : ℕ;  x✝³ : m ∈ range 25;  D : ℕ;  x✝² : D ∈ range 25;  p : ℕ;  x✝¹ : p ∈ range (nQ (md m));  q : ℕ;  x✝ : q ∈ range (nQ (md m))  ⊢ … * ↑(ga 1 k.1) * (starRingEnd ℂ) (ft f k.1) * (ms m (qi q) (qj q) k.2 * ↑(ga 1 k.2) * ft f k.2) = (starRingEnd ℂ) (ms m (qi p) (qj p) k.1) * ms m (qi q) (qj q) k.2 * (↑(ga 1 k.1) * ↑(ga 1 k.2) * …) -/ ring
  --> ⊢ rexp (-(2 * t ^ 2)) * ((Wg (t ^ 2) (t * k.1.ofLp 2) (n2 k.1) (t * k.2.ofLp 2) (n2 k.2) ⟪k.1, k.2⟫ + Wg (t ^ 2) (-(t * k.1.ofLp 2)) (n2 k.1) (-(t * k.2.ofLp 2)) (n2 k.2) ⟪k.1, k.2⟫) * ((↑(ga 1 k.1 * ga 1 k.2) * …).re / 2)) = Wf (t • eu 2) k * ((starRingEnd ℂ) (ft f k.1) * ft f k.2).re
  · rw [Complex.re_ofReal_mul, Wf, ga.eq_1 2]; simp [n2, norm_smul, inner_smul_left, EuclideanSpace.inner_single_left]; ring
lemma pair1 (F : Facts) (h : Wt U) {f} (b : BI f) (K) : 2*tp^2 * QF (Wf K) (ft f) ≤ ∫ x, ga (1/2) x / U ‖x‖ * ‖f x‖^2 := by
  obtain ⟨R, e⟩ : ∃ R : V ≃ₗᵢ[ℝ] V, R (‖K‖ • eu 2) = K := ⟨_, Submodule.reflection_sub (by simp [norm_smul])⟩
  have m : MeasurePreserving R.toMeasurableEquiv := R.measurePreserving
  have := pair0 F h (b.comp R.measurePreserving) (norm_nonneg K)
  --> this : 2 * tp ^ 2 * QF (Wf (‖K‖ • eu 2)) (ft fun x => f (R x)) ≤ ∫ (x : V), ga (1 / 2) x / U ‖x‖ * ‖f (R x)‖ ^ 2
  generalize ‖K‖ • eu 2 = L at *; subst e
  --> L : V
  --> this : 2 * tp ^ 2 * QF (Wf L) (ft fun x => f (R x)) ≤ ∫ (x : V), ga (1 / 2) x / U ‖x‖ * ‖f (R x)‖ ^ 2
  --> ⊢ 2 * tp ^ 2 * QF (Wf (R L)) (ft f) ≤ ∫ (x : V), ga (1 / 2) x / U ‖x‖ * ‖f x‖ ^ 2
  have E (k) : ft f (R k) = ft (fun x => f (R x)) k := by rw [ft, ← m.integral_comp']; /-> ⊢ ∫ (x : V), cis (-⟪R k, R.toMeasurableEquiv x⟫) * f (R.toMeasurableEquiv x) ∂volume = ft (fun x => f (R x)) k -/ simp [ft]
  have n : MeasurePreserving (R.toMeasurableEquiv.prodCongr R.toMeasurableEquiv) := m.prod m
  rw [← m.integral_comp', QF, ← n.integral_comp']
  --> ⊢ 2 * tp ^ 2 * ∫ (x : V × V), Wf (R L) ((R.toMeasurableEquiv.prodCongr R.toMeasurableEquiv) x) * ((starRingEnd ℂ) (ft f ((R.toMeasurableEquiv.prodCongr R.toMeasurableEquiv) x).1) * ft f ((R.toMeasurableEquiv.prodCongr R.toMeasurableEquiv) x).2).re ∂volume ≤ ∫ (x : V), ga (1 / 2) (R.toMeasurableEquiv x) / U ‖R.toMeasurableEquiv x‖ * ‖f (R.toMeasurableEquiv x)‖ ^ 2 ∂volume
  simpa [MeasurableEquiv.prodCongr, QF, Wf, E, n2, ga] using this
end J
end
end

/-! # Enclosures, and the lower bound -/
section
open MeasureTheory Finset Filter Topology
open scoped Real ComplexConjugate RealInnerProductSpace
open Complex (I)
set_option maxHeartbeats 1000000  set_option autoImplicit false
noncomputable section
namespace J
open Numerics
lemma ep_d (o w t) : HasDerivAt (ep o w) (ep (o+1) w t) t := by
  unfold ep; refine .fun_sum fun j _ => ((HasDerivAt.fun_sum fun d _ => (hasDerivAt_pow d t).const_mul _).fun_mul ((hasDerivAt_id' t).const_mul _).exp).congr_deriv ?_
  --> j : ℕ;  x✝ : j ∈ range (nJ w)
  --> ⊢ (∑ i ∈ range (nD w), cf o w j i * (↑i * t ^ (i - 1))) * rexp (-ex w j * t) + (∑ i ∈ range (nD w), cf o w j i * t ^ i) * (rexp (-ex w j * t) * (-ex w j * 1)) = (∑ d ∈ range (nD w), cf (o + 1) w j d * t ^ d) * rexp (-ex w j * t)
  have this (n) : ∑ d ∈ range n, cf o w j d * (d * t^(d-1)) = ∑ d ∈ range n, (if d+1 < n then (d+1 : ℕ) * cf o w j (d+1) else 0) * t^d := by
    cases n; /-> ⊢ ∑ d ∈ range 0, cf o w j d * (↑d * t ^ (d - 1)) = ∑ d ∈ range 0, (if d + 1 < 0 then ↑(d + 1) * cf o w j (d + 1) else 0) * t ^ d -/ rfl
    --> ⊢ ∑ d ∈ range (n✝ + 1), cf o w j d * (↑d * t ^ (d - 1)) = ∑ d ∈ range (n✝ + 1), (if d + 1 < n✝ + 1 then ↑(d + 1) * cf o w j (d + 1) else 0) * t ^ d
    rw [sum_range_succ', sum_range_succ]; simp; /-> ⊢ ∑ x ∈ range n✝, cf o w j (x + 1) * ((↑x + 1) * t ^ x) = ∑ x ∈ range n✝, if x < n✝ then (↑x + 1) * cf o w j (x + 1) * t ^ x else 0 -/ exact scr fun d l => by simp [l]; /-> d : ℕ;  l : d < n✝  ⊢ cf o w j (d + 1) * ((↑d + 1) * t ^ d) = (↑d + 1) * cf o w j (d + 1) * t ^ d -/ ring
  simp only [cf.eq_1 (o+1), Nat.add_one_ne_zero, if_false, Nat.add_sub_cancel, this, sub_mul, sum_sub_distrib, mul_assoc (ex w j), ← mul_sum]; /-> ⊢ (∑ d ∈ range (nD w), (if d + 1 < nD w then ↑(d + 1) * cf o w j (d + 1) else 0) * t ^ d) * rexp (-ex w j * t) + … = (∑ x ∈ range (nD w), (if x + 1 < nD w then ↑(x + 1) * cf o w j (x + 1) else 0) * t ^ x) * rexp (-ex w j * t) - ex w j * ((∑ i ∈ range (nD w), cf o w j i * t ^ i) * rexp (-ex w j * t)) -/ ring
lemma taylor {f : ℕ → ℝ → ℝ} (h : ∀ o t, HasDerivAt (f o) (f (o+1) t) t) (n) {c : ℕ → ℝ} {a b} (k : ∀ o < n, c o = f o a) (l : ∀ t ∈ Set.Icc a b, f n t ≤ c n) :
    ∀ t ∈ Set.Icc a b, f 0 t ≤ ∑ o ∈ range (n+1), c o / o.factorial * (t-a)^o := by
  induction n generalizing f c with
  --> k : ∀ o < 0, c o = f o a;  l : ∀ t ∈ Set.Icc a b, f 0 t ≤ c 0
  --> ⊢ ∀ t ∈ Set.Icc a b, f 0 t ≤ ∑ o ∈ range (0 + 1), c o / ↑o.factorial * (t - a) ^ o
  | zero => simpa using l
  | succ n ih =>
    --> ih : ∀ {f : ℕ → ℝ → ℝ}, (∀ (o : ℕ) (t : ℝ), HasDerivAt (f o) (f (o + 1) t) t) → ∀ {c : ℕ → ℝ}, (∀ o < n, c o = f o a) → (∀ t ∈ Set.Icc a b, f n t ≤ c n) → ∀ t ∈ Set.Icc a b, f 0 t ≤ ∑ o ∈ range (n + 1), c o / ↑o.factorial * (t - a) ^ o
    --> k : ∀ o < n + 1, c o = f o a;  l : ∀ t ∈ Set.Icc a b, f (n + 1) t ≤ c (n + 1)
    --> ⊢ ∀ t ∈ Set.Icc a b, f 0 t ≤ ∑ o ∈ range (n + 1 + 1), c o / ↑o.factorial * (t - a) ^ o
    have := ih (f := fun o => f (o+1)) (c := fun o => c (o+1)) (fun _ => h _) (fun o _ => k _ (by omega)) l
    --> this : ∀ t ∈ Set.Icc a b, f (0 + 1) t ≤ ∑ o ∈ range (n + 1), c (o + 1) / ↑o.factorial * (t - a) ^ o
    refine image_le_of_deriv_right_le_deriv_boundary (fun t _ => (h 0 t).continuousAt.continuousWithinAt) (fun t _ => (h 0 t).hasDerivWithinAt)
      (by rw [sum_range_succ']; simp [k 0]) (by fun_prop) (fun t _ => HasDerivAt.hasDerivWithinAt ?_) fun t m => this t ⟨m.1, m.2.le⟩
    --> t : ℝ;  x✝ : t ∈ Set.Ico a b
    --> ⊢ HasDerivAt (fun t => …) (∑ o ∈ range (n + 1), c (o + 1) / ↑o.factorial * (t - a) ^ o) t
    refine (HasDerivAt.fun_sum fun o _ => (((hasDerivAt_id' t).sub_const a).fun_pow o).const_mul _).congr_deriv ?_
    --> ⊢ ∑ i ∈ range (n + 1 + 1), c i / ↑i.factorial * (↑i * (t - a) ^ (i - 1) * 1) = ∑ o ∈ range (n + 1), …
    rw [sum_range_succ']; simp [Nat.factorial_succ]; sc o; /-> o : ℕ;  x✝ : o ∈ range (n + 1)  ⊢ c (o + 1) / ((↑o + 1) * ↑o.factorial) * ((↑o + 1) * (t - a) ^ o) = c (o + 1) / ↑o.factorial * (t - a) ^ o -/ field_simp
lemma sr_erf {a} (p : 0 < a) {x : V} (h : x ≠ 0) : sr a x = (1 - erf (a*‖x‖))/‖x‖ := by
  have := intervalIntegral.integral_comp_mul_right (a := 0) (b := a) (fun t => rexp (-t^2)) (norm_ne_zero_iff.2 h)
  --> this : ∫ (x_1 : ℝ) in 0..a, rexp (-(x_1 * ‖x‖) ^ 2) = ‖x‖⁻¹ • ∫ (x : ℝ) in 0 * ‖x‖..a * ‖x‖, rexp (-x ^ 2)
  rw [sr, gk, ← intervalIntegral.integral_of_le p.le]; simp [mul_pow] at this; simp [ga, this, ck, erf]; ring
lemma sr_mono {a r} (p : 0 < a) {x : V} (h : x ≠ 0) (l : ‖x‖ ≤ r) : (1 - erf (a*r))/r ≤ sr a x := by
  obtain ⟨y, rfl⟩ := exists_norm_eq V ((norm_nonneg _).trans l)
  --> y : V;  l : ‖x‖ ≤ ‖y‖  ⊢ (1 - erf (a * ‖y‖)) / ‖y‖ ≤ sr a x
  have k : y ≠ 0 := by rintro rfl; /-> l : ‖x‖ ≤ ‖0‖  ⊢ False -/ simp [h] at l
  rw [← sr_erf p k, sr_eq p h, sr_eq p k]
  --> ⊢ gk (Set.Ioi a) y ≤ gk (Set.Ioi a) x
  exact mul_le_mul_of_nonneg_left (integral_mono (ga_it k).integrableOn (ga_it h).integrableOn fun t => by simp [ga]; gcongr) (by positivity)
lemma sr_tail {a} (p : 0 < a) {x : V} (h : x ≠ 0) : 2/√π * (0.01*a) * ga ((1.01*a)^2) x ≤ sr a x := by
  rw [sr_eq p h, gk, mul_assoc]; gcongr
  --> ⊢ 1e-2 * a * ga ((1.01 * a) ^ 2) x ≤ ∫ (t : ℝ) in Set.Ioi a, ga (t ^ 2) x
  refine le_trans ?_ (setIntegral_mono_set (s := .Ioc a (1.01*a)) (ga_it h).integrableOn (ae_of_all _ fun _ => (ga_pos ..).le) (ae_of_all _ fun _ h => h.1))
  --> ⊢ 1e-2 * a * ga ((1.01 * a) ^ 2) x ≤ ∫ (x_1 : ℝ) in Set.Ioc a (1.01 * a), ga (x_1 ^ 2) x
  refine le_trans ?_ (setIntegral_ge_of_const_le_real (c := ga ((1.01*a)^2) x) measurableSet_Ioc (by simp) (fun t ⟨a, b⟩ => by have := p.trans a; simp only [ga]; gcongr) (ga_it h).integrableOn)
  --> ⊢ 1e-2 * a * ga ((1.01 * a) ^ 2) x ≤ ga ((1.01 * a) ^ 2) x * volume.real (Set.Ioc a (1.01 * a))
  rw [Real.volume_real_Ioc_of_le (by linarith)]; /-> ⊢ 1e-2 * a * ga ((1.01 * a) ^ 2) x ≤ ga ((1.01 * a) ^ 2) x * (1.01 * a - a) -/ linarith
def stp (c : ℕ → ℝ) (r : ℝ) := ∑ i ∈ range nG, c i * (Set.Ioc (grid i) (grid (i+1))).indicator 1 r
lemma stp_t {c : ℕ → ℝ} (h : ∀ i < nG, 0 ≤ c i) (r) : ∀ i ∈ range nG, 0 ≤ c i * (Set.Ioc (grid i) (grid (i+1))).indicator 1 r :=
  fun i m => mul_nonneg (h i (mem_range.1 m)) (Set.indicator_nonneg (by simp) _)
lemma stp_ge {c : ℕ → ℝ} (h : ∀ i < nG, 0 ≤ c i) {i r} (l : i < nG) (m : r ∈ Set.Ioc (grid i) (grid (i+1))) : c i ≤ stp c r :=
  le_trans (by simp [m]) (single_le_sum (stp_t h r) (mem_range.2 l))
lemma stp_int (c) {f : V → ℂ} (h : Continuous f) : Integrable fun x => f x * stp c ‖x‖ := by
  simp only [stp, Complex.ofReal_sum, mul_sum]
  --> ⊢ Integrable (fun x => ∑ i ∈ range nG, f x * ↑(c i * (Set.Ioc (grid i) (grid (i + 1))).indicator 1 ‖x‖)) volume
  refine sumi fun i => ieq ((((h.locallyIntegrable.integrableOn_isCompact (isCompact_closedBall 0 (grid (i+1)))).mono_set
    (s := (‖·‖) ⁻¹' .Ioc (grid i) (grid (i+1))) fun x h => by simpa using h.2).integrable_indicator (measurable_norm measurableSet_Ioc)).mul_const (c i)) fun x => ?_
  --> i : ℕ;  x : V  ⊢ ((fun x => ‖x‖) ⁻¹' Set.Ioc (grid i) (grid (i + 1))).indicator f x * ↑(c i) = …
  by_cases h : ‖x‖ ∈ Set.Ioc (grid i) (grid (i+1)) <;> simp [-Set.mem_Ioc, h]
def UU (r : ℝ) := stp uhi r + tiny * rexp (-(1/4)*r^2)
lemma tiny_pos : 0 < tiny := by unfold tiny; positivity
variable (F : Facts)
include F
lemma grid_nn (i) : 0 ≤ grid i := by have := F.l9.1; unfold grid; /-> this : 0 < dG  ⊢ 0 ≤ dG * ↑i ^ 2 -/ positivity
lemma grid_mono {i j} (h : i ≤ j) : grid i ≤ grid j := by have := F.l9.1; unfold grid; /-> this : 0 < dG  ⊢ dG * ↑i ^ 2 ≤ dG * ↑j ^ 2 -/ gcongr
lemma loc {x : V} (h : x ≠ 0) : TT ≤ n2 x ∨ ∃ i < nG, ‖x‖ ∈ Set.Ioc (grid i) (grid (i+1)) ∧ grid i^2 ≤ n2 x ∧ ∀ w, ep 0 w (n2 x) ≤ hi w i := by
  refine (cross (grid · < ‖x‖) (by simpa [grid]) nG).imp (fun h => pow_le_pow_left₀ (grid_nn F _) h.le 2) fun ⟨i, l, a, b⟩ => ?_
  --> x✝ : ∃ i < nG, grid i < ‖x‖ ∧ ¬grid (i + 1) < ‖x‖;  i : ℕ;  l : i < nG;  a : grid i < ‖x‖
  --> b : ¬grid (i + 1) < ‖x‖
  --> ⊢ ∃ i < nG, ‖x‖ ∈ Set.Ioc (grid i) (grid (i + 1)) ∧ grid i ^ 2 ≤ n2 x ∧ ∀ (w : ℕ), ep 0 w (n2 x) ≤ hi w i
  have b := not_lt.1 b
  --> b : ‖x‖ ≤ grid (i + 1)
  have A : _ ≤ n2 x := pow_le_pow_left₀ (grid_nn F _) a.le 2
  --> A : grid i ^ 2 ≤ n2 x
  have B : n2 x ≤ _ := pow_le_pow_left₀ (norm_nonneg _) b 2
  --> B : n2 x ≤ grid (i + 1) ^ 2
  have M {i j} (h : i ≤ j) := pow_le_pow_left₀ (grid_nn F _) (grid_mono F h) 2
  --> M : ∀ {i j : ℕ}, i ≤ j → grid i ^ 2 ≤ grid j ^ 2
  have C := M (show 500*(i/500) ≤ i by omega)
  --> C : grid (500 * (i / 500)) ^ 2 ≤ grid i ^ 2
  refine ⟨i, l, ⟨a, b⟩, A, fun w => (taylor (ep_d · w) 8 (c := fun o => if o < 8 then ep o w (grid (500*(i/500))^2) else crude 8 w (grid (500*(i/500))^2) (grid (500*(i/500)+500)^2))
    (fun _ h => if_pos h) (fun t ⟨u, v⟩ => ?_) _ ⟨C.trans A, B.trans (M (show i+1 ≤ 500*(i/500)+500 by omega))⟩).trans (sum_le_sum fun o _ => ?_)⟩
  swap
  --> w : ℕ;  t : ℝ;  x✝ : t ∈ Set.Icc (grid (500 * (i / 500)) ^ 2) (grid (500 * (i / 500) + 500) ^ 2)
  --> u : grid (500 * (i / 500)) ^ 2 ≤ t;  v : t ≤ grid (500 * (i / 500) + 500) ^ 2
  --> ⊢ ep 8 w t ≤ if 8 < 8 then ep 8 w (grid (500 * (i / 500)) ^ 2) else crude 8 w (grid (500 * (i / 500)) ^ 2) (grid (500 * (i / 500) + 500) ^ 2)
  · have := (sq_nonneg _).trans u
    --> this : 0 ≤ t
    rw [if_neg (by simp), ep, crude]; refine sum_le_sum fun j m => ?_
    --> j : ℕ;  m : j ∈ range (nJ w)
    --> ⊢ (∑ d ∈ range (nD w), cf 8 w j d * t ^ d) * rexp (-ex w j * t) ≤ (∑ d ∈ range (nD w), |cf 8 w j d| * (grid (500 * (i / 500) + 500) ^ 2) ^ d) * rexp (-ex w j * grid (500 * (i / 500)) ^ 2)
    have := (sq_nonneg _).trans (F.l9.2.2 (min w 1) (by omega) j (by simpa [nJ] using m)).1
    --> this : 0 ≤ ex (min w 1) j
    rw [show ex (min w 1) j = ex w j by simp [ex]] at this
    --> this : 0 ≤ ex w j
    simp only [neg_mul]; gcongr; /-> d : ℕ;  a✝ : d ∈ range (nD w)  ⊢ cf 8 w j d ≤ |cf 8 w j d| -/ apply le_abs_self
  --> w o : ℕ;  x✝ : o ∈ range (8 + 1)
  --> ⊢ (if o < 8 then ep o w (grid (500 * (i / 500)) ^ 2) else crude 8 w (grid (500 * (i / 500)) ^ 2) (grid (500 * (i / 500) + 500) ^ 2)) / ↑o.factorial * (n2 x - grid (500 * (i / 500)) ^ 2) ^ o ≤ max (tay w (i / 500) o * (grid i ^ 2 - grid (500 * (i / 500)) ^ 2) ^ o) (tay w (i / 500) o * (grid (i + 1) ^ 2 - grid (500 * (i / 500)) ^ 2) ^ o)
  · show tay w (i/500) o * _ ≤ _
    --> ⊢ tay w (i / 500) o * … ≤ …
    obtain s|s := le_total 0 (tay w (i/500) o)
    --> s : 0 ≤ tay w (i / 500) o
    · apply le_max_of_le_right; gcongr; /-> ⊢ 0 ≤ n2 x - grid (500 * (i / 500)) ^ 2 -/ linarith
    --> s : tay w (i / 500) o ≤ 0
    · refine le_max_of_le_left (mul_le_mul_of_nonpos_left ?_ s); /-> ⊢ (grid i ^ 2 - grid (500 * (i / 500)) ^ 2) ^ o ≤ (n2 x - grid (500 * (i / 500)) ^ 2) ^ o -/ gcongr
lemma ep_tail {t w} (l : w < 2) (h : TT ≤ t) : ep 0 w t ≤ crude 0 w TT TT * rexp (-s0*(t-TT)) := by
  simp only [ep, crude, sum_mul, mul_assoc]; refine sum_le_sum fun j a => sum_le_sum fun d b => ?_
  --> j : ℕ;  a : j ∈ range (nJ w);  d : ℕ;  b : d ∈ range (nD w)
  --> ⊢ cf 0 w j d * (t ^ d * rexp (-ex w j * t)) ≤ |cf 0 w j d| * (TT ^ d * (rexp (-ex w j * TT) * rexp (-s0 * (t - TT))))
  obtain ⟨-, p, k⟩ := F.l9
  --> p : 0 < TT;  k : ∀ w < 2, ∀ j < nJ w, s0 ≤ ex w j ∧ ↑(nD w - 1) ≤ (ex w j - s0) * TT
  have k := (Nat.cast_le.2 (Nat.le_sub_one_of_lt (mem_range.1 b))).trans (k w l j (mem_range.1 a)).2
  --> k : ↑d ≤ (ex w j - s0) * TT
  obtain ⟨u, u0, rfl⟩ : ∃ u, 0 ≤ u ∧ t = TT*(u+1) := ⟨(t-TT)/TT, by bound, by field_simp; /-> ⊢ t = t - TT + TT -/ ring⟩
  --> ⊢ cf 0 w j d * ((TT * (u + 1)) ^ d * rexp (-ex w j * (TT * (u + 1)))) ≤ |cf 0 w j d| * (TT ^ d * (rexp (-ex w j * TT) * rexp (-s0 * (TT * (u + 1) - TT))))
  refine mul_le_mul (le_abs_self _) ?_ (by positivity) (abs_nonneg _)
  --> ⊢ (TT * (u + 1)) ^ d * rexp (-ex w j * (TT * (u + 1))) ≤ TT ^ d * …
  grw [mul_pow, pow_le_pow_left₀ (by positivity) (Real.add_one_le_exp u) d]
  --> ⊢ TT ^ d * rexp u ^ d * rexp (-ex w j * (TT * (u + 1))) ≤ …
  simp only [mul_assoc, ← Real.exp_nat_mul, ← Real.exp_add]; gcongr _ * rexp ?_; /-> ⊢ ↑d * u + -ex w j * (TT * (u + 1)) ≤ -ex w j * TT + -s0 * (TT * (u + 1) - TT) -/ nlinarith
lemma stp_hi (c n) : IntegrableOn (fun r => r^n * stp c r) (.Ioi 0) ∧ ∫ r in Set.Ioi 0, r^n * stp c r = ∑ i ∈ range nG, c i * stepm i n := by
  have : HI (fun r => r^n * stp c r) (∑ i ∈ range nG, c i * stepm i n) := by
    simp only [stp, mul_sum]
    --> ⊢ HI (fun r => ∑ i ∈ range nG, r ^ n * (c i * (Set.Ioc (grid i) (grid (i + 1))).indicator 1 r)) (∑ i ∈ range nG, c i * stepm i n)
    refine .sum _ fun i => ((HI.mk (((continuous_pow n).integrableOn_Ioc (a := grid i) (b := grid (i+1))).integrable_indicator measurableSet_Ioc) (integral_indicator measurableSet_Ioc)).cmul (c i)).eq
      (by simp [Set.indicator, mul_comm]) ?_
    --> i : ℕ  ⊢ c i * ∫ (x : ℝ) in Set.Ioc (grid i) (grid (i + 1)), x ^ n = c i * stepm i n
    rw [← intervalIntegral.integral_of_le (grid_mono F (by simp)), integral_pow]; /-> ⊢ c i * ((grid (i + 1) ^ (n + 1) - grid i ^ (n + 1)) / (↑n + 1)) = c i * stepm i n -/ rfl
  refine ⟨this.1.integrableOn, (setIntegral_eq_integral_of_forall_compl_eq_zero fun r h => ?_).trans this.2⟩
  --> r : ℝ;  h : r ∉ Set.Ioi 0  ⊢ r ^ n * stp c r = 0
  simp [stp, fun i => ((not_lt.1 h).trans (grid_nn F i)).not_gt]
lemma uhi_pos (i) (h : i < nG) : 0 < uhi i := div_pos (Real.exp_pos _) (F.l12 i h)
lemma uhi_nn (i) (h : i < nG) : 0 ≤ uhi i := (uhi_pos F i h).le
lemma v_le (x) : ga (1/2) x / UU ‖x‖ ≤ ga (1/4) x / tiny := by
  have := tiny_pos
  --> this : 0 < tiny
  have h : tiny * ga (1/4) x ≤ UU ‖x‖ := le_add_of_nonneg_left (sum_nonneg (stp_t (uhi_nn F) _))
  have := ga_pos (1/4) x
  --> this : 0 < ga (1 / 4) x
  rw [show (1/2:ℝ) = 1/4+1/4 by norm_num, ← ga_mul]; grw [← h]; apply le_of_eq; /-> ⊢ ga (1 / 4) x * ga (1 / 4) x / (tiny * ga (1 / 4) x) = ga (1 / 4) x / tiny -/ field_simp
lemma wt : Wt UU := by
  have T := tiny_pos
  --> T : 0 < tiny
  have p (r) : 0 < UU r := add_pos_of_nonneg_of_pos (sum_nonneg (stp_t (uhi_nn F) _)) (by positivity)
  refine ⟨fun f h => ieq ((stp_int uhi h.1.continuous).add ((tgc f (t := 1/4) (by simp) h).cmul tiny).2) fun x => by simp [UU, ga]; ring, fun d => ?_, p, ?_, 1/tiny, by positivity, fun x => ?_⟩
  --> d : ℕ  ⊢ ∫ (r : ℝ) in Set.Ioi 0, r ^ (2 * d + 2) * UU r = Ir d * gr (2 * d + 2) 1
  · obtain ⟨a, b⟩ := stp_hi F uhi (2*d+2)
    --> a : IntegrableOn (fun r => r ^ (2 * d + 2) * stp uhi r) (Set.Ioi 0) volume
    --> b : ∫ (r : ℝ) in Set.Ioi 0, r ^ (2 * d + 2) * stp uhi r = ∑ i ∈ range nG, uhi i * stepm i (2 * d + 2)
    have := integrableOn_rpow_mul_exp_neg_mul_sq (b := 1/4) (s := (2*d+2 : ℕ)) (by simp) (neg_one_lt_zero.trans_le (by positivity))
    --> this : IntegrableOn (fun x => x ^ ↑(2 * d + 2) * rexp (-(1 / 4) * x ^ 2)) (Set.Ioi 0) volume
    simp only [UU, mul_add, mul_left_comm _ tiny, Real.rpow_natCast] at this ⊢
    --> this : IntegrableOn (fun x => x ^ (2 * d + 2) * rexp (-(1 / 4) * x ^ 2)) (Set.Ioi 0) volume
    --> ⊢ ∫ (r : ℝ) in Set.Ioi 0, r ^ (2 * d + 2) * stp uhi r + tiny * (r ^ (2 * d + 2) * rexp (-(1 / 4) * r ^ 2)) = Ir d * gr (2 * d + 2) 1
    have z : gr (2*d+2) 1 ≠ 0 := by rw [gr_eq _ one_pos]; /-> ⊢ 1 ^ (-(↑(2 * d + 2) + 1) / 2) * (1 / 2) * Real.Gamma ((↑(2 * d + 2) + 1) / 2) ≠ 0 -/ positivity
    rw [integral_add a (this.const_mul _), b, integral_const_mul, ← gr, Ir, M1_eq, ← show gr (2*d+2) 1 = _ * m1 (2*d+2) from gr_even (d+1), add_mul, div_mul_cancel₀ _ z,
      gr_eq _ one_pos, gr_eq _ (by simp), show (1/4:ℝ) = 2^(-2:ℝ) by norm_num, ← Real.rpow_mul (by simp), ← Real.rpow_natCast 2, Real.one_rpow]; push_cast; /-> ⊢ ∑ i ∈ range nG, uhi i * stepm i (2 * d + 2) + tiny * (2 ^ (-2 * (-(2 * ↑d + 2 + 1) / 2)) * (1 / 2) * Real.Gamma ((2 * ↑d + 2 + 1) / 2)) = ∑ i ∈ range nG, uhi i * stepm i (2 * d + 2) + tiny * 2 ^ (2 * ↑d + 3) * (1 * (1 / 2) * Real.Gamma ((2 * ↑d + 2 + 1) / 2)) -/ ring_nf
  --> ⊢ Measurable fun x => ga (1 / 2) x / UU ‖x‖
  · refine (mga _).div (Measurable.comp (g := UU) (.add (Finset.measurable_fun_sum _ fun i _ => (measurable_const.indicator measurableSet_Ioc).const_mul _) (by fun_prop)) measurable_norm)
  --> x : V  ⊢ ‖ga (1 / 2) x / UU ‖x‖‖ ≤ 1 / tiny
  · grw [Real.norm_of_nonneg (div_pos (ga_pos ..) (p _)).le, v_le F, ga_le]; /-> ⊢ 0 ≤ 1 / 4 -/ simp
lemma v_sr (x) (h : x ≠ 0) : ga (1/2) x / UU ‖x‖ ≤ sr cut x - 2 * ep 0 1 (n2 x) := by
  obtain ⟨-, p, q, -⟩ := F.l0
  --> p : 0 < cut;  q : cut < 0.4
  have T := tiny_pos
  --> T : 0 < tiny
  obtain k|⟨i, l, m, a, b⟩ := loc F h
  --> k : TT ≤ n2 x
  · grw [v_le F, ← sr_tail p h, ep_tail F one_lt_two k]
    --> ⊢ ga (1 / 4) x / tiny ≤ 2 / √π * (1e-2 * cut) * ga ((1.01 * cut) ^ 2) x - 2 * (crude 0 1 TT TT * rexp (-s0 * (n2 x - TT)))
    have e (t) : ga t x = rexp (-t*TT) * rexp (-t*(n2 x-TT)) := by rw [← Real.exp_add, ga, n2]; /-> ⊢ rexp (-t * ‖x‖ ^ 2) = rexp (-t * TT + -t * (‖x‖ ^ 2 - TT)) -/ ring_nf
    have : -(1/4)*(n2 x-TT) ≤ -s0*(n2 x-TT) := by gcongr; unfold s0; /-> ⊢ (1.01 * cut) ^ 2 ≤ 1 / 4 -/ nlinarith
    grw [e, e, ← s0, this]; /-> ⊢ rexp (-(1 / 4) * TT) * rexp (-s0 * (n2 x - TT)) / tiny ≤ 2 / √π * (1e-2 * cut) * (rexp (-s0 * TT) * rexp (-s0 * (n2 x - TT))) - … -/ linear_combination rexp (-s0*(n2 x-TT)) * F.l11
  --> i : ℕ;  l : i < nG;  m : ‖x‖ ∈ Set.Ioc (grid i) (grid (i + 1));  a : grid i ^ 2 ≤ n2 x
  --> b : ∀ (w : ℕ), ep 0 w (n2 x) ≤ hi w i
  have : uhi i ≤ UU ‖x‖ := (stp_ge (uhi_nn F) l m).trans (le_add_of_nonneg_right (by positivity))
  have u := uhi_pos F i l; have v := F.l12 i l
  --> u : 0 < uhi i;  v : 0 < vlo i
  grw [b, ← sr_mono p h m.2, ← vlo, ga, ← this, uhi, div_div_eq_mul_div, div_le_iff₀' (Real.exp_pos _)]
  --> ⊢ rexp (-(1 / 2) * ‖x‖ ^ 2) * vlo i ≤ rexp (-(1 / 2) * grid i ^ 2) * vlo i
  gcongr rexp ?_ * _; unfold n2 at a; /-> a : grid i ^ 2 ≤ ‖x‖ ^ 2  ⊢ -(1 / 2) * ‖x‖ ^ 2 ≤ -(1 / 2) * grid i ^ 2 -/ linarith
theorem low_bound {E} (n : E ≤ 0) (l : E < Numerics.lower) : Claim E := by
  obtain ⟨b, a, -⟩ := F.l0
  --> b : 0 < bl;  a : 0 < cut
  have p : 0 < 6.448/bl := by positivity
  have T := tp_pos
  --> T : 0 < tp
  let h (x : V) := max (tp^2 * ep 0 0 (n2 x) - 1/(2*bl) * n2 x + chem) 0
  have c : Continuous h := by
    have : Continuous (ep 0 0) := continuous_iff_continuousAt.2 fun t => (ep_d 0 0 t).continuousAt
    unfold h n2; /-> ⊢ Continuous fun x => max (tp ^ 2 * ep 0 0 (‖x‖ ^ 2) - 1 / (2 * bl) * ‖x‖ ^ 2 + chem) 0 -/ fun_prop
  have z (x) (k : TT ≤ n2 x) : h x = 0 := max_eq_right (by
    --> x : V;  k : TT ≤ n2 x  ⊢ tp ^ 2 * ep 0 0 (n2 x) - 1 / (2 * bl) * n2 x + chem ≤ 0
    have := F.l9.2.1
    --> this : 0 < TT
    have C : 0 ≤ crude 0 0 TT TT := by unfold crude; /-> ⊢ 0 ≤ ∑ j ∈ range (nJ 0), (∑ d ∈ range (nD 0), |cf 0 0 j d| * TT ^ d) * rexp (-ex 0 j * TT) -/ positivity
    have : rexp (-s0*(n2 x-TT)) ≤ 1 := by simp [s0]; /-> ⊢ 0 ≤ (1.01 * cut) ^ 2 * (n2 x - TT) -/ bound
    grw [ep_tail F two_pos k, this, ← k, ← F.l10]; /-> ⊢ tp ^ 2 * (crude 0 0 TT TT * 1) - (TP ^ 2 * crude 0 0 TT TT + chem) + chem ≤ 0 -/ simp [TP, tp])
  have s : HasCompactSupport h := .intro (isCompact_closedBall 0 √TT) fun x k => z x (by simp at k; /-> x : V;  k : √TT < ‖x‖  ⊢ TT ≤ n2 x -/ exact (Real.sqrt_le_iff.1 k.le).2)
  have nn (i) (_ : i < nG) : 0 ≤ hhi i := le_max_right ..
  have S : ∫ x, h x ≤ sea := by
    refine (integral_mono_ae (g := fun x => stp hhi ‖x‖) (BI.cc c s).2 (by simpa using (stp_int hhi continuous_one).re) (ae0.mono fun x e => ?_)).trans_eq ?_
    --> x : V;  e : x ≠ 0  ⊢ h x ≤ (fun x => stp hhi ‖x‖) x
    · obtain k|⟨i, l, m, a, b⟩ := loc F e
      --> k : TT ≤ n2 x
      · exact (z x k).trans_le (sum_nonneg (stp_t nn _))
      --> i : ℕ;  l : i < nG;  m : ‖x‖ ∈ Set.Ioc (grid i) (grid (i + 1));  a : grid i ^ 2 ≤ n2 x
      --> b : ∀ (w : ℕ), ep 0 w (n2 x) ≤ hi w i
      refine le_trans ?_ (stp_ge nn l m); unfold h hhi tp TP; gcongr; /-> ⊢ ep 0 0 (n2 x) ≤ hi 0 i -/ exact b 0
    --> ⊢ ∫ (x : V), stp hhi ‖x‖ = sea
    · simp [integral_fun_norm_addHaar, (stp_hi F hhi 2).2, sea, Measure.real, show 0 ≤ π*4/3 by positivity]; /-> ⊢ 3 * (π * 4 / 3 * ∑ i ∈ range nG, hhi i * stepm i 2) = 4 * π * ∑ i ∈ range nG, hhi i * stepm i 2 -/ ring
  obtain ⟨w, v, hw⟩ := validP p c s (fun _ => le_max_right ..) (ε := (Numerics.lower-E)*bl/2) (by bound)
  --> w : V → ℝ;  v : Valid (fun x x_1 => 2 * tp * ∫ (x : V), h x) w 0
  --> hw : ∀ (x : V), w x ≤ (Numerics.lower - E) * bl / 2 - h x
  obtain ⟨Q, q, V⟩ := total F p
  --> Q : St (6.448 / bl) → J.V → ℝ;  q : SQ Q fun x => ep 0 1 (n2 x)
  --> V : Valid (fun S z => Q S z + cst) (fun k => ep 0 0 (n2 k)) fun x y u v => gm Wp x y u v * g4 x y u v
  refine claim_of b n (assemble p (c := cst + 2*(∫ x, h x)/tp) (μ := chem - (Numerics.lower-E)*bl/2) (A := kint) (W := fun x y u v => gm Wp x y u v * g4 x y u v)
    ((V.add (v.smul (t := 1/tp^2) (by positivity))).eq (fun _ _ => by simp; field_simp; ring) (fun _ => rfl) (by simp)) q ?_ (fun x => ?_) a (wt F).b
    (fun _ => (div_pos (ga_pos ..) ((wt F).p _)).le) (by simp [ga, norm_sub_rev]) (v_sr F) (fun K _ f i => ?_) ?_)
  --> ⊢ HI (fun x => ep 0 1 (n2 x)) kint
  · simp only [ep1]; /-> ⊢ HI (fun x => ∑ i ∈ range nX, ∑ j ∈ range nX, kc i j * ga (ke i j) x) kint -/ exact .sum' _ fun i h => .sum' _ fun j k => (ga_hi (ke_pos F (mem_range.1 h) (mem_range.1 k))).cmul _
  --> x : V
  --> ⊢ tp ^ 2 * ((fun k => ep 0 0 (n2 k)) + (1 / tp ^ 2) • w) x ≤ 1 / (2 * bl) * n2 x - (chem - (Numerics.lower - E) * bl / 2)
  · have : _ ≤ h x := le_max_left ..
    --> this : tp ^ 2 * ep 0 0 (n2 x) - 1 / (2 * bl) * n2 x + chem ≤ h x
    have e : tp^2 * (1/tp^2 * w x) = w x := by field_simp
    pis; /-> ⊢ tp ^ 2 * (ep 0 0 (n2 x) + 1 / tp ^ 2 * w x) ≤ 1 / (2 * bl) * n2 x - (chem - (Numerics.lower - E) * bl / 2) -/ linarith only [hw x, this, e]
  --> K : V;  x✝ : K ≠ 0;  f : J.V → ℂ;  i : BI f
  --> ⊢ 2 * tp ^ 2 * QF (WK (fun x y u v => gm Wp x y u v * g4 x y u v) K) (ft f) ≤ ∫ (x : J.V), ga (1 / 2) x / UU ‖x‖ * ‖f x‖ ^ 2
  · refine le_trans (le_of_eq ?_) (pair1 F (wt F) i K); congr 2; ext k
    --> k : J.V × J.V  ⊢ WK (fun x y u v => gm Wp x y u v * g4 x y u v) K k = Wf K k
    have e (k l : J.V) : gm Wp (K+k) (K-k) (K+l) (K-l) * g4 (K+k) (K-k) (K+l) (K-l) = Wg (n2 K) ⟪K,k⟫ (n2 k) ⟪K,l⟫ (n2 l) ⟪k,l⟫ * (ga 2 K * ga 1 k * ga 1 l) := by
      simp only [gm, Wg, g4, gh, ga, ← Real.exp_add, ← n2.eq_1, n2_eq, inner_add_left, inner_add_right, inner_sub_left, inner_sub_right, real_inner_comm K]; ring_nf
    have := e (-k.1) (-k.2)
    --> this : gm Wp (K + -k.1) (K - -k.1) (K + -k.2) (K - -k.2) * g4 (K + -k.1) (K - -k.1) (K + -k.2) (K - -k.2) = Wg (n2 K) ⟪K, -k.1⟫ (n2 (-k.1)) ⟪K, -k.2⟫ (n2 (-k.2)) ⟪-k.1, -k.2⟫ * (ga 2 K * ga 1 (-k.1) * ga 1 (-k.2))
    simp only [sub_neg_eq_add, ← sub_eq_add_neg] at this
    --> this : gm Wp (K - k.1) (K + k.1) (K - k.2) (K + k.2) * g4 (K - k.1) (K + k.1) (K - k.2) (K + k.2) = …
    rw [WK, e, this]; simp [Wf, n2, ga]; ring
  --> ⊢ E * bl < chem - (Numerics.lower - E) * bl / 2 - (cst + (2 * ∫ (x : J.V), h x) / tp) * (6.448 / bl) ^ 3 - ep 0 1 (n2 0) - cut / √π - 1 / (6.448 / bl) ^ 3 * (π / cut ^ 2 - 2 * kint) / 2
  have e : Numerics.lower * bl = _ := div_mul_cancel₀ _ b.ne'
  --> e : Numerics.lower * bl = chem - (cst + 2 * sea / TP) * (6.448 / bl) ^ 3 - ep 0 1 0 - cut / √π - 1 / (6.448 / bl) ^ 3 * (π / cut ^ 2 - 2 * kint) / 2
  grw [S]; rw [show n2 0 = 0 by simp [n2], show tp = TP from rfl]; /-> ⊢ E * bl < … - (cst + 2 * sea / TP) * (6.448 / bl) ^ 3 - ep 0 1 0 - cut / √π - … -/ linear_combination e + bl/2*l
end J
end
end

/-! # Extending a lower bound to fewer particles and to decaying states -/
section
open MeasureTheory Finset Filter Topology
open scoped Real ComplexConjugate RealInnerProductSpace
open Complex (I)
set_option maxHeartbeats 1000000  set_option autoImplicit false
noncomputable section
namespace J
section
variable {ι κ : Type} [Fintype ι] [DecidableEq ι] [Fintype κ] [DecidableEq κ] {b E : ℝ} {n : ℕ} {ψ φ : (ι → V) → ℝ}
lemma CC.prm (h : CC ψ) (p : ι ≃ κ) : CC fun x => ψ (x ∘ p) :=
  ⟨h.1.comp (by fun_prop), h.2.comp_homeomorph (Homeomorph.piCongrLeft (Y := fun _ => V) p).symm⟩
lemma ed_perm (h : CC ψ) (p : ι ≃ κ) (x) : ed b n E (fun x => ψ (x ∘ p)) x = ed b n E ψ (x ∘ p) := by
  simp only [ed, kd, Ecl, prs, ← p.sum_comp, pd_perm h.df, Fintype.card_congr p, Function.comp]
lemma Bound.equiv {s : ι → Bool} {t : κ → Bool} (h : Bound b n E t) (p : ι ≃ κ) (e : ∀ i, t (p i) = s i) : Bound b n E s := fun ψ a k => by
  --> ⊢ 0 ≤ ∫ (x : ι → V), ed b n E ψ x
  have := h _ (a.prm p) (p.surjective.forall₂.2 fun i j u v x => by
    --> i j : ι;  u : p i ≠ p j;  v : t (p i) = t (p j);  x : κ → V
    --> ⊢ (fun x => ψ (x ∘ ⇑p)) (x ∘ ⇑(Equiv.swap (p i) (p j))) = -(fun x => ψ (x ∘ ⇑p)) x
    rw [← k i j (by simpa using u) (by simpa [e] using v)]; dsimp; congr 1; ext1; /-> ⊢ ((x ∘ ⇑(Equiv.swap (p i) (p j))) ∘ ⇑p) x✝ = ((x ∘ ⇑p) ∘ ⇑(Equiv.swap i j)) x✝ -/ simp [p.injective.swap_apply])
  --> this : 0 ≤ ∫ (x : κ → V), ed b n E (fun x => ψ (x ∘ ⇑p)) x
  simpa only [ed_perm a, ((hI (a.ed b n E).1).comp (mp_eq p)).2] using this
lemma ed_loc {x} {c : ℝ} (a : CC φ) (h : ψ =ᶠ[𝓝 x] fun y => c * φ y) : ed b n E ψ x = c^2 * ed b n E φ x := by
  simp [ed, kd, pd, h.fderiv_eq, h.self_of_nhds, fderiv_const_mul (a.df x), mul_pow, ← mul_sum]; /-> ⊢ (b ^ 2)⁻¹ * 2⁻¹ * (c ^ 2 * ∑ i, ∑ i_1, (fderiv ℝ φ x) (Pi.single i (eu i_1)) ^ 2) + b⁻¹ * (Ecl ck (bg (6.448 / b) n) x * (c ^ 2 * φ x ^ 2)) - E * (c ^ 2 * φ x ^ 2) = c ^ 2 * ((b ^ 2)⁻¹ * 2⁻¹ * ∑ i, ∑ k, (fderiv ℝ φ x) (Pi.single i (eu k)) ^ 2 + b⁻¹ * (Ecl ck (bg (6.448 / b) n) x * φ x ^ 2) - E * φ x ^ 2) -/ ring
lemma CC.zero : CC fun _ : ι → V => 0 := ⟨contDiff_const, .zero⟩
lemma CC.sum {α : Type} (s : Finset α) (c : α → ℝ) {f : α → (ι → V) → ℝ} (h : ∀ i, CC (f i)) : CC fun x => ∑ i ∈ s, c i * f i x := by
  induction s using Finset.cons_induction with
  --> ⊢ CC fun x => ∑ i ∈ ∅, c i * f i x
  | empty => exact .zero
  --> a : α;  h✝ : a ∉ s;  k : CC fun x => ∑ i ∈ s, c i * f i x
  --> ⊢ CC fun x => ∑ i ∈ cons a s h✝, c i * f i x
  | cons a s _ k => simp only [sum_cons]; /-> ⊢ CC fun x => c a * f a x + ∑ i ∈ s, c i * f i x -/ exact ⟨(contDiff_const.mul (h a).1).add k.1, (h a).2.mul_left.add k.2⟩
lemma Bound.disj {s : ι → Bool} (h : Bound b n E s) (a : CC φ) (o : ι) (R : ℝ) (f : ∀ x ∈ tsupport φ, ∀ i, R < ‖x i‖ ↔ i = o)
    (k : ∀ p : Equiv.Perm ι, (∀ i, s (p i) = s i) → p o = o → ∀ x, φ (x ∘ p) = (p.sign : ℤ) * φ x) : 0 ≤ ∫ x, ed b n E φ x := by
  obtain ⟨G, g⟩ : ∃ G : Finset (Equiv.Perm ι), ∀ p, p ∈ G ↔ ∀ i, s (p i) = s i := ⟨univ.filter fun p => ∀ i, s (p i) = s i, by simp⟩
  have sh {p} (m : p ∈ G) (u : Equiv.Perm ι → ℝ) : ∑ q ∈ G, u q = ∑ q ∈ G, u (p*q) := (sum_equiv (.mulLeft p) (by simp [g, (g p).1 m]) (by simp)).symm
  have := h _ (.sum G (fun p => (p.sign : ℤ)) fun p => a.prm p) fun i j u v x => by
    --> i j : ι;  u : i ≠ j;  v : s i = s j;  x : ι → V
    --> ⊢ ∑ i_1 ∈ G, ↑↑(Equiv.Perm.sign i_1) * φ ((x ∘ ⇑(Equiv.swap i j)) ∘ ⇑i_1) = -∑ i ∈ G, ↑↑(Equiv.Perm.sign i) * φ (x ∘ ⇑i)
    rw [sh ((g (.swap i j)).2 (by grind))]; /-> ⊢ ∑ q ∈ G, ↑↑(Equiv.Perm.sign (Equiv.swap i j * q)) * φ ((x ∘ ⇑(Equiv.swap i j)) ∘ ⇑(Equiv.swap i j * q)) = … -/ simp [u, Function.comp_def]
  --> this : 0 ≤ ∫ (x : ι → V), ed b n E (fun x => ∑ i ∈ G, ↑↑(Equiv.Perm.sign i) * φ (x ∘ ⇑i)) x
  let c : ℝ := ∑ q ∈ G, if q o = o then 1 else 0
  have G1 : 1 ∈ G := by simp [g]
  have c0 : 0 < c := sum_pos' (fun _ _ => by positivity) ⟨1, G1, by simp⟩
  rw [(((HI.sum G fun p => (hI (a.ed b n E).1).comp (mp_eq p)).cmul c).eq (fun x => ?_) rfl).2, sum_const, nsmul_eq_mul] at this
  --> this : 0 ≤ c * (↑(#G) * ∫ (x : ι → V), ed b n E φ x)
  · exact nonneg_of_mul_nonneg_right (nonneg_of_mul_nonneg_right this c0) (Nat.cast_pos.2 (card_pos.2 ⟨1, G1⟩))
  --> x : ι → V
  --> ⊢ c * ∑ i ∈ G, ed b n E φ (x ∘ ⇑i) = ed b n E (fun x => ∑ i ∈ G, ↑↑(Equiv.Perm.sign i) * φ (x ∘ ⇑i)) x
  have z {p : Equiv.Perm ι} (m : x ∘ p ∉ tsupport φ) : ∀ᶠ y in 𝓝 x, φ (y ∘ p) = 0 :=
    ((by fun_prop : Continuous fun y : ι → V => y ∘ p).tendsto x).eventually (notMem_tsupport_iff_eventuallyEq.1 m)
  have e0 {ψ} (h : ∀ᶠ y in 𝓝 x, ψ y = 0) : ed b n E ψ x = 0 := (ed_loc (c := 0) a (by simpa)).trans (by simp)
  simp only [← ed_perm a]
  --> ⊢ c * ∑ x_1 ∈ G, ed b n E (fun x => φ (x ∘ ⇑x_1)) x = …
  by_cases! e : ∀ p ∈ G, x ∘ p ∉ tsupport φ
  --> e : ∀ p ∈ G, x ∘ ⇑p ∉ tsupport φ
  · rw [sum_eq_zero fun p m => e0 (z (e p m)), e0 ((G.eventually_all.2 fun p m => z (e p m)).mono fun y h => sum_eq_zero fun p m => by simp [h p m]), mul_zero]
  --> e : ∃ p ∈ G, x ∘ ⇑p ∈ tsupport φ
  obtain ⟨p, m, e⟩ := e
  --> p : Equiv.Perm ι;  m : p ∈ G;  e : x ∘ ⇑p ∈ tsupport φ
  have l (q) (w : q ∈ G) : ∀ᶠ y in 𝓝 x, φ (y ∘ ⇑(p*q)) = (if q o = o then ((q.sign : ℤ) : ℝ) else 0) * φ (y ∘ p) := by
    split_ifs with u
    --> u : q o = o  ⊢ ∀ᶠ (y : ι → V) in 𝓝 x, φ (y ∘ ⇑(p * q)) = ↑↑(Equiv.Perm.sign q) * φ (y ∘ ⇑p)
    · exact .of_forall fun y => k q ((g q).1 w) u (y ∘ p)
    --> u : ¬q o = o  ⊢ ∀ᶠ (y : ι → V) in 𝓝 x, φ (y ∘ ⇑(p * q)) = 0 * φ (y ∘ ⇑p)
    · simpa using z (p := p*q) fun v => u ((f _ e _).1 ((f _ v o).2 rfl))
  rw [sh m, sum_congr rfl fun q w => ed_loc (a.prm p) (l q w), ← sum_mul, ← mul_assoc]
  --> ⊢ (c * ∑ i ∈ G, (if i o = o then ↑↑(Equiv.Perm.sign i) else 0) ^ 2) * ed b n E (fun x => φ (x ∘ ⇑p)) x = …
  refine .trans ?_ (ed_loc (c := (p.sign : ℤ) * c) (a.prm p) ((G.eventually_all.2 l).mono fun y h => ?_)).symm
  --> ⊢ … = (↑↑(Equiv.Perm.sign p) * c) ^ 2 * ed b n E (fun x => φ (x ∘ ⇑p)) x
  · have u (u : ℤˣ) : ((u:ℤ):ℝ)^2 = 1 := by obtain rfl|rfl := Int.units_eq_one_or u <;> simp
    congr 1; simp [mul_pow, u, c]; /-> ⊢ ↑(#({x ∈ G | x o = o})) * ↑(#({x ∈ G | x o = o})) = ↑(#({x ∈ G | x o = o})) ^ 2 -/ ring
  --> y : ι → V
  --> h : ∀ i ∈ G, φ (y ∘ ⇑(p * i)) = (if i o = o then ↑↑(Equiv.Perm.sign i) else 0) * φ (y ∘ ⇑p)
  --> ⊢ ∑ i ∈ G, ↑↑(Equiv.Perm.sign i) * φ (y ∘ ⇑i) = (fun y => ↑↑(Equiv.Perm.sign p) * c * φ (y ∘ ⇑p)) y
  · dsimp only; rw [sh m, mul_sum, sum_mul]; refine sum_congr rfl fun q w => ?_
    --> q : Equiv.Perm ι;  w : q ∈ G
    --> ⊢ ↑↑(Equiv.Perm.sign (p * q)) * φ (y ∘ ⇑(p * q)) = (↑↑(Equiv.Perm.sign p) * if q o = o then 1 else 0) * φ (y ∘ ⇑p)
    rw [h q w]; /-> ⊢ ↑↑(Equiv.Perm.sign (p * q)) * ((if q o = o then ↑↑(Equiv.Perm.sign q) else 0) * φ (y ∘ ⇑p)) = … -/ obtain u|u := Int.units_eq_one_or q.sign <;> simp [u]
lemma bump (R : ℝ) {ε : ℝ} (p : 0 < ε) : ∃ f : V → ℝ, ContDiff ℝ (⊤:ℕ∞) f ∧ HasCompactSupport f ∧ (∀ x, f x ≠ 0 → R ≤ ‖x‖) ∧
    ∃ A B, HI (fun x => f x^2) A ∧ HI (fun x => ∑ k, fderiv ℝ f x (eu k)^2) B ∧ 0 < A ∧ B ≤ ε*A := by
  let g : ContDiffBump ((3:ℝ) • eu 0) := ⟨1, 2, by simp, by simp⟩
  have i {f : V → ℝ} (a : Continuous f) (b : HasCompactSupport f) : Integrable fun x => f x^2 := by simpa using (BI.cc a b).sq.2
  have A := i g.continuous g.hasCompactSupport
  --> A : Integrable (fun x => ↑g x ^ 2) volume
  have B := sumi (s := univ) fun k => i (((g.contDiff (n := 1)).continuous_fderiv (by simp)).clm_apply continuous_const) (g.hasCompactSupport.fderiv_apply ℝ (eu k))
  --> B : Integrable (fun x => ∑ i, (fderiv ℝ (↑g) x) (eu i) ^ 2) volume
  have q : 0 < ∫ x, g x^2 := integral_pos_of_integrable_nonneg_nonzero (x := (3:ℝ) • eu 0) (g.continuous.pow 2) A (fun _ => sq_nonneg _) (by rw [g.one_of_mem_closedBall] <;> simp [g])
  obtain ⟨t, ⟨a, b⟩, t0, -⟩ := (((((by fun_prop : Continuous fun t : ℝ => t^2 * ∫ x, ∑ k, fderiv ℝ g x (eu k)^2).tendsto' 0 0 (by simp)).eventually_le_const (mul_pos p q)).and
    (((continuous_mul_const R).tendsto' 0 0 (by simp)).eventually_le_const one_pos)).filter_mono nhdsWithin_le_nhds |>.and (Ioo_mem_nhdsGT one_pos)).exists
  --> t : ℝ;  a : t ^ 2 * ∫ (x : V), ∑ k, (fderiv ℝ (↑g) x) (eu k) ^ 2 ≤ ε * ∫ (x : V), ↑g x ^ 2
  --> b : t * R ≤ 1;  t0 : 0 < t
  have s {f : V → ℝ} (h : Integrable f) : HI (fun x => f (t•x)) ((t^3)⁻¹ * ∫ x, f x) := ⟨h.comp_smul t0.ne', by simp [Measure.integral_comp_smul, abs_of_pos t0]⟩
  refine ⟨fun x => g (t•x), g.contDiff.comp (by fun_prop), g.hasCompactSupport.comp_smul t0.ne', fun x h => ?_, _, _, s A,
    ((s B).cmul (t^2)).eq (by simp [fderiv_comp_smul, mul_pow, mul_sum]) rfl, by positivity, by grw [mul_left_comm, a, mul_left_comm]⟩
  --> x : V;  h : (fun x => ↑g (t • x)) x ≠ 0  ⊢ R ≤ ‖x‖
  contrapose! h; apply g.zero_of_le_dist; grw [dist_eq_norm', ← norm_sub_norm_le]; simp [norm_smul, g, abs_of_pos t0]; /-> h : ‖x‖ < R  ⊢ 2 ≤ 3 - t * ‖x‖ -/ nlinarith
lemma hasD1 {f : V → ℝ} (h : Differentiable ℝ f) (x v) : HasDerivAt (fun t : ℝ => f (x+t•v)) (fderiv ℝ f x v) 0 := (h x).hasFDerivAt.hasLineDerivAt v
lemma Bound.drop (p : 0 < b) {s : Option ι → Bool} (h : Bound b n E s) : Bound b n E (s ∘ some) := fun ψ a k => by
  --> ⊢ 0 ≤ ∫ (x : ι → V), ed b n E ψ x
  refine le_of_forall_pos_le_add fun ε q => ?_
  --> ε : ℝ;  q : 0 < ε  ⊢ 0 ≤ (∫ (x : ι → V), ed b n E ψ x) + ε
  obtain ⟨t, t0, ht⟩ := exists_pos_mul_lt q ((1/(2*b^2) + Fintype.card ι/b) * ∫ x, ψ x^2)
  --> t : ℝ;  t0 : 0 < t;  ht : ((1 / (2 * b ^ 2) + ↑(Fintype.card ι) / b) * ∫ (x : ι → V), ψ x ^ 2) * t < ε
  obtain ⟨R, -, r⟩ := a.2.exists_pos_le_norm
  --> R : ℝ;  r : ∀ (x : ι → V), R ≤ ‖x‖ → ψ x = 0
  obtain ⟨f, f1, f2, f3, A, B, hA, hB, A0, l⟩ := bump (R+1/t) t0
  --> f : V → ℝ;  f1 : ContDiff ℝ (↑⊤) f;  f2 : HasCompactSupport f
  --> f3 : ∀ (x : V), f x ≠ 0 → R + 1 / t ≤ ‖x‖;  A B : ℝ;  hA : HI (fun x => f x ^ 2) A
  --> hB : HI (fun x => ∑ k, (fderiv ℝ f x) (eu k) ^ 2) B;  A0 : 0 < A;  l : B ≤ t * A
  let φ (x : Option ι → V) := ψ (x ∘ some) * f (x none)
  have c : CC φ := ⟨(a.1.comp (by fun_prop)).mul (f1.comp (by fun_prop)), by
    --> ⊢ HasCompactSupport φ
    obtain ⟨S, _, s⟩ := f2.exists_pos_le_norm
    --> h : Bound b n E s✝;  k : Anti (s✝ ∘ some) ψ;  S : ℝ;  left✝ : 0 < S;  s : ∀ (x : V), S ≤ ‖x‖ → f x = 0
    refine .intro (isCompact_closedBall 0 (max R S)) fun x h => ?_
    --> x : Option ι → V;  h : x ∉ Metric.closedBall 0 (max R S)  ⊢ φ x = 0
    contrapose! h; rw [mem_closedBall_zero_iff, pi_norm_le_iff_of_nonneg (by positivity)]
    --> h : φ x ≠ 0  ⊢ ∀ (i : Option ι), ‖x i‖ ≤ max R S
    obtain ⟨u, v⟩ := mul_ne_zero_iff.1 h
    --> u : ψ (x ∘ some) ≠ 0;  v : f (x none) ≠ 0
    rintro (_|i); /-> ⊢ ‖x none‖ ≤ max R S -/ exacts [le_max_of_le_right (le_of_not_ge (mt (s _) v)), le_max_of_le_left ((norm_le_pi_norm (x ∘ some) i).trans (le_of_not_ge (mt (r _) u)))]⟩
  have T : tsupport φ ⊆ {x | R+1/t ≤ ‖x none‖} ∩ {x | ‖x ∘ some‖ ≤ R} := by
    refine closure_minimal (fun x h => ?_) (.inter (isClosed_le (by fun_prop) (by fun_prop)) (isClosed_le (by fun_prop) (by fun_prop)))
    --> x : Option ι → V;  h : x ∈ Function.support φ
    --> ⊢ x ∈ {x | R + 1 / t ≤ ‖x none‖} ∩ {x | ‖x ∘ some‖ ≤ R}
    obtain ⟨u, v⟩ := mul_ne_zero_iff.1 (show ψ (x ∘ some) * f (x none) ≠ 0 from h)
    --> u : ψ (x ∘ some) ≠ 0;  v : f (x none) ≠ 0
    exact ⟨f3 (x none) v, le_of_not_ge (mt (r (x ∘ some)) u)⟩
  have H := h.disj c none R (fun x m i => ?_) fun p u v x => ?_
  rotate_left
  --> x : Option ι → V;  m : x ∈ tsupport φ;  i : Option ι  ⊢ R < ‖x i‖ ↔ i = none
  · cases i with
    --> ⊢ R < ‖x none‖ ↔ none = none
    | none => have : R+1/t ≤ ‖x none‖ := (T m).1; simp; /-> ⊢ R < ‖x none‖ -/ linarith [one_div_pos.2 t0]
    --> i : ι  ⊢ R < ‖x (some i)‖ ↔ some i = none
    | some i => simpa using (norm_le_pi_norm (x ∘ some) i).trans (T m).2
  --> p : Equiv.Perm (Option ι);  u : ∀ (i : Option ι), s (p i) = s i;  v : p none = none;  x : Option ι → V
  --> ⊢ φ (x ∘ ⇑p) = ↑↑(Equiv.Perm.sign p) * φ x
  · obtain ⟨p, rfl⟩ : ∃ q : Equiv.Perm ι, q.optionCongr = p := ⟨p.removeNone, by simp [map_equiv_removeNone, v]; /-> ⊢ Equiv.refl (Option ι) = 1 -/ rfl⟩
    --> ⊢ φ (x ∘ ⇑(Equiv.optionCongr p)) = ↑↑(Equiv.Perm.sign (Equiv.optionCongr p)) * φ x
    rw [Equiv.optionCongr_sign, ← mul_assoc, ← k.perm p fun i => u i]; /-> ⊢ φ (x ∘ ⇑(Equiv.optionCongr p)) = ψ ((x ∘ some) ∘ ⇑p) * f (x none) -/ rfl
  --> H : 0 ≤ ∫ (x : Option ι → V), ed b n E φ x
  have m : MeasurePreserving fun x : Option ι → V => (x ∘ some, x none) :=
    MeasurePreserving.symm (MeasurableEquiv.piOptionEquivProd fun _ : Option ι => V).symm ⟨by fun_prop, Measure.pi_map_piOptionEquivProd fun _ => volume⟩
  have := H.trans ((hI (c.ed b n E).1).le ((((hI (a.ed b n E).1).prod hA).add (((hI a.pb.rsq.bi.2)).prod ((hB.cmul (1/(2*b^2))).add (hA.cmul (Fintype.card ι/b*t))))).comp m) fun x => ?_)
  --> this : 0 ≤ (∫ (x : ι → V), ed b n E ψ x) * A + (∫ (x : ι → V), ψ x ^ 2) * (1 / (2 * b ^ 2) * B + ↑(Fintype.card ι) / b * t * A)
  · grw [l] at this; refine le_of_mul_le_mul_left ?_ A0; /-> this : 0 ≤ (∫ (x : ι → V), ed b n E ψ x) * A + (∫ (x : ι → V), ψ x ^ 2) * (1 / (2 * b ^ 2) * (t * A) + ↑(Fintype.card ι) / b * t * A)  ⊢ A * 0 ≤ A * ((∫ (x : ι → V), ed b n E ψ x) + ε) -/ linear_combination this + A*ht
  --> x : Option ι → V
  --> ⊢ ed b n E φ x ≤ ed b n E ψ (x ∘ some, x none).1 * f (x ∘ some, x none).2 ^ 2 + ψ (x ∘ some, x none).1 ^ 2 * (1 / (2 * b ^ 2) * ∑ k, (fderiv ℝ f (x ∘ some, x none).2) (eu k) ^ 2 + ↑(Fintype.card ι) / b * t * f (x ∘ some, x none).2 ^ 2)
  have d1 (k) : pd φ none k x = ψ (x ∘ some) * fderiv ℝ f (x none) (eu k) := (hasD c.df ..).unique (by
    --> k : Fin 3
    --> ⊢ HasDerivAt (fun t => φ (Function.update x none (x none + t • eu k))) (ψ (x ∘ some) * (fderiv ℝ f (x none)) (eu k)) 0
    simpa [φ, Function.comp_def] using (hasD1 (f1.differentiable (by simp)) (x none) (eu k)).const_mul (ψ (x ∘ some)))
  have d2 (i k) : pd φ (some i) k x = pd ψ i k (x ∘ some) * f (x none) := (hasD c.df ..).unique (by
    --> i : ι;  k : Fin 3
    --> ⊢ HasDerivAt (fun t => φ (Function.update x (some i) (x (some i) + t • eu k))) (pd ψ i k (x ∘ some) * f (x none)) 0
    simpa [φ, Function.update_comp_eq_of_injective _ (Option.some_injective _)] using (hasD a.df i k (x ∘ some)).mul_const (f (x none)))
  have e : Ecl ck (bg (6.448/b) n) x * φ x^2 ≤ (Ecl ck (bg (6.448/b) n) (x ∘ some) + Fintype.card ι * t) * φ x^2 := by
    by_cases z : φ x = 0; /-> z : φ x = 0 -/ simp [z]
    --> z : ¬φ x = 0
    obtain ⟨u, v⟩ : R+1/t ≤ ‖x none‖ ∧ ‖x ∘ some‖ ≤ R := T (subset_closure z)
    have a : 0 ≤ pot ck (bg (6.448/b) n) (x none) := integral_nonneg fun y => by have := ind_nn (6.448/b*n) 1 y; simp only [ck, bg, Pi.zero_apply]; /-> y : V;  this : 0 ≤ ind (6.448 / b * ↑n) 1 y  ⊢ 0 ≤ 1 / ‖x none - y‖ * (1 / (6.448 / b) ^ 3 * ind (6.448 / b * ↑n) 1 y) -/ positivity
    have c := sum_le_card_nsmul univ (fun i => ck (x none - x (some i))) t fun i _ => by
      --> i : ι;  x✝ : i ∈ univ  ⊢ ck (x none - x (some i)) ≤ t
      have : 1/t ≤ ‖x none - x (some i)‖ := by grw [← norm_sub_norm_le]; /-> ⊢ 1 / t ≤ ‖x none‖ - ‖x (some i)‖ -/ linarith [show ‖x (some i)‖ ≤ _ from norm_le_pi_norm (x ∘ some) i]
      grw [ck, ← this]; /-> ⊢ 1 / (1 / t) ≤ t -/ simp
    --> c : ∑ i, ck (x none - x (some i)) ≤ #univ • t
    gcongr; simp [Ecl, prs, sum_add_distrib, ck, norm_sub_rev _ (x none)] at c ⊢; linarith
  grw [ed, e]; simp only [ed, kd, Fintype.sum_option, d1, d2, mul_pow, ← mul_sum, ← sum_mul]; simp only [φ]; apply le_of_eq; ring
def cnt (s : ι → Bool) (c : Bool) : ℕ := ∑ i, if s i = c then 1 else 0
lemma Bound.mono (p : 0 < b) {s : ι → Bool} {t : κ → Bool} (h : Bound b n E t) (l : ∀ c, cnt s c ≤ cnt t c) : Bound b n E s := by
  induction e : ∑ c, (cnt t c - cnt s c) using Nat.strong_induction_on generalizing ι with | _ m ih
  --> m : ℕ
  --> ih : ∀ m_1 < m, ∀ {ι : Type} [inst : Fintype ι] [inst_1 : DecidableEq ι] {s : ι → Bool}, (∀ (c : Bool), cnt s c ≤ cnt t c) → ∑ c, (cnt t c - cnt s c) = m_1 → Bound b n E s
  --> e : ∑ c, (cnt t c - cnt s c) = m
  by_cases! k : ∀ c, cnt s c = cnt t c
  --> k : ∀ (c : Bool), cnt s c = cnt t c
  · exact h.equiv (.ofFiberEquiv (f := s) (g := t) fun c => Fintype.equivOfCardEq (by simpa [cnt, Fintype.card_subtype] using k c)) (Equiv.ofFiberEquiv_map _)
  --> k : ∃ c, cnt s c ≠ cnt t c
  obtain ⟨c, k⟩ := k
  --> c : Bool;  k : cnt s c ≠ cnt t c
  have E (d) : cnt (Option.elim · c s) d = (if c = d then 1 else 0) + cnt s d := Fintype.sum_option _
  --> ⊢ Bound b n E✝ s
  have := l c
  --> this : cnt s c ≤ cnt t c
  exact (ih _ (s := (Option.elim · c s)) (by cases c <;> simp [E] at e ⊢ <;> omega) (fun d => by rw [E]; have := l d; grind) rfl).drop p
def eg (P : ι → ℝ) (W ψ : (ι → V) → ℝ) (x : ι → V) : ℝ := ∑ i, P i * ∑ k, pd ψ i k x^2 + W x * ψ x^2
def KV (W : (ι → V) → ℝ) := ∀ F, PB F → Integrable fun x => W x * F x
variable {W : (ι → V) → ℝ} {P : ι → ℝ}
lemma KV.eg (h : KV W) (P) (a : CC ψ) : Integrable (eg P W ψ) := (sumi fun i => (sumi fun k => (a.pd i k).pb.rsq.bi.2).const_mul _).add (h _ a.pb.rsq)
def AntiR (R : ι → ι → Prop) {𝕜 : Type} [Neg 𝕜] (ψ : (ι → V) → 𝕜) := ∀ i j, i ≠ j → R i j → ∀ x, ψ (x ∘ Equiv.swap i j) = -ψ x
def BoundG (P : ι → ℝ) (W : (ι → V) → ℝ) (R : ι → ι → Prop) := ∀ ψ, CC ψ → AntiR R ψ → 0 ≤ ∫ x, eg P W ψ x
def Ew (u : ι → ℝ) (β : V → ℝ) (x : ι → V) := 1/2 * (∑ i, ∑ j ∈ univ.erase i, u i * u j * ck (x i - x j)) - ∑ i, u i * pot ck β (x i) + 1/2 * self ck β
lemma kvE (u : ι → ℝ) (e n c E) : KV fun x => c * Ew u (bg e n) x - E := fun F h =>
  ieq ((((HI.sum univ fun i => .sum (univ.erase i) fun j => (hI (kck.pi h i j)).cmul (u i * u j)).cmul (c/2)).sub
    (((hI ((Bd.sum univ fun i => (Bd.const (u i)).mul ((kck.bd (bg_bi e n)).comp (measurable_pi_apply i))).imul h.bi.2))).cmul c)).add
    ((hI h.bi.2).cmul (c/2 * self ck (bg e n) - E))).1 fun x => by simp only [← mul_assoc, ← sum_mul, Ew]; /-> ⊢ (c / 2 * ∑ i, ∑ i_1 ∈ univ.erase i, u i * u i_1 * ck (x i - x i_1)) * F x - (c * ∑ i, u i * pot ck (bg e n) (x i)) * F x + (c / 2 * self ck (bg e n) - E) * F x = (c * (1 / 2 * ∑ i, ∑ j ∈ univ.erase i, u i * u j * ck (x i - x j) - ∑ i, u i * pot ck (bg e n) (x i) + 1 / 2 * self ck (bg e n)) - E) * F x -/ ring
lemma Ew_sub (p : ι → Prop) [DecidablePred p] (β) (x : ι → V) : Ew (fun i => if p i then 1 else 0) β x = Ecl ck β fun i : {i // p i} => x i := by
  have s (f : ι → ℝ) : ∑ i, (if p i then 1 else 0) * f i = ∑ i : {i // p i}, f i := by simp [← sum_filter, ← sum_subtype_eq_sum_filter]
  have z : ck 0 = 0 := by simp [ck]
  simp only [Ew, Ecl, prs, sum_erase_eq_sub, mem_univ, sub_self, z, mul_zero, sub_zero, mul_assoc, ← mul_sum, s]
lemma Bound.slice {p : ι → Prop} [DecidablePred p] {s : {i // p i} → Bool} {R : ι → ι → Prop} (h : Bound b n E s) (r : ∀ i j, s i = s j → R i j) :
    BoundG (fun i => 1/(2*b^2) * if p i then 1 else 0) (fun x => 1/b * Ew (fun i => if p i then 1 else 0) (bg (6.448/b) n) x - E) R := fun ψ a k => by
  --> ⊢ 0 ≤ ∫ (x : ι → V), eg (fun i => 1 / (2 * b ^ 2) * if p i then 1 else 0) (fun x => 1 / b * Ew (fun i => if p i then 1 else 0) (bg (6.448 / b) n) x - E) ψ x
  let g (y : {i // p i} → V) (z : {i // ¬p i} → V) (i) := if h : p i then y ⟨i,h⟩ else z ⟨i,h⟩
  have m : MeasurePreserving fun x : _ × _ => g x.1 x.2 := (volume_preserving_piEquivPiSubtypeProd (fun _ => V) p).symm
  --> m : MeasurePreserving (fun x => g x.1 x.2) volume volume
  rw [← ((hI ((kvE _ _ _ _ _).eg _ a)).comp m).fub'.2]
  --> ⊢ 0 ≤ ∫ (x : { i // ¬p i } → V) (x_1 : { i // p i } → V), eg … … ψ (g (x_1, x).1 (x_1, x).2)
  refine integral_nonneg fun z => ?_
  --> z : { i // ¬p i } → V  ⊢ 0 z ≤ ∫ (x : { i // p i } → V), eg … … ψ (g (x, z).1 (x, z).2)
  have G (y) (i : {i // p i}) : g y z i = y i := dif_pos i.2
  have c : CC fun y => ψ (g y z) := ⟨a.1.comp (contDiff_pi.2 fun i => by by_cases h : p i <;> simp only [g, h, dite_true, dite_false] <;> fun_prop),
    .intro (a.2.image (f := fun x (i : {i // p i}) => x i) (by fun_prop)) fun y h => by_contra fun e => h ⟨_, subset_closure e, funext (G y)⟩⟩
  refine (h _ c fun i j u v x => .trans (congrArg ψ (funext fun l => ?_)) (k i j (Subtype.coe_ne_coe.2 u) (r i j v) _)).trans_eq (icongr fun y => ?_)
  --> i j : { i // p i };  u : i ≠ j;  v : s i = s j;  x : { i // p i } → V;  l : ι
  --> ⊢ g (x ∘ ⇑(Equiv.swap i j)) z l = (g x z ∘ ⇑(Equiv.swap ↑i ↑j)) l
  · simp only [g, Function.comp]; /-> ⊢ (if h : p l then x ((Equiv.swap i j) ⟨l, ⋯⟩) else z ⟨l, ⋯⟩) = if h : p ((Equiv.swap ↑i ↑j) l) then x ⟨(Equiv.swap ↑i ↑j) l, h⟩ else z ⟨(Equiv.swap ↑i ↑j) l, h⟩ -/ grind
  --> y : { i // p i } → V  ⊢ ed b n E (fun y => ψ (g y z)) y = eg … … ψ (g (y, z).1 (y, z).2)
  have d (i k) : pd (fun y => ψ (g y z)) i k y = pd ψ i k (g y z) := (hasD c.df ..).unique <| (hasD a.df ..).congr_of_eventuallyEq <| .of_forall fun t =>
    congrArg ψ (funext fun l => by rw [G]; simp only [g, Function.update_apply]; /-> i : { i // p i };  k : Fin 3;  t : ℝ;  l : ι  ⊢ (if h : p l then if ⟨l, ⋯⟩ = i then y i + t • eu k else y ⟨l, ⋯⟩ else z ⟨l, ⋯⟩) = if l = ↑i then y i + t • eu k else if h : p l then y ⟨l, h⟩ else z ⟨l, h⟩ -/ grind)
  have s (f : ι → ℝ) : ∑ i, (if p i then 1 else 0) * f i = ∑ i : {i // p i}, f i := by simp [← sum_filter, ← sum_subtype_eq_sum_filter]
  simp only [ed, eg, kd, d, Ew_sub, G, mul_assoc, ← mul_sum, s]; /-> ⊢ 1 / (2 * b ^ 2) * ∑ x, ∑ x_1, pd ψ (↑x) x_1 (g y z) ^ 2 + 1 / b * (Ecl ck (bg (6.448 / b) n) y * ψ (g y z) ^ 2) - E * ψ (g y z) ^ 2 = 1 / (2 * b ^ 2) * ∑ x, ∑ x_1, pd ψ (↑x) x_1 (g y z) ^ 2 + ((1 / b * Ecl ck (bg (6.448 / b) n) fun i => y i) - E) * ψ (g y z) ^ 2 -/ ring
lemma BoundG.cut {R} (h : BoundG P W R) (w : KV W) (a : ContDiff ℝ (⊤:ℕ∞) ψ) (p : PB ψ) (q : ∀ i k, PB (pd ψ i k)) (r : AntiR R ψ) : 0 ≤ ∫ x, eg P W ψ x := by
  let g : ContDiffBump (0:V) := ⟨1, 2, by simp, by simp⟩
  let f (x : ι → V) := ∏ i, g (x i)
  have c : CC f := ⟨contDiff_prod fun i _ => g.contDiff.comp (by fun_prop), .intro (isCompact_univ_pi fun _ => g.hasCompactSupport) fun x h =>
    by_contra fun e => h fun i _ => subset_closure (prod_ne_zero_iff.1 e i (by simp))⟩
  have f0 : f 0 = 1 := prod_eq_one fun _ _ => g.one_of_mem_closedBall (by simp [g])
  have fs (t : ℝ) (x) (p : Equiv.Perm ι) : f (t • x ∘ p) = f (t • x) := Equiv.prod_comp p fun i => g (t • x i)
  clear_value f
  have C (t : ℝ) (h : t ≠ 0) : CC fun x => f (t•x) * ψ x := ⟨(c.1.comp (by fun_prop)).mul a, (c.2.comp_smul h).mul_right⟩
  have ad := a.differentiable (by simp); have cd := c.df
  --> ad : Differentiable ℝ ψ;  cd : Differentiable ℝ f
  have D (t : ℝ) (i k x) : pd (fun x => f (t•x) * ψ x) i k x = f (t•x) * pd ψ i k x + ψ x * (t * pd f i k (t•x)) := by
    rw [pd, fderiv_fun_mul (by fun_prop) (ad x)]; /-> ⊢ (f (t • x) • fderiv ℝ ψ x + ψ x • fderiv ℝ (fun x => f (t • x)) x) (Pi.single i (eu k)) = … -/ simp [fderiv_comp_smul, pd]
  obtain ⟨A, A0, hA⟩ := c.pb.bi.1.b
  --> A : ℝ;  A0 : 0 ≤ A;  hA : ∀ (x : ι → V), ‖f x‖ ≤ A
  choose B B0 hB using fun i k => (c.pd i k).pb.bi.1.b
  --> B : ι → Fin 3 → ℝ;  B0 : ∀ (i : ι) (k : Fin 3), 0 ≤ B i k
  --> hB : ∀ (i : ι) (k : Fin 3) (x : ι → V), ‖pd f i k x‖ ≤ B i k
  have e : ∀ᶠ t : ℝ in 𝓝[>] 0, t ∈ Set.Ioo 0 1 := Ioo_mem_nhdsGT one_pos
  refine ge_of_tendsto (tendsto_integral_filter_of_dominated_convergence (fun x => ∑ i, ‖P i‖ * ∑ k, (A * ‖pd ψ i k x‖ + B i k * ‖ψ x‖)^2 + A^2 * ‖W x * ψ x^2‖)
    (e.mono fun t m => (w.eg P (C t m.1.ne')).1) (e.mono fun t m => ae_of_all _ fun x => ?_)
    ((sumi fun i => (sumi fun k => (((q i k).norm.cmul _).add (p.norm.cmul _)).rsq.bi.2).const_mul _).add ((w _ p.rsq).norm.const_mul _)) (ae_of_all _ fun x => ?_))
    (e.mono fun t m => h _ (C t m.1.ne') fun i j u v x => by simp [fs, r i j u v])
  --> t : ℝ;  m : t ∈ Set.Ioo 0 1;  x : ι → V
  --> ⊢ ‖eg P W (fun x => f (t • x) * ψ x) x‖ ≤ ∑ i, ‖P i‖ * ∑ k, (A * ‖pd ψ i k x‖ + B i k * ‖ψ x‖) ^ 2 + A ^ 2 * ‖W x * ψ x ^ 2‖
  · refine norm_add_le_of_le (norm_sum_le_of_le _ fun i _ => norm_mul_le_of_le le_rfl (norm_sum_le_of_le _ fun k _ => ?_)) ?_
    --> i : ι;  x✝¹ : i ∈ univ;  k : Fin 3;  x✝ : k ∈ univ
    --> ⊢ ‖pd (fun x => f (t • x) * ψ x) i k x ^ 2‖ ≤ (A * ‖pd ψ i k x‖ + B i k * ‖ψ x‖) ^ 2
    · grw [norm_pow, D, norm_add_le]; simp only [norm_mul]; grw [hA, hB, show ‖t‖ ≤ 1 by simp [abs_of_pos m.1, m.2.le]]; /-> ⊢ (A * ‖pd ψ i k x‖ + ‖ψ x‖ * (1 * B i k)) ^ 2 ≤ (A * ‖pd ψ i k x‖ + B i k * ‖ψ x‖) ^ 2 -/ simp [mul_comm]
      --> ⊢ 0 ≤ B i k
      all_goals have := B0 i k; positivity
    --> ⊢ ‖W x * (fun x => f (t • x) * ψ x) x ^ 2‖ ≤ A ^ 2 * ‖W x * ψ x ^ 2‖
    · simp only [norm_mul, norm_pow]; grw [hA]; /-> ⊢ ‖W x‖ * (A * ‖ψ x‖) ^ 2 ≤ A ^ 2 * (‖W x‖ * ‖ψ x‖ ^ 2) -/ linarith
  --> x : ι → V  ⊢ Tendsto (fun n => eg P W (fun x => f (n • x) * ψ x) x) (𝓝[>] 0) (𝓝 (eg P W ψ x))
  · simp only [eg, D]
    --> ⊢ Tendsto (fun n => ∑ x_1, P x_1 * ∑ x_2, (f (n • x) * pd ψ x_1 x_2 x + ψ x * (n * pd f x_1 x_2 (n • x))) ^ 2 + W x * (f (n • x) * ψ x) ^ 2) (𝓝[>] 0) (𝓝 (∑ i, P i * ∑ k, pd ψ i k x ^ 2 + W x * ψ x ^ 2))
    have z (i k) := (c.pd i k).1.continuous
    --> z : ∀ (i : ι) (k : Fin 3), Continuous (pd f i k)
    have := cd.continuous
    --> this : Continuous f
    exact (Continuous.tendsto' (by fun_prop) 0 _ (by simp [f0])).mono_left nhdsWithin_le_nhds
lemma BoundG.cx {R} (h : BoundG P W R) (w : KV W) {Ψ : (ι → V) → ℂ} {D : ι → Fin 3 → (ι → V) → ℂ} (a : ContDiff ℝ (⊤:ℕ∞) Ψ) (p : PB Ψ) (q : ∀ i k, PB (D i k)) (r : AntiR R Ψ)
    (d : ∀ i k x, HasDerivAt (fun t : ℝ => Ψ (Function.update x i (x i + t • eu k))) (D i k x) 0) :
    0 ≤ ∑ i, P i * (∑ k, ∫ x, ‖D i k x‖^2) + ∫ x, W x * ‖Ψ x‖^2 := by
  have s (L : ℂ →L[ℝ] ℝ) (l : ∀ z, ‖L z‖ ≤ ‖z‖) : ∃ c, 0 ≤ c ∧ HI (fun x => ∑ i, P i * ∑ k, L (D i k x)^2 + W x * L (Ψ x)^2) c := by
    have A : ContDiff ℝ (⊤:ℕ∞) fun x => L (Ψ x) := L.contDiff.comp a
    have e (i k) : pd (fun x => L (Ψ x)) i k = fun x => L (D i k x) := funext fun x => (hasD (A.differentiable (by simp)) ..).unique (L.hasFDerivAt.comp_hasDerivAt _ (d i k x))
    have B {F : (ι → V) → ℂ} (h : PB F) : PB fun x => L (F x) := by
      obtain ⟨m, e, C, a, b, c⟩ := h; /-> h : BoundG P W R;  m : Measurable F;  e : V → ℝ;  C : ℝ;  a : BI e;  b : 0 ≤ C;  c : ∀ (x : ι → V), ‖F x‖ ≤ C * ∏ i, ‖e (x i)‖ -/ exact ⟨L.measurable.comp m, e, C, a, b, fun x => (l _).trans (c x)⟩
    refine ⟨_, ?_, hI ((sumi fun i => (sumi fun k => (B (q i k)).rsq.bi.2).const_mul _).add (w _ (B p).rsq))⟩
    --> ⊢ 0 ≤ ∫ (x : ι → V), ∑ i, P i * ∑ k, L (D i k x) ^ 2 + W x * L (Ψ x) ^ 2
    simpa only [eg, e] using h.cut w A (B p) (fun i k => e i k ▸ B (q i k)) fun i j u v x => by simp [r i j u v]
  obtain ⟨c, c0, x⟩ := s Complex.reCLM Complex.abs_re_le_norm
  --> c : ℝ;  c0 : 0 ≤ c
  --> x : HI (fun x => ∑ i, P i * ∑ k, Complex.reCLM (D i k x) ^ 2 + W x * Complex.reCLM (Ψ x) ^ 2) c
  obtain ⟨e, e0, y⟩ := s Complex.imCLM Complex.abs_im_le_norm
  --> e : ℝ;  e0 : 0 ≤ e
  --> y : HI (fun x => ∑ i, P i * ∑ k, Complex.imCLM (D i k x) ^ 2 + W x * Complex.imCLM (Ψ x) ^ 2) e
  refine (add_nonneg c0 e0).trans ((x.add y).le ((HI.sum _ fun i => (HI.sum _ fun k => hI (q i k).sq.bi.2).cmul _).add (hI (w _ p.sq))) fun x => le_of_eq ?_)
  --> x : ι → V
  --> ⊢ ∑ i, P i * ∑ k, Complex.reCLM (D i k x) ^ 2 + W x * Complex.reCLM (Ψ x) ^ 2 + (∑ i, P i * ∑ k, Complex.imCLM (D i k x) ^ 2 + W x * Complex.imCLM (Ψ x) ^ 2) = ∑ i, P i * ∑ i_1, ‖D i i_1 x‖ ^ 2 + W x * ‖Ψ x‖ ^ 2
  simp [Complex.sq_norm, Complex.normSq_apply, ← pow_two, sum_add_distrib, mul_add]; /-> ⊢ ∑ i, P i * ∑ k, (D i k x).re ^ 2 + W x * (Ψ x).re ^ 2 + (∑ i, P i * ∑ k, (D i k x).im ^ 2 + W x * (Ψ x).im ^ 2) = ∑ x_1, P x_1 * ∑ x_2, (D x_1 x_2 x).re ^ 2 + ∑ x_1, P x_1 * ∑ x_2, (D x_1 x_2 x).im ^ 2 + (W x * (Ψ x).re ^ 2 + W x * (Ψ x).im ^ 2) -/ ring
lemma cnt_std (N c) : N/2 ≤ cnt (std N (N/2)) c := by
  have a : cnt (std N (N/2)) true = N/2 := by simp [cnt, std, Fin.card_filter_val_lt]; /-> ⊢ N / 2 ≤ N -/ omega
  have : ∑ c, cnt (std N (N/2)) c = N := by unfold cnt; rw [sum_comm]; simp only [sum_ite_eq]; /-> ⊢ (∑ x, if std N (N / 2) x ∈ univ then 1 else 0) = N -/ simp
  simp at this; /-> this : cnt (std N (N / 2)) true + cnt (std N (N / 2)) false = N -/ cases c <;> omega
def Cs (b E : ℝ) (M : ℕ) := |E| + 1/b * ((1/(6.448/b)^3*π + 1/√π) * M)
def tw (u : Bool → ℝ) : Bool ⊕ κ → ℝ := Sum.elim u 0
def dl (c d : Bool) : ℝ := if d = c then 1 else 0
lemma Bound.tag (p : 0 < b) (h : Bound b n E (std (n^3) (n^3/2))) {ν δ : ℝ} (q : 0 < δ) (l : ν + δ ≤ n^3/2) (τ : ι → Bool ⊕ κ) :
    BoundG (fun i => 1/(2*b^2) * tw 1 (τ i)) (fun x => 1/b * Ew (fun i => tw 1 (τ i)) (bg (6.448/b) n) x - (E - Cs b E (Fintype.card ι)/δ^2 * ∑ c, (∑ i, tw (dl c) (τ i) - ν)^2))
      fun i j => τ i = τ j := by
  have e (t : Bool ⊕ κ) : tw 1 t = if t.isLeft then 1 else 0 := by cases t <;> rfl
  simp only [e]
  --> ⊢ BoundG (fun i => 1 / (2 * b ^ 2) * if (τ i).isLeft = true then 1 else 0) (fun x => 1 / b * Ew (fun i => if (τ i).isLeft = true then 1 else 0) (bg (6.448 / b) n) x - …) fun i j => τ i = τ j
  let s (i : {i // (τ i).isLeft}) := (τ i).elim id fun _ => true
  refine Bound.slice (s := s) (fun ψ a k => ?_) fun ⟨i,u⟩ ⟨j,v⟩ => by
    --> x✝¹ x✝ : { i // (τ i).isLeft = true };  i : ι;  u : (τ i).isLeft = true;  j : ι
    --> v : (τ j).isLeft = true  ⊢ s ⟨i, u⟩ = s ⟨j, v⟩ → τ ↑⟨i, u⟩ = τ ↑⟨j, v⟩
    obtain ⟨_, u⟩ := Sum.isLeft_iff.1 u; obtain ⟨_, v⟩ := Sum.isLeft_iff.1 v; /-> w✝¹ : Bool;  u : τ i = Sum.inl w✝¹;  w✝ : Bool;  v : τ j = Sum.inl w✝  ⊢ s ⟨i, u✝⟩ = s ⟨j, v✝⟩ → τ ↑⟨i, u✝⟩ = τ ↑⟨j, v✝⟩ -/ simp [s, u, v]
  --> ψ : ({ i // (τ i).isLeft = true } → V) → ℝ;  a : CC ψ;  k : Anti s ψ
  --> ⊢ 0 ≤ ∫ (x : { i // (τ i).isLeft = true } → V), ed b n … ψ x
  have c (c) : ∑ i, tw (dl c) (τ i) = cnt s c := by
    simp only [cnt, s, Nat.cast_sum]
    --> ⊢ ∑ i, tw (dl c) (τ i) = ∑ x, ↑(if Sum.elim id (fun x => true) (τ ↑x) = c then 1 else 0)
    rw [← sum_subtype {i | (τ i).isLeft} (by simp) fun i => ((if (τ i).elim id (fun _ => true) = c then 1 else 0 : ℕ) : ℝ), sum_filter]
    --> ⊢ ∑ i, tw (dl c) (τ i) = ∑ a, if (τ a).isLeft = true then ↑(if Sum.elim id (fun x => true) (τ a) = c then 1 else 0) else 0
    sc i; cases τ i <;> simp [tw, dl]; /-> i : ι;  x✝ : i ∈ univ  ⊢ (if val✝ = c then 1 else 0) = ↑(if val✝ = c then 1 else 0) -/ split_ifs <;> simp_all
  have C : 0 ≤ Cs b E (Fintype.card ι) := by unfold Cs; /-> ⊢ 0 ≤ |E| + 1 / b * ((1 / (6.448 / b) ^ 3 * π + 1 / √π) * ↑(Fintype.card ι)) -/ positivity
  simp only [c, (a.ed ..).2]
  --> ⊢ 0 ≤ ((1 / (2 * b ^ 2) * ∫ (x : { i // (τ i).isLeft = true } → V), kd ψ x) + 1 / b * ∫ (x : { i // (τ i).isLeft = true } → V), Ecl ck (bg (6.448 / b) n) x * ψ x ^ 2) - (E - Cs b E (Fintype.card ι) / δ ^ 2 * ∑ x, (↑(cnt s x) - ν) ^ 2) * ∫ (x : { i // (τ i).isLeft = true } → V), ψ x ^ 2
  by_cases! o : ∀ c, cnt s c ≤ n^3/2
  --> o : ∀ (c : Bool), cnt s c ≤ n ^ 3 / 2
  · have := h.mono p (fun c => (o c).trans (cnt_std ..)) ψ a k
    --> this : 0 ≤ ∫ (x : { i // (τ i).isLeft = true } → V), ed b n E ψ x
    rw [(a.ed ..).2] at this; refine this.trans ?_; gcongr; /-> this : 0 ≤ ((1 / (2 * b ^ 2) * ∫ (x : { i // (τ i).isLeft = true } → V), kd ψ x) + 1 / b * ∫ (x : { i // (τ i).isLeft = true } → V), Ecl ck (bg (6.448 / b) n) x * ψ x ^ 2) - E * ∫ (x : { i // (τ i).isLeft = true } → V), ψ x ^ 2  ⊢ E - Cs b E (Fintype.card ι) / δ ^ 2 * ∑ x, (↑(cnt s x) - ν) ^ 2 ≤ E -/ exact sub_le_self _ (by positivity)
  --> o : ∃ c, n ^ 3 / 2 < cnt s c
  obtain ⟨c, o⟩ := o
  --> c : Bool;  o : n ^ 3 / 2 < cnt s c
  have o : (n^3 : ℝ) ≤ 2 * cnt s c := by norm_cast; /-> ⊢ n ^ 3 ≤ 2 * cnt s c -/ omega
  have o : δ^2 ≤ ∑ c, (cnt s c - ν)^2 := le_trans (by gcongr; linarith) (single_le_sum (f := fun c => (cnt s c - ν)^2) (fun _ _ => sq_nonneg _) (mem_univ c))
  have := integral_mono_ae (a.pb.rsq.bi.2.const_mul _) (kck.ecl (bg_bi ..) a.pb.rsq) (ae_inj.mono fun x i => mul_le_mul_of_nonneg_right (stable (e := 6.448/b) (by positivity) n i) (sq_nonneg (ψ x)))
  --> this : ∫ (x : { i // (τ i).isLeft = true } → V), -((1 / (6.448 / b) ^ 3 * π + 1 / √π) * ↑(Fintype.card { i // (τ i).isLeft = true })) * ψ x ^ 2 ≤ ∫ (x : { i // (τ i).isLeft = true } → V), Ecl ck (bg (6.448 / b) n) x * ψ x ^ 2
  grw [← o, ← this, integral_const_mul, div_mul_cancel₀ _ (by positivity : δ^2 ≠ 0), Cs, ← le_abs_self, Fintype.card_subtype_le]
  --> ⊢ 0 ≤ … + 1 / b * (-((1 / (6.448 / b) ^ 3 * π + 1 / √π) * ↑(Fintype.card ι)) * ∫ (a : { i // (τ i).isLeft = true } → V), ψ a ^ 2) - (E - (E + 1 / b * ((1 / (6.448 / b) ^ 3 * π + 1 / √π) * ↑(Fintype.card ι)))) * …
  have : 0 ≤ 1/(2*b^2) * ∫ x, kd ψ x := by unfold kd; /-> ⊢ 0 ≤ 1 / (2 * b ^ 2) * ∫ (x : { i // (τ i).isLeft = true } → V), ∑ i, ∑ k, pd ψ i k x ^ 2 -/ positivity
  linarith only [this]
end
end J
end
end

/-! # Slater-Condon rules, with dilation of nonorthonormal orbitals -/
section
open MeasureTheory Finset Filter Topology
open scoped Real ComplexConjugate RealInnerProductSpace
open Complex (I)
set_option maxHeartbeats 1000000  set_option autoImplicit false
noncomputable section
namespace J
def dk (k : Fin 3) (f : V → ℂ) (x : V) : ℂ := fderiv ℝ f x (eu k)
structure Nice (f : V → ℂ) : Prop where
  d : ContDiff ℝ (⊤:ℕ∞) f
  b : BI f
  k : ∀ k, BI (dk k f)
lemma Nice.df {f} (h : Nice f) : Differentiable ℝ f := h.1.differentiable (by simp)
lemma Nice.hd {f} (h : Nice f) (k x) : HasDerivAt (fun t : ℝ => f (x+t•eu k)) (dk k f x) 0 := (h.df x).hasFDerivAt.hasLineDerivAt _
lemma Nice.dc {f} (h : Nice f) (c k) : dk k (fun x => c * f x) = fun x => c * dk k f x := by ext x; /-> x : V  ⊢ dk k (fun x => c * f x) x = c * dk k f x -/ simp [dk, fderiv_const_mul (h.df x)]
lemma Nice.cmul {f} (h : Nice f) (c) : Nice fun x => c * f x := ⟨contDiff_const.mul h.1, h.2.cmul c, fun k => h.dc c k ▸ (h.3 k).cmul c⟩
def cp (f g : V → ℂ) (x : V) : ℂ := conj (f x) * g x
lemma BI.cp {f g} (h : BI f) (k : BI g) : BI (cp f g) := h.cj.mul k.1
def DD (k : V → ℝ) (f g : V → ℂ) : ℂ := ∫ p : V × V, k (p.1-p.2) * (f p.1 * g p.2)
lemma Kato.dd {k} {f g : V → ℂ} (h : Kato k) (a : BI f) (b : BI g) : HI (fun p : V × V => k (p.1-p.2) * (f p.1 * g p.2)) (DD k f g) := by
  refine ⟨?_, by rw [DD]⟩
  --> ⊢ Integrable (fun p => ↑(k (p.1 - p.2)) * (f p.1 * g p.2)) volume
  have := h.two (u := fun x => x) a b.2 measurable_id'
  --> this : Integrable (fun p => ↑(k (p.1 - p.2)) * (f p.1 * g p.2)) volume
  exact this
section
variable {ι S T : Type} [Fintype ι] [DecidableEq ι] [Fintype S] [DecidableEq S] [Fintype T]
lemma prod1 (p : ι) (a b : ι → ℂ) : ∏ j, (if j = p then a j else b j) = a p * ∏ j ∈ univ.erase p, b j := by
  rw [← mul_prod_erase _ _ (mem_univ p), if_pos rfl]; congr 1; /-> ⊢ (∏ x ∈ univ.erase p, if x = p then a x else b x) = ∏ j ∈ univ.erase p, b j -/ exact prod_congr rfl fun j m => if_neg (ne_of_mem_erase m)
lemma sum1 (i : ι) (G : S → ℂ) (H : S → ι → S → ℂ) : ∑ τ : ι → S, G (τ i) * ∏ k ∈ univ.erase i, H (τ i) k (τ k) = ∑ y, G y * ∏ k ∈ univ.erase i, ∑ w, H y k w := by
  have E (y) := Fintype.prod_sum fun j t => if j = i then if t = y then 1 else 0 else H y j t
  --> E : ∀ (y : S), (∏ i_1, ∑ j, if i_1 = i then if j = y then 1 else 0 else H y i_1 j) = ∑ x, ∏ i_1, if i_1 = i then if x i_1 = y then 1 else 0 else H y i_1 (x i_1)
  simp only [sum_ite_irrel, prod1, Fintype.sum_ite_eq', one_mul] at E
  --> E : ∀ (y : S), ∏ j ∈ univ.erase i, ∑ x, H y j x = ∑ x, (if x i = y then 1 else 0) * ∏ j ∈ univ.erase i, H y j (x j)
  simp only [E, mul_sum]; rw [sum_comm]; /-> ⊢ … = ∑ y, ∑ x, G x * ((if y i = x then 1 else 0) * ∏ j ∈ univ.erase i, H x j (y j)) -/ simp
lemma sum2 {i j : ι} (m : j ∈ univ.erase i) (G : S → S → ℂ) (H : S → S → ι → S → ℂ) : ∑ τ : ι → S, G (τ i) (τ j) * ∏ k ∈ (univ.erase i).erase j, H (τ i) (τ j) k (τ k) =
    ∑ y, ∑ z, G y z * ∏ k ∈ (univ.erase i).erase j, ∑ w, H y z k w := by
  have P (x y z : ι → ℂ) : ∏ k, (if k = i then x k else if k = j then y k else z k) = x i * (y j * ∏ j ∈ (univ.erase i).erase j, z j) := by
    rw [prod1, ← mul_prod_erase _ _ m, if_pos rfl]; congr 2; /-> ⊢ (∏ x ∈ (univ.erase i).erase j, if x = j then y x else z x) = ∏ j ∈ (univ.erase i).erase j, z j -/ exact prod_congr rfl fun j m => if_neg (ne_of_mem_erase m)
  have E (y z) := Fintype.prod_sum fun k t => if k = i then if t = y then 1 else 0 else if k = j then if t = z then 1 else 0 else H y z k t
  --> E : ∀ (y z : S), (∏ i_1, ∑ j_1, if i_1 = i then if j_1 = y then 1 else 0 else if i_1 = j then if j_1 = z then 1 else 0 else H y z i_1 j_1) = ∑ x, ∏ i_1, if i_1 = i then if x i_1 = y then 1 else 0 else if i_1 = j then if x i_1 = z then 1 else 0 else H y z i_1 (x i_1)
  simp only [sum_ite_irrel, P, Fintype.sum_ite_eq', one_mul] at E
  --> E : ∀ (y z : S), ∏ j ∈ (univ.erase i).erase j, ∑ x, H y z j x = ∑ x, (if x i = y then 1 else 0) * ((if x j = z then 1 else 0) * ∏ j ∈ (univ.erase i).erase j, H y z j (x j))
  simp only [E, mul_sum]; rw [sum_comm_cycle]; /-> ⊢ … = ∑ z, ∑ x, ∑ y, G x y * ((if z i = x then 1 else 0) * ((if z j = y then 1 else 0) * ∏ j ∈ (univ.erase i).erase j, H x y j (z j))) -/ simp
lemma Kato.ten {k} (h : Kato k) {f : ι → V → ℂ} (a : ∀ i, BI (f i)) {p q} (e : q ≠ p) :
    HI (fun x : ι → V => k (x p - x q) * ∏ j, f j (x j)) (DD k (f p) (f q) * ∏ j ∈ (univ.erase p).erase q, ∫ x, f j x) := by
  have H := hI (h.two (u := fun x : {j // ¬j = p} → V => x ⟨q,e⟩) (a p) (BI.pi fun j : {j // ¬j = p} => a j).2 (by fun_prop))
  --> H : HI (fun p_1 => ↑(k (p_1.1 - p_1.2 ⟨q, e⟩)) * (f p p_1.1 * ∏ i, f (↑i) (p_1.2 i))) (∫ (x : V × ({ j // ¬j = p } → V)), ↑(k (x.1 - x.2 ⟨q, e⟩)) * (f p x.1 * ∏ i, f (↑i) (x.2 i)))
  refine (H.comp (mp_one p)).eq (fun x => by rw [Fintype.prod_eq_mul_prod_subtype_ne _ p]; rfl) (H.fub'.2.symm.trans ?_)
  --> ⊢ ∫ (x : { j // ¬j = p } → V) (x_1 : V), ↑(k ((x_1, x).1 - (x_1, x).2 ⟨q, e⟩)) * (f p (x_1, x).1 * ∏ i, f (↑i) ((x_1, x).2 i)) = DD k (f p) (f q) * …
  let g (j y) := (if j = q then ∫ x, k (x-y) * f p x else 1) * f j y
  refine (icongr fun x => ?_).trans ((integral_fintype_prod_volume_eq_prod fun j : {j // ¬j = p} => g j).trans ?_)
  --> x : { j // ¬j = p } → V  ⊢ ∫ (x_1 : V), … = ∏ i, g (↑i) (x i)
  · simp only [← mul_assoc, integral_mul_const, g, prod_mul_distrib]; congr 1
    --> ⊢ ∫ (a : V), ↑(k (a - x ⟨q, e⟩)) * f p a = ∏ x_1, if ↑x_1 = q then ∫ (x_2 : V), ↑(k (x_2 - x x_1)) * f p x_2 else 1
    rw [Fintype.prod_eq_single ⟨q,e⟩ fun j n => if_neg fun h => n (Subtype.ext h), if_pos rfl]; /-> ⊢ ∫ (a : V), ↑(k (a - x ⟨q, e⟩)) * f p a = ∫ (x_1 : V), ↑(k (x_1 - x ⟨q, e⟩)) * f p x_1 -/ rfl
  --> ⊢ ∏ i, ∫ (x : V), g (↑i) x = DD k (f p) (f q) * ∏ j ∈ (univ.erase p).erase q, ∫ (x : V), f j x
  rw [← prod_subtype (univ.erase p) (by simp) fun j => ∫ y, g j y, ← mul_prod_erase (a := q) _ _ (by simp [e]), ← (h.dd (a p) (a q)).fub'.2]; congr 1
  --> ⊢ ∫ (y : V), g q y = ∫ (x : V) (x_1 : V), ↑(k ((x_1, x).1 - (x_1, x).2)) * (f p (x_1, x).1 * f q (x_1, x).2)
  · simp [g, ← mul_assoc, integral_mul_const]
  --> ⊢ ∏ x ∈ (univ.erase p).erase q, ∫ (y : V), g x y = ∏ j ∈ (univ.erase p).erase q, ∫ (x : V), f j x
  · exact prod_congr rfl fun j m => by simp [g, ne_of_mem_erase m]
def sg (p : Equiv.Perm ι) : ℂ := (p.sign : ℤ)
lemma sg_sum (F : Equiv.Perm ι → Equiv.Perm ι → ℂ) {c} (h : ∀ p, ∑ r, sg r * F p (r*p) = c) : ∑ p, ∑ q, conj (sg p) * sg q * F p q = Fintype.card (Equiv.Perm ι) * c := by
  refine (sum_congr rfl (g := fun _ => c) fun p _ => ?_).trans (by simp)
  --> p : Equiv.Perm ι;  x✝ : p ∈ univ  ⊢ ∑ q, (starRingEnd ℂ) (sg p) * sg q * F p q = c
  rw [← h p, ← Equiv.sum_comp (.mulRight p)]; sc r; /-> r : Equiv.Perm ι;  x✝ : r ∈ univ  ⊢ (starRingEnd ℂ) (sg p) * sg ((Equiv.mulRight p) r) * F p ((Equiv.mulRight p) r) = sg r * F p (r * p) -/ obtain u|u := Int.units_eq_one_or p.sign <;> simp [sg, u]
def EX (c : (ι → S) → ℂ) (s : Finset ι) (A : (ι → S) → (ι → S) → ℂ) : ℂ := ∑ t, ∑ u, conj (c t) * c u * (A t u * ∏ k ∈ s, if t k = u k then 1 else 0)
def AS (c : (ι → S) → ℂ) (f : ι → ι × S → V → ℂ) (x : ι → V) : ℂ := ∑ t, c t * ∑ p, sg p * ∏ j, f j (p j, t (p j)) (x j)
def BS (c : (ι → S) → ℂ) (F : (ι → ι × S) → (ι → ι × S) → ℂ) : ℂ := ∑ t, ∑ u, conj (c t) * c u * ∑ p, ∑ q, conj (sg p) * sg q * F (fun j => (p j, t (p j))) fun j => (q j, u (q j))
variable (c : (ι → S) → ℂ)
lemma AS_hi {f : ι → ι × S → V → ℂ} {w : (ι → V) → ℝ} {F : (ι → ι × S) → (ι → ι × S) → ℂ} (h : ∀ a b, HI (fun x => w x * ∏ j, cp (f j (a j)) (f j (b j)) (x j)) (F a b)) :
    HI (fun x => w x * ‖AS c f x‖^2) (BS c F).re := by
  refine (HI.sum _ fun t => .sum _ fun u => (HI.sum _ fun p => .sum _ fun q => (h _ _).cmul _).cmul _).re.eq (fun x => ?_) rfl
  --> x : ι → V
  --> ⊢ (∑ i, ∑ i_1, (starRingEnd ℂ) (c i) * c i_1 * ∑ i_2, ∑ i_3, (starRingEnd ℂ) (sg i_2) * sg i_3 * (↑(w x) * ∏ j, cp (f j (i_2 j, i (i_2 j))) (f j (i_3 j, i_1 (i_3 j))) (x j))).re = w x * ‖AS c f x‖ ^ 2
  trans (w x * (conj (AS c f x) * AS c f x)).re; swap; rw [cjmul]; /-> ⊢ (↑(w x) * ↑(‖AS c f x‖ ^ 2)).re = w x * ‖AS c f x‖ ^ 2 -/ norm_cast
  --> ⊢ … = (↑(w x) * ((starRingEnd ℂ) (AS c f x) * AS c f x)).re
  congr 1; simp only [AS, map_sum, map_mul, map_prod, sum_mul_sum, mul_mul_mul_comm (conj _)]; simp only [mul_sum, cp, prod_mul_distrib]; sc t u p q; ring
lemma BS_sum {κ : Type} (s : Finset κ) (F : κ → (ι → ι × S) → (ι → ι × S) → ℂ) : ∑ i ∈ s, (BS c (F i)).re = (BS c fun a b => ∑ i ∈ s, F i a b).re := by
  rw [← Complex.re_sum]; congr 1; simp only [BS, mul_sum]; rw [sum_comm]; sc t; rw [sum_comm]; sc u; rw [sum_comm]; sc p; /-> t : ι → S;  x✝² : t ∈ univ;  u : ι → S;  x✝¹ : u ∈ univ;  p : Equiv.Perm ι;  x✝ : p ∈ univ  ⊢ ∑ x ∈ s, ∑ i, (starRingEnd ℂ) (c t) * c u * ((starRingEnd ℂ) (sg p) * sg i * F x (fun j => (p j, t (p j))) fun j => (i j, u (i j))) = ∑ x, ∑ i ∈ s, (starRingEnd ℂ) (c t) * c u * ((starRingEnd ℂ) (sg p) * sg x * F i (fun j => (p j, t (p j))) fun j => (x j, u (x j))) -/ rw [sum_comm]
lemma BS_mul (r : ℝ) (F) : r * (BS c F).re = (BS c fun a b => r * F a b).re := by
  rw [← Complex.re_ofReal_mul]; /-> ⊢ (↑r * BS c F).re = (BS c fun a b => ↑r * F a b).re -/ simp only [BS, mul_sum, mul_left_comm (r:ℂ)]
def de (a b : ι × S) : ℂ := if a = b then 1 else 0
lemma de_sum (s : Finset ι) (t u : ι → S) (A : Equiv.Perm ι → ℂ) (G : Finset (Equiv.Perm ι)) (h : ∀ r, r ∈ G ↔ ∀ k ∈ s, k = r k) :
    ∑ r, sg r * (A r * ∏ k ∈ s, de (k, t k) (r k, u (r k))) = (∑ r ∈ G, sg r * A r) * ∏ k ∈ s, if t k = u k then 1 else 0 := by
  rw [← sum_subset (subset_univ G), sum_mul]
  --> ⊢ ∑ x ∈ G, sg x * (A x * ∏ k ∈ s, de (k, t k) (x k, u (x k))) = ∑ i ∈ G, sg i * A i * ∏ k ∈ s, if t k = u k then 1 else 0
  · refine sum_congr rfl fun r m => ?_; rw [mul_assoc]; congr 2; /-> r : Equiv.Perm ι;  m : r ∈ G  ⊢ ∏ k ∈ s, de (k, t k) (r k, u (r k)) = ∏ k ∈ s, if t k = u k then 1 else 0 -/ exact prod_congr rfl fun k l => by simp [de, ← (h r).1 m k l]
  --> ⊢ ∀ x ∈ univ, x ∉ G → sg x * (A x * ∏ k ∈ s, de (k, t k) (x k, u (x k))) = 0
  · intro r _ m; rw [h] at m; push Not at m; obtain ⟨k, l, e⟩ := m; rw [prod_eq_zero l (by simp [de, e])]; /-> r : Equiv.Perm ι;  a✝ : r ∈ univ;  k : ι;  l : k ∈ s;  e : k ≠ r k  ⊢ sg r * (A r * 0) = 0 -/ simp
lemma BS0 : BS c (fun a b => ∏ j, de (a j) (b j)) = Fintype.card (Equiv.Perm ι) * EX c univ fun _ _ => 1 := by
  simp only [EX, mul_sum]; sc t u; rw [mul_left_comm]; congr 1; refine sg_sum _ fun p => ?_
  --> t : ι → S;  x✝¹ : t ∈ univ;  u : ι → S;  x✝ : u ∈ univ;  p : Equiv.Perm ι
  --> ⊢ (∑ r, sg r * (fun a b => ∏ j, de (a j) (b j)) (fun j => (p j, t (p j))) fun j => ((r * p) j, u ((r * p) j))) = 1 * ∏ k, if t k = u k then 1 else 0
  refine .trans ?_ ((de_sum univ t u 1 {1} (by simp [Equiv.ext_iff, eq_comm])).trans (by simp [sg]))
  --> ⊢ … = ∑ r, sg r * (1 r * ∏ k, de (k, t k) (r k, u (r k)))
  sc r; symm; rw [← Equiv.prod_comp p]; /-> r : Equiv.Perm ι;  x✝ : r ∈ univ  ⊢ sg r * (1 r * ∏ i, de (p i, t (p i)) (r (p i), u (r (p i)))) = … -/ simp
lemma BS1 (A : ι × S → ι × S → ℂ) : BS c (fun a b => ∑ i, A (a i) (b i) * ∏ j ∈ univ.erase i, de (a j) (b j)) =
    Fintype.card (Equiv.Perm ι) * ∑ i, EX c (univ.erase i) fun t u => A (i, t i) (i, u i) := by
  unfold EX; rw [sum_comm, mul_sum]; sc t; symm; rw [sum_comm, mul_sum]; symm; sc u; rw [← mul_sum, mul_left_comm]; congr 1; refine sg_sum _ fun p => ?_
  --> t : ι → S;  x✝¹ : t ∈ univ;  u : ι → S;  x✝ : u ∈ univ;  p : Equiv.Perm ι
  --> ⊢ (∑ r, sg r * (fun a b => …) (fun j => (p j, t (p j))) fun j => ((r * p) j, u ((r * p) j))) = ∑ i, (fun t u => A (i, t i) (i, u i)) t u * ∏ k ∈ univ.erase i, if t k = u k then 1 else 0
  simp only [mul_sum]; rw [sum_comm]; refine Fintype.sum_equiv p _ _ fun i => ?_
  --> i : ι
  --> ⊢ ∑ x, sg x * (A (p i, t (p i)) ((x * p) i, u ((x * p) i)) * ∏ x_1 ∈ univ.erase i, de (p x_1, t (p x_1)) ((x * p) x_1, u ((x * p) x_1))) = A (p i, t (p i)) (p i, u (p i)) * ∏ k ∈ univ.erase (p i), if t k = u k then 1 else 0
  refine .trans ?_ ((de_sum (univ.erase (p i)) t u (fun r => A (p i, t (p i)) (r (p i), u (r (p i)))) {1} fun r => by simp [Equiv.ext_iff]; exact ⟨by grind, fun h x => by have := h (r x); rw [r.injective.eq_iff] at this; have := h x; grind⟩).trans (by simp [sg]))
  --> ⊢ … = ∑ r, sg r * (A (p i, t (p i)) (r (p i), u (r (p i))) * ∏ k ∈ univ.erase (p i), de (k, t k) (r k, u (r k)))
  sc r; congr 2; /-> r : Equiv.Perm ι;  x✝ : r ∈ univ  ⊢ ∏ x ∈ univ.erase i, de (p x, t (p x)) ((r * p) x, u ((r * p) x)) = … -/ exact prod_equiv p (by simp) (by simp)
lemma BS2 (A : ι × S → ι × S → ι × S → ι × S → ℂ) : BS c (fun a b => ∑ i, ∑ l ∈ univ.erase i, A (a i) (b i) (a l) (b l) * ∏ j ∈ (univ.erase i).erase l, de (a j) (b j)) =
    Fintype.card (Equiv.Perm ι) * ∑ i, ∑ j ∈ univ.erase i, EX c ((univ.erase i).erase j) fun t u => A (i, t i) (i, u i) (j, t j) (j, u j) - A (i, t i) (j, u j) (j, t j) (i, u i) := by
  simp only [EX, sum_comm (γ := ι) (α := ι → S), ← mul_sum]; rw [mul_sum]; sc t; rw [mul_sum]; sc u; rw [mul_left_comm]; congr 1; refine sg_sum _ fun p => ?_
  --> t : ι → S;  x✝¹ : t ∈ univ;  u : ι → S;  x✝ : u ∈ univ;  p : Equiv.Perm ι
  --> ⊢ (∑ r, sg r * (fun a b => …) (fun j => (p j, t (p j))) fun j => ((r * p) j, u ((r * p) j))) = ∑ i, ∑ i_1 ∈ univ.erase i, (A (i, t i) (i, u i) (i_1, t i_1) (i_1, u i_1) - A (i, t i) (i_1, u i_1) (i_1, t i_1) (i, u i)) * ∏ k ∈ (univ.erase i).erase i_1, if t k = u k then 1 else 0
  simp only [mul_sum]; rw [sum_comm]; refine Fintype.sum_equiv p _ _ fun i => ?_; rw [sum_comm]; refine sum_equiv p (by simp) fun j m => ?_
  --> i j : ι;  m : j ∈ univ.erase i
  --> ⊢ ∑ x, sg x * (A (p i, t (p i)) ((x * p) i, u ((x * p) i)) (p j, t (p j)) ((x * p) j, u ((x * p) j)) * ∏ x_1 ∈ (univ.erase i).erase j, de (p x_1, t (p x_1)) ((x * p) x_1, u ((x * p) x_1))) = (A (p i, t (p i)) (p i, u (p i)) (p j, t (p j)) (p j, u (p j)) - A (p i, t (p i)) (p j, u (p j)) (p j, t (p j)) (p i, u (p i))) * ∏ k ∈ (univ.erase (p i)).erase (p j), if t k = u k then 1 else 0
  have e : p i ≠ p j := p.injective.ne (ne_of_mem_erase m).symm
  refine .trans ?_ ((de_sum ((univ.erase (p i)).erase (p j)) t u (fun r => A (p i, t (p i)) (r (p i), u (r (p i))) (p j, t (p j)) (r (p j), u (r (p j)))) {.swap (p i) (p j), 1} fun r => ?_).trans ?_)
  --> ⊢ … = ∑ r, sg r * (A (p i, t (p i)) (r (p i), u (r (p i))) (p j, t (p j)) (r (p j), u (r (p j))) * ∏ k ∈ (univ.erase (p i)).erase (p j), de (k, t k) (r k, u (r k)))
  · sc r; congr 2; /-> r : Equiv.Perm ι;  x✝ : r ∈ univ  ⊢ ∏ x ∈ (univ.erase i).erase j, de (p x, t (p x)) ((r * p) x, u ((r * p) x)) = … -/ exact prod_equiv p (by simp) (by simp)
  --> r : Equiv.Perm ι  ⊢ r ∈ {Equiv.swap (p i) (p j), 1} ↔ ∀ k ∈ (univ.erase (p i)).erase (p j), k = r k
  · generalize p i = x, p j = y at e ⊢; simp [Equiv.ext_iff, Equiv.swap_apply_def]
    --> x y : ι;  e : x ≠ y
    --> ⊢ ((∀ (x_1 : ι), r x_1 = if x_1 = x then y else if x_1 = y then x else x_1) ∨ ∀ (x : ι), r x = x) ↔ ∀ (k : ι), ¬k = y → ¬k = x → k = r k
    refine ⟨by grind, fun h => ?_⟩
    --> h : ∀ (k : ι), ¬k = y → ¬k = x → k = r k
    --> ⊢ (∀ (x_1 : ι), r x_1 = if x_1 = x then y else if x_1 = y then x else x_1) ∨ ∀ (x : ι), r x = x
    have a := h (r x); have b := h (r y); have c := r.injective.ne e; simp only [r.injective.eq_iff] at a b
    --> c : r x ≠ r y;  a : ¬r x = y → ¬r x = x → x = r x;  b : ¬r y = y → ¬r y = x → y = r y
    by_cases r x = x; exacts [.inr fun z => by
      --> h✝ : r x = x;  z : ι  ⊢ r z = z
      by_cases u : z = x; grind; by_cases v : z = y; grind; exact (h z v u).symm, .inl fun z => by have := h z; /-> h✝ : ¬r x = x;  z : ι;  this : ¬z = y → ¬z = x → z = r z  ⊢ r z = if z = x then y else if z = y then x else z -/ grind]
  --> ⊢ ((∑ r ∈ {Equiv.swap (p i) (p j), 1}, sg r * A (p i, t (p i)) (r (p i), u (r (p i))) (p j, t (p j)) (r (p j), u (r (p j)))) * …) = (A (p i, t (p i)) (p i, u (p i)) (p j, t (p j)) (p j, u (p j)) - A (p i, t (p i)) (p j, u (p j)) (p j, t (p j)) (p i, u (p i))) * ∏ k ∈ (univ.erase (p i)).erase (p j), if t k = u k then 1 else 0
  · rw [sum_pair (by simpa using e)]; congr 1; simp [sg, Equiv.Perm.sign_swap e]; /-> ⊢ -… + A (p i, t (p i)) (p i, u (p i)) (p j, t (p j)) (p j, u (p j)) = A (p i, t (p i)) (p i, u (p i)) (p j, t (p j)) (p j, u (p j)) - A (p i, t (p i)) (p j, u (p j)) (p j, t (p j)) (p i, u (p i)) -/ ring
structure ON (φ : T → ι × S → V → ℂ) : Prop where
  n : ∀ t a, Nice (φ t a)
  o : ∀ a b, ∑ t, ∫ x, cp (φ t a) (φ t b) x = de a b
variable {φ : T → ι × S → V → ℂ} (h : ON φ)
def upd (φ χ : T → ι × S → V → ℂ) (τ : ι → T) (p j : ι) := if j = p then χ (τ j) else φ (τ j)
lemma AS_pb {f : ι → ι × S → V → ℂ} (h : ∀ j a, BI (f j a)) : PB (AS c f) := .sum _ fun _ => (PB.sum _ fun _ => (PB.pi fun _ => h ..).cmul _).cmul _
include h
lemma ON.e0 : ∑ τ : ι → T, ∫ x, ‖AS c (fun j => φ (τ j)) x‖^2 = Fintype.card (Equiv.Perm ι) * (EX c univ fun _ _ => 1).re := by
  have this (τ : ι → T) := (AS_hi c (f := fun j => φ (τ j)) (w := fun _ => 1) fun a b => (HI.pi fun j => hI ((h.n (τ j) (a j)).b.cp (h.n (τ j) (b j)).b).2).eq (by simp) rfl).2
  --> this : ∀ (τ : ι → T), ∫ (x : ι → V), 1 * ‖AS c (fun j => φ (τ j)) x‖ ^ 2 = (BS c fun a b => ∏ i, ∫ (x : V), cp (φ (τ i) (a i)) (φ (τ i) (b i)) x).re
  simp only [one_mul] at this
  --> this : ∀ (τ : ι → T), ∫ (x : ι → V), ‖AS c (fun j => φ (τ j)) x‖ ^ 2 = …
  simp only [this, BS_sum]; refine .trans ?_ ((congrArg Complex.re (BS0 c)).trans (by simp)); /-> ⊢ (BS c fun a b => ∑ i, ∏ i_1, ∫ (x : V), cp (φ (i i_1) (a i_1)) (φ (i i_1) (b i_1)) x).re = (BS c fun a b => ∏ j, de (a j) (b j)).re -/ simp only [← h.o, Fintype.prod_sum]
lemma ON.e1 {χ : T → ι × S → V → ℂ} (k : ∀ t a, BI (χ t a)) (u : T → ℝ) {v : V → ℝ} (l : Bd v) : ∑ τ : ι → T, ∑ p, u (τ p) * ∫ x, v (x p) * ‖AS c (upd φ χ τ p) x‖^2 =
    Fintype.card (Equiv.Perm ι) * ∑ i, (EX c (univ.erase i) fun s t => ∑ z, u z * ∫ x, v x * cp (χ z (i, s i)) (χ z (i, t i)) x).re := by
  let g (p j : ι) (z a b x) := if j = p then v x * cp (χ z a) (χ z b) x else cp (φ z a) (φ z b) x
  have G (p j z a b) : Integrable (g p j z a b) := by
    by_cases e : j = p <;> simp only [g, e, if_true, if_false]; /-> e : j = p  ⊢ Integrable (fun x => ↑(v x) * cp (χ z a) (χ z b) x) volume -/ exacts [l.cx.imul ((k ..).cp (k ..)).2, ((h.n ..).b.cp (h.n ..).b).2]
  have this (τ : ι → T) (p) := (AS_hi c (f := upd φ χ τ p) (w := fun x => v (x p)) fun a b => (HI.pi fun j => hI (G p j (τ j) (a j) (b j))).eq (fun x => by
    --> τ : ι → T;  p : ι;  a b : ι → ι × S;  x : ι → V
    --> ⊢ ∏ i, g p i (τ i) (a i) (b i) (x i) = ↑(v (x p)) * ∏ j, cp (upd φ χ τ p j (a j)) (upd φ χ τ p j (b j)) (x j)
    simp only [upd, apply_ite fun f : ι × S → V → ℂ => cp (f (a _)) (f (b _)) (x _), g, prod1, mul_assoc]
    --> ⊢ ↑(v (x p)) * (cp (χ (τ p) (a p)) (χ (τ p) (b p)) (x p) * ∏ j ∈ univ.erase p, cp (φ (τ j) (a j)) (φ (τ j) (b j)) (x j)) = ↑(v (x p)) * ∏ j, cp ((if j = p then χ (τ j) else φ (τ j)) (a j)) ((if j = p then χ (τ j) else φ (τ j)) (b j)) (x j)
    rw [← prod1 p (fun j => cp (χ (τ j) (a j)) (χ (τ j) (b j)) (x j))]; congr! 2; split_ifs <;> rfl) rfl).2
  --> this : ∀ (τ : ι → T) (p : ι), ∫ (x : ι → V), v (x p) * ‖AS c (upd φ χ τ p) x‖ ^ 2 = (BS c fun a b => ∏ i, ∫ (x : V), g p i (τ i) (a i) (b i) x).re
  simp only [this, BS_mul, BS_sum]
  --> ⊢ (BS c fun a b => ∑ i, ∑ i_1, ↑(u (i i_1)) * ∏ i_2, ∫ (x : V), g i_1 i_2 (i i_2) (a i_2) (b i_2) x).re = …
  refine .trans ?_ ((congrArg Complex.re (BS1 c fun a b => ∑ z, u z * ∫ x, v x * cp (χ z a) (χ z b) x)).trans (by simp))
  --> ⊢ … = (BS c fun a b => ∑ i, (∑ z, ↑(u z) * ∫ (x : V), ↑(v x) * cp (χ z (a i)) (χ z (b i)) x) * ∏ j ∈ univ.erase i, de (a j) (b j)).re
  congr 2; ext a b; rw [sum_comm]; sc p
  --> a b : ι → ι × S;  p : ι;  x✝ : p ∈ univ
  --> ⊢ ∑ x, ↑(u (x p)) * ∏ i, ∫ (x_1 : V), g p i (x i) (a i) (b i) x_1 = (∑ z, ↑(u z) * ∫ (x : V), ↑(v x) * cp (χ z (a p)) (χ z (b p)) x) * ∏ j ∈ univ.erase p, de (a j) (b j)
  trans ∏ j, ∑ z, (if j = p then (u z : ℂ) else 1) * ∫ x, g p j z (a j) (b j) x
  --> ⊢ … = ∏ j, ∑ z, (if j = p then ↑(u z) else 1) * ∫ (x : V), g p j z (a j) (b j) x
  · simp only [Fintype.prod_sum, prod_mul_distrib]; /-> ⊢ … = ∑ x, (∏ x_1, if x_1 = p then ↑(u (x x_1)) else 1) * ∏ x_1, ∫ (x_2 : V), g p x_1 (x x_1) (a x_1) (b x_1) x_2 -/ simp
  --> ⊢ ∏ j, ∑ z, (if j = p then ↑(u z) else 1) * ∫ (x : V), g p j z (a j) (b j) x = …
  · rw [← prod1 p fun j => ∑ z, u z * ∫ x, v x * cp (χ z (a j)) (χ z (b j)) x]; congr! 1 with j; /-> j : ι;  a✝ : j ∈ univ  ⊢ … = if j = p then ∑ z, ↑(u z) * ∫ (x : V), ↑(v x) * cp (χ z (a j)) (χ z (b j)) x else de (a j) (b j) -/ split_ifs with e <;> simp [g, e, h.o]
lemma ON.e2 (u : T → ℝ) {k} (l : Kato k) : ∑ τ : ι → T, ∑ p, ∑ q ∈ univ.erase p, u (τ p) * u (τ q) * ∫ x, k (x p - x q) * ‖AS c (fun j => φ (τ j)) x‖^2 =
    (BS c fun a b => ∑ p, ∑ q ∈ univ.erase p, (∑ y, ∑ z, u y * u z * DD k (cp (φ y (a p)) (φ y (b p))) (cp (φ z (a q)) (φ z (b q)))) * ∏ j ∈ (univ.erase p).erase q, de (a j) (b j)).re := by
  have _ := Classical.decEq T
  --> x✝ : DecidableEq T
  have E (τ : ι → T) (p) : ∑ q ∈ univ.erase p, u (τ p) * u (τ q) * ∫ x, k (x p - x q) * ‖AS c (fun j => φ (τ j)) x‖^2 = ∑ q ∈ univ.erase p, u (τ p) * u (τ q) *
      (BS c fun a b => DD k (cp (φ (τ p) (a p)) (φ (τ p) (b p))) (cp (φ (τ q) (a q)) (φ (τ q) (b q))) * ∏ j ∈ (univ.erase p).erase q, ∫ x, cp (φ (τ j) (a j)) (φ (τ j) (b j)) x).re := by
    refine sum_congr rfl fun q m => congrArg _ (HI.e (AS_hi c fun a b => ?_))
    --> q : ι;  m : q ∈ univ.erase p;  a b : ι → ι × S
    --> ⊢ HI (fun x => ↑(k (x p - x q)) * ∏ j, cp (φ (τ j) (a j)) (φ (τ j) (b j)) (x j)) (… * …)
    have := l.ten (f := fun j => cp (φ (τ j) (a j)) (φ (τ j) (b j))) (fun j => (h.n (τ j) (a j)).b.cp (h.n (τ j) (b j)).b) (ne_of_mem_erase m)
    --> this : HI (fun x => ↑(k (x p - x q)) * ∏ j, cp (φ (τ j) (a j)) (φ (τ j) (b j)) (x j)) (DD k (cp (φ (τ p) (a p)) (φ (τ p) (b p))) (cp (φ (τ q) (a q)) (φ (τ q) (b q))) * ∏ j ∈ (univ.erase p).erase q, ∫ (x : V), cp (φ (τ j) (a j)) (φ (τ j) (b j)) x)
    exact this
  simp only [E]; simp only [BS_mul, BS_sum]; refine congrArg (fun F => (BS c F).re) ?_
  --> ⊢ (fun a b => ∑ i, ∑ i_1, ∑ i_2 ∈ univ.erase i_1, ↑(u (i i_1) * u (i i_2)) * (DD k (cp (φ (i i_1) (a i_1)) (φ (i i_1) (b i_1))) (cp (φ (i i_2) (a i_2)) (φ (i i_2) (b i_2))) * ∏ j ∈ (univ.erase i_1).erase i_2, ∫ (x : V), cp (φ (i j) (a j)) (φ (i j) (b j)) x)) = …
  ext a b; rw [sum_comm]; sc p; rw [sum_comm]; refine sum_congr rfl fun q m => ?_
  --> a b : ι → ι × S;  p : ι;  x✝ : p ∈ univ;  q : ι;  m : q ∈ univ.erase p
  --> ⊢ ∑ x, ↑(u (x p) * u (x q)) * (DD k (cp (φ (x p) (a p)) (φ (x p) (b p))) (cp (φ (x q) (a q)) (φ (x q) (b q))) * ∏ j ∈ (univ.erase p).erase q, ∫ (x_1 : V), cp (φ (x j) (a j)) (φ (x j) (b j)) x_1) = …
  have := sum2 m (fun y z => u y * u z * DD k (cp (φ y (a p)) (φ y (b p))) (cp (φ z (a q)) (φ z (b q)))) fun _ _ j t => ∫ x, cp (φ t (a j)) (φ t (b j)) x
  --> this : ∑ τ, ↑(u (τ p)) * ↑(u (τ q)) * DD k (cp (φ (τ p) (a p)) (φ (τ p) (b p))) (cp (φ (τ q) (a q)) (φ (τ q) (b q))) * ∏ k ∈ (univ.erase p).erase q, ∫ (x : V), cp (φ (τ k) (a k)) (φ (τ k) (b k)) x = ∑ y, ∑ z, ↑(u y) * ↑(u z) * DD k (cp (φ y (a p)) (φ y (b p))) (cp (φ z (a q)) (φ z (b q))) * ∏ k ∈ (univ.erase p).erase q, ∑ w, ∫ (x : V), cp (φ w (a k)) (φ w (b k)) x
  simp only [h.o] at this
  --> this : … = ∑ x, ∑ x_1, ↑(u x) * ↑(u x_1) * DD k (cp (φ x (a p)) (φ x (b p))) (cp (φ x_1 (a q)) (φ x_1 (b q))) * ∏ x ∈ (univ.erase p).erase q, de (a x) (b x)
  simp only [sum_mul, ← mul_assoc, Complex.ofReal_mul]; /-> ⊢ ∑ x, ↑(u (x p)) * ↑(u (x q)) * … * … = ∑ x, ∑ i, ↑(u x) * ↑(u i) * DD k (cp (φ x (a p)) (φ x (b p))) (cp (φ i (a q)) (φ i (b q))) * … -/ rw [this]
lemma ON.ineq (τ : ι → T) {P W} (g : BoundG P W fun i j => τ i = τ j) (w : KV W) :
    0 ≤ ∑ i, P i * (∑ k, ∫ x, ‖AS c (upd φ (fun t a => dk k (φ t a)) τ i) x‖^2) + ∫ x, W x * ‖AS c (fun j => φ (τ j)) x‖^2 := by
  refine g.cx w (by have := fun t a => (h.n t a).d; unfold AS; fun_prop) (AS_pb c fun _ _ => (h.n ..).b)
    (fun i k => AS_pb c fun _ _ => by unfold upd; split_ifs; exacts [(h.n ..).k k, (h.n ..).b]) (fun i j u v x => ?_) fun i k x =>
    .fun_sum fun t _ => .const_mul _ (.fun_sum fun p _ => .const_mul _ ?_)
  --> i j : ι;  u : i ≠ j;  v : (fun i j => τ i = τ j) i j;  x : ι → V
  --> ⊢ AS c (fun j => φ (τ j)) (x ∘ ⇑(Equiv.swap i j)) = -AS c (fun j => φ (τ j)) x
  · simp only [AS, ← sum_neg_distrib, ← mul_neg]; sc t; congr 1
    --> t : ι → S;  x✝ : t ∈ univ
    --> ⊢ ∑ x_1, sg x_1 * ∏ x_2, φ (τ x_2) (x_1 x_2, t (x_1 x_2)) ((x ∘ ⇑(Equiv.swap i j)) x_2) = ∑ x_1, sg x_1 * -∏ x_2, φ (τ x_2) (x_1 x_2, t (x_1 x_2)) (x x_2)
    refine Fintype.sum_equiv (.mulRight (.swap i j)) _ _ fun p => ?_
    --> p : Equiv.Perm ι
    --> ⊢ sg p * ∏ x_1, φ (τ x_1) (p x_1, t (p x_1)) ((x ∘ ⇑(Equiv.swap i j)) x_1) = sg ((Equiv.mulRight (Equiv.swap i j)) p) * -∏ x_1, φ (τ x_1) (((Equiv.mulRight (Equiv.swap i j)) p) x_1, t (((Equiv.mulRight (Equiv.swap i j)) p) x_1)) (x x_1)
    rw [← Equiv.prod_comp (.swap i j)]; /-> ⊢ sg p * ∏ i_1, φ (τ ((Equiv.swap i j) i_1)) (p ((Equiv.swap i j) i_1), t (p ((Equiv.swap i j) i_1))) ((x ∘ ⇑(Equiv.swap i j)) ((Equiv.swap i j) i_1)) = … -/ simp [sg, u, Equiv.apply_swap_eq_self v]
  --> i : ι;  k : Fin 3;  x : ι → V;  t : ι → S;  x✝¹ : t ∈ univ;  p : Equiv.Perm ι;  x✝ : p ∈ univ
  --> ⊢ HasDerivAt (fun t_1 => ∏ j, (fun j => φ (τ j)) j (p j, t (p j)) (Function.update x i (x i + t_1 • eu k) j)) (∏ j, upd φ (fun t a => dk k (φ t a)) τ i j (p j, t (p j)) (x j)) 0
  simp only [← mul_prod_erase _ _ (mem_univ i)]
  --> ⊢ HasDerivAt (fun t_1 => φ (τ i) (p i, t (p i)) (Function.update x i (x i + t_1 • eu k) i) * ∏ x_1 ∈ univ.erase i, φ (τ x_1) (p x_1, t (p x_1)) (Function.update x i (x i + t_1 • eu k) x_1)) (upd φ (fun t a => dk k (φ t a)) τ i i (p i, t (p i)) (x i) * ∏ j ∈ univ.erase i, …) 0
  convert! ((h.n (τ i) (p i, t (p i))).hd k (x i)).mul_const (∏ j ∈ univ.erase i, φ (τ j) (p j, t (p j)) (x j)) using 3
  on_goal 2 => refine prod_congr rfl fun j m => ?_
  on_goal 4 => skip
  --> x✝ : ℝ
  --> ⊢ φ (τ i) (p i, t (p i)) (Function.update x i (x i + x✝ • eu k) i) = φ (τ i) (p i, t (p i)) (x i + x✝ • eu k)
  all_goals simp_all [upd]
omit h
def oW (s : ι → Bool) (W : ι × S → V → ℂ) (z : Bool) (a : ι × S) (x : V) : ℂ := (if s a.1 = z then 1 else 0) * W a x
open scoped ComplexOrder MatrixOrder in
lemma dilate {s : ι → Bool} {W : ι × S → V → ℂ} (n : ∀ a, Nice (W a)) (l : ∀ y : ι × S → ℂ, ∑ z, ∫ x, ‖∑ a, y a * oW s W z a x‖^2 ≤ ∑ a, ‖y a‖^2) :
    ∃ χ : ι × S → ι × S → V → ℂ, ON (Sum.elim (oW s W) χ) := by
  obtain ⟨f, f1, f2, -, A, -, hA, -, A0, -⟩ := bump 0 one_pos
  --> f : V → ℝ;  f1 : ContDiff ℝ (↑⊤) f;  f2 : HasCompactSupport f;  A : ℝ;  hA : HI (fun x => f x ^ 2) A
  --> A0 : 0 < A
  have F1 : ContDiff ℝ (⊤:ℕ∞) fun x => (f x : ℂ) := Complex.ofRealCLM.contDiff.comp f1
  have F2 : HasCompactSupport fun x => (f x : ℂ) := f2.comp_left (g := Complex.ofReal) rfl
  have N : Nice _ := ⟨F1, .cc F1.continuous F2, fun k => .cc ((F1.continuous_fderiv (by simp)).clm_apply continuous_const) (F2.fderiv_apply ℝ _)⟩
  --> N : Nice fun x => ↑(f x)
  let M : Matrix (ι × S) (ι × S) ℂ := .of fun a b => de a b - ∑ z, ∫ x, cp (oW s W z a) (oW s W z b) x
  have H : M.PosSemidef := .of_dotProduct_mulVec_nonneg (by ext a b; simp [M, de, eq_comm, ← integral_conj, cp, mul_comm]) fun y => by
    --> y : ι × S → ℂ  ⊢ 0 ≤ star y ⬝ᵥ M.mulVec y
    refine (Complex.zero_le_real.2 (sub_nonneg.2 (l y))).trans_eq ?_
    --> ⊢ ↑(∑ a, ‖y a‖ ^ 2 - ∑ z, ∫ (x : V), ‖∑ a, y a * oW s W z a x‖ ^ 2) = star y ⬝ᵥ M.mulVec y
    have e (z) : ((∫ x, ‖∑ a, y a * oW s W z a x‖^2 : ℝ) : ℂ) = ∑ a, conj (y a) * ∑ b, (∫ x, cp (oW s W z a) (oW s W z b) x) * y b := by
      rw [← integral_complex_ofReal]
      --> ⊢ ∫ (x : V), ↑(‖∑ a, y a * oW s W z a x‖ ^ 2) = …
      refine ((HI.sum _ fun a => (HI.sum _ fun b => (hI (((n a).b.cmul _).cp ((n b).b.cmul _)).2).mulc _).cmul _).eq (fun x => ?_) rfl).2
      --> x : V
      --> ⊢ ∑ i, (starRingEnd ℂ) (y i) * ∑ i_1, cp (fun x => (if s i.1 = z then 1 else 0) * W i x) (fun x => (if s i_1.1 = z then 1 else 0) * W i_1 x) x * y i_1 = ↑(‖∑ a, y a * oW s W z a x‖ ^ 2)
      rw [← cjmul, map_sum, sum_mul_sum]; simp only [mul_sum, cp, oW, map_mul]; sc a b; /-> a : ι × S;  x✝¹ : a ∈ univ;  b : ι × S;  x✝ : b ∈ univ  ⊢ (starRingEnd ℂ) (y a) * ((starRingEnd ℂ) (if s a.1 = z then 1 else 0) * (starRingEnd ℂ) (W a x) * ((if s b.1 = z then 1 else 0) * W b x) * y b) = (starRingEnd ℂ) (y a) * ((starRingEnd ℂ) (if s a.1 = z then 1 else 0) * (starRingEnd ℂ) (W a x)) * (y b * ((if s b.1 = z then 1 else 0) * W b x)) -/ ring
    simp only [Complex.ofReal_sub, Complex.ofReal_sum, e, ← cjmul]
    --> ⊢ ∑ x, (starRingEnd ℂ) (y x) * y x - ∑ x, ∑ a, (starRingEnd ℂ) (y a) * ∑ b, (∫ (x_1 : V), cp (oW s W x a) (oW s W x b) x_1) * y b = star y ⬝ᵥ M.mulVec y
    simp [dotProduct, Matrix.mulVec, M, de, sub_mul, mul_sub, add_mul, mul_add, sum_add_distrib]
  obtain ⟨B, e⟩ := CStarAlgebra.nonneg_iff_eq_star_mul_self.1 (H.smul (inv_pos.2 A0).le).nonneg
  --> B : Matrix (ι × S) (ι × S) ℂ;  e : A⁻¹ • M = star B * B
  refine ⟨fun z a x => B z a * f x, by rintro (z|z) a; exacts [(n a).cmul _, N.cmul _], fun a b => ?_⟩
  --> a b : ι × S
  --> ⊢ ∑ t, ∫ (x : V), cp (Sum.elim (oW s W) (fun z a x => B z a * ↑(f x)) t a) (Sum.elim (oW s W) (fun z a x => B z a * ↑(f x)) t b) x = de a b
  have e : ∑ z, conj (B z a) * B z b = (A⁻¹ : ℝ) * M a b := (congrFun₂ e a b).symm
  rw [Fintype.sum_sum_type, add_comm, sum_congr rfl fun z _ => ((hA.cx.cmul (conj (B z a) * B z b)).eq (fun x => by simp [cp]; ring) rfl).2, ← sum_mul, e, mul_right_comm]
  --> ⊢ ↑A⁻¹ * ↑A * M a b + ∑ a₁, ∫ (x : V), cp (Sum.elim (oW s W) (fun z a x => B z a * ↑(f x)) (Sum.inl a₁) a) (Sum.elim (oW s W) (fun z a x => B z a * ↑(f x)) (Sum.inl a₁) b) x = de a b
  simp [A0.ne', M]
variable (s : ι → Bool) (W : ι × S → V → ℂ)
def X1 (v : V → ℝ) (i : ι) : ℝ := (EX c (univ.erase i) fun t u => ∫ x, v x * cp (W (i, t i)) (W (i, u i)) x).re
def DX (k : V → ℝ) (e : ℂ) (a b c d : V → ℂ) := DD k (cp a b) (cp c d) - e * DD k (cp a d) (cp c b)
def X2 (k : V → ℝ) (i j : ι) : ℝ := (EX c ((univ.erase i).erase j) fun t u => DX k (if s i = s j then 1 else 0) (W (i, t i)) (W (i, u i)) (W (j, t j)) (W (j, u j))).re
set_option maxHeartbeats 1000000 in
theorem finite {b E ν δ : ℝ} {n} (p : 0 < b) (B : Bound b n E (std (n^3) (n^3/2))) (q : 0 < δ) (l : ν + δ ≤ n^3/2) (N : ∀ a, Nice (W a))
    (C : ∀ y : ι × S → ℂ, ∑ z, ∫ x, ‖∑ a, y a * oW s W z a x‖^2 ≤ ∑ a, ‖y a‖^2) (o : (EX c univ fun _ _ => 1) = 1) :
    E ≤ 1/(2*b^2) * (∑ k, ∑ i, X1 c (fun a => dk k (W a)) 1 i) + 1/b * (1/2 * (∑ i, ∑ j ∈ univ.erase i, X2 c s W ck i j) - ∑ i, X1 c W (pot ck (bg (6.448/b) n)) i + 1/2 * self ck (bg (6.448/b) n))
      + Cs b E (Fintype.card ι)/δ^2 * ∑ z, (∑ i, ∑ j ∈ univ.erase i, dl z (s i) * dl z (s j) * X2 c s W 1 i j + (1-2*ν) * ∑ i, dl z (s i) * X1 c W 1 i + ν^2) := by
  obtain ⟨χ, h⟩ := dilate N C
  --> χ : ι × S → ι × S → V → ℂ;  h : ON (Sum.elim (oW s W) χ)
  obtain ⟨φ, h, f⟩ : ∃ φ : Bool ⊕ ι × S → ι × S → V → ℂ, ON φ ∧ ∀ z a, φ (.inl z) a = if s a.1 = z then W a else 0 := ⟨_, h, fun z a => by ext; /-> z : Bool;  a : ι × S;  x✝ : V  ⊢ Sum.elim (oW s W) χ (Sum.inl z) a x✝ = (if s a.1 = z then W a else 0) x✝ -/ split_ifs <;> simp [oW, *]⟩
  have M0 : (0:ℝ) < Fintype.card (Equiv.Perm ι) := Nat.cast_pos.2 Fintype.card_pos
  have e0 := h.e0 c
  --> e0 : ∑ τ, ∫ (x : ι → V), ‖AS c (fun j => φ (τ j)) x‖ ^ 2 = ↑(Fintype.card (Equiv.Perm ι)) * (EX c univ fun x x_1 => 1).re
  have e1 (L : (V → ℂ) → V → ℂ) (z : L 0 = 0) (k : ∀ t a, BI (L (φ t a))) (u) {v} (l : Bd v) : ∑ τ : ι → Bool ⊕ ι × S, ∑ p, tw u (τ p) * ∫ x, v (x p) * ‖AS c (upd φ (fun t a => L (φ t a)) τ p) x‖^2 =
      Fintype.card (Equiv.Perm ι) * ∑ i, u (s i) * X1 c (fun a => L (W a)) v i := by
    rw [h.e1 c k _ l]; congr 1; sc i; rw [X1, ← Complex.re_ofReal_mul]; congr 1; simp only [EX, mul_sum]; sc t t
    --> i : ι;  x✝² : i ∈ univ;  t✝ : ι → S;  x✝¹ : t✝ ∈ univ;  t : ι → S;  x✝ : t ∈ univ
    --> ⊢ (starRingEnd ℂ) (c t✝) * c t * ((∑ z, ↑(tw u z) * ∫ (x : V), ↑(v x) * cp (L (φ z (i, t✝ i))) (L (φ z (i, t i))) x) * ∏ k ∈ univ.erase i, if t✝ k = t k then 1 else 0) = ↑(u (s i)) * ((starRingEnd ℂ) (c t✝) * c t * ((∫ (x : V), ↑(v x) * cp (L (W (i, t✝ i))) (L (W (i, t i))) x) * ∏ k ∈ univ.erase i, if t✝ k = t k then 1 else 0))
    cases e : s i <;> simp [tw, f, e, z, cp] <;> ring
  have e2 (u) {k} (l : Kato k) : ∑ τ : ι → Bool ⊕ ι × S, ∑ p, ∑ q ∈ univ.erase p, tw u (τ p) * tw u (τ q) * ∫ x, k (x p - x q) * ‖AS c (fun j => φ (τ j)) x‖^2 =
      Fintype.card (Equiv.Perm ι) * ∑ i, ∑ j ∈ univ.erase i, u (s i) * u (s j) * X2 c s W k i j := by
    rw [h.e2 c _ l, BS2 c fun a b c d => ∑ y, ∑ z, tw u y * tw u z * DD k (cp (φ y a) (φ y b)) (cp (φ z c) (φ z d))]
    --> ⊢ (↑(Fintype.card (Equiv.Perm ι)) * ∑ i, ∑ j ∈ univ.erase i, EX c ((univ.erase i).erase j) fun t u_1 => ∑ y, ∑ z, ↑(tw u y) * ↑(tw u z) * DD k (cp (φ y (i, t i)) (φ y (i, u_1 i))) (cp (φ z (j, t j)) (φ z (j, u_1 j))) - ∑ y, ∑ z, ↑(tw u y) * ↑(tw u z) * DD k (cp (φ y (i, t i)) (φ y (j, u_1 j))) (cp (φ z (j, t j)) (φ z (i, u_1 i)))).re = …
    simp only [X2, ← Complex.re_ofReal_mul, ← Complex.re_sum]; congr 2; sc i j; simp only [EX, mul_sum]; sc t t
    --> i : ι;  x✝³ : i ∈ univ;  j : ι;  x✝² : j ∈ univ.erase i;  t✝ : ι → S;  x✝¹ : t✝ ∈ univ;  t : ι → S
    --> x✝ : t ∈ univ  ⊢ (long)
    cases e : s i <;> cases g : s j <;> simp [tw, f, e, g, cp, DX, DD] <;> ring
  have e3 (u) {v} (l : Bd v) := e1 id rfl (fun _ _ => (h.n ..).b) u l
  --> e3 : ∀ (u : Bool → ℝ) {v : V → ℝ}, Bd v → ∑ τ, ∑ p, tw u (τ p) * ∫ (x : ι → V), v (x p) * ‖AS c (upd φ (fun t a => id (φ t a)) τ p) x‖ ^ 2 = ↑(Fintype.card (Equiv.Perm ι)) * ∑ i, u (s i) * X1 c (fun a => id (W a)) v i
  have e4 := sum_congr (s₁ := univ) rfl fun k _ => e1 (dk k) (by ext; simp [dk]) (fun _ _ => (h.n ..).k k) 1 (v := 1) (.const 1)
  --> e4 : ∑ k, ∑ τ, ∑ p, tw 1 (τ p) * ∫ (x : ι → V), 1 (x p) * ‖AS c (upd φ (fun t a => dk k (φ t a)) τ p) x‖ ^ 2 = ∑ k, ↑(Fintype.card (Equiv.Perm ι)) * ∑ i, 1 (s i) * X1 c (fun a => dk k (W a)) 1 i
  simp only [show ∀ τ p, upd φ (fun t a => id (φ t a)) τ p = fun j => φ (τ j) from fun _ _ => funext fun _ => ite_self _] at e3
  --> e3 : ∀ (u : Bool → ℝ) {v : V → ℝ}, Bd v → ∑ x, ∑ x_1, tw u (x x_1) * ∫ (x_2 : ι → V), v (x_2 x_1) * ‖AS c (fun j => φ (x j)) x_2‖ ^ 2 = …
  simp only [id] at e3
  --> e3 : ∀ (u : Bool → ℝ) {v : V → ℝ}, Bd v → … = ↑(Fintype.card (Equiv.Perm ι)) * ∑ x, u (s x) * X1 c (fun a => W a) v x
  have K := kck.bd (bg_bi (6.448/b) n)
  --> K : Bd (pot ck (bg (6.448 / b) n))
  have I (τ : ι → Bool ⊕ ι × S) := h.ineq c τ (B.tag p q l τ) (kvE _ _ _ _ _)
  --> I : ∀ (τ : ι → Bool ⊕ ι × S), 0 ≤ (∑ i, 1 / (2 * b ^ 2) * tw 1 (τ i) * ∑ k, ∫ (x : ι → V), ‖AS c (upd φ (fun t a => dk k (φ t a)) τ i) x‖ ^ 2) + ∫ (x : ι → V), (1 / b * Ew (fun i => tw 1 (τ i)) (bg (6.448 / b) n) x - (E - Cs b E (Fintype.card ι) / δ ^ 2 * ∑ c, (∑ i, tw (dl c) (τ i) - ν) ^ 2)) * ‖AS c (fun j => φ (τ j)) x‖ ^ 2
  generalize Cs b E (Fintype.card ι)/δ^2 = G, bg (6.448/b) n = β at I K ⊢
  --> G : ℝ;  β : V → ℝ
  --> I : ∀ (τ : ι → Bool ⊕ ι × S), 0 ≤ … + ∫ (x : ι → V), (1 / b * Ew (fun i => tw 1 (τ i)) β x - (E - G * ∑ c, (∑ i, tw (dl c) (τ i) - ν) ^ 2)) * ‖AS c (fun j => φ (τ j)) x‖ ^ 2
  --> K : Bd (pot ck β)  ⊢ E ≤ … + 1 / b * (… - ∑ i, X1 c W (pot ck β) i + 1 / 2 * self ck β) + G * …
  have P (τ : ι → Bool ⊕ ι × S) := (AS_pb c fun j a => (h.n (τ j) a).b).sq
  --> P : ∀ (τ : ι → Bool ⊕ ι × S), PB fun x => ‖AS c (fun j => φ (τ j)) x‖ ^ 2
  have I := sum_nonneg (s := univ) fun τ _ => (I τ).trans_eq (congrArg _ (HI.eq (((((HI.sum univ fun i => .sum (univ.erase i) fun j => (hI (kck.pi (P τ) i j)).cmul (tw 1 (τ i) * tw 1 (τ j))).cmul (1/b/2)).sub
    ((HI.sum univ fun i => (hI ((K.comp (measurable_pi_apply i)).imul (P τ).bi.2)).cmul (tw 1 (τ i))).cmul (1/b))).add ((hI (P τ).bi.2).cmul (1/b/2 * self ck β - E))).add
    (((hI (P τ).bi.2).cmul (∑ c, (∑ i, tw (dl c) (τ i) - ν)^2)).cmul G)) (fun x => by simp only [← mul_assoc, ← sum_mul, Ew]; ring) rfl).2)
  have v (z) : ∑ τ : ι → Bool ⊕ ι × S, (∑ i, tw (dl z) (τ i) - ν)^2 * ∫ x, ‖AS c (fun j => φ (τ j)) x‖^2 = Fintype.card (Equiv.Perm ι) *
      (∑ i, ∑ j ∈ univ.erase i, dl z (s i) * dl z (s j) * X2 c s W 1 i j + (1-2*ν) * ∑ i, dl z (s i) * X1 c W 1 i + ν^2) := by
    rw [mul_add, mul_add, mul_left_comm, ← e2 _ (k := 1) (Bd.const 1).kato, ← e3 _ (v := 1) (.const 1)]
    --> ⊢ … = ((∑ τ, ∑ p, ∑ q ∈ univ.erase p, tw (dl z) (τ p) * tw (dl z) (τ q) * ∫ (x : ι → V), 1 (x p - x q) * ‖AS c (fun j => φ (τ j)) x‖ ^ 2) + (1 - 2 * ν) * ∑ x, ∑ x_1, tw (dl z) (x x_1) * ∫ (x_2 : ι → V), 1 (x_2 x_1) * ‖AS c (fun j => φ (x j)) x_2‖ ^ 2) + ↑(Fintype.card (Equiv.Perm ι)) * ν ^ 2
    rw [o, Complex.one_re, mul_one] at e0; rw [← e0, mul_sum, sum_mul, ← sum_add_distrib, ← sum_add_distrib]; sc τ
    --> e0 : ∑ τ, ∫ (x : ι → V), ‖AS c (fun j => φ (τ j)) x‖ ^ 2 = ↑(Fintype.card (Equiv.Perm ι))
    --> τ : ι → Bool ⊕ ι × S;  x✝ : τ ∈ univ
    --> ⊢ … = ((∑ p, …) + (1 - 2 * ν) * ∑ x, tw (dl z) (τ x) * ∫ (x_1 : ι → V), 1 (x_1 x) * ‖AS c (fun j => φ (τ j)) x_1‖ ^ 2) + (∫ (x : ι → V), ‖AS c (fun j => φ (τ j)) x‖ ^ 2) * ν ^ 2
    have u (t : Bool ⊕ ι × S) : tw (dl z) t * tw (dl z) t = tw (dl z) t := by cases t <;> simp +contextual [tw, dl]
    simp only [Pi.one_apply, one_mul, ← sum_mul]; simp only [sum_erase_eq_sub, mem_univ, u, sum_sub_distrib, ← sum_mul_sum]; /-> ⊢ … = (((∑ i, tw (dl z) (τ i)) * ∑ i, tw (dl z) (τ i) - ∑ i, tw (dl z) (τ i)) * ∫ (x : ι → V), ‖AS c (fun j => φ (τ j)) x‖ ^ 2) + (1 - 2 * ν) * ((∑ i, tw (dl z) (τ i)) * ∫ (x : ι → V), ‖AS c (fun j => φ (τ j)) x‖ ^ 2) + … -/ ring
  have v := sum_congr (s₁ := univ) rfl fun z _ => v z
  --> v : ∑ z, … = ∑ z, …
  rw [sum_comm] at v e4
  --> e4 : ∑ y, ∑ x, ∑ p, tw 1 (y p) * ∫ (x_1 : ι → V), 1 (x_1 p) * ‖AS c (upd φ (fun t a => dk x (φ t a)) y p) x_1‖ ^ 2 = …
  --> v : ∑ y, ∑ x, (∑ i, tw (dl x) (y i) - ν) ^ 2 * ∫ (x : ι → V), ‖AS c (fun j => φ (y j)) x‖ ^ 2 = …
  simp only [sum_comm (γ := Fin 3) (α := ι), Pi.one_apply, one_mul, ← mul_sum, ← sum_mul] at e4 v ⊢
  --> e4 : ∑ x, ∑ x_1, tw 1 (x x_1) * ∑ i, ∫ (x_2 : ι → V), ‖AS c (upd φ (fun t a => dk i (φ t a)) x x_1) x_2‖ ^ 2 = ↑(Fintype.card (Equiv.Perm ι)) * ∑ y, ∑ x, X1 c (fun a => dk x (W a)) 1 y
  --> v : ∑ x, (∑ i, (∑ i_1, tw (dl i) (x i_1) - ν) ^ 2) * ∫ (x_1 : ι → V), ‖AS c (fun j => φ (x j)) x_1‖ ^ 2 = ↑(Fintype.card (Equiv.Perm ι)) * ∑ i, (∑ i_1, ∑ j ∈ univ.erase i_1, dl i (s i_1) * dl i (s j) * X2 c s W 1 i_1 j + (1 - 2 * ν) * ∑ i_1, dl i (s i_1) * X1 c W 1 i_1 + ν ^ 2)
  --> ⊢ E ≤ 1 / (2 * b ^ 2) * ∑ y, ∑ x, X1 c (fun a => dk x (W a)) 1 y + … + …
  simp only [sum_add_distrib, sum_sub_distrib, mul_assoc (1/(2*b^2)), ← mul_sum, e2 _ kck, e3 _ K, e0, o, e4, Pi.one_apply, one_mul, Complex.one_re] at I
  rw [v] at I; refine le_of_mul_le_mul_left ?_ M0; /-> ⊢ ↑(Fintype.card (Equiv.Perm ι)) * E ≤ ↑(Fintype.card (Equiv.Perm ι)) * (… + …) -/ linear_combination I
end
end J
end
end

/-! # The trial state and its thermodynamic limit -/
section
open MeasureTheory Finset Filter Topology
open scoped Real ComplexConjugate RealInnerProductSpace
open Complex (I)
set_option maxHeartbeats 1000000  set_option autoImplicit false
noncomputable section
namespace J
abbrev Z3 := Fin 3 → ℤ
def zb (a b : ℤ) : Finset Z3 := Fintype.piFinset fun _ => Ico a b
lemma mem_zb {a b r} : r ∈ zb a b ↔ (a ≤ r 0 ∧ r 0 < b) ∧ (a ≤ r 1 ∧ r 1 < b) ∧ (a ≤ r 2 ∧ r 2 < b) := by simp [zb, Fin.forall_fin_succ]
variable {ι S : Type} [Fintype ι] [DecidableEq ι] [Fintype S] [DecidableEq S]
structure GS (S : Type) [Fintype S] where
  f : S → ℝ
  hf : ∑ s, f s^2 = 1
  Θ : Z3 → S → S → ℝ
  sy : ∀ r s t, Θ (-r) t s = Θ r s t
  z : Θ 0 = 0
  su : ∀ r ∉ zb (-2) 3, Θ r = 0
  W : S → V → ℂ
  n : ∀ s, Nice (W s)
  a : ℝ
def lp (a : ℝ) : Z3 →+ V := .mk' (fun r => .toLp 2 fun i => a * r i) fun _ _ => by ext; /-> i✝ : Fin 3  ⊢ (WithLp.toLp 2 fun i => a * ↑((x✝¹ + x✝) i)).ofLp i✝ = ((WithLp.toLp 2 fun i => a * ↑(x✝¹ i)) + WithLp.toLp 2 fun i => a * ↑(x✝ i)).ofLp i✝ -/ simp [mul_add]
def sh {𝕜 : Type} (d : V) (f : V → 𝕜) (x : V) := f (x-d)
lemma dk_sh (k d f) : dk k (sh d f) = sh d (dk k f) := by ext; unfold dk sh; /-> ⊢ (fderiv ℝ (fun x => f (x - d)) x✝) (eu k) = (fun x => (fderiv ℝ f x) (eu k)) (x✝ - d) -/ rw [fderiv_comp_sub]
lemma Nice.sh {f} (h : Nice f) (d) : Nice (sh d f) := ⟨h.1.comp (by fun_prop), h.2.tr d, fun k => dk_sh k d f ▸ (h.3 k).tr d⟩
def par (r : Z3) : Bool := (r 0 + r 1 + r 2) % 2 = 0
lemma DD_mul (k f g a b) : DD k (fun x => a * f x) (fun x => b * g x) = a * b * DD k f g := (icongr fun _ => by ring).trans (integral_const_mul ..)
lemma DD_sum {k} (h : Kato k) {α β : Type} {s : Finset α} {t : Finset β} {f : α → V → ℂ} {g : β → V → ℂ} (a : ∀ i, BI (f i)) (b : ∀ i, BI (g i)) (c : α → ℂ) (d : β → ℂ) :
    DD k (fun x => ∑ i ∈ s, c i * f i x) (fun x => ∑ j ∈ t, d j * g j x) = ∑ i ∈ s, ∑ j ∈ t, c i * d j * DD k (f i) (g j) :=
  ((HI.sum _ fun i => .sum _ fun j => (h.dd (a i) (b j)).cmul _).eq (fun _ => by rw [sum_mul_sum]; simp only [mul_sum]; sc i j; ring) rfl).2
lemma DD_map {k : V → ℝ} (R : V ≃ᵐ V) (m : MeasurePreserving R) (h : ∀ x y, k (R x - R y) = k (x-y)) (f g) : DD k (f ∘ R) (g ∘ R) = DD k f g :=
  .trans (icongr fun p => by rw [← h]; rfl) (MeasurePreserving.integral_comp' (f := R.prodCongr R) (m.prod m) _)
lemma DD_sh (k d f g) : DD k (sh d f) (sh d g) = DD k f g := DD_map (.subRight d) (measurePreserving_sub_right _ d) (fun _ _ => congrArg k (sub_sub_sub_cancel_right ..)) f g
lemma sh_sh {𝕜 : Type} (d e) (f : V → 𝕜) : sh d (sh e f) = sh (e+d) f := by ext; /-> ⊢ sh d (sh e f) x✝ = sh (e + d) f x✝ -/ simp [sh, sub_sub, add_comm]
def DR (k f g : V → ℝ) := (DD k (f ·) (g ·)).re
lemma DR_sh (k d f g) : DR k (sh d f) (sh d g) = DR k f g := congrArg Complex.re (DD_sh k d (fun x => (f x : ℝ)) fun x => (g x : ℝ))
lemma DR_sum {k} (h : Kato k) {α : Type} (s : Finset α) {f : α → V → ℝ} (a : ∀ i, BI (f i)) (c : α → ℝ) :
    DR k (fun x => ∑ i ∈ s, c i * f i x) (fun x => ∑ j ∈ s, c j * f j x) = ∑ i ∈ s, ∑ j ∈ s, c i * c j * DR k (f i) (f j) := by
  simp [DR, DD_sum h (fun i => (a i).cx) fun i => (a i).cx]
lemma DR_pot {k f g} (h : Kato k) (a : BI f) (b : BI g) : DR k f g = ∫ x, pot k g x * f x :=
  (h.dd a.cx b.cx).re.fub.2.symm.trans (icongr fun x => .trans (icongr fun y => by simp; ring) (integral_mul_const ..))
lemma DR_comm (f g) : DR ck f g = DR ck g f := congrArg _ ((integral_prod_swap _).symm.trans (icongr fun p => by simp only [ck, norm_sub_rev p.1, Prod.swap]; /-> ⊢ ↑(1 / ‖p.2 - p.1‖) * (↑(f p.2) * ↑(g p.1)) = ↑(1 / ‖p.2 - p.1‖) * (↑(g p.1) * ↑(f p.2)) -/ ring))
lemma DR_lin {f g} (h : BI f) (k : BI g) (a b : ℝ) : DR ck (fun x => a * f x + b * g x) (fun x => a * f x + b * g x) = a^2 * DR ck f f + 2*a*b * DR ck f g + b^2 * DR ck g g := by
  have := DR_sum kck univ (f := ![f,g]) (by simp [h, k]) ![a,b]
  --> this : (DR ck (fun x => ∑ i, ![a, b] i * ![f, g] i x) fun x => ∑ j, ![a, b] j * ![f, g] j x) = ∑ i, ∑ j, ![a, b] i * ![a, b] j * DR ck (![f, g] i) (![f, g] j)
  simp [DR_comm g f] at this; /-> this : (DR ck (fun x => a * f x + b * g x) fun x => a * f x + b * g x) = a * a * DR ck f f + a * b * DR ck f g + (b * a * DR ck f g + b * b * DR ck g g) -/ linarith
structure PK (k : V → ℝ) : Prop where
  k' : Kato k
  p : ∀ f, BI f → 0 ≤ (DD k (fun x => conj (f x)) f).re
lemma DD_one (f g) : DD 1 f g = (∫ x, f x) * ∫ x, g x := .trans (by simp [DD]; rfl) (integral_prod_mul f g)
lemma pk1 : PK 1 := ⟨(Bd.const 1).kato, fun f _ => by rw [DD_one, integral_conj, cjmul]; /-> ⊢ 0 ≤ (↑(‖∫ (x : V), f x‖ ^ 2)).re -/ exact sq_nonneg _⟩
def lc' {α : Type} [Fintype α] (c : α → ℂ) (f : α → V → ℂ) (x : V) := ∑ i, c i * f i x
lemma cp_lc {α : Type} [Fintype α] (c d : α → ℂ) (f g) : cp (lc' c f) (lc' d g) = fun x => ∑ i : α × α, conj (c i.1) * d i.2 * cp (f i.1) (g i.2) x := by
  ext; simp only [cp, lc', map_sum, map_mul, sum_mul_sum, Fintype.sum_prod_type]; sc i j; /-> x✝² : V;  i : α;  x✝¹ : i ∈ univ;  j : α;  x✝ : j ∈ univ  ⊢ (starRingEnd ℂ) (c i) * (starRingEnd ℂ) (f i x✝²) * (d j * g j x✝²) = (starRingEnd ℂ) (c i) * d j * ((starRingEnd ℂ) (f i x✝²) * g j x✝²) -/ ring
lemma cp_mul (t : ℝ) (f g) : cp (fun x => t * f x) (fun x => t * g x) = fun x => (t^2 : ℝ) * cp f g x := by ext; simp [cp]; /-> x✝ : V  ⊢ ↑t * (starRingEnd ℂ) (f x✝) * (↑t * g x✝) = ↑t ^ 2 * ((starRingEnd ℂ) (f x✝) * g x✝) -/ ring
namespace GS
variable (G : GS S)
def cx (φ : S → ℝ) : ℂ := ∑ w, G.f w^2 * cis (φ w)
@[simp] lemma cx0 : G.cx 0 = 1 := by simpa [cx] using congrArg Complex.ofReal G.hf
def dt (k : Z3) (y : S × S) := G.Θ k y.2 - G.Θ k y.1
def gam (y : S × S) : ℂ := G.f y.1 * G.f y.2 * ∏ᶠ k, G.cx (G.dt k y)
def rho (r : Z3) (y z : S × S) : ℂ := G.f y.1 * G.f y.2 * (G.f z.1 * G.f z.2) * cis (G.Θ r y.2 z.2 - G.Θ r y.1 z.1) *
  ∏ᶠ k, if k = 0 ∨ k = r then 1 else G.cx (G.dt k y + G.dt (k-r) z)
lemma dt0 {k} (h : k ∉ zb (-2) 3) (y) : G.dt k y = 0 := by simp [dt, G.su k h]
lemma gam_su (y) : (fun k => G.cx (G.dt k y)).mulSupport ⊆ zb (-2) 3 := Function.mulSupport_subset_iff'.2 fun k h => by simp [G.dt0 h]
variable {L : Finset Z3}
def amp (t : L → S) : ℂ := (∏ i, (G.f (t i) : ℂ)) * cis ((∑ i : L, ∑ j : L, G.Θ (j-i) (t i) (t j))/2)
def dJ (τ : L → S × S) (i j : L) := G.Θ (j-i) (τ i).2 (τ j).2 - G.Θ (j-i) (τ i).1 (τ j).1
lemma dJ_comm (τ) (i j : L) : G.dJ τ j i = G.dJ τ i j := by simp only [dJ, ← G.sy (j-i), neg_sub]
@[simp] lemma dJ0 (τ) (i : L) : G.dJ τ i i = 0 := by simp [dJ, G.z]
def dg (φ : S → ℝ) (y : S × S) : ℂ := if y.1 = y.2 then G.f y.1^2 * cis (φ y.1) else 0
lemma dg_sum (φ) : ∑ y, G.dg φ y = G.cx φ := by simp [Fintype.sum_prod_type, dg, cx]
lemma EX_eq (s : Finset L) {t} (e : t = sᶜ) (A) : EX G.amp t A = ∑ τ : L → S × S, A (fun i => (τ i).1) (fun i => (τ i).2) * ((∏ i ∈ s, (G.f (τ i).1 * G.f (τ i).2 : ℂ)) *
    cis ((∑ i ∈ s, ∑ j ∈ s, G.dJ τ i j)/2)) * ∏ k ∈ t, G.dg (∑ i ∈ s, G.dt (k-i) (τ i)) (τ k) := by
  rw [EX, ← Fintype.sum_prod_type', e]; symm; refine Fintype.sum_equiv (.arrowProdEquivProdArrow ..) _ _ fun τ => ?_
  --> τ : ↥L → S × S  ⊢ (long)
  simp only [dg, prod_ite_zero, Equiv.arrowProdEquivProdArrow_apply]; split_ifs with h; swap; /-> h : ¬∀ i ∈ sᶜ, (τ i).1 = (τ i).2  ⊢ … * 0 = ((starRingEnd ℂ) (G.amp fun i => (τ i).1) * G.amp fun i => (τ i).2) * ((A (fun i => (τ i).1) fun i => (τ i).2) * 0) -/ simp
  --> h : ∀ i ∈ sᶜ, (τ i).1 = (τ i).2
  --> ⊢ … * ∏ i ∈ sᶜ, ↑(G.f (τ i).1) ^ 2 * cis ((∑ i_1 ∈ s, G.dt (↑i - ↑i_1) (τ i_1)) (τ i).1) = ((starRingEnd ℂ) (G.amp fun i => (τ i).1) * G.amp fun i => (τ i).2) * ((A (fun i => (τ i).1) fun i => (τ i).2) * ∏ i ∈ sᶜ, 1)
  have : (∑ i ∈ s, ∑ j ∈ s, G.dJ τ i j)/2 + ∑ k ∈ sᶜ, (∑ i ∈ s, G.dt (k-i) (τ i)) (τ k).1 = (∑ i, ∑ j, G.dJ τ i j)/2 := by
    rw [sum_congr (s₁ := sᶜ) (g := fun k => ∑ i ∈ s, G.dJ τ i k) rfl fun k m => by simp [dt, dJ, h k m]]
    --> ⊢ (∑ i ∈ s, ∑ j ∈ s, G.dJ τ i j) / 2 + ∑ k ∈ sᶜ, ∑ i ∈ s, G.dJ τ i k = (∑ i, ∑ j, G.dJ τ i j) / 2
    simp only [← sum_add_sum_compl s, sum_add_distrib]
    --> ⊢ … = (∑ i ∈ s, ∑ j ∈ s, G.dJ τ i j + ∑ x ∈ s, ∑ j ∈ sᶜ, G.dJ τ x j + (∑ i ∈ sᶜ, ∑ j ∈ s, G.dJ τ i j + ∑ x ∈ sᶜ, ∑ j ∈ sᶜ, G.dJ τ x j)) / 2
    rw [sum_eq_zero (s := sᶜ) (f := fun i => ∑ j ∈ sᶜ, G.dJ τ i j) fun i m => sum_eq_zero fun j n => by simp [dJ, h i m, h j n], sum_comm (t := sᶜ)]
    --> ⊢ … = (∑ i ∈ s, ∑ j ∈ s, G.dJ τ i j + ∑ y ∈ sᶜ, ∑ x ∈ s, G.dJ τ x y + (∑ i ∈ sᶜ, ∑ j ∈ s, G.dJ τ i j + 0)) / 2
    simp only [G.dJ_comm]; /-> ⊢ (∑ i ∈ s, ∑ j ∈ s, G.dJ τ i j) / 2 + ∑ i ∈ sᶜ, ∑ j ∈ s, G.dJ τ i j = (∑ i ∈ s, ∑ j ∈ s, G.dJ τ i j + ∑ i ∈ sᶜ, ∑ j ∈ s, G.dJ τ i j + (∑ i ∈ sᶜ, ∑ j ∈ s, G.dJ τ i j + 0)) / 2 -/ ring
  have := congrArg cis this
  --> this : cis ((∑ i ∈ s, ∑ j ∈ s, G.dJ τ i j) / 2 + …) = cis ((∑ i, ∑ j, G.dJ τ i j) / 2)
  conv_rhs at this => simp only [dJ, sum_sub_distrib]; rw [sub_div, sub_eq_add_neg, cis_add]
  --> this : … = cis ((∑ x, ∑ x_1, G.Θ (↑x_1 - ↑x) (τ x).2 (τ x_1).2) / 2) * cis (-((∑ x, ∑ x_1, G.Θ (↑x_1 - ↑x) (τ x).1 (τ x_1).1) / 2))
  rw [cis_add, cis_sum] at this
  --> this : cis ((∑ i ∈ s, ∑ j ∈ s, G.dJ τ i j) / 2) * ∏ i ∈ sᶜ, cis ((∑ i_1 ∈ s, G.dt (↑i - ↑i_1) (τ i_1)) (τ i).1) = …
  have e : ∏ i ∈ sᶜ, (G.f (τ i).2 : ℂ) = ∏ i ∈ sᶜ, (G.f (τ i).1 : ℂ) := prod_congr rfl fun i m => by rw [h i m]
  simp only [amp, map_mul, map_prod, Complex.conj_ofReal, cj_cis]; rw [mul_mul_mul_comm _ (cis _) _ (cis _), mul_comm (cis _), ← this]
  --> ⊢ … = ((∏ x, ↑(G.f (τ x).1)) * ∏ x, ↑(G.f (τ x).2)) * (cis ((∑ i ∈ s, ∑ j ∈ s, G.dJ τ i j) / 2) * ∏ i ∈ sᶜ, cis ((∑ i_1 ∈ s, G.dt (↑i - ↑i_1) (τ i_1)) (τ i).1)) * …
  simp only [← prod_mul_prod_compl s, prod_mul_distrib, e, prod_pow, prod_const_one]; /-> ⊢ … * (((∏ x ∈ s, ↑(G.f (τ x).1)) * ∏ x ∈ s, ↑(G.f (τ x).2)) * …) * ((∏ x ∈ sᶜ, ↑(G.f (τ x).1)) ^ 2 * ∏ x ∈ sᶜ, cis ((∑ i ∈ s, G.dt (↑x - ↑i) (τ i)) (τ x).1)) = ((∏ x ∈ s, ↑(G.f (τ x).1)) * ∏ x ∈ sᶜ, ↑(G.f (τ x).1)) * ((∏ x ∈ s, ↑(G.f (τ x).2)) * ∏ x ∈ sᶜ, ↑(G.f (τ x).1)) * (… * ∏ x ∈ sᶜ, cis ((∑ i ∈ s, G.dt (↑x - ↑i) (τ i)) (τ x).1)) * (… * 1) -/ ring
lemma EX0 : EX (G.amp (L := L)) univ (fun _ _ => 1) = 1 := by
  rw [G.EX_eq ∅ (by simp)]; /-> ⊢ ∑ τ, 1 * ((∏ i ∈ ∅, ↑(G.f (τ i).1) * ↑(G.f (τ i).2)) * cis ((∑ i ∈ ∅, ∑ j ∈ ∅, G.dJ τ i j) / 2)) * ∏ k, G.dg (∑ i ∈ ∅, G.dt (↑k - ↑i) (τ i)) (τ k) = 1 -/ simpa [dg_sum] using (Fintype.prod_sum fun _ : L => G.dg 0).symm
lemma fp (i : Z3) {f : Z3 → ℂ} (h : ∀ k ∉ L, f (k-i) = 1) : ∏ᶠ k, f k = ∏ k : L, f (k-i) := by
  rw [← finprod_comp_equiv (.subRight i), prod_coe_sort L fun k => f (k-i)]; /-> ⊢ ∏ᶠ (i_1 : Z3), f ((Equiv.subRight i) i_1) = ∏ i_1 ∈ L, f (i_1 - i) -/ exact finprod_eq_prod_of_mulSupport_subset _ (Function.mulSupport_subset_iff'.2 h)
lemma EX1 (i : L) (h : ∀ k ∉ L, k-i ∉ zb (-2) 3) (A : S × S → ℂ) : EX G.amp (univ.erase i) (fun t u => A (t i, u i)) = ∑ y, G.gam y * A y := by
  rw [G.EX_eq {i} (compl_singleton i).symm]
  --> ⊢ ∑ τ, A ((fun i => (τ i).1) i, (fun i => (τ i).2) i) * ((∏ i ∈ {i}, ↑(G.f (τ i).1) * ↑(G.f (τ i).2)) * cis ((∑ i_1 ∈ {i}, ∑ j ∈ {i}, G.dJ τ i_1 j) / 2)) * ∏ k ∈ univ.erase i, G.dg (∑ i ∈ {i}, G.dt (↑k - ↑i) (τ i)) (τ k) = ∑ y, G.gam y * A y
  refine .trans (by simp) ((sum1 i (fun y => A y * (G.f y.1 * G.f y.2)) fun y k => G.dg (G.dt (k-i) y)).trans ?_)
  --> ⊢ ∑ y, A y * (↑(G.f y.1) * ↑(G.f y.2)) * ∏ k ∈ univ.erase i, ∑ w, G.dg (G.dt (↑k - ↑i) y) w = ∑ y, G.gam y * A y
  sc y; rw [gam, fp (L := L) i fun k m => by simp [G.dt0 (h k m)]]; simp only [dg_sum]; rw [prod_erase _ (by simp [dt, G.z])]; /-> y : S × S;  x✝ : y ∈ univ  ⊢ A y * (↑(G.f y.1) * ↑(G.f y.2)) * ∏ x, G.cx (G.dt (↑x - ↑i) y) = (↑(G.f y.1) * ↑(G.f y.2) * ∏ x, G.cx (G.dt (↑x - ↑i) y)) * A y -/ ring
lemma EX2 (i j : L) (m : j ∈ univ.erase i) (h : ∀ k ∉ L, k-i ∉ zb (-2) 3) (g : ∀ k ∉ L, k-j ∉ zb (-2) 3) (A : S × S → S × S → ℂ) :
    EX G.amp ((univ.erase i).erase j) (fun t u => A (t i, u i) (t j, u j)) = ∑ y, ∑ z, G.rho (j-i) y z * A y z := by
  have e := (ne_of_mem_erase m).symm
  --> e : i ≠ j
  rw [G.EX_eq {i,j} (by ext; /-> ⊢ a✝ ∈ (univ.erase i).erase j ↔ a✝ ∈ {i, j}ᶜ -/ simp [and_comm])]
  --> ⊢ ∑ τ, A ((fun i => (τ i).1) i, (fun i => (τ i).2) i) ((fun i => (τ i).1) j, (fun i => (τ i).2) j) * ((∏ i ∈ {i, j}, ↑(G.f (τ i).1) * ↑(G.f (τ i).2)) * cis ((∑ i_1 ∈ {i, j}, ∑ j ∈ {i, j}, G.dJ τ i_1 j) / 2)) * ∏ k ∈ (univ.erase i).erase j, G.dg (∑ i ∈ {i, j}, G.dt (↑k - ↑i) (τ i)) (τ k) = …
  refine .trans ?_ ((sum2 m (fun y z => A y z * (G.f y.1 * G.f y.2 * (G.f z.1 * G.f z.2) * cis (G.Θ (j-i) y.2 z.2 - G.Θ (j-i) y.1 z.1))) fun y z k => G.dg (G.dt (k-i) y + G.dt (k-j) z)).trans ?_)
  --> ⊢ … = ∑ τ, A (τ i) (τ j) * (↑(G.f (τ i).1) * ↑(G.f (τ i).2) * (↑(G.f (τ j).1) * ↑(G.f (τ j).2)) * cis (G.Θ (↑j - ↑i) (τ i).2 (τ j).2 - G.Θ (↑j - ↑i) (τ i).1 (τ j).1)) * ∏ k ∈ (univ.erase i).erase j, G.dg (G.dt (↑k - ↑i) (τ i) + G.dt (↑k - ↑j) (τ j)) (τ k)
  · simp only [sum_pair e, prod_pair e, dJ0, G.dJ_comm _ i j]; /-> ⊢ ∑ x, A ((x i).1, (x i).2) ((x j).1, (x j).2) * (↑(G.f (x i).1) * ↑(G.f (x i).2) * (↑(G.f (x j).1) * ↑(G.f (x j).2)) * cis ((0 + G.dJ x i j + (G.dJ x i j + 0)) / 2)) * ∏ x_1 ∈ (univ.erase i).erase j, G.dg (G.dt (↑x_1 - ↑i) (x i) + G.dt (↑x_1 - ↑j) (x j)) (x x_1) = … -/ simp [dJ]
  --> ⊢ ∑ y, ∑ z, A y z * (↑(G.f y.1) * ↑(G.f y.2) * (↑(G.f z.1) * ↑(G.f z.2)) * cis (G.Θ (↑j - ↑i) y.2 z.2 - G.Θ (↑j - ↑i) y.1 z.1)) * ∏ k ∈ (univ.erase i).erase j, ∑ w, G.dg (G.dt (↑k - ↑i) y + G.dt (↑k - ↑j) z) w = …
  sc y z; rw [rho, fp (L := L) i fun k m => by simp [G.dt0 (h k m), G.dt0 (g k m)], mul_assoc, mul_comm]; congr 2
  --> y : S × S;  x✝¹ : y ∈ univ;  z : S × S;  x✝ : z ∈ univ
  --> ⊢ … = ∏ k, if ↑k - ↑i = 0 ∨ ↑k - ↑i = ↑j - ↑i then 1 else G.cx (G.dt (↑k - ↑i) y + G.dt (↑k - ↑i - (↑j - ↑i)) z)
  rw [← Fintype.prod_ite_mem]; congr! 1 with k; simp [dg_sum, sub_eq_zero]; /-> k : ↥L;  a✝ : k ∈ univ  ⊢ (if ¬k = j ∧ ¬k = i then G.cx … else 1) = if k = i ∨ k = j then 1 else G.cx (G.dt (↑k - ↑i) y + G.dt (↑k - ↑j) z) -/ grind
def dn (W : S → V → ℂ) (x : V) : ℂ := ∑ y, G.gam y * cp (W y.1) (W y.2) x
def den (x : V) := (G.dn G.W x).re
lemma gam_psd : ∃ (κ : Type) (_ : Fintype κ) (A : κ → S → ℂ), ∀ y, G.gam y = ∑ u, conj (A u y.1) * A u y.2 := by
  simp only [gam, finprod_eq_prod_of_mulSupport_subset _ (G.gam_su _)]
  --> ⊢ ∃ κ x A, ∀ (y : S × S), ↑(G.f y.1) * ↑(G.f y.2) * ∏ k ∈ zb (-2) 3, G.cx (G.dt k y) = …
  induction zb (-2) 3 using Finset.cons_induction with
  --> ⊢ ∃ κ x A, ∀ (y : S × S), ↑(G.f y.1) * ↑(G.f y.2) * ∏ k ∈ ∅, G.cx (G.dt k y) = …
  | empty => exact ⟨Unit, inferInstance, fun _ s => G.f s, by simp⟩
  | cons k s _ h =>
    --> k : Z3;  s : Finset Z3;  h✝ : k ∉ s
    --> h : ∃ κ x A, ∀ (y : S × S), ↑(G.f y.1) * ↑(G.f y.2) * ∏ k ∈ s, G.cx (G.dt k y) = ∑ u, (starRingEnd ℂ) (A u y.1) * A u y.2
    --> ⊢ ∃ κ x A, ∀ (y : S × S), ↑(G.f y.1) * ↑(G.f y.2) * ∏ k ∈ cons k s h✝, G.cx (G.dt k y) = …
    obtain ⟨κ, _, A, h⟩ := h
    --> κ : Type;  w✝ : Fintype κ;  A : κ → S → ℂ
    --> h : ∀ (y : S × S), ↑(G.f y.1) * ↑(G.f y.2) * ∏ k ∈ s, G.cx (G.dt k y) = ∑ u, (starRingEnd ℂ) (A u y.1) * A u y.2
    refine ⟨S × κ, inferInstance, fun u s => G.f u.1 * cis (G.Θ k s u.1) * A u.2 s, fun y => ?_⟩
    --> y : S × S
    --> ⊢ … = ∑ u, (starRingEnd ℂ) ((fun u s => ↑(G.f u.1) * cis (G.Θ k s u.1) * A u.2 s) u y.1) * (fun u s => ↑(G.f u.1) * cis (G.Θ k s u.1) * A u.2 s) u y.2
    rw [prod_cons, mul_left_comm, h, cx, sum_mul_sum, Fintype.sum_prod_type]; sc w u; simp [dt, sub_eq_add_neg, cis_add]; /-> w : S;  x✝¹ : w ∈ univ;  u : κ;  x✝ : u ∈ univ  ⊢ ↑(G.f w) ^ 2 * (cis (G.Θ k y.2 w) * cis (-G.Θ k y.1 w)) * ((starRingEnd ℂ) (A u y.1) * A u y.2) = ↑(G.f w) * cis (-G.Θ k y.1 w) * (starRingEnd ℂ) (A u y.1) * (↑(G.f w) * cis (G.Θ k y.2 w) * A u y.2) -/ ring
lemma den_eq (x) : G.den x = G.dn G.W x := Complex.conj_eq_iff_re.1 (by
  --> ⊢ (starRingEnd ℂ) (G.dn G.W x) = G.dn G.W x
  obtain ⟨κ, _, A, h⟩ := G.gam_psd
  --> κ : Type;  w✝ : Fintype κ;  A : κ → S → ℂ
  --> h : ∀ (y : S × S), G.gam y = ∑ u, (starRingEnd ℂ) (A u y.1) * A u y.2
  rw [dn, map_sum]; /-> ⊢ ∑ x_1, (starRingEnd ℂ) (G.gam x_1 * cp (G.W x_1.1) (G.W x_1.2) x) = ∑ y, G.gam y * cp (G.W y.1) (G.W y.2) x -/ exact Fintype.sum_equiv (.prodComm ..) _ _ fun y => by simp [h, cp, mul_comm])
lemma bw (y : S × S) : BI (cp (G.W y.1) (G.W y.2)) := (G.n _).b.cp (G.n _).b
lemma den_bi : BI G.den := have h : BI (G.dn G.W) := .sum _ fun y => (G.bw y).cmul _; h.norm.mono (Complex.measurable_re.comp h.m) fun _ => Complex.abs_re_le_norm _
def pe (k : V → ℝ) (r : Z3) := (∑ y, ∑ z, G.rho r y z * DX k (if par r then 1 else 0) (G.W y.1) (G.W y.2) (sh (lp G.a r) (G.W z.1)) (sh (lp G.a r) (G.W z.2))).re
def ce (k : V → ℝ) (r : Z3) := (if r = 0 then 0 else G.pe k r) - DR k G.den (sh (lp G.a r) G.den)
lemma DR_den {k} (h : Kato k) (d) : DR k G.den (sh d G.den) = (∑ y, ∑ z, G.gam y * G.gam z * DD k (cp (G.W y.1) (G.W y.2)) (cp (sh d (G.W z.1)) (sh d (G.W z.2)))).re := by
  simp only [DR, sh, den_eq]; /-> ⊢ (DD k (fun x => G.dn G.W x) fun x => G.dn G.W (x - d)).re = … -/ exact congrArg _ (DD_sum h G.bw (fun y => (G.bw y).tr d) ..)
def Far (r : Z3) := r ≠ 0 ∧ G.Θ r = 0 ∧ ∀ k, G.Θ k = 0 ∨ G.Θ (k-r) = 0
lemma far {k r} (h : PK k) (f : G.Far r) : G.ce k r ≤ 0 := by
  obtain ⟨a, b, c⟩ := f
  --> a : r ≠ 0;  b : G.Θ r = 0;  c : ∀ (k : Z3), G.Θ k = 0 ∨ G.Θ (k - r) = 0
  have e (y z) : G.rho r y z = G.gam y * G.gam z := by
    have F (y) := (zb _ _).finite_toSet.subset (G.gam_su y)
    --> F : ∀ (y : S × S), (Function.mulSupport fun k => G.cx (G.dt k y)).Finite
    have d : G.Θ (-r) = 0 := by ext; /-> x✝¹ x✝ : S  ⊢ G.Θ (-r) x✝¹ x✝ = 0 x✝¹ x✝ -/ simp [G.sy, b]
    rw [gam, gam, mul_mul_mul_comm, ← finprod_comp_equiv (.subRight r) (f := fun k => G.cx (G.dt k z)), ← finprod_mul_distrib (F y) (by exact (F z).preimage (Equiv.subRight r).injective.injOn), rho]
    --> ⊢ (↑(G.f y.1) * ↑(G.f y.2) * (↑(G.f z.1) * ↑(G.f z.2)) * cis (G.Θ r y.2 z.2 - G.Θ r y.1 z.1) * ∏ᶠ (k : Z3), if k = 0 ∨ k = r then 1 else G.cx (G.dt k y + G.dt (k - r) z)) = ↑(G.f y.1) * ↑(G.f y.2) * (↑(G.f z.1) * ↑(G.f z.2)) * ∏ᶠ (i : Z3), G.cx (G.dt i y) * G.cx (G.dt ((Equiv.subRight r) i) z)
    congr 1; /-> ⊢ ↑(G.f y.1) * ↑(G.f y.2) * (↑(G.f z.1) * ↑(G.f z.2)) * cis (G.Θ r y.2 z.2 - G.Θ r y.1 z.1) = ↑(G.f y.1) * ↑(G.f y.2) * (↑(G.f z.1) * ↑(G.f z.2)) -/ simp [b]
    --> ⊢ (∏ᶠ (k : Z3), …) = …
    refine finprod_congr fun k => ?_; split_ifs with e
    --> h : PK k✝;  k : Z3;  e : k = 0 ∨ k = r  ⊢ 1 = G.cx (G.dt k y) * G.cx (G.dt ((Equiv.subRight r) k) z)
    · obtain rfl|rfl := e <;> simp [dt, G.z, b, d]
    --> h : PK k✝;  k : Z3;  e : ¬(k = 0 ∨ k = r)
    --> ⊢ G.cx (G.dt k y + G.dt (k - r) z) = G.cx (G.dt k y) * G.cx (G.dt ((Equiv.subRight r) k) z)
    · obtain e|e := c k <;> simp [dt, e]
  simp only [ce, a, if_false, pe, e, DX, G.DR_den h.1, mul_sub, sum_sub_distrib, Complex.sub_re, sub_sub_cancel_left, neg_nonpos]
  --> ⊢ 0 ≤ (∑ x, ∑ x_1, G.gam x * G.gam x_1 * ((if par r = true then 1 else 0) * DD k (cp (G.W x.1) (sh ((lp G.a) r) (G.W x_1.2))) (cp (sh ((lp G.a) r) (G.W x_1.1)) (G.W x.2)))).re
  split_ifs; swap; /-> h✝ : ¬par r = true  ⊢ 0 ≤ (∑ x, ∑ x_1, G.gam x * G.gam x_1 * (0 * …)).re -/ simp
  --> h✝ : par r = true  ⊢ 0 ≤ (∑ x, ∑ x_1, G.gam x * G.gam x_1 * (1 * …)).re
  obtain ⟨κ, _, A, g⟩ := G.gam_psd
  --> κ : Type;  w✝ : Fintype κ;  A : κ → S → ℂ
  --> g : ∀ (y : S × S), G.gam y = ∑ u, (starRingEnd ℂ) (A u y.1) * A u y.2
  generalize lp G.a r = d
  --> d : V
  --> ⊢ 0 ≤ (∑ x, ∑ x_1, G.gam x * G.gam x_1 * (1 * DD k (cp (G.W x.1) (sh d (G.W x_1.2))) (cp (sh d (G.W x_1.1)) (G.W x.2)))).re
  have B (s) := (G.n s).b; have C (s) := ((G.n s).sh d).b
  --> B : ∀ (s : S), BI (G.W s);  C : ∀ (s : S), BI (sh d (G.W s))
  refine (sum_nonneg (s := univ) fun (u : κ × κ) _ => h.p (cp (lc' (A u.2) fun s => sh d (G.W s)) (lc' (A u.1) G.W)) (.cp (.sum _ fun s => (C s).cmul _) (.sum _ fun s => (B s).cmul _))).trans_eq ?_
  --> ⊢ ∑ i, (DD k (fun x => (starRingEnd ℂ) (cp (lc' (A i.2) fun s => sh d (G.W s)) (lc' (A i.1) G.W) x)) (cp (lc' (A i.2) fun s => sh d (G.W s)) (lc' (A i.1) G.W))).re = …
  simp only [show ∀ f g, (fun x => conj (cp f g x)) = cp g f by intro f g; ext; /-> f g : V → ℂ  ⊢ (starRingEnd ℂ) (cp f g x✝) = cp g f x✝ -/ simp [cp, mul_comm]]
  --> ⊢ ∑ x, (DD k (cp (lc' (A x.1) G.W) (lc' (A x.2) fun s => sh d (G.W s))) (cp (lc' (A x.2) fun s => sh d (G.W s)) (lc' (A x.1) G.W))).re = …
  simp only [cp_lc, DD_sum h.1 (fun y : S × S => (B y.1).cp (C y.2)) fun y : S × S => (C y.1).cp (B y.2), ← Complex.re_sum]; congr 1
  --> ⊢ ∑ i, ∑ i_1, ∑ j, (starRingEnd ℂ) (A i.1 i_1.1) * A i.2 i_1.2 * ((starRingEnd ℂ) (A i.2 j.1) * A i.1 j.2) * DD k (cp (G.W i_1.1) (sh d (G.W i_1.2))) (cp (sh d (G.W j.1)) (G.W j.2)) = ∑ x, …
  rw [← sum_comm_cycle, ← Fintype.sum_prod_type']; symm; rw [← Fintype.sum_prod_type']
  --> ⊢ ∑ x, G.gam x.1 * G.gam x.2 * (1 * DD k (cp (G.W x.1.1) (sh d (G.W x.2.2))) (cp (sh d (G.W x.2.1)) (G.W x.1.2))) = ∑ x, ∑ z, (starRingEnd ℂ) (A z.1 x.1.1) * A z.2 x.1.2 * ((starRingEnd ℂ) (A z.2 x.2.1) * A z.1 x.2.2) * DD k (cp (G.W x.1.1) (sh d (G.W x.1.2))) (cp (sh d (G.W x.2.1)) (G.W x.2.2))
  refine Fintype.sum_bijective (fun p => ((p.1.1,p.2.2),p.2.1,p.1.2)) (Function.Involutive.bijective fun _ => rfl) _ _ fun p => ?_
  --> p : (S × S) × S × S  ⊢ (long)
  rw [g, g, sum_mul_sum]; simp only [sum_mul, Fintype.sum_prod_type]; sc u v; /-> u : κ;  x✝¹ : u ∈ univ;  v : κ;  x✝ : v ∈ univ  ⊢ (starRingEnd ℂ) (A u p.1.1) * A u p.1.2 * ((starRingEnd ℂ) (A v p.2.1) * A v p.2.2) * (1 * DD k (cp (G.W p.1.1) (sh d (G.W p.2.2))) (cp (sh d (G.W p.2.1)) (G.W p.1.2))) = (starRingEnd ℂ) (A u p.1.1) * A v p.2.2 * ((starRingEnd ℂ) (A v p.2.1) * A u p.1.2) * DD k (cp (G.W p.1.1) (sh d (G.W p.2.2))) (cp (sh d (G.W p.2.1)) (G.W p.1.2)) -/ ring
lemma far5 {r} (h : r ∉ zb (-4) 5) : G.Far r := by
  refine ⟨by rintro rfl; simp [mem_zb] at h, G.su _ ?_, fun k => Or.imp (G.su _) (G.su _) ?_⟩ <;> simp only [mem_zb, Pi.sub_apply] at * <;> omega
lemma symm (g : Z3 ≃+ Z3) (R : V ≃ₗᵢ[ℝ] V) (p : S ≃ S) (a : ∀ r, lp G.a (g r) = R (lp G.a r)) (b : ∀ r, par (g r) = par r) (c : ∀ s, G.f (p s) = G.f s)
    (d : ∀ r s t, G.Θ (g r) (p s) (p t) = G.Θ r s t) (e : ∀ s x, G.W (p s) (R x) = G.W s x) : (∀ x, G.den (R x) = G.den x) ∧ ∀ r, G.ce ck (g r) = G.ce ck r := by
  have C (φ) : G.cx φ = G.cx fun w => φ (p w) := by rw [cx, ← p.sum_comp]; /-> ⊢ ∑ i, ↑(G.f (p i)) ^ 2 * cis (φ (p i)) = G.cx fun w => φ (p w) -/ simp only [cx, c]
  have D (k y w) : G.dt (g k) (p.prodCongr p y) (p w) = G.dt k y w := by simp [dt, d]
  have A (y) : G.gam (p.prodCongr p y) = G.gam y := by
    unfold gam; congr 1; simp [c]; rw [← finprod_comp_equiv g.toEquiv]; /-> ⊢ ∏ᶠ (i : Z3), G.cx (G.dt (g.toEquiv i) ((p.prodCongr p) y)) = ∏ᶠ (k : Z3), G.cx (G.dt k y) -/ exact finprod_congr fun k => (C _).trans (congrArg _ (funext (D k y)))
  have B (r y z) : G.rho (g r) (p.prodCongr p y) (p.prodCongr p z) = G.rho r y z := by
    unfold rho; congr 1; simp [c, d]; rw [← finprod_comp_equiv g.toEquiv]; refine finprod_congr fun k => if_congr (by simp) rfl ((C _).trans (congrArg _ (funext fun w => ?_)))
    --> k : Z3;  w : S
    --> ⊢ (G.dt (g.toEquiv k) ((p.prodCongr p) y) + G.dt (g.toEquiv k - g r) ((p.prodCongr p) z)) (p w) = (G.dt k y + G.dt (k - r) z) w
    simp [dt, ← map_sub, d]
  have E (x) : G.den (R x) = G.den x := by rw [den, dn, ← (p.prodCongr p).sum_comp]; simp only [A]; /-> ⊢ (∑ x_1, G.gam x_1 * cp (G.W ((p.prodCongr p) x_1).1) (G.W ((p.prodCongr p) x_1).2) (R x)).re = G.den x -/ simp [den, dn, cp, e]
  have F (f g) := (DD_map (k := ck) R.toMeasurableEquiv R.measurePreserving (by simp [ck, ← map_sub]) f g).symm
  --> F : ∀ (f g : V → ℂ), DD ck f g = DD ck (f ∘ ⇑R.toMeasurableEquiv) (g ∘ ⇑R.toMeasurableEquiv)
  refine ⟨E, fun r => ?_⟩; unfold ce; congr 1
  --> r : Z3  ⊢ (if g r = 0 then 0 else G.pe ck (g r)) = if r = 0 then 0 else G.pe ck r
  · refine if_congr (by simp) rfl (congrArg Complex.re ?_); rw [← (p.prodCongr p).sum_comp]; sc y; rw [← (p.prodCongr p).sum_comp]; sc z
    --> y : S × S;  x✝¹ : y ∈ univ;  z : S × S;  x✝ : z ∈ univ
    --> ⊢ G.rho (g r) ((p.prodCongr p) y) ((p.prodCongr p) z) * DX ck (if par (g r) = true then 1 else 0) (G.W ((p.prodCongr p) y).1) (G.W ((p.prodCongr p) y).2) (sh ((lp G.a) (g r)) (G.W ((p.prodCongr p) z).1)) (sh ((lp G.a) (g r)) (G.W ((p.prodCongr p) z).2)) = G.rho r y z * DX ck (if par r = true then 1 else 0) (G.W y.1) (G.W y.2) (sh ((lp G.a) r) (G.W z.1)) (sh ((lp G.a) r) (G.W z.2))
    rw [B, b, a, DX, DX]; congr 2; swap; congr 1
    --> ⊢ DD ck (cp (G.W ((p.prodCongr p) y).1) (sh (R ((lp G.a) r)) (G.W ((p.prodCongr p) z).2))) (cp (sh (R ((lp G.a) r)) (G.W ((p.prodCongr p) z).1)) (G.W ((p.prodCongr p) y).2)) = DD ck (cp (G.W y.1) (sh ((lp G.a) r) (G.W z.2))) (cp (sh ((lp G.a) r) (G.W z.1)) (G.W y.2))
    all_goals rw [F]; congr 1 <;> ext <;> simp [cp, sh, ← map_sub, e]
  --> r : Z3  ⊢ DR ck G.den (sh ((lp G.a) (g r)) G.den) = DR ck G.den (sh ((lp G.a) r) G.den)
  · rw [DR, F]; /-> ⊢ (DD ck ((fun x => ↑(G.den x)) ∘ ⇑R.toMeasurableEquiv) ((fun x => ↑(sh ((lp G.a) (g r)) G.den x)) ∘ ⇑R.toMeasurableEquiv)).re = DR ck G.den (sh ((lp G.a) r) G.den) -/ simp [DR, Function.comp_def, sh, a, ← map_sub, E]
def tot (A : Finset Z3) (t : ℝ) (h : V) (x : V) := ∑ i ∈ A, t * sh (lp G.a i + h) G.den x
lemma tot_bi (A t h) : BI (G.tot A t h) := .sum _ fun _ => (G.den_bi.tr _).cmul _
lemma pairs {k} (p : PK k) (A t h) : ∑ i ∈ A, ∑ j ∈ A.erase i, t^2 * G.pe k (j-i) ≤ DR k (G.tot A t h) (G.tot A t h) + t^2 * ∑ r ∈ zb (-4) 5, #{i ∈ A | r+i ∈ A} * G.ce k r := by
  have : ∑ i ∈ A, ∑ j ∈ A, G.ce k (j-i) ≤ ∑ r ∈ zb (-4) 5, #{i ∈ A | r+i ∈ A} * G.ce k r := by
    trans ∑ i ∈ A, ∑ j ∈ A, ∑ r ∈ zb (-4) 5, if r = j-i then G.ce k r else 0
    --> ⊢ ∑ i ∈ A, ∑ j ∈ A, G.ce k (j - i) ≤ ∑ i ∈ A, ∑ j ∈ A, ∑ r ∈ zb (-4) 5, if r = j - i then G.ce k r else 0
    · gcongr; rw [sum_ite_eq']; split_ifs with e; rfl; /-> i : Z3;  a✝¹ : i ∈ A;  j : Z3;  a✝ : j ∈ A;  e : j - i ∉ zb (-4) 5  ⊢ G.ce k (j - i) ≤ 0 -/ exact G.far p (G.far5 e)
    --> ⊢ (∑ i ∈ A, ∑ j ∈ A, ∑ r ∈ zb (-4) 5, if r = j - i then G.ce k r else 0) ≤ …
    · rw [sum_comm_cycle]; simp only [eq_sub_iff_add_eq, sum_ite_eq]; /-> ⊢ (∑ x ∈ zb (-4) 5, ∑ x_1 ∈ A, if x + x_1 ∈ A then G.ce k x else 0) ≤ … -/ simp [← sum_filter]
  unfold tot; grw [← this, DR_sum p.1 A (f := fun i => sh (lp G.a i + h) G.den) fun _ => G.den_bi.tr _]
  --> ⊢ … ≤ ∑ i ∈ A, ∑ j ∈ A, t * t * DR k (sh ((lp G.a) i + h) G.den) (sh ((lp G.a) j + h) G.den) + t ^ 2 * ∑ i ∈ A, ∑ j ∈ A, G.ce k (j - i)
  simp only [mul_sum, ← sum_add_distrib, ← filter_ne', sum_filter]; gcongr with i _ j
  --> i : Z3;  a✝¹ : i ∈ A;  j : Z3;  a✝ : j ∈ A
  --> ⊢ (if j ≠ i then t ^ 2 * G.pe k (j - i) else 0) ≤ … + t ^ 2 * G.ce k (j - i)
  have : DR k (sh (lp G.a i + h) G.den) (sh (lp G.a i + h) (sh (lp G.a (j-i)) G.den)) = DR k G.den (sh (lp G.a (j-i)) G.den) := DR_sh _ _ _ _
  rw [ce, ← this, sh_sh, map_sub, ← add_assoc, sub_add_cancel]; /-> ⊢ … ≤ … + t ^ 2 * ((if j - i = 0 then 0 else G.pe k (j - i)) - DR k (sh ((lp G.a) i + h) G.den) (sh ((lp G.a) j + h) G.den)) -/ by_cases e : j = i <;> simp [sub_eq_zero, e] <;> linarith
def K0 := ∑ k, (∑ y, G.gam y * ∫ x, cp (dk k (G.W y.1)) (dk k (G.W y.2)) x).re
def Con (t : ℝ) := ∀ (A : Finset Z3) z, (∀ i ∈ A, par i = z) → ∀ y : Z3 → S → ℂ, t * ∫ x, ‖∑ i ∈ A, ∑ s, y i s * sh (lp G.a i) (G.W s) x‖^2 ≤ ∑ i ∈ A, ∑ s, ‖y i s‖^2
set_option maxHeartbeats 1500000 in
lemma box (P : PK ck) {b E δ t : ℝ} {n} (p : 0 < b) (B : Bound b n E (std (n^3) (n^3/2))) (q : 0 < δ) (m M : ℕ) (hM : ∀ z, #{i ∈ zb 0 m | par i = z} = M) (h)
    (l : M * (t * ∫ x, G.den x) + δ ≤ n^3/2) (t0 : 0 ≤ t) (C : G.Con t) :
    E ≤ 1/(2*b^2) * (m^3 * t * G.K0) + 1/(2*b) * (t^2 * ∑ r ∈ zb (-4) 5, #{i ∈ zb 0 m | r+i ∈ zb 0 m} * G.ce ck r +
      (DR ck (G.tot (zb 0 m) t h) (G.tot (zb 0 m) t h) - 2 * DR ck (G.tot (zb 0 m) t h) (bg (6.448/b) n) + DR ck (bg (6.448/b) n) (bg (6.448/b) n)))
      + Cs b E ((m+4)^3)/δ^2 * ∑ _ : Bool, M * (t^2 * ∑ r ∈ zb (-4) 5, |G.ce 1 r| + t * ∫ x, G.den x) := by
  have cA : #(zb 0 m) = m^3 := by simp [zb]
  have cL : #(zb (-2) (m+2)) = (m+4)^3 := by simp [zb]; /-> ⊢ (↑m + 2 + 2).toNat = m + 4 -/ omega
  have s : zb 0 m ⊆ zb (-2) (m+2) := fun _ => by simp only [mem_zb]; /-> x✝ : Z3  ⊢ (0 ≤ x✝ 0 ∧ x✝ 0 < ↑m) ∧ (0 ≤ x✝ 1 ∧ x✝ 1 < ↑m) ∧ 0 ≤ x✝ 2 ∧ x✝ 2 < ↑m → (-2 ≤ x✝ 0 ∧ x✝ 0 < ↑m + 2) ∧ (-2 ≤ x✝ 1 ∧ x✝ 1 < ↑m + 2) ∧ -2 ≤ x✝ 2 ∧ x✝ 2 < ↑m + 2 -/ omega
  have f : ∀ i ∈ zb 0 m, ∀ k ∉ zb (-2) (m+2), k-i ∉ zb (-2) 3 := by simp only [mem_zb, Pi.sub_apply]; intros; /-> i✝ : Z3;  a✝¹ : (0 ≤ i✝ 0 ∧ i✝ 0 < ↑m) ∧ (0 ≤ i✝ 1 ∧ i✝ 1 < ↑m) ∧ 0 ≤ i✝ 2 ∧ i✝ 2 < ↑m;  k✝ : Z3;  a✝ : ¬((-2 ≤ k✝ 0 ∧ k✝ 0 < ↑m + 2) ∧ (-2 ≤ k✝ 1 ∧ k✝ 1 < ↑m + 2) ∧ -2 ≤ k✝ 2 ∧ k✝ 2 < ↑m + 2)  ⊢ ¬((-2 ≤ k✝ 0 - i✝ 0 ∧ k✝ 0 - i✝ 0 < 3) ∧ (-2 ≤ k✝ 1 - i✝ 1 ∧ k✝ 1 - i✝ 1 < 3) ∧ -2 ≤ k✝ 2 - i✝ 2 ∧ k✝ 2 - i✝ 2 < 3) -/ omega
  generalize zb 0 m = A, zb (-2) (m+2) = L at *
  --> A L : Finset Z3;  hM : ∀ (z : Bool), #({i ∈ A | par i = z}) = M;  cA : #A = m ^ 3
  --> cL : #L = (m + 4) ^ 3;  s : A ⊆ L;  f : ∀ i ∈ A, ∀ k ∉ L, k - i ∉ zb (-2) 3
  --> ⊢ E ≤ … + 1 / (2 * b) * (t ^ 2 * ∑ r ∈ zb (-4) 5, ↑(#({i ∈ A | r + i ∈ A})) * G.ce ck r + (DR ck (G.tot A t h) (G.tot A t h) - 2 * DR ck (G.tot A t h) (bg (6.448 / b) n) + …)) + …
  obtain ⟨w, hw⟩ : ∃ w : Z3 → ℝ, ∀ i, w i = if i ∈ A then √t else 0 := ⟨_, fun _ => rfl⟩
  have w2 (i) : w i^2 = if i ∈ A then t else 0 := by simp [hw, t0]
  let W (F : S → V → ℂ) (a : L × S) (x) := w a.1 * sh (lp G.a a.1 + h) (F a.2) x
  have SA (f : Z3 → ℝ) : ∑ i : L, (if i.1 ∈ A then f i else 0) = ∑ i ∈ A, f i := by rw [sum_coe_sort L fun i => if i ∈ A then f i else 0, sum_ite_mem, inter_eq_right.2 s]
  have x1 (F v) (u : Z3 → ℝ) : ∑ i : L, u i * X1 G.amp (W F) v i = ∑ i ∈ A, u i * (t * (∑ y, G.gam y * ∫ x, v x * cp (F y.1) (F y.2) (x - (lp G.a i + h))).re) := by
    rw [← SA]; sc i; simp only [X1, W, cp_mul, w2]; split_ifs with e; swap; /-> i : ↥L;  x✝ : i ∈ univ;  e : ↑i ∉ A  ⊢ u ↑i * (EX G.amp (univ.erase i) fun t u => ∫ (x : V), ↑(v x) * (↑0 * cp (sh ((lp G.a) ↑i + h) (F (t i))) (sh ((lp G.a) ↑i + h) (F (u i))) x)).re = 0 -/ simp [EX]
    --> i : ↥L;  x✝ : i ∈ univ;  e : ↑i ∈ A
    --> ⊢ u ↑i * (EX G.amp (univ.erase i) fun t_1 u => ∫ (x : V), ↑(v x) * (↑t * cp (sh ((lp G.a) ↑i + h) (F (t_1 i))) (sh ((lp G.a) ↑i + h) (F (u i))) x)).re = u ↑i * (t * (∑ y, G.gam y * ∫ (x : V), ↑(v x) * cp (F y.1) (F y.2) (x - ((lp G.a) ↑i + h))).re)
    erw [G.EX1 i (f i e) fun y => ∫ x, v x * (t * cp (F y.1) (F y.2) (x - (lp G.a i + h)))]
    --> ⊢ u ↑i * (∑ y, G.gam y * ∫ (x : V), ↑(v x) * (↑t * …)).re = u ↑i * (t * (∑ y, G.gam y * ∫ (x : V), ↑(v x) * cp (F y.1) (F y.2) (x - ((lp G.a) ↑i + h))).re)
    simp only [mul_left_comm _ (t:ℂ), integral_const_mul, ← mul_sum, Complex.re_ofReal_mul]
  have x2 (k) (u : Z3 → ℝ) : ∑ i : L, ∑ j ∈ univ.erase i, u i * u j * X2 G.amp (fun i : L => par i) (W G.W) k i j = ∑ i ∈ A, ∑ j ∈ A.erase i, u i * u j * (t^2 * G.pe k (j-i)) := by
    rw [← SA]; sc i; simp only [X2, DX, W, cp_mul, w2]; split_ifs with e; swap; /-> i : ↥L;  x✝ : i ∈ univ;  e : ↑i ∉ A  ⊢ (long) -/ simp [EX, DD, cp, hw, e]
    --> i : ↥L;  x✝ : i ∈ univ;  e : ↑i ∈ A  ⊢ (long)
    simp only [← filter_ne', sum_filter]; rw [← SA]; sc j; simp only [filter_ne']
    --> j : ↥L;  x✝ : j ∈ univ  ⊢ (long)
    by_cases g : j.1 ∈ A; swap; /-> g : ↑j ∉ A  ⊢ (long) -/ simp [EX, DD, cp, hw, g]
    --> g : ↑j ∈ A  ⊢ (long)
    by_cases o : j = i; /-> o : j = i  ⊢ (long) -/ simp [o]
    --> o : ¬j = i  ⊢ (long)
    simp only [g, e, o, hw, if_true, ne_eq, not_false_eq_true, Subtype.coe_inj, cp_mul, DD_mul, Real.sq_sqrt t0]
    rw [pe, ← G.EX2 i j (by simp [o]) (f i e) (f j g), ← Complex.re_ofReal_mul (t^2)]; congr 2; simp only [EX, mul_sum]; sc a c
    --> a : ↥L → S;  x✝¹ : a ∈ univ;  c : ↥L → S;  x✝ : c ∈ univ  ⊢ (long)
    have D (a b c d) : DD k (cp a b) (cp c d) = DD k (cp (sh (lp G.a i + h) a) (sh (lp G.a i + h) b)) (cp (sh (lp G.a i + h) c) (sh (lp G.a i + h) d)) := (DD_sh ..).symm
    rw [DX, D (G.W _), D (G.W _)]
    simp only [sh_sh, map_sub, ← add_assoc, sub_add_cancel, show par i = par j ↔ par (j-i) by simp [par]; omega]; push_cast; ring
  have x3 {v : V → ℝ} (l : Bd v) (d) : (∑ y, G.gam y * ∫ x, v x * cp (G.W y.1) (G.W y.2) (x - d)).re = ∫ x, (v x : ℝ) * G.den (x-d) :=
    ((HI.sum _ fun y => (hI (l.cx.imul ((G.bw y).tr d).2)).cmul _).re.eq (fun x => by simp only [mul_left_comm (G.gam _), ← mul_sum, Complex.re_ofReal_mul]; rfl) rfl).2.symm
  refine (finite G.amp (fun i : L => par i) (W G.W) p B q l (fun _ => ((G.n _).sh _).cmul _) (fun y => ?_) G.EX0).trans ?_
  --> y : ↥L × S → ℂ
  --> ⊢ ∑ z, ∫ (x : V), ‖∑ a, y a * oW (fun i => par ↑i) (W G.W) z a x‖ ^ 2 ≤ ∑ a, ‖y a‖ ^ 2
  · obtain ⟨Y, rfl⟩ : ∃ Y : Z3 → S → ℂ, y = fun a => Y a.1 a.2 := ⟨fun i s => if h : i ∈ L then y (⟨i,h⟩,s) else 0, by simp⟩
    --> ⊢ ∑ z, ∫ (x : V), ‖∑ a, (fun a => Y (↑a.1) a.2) a * oW (fun i => par ↑i) (W G.W) z a x‖ ^ 2 ≤ ∑ a, ‖(fun a => Y (↑a.1) a.2) a‖ ^ 2
    refine (sum_le_sum fun z _ => le_trans (le_of_eq ?_) (C {i ∈ A | par i = z} z (by simp) Y)).trans ?_
    --> z : Bool;  x✝ : z ∈ univ
    --> ⊢ … = t * ∫ (x : V), ‖∑ i ∈ A with par i = z, ∑ s, Y i s * sh ((lp G.a) i) (G.W s) x‖ ^ 2
    · rw [← integral_add_right_eq_self _ h, ← integral_const_mul]; refine icongr fun x => ?_
      --> x : V  ⊢ ‖∑ a, (fun a => Y (↑a.1) a.2) a * oW (fun i => par ↑i) (W G.W) z a (x + h)‖ ^ 2 = t * …
      trans ‖√t * ∑ i ∈ L, if i ∈ A then if par i = z then ∑ s, Y i s * sh (lp G.a i) (G.W s) x else 0 else 0‖^2
      --> ⊢ … = ‖↑√t * ∑ i ∈ L, if i ∈ A then if par i = z then … else 0 else 0‖ ^ 2
      · rw [Fintype.sum_prod_type, ← sum_coe_sort L, mul_sum]; congr 2; sc i; simp only [oW, W, hw]; /-> i : ↥L;  x✝ : i ∈ univ  ⊢ ∑ x_1, Y (↑i) x_1 * ((if par ↑i = z then 1 else 0) * (↑(if ↑i ∈ A then √t else 0) * sh ((lp G.a) ↑i + h) (G.W x_1) (x + h))) = ↑√t * if ↑i ∈ A then if par ↑i = z then ∑ s, Y (↑i) s * sh ((lp G.a) ↑i) (G.W s) x else 0 else 0 -/ split_ifs <;> simp [mul_sum, sh, mul_left_comm]
      --> ⊢ ‖↑√t * ∑ i ∈ L, if i ∈ A then if par i = z then … else 0 else 0‖ ^ 2 = t * ‖∑ i ∈ A with par i = z, ∑ s, Y i s * sh ((lp G.a) i) (G.W s) x‖ ^ 2
      · simp [mul_pow, t0, inter_eq_right.2 s, sum_filter]
    --> ⊢ ∑ i, ∑ i ∈ A with par i = i, ∑ s, ‖Y i s‖ ^ 2 ≤ ∑ a, ‖(fun a => Y (↑a.1) a.2) a‖ ^ 2
    · grw [sum_fiberwise, s, Fintype.sum_prod_type, ← sum_coe_sort L]
  rw [Fintype.card_coe, cL]
  refine add_le_add (add_le_add (le_of_eq (congrArg _ ?_)) ?_) (mul_le_mul_of_nonneg_left (sum_le_sum fun z _ => ?_) (by unfold Cs; /-> ⊢ 0 ≤ (|E| + 1 / b * ((1 / (6.448 / b) ^ 3 * π + 1 / √π) * ↑((m + 4) ^ 3))) / δ ^ 2 -/ positivity))
  --> ⊢ ∑ k, ∑ i, X1 G.amp (fun a => dk k (W G.W a)) 1 i = ↑m ^ 3 * t * G.K0
  · rw [K0, mul_sum]; sc k
    --> k : Fin 3;  x✝ : k ∈ univ
    --> ⊢ … = ↑m ^ 3 * t * (∑ y, G.gam y * ∫ (x : V), cp (dk k (G.W y.1)) (dk k (G.W y.2)) x).re
    have := x1 (fun s => dk k (G.W s)) 1 1
    --> this : ∑ i, 1 ↑i * X1 G.amp (W fun s => dk k (G.W s)) 1 i = ∑ i ∈ A, 1 i * (t * (∑ y, G.gam y * ∫ (x : V), ↑(1 x) * cp (dk k (G.W y.1)) (dk k (G.W y.2)) (x - ((lp G.a) i + h))).re)
    simp only [W, ((G.n _).sh _).dc, dk_sh, Pi.one_apply, one_mul, Complex.ofReal_one, integral_sub_right_eq_self] at this ⊢
    --> this : ∑ x, X1 G.amp (fun a x => ↑(w ↑a.1) * sh ((lp G.a) ↑a.1 + h) (dk k (G.W a.2)) x) 1 x = ∑ x ∈ A, t * (∑ x, G.gam x * ∫ (x_1 : V), cp (dk k (G.W x.1)) (dk k (G.W x.2)) x_1).re
    --> ⊢ ∑ x, X1 G.amp (fun a x => ↑(w ↑a.1) * sh ((lp G.a) ↑a.1 + h) (dk k (G.W a.2)) x) 1 x = …
    rw [this, sum_const, cA]; /-> ⊢ m ^ 3 • (t * (∑ x, G.gam x * ∫ (x_1 : V), cp (dk k (G.W x.1)) (dk k (G.W x.2)) x_1).re) = … -/ ring
  --> ⊢ 1 / b * (1 / 2 * ∑ i, ∑ j ∈ univ.erase i, X2 G.amp (fun i => par ↑i) (W G.W) ck i j - ∑ i, X1 G.amp (W G.W) (pot ck (bg (6.448 / b) n)) i + 1 / 2 * self ck (bg (6.448 / b) n)) ≤ …
  · have a := x1 G.W (pot ck (bg (6.448/b) n)) 1
    --> a : ∑ i, 1 ↑i * X1 G.amp (W G.W) (pot ck (bg (6.448 / b) n)) i = ∑ i ∈ A, 1 i * (t * (∑ y, G.gam y * ∫ (x : V), ↑(pot ck (bg (6.448 / b) n) x) * cp (G.W y.1) (G.W y.2) (x - ((lp G.a) i + h))).re)
    have c := x2 ck 1
    --> c : ∑ i, ∑ j ∈ univ.erase i, 1 ↑i * 1 ↑j * X2 G.amp (fun i => par ↑i) (W G.W) ck i j = ∑ i ∈ A, ∑ j ∈ A.erase i, 1 i * 1 j * (t ^ 2 * G.pe ck (j - i))
    have K := kck.bd (bg_bi (6.448/b) n)
    --> K : Bd (pot ck (bg (6.448 / b) n))
    simp only [Pi.one_apply, one_mul, x3 K] at a c
    --> a : ∑ x, X1 G.amp (W G.W) (pot ck (bg (6.448 / b) n)) x = ∑ x ∈ A, t * ∫ (x_1 : V), pot ck (bg (6.448 / b) n) x_1 * G.den (x_1 - ((lp G.a) x + h))
    --> c : ∑ x, ∑ x_1 ∈ univ.erase x, X2 G.amp (fun i => par ↑i) (W G.W) ck x x_1 = ∑ x ∈ A, ∑ x_1 ∈ A.erase x, t ^ 2 * G.pe ck (x_1 - x)
    grw [a, c, G.pairs P A t h, DR_pot kck (G.tot_bi ..) (bg_bi ..), DR_pot kck (bg_bi ..) (bg_bi ..), ← self,
      ((HI.sum A fun i => (hI (K.imul (G.den_bi.tr (lp G.a i + h)).2)).cmul t).eq (fun x => by simp only [tot, mul_sum, sh, mul_left_comm]) rfl).2]
    apply le_of_eq; ring
  --> z : Bool;  x✝ : z ∈ univ
  --> ⊢ ∑ i, ∑ j ∈ univ.erase i, dl z (par ↑i) * dl z (par ↑j) * X2 G.amp (fun i => par ↑i) (W G.W) 1 i j + (1 - 2 * (↑M * (t * ∫ (x : V), G.den x))) * ∑ i, dl z (par ↑i) * X1 G.amp (W G.W) 1 i + (↑M * (t * ∫ (x : V), G.den x)) ^ 2 ≤ …
  rw [x2 1 fun i => dl z (par i), x1 _ _ fun i => dl z (par i)]; simp only [x3 (v := 1) (.const 1)]
  --> ⊢ ∑ i ∈ A, ∑ j ∈ A.erase i, dl z (par i) * dl z (par j) * (t ^ 2 * G.pe 1 (j - i)) + … * ∑ x ∈ A, dl z (par x) * (t * ∫ (x_1 : V), 1 x_1 * G.den (x_1 - ((lp G.a) x + h))) + (↑M * (t * ∫ (x : V), G.den x)) ^ 2 ≤ …
  simp only [mul_assoc (dl _ _), ← mul_sum _ _ (dl _ _)]
  --> ⊢ ∑ x ∈ A, dl z (par x) * ∑ i ∈ A.erase x, dl z (par i) * (t ^ 2 * G.pe 1 (i - x)) + … + (↑M * (t * ∫ (x : V), G.den x)) ^ 2 ≤ …
  simp only [dl, ite_mul, one_mul, zero_mul, ← sum_filter, filter_erase, Pi.one_apply, integral_sub_right_eq_self]
  --> ⊢ (∑ a ∈ A with par a = z, ∑ x ∈ {a ∈ A | par a = z}.erase a, t ^ 2 * G.pe 1 (x - a) + … * ∑ a ∈ A with par a = z, t * ∫ (x : V), G.den x) + (↑M * (t * ∫ (x : V), G.den x)) ^ 2 ≤ …
  have T : HI (G.tot {i ∈ A | par i = z} t h) _ := .sum _ fun i => ((hI G.den_bi.2).tr _).cmul t
  --> T : HI (G.tot ({i ∈ A | par i = z}) t h) (∑ i ∈ A with par i = z, t * ∫ (x : V), G.den x)
  grw [G.pairs pk1 _ t h, DR, DD_one, T.cx.2, sum_le_sum (s := zb _ _) (g := fun r => M * |G.ce 1 r|) fun r _ => by grw [le_abs_self (G.ce 1 r), card_filter_le, hM], ← mul_sum (zb _ _)]
  --> ⊢ ((↑(∑ i ∈ A with par i = z, t * ∫ (x : V), G.den x) * ↑(∑ i ∈ A with par i = z, t * ∫ (x : V), G.den x)).re + t ^ 2 * (↑M * ∑ i ∈ zb (-4) 5, |G.ce 1 i|) + …) + (↑M * (t * ∫ (x : V), G.den x)) ^ 2 ≤ …
  simp [hM]; /-> ⊢ ↑M * (t * ∫ (x : V), G.den x) * (↑M * (t * ∫ (x : V), G.den x)) + … + … * (↑M * (t * ∫ (x : V), G.den x)) + (↑M * (t * ∫ (x : V), G.den x)) ^ 2 ≤ ↑M * (t ^ 2 * ∑ i ∈ zb (-4) 5, |G.ce 1 i| + t * ∫ (x : V), G.den x) -/ linarith
end GS
lemma self_bg {e} (p : 0 < e) {n : ℕ} (q : 0 < n) : DR ck (bg e n) (bg e n) = n^5 * self ck (bg e 1) := by
  have := Ecl_scale (ι := Fin 0) (Nat.cast_pos.2 q) e 1 0
  --> this : Ecl ck (bg (↑n * e) 1) (↑n • 0) = (↑n)⁻¹ * Ecl ck (bg e 1) 0
  simp [Ecl, prs, mul_left_comm (n:ℝ)⁻¹] at this
  --> this : self ck (bg (↑n * e) 1) = (↑n)⁻¹ * self ck (bg e 1)
  rw [DR_pot kck (bg_bi ..) (bg_bi ..), ← self, show bg e n = fun x => n^3 * bg (n*e) 1 x by ext; simp [bg, mul_comm e]; field_simp, self_cmul, this]; /-> ⊢ (↑n ^ 3) ^ 2 * ((↑n)⁻¹ * self ck (bg e 1)) = ↑n ^ 5 * self ck (bg e 1) -/ field_simp
lemma card_par (m : ℕ) (z) : #{i ∈ zb 0 (2*m : ℕ) | par i = z} = 4*m^3 := by
  have a := card_filter_add_card_filter_not (s := zb 0 (2*m : ℕ)) (par · = z)
  --> a : #({x ∈ zb 0 ↑(2 * m) | par x = z}) + #({a ∈ zb 0 ↑(2 * m) | ¬par a = z}) = #(zb 0 ↑(2 * m))
  have : #{i ∈ zb 0 (2*m : ℕ) | par i = z} = #{i ∈ zb 0 (2*m : ℕ) | ¬par i = z} := card_equiv (.subLeft fun _ => 2*m-1) fun i => by cases z <;> simp [mem_zb, par] <;> omega
  rw [show ∀ m : ℕ, #(zb 0 m) = m^3 by simp [zb]] at a; /-> a : #({x ∈ zb 0 ↑(2 * m) | par x = z}) + #({a ∈ zb 0 ↑(2 * m) | ¬par a = z}) = (2 * m) ^ 3 -/ linarith
lemma card_sh {m : ℕ} (h : 4 ≤ m) {r} (k : r ∈ zb (-4) 5) : #{i ∈ zb 0 m | r+i ∈ zb 0 m} = m^3 * ∏ j, (1 - |(r j : ℝ)| / m) := by
  rw [show {i ∈ zb 0 m | r+i ∈ zb 0 m} = Fintype.piFinset fun j => Ico (max 0 (-r j)) (min m (m-r j)) by ext; simp [mem_zb, Fin.forall_fin_succ]; /-> ⊢ ((0 ≤ a✝ 0 ∧ a✝ 0 < ↑m) ∧ (0 ≤ a✝ 1 ∧ a✝ 1 < ↑m) ∧ 0 ≤ a✝ 2 ∧ a✝ 2 < ↑m) ∧ (0 ≤ r 0 + a✝ 0 ∧ r 0 + a✝ 0 < ↑m) ∧ (0 ≤ r 1 + a✝ 1 ∧ r 1 + a✝ 1 < ↑m) ∧ 0 ≤ r 2 + a✝ 2 ∧ r 2 + a✝ 2 < ↑m ↔ ((0 ≤ a✝ 0 ∧ -r 0 ≤ a✝ 0) ∧ a✝ 0 < ↑m ∧ a✝ 0 < ↑m - r 0) ∧ ((0 ≤ a✝ 1 ∧ -r 1 ≤ a✝ 1) ∧ a✝ 1 < ↑m ∧ a✝ 1 < ↑m - r 1) ∧ (0 ≤ a✝ 2 ∧ -r 2 ≤ a✝ 2) ∧ a✝ 2 < ↑m ∧ a✝ 2 < ↑m - r 2 -/ omega,
    Fintype.card_piFinset, ← Fin.prod_const, ← prod_mul_distrib, Nat.cast_prod]
  --> ⊢ ∏ i, ↑(#(Ico (max 0 (-r i)) (min (↑m) (↑m - r i)))) = ∏ x, ↑m * (1 - |↑(r x)| / ↑m)
  congr! 1 with j; have := mem_Ico.1 (Fintype.mem_piFinset.1 k j)
  --> j : Fin 3;  a✝ : j ∈ univ;  this : -4 ≤ r j ∧ r j < 5
  --> ⊢ ↑(#(Ico (max 0 (-r j)) (min (↑m) (↑m - r j)))) = ↑m * (1 - |↑(r j)| / ↑m)
  rw [Int.card_Ico]; field_simp; norm_cast; /-> ⊢ ↑(min (↑m) (↑m - r j) - max 0 (-r j)).toNat = ↑m - |r j| -/ grind
set_option maxHeartbeats 1000000 in
theorem GS.limit (G : GS S) (P : PK ck) {b E t H : ℝ} {p q : ℕ} (b0 : 0 < b) (p0 : 0 < p) (q0 : 0 < q) (t0 : 0 ≤ t) (C : G.Con t) (hQ : t * ∫ x, G.den x = (p/q)^3)
    (ha : 6.448/b * p = G.a * q) (h : V) {f : ℕ → V → ℝ} (hf : ∀ m : ℕ, f m = fun x => G.tot (zb 0 m) t h x - 1/(6.448/b)^3 * ind (G.a*m) 1 x)
    (hH : Tendsto (fun m => DR ck (f m) (f m) / m^3) atTop (𝓝 H)) (c : Claim E) :
    E * (p/q)^3 ≤ 1/(2*b^2) * (t * G.K0) + 1/(2*b) * (t^2 * ∑ r ∈ zb (-4) 5, G.ce ck r + H) := by
  have T {p : ℕ} (h : 0 < p) : Tendsto (fun k : ℕ => 2*(p*k^4)) atTop atTop := ((tendsto_pow_atTop (by simp)).const_mul_atTop' h).const_mul_atTop' two_pos
  let F (u H : ℝ) := 1/(2*b^2) * ((1-u^5)*t * G.K0) + 1/(2*b) * (((1-u^5)*t)^2 * ∑ r ∈ zb (-4) 5, (∏ j, (1 - |(r j : ℝ)| * (u^4/(2*q)))) * G.ce ck r +
    (1+u) * ((1-u^5)^2 * H + 4*u*p^5/q^3 * self ck (bg (6.448/b) 1))) +
    u^2 * (|E| * (2*p)^3 + 1/b * (1/(6.448/b)^3*π + 1/√π) * (2*q+4*u^4)^3) * (1/(16*p^6)) * (((1-u^5)*t)^2 * ∑ r ∈ zb (-4) 5, |G.ce 1 r| + (1-u^5) * (p/q)^3)
  refine ge_of_tendsto (((by fun_prop : Continuous fun x : ℝ × ℝ => F x.1 x.2).tendsto' (0,H) _ (by simp [F])).comp (tendsto_one_div_atTop_nhds_zero_nat.prodMk_nhds (hH.comp (T q0)))) ?_
  --> ⊢ ∀ᶠ (c : ℕ) in atTop, E * (↑p / ↑q) ^ 3 ≤ ((fun x => F x.1 x.2) ∘ fun c => (1 / ↑c, ((fun m => DR ck (f m) (f m) / ↑m ^ 3) ∘ fun k => 2 * (q * k ^ 4)) c)) c
  filter_upwards [(T p0).eventually ((claim_iff b0 E).1 c), (T q0).eventually_ge_atTop 4, eventually_gt_atTop 0] with k B m4 k0
  --> k : ℕ
  --> B : Bound b (2 * (p * k ^ 4)) (↑(2 * (p * k ^ 4)) ^ 3 * E) (std ((2 * (p * k ^ 4)) ^ 3) ((2 * (p * k ^ 4)) ^ 3 / 2))
  --> m4 : 4 ≤ 2 * (q * k ^ 4);  k0 : 0 < k  ⊢ E * (↑p / ↑q) ^ 3 ≤ … k
  have k1 : (1:ℝ) ≤ k := by norm_cast
  have u1 : 0 ≤ 1 - (1/k : ℝ)^5 := by bound
  have := G.box (δ := 4*p^3*k^7) (t := (1-(1/k)^5)*t) P b0 B (by positivity) _ _ (card_par (q*k^4)) h (by rw [mul_assoc _ t, hQ]; push_cast; field_simp; linarith) (by positivity)
    fun A z h y => le_trans (by gcongr; exact mul_le_of_le_one_left t0 (by simp)) (C A z h y)
  rw [sum_congr rfl fun r h => by rw [card_sh m4 h, mul_assoc], ← mul_sum, mul_assoc _ t (∫ _, _), hQ] at this
  have e := hf (2*(q*k^4))
  --> e : f (2 * (q * k ^ 4)) = fun x => G.tot (zb 0 ↑(2 * (q * k ^ 4))) t h x - 1 / (6.448 / b) ^ 3 * ind (G.a * ↑(2 * (q * k ^ 4))) 1 x
  rw [show G.a * (2*(q*k^4) : ℕ) = 6.448/b * (2*(p*k^4) : ℕ) by push_cast; linear_combination -2*k^4*ha] at e
  --> e : f (2 * (q * k ^ 4)) = fun x => … - 1 / (6.448 / b) ^ 3 * ind (6.448 / b * ↑(2 * (p * k ^ 4))) 1 x
  have D {u : ℝ} (u0 : 0 < u) {A β f} (b : BI β) (e : f = fun x => G.tot A t h x - β x) : DR ck (G.tot A ((1-u^5)*t) h) (G.tot A ((1-u^5)*t) h) - 2 * DR ck (G.tot A ((1-u^5)*t) h) β + DR ck β β ≤
      (1+u) * ((1-u^5)^2 * DR ck f f + u^9 * DR ck β β) := by
    have a : BI f := e ▸ (G.tot_bi ..).sub b
    have x := DR_lin (G.tot_bi A ((1-u^5)*t) h) b 1 (-1)
    --> x : (DR ck (fun x => 1 * G.tot A ((1 - u ^ 5) * t) h x + -1 * β x) fun x => 1 * G.tot A ((1 - u ^ 5) * t) h x + -1 * β x) = 1 ^ 2 * DR ck (G.tot A ((1 - u ^ 5) * t) h) (G.tot A ((1 - u ^ 5) * t) h) + 2 * 1 * -1 * DR ck (G.tot A ((1 - u ^ 5) * t) h) β + (-1) ^ 2 * DR ck β β
    rw [show (fun x => _) = fun x => (1-u^5) * f x + -u^5 * β x by ext; simp only [e, tot, ← mul_sum]; ring, DR_lin a b] at x
    --> x : (1 - u ^ 5) ^ 2 * DR ck f f + 2 * (1 - u ^ 5) * -u ^ 5 * DR ck f β + (-u ^ 5) ^ 2 * DR ck β β = …
    linear_combination -x + u * (P.p _ ((a.cmul _).add (b.cmul _)).cx).trans_eq (.trans (by simp only [Complex.conj_ofReal]; rfl) (DR_lin a b (1-u^5) (u^4)))
  grw [D (by positivity) (bg_bi ..) e, self_bg (by positivity) (by positivity)] at this
  refine le_trans (le_of_eq ?_) ((div_le_div_of_nonneg_right this (c := (2*((q:ℝ)*(k:ℝ)^4))^3) (by positivity)).trans_eq ?_)
  --> ⊢ E * (↑p / ↑q) ^ 3 = ↑(2 * (p * k ^ 4)) ^ 3 * E / (2 * (↑q * ↑k ^ 4)) ^ 3
  · push_cast; /-> ⊢ E * (↑p / ↑q) ^ 3 = (2 * (↑p * ↑k ^ 4)) ^ 3 * E / (2 * (↑q * ↑k ^ 4)) ^ 3 -/ field_simp
  simp only [Function.comp, F, Cs, abs_mul, abs_pow, Nat.abs_cast, Fintype.sum_bool, show ∀ x : ℝ, x * ((1/k)^4/(2*q)) = x / (2*(q*k^4) : ℕ) by intro; push_cast; /-> ⊢ x✝ * ((1 / ↑k) ^ 4 / (2 * ↑q)) = x✝ / (2 * (↑q * ↑k ^ 4)) -/ ring]
  generalize ∑ r ∈ zb (-4) 5, _ * G.ce ck r = X, 1/(6.448/b)^3*π + 1/√π = Y, DR ck _ _ = Z, self ck _ = U
  --> X Y Z U : ℝ  ⊢ (long)
  push_cast; field_simp; ring
end J
end
end

/-! # Coulomb integrals, the Hartree limit and Toeplitz forms -/
section
open MeasureTheory Finset Filter Topology
open scoped Real ComplexConjugate RealInnerProductSpace
open Complex (I)
set_option maxHeartbeats 1000000  set_option autoImplicit false
noncomputable section
namespace J
lemma fub_t {α : Type} [MeasureSpace α] [SigmaFinite (volume : Measure α)] {s : Set ℝ} {F : ℝ → α → ℝ} {k : α → ℝ} {g : α → ℂ} (ms : MeasurableSet s)
    (m : Measurable fun p : α × ℝ => F p.2 p.1) (n : Measurable g) (nn : ∀ t ∈ s, ∀ x, 0 ≤ F t x) (h : ∀ᵐ x, ∫ t in s, F t x = k x ∧ 0 < k x)
    (i : Integrable fun x => k x * g x) : ∫ x, k x * g x = ∫ t in s, ∫ x, F t x * g x := by
  rw [← integral_integral_swap ((integrable_prod_iff (Measurable.aestronglyMeasurable (by exact (Complex.measurable_ofReal.comp m).mul (n.comp measurable_fst)))).2 ⟨h.mono fun x h => ?_, i.norm.congr (h.mono fun x h => ?_)⟩)]
  --> ⊢ ∫ (x : α), ↑(k x) * g x = ∫ (x : α), ∫ (y : ℝ) in s, ↑(F y x) * g x
  · exact integral_congr_ae (h.mono fun x h => by simp [integral_mul_const, integral_complex_ofReal, h])
  --> x : α;  h : ∫ (t : ℝ) in s, F t x = k x ∧ 0 < k x
  --> ⊢ Integrable (fun y => Function.uncurry (fun x t => ↑(F t x) * g x) (x, y)) (volume.restrict s)
  · exact (Integrable.of_integral_ne_zero (h.1 ▸ h.2.ne')).ofReal.mul_const (g x)
  --> x : α;  h : ∫ (t : ℝ) in s, F t x = k x ∧ 0 < k x
  --> ⊢ (fun a => ‖↑(k a) * g a‖) x = (fun x => ∫ (y : ℝ) in s, ‖Function.uncurry (fun x t => ↑(F t x) * g x) (x, y)‖) x
  · simp [integral_mul_const, abs_of_pos h.2]; left; rw [← h.1]; /-> ⊢ ∫ (t : ℝ) in s, F t x = ∫ (a : ℝ) in s, |F a x| -/ exact setIntegral_congr_fun ms fun t m => (abs_of_nonneg (nn t m x)).symm
lemma int_inv {s : Set ℝ} {a c : ℝ} (m : MeasurableSet s) (p : 0 < c) (a0 : 0 ≤ a) (h : ∀ t, t ∈ s ↔ 0 < t ∧ a < (t^2)⁻¹) :
    ∫ t in s, 2/t^3 * rexp (-c*(t^2)⁻¹) = rexp (-c*a)/c := by
  have := integral_image_eq_integral_abs_deriv_smul m (fun t m => ((hasDerivAt_pow 2 t).fun_inv (pow_pos ((h t).1 m).1 2).ne').hasDerivWithinAt)
    (fun x a y b e => by simpa [((h x).1 a).1.le, ((h y).1 b).1.le] using e) fun x => rexp (-c*x)
  --> this : ∫ (x : ℝ) in (fun i => (i ^ 2)⁻¹) '' s, rexp (-c * x) = ∫ (x : ℝ) in s, |-(↑2 * x ^ (2 - 1)) / (x ^ 2) ^ 2| • rexp (-c * (x ^ 2)⁻¹)
  rw [show _ '' s = .Ioi a from Set.ext fun x => ⟨fun ⟨t, m, e⟩ => e ▸ ((h t).1 m).2, fun (l : a < x) => have := a0.trans_lt l; ⟨√x⁻¹, by simp [h, this, this.le, l]⟩⟩,
    integral_exp_mul_Ioi (by simpa), neg_div_neg_eq] at this
  --> this : rexp (-c * a) / c = ∫ (x : ℝ) in s, |-(↑2 * x ^ (2 - 1)) / (x ^ 2) ^ 2| • rexp (-c * (x ^ 2)⁻¹)
  rw [this]; refine setIntegral_congr_fun m fun t m => ?_
  --> t : ℝ;  m : t ∈ s
  --> ⊢ 2 / t ^ 3 * rexp (-c * (t ^ 2)⁻¹) = |-(↑2 * t ^ (2 - 1)) / (t ^ 2) ^ 2| • rexp (-c * (t ^ 2)⁻¹)
  have := ((h t).1 m).1; simp [abs_div, abs_of_pos this]; /-> this : 0 < t  ⊢ 2 / t ^ 3 = 2 * t / (t ^ 2) ^ 2 -/ field_simp
lemma inv2_int {f : V → ℂ} (h : BI f) : Integrable fun q => (1/‖q‖^2 : ℝ) * f q :=
  ((kato_inv 2 (by simp)).hi h.norm 0).1.mono' (by have := h.m; exact Measurable.aestronglyMeasurable (by fun_prop)) (by simp)
lemma BI.ff {f g : V → ℂ} (a : BI f) (b : BI g) : BI fun q => conj (ft f q) * ft g q := ⟨(ft_bd a.2).cj.mul (ft_bd b.2), (parseval a b).1⟩
lemma coul_ft {f g : V → ℂ} (a : BI f) (b : BI g) : HI (fun q => (1/‖q‖^2 : ℝ) * (conj (ft f q) * ft g q)) ((2*π^2 : ℝ) * DD ck (fun x => conj (f x)) g) := by
  have i := inv2_int (a.ff b)
  --> i : Integrable (fun q => ↑(1 / ‖q‖ ^ 2) * ((starRingEnd ℂ) (ft f q) * ft g q)) volume
  refine ⟨i, ?_⟩
  --> ⊢ ∫ (x : V), ↑(1 / ‖x‖ ^ 2) * ((starRingEnd ℂ) (ft f x) * ft g x) = ↑(2 * π ^ 2) * …
  rw [fub_t (s := .Ioi 0) (F := fun t q => 1/4 * (2/t^3 * rexp (-(‖q‖^2/4)*(t^2)⁻¹))) measurableSet_Ioi (by fun_prop) (a.ff b).m (fun t (h : 0 < t) x => by positivity) (ae0.mono fun x h => ?_) i,
    DD, fub_t (s := .Ioi 0) (F := fun t (p : V × V) => 2/√π * ga (t^2) (p.1-p.2)) measurableSet_Ioi (by unfold ga; fun_prop) (a.cj.prod b).m (fun t _ x => by unfold ga; positivity) ?_ (kck.dd a.cj b).1, ← integral_const_mul]
  --> ⊢ ∫ (t : ℝ) in Set.Ioi 0, ∫ (x : V), ↑(1 / 4 * (2 / t ^ 3 * rexp (-(‖x‖ ^ 2 / 4) * (t ^ 2)⁻¹))) * ((starRingEnd ℂ) (ft f x) * ft g x) = ∫ (a : ℝ) in Set.Ioi 0, ↑(2 * π ^ 2) * ∫ (x : V × V), ↑(2 / √π * ga (a ^ 2) (x.1 - x.2)) * ((starRingEnd ℂ) (f x.1) * g x.2)
  · refine setIntegral_congr_fun measurableSet_Ioi fun t (h : 0 < t) => ?_
    --> t : ℝ;  h : 0 < t
    --> ⊢ … = ↑(2 * π ^ 2) * ∫ (x : V × V), ↑(2 / √π * ga (t ^ 2) (x.1 - x.2)) * ((starRingEnd ℂ) (f x.1) * g x.2)
    have p : 0 < 1/(4*t^2) := by positivity
    have := (hI ((bcis fun p : V × V × V => -⟪p.2.2-p.2.1,p.1⟫).imul ((ga_bi p).cx.prod (a.cj.prod b)).2)).cmul (1/(2*t^3))
    --> this : HI (fun x => 1 / (2 * ↑t ^ 3) * (cis (-⟪x.2.2 - x.2.1, x.1⟫) * (↑(ga (1 / (4 * t ^ 2)) x.1) * ((starRingEnd ℂ) (f x.2.1) * g x.2.2)))) (1 / (2 * ↑t ^ 3) * ∫ (x : V × V × V), cis (-⟪x.2.2 - x.2.1, x.1⟫) * (↑(ga (1 / (4 * t ^ 2)) x.1) * ((starRingEnd ℂ) (f x.2.1) * g x.2.2)))
    rw [← integral_const_mul]
    --> ⊢ … = ∫ (a : V × V), ↑(2 * π ^ 2) * (↑(2 / √π * ga (t ^ 2) (a.1 - a.2)) * ((starRingEnd ℂ) (f a.1) * g a.2))
    refine .trans (icongr fun q => ?_) (this.fub.2.trans (this.fub'.2.symm.trans (icongr fun x => ?_)))
    --> q : V
    --> ⊢ ↑(1 / 4 * (2 / t ^ 3 * rexp (-(‖q‖ ^ 2 / 4) * (t ^ 2)⁻¹))) * ((starRingEnd ℂ) (ft f q) * ft g q) = ∫ (y : V × V), 1 / (2 * ↑t ^ 3) * (cis (-⟪(q, y).2.2 - (q, y).2.1, (q, y).1⟫) * (↑(ga (1 / (4 * t ^ 2)) (q, y).1) * ((starRingEnd ℂ) (f (q, y).2.1) * g (q, y).2.2)))
    · rw [ft, ft, ← integral_conj, ← integral_prod_mul, ← integral_const_mul]; refine icongr fun x => ?_
      --> x : V × V
      --> ⊢ … * ((starRingEnd ℂ) (cis (-⟪q, x.1⟫) * f x.1) * (cis (-⟪q, x.2⟫) * g x.2)) = 1 / (2 * ↑t ^ 3) * (cis (-⟪(q, x).2.2 - (q, x).2.1, (q, x).1⟫) * (↑(ga (1 / (4 * t ^ 2)) (q, x).1) * ((starRingEnd ℂ) (f (q, x).2.1) * g (q, x).2.2)))
      simp only [inner_sub_right, real_inner_comm q]; simp [sub_eq_add_neg, cis_add, ga]; /-> ⊢ 4⁻¹ * (2 / ↑t ^ 3 * Complex.exp (-(↑‖q‖ ^ 2 / 4 * (↑t ^ 2)⁻¹))) * (cis ⟪q, x.1⟫ * (starRingEnd ℂ) (f x.1) * (cis (-⟪q, x.2⟫) * g x.2)) = (↑t ^ 3)⁻¹ * 2⁻¹ * (cis ⟪q, x.1⟫ * cis (-⟪q, x.2⟫) * (Complex.exp (-((↑t ^ 2)⁻¹ * 4⁻¹ * ↑‖q‖ ^ 2)) * ((starRingEnd ℂ) (f x.1) * g x.2))) -/ ring_nf
    --> x : V × V
    --> ⊢ ∫ (x_1 : V), 1 / (2 * ↑t ^ 3) * (cis (-⟪(x_1, x).2.2 - (x_1, x).2.1, (x_1, x).1⟫) * (↑(ga (1 / (4 * t ^ 2)) (x_1, x).1) * ((starRingEnd ℂ) (f (x_1, x).2.1) * g (x_1, x).2.2))) = ↑(2 * π ^ 2) * (↑(2 / √π * ga (t ^ 2) (x.1 - x.2)) * ((starRingEnd ℂ) (f x.1) * g x.2))
    · refine (((g3 p (x.2-x.1) 0).cmul (1/(2*t^3) * conj (f x.1) * g x.2)).eq (fun q => by simp; ring) ?_).2
      --> ⊢ 1 / (2 * ↑t ^ 3) * (starRingEnd ℂ) (f x.1) * g x.2 * (↑√(π / (1 / (4 * t ^ 2))) ^ 3 * ↑(ga (1 / (4 * (1 / (4 * t ^ 2)))) (x.2 - x.1)) * ∏ i, he (0 i) (1 / ↑(1 / (4 * t ^ 2))) (-I / (2 * ↑(1 / (4 * t ^ 2))) * ↑((x.2 - x.1).ofLp i))) = …
      have e : (π:ℂ) = (√π : ℝ)^2 := by norm_cast; /-> ⊢ π = √π ^ 2 -/ simp [Real.pi_pos.le]
      have : ((√π : ℝ) : ℂ) ≠ 0 := by norm_cast; /-> ⊢ ¬√π = 0 -/ positivity
      have : (t:ℂ) ≠ 0 := by simp [h.ne']
      rw [show π/(1/(4*t^2)) = π*(2*t)^2 by field_simp; ring, Real.sqrt_mul Real.pi_pos.le, Real.sqrt_sq (by positivity), show 1/(4*(1/(4*t^2))) = t^2 by field_simp]
      --> ⊢ … * (↑(√π * (2 * t)) ^ 3 * ↑(ga (t ^ 2) (x.2 - x.1)) * …) = …
      simp [he, m1, ga, norm_sub_rev x.1, e]; /-> ⊢ (↑t ^ 3)⁻¹ * 2⁻¹ * (starRingEnd ℂ) (f x.1) * g x.2 * ((↑√π * (2 * ↑t)) ^ 3 * Complex.exp (-(↑t ^ 2 * ↑‖x.2 - x.1‖ ^ 2))) = 2 * (↑√π ^ 2) ^ 2 * (2 / ↑√π * Complex.exp (-(↑t ^ 2 * ↑‖x.2 - x.1‖ ^ 2)) * ((starRingEnd ℂ) (f x.1) * g x.2)) -/ field_simp
  --> ⊢ ∀ᵐ (x : V × V), ∫ (t : ℝ) in Set.Ioi 0, 2 / √π * ga (t ^ 2) (x.1 - x.2) = ck (x.1 - x.2) ∧ 0 < ck (x.1 - x.2)
  · exact ((quasiMeasurePreserving_sub volume volume).ae ae0).mono fun x h => ⟨by rw [integral_const_mul, ck_gk h]; rfl, by simpa [ck] using h⟩
  --> x : V;  h : x ≠ 0
  --> ⊢ ∫ (t : ℝ) in Set.Ioi 0, 1 / 4 * (2 / t ^ 3 * rexp (-(‖x‖ ^ 2 / 4) * (t ^ 2)⁻¹)) = 1 / ‖x‖ ^ 2 ∧ 0 < 1 / ‖x‖ ^ 2
  · rw [integral_const_mul, int_inv measurableSet_Ioi (by positivity) le_rfl (by simp +contextual)]; /-> ⊢ 1 / 4 * (rexp (-(‖x‖ ^ 2 / 4) * 0) / (‖x‖ ^ 2 / 4)) = 1 / ‖x‖ ^ 2 ∧ 0 < 1 / ‖x‖ ^ 2 -/ exact ⟨by simp; ring, by positivity⟩
lemma pkc : PK ck := ⟨kck, fun f h => nonneg_of_mul_nonneg_right (by
  --> ⊢ 0 ≤ 2 * π ^ 2 * (DD ck (fun x => (starRingEnd ℂ) (f x)) f).re
  rw [← Complex.re_ofReal_mul, ← (coul_ft h h).re.2]; simp only [cjmul]; norm_cast; positivity) (by positivity : 0 < 2*π^2)⟩
def mq (n : Fin 3 → ℕ) (q : V) : ℂ := ∏ i, (-I * co i q)^n i
def hp (d : ℝ) (n : ℕ) (u : ℝ) := ∑ j ∈ range (n+1), n.choose j * m1 j * (-2)^(j/2) * (-d)^(n-j) * u^(2*(j/2+(n-j)))
lemma boys3 (n) (d : V) : HI (fun q => (1/‖q‖^2 : ℝ) * (cis (-⟪d,q⟫) * (mq n q * ga (1/2) q)))
    (√(2*π)^3 * ∫ u in 0..1, (∏ i, hp (d i) (n i) u) * rexp (-(‖d‖^2/2)*u^2) : ℝ) := by
  have b := (bcis fun q => -⟪d,q⟫).bi (tgc (mq n) (t := 1/2) (by simp) (by unfold mq; simp only [Fin.prod_univ_three]; /-> ⊢ TG fun q => (-I * ↑(co 0 q)) ^ n 0 * (-I * ↑(co 1 q)) ^ n 1 * (-I * ↑(co 2 q)) ^ n 2 -/ fun_prop))
  --> b : BI fun x => cis (-⟪d, x⟫) * (mq n x * ↑(ga (1 / 2) x))
  have i := inv2_int b
  --> i : Integrable (fun q => ↑(1 / ‖q‖ ^ 2) * (cis (-⟪d, q⟫) * (mq n q * ↑(ga (1 / 2) q)))) volume
  refine ⟨i, (icongr fun q => by push_cast; ring).trans ((fub_t (s := .Ioo 0 1) (F := fun t q => 1/2 * (2/t^3 * rexp (-(‖q‖^2/2)*(t^2)⁻¹))) (k := fun q => ga (1/2) q/‖q‖^2)
    (g := fun q => cis (-⟪d,q⟫) * mq n q) measurableSet_Ioo (by fun_prop) (by unfold mq co; fun_prop) (fun t ⟨_,_⟩ x => by positivity) (ae0.mono fun x h => ?_) (ieq i fun q => by push_cast; ring)).trans ?_)⟩
  --> x : V;  h : x ≠ 0
  --> ⊢ ∫ (t : ℝ) in Set.Ioo 0 1, 1 / 2 * (2 / t ^ 3 * rexp (-(‖x‖ ^ 2 / 2) * (t ^ 2)⁻¹)) = ga (1 / 2) x / ‖x‖ ^ 2 ∧ 0 < ga (1 / 2) x / ‖x‖ ^ 2
  · rw [integral_const_mul, int_inv measurableSet_Ioo (by positivity) zero_le_one (by simp +contextual [one_lt_inv_iff₀, abs_of_pos]), ga]; /-> ⊢ 1 / 2 * (rexp (-(‖x‖ ^ 2 / 2) * 1) / (‖x‖ ^ 2 / 2)) = rexp (-(1 / 2) * ‖x‖ ^ 2) / ‖x‖ ^ 2 ∧ 0 < rexp (-(1 / 2) * ‖x‖ ^ 2) / ‖x‖ ^ 2 -/ exact ⟨by ring_nf, by positivity⟩
  --> ⊢ ∫ (t : ℝ) in Set.Ioo 0 1, ∫ (x : V), ↑(1 / 2 * (2 / t ^ 3 * rexp (-(‖x‖ ^ 2 / 2) * (t ^ 2)⁻¹))) * (cis (-⟪d, x⟫) * mq n x) = …
  rw [intervalIntegral.integral_of_le zero_le_one, integral_Ioc_eq_integral_Ioo, ← integral_const_mul, ← integral_complex_ofReal]
  --> ⊢ … = ∫ (x : ℝ) in Set.Ioo 0 1, ↑(√(2 * π) ^ 3 * ((∏ i, hp (d.ofLp i) (n i) x) * rexp (-(‖d‖ ^ 2 / 2) * x ^ 2))) ∂volume
  refine setIntegral_congr_fun measurableSet_Ioo fun t ⟨h,_⟩ => (((g3 (t := 1/(2*t^2)) (by positivity) d n).cmul (1/t^3 * ∏ i, (-I)^n i)).eq (fun q => ?_) ?_).2
  --> t : ℝ;  x✝ : t ∈ Set.Ioo 0 1;  h : 0 < t;  right✝ : t < 1;  q : V
  --> ⊢ (1 / ↑t ^ 3 * ∏ i, (-I) ^ n i) * (cis (-⟪d, q⟫) * ((∏ i, ↑(q.ofLp i) ^ n i) * ↑(ga (1 / (2 * t ^ 2)) q))) = ↑(1 / 2 * (2 / t ^ 3 * rexp (-(‖q‖ ^ 2 / 2) * (t ^ 2)⁻¹))) * (cis (-⟪d, q⟫) * mq n q)
  · simp only [mq, mul_pow, prod_mul_distrib, co, ga]; push_cast; /-> ⊢ (1 / ↑t ^ 3 * ∏ i, (-I) ^ n i) * (cis (-⟪d, q⟫) * ((∏ x, ↑(q.ofLp x) ^ n x) * Complex.exp (-(1 / (2 * ↑t ^ 2)) * ↑‖q‖ ^ 2))) = 1 / 2 * (2 / ↑t ^ 3 * Complex.exp (-(↑‖q‖ ^ 2 / 2) * (↑t ^ 2)⁻¹)) * (cis (-⟪d, q⟫) * ((∏ x, (-I) ^ n x) * ∏ x, ↑(q.ofLp x) ^ n x)) -/ ring_nf
  --> t : ℝ;  x✝ : t ∈ Set.Ioo 0 1;  h : 0 < t;  right✝ : t < 1
  --> ⊢ (1 / ↑t ^ 3 * ∏ i, (-I) ^ n i) * (↑√(π / (1 / (2 * t ^ 2))) ^ 3 * ↑(ga (1 / (4 * (1 / (2 * t ^ 2)))) d) * ∏ i, he (n i) (1 / ↑(1 / (2 * t ^ 2))) (-I / (2 * ↑(1 / (2 * t ^ 2))) * ↑(d.ofLp i))) = ↑(√(2 * π) ^ 3 * ((∏ i, hp (d.ofLp i) (n i) t) * rexp (-(‖d‖ ^ 2 / 2) * t ^ 2)))
  have : (t:ℂ) ≠ 0 := by simp [h.ne']
  have e (d n) : (hp d n t : ℂ) = (-I)^n * he n (1/(1/(2*t^2) : ℝ)) (-I/(2*(1/(2*t^2) : ℝ))*d) := by
    rw [hp, he, mul_sum, Complex.ofReal_sum]; refine sum_congr rfl fun j m => ?_
    --> j : ℕ;  m : j ∈ range (n + 1)
    --> ⊢ ↑(↑(n.choose j) * m1 j * (-2) ^ (j / 2) * (-d) ^ (n - j) * t ^ (2 * (j / 2 + (n - j)))) = (-I) ^ n * (↑(n.choose j) * (↑(m1 j) * (1 / ↑(1 / (2 * t ^ 2))) ^ (j / 2) * … ^ (n - j)))
    obtain ⟨k, rfl⟩ := Nat.exists_eq_add_of_le (mem_range_succ_iff.1 m)
    --> n : Fin 3 → ℕ;  b : BI fun x => cis (-⟪d✝, x⟫) * (mq n x * ↑(ga (1 / 2) x))
    --> i : Integrable (fun q => ↑(1 / ‖q‖ ^ 2) * (cis (-⟪d✝, q⟫) * (mq n q * ↑(ga (1 / 2) q)))) volume
    --> k : ℕ;  m : j ∈ range (j + k + 1)
    --> ⊢ ↑(↑((j + k).choose j) * m1 j * (-2) ^ (j / 2) * (-d) ^ (j + k - j) * t ^ (2 * (j / 2 + (j + k - j)))) = (-I) ^ (j + k) * (↑((j + k).choose j) * (… * … ^ (j + k - j)))
    obtain ⟨j, rfl|rfl⟩ := j.even_or_odd'; swap; /-> m : 2 * j + 1 ∈ range (2 * j + 1 + k + 1)  ⊢ ↑(↑((2 * j + 1 + k).choose (2 * j + 1)) * m1 (2 * j + 1) * (-2) ^ ((2 * j + 1) / 2) * (-d) ^ (2 * j + 1 + k - (2 * j + 1)) * t ^ (2 * ((2 * j + 1) / 2 + (2 * j + 1 + k - (2 * j + 1))))) = (-I) ^ (2 * j + 1 + k) * (↑((2 * j + 1 + k).choose (2 * j + 1)) * (↑(m1 (2 * j + 1)) * (1 / ↑(1 / (2 * t ^ 2))) ^ ((2 * j + 1) / 2) * … ^ (2 * j + 1 + k - (2 * j + 1)))) -/ simp [m1_odd]
    --> m : 2 * j ∈ range (2 * j + k + 1)
    --> ⊢ ↑(↑((2 * j + k).choose (2 * j)) * m1 (2 * j) * (-2) ^ (2 * j / 2) * (-d) ^ (2 * j + k - 2 * j) * t ^ (2 * (2 * j / 2 + (2 * j + k - 2 * j)))) = (-I) ^ (2 * j + k) * (↑((2 * j + k).choose (2 * j)) * (↑(m1 (2 * j)) * (1 / ↑(1 / (2 * t ^ 2))) ^ (2 * j / 2) * … ^ (2 * j + k - 2 * j)))
    simp [pow_add, pow_mul]; rw [show -(d:ℂ) = I*I*d by simp]; ring_nf; /-> ⊢ ↑((j * 2 + k).choose (j * 2)) * ↑(m1 (j * 2)) * I ^ (k * 2) * ↑d ^ k * ↑t ^ (j * 2) * ↑t ^ (k * 2) * (-2) ^ j = ↑((j * 2 + k).choose (j * 2)) * ↑(m1 (j * 2)) * I ^ (k * 2) * ↑d ^ k * ↑t ^ (j * 2) * (↑t)⁻¹⁻¹ ^ (k * 2) * (-1) ^ j * (-1) ^ (k * 2) * 2 ^ j -/ simp [neg_pow (2:ℂ), mul_assoc]
  rw [show π/(1/(2*t^2)) = 2*π*t^2 by field_simp, Real.sqrt_mul (by positivity), Real.sqrt_sq h.le, ga, show -(1/(4*(1/(2*t^2))))*‖d‖^2 = -(‖d‖^2/2)*t^2 by field_simp; /-> ⊢ -(2 ^ 2 * ‖d‖ ^ 2) = -(4 * ‖d‖ ^ 2) -/ ring]
  --> ⊢ (1 / ↑t ^ 3 * ∏ i, (-I) ^ n i) * (↑(√(2 * π) * t) ^ 3 * ↑(rexp (-(‖d‖ ^ 2 / 2) * t ^ 2)) * …) = …
  simp only [Complex.ofReal_mul, Complex.ofReal_prod, e, prod_mul_distrib, Complex.ofReal_pow]; /-> ⊢ (1 / ↑t ^ 3 * ∏ i, (-I) ^ n i) * ((↑√(2 * π) * ↑t) ^ 3 * ↑(rexp (-(‖d‖ ^ 2 / 2) * t ^ 2)) * ∏ x, he (n x) (1 / ↑(1 / (2 * t ^ 2))) (-I / (2 * ↑(1 / (2 * t ^ 2))) * ↑(d.ofLp x))) = ↑√(2 * π) ^ 3 * (((∏ i, (-I) ^ n i) * ∏ x, he (n x) (1 / ↑(1 / (2 * t ^ 2))) (-I / (2 * ↑(1 / (2 * t ^ 2))) * ↑(d.ofLp x))) * ↑(rexp (-(‖d‖ ^ 2 / 2) * t ^ 2))) -/ field_simp
def Dm (m : ℕ) (t : ℝ) : ℂ := ∑ j ∈ range m, cis (-(2*π*t*j))
def Fe (m : ℕ) (t : ℝ) : ℝ := ‖Dm m t‖^2/m
lemma Fe_nn (m t) : 0 ≤ Fe m t := by unfold Fe; /-> ⊢ 0 ≤ ‖Dm m t‖ ^ 2 / ↑m -/ positivity
@[fun_prop] lemma cFe (m) : Continuous (Fe m) := by unfold Fe Dm; /-> ⊢ Continuous fun t => ‖∑ j ∈ range m, cis (-(2 * π * t * ↑j))‖ ^ 2 / ↑m -/ fun_prop
lemma cis_int (n : ℤ) : cis (2*π*n) = 1 := .trans (congrArg Complex.exp (by push_cast; ring)) (Complex.exp_int_mul_two_pi_mul_I n)
lemma Fe_per (m t) (n : ℤ) : Fe m (t+n) = Fe m t := by
  unfold Fe; congr 3; sc j; rw [← mul_one (cis _), ← cis_int (n*j), ← cis_add]; push_cast; /-> j : ℕ;  x✝ : j ∈ range m  ⊢ cis (-(2 * π * (t + ↑n) * ↑j) + 2 * π * (↑n * ↑j)) = cis (-(2 * π * t * ↑j)) -/ ring_nf
lemma int_cis (q a l : ℝ) : ∫ x in a..a+l, cis (-(q*x)) = cis (-(q*a)) * (cis (-(q*(l/2))) * (l * Real.sinc (q*(l/2)))) := by
  by_cases h : q = 0; /-> h : q = 0 -/ simp [h]
  --> h : ¬q = 0
  by_cases k : l = 0; /-> k : l = 0 -/ simp [k]
  --> k : ¬l = 0
  have : (q:ℂ) ≠ 0 := by simpa
  have : (l:ℂ) ≠ 0 := by simpa
  refine .trans (by congr 1; ext; simp [cis]; ring_nf) ((integral_exp_mul_complex (a := a) (b := a+l) (c := -q*I) (by simpa)).trans ?_)
  --> ⊢ (Complex.exp (-↑q * I * ↑(a + l)) - Complex.exp (-↑q * I * ↑a)) / (-↑q * I) = …
  simp [Real.sinc, h, k, Complex.sin, cis]; field_simp; simp only [Complex.I_sq, mul_sub, neg_mul, one_mul, ← Complex.exp_add]; /-> ⊢ -(Complex.exp (-(↑q * I * (↑a + ↑l))) - Complex.exp (-(↑q * I * ↑a))) = -Complex.exp (-(↑q * I * ↑a) + -(↑q * I * ↑l / 2) + -(↑q * I * ↑l / 2)) - -Complex.exp (-(↑q * I * ↑a) + -(↑q * I * ↑l / 2) + ↑q * I * ↑l / 2) -/ ring_nf
def cel : ℝ → ℝ := (Set.Ico (-(1/2)) (-(1/2)+1)).indicator 1
lemma cel_hi {f : ℝ → ℝ} (h : Continuous f) : HI (fun t => cel t * f t) (∫ t in -(1/2)..-(1/2)+1, f t) :=
  (HI.mk ((h.integrableOn_Icc.mono_set Set.Ico_subset_Icc_self).integrable_indicator measurableSet_Ico) (integral_indicator measurableSet_Ico)).eq
    (fun t => (congrFun (by simp) t).trans (Set.indicator_mul_left _ 1 f)) (integral_Ico_eq_integral_Ioc.trans (intervalIntegral.integral_of_le (by simp)).symm)
lemma cel_or (t) : cel t = 0 ∨ cel t = 1 ∧ |t| ≤ 1/2 := by simp [cel, Set.indicator]; /-> ⊢ (-2⁻¹ ≤ t → 1 ≤ 2⁻¹ + t) ∨ (-2⁻¹ ≤ t ∧ 2⁻¹ + t < 1) ∧ |t| ≤ 2⁻¹ -/ grind
lemma Fe_hi {m : ℕ} (h : 0 < m) : HI (fun t => cel t * Fe m t) 1 := (cel_hi (cFe m)).eq (fun _ => rfl) (by
  --> ⊢ ∫ (t : ℝ) in -(1 / 2)..-(1 / 2) + 1, Fe m t = 1
  have e (i j : ℕ) : ∫ t in -(1/2)..-(1/2)+1, cis (-(2*π*(j-i)*t)) = if i = j then 1 else 0 := by
    rw [int_cis]; split_ifs with e; /-> e : i = j  ⊢ cis (-(2 * π * (↑j - ↑i) * -(1 / 2))) * (cis (-(2 * π * (↑j - ↑i) * (1 / 2))) * (↑1 * ↑(Real.sinc (2 * π * (↑j - ↑i) * (1 / 2))))) = 1 -/ simp [e]
    --> e : ¬i = j
    --> ⊢ cis (-(2 * π * (↑j - ↑i) * -(1 / 2))) * (cis (-(2 * π * (↑j - ↑i) * (1 / 2))) * (↑1 * ↑(Real.sinc (2 * π * (↑j - ↑i) * (1 / 2))))) = 0
    rw [show 2*π*(j-i)*(1/2) = (j-i : ℤ)*π by push_cast; ring, Real.sinc, Real.sin_int_mul_pi]; /-> ⊢ … * (cis (-(↑(↑j - ↑i) * π)) * (↑1 * ↑(if ↑(↑j - ↑i) * π = 0 then 1 else 0 / (↑(↑j - ↑i) * π)))) = 0 -/ simp [sub_eq_zero, Ne.symm e]
  have k (t) : (Fe m t : ℂ) = (∑ p ∈ range m ×ˢ range m, cis (-(2*π*(p.2-p.1)*t)))/m := by
    rw [Fe, Complex.ofReal_div, ← cjmul, Dm, map_sum, sum_mul_sum, sum_product]; congr 1; sc i j; rw [cj_cis, ← cis_add]; /-> i : ℕ;  x✝¹ : i ∈ range m;  j : ℕ;  x✝ : j ∈ range m  ⊢ cis (- -(2 * π * t * ↑i) + -(2 * π * t * ↑j)) = cis (-(2 * π * (↑(i, j).2 - ↑(i, j).1) * t)) -/ ring_nf
  apply Complex.ofReal_injective; rw [← intervalIntegral.integral_ofReal]; simp only [k]
  --> ⊢ ∫ (x : ℝ) in -(1 / 2)..-(1 / 2) + 1, (∑ p ∈ range m ×ˢ range m, cis (-(2 * π * (↑p.2 - ↑p.1) * x))) / ↑m = ↑1
  rw [intervalIntegral.integral_div, intervalIntegral.integral_finsetSum fun _ _ => Continuous.intervalIntegrable (by fun_prop) ..]
  --> ⊢ (∑ i ∈ range m ×ˢ range m, ∫ (x : ℝ) in -(1 / 2)..-(1 / 2) + 1, cis (-(2 * π * (↑i.2 - ↑i.1) * x))) / ↑m = ↑1
  simp only [e, sum_product]; /-> ⊢ (∑ x ∈ range m, ∑ x_1 ∈ range m, if x = x_1 then 1 else 0) / ↑m = ↑1 -/ simp [-mem_range, h.ne'])
lemma Fe_le (m t) : t^2 * (cel t * Fe m t) ≤ cel t * (1/m) := by
  obtain h|⟨h,l⟩ := cel_or t <;> simp only [h]; /-> h : cel t = 0  ⊢ t ^ 2 * (0 * Fe m t) ≤ 0 * (1 / ↑m) -/ simp
  --> h : cel t = 1;  l : |t| ≤ 1 / 2  ⊢ t ^ 2 * (1 * Fe m t) ≤ 1 * (1 / ↑m)
  have : ‖Dm m t‖ * ‖cis (-(2*π*t)) - 1‖ ≤ 1+1 := by
    rw [← norm_mul, Dm, sum_mul, sum_congr rfl (g := fun j : ℕ => cis (-(2*π*t*(j+1 : ℕ))) - cis (-(2*π*t*j))) fun j _ => by rw [mul_sub, ← cis_add]; push_cast; /-> j : ℕ;  x✝ : j ∈ range m  ⊢ cis (-(2 * π * t * ↑j) + -(2 * π * t)) - cis (-(2 * π * t * ↑j)) * 1 = cis (-(2 * π * t * (↑j + 1))) - cis (-(2 * π * t * ↑j)) -/ ring_nf,
      sum_range_sub fun j => cis (-(2*π*t*j))]
    --> ⊢ ‖cis (-(2 * π * t * ↑m)) - cis (-(2 * π * t * ↑0))‖ ≤ 1 + 1
    exact norm_sub_le_of_le (by simp) (by simp)
  rw [cis, mul_comm _ I, Complex.norm_exp_I_mul_ofReal_sub_one, show -(2*π*t)/2 = -(π*t) by ring] at this
  --> this : ‖Dm m t‖ * ‖2 * Real.sin (-(π * t))‖ ≤ 1 + 1
  have s := Real.mul_abs_le_abs_sin (x := π*t) (by grw [abs_mul, l, abs_of_pos Real.pi_pos]; /-> ⊢ π * (1 / 2) ≤ π / 2 -/ linarith)
  --> s : 2 / π * |π * t| ≤ |Real.sin (π * t)|
  simp at this; grw [← s, abs_mul, abs_of_pos Real.pi_pos] at this; field_simp at this
  --> this : ‖Dm m t‖ * 2 ^ 2 * |t| ≤ 1 + 1
  rw [one_mul, one_mul, Fe, ← mul_div_assoc, ← sq_abs t, ← mul_pow]; gcongr; /-> ⊢ (|t| * ‖Dm m t‖) ^ 2 ≤ 1 -/ exact pow_le_one₀ (by positivity) (by linarith)
lemma cF_nn (m t) : 0 ≤ cel t * Fe m t := by obtain h|h := cel_or t <;> simp [h, Fe_nn]
def Pk (m : ℕ) (x : Fin 3 → ℝ) := ∏ i, cel (x i) * Fe m (x i)
lemma Pk_hi {m} (h : 0 < m) : HI (Pk m) 1 := (HI.pi fun _ => Fe_hi h).eq (fun _ => rfl) (by simp)
lemma Pk_le {m x} {a b : ℝ} (h : ‖x‖ ≤ 1/2 → ‖a‖ ≤ b) : ‖a * Pk m x‖ ≤ b * Pk m x := by
  by_cases z : Pk m x = 0; /-> z : Pk m x = 0 -/ simp [z]
  --> z : ¬Pk m x = 0
  refine norm_mul_le_of_le (h ((pi_norm_le_iff_of_nonneg (by simp)).2 fun i => ?_)) (Real.norm_of_nonneg (prod_nonneg fun _ _ => cF_nn ..)).le
  --> i : Fin 3  ⊢ ‖x i‖ ≤ 1 / 2
  exact ((cel_or _).resolve_left (left_ne_zero_of_mul (prod_ne_zero_iff.1 z i (by simp)))).2
lemma peak1 {g : (Fin 3 → ℝ) → ℝ} (c : Continuous g) (b : Bd g) : Tendsto (fun m => ∫ x, g x * Pk m x) atTop (𝓝 (g 0)) := Metric.tendsto_nhds.2 fun ε p => by
  --> ⊢ ∀ᶠ (x : ℕ) in atTop, dist (∫ (x_1 : Fin 3 → ℝ), g x_1 * Pk x x_1) (g 0) < ε
  obtain ⟨d, d0, hd⟩ := Metric.continuous_iff.1 c 0 _ (half_pos p)
  --> d : ℝ;  d0 : d > 0;  hd : ∀ (a : Fin 3 → ℝ), dist a 0 < d → dist (g a) (g 0) < ε / 2
  obtain ⟨C, C0, hC⟩ := (b.sub (.const (g 0))).b
  --> C : ℝ;  C0 : 0 ≤ C;  hC : ∀ (x : Fin 3 → ℝ), ‖g x - g 0‖ ≤ C
  filter_upwards [eventually_gt_atTop 0, (tendsto_const_div_atTop_nhds_zero_nat (C/d^2*3)).eventually_lt_const (half_pos p)] with m h l
  --> m : ℕ;  h : 0 < m;  l : C / d ^ 2 * 3 / ↑m < ε / 2
  --> ⊢ dist (∫ (x : Fin 3 → ℝ), g x * Pk m x) (g 0) < ε
  have a := (hI (b.imul (Pk_hi h).1)).sub ((Pk_hi h).cmul (g 0))
  --> a : HI (fun x => g x * Pk m x - g 0 * Pk m x) ((∫ (x : Fin 3 → ℝ), g x * Pk m x) - g 0 * 1)
  have k (i j : Fin 3) : HI (fun t => if j = i then cel t * (1/m) else cel t * Fe m t) (if j = i then 1/m else 1) := by
    split_ifs; /-> h✝ : j = i  ⊢ HI (fun t => cel t * (1 / ↑m)) (1 / ↑m) -/ exacts [(cel_hi continuous_const).eq (fun _ => rfl) (by simp), Fe_hi h]
  have k := ((Pk_hi h).cmul (ε/2)).add ((HI.sum univ fun i => .pi (k i)).cmul (C/d^2))
  --> k : HI (fun x => ε / 2 * Pk m x + C / d ^ 2 * ∑ i, ∏ i_1, if i_1 = i then cel (x i_1) * (1 / ↑m) else cel (x i_1) * Fe m (x i_1)) (ε / 2 * 1 + C / d ^ 2 * ∑ i, ∏ i_1, if i_1 = i then 1 / ↑m else 1)
  rw [dist_eq_norm, ← mul_one (g 0), ← a.2]
  --> ⊢ ‖∫ (x : Fin 3 → ℝ), g x * Pk m x - g 0 * Pk m x‖ < ε
  refine (norm_integral_le_of_norm_le k.1 (ae_of_all _ fun x => ?_)).trans_lt (by rw [k.2]; simp; /-> ⊢ ε / 2 + C / d ^ 2 * (3 * (↑m)⁻¹) < ε -/ linear_combination l)
  --> x : Fin 3 → ℝ
  --> ⊢ ‖g x * Pk m x - g 0 * Pk m x‖ ≤ ε / 2 * Pk m x + C / d ^ 2 * ∑ i, ∏ i_1, if i_1 = i then cel (x i_1) * (1 / ↑m) else cel (x i_1) * Fe m (x i_1)
  rw [← sub_mul]; refine (Pk_le (b := ε/2 + C/d^2 * ∑ i, x i^2) fun _ => ?_).trans ?_
  --> x✝ : ‖x‖ ≤ 1 / 2  ⊢ ‖g x - g 0‖ ≤ ε / 2 + C / d ^ 2 * ∑ i, x i ^ 2
  · by_cases e : ‖x‖ < d
    --> e : ‖x‖ < d
    · exact (hd x (by simpa)).le.trans (le_add_of_nonneg_right (by positivity))
    --> e : ¬‖x‖ < d
    obtain ⟨i, e⟩ : ∃ i, d ≤ |x i| := by simpa [pi_norm_lt_iff d0] using e
    grw [hC, ← single_le_sum (fun _ _ => sq_nonneg _) (mem_univ i), ← sq_abs (x i), ← e]; field_simp; /-> ⊢ C * 2 ≤ ε + C * 2 -/ linarith
  --> ⊢ (ε / 2 + C / d ^ 2 * ∑ i, x i ^ 2) * Pk m x ≤ …
  rw [add_mul, mul_assoc, sum_mul]; gcongr with i
  --> i : Fin 3;  a✝ : i ∈ univ
  --> ⊢ x i ^ 2 * Pk m x ≤ ∏ i_1, if i_1 = i then cel (x i_1) * (1 / ↑m) else cel (x i_1) * Fe m (x i_1)
  rw [← Fintype.prod_ite_eq' i fun j => x j^2, Pk, ← prod_mul_distrib]
  --> ⊢ ∏ x_1, (if x_1 = i then x x_1 ^ 2 else 1) * (cel (x x_1) * Fe m (x x_1)) ≤ …
  refine prod_le_prod (fun _ _ => mul_nonneg (by positivity) (cF_nn ..)) fun j _ => ?_; split_ifs; apply Fe_le; /-> j : Fin 3;  x✝ : j ∈ univ;  h✝ : ¬j = i  ⊢ 1 * (cel (x j) * Fe m (x j)) ≤ cel (x j) * Fe m (x j) -/ simp
def dc (t : ℝ) := 1/(1+|t|)
lemma dc_pos (t) : 0 < dc t := by unfold dc; /-> ⊢ 0 < 1 / (1 + |t|) -/ positivity
lemma sum3_le {f : ℤ → ℝ} {C} (nn : ∀ n, 0 ≤ f n) (h : ∀ s, ∑ n ∈ s, f n ≤ C) (s : Finset Z3) : ∑ r ∈ s, ∏ i, f (r i) ≤ C^3 := by
  refine (sum_le_sum_of_subset_of_nonneg (t := Fintype.piFinset fun i => s.image (· i)) (fun r m => by simp; grind) fun _ _ _ => prod_nonneg fun _ _ => nn _).trans ?_
  --> ⊢ ∑ i ∈ Fintype.piFinset fun i => image (fun x => x i) s, ∏ i_1, f (i i_1) ≤ C ^ 3
  rw [← prod_univ_sum, ← Fin.prod_const]; /-> ⊢ ∏ i, ∑ j ∈ image (fun x => x i) s, f j ≤ ∏ _i, C -/ exact prod_le_prod (fun _ _ => sum_nonneg fun _ _ => nn _) fun _ _ => h _
lemma peak {g : (Fin 3 → ℝ) → ℝ} (c : Continuous g) {C} (C0 : 0 ≤ C) (l : ∀ x, ‖g x‖ ≤ C * ∏ i, (1+x i^2)⁻¹) :
    Tendsto (fun m => ∫ x, g x * ∏ i, Fe m (x i)) atTop (𝓝 (∑' G : Z3, g (G ·))) := by
  have B : BI g := ((BI.pi fun _ => ⟨⟨by fun_prop, 1, by simp, fun x => by rw [Real.norm_of_nonneg (by positivity)]; bound⟩, integrable_inv_one_add_sq⟩).cmul C).mono c.measurable l
  have S : Summable fun n : ℤ => 4 * (1+(n:ℝ)^2)⁻¹ := .mul_left _ (.of_norm_bounded_eventually (Real.summable_one_div_int_pow.2 one_lt_two)
    ((eventually_cofinite_ne 0).mono fun n h => by rw [Real.norm_of_nonneg (by positivity), one_div]; gcongr; /-> n : ℤ;  h : n ≠ 0  ⊢ ↑n ^ 2 ≤ 1 + ↑n ^ 2 -/ simp))
  have L {m} (h : 0 < m) (f : (Fin 3 → ℝ) → ℝ) (b : ℝ) (k : ∀ x, ‖x‖ ≤ 1/2 → ‖f x‖ ≤ b) : ‖∫ x, f x * Pk m x‖ ≤ b :=
    (norm_integral_le_of_norm_le ((Pk_hi h).cmul b).1 (ae_of_all _ fun x => Pk_le (k x))).trans_eq (((Pk_hi h).cmul b).2.trans (mul_one _))
  convert tendsto_tsum_of_dominated_convergence ((summable_of_sum_le (fun _ => by dsimp; positivity) (sum3_le (fun _ => by positivity) fun s => S.sum_le_tsum s fun _ _ => by positivity)).mul_left C)
    (fun G : Z3 => peak1 (g := fun x => g (x + fun i => (G i : ℝ))) (by fun_prop) (B.1.comp (by fun_prop))) ((eventually_gt_atTop 0).mono fun m h G =>
      L h (fun x => g (x + fun i => (G i : ℝ))) _ fun x k => (l _).trans ?_) using 2 with m
  swap; /-> ⊢ (∑' (G : Z3), g fun x => ↑(G x)) = ∑' (k : Z3), g (0 + fun i => ↑(k i)) -/ simp
  --> m : ℕ
  --> ⊢ ∫ (x : Fin 3 → ℝ), g x * ∏ i, Fe m (x i) = ∑' (k : Z3), ∫ (x : Fin 3 → ℝ), g (x + fun i => ↑(k i)) * Pk m x
  · let s (G : Z3) := {x : Fin 3 → ℝ | ∀ i, x i - G i ∈ Set.Ico (-(1/2)) (-(1/2)+1)}
    have e (G x) : x ∈ s G ↔ G = fun i => round (x i) := by rw [funext_iff]; /-> ⊢ x ∈ s G ↔ ∀ (x_1 : Fin 3), G x_1 = round (x x_1) -/ exact forall_congr' fun i => by rw [eq_comm, round_eq_iff]; /-> i : Fin 3  ⊢ x i - ↑(G i) ∈ Set.Ico (-(1 / 2)) (-(1 / 2) + 1) ↔ x i ∈ Set.Ico (↑(G i) - 1 / 2) (↑(G i) + 1 / 2) -/ grind
    have M (G) : MeasurableSet (s G) := by simp only [s, Set.setOf_forall]; /-> ⊢ MeasurableSet (⋂ i, {x | x i - ↑(G i) ∈ Set.Ico (-(1 / 2)) (-(1 / 2) + 1)}) -/ exact .iInter fun i => measurableSet_Ico.preimage ((measurable_pi_apply i).sub_const _)
    have := integral_iUnion M (fun a b h => Set.disjoint_left.2 fun x u v => h (((e a x).1 u).trans ((e b x).1 v).symm)) (Integrable.integrableOn ((Bd.prod univ fun i => ((Bd.sum (range m) fun j => bcis fun x : Fin 3 → ℝ => -(2*π*x i*j)).norm |> fun h => (h.mul h).mul (.const (m:ℝ)⁻¹))).muli B.2))
    --> this : ∫ (x : Fin 3 → ℝ) in ⋃ n, s n, g x * ∏ i, ‖∑ i_1 ∈ range m, cis (-(2 * π * x i * ↑i_1))‖ * ‖∑ i_1 ∈ range m, cis (-(2 * π * x i * ↑i_1))‖ * (↑m)⁻¹ ∂volume = ∑' (n : Z3), ∫ (x : Fin 3 → ℝ) in s n, g x * ∏ i, ‖∑ i_1 ∈ range m, cis (-(2 * π * x i * ↑i_1))‖ * ‖∑ i_1 ∈ range m, cis (-(2 * π * x i * ↑i_1))‖ * (↑m)⁻¹ ∂volume
    rw [show ⋃ G, s G = .univ by ext; simp [e], setIntegral_univ] at this
    --> this : ∫ (x : Fin 3 → ℝ), … ∂volume = …
    simp only [← pow_two, ← div_eq_mul_inv, ← Dm.eq_1, ← Fe.eq_1] at this
    --> this : ∫ (x : Fin 3 → ℝ), g x * ∏ x_1, Fe m (x x_1) ∂volume = ∑' (n : Z3), ∫ (x : Fin 3 → ℝ) in s n, g x * ∏ x_1, Fe m (x x_1) ∂volume
    refine this.trans (tsum_congr fun G => ?_)
    --> G : Z3
    --> ⊢ ∫ (x : Fin 3 → ℝ) in s G, g x * ∏ x_1, Fe m (x x_1) ∂volume = ∫ (x : Fin 3 → ℝ), g (x + fun i => ↑(G i)) * Pk m x
    rw [← integral_indicator (M G), ← integral_add_right_eq_self _ fun i => (G i : ℝ)]
    --> ⊢ ∫ (x : Fin 3 → ℝ), (s G).indicator (fun x => g x * ∏ x_1, Fe m (x x_1)) (x + fun i => ↑(G i)) ∂volume = …
    exact icongr fun x => by simp [Set.indicator, Pk, cel, prod_ite_zero, s, Fe_per, -Set.mem_Ico]
  --> m : ℕ;  h : 0 < m;  G : Z3;  x : Fin 3 → ℝ;  k : ‖x‖ ≤ 1 / 2
  --> ⊢ C * ∏ i, (1 + (x + fun i => ↑(G i)) i ^ 2)⁻¹ ≤ C * ∏ i, 4 * (1 + ↑(G i) ^ 2)⁻¹
  · gcongr with i; have := abs_le.1 ((norm_le_pi_norm x i).trans k); dsimp; field_simp; /-> i : Fin 3;  a✝ : i ∈ univ;  this : -(1 / 2) ≤ x i ∧ x i ≤ 1 / 2  ⊢ 1 + ↑(G i) ^ 2 ≤ (1 + (x i + ↑(G i)) ^ 2) * 4 -/ nlinarith [sq_nonneg (2*x i + G i)]
lemma sinc_dc (t) : Real.sinc (π*t)^2 ≤ 2 * (1+t^2)⁻¹ := by
  by_cases h : t = 0; /-> h : t = 0 -/ simp [h]
  --> h : ¬t = 0
  have a := (sq_le_one_iff_abs_le_one _).2 (Real.abs_sinc_le_one (π*t))
  --> a : Real.sinc (π * t) ^ 2 ≤ 1
  have : Real.sinc (π*t)^2 * t^2 ≤ 1 := by rw [Real.sinc_of_ne_zero (by positivity)]; field_simp; /-> ⊢ Real.sin (π * t) ^ 2 ≤ π ^ 2 -/ nlinarith [Real.sin_sq_le_one (π*t), Real.pi_gt_three]
  field_simp; /-> ⊢ Real.sinc (π * t) ^ 2 * (1 + t ^ 2) ≤ 2 -/ linarith
lemma sinc_1 (t) : |Real.sinc t - 1| ≤ t^2 := by
  wlog h : 0 ≤ t; /-> this : ∀ (t : ℝ), 0 ≤ t → |Real.sinc t - 1| ≤ t ^ 2;  h : ¬0 ≤ t -/ simpa using this (-t) (by linarith)
  --> h : 0 ≤ t
  obtain rfl|h := h.eq_or_lt; /-> h : 0 ≤ 0  ⊢ |Real.sinc 0 - 1| ≤ 0 ^ 2 -/ simp
  --> h : 0 < t
  rw [abs_of_nonpos (by simp [Real.sinc_le_one]), Real.sinc_of_ne_zero h.ne']; field_simp; /-> ⊢ -(Real.sin t - t) ≤ t ^ 3 -/ nlinarith [Real.sin_gt_sub_cube h, pow_pos h 3]
lemma ft_even {f : V → ℝ} (b : BI f) (e : ∀ x, f (-x) = f x) (i : Integrable fun x => n2 x * f x) (q) : ‖ft (f ·) q - (∫ x, f x : ℝ)‖ ≤ ‖q‖^2 * ∫ x, ‖n2 x * f x‖ := by
  have := (((ft_hi b.cx.2 q).add ((ft_hi b.cx.2 q).tl 0)).cmul (1/2)).sub (hI b.2).cx
  --> this : HI (fun x => 1 / 2 * (cis (-⟪q, x⟫) * ↑(f x) + cis (-⟪q, 0 - x⟫) * ↑(f (0 - x))) - ↑(f x)) (1 / 2 * (ft (fun x => ↑(f x)) q + ft (fun x => ↑(f x)) q) - ↑(∫ (x : V), f x))
  rw [← (this.eq (g := fun x => (((Real.cos ⟪q,x⟫ - 1) * f x : ℝ) : ℂ)) (d := ft (f ·) q - (∫ x, f x : ℝ)) (fun x => by simp [e, cis, Complex.cos]; ring) (by ring)).2, ← integral_const_mul]
  --> ⊢ ‖∫ (x : V), ↑((Real.cos ⟪q, x⟫ - 1) * f x)‖ ≤ ∫ (a : V), ‖q‖ ^ 2 * ‖n2 a * f a‖
  refine norm_integral_le_of_norm_le (i.norm.const_mul _) (ae_of_all _ fun x => ?_)
  --> x : V  ⊢ ‖↑((Real.cos ⟪q, x⟫ - 1) * f x)‖ ≤ ‖q‖ ^ 2 * ‖n2 x * f x‖
  rw [Complex.norm_real]; simp [n2, ← mul_assoc, ← mul_pow]; gcongr
  --> ⊢ |Real.cos ⟪q, x⟫ - 1| ≤ (‖q‖ * ‖x‖) ^ 2
  grw [← abs_real_inner_le_norm, sq_abs, abs_of_nonpos (by simp [Real.cos_le_one]), ← Real.one_sub_sq_div_two_le_cos]; /-> ⊢ -(1 - ⟪q, x⟫ ^ 2 / 2 - 1) ≤ ⟪q, x⟫ ^ 2 -/ nlinarith
lemma sum_Ico_z {M : Type} [AddCommMonoid M] (a : ℤ) (n : ℕ) (f : ℤ → M) : ∑ i ∈ Ico (-a) (n-a), f i = ∑ i ∈ range n, f (i-a) := by
  simp [Int.Ico_eq_finset_map, neg_add_eq_sub]
def hv (a : ℝ) : V := .toLp 2 fun _ => a/2
lemma ft_ind {a : ℝ} (p : 0 < a) (m : ℕ) (q : V) : ft (ind (a*m) 1 ·) q = (∏ i, ∑ j ∈ range m, cis (-(q i*(a*j)))) * (cis (-⟪q,hv a⟫) * (a^3 * ∏ i, Real.sinc (q i*(a/2)) : ℝ)) := by
  have this (q : ℝ) : HI ((Set.Icc 0 (a*m)).indicator fun x => cis (-(q*x))) (∑ j ∈ range m, ∫ x in a*j..a*j+a, cis (-(q*x))) := by
    have c : Continuous fun x => cis (-(q*x)) := by fun_prop
    refine ⟨c.integrableOn_Icc.integrable_indicator measurableSet_Icc, ?_⟩
    --> ⊢ ∫ (x : ℝ), (Set.Icc 0 (a * ↑m)).indicator (fun x => cis (-(q * x))) x = ∑ j ∈ range m, …
    rw [integral_indicator measurableSet_Icc, integral_Icc_eq_integral_Ioc, ← intervalIntegral.integral_of_le (by positivity)]
    --> ⊢ ∫ (x : ℝ) in 0..a * ↑m, cis (-(q * x)) = ∑ j ∈ range m, ∫ (x : ℝ) in a * ↑j..a * ↑j + a, cis (-(q * x))
    simpa [mul_add] using (intervalIntegral.sum_integral_adjacent_intervals (μ := volume) (a := fun j => a*j) (n := m) fun _ _ => c.intervalIntegrable ..).symm
  refine ((HI.pi3 fun i => this (q i)).eq (fun x => ?_) ?_).2
  --> x : V
  --> ⊢ ∏ i, (Set.Icc 0 (a * ↑m)).indicator (fun x => cis (-(q.ofLp i * x))) (x.ofLp i) = cis (-⟪q, x⟫) * (fun x => ↑(ind (a * ↑m) 1 x)) x
  · have : x ∈ box (a*m) 1 ↔ ∀ i ∈ univ, x i ∈ Set.Icc 0 (a*m) := by norm_num [box, Pi.le_def, forall_and]
    simp only [Set.indicator_apply, prod_ite_zero, cis_inn]
    --> ⊢ (if ∀ i ∈ univ, x.ofLp i ∈ Set.Icc 0 (a * ↑m) then ∏ i, cis (-(q.ofLp i * x.ofLp i)) else 0) = (∏ x_1, cis (-(q.ofLp x_1 * x.ofLp x_1))) * ↑(ind (a * ↑m) 1 x)
    obtain h|h := ind_or (a*m) 1 x; rw [if_pos (this.1 h.1)]; simp [h]; rw [if_neg (mt this.2 h.1)]; /-> h : x ∉ box (a * ↑m) 1 ∧ ind (a * ↑m) 1 x = 0  ⊢ 0 = (∏ x_1, cis (-(q.ofLp x_1 * x.ofLp x_1))) * ↑(ind (a * ↑m) 1 x) -/ simp [h]
  --> ⊢ ∏ i, ∑ j ∈ range m, ∫ (x : ℝ) in a * ↑j..a * ↑j + a, cis (-(q.ofLp i * x)) = …
  · simp only [int_cis, ← sum_mul, prod_mul_distrib, cis_inn]; /-> ⊢ (∏ x, ∑ i ∈ range m, cis (-(q.ofLp x * (a * ↑i)))) * ((∏ x, cis (-(q.ofLp x * (a / 2)))) * ((∏ x, ↑a) * ∏ x, ↑(Real.sinc (q.ofLp x * (a / 2))))) = (∏ x, ∑ x_1 ∈ range m, cis (-(q.ofLp x * (a * ↑x_1)))) * ((∏ x, cis (-(q.ofLp x * (hv a).ofLp x))) * ↑(a ^ 3 * ∏ x, Real.sinc (q.ofLp x * (a / 2)))) -/ simp [hv]
set_option maxHeartbeats 1000000 in
lemma GS.hartree {S : Type} [Fintype S] [DecidableEq S] (G : GS S) (p : 0 < G.a) (e : ∀ x, G.den (-x) = G.den x) (i : Integrable fun x => n2 x * G.den x) {C t r : ℝ}
    (l : ∀ q, ‖ft (G.den ·) q‖ ≤ C * ga (1/8) q) (hQ : t * ∫ x, G.den x = r * G.a^3) {f : ℕ → V → ℝ} (hf : ∀ m : ℕ, f m = fun x => G.tot (zb 0 m) t (hv G.a) x - r * ind (G.a*m) 1 x) :
    Tendsto (fun m => DR ck (f m) (f m) / m^3) atTop (𝓝 (4*π/G.a^3 * (t^2 * ∑' n, ‖ft (G.den ·) (lp (2*π/G.a) n)‖^2 / ‖lp (2*π/G.a) n‖^2))) := by
  obtain ⟨w, hw, w0⟩ : ∃ w, 2*π/G.a = w ∧ 0 < w := ⟨_, rfl, by positivity⟩
  obtain ⟨N, hN⟩ : ∃ N : V → ℂ, N = fun x => t * ft (G.den ·) (w • x) - (r * G.a^3 * ∏ i, Real.sinc (π * x i) : ℝ) := ⟨_, rfl⟩
  have cN : Continuous N := by have := ft_cont G.den_bi.cx.2; rw [hN]; /-> this : Continuous (ft fun x => ↑(G.den x))  ⊢ Continuous fun x => ↑t * ft (fun x => ↑(G.den x)) (w • x) - ↑(r * G.a ^ 3 * ∏ i, Real.sinc (π * x.ofLp i)) -/ fun_prop
  obtain ⟨A, A0, hA⟩ : ∃ A, 0 ≤ A ∧ ∀ x, ‖N x‖ ≤ A * ‖x‖^2 := ⟨|t| * w^2 * (∫ x, ‖n2 x * G.den x‖) + |r*G.a^3| * π^2, by positivity, fun x => by
    --> x : V  ⊢ ‖N x‖ ≤ ((|t| * w ^ 2 * ∫ (x : V), ‖n2 x * G.den x‖) + |r * G.a ^ 3| * π ^ 2) * ‖x‖ ^ 2
    have this (s) : |∏ i ∈ s, Real.sinc (π * x i) - 1| ≤ ∑ i ∈ s, π^2 * x i^2 := by
      induction s using Finset.cons_induction with
      --> ⊢ |∏ i ∈ ∅, Real.sinc (π * x.ofLp i) - 1| ≤ ∑ i ∈ ∅, π ^ 2 * x.ofLp i ^ 2
      | empty => simp
      --> a : Fin 3;  h✝ : a ∉ s;  k : |∏ i ∈ s, Real.sinc (π * x.ofLp i) - 1| ≤ ∑ i ∈ s, π ^ 2 * x.ofLp i ^ 2
      --> ⊢ |∏ i ∈ cons a s h✝, Real.sinc (π * x.ofLp i) - 1| ≤ ∑ i ∈ cons a s h✝, π ^ 2 * x.ofLp i ^ 2
      | cons a s _ k => grw [prod_cons, sum_cons, abs_sub_le _ (Real.sinc (π*x a)), ← mul_sub_one, abs_mul, Real.abs_sinc_le_one, k, sinc_1]; /-> ⊢ 1 * ∑ i ∈ s, π ^ 2 * x.ofLp i ^ 2 + (π * x.ofLp a) ^ 2 ≤ π ^ 2 * x.ofLp a ^ 2 + ∑ x_1 ∈ s, π ^ 2 * x.ofLp x_1 ^ 2 -/ linarith
    grw [show N x = t * (ft (G.den ·) (w • x) - (∫ x, G.den x : ℝ)) - (r*G.a^3 * (∏ i, Real.sinc (π * x i) - 1) : ℝ) by rw [hN, ← hQ]; push_cast; /-> ⊢ ↑t * ft (fun x => ↑(G.den x)) (w • x) - ↑t * ↑(∫ (x : V), G.den x) * ∏ i, ↑(Real.sinc (π * x.ofLp i)) = … - ↑t * ↑(∫ (x : V), G.den x) * (∏ i, ↑(Real.sinc (π * x.ofLp i)) - 1) -/ ring,
      norm_sub_le, norm_mul, ft_even G.den_bi e i, Complex.norm_real, Complex.norm_real, norm_mul, norm_smul]
    --> ⊢ ‖t‖ * ((‖w‖ * ‖x‖) ^ 2 * ∫ (x : V), ‖n2 x * G.den x‖) + ‖r * G.a ^ 3‖ * ‖∏ i, Real.sinc (π * x.ofLp i) - 1‖ ≤ …
    simp only [Real.norm_eq_abs]; grw [this, ← mul_sum, ← nsq, abs_of_pos w0]; /-> ⊢ |t| * ((w * ‖x‖) ^ 2 * ∫ (x : V), |n2 x * G.den x|) + |r * G.a ^ 3| * (π ^ 2 * ‖x‖ ^ 2) ≤ ((|t| * w ^ 2 * ∫ (x : V), |n2 x * G.den x|) + |r * G.a ^ 3| * π ^ 2) * ‖x‖ ^ 2 -/ linarith⟩
  obtain ⟨B, B0, hB⟩ : ∃ B, 0 ≤ B ∧ ∀ x, ‖N x‖^2 ≤ B * ∏ i, (1+x i^2)⁻¹ := by
    obtain ⟨B, B0, h⟩ := (tgr (fun x => ∏ i, (1+co i x^2)) (t := w^2/4) (by positivity) (by simp only [Fin.prod_univ_three]; fun_prop)).1.b
    --> B : ℝ;  B0 : 0 ≤ B;  h : ∀ (x : V), ‖(∏ i, (1 + co i x ^ 2)) * ga (w ^ 2 / 4) x‖ ≤ B
    refine ⟨2*(t^2*C^2*B + (r*G.a^3)^2*8), by positivity, fun x => ?_⟩
    --> x : V  ⊢ ‖N x‖ ^ 2 ≤ 2 * (t ^ 2 * C ^ 2 * B + (r * G.a ^ 3) ^ 2 * 8) * ∏ i, (1 + x.ofLp i ^ 2)⁻¹
    have : ga (1/8) (w•x)^2 ≤ B * ∏ i, (1+x i^2)⁻¹ := by
      grw [← h x, ← Real.le_norm_self, prod_inv_distrib]; unfold co; field_simp; rw [pow_two, ga_mul]; simp [ga, norm_smul, mul_pow]; /-> ⊢ (-8⁻¹ + -8⁻¹) * (w ^ 2 * ‖x‖ ^ 2) ≤ -(w ^ 2 / 4 * ‖x‖ ^ 2) -/ linarith
    grw [hN, norm_sub_le, add_sq_le, norm_mul, l]; simp only [Complex.norm_real, mul_pow, Real.norm_eq_abs, sq_abs, ← prod_pow]
    --> ⊢ 2 * (t ^ 2 * (C ^ 2 * ga (1 / 8) (w • x) ^ 2) + r ^ 2 * (G.a ^ 3) ^ 2 * ∏ x_1, Real.sinc (π * x.ofLp x_1) ^ 2) ≤ 2 * (t ^ 2 * C ^ 2 * B + r ^ 2 * (G.a ^ 3) ^ 2 * 8) * ∏ x_1, (1 + x.ofLp x_1 ^ 2)⁻¹
    grw [this, prod_le_prod (fun _ _ => sq_nonneg _) fun i _ => sinc_dc (x i), prod_mul_distrib, Fin.prod_const]; /-> ⊢ 2 * (t ^ 2 * (C ^ 2 * (B * ∏ i, (1 + x.ofLp i ^ 2)⁻¹)) + r ^ 2 * (G.a ^ 3) ^ 2 * (2 ^ 3 * ∏ x_1, (1 + x.ofLp x_1 ^ 2)⁻¹)) ≤ … -/ linarith
  have s (x) : ‖‖N x‖^2/‖x‖^2‖ ≤ A^2 * ‖x‖^2 := by
    grw [Real.norm_of_nonneg (by positivity), hA]; /-> ⊢ (A * ‖x‖ ^ 2) ^ 2 / ‖x‖ ^ 2 ≤ A ^ 2 * ‖x‖ ^ 2 -/ exact div_le_of_le_mul₀ (by positivity) (by positivity) (by linarith)
  have c : Continuous fun x => ‖N x‖^2/‖x‖^2 := continuous_iff_continuousAt.2 fun x => by
    --> x : V  ⊢ ContinuousAt (fun x => ‖N x‖ ^ 2 / ‖x‖ ^ 2) x
    obtain rfl|h := eq_or_ne x 0
    --> ⊢ ContinuousAt (fun x => ‖N x‖ ^ 2 / ‖x‖ ^ 2) 0
    · simpa [ContinuousAt] using squeeze_zero_norm s (Continuous.tendsto' (by fun_prop) 0 0 (by simp))
    --> h : x ≠ 0
    · fun_prop (disch := positivity)
  have := ((peak (c.comp (PiLp.continuous_toLp ..)) (C := A^2*8+B) (by positivity) fun x => ?_).div_const (w^2)).const_mul (4*π/G.a^3)
  swap
  --> x : Fin 3 → ℝ
  --> ⊢ ‖((fun x => ‖N x‖ ^ 2 / ‖x‖ ^ 2) ∘ WithLp.toLp 2) x‖ ≤ (A ^ 2 * 8 + B) * ∏ i, (1 + x i ^ 2)⁻¹
  · dsimp only [Function.comp]; obtain h|h := le_total ‖(.toLp 2 x : V)‖ 1
    --> h : ‖WithLp.toLp 2 x‖ ≤ 1
    --> ⊢ ‖‖N (WithLp.toLp 2 x)‖ ^ 2 / ‖WithLp.toLp 2 x‖ ^ 2‖ ≤ (A ^ 2 * 8 + B) * ∏ i, (1 + x i ^ 2)⁻¹
    · grw [s, h, ← prod_le_prod (f := fun _ => (1+1^2)⁻¹) (by simp) fun i _ => by rw [← sq_abs (x i)]; gcongr; exact (PiLp.norm_apply_le (.toLp 2 x : V) i).trans h]; norm_num; /-> ⊢ A ^ 2 ≤ (A ^ 2 * 8 + B) * (1 / 8) -/ linarith
    --> h : 1 ≤ ‖WithLp.toLp 2 x‖
    --> ⊢ ‖‖N (WithLp.toLp 2 x)‖ ^ 2 / ‖WithLp.toLp 2 x‖ ^ 2‖ ≤ (A ^ 2 * 8 + B) * ∏ i, (1 + x i ^ 2)⁻¹
    · grw [Real.norm_of_nonneg (by positivity), ← h, hB, one_pow, div_one]; gcongr; /-> ⊢ B ≤ A ^ 2 * 8 + B -/ nlinarith
  --> this : Tendsto (fun x => 4 * π / G.a ^ 3 * ((∫ (x_1 : Fin 3 → ℝ), ((fun x => ‖N x‖ ^ 2 / ‖x‖ ^ 2) ∘ WithLp.toLp 2) x_1 * ∏ i, Fe x (x_1 i)) / w ^ 2)) atTop (𝓝 (4 * π / G.a ^ 3 * ((∑' (G : Z3), ((fun x => ‖N x‖ ^ 2 / ‖x‖ ^ 2) ∘ WithLp.toLp 2) fun x => ↑(G x)) / w ^ 2)))
  convert this using 2 with m
  --> m : ℕ
  --> ⊢ DR ck (f m) (f m) / ↑m ^ 3 = 4 * π / G.a ^ 3 * ((∫ (x : Fin 3 → ℝ), ((fun x => ‖N x‖ ^ 2 / ‖x‖ ^ 2) ∘ WithLp.toLp 2) x * ∏ i, Fe m (x i)) / w ^ 2)
  · have b : BI (f m) := hf m ▸ (G.tot_bi ..).sub ((ind_bi ..).cmul _)
    have F (x : V) : ft (f m ·) (w•x) = (∏ i, Dm m (x i)) * cis (-⟪w•x, hv G.a⟫) * N x := by
      refine (((HI.sum (zb 0 m) fun i => (ft_hi (G.den_bi.cx.tr (lp G.a i + hv G.a)).2 (w•x)).cmul t).sub ((ft_hi (ind_bi (G.a*m) 1).cx.2 (w•x)).cmul r)).eq (fun y => ?_) ?_).2
      --> y : V
      --> ⊢ ∑ i ∈ zb 0 ↑m, ↑t * (cis (-⟪w • x, y⟫) * ↑(G.den (y - ((lp G.a) i + hv G.a)))) - ↑r * (cis (-⟪w • x, y⟫) * ↑(ind (G.a * ↑m) 1 y)) = cis (-⟪w • x, y⟫) * (fun x => ↑(f m x)) y
      · simp [hf, GS.tot, sh, mul_sub, mul_sum, mul_left_comm]
      --> ⊢ ∑ i ∈ zb 0 ↑m, ↑t * ft (fun x => ↑(G.den (x - ((lp G.a) i + hv G.a)))) (w • x) - ↑r * ft (fun x => ↑(ind (G.a * ↑m) 1 x)) (w • x) = …
      simp only [ft_tr (G.den ·), ft_ind p, inner_add_right, neg_add, cis_add, ← mul_sum, ← sum_mul, cis_inn _ (lp _ _)]
      --> ⊢ ↑t * ((∑ i ∈ zb 0 ↑m, ∏ x_1, cis (-((w • x).ofLp x_1 * ((lp G.a) i).ofLp x_1))) * cis (-⟪w • x, hv G.a⟫) * ft (fun x => ↑(G.den x)) (w • x)) - ↑r * ((∏ x_1, ∑ x_2 ∈ range m, cis (-((w • x).ofLp x_1 * (G.a * ↑x_2)))) * (cis (-⟪w • x, hv G.a⟫) * ↑(G.a ^ 3 * ∏ x_1, Real.sinc ((w • x).ofLp x_1 * (G.a / 2))))) = (∏ x_1, Dm m (x.ofLp x_1)) * cis (-⟪w • x, hv G.a⟫) * N x
      erw [← prod_univ_sum _ fun i (j : ℤ) => cis (-((w•x) i * (G.a*j)))]
      --> ⊢ ↑t * ((∏ i, ∑ j ∈ Ico 0 ↑m, cis (-((w • x).ofLp i * (G.a * ↑j)))) * cis (-⟪w • x, hv G.a⟫) * ft (fun x => ↑(G.den x)) (w • x)) - … = …
      have := sum_Ico_z (M := ℂ) 0 m
      --> this : ∀ (f : ℤ → ℂ), ∑ i ∈ Ico (-0) (↑m - 0), f i = ∑ i ∈ range m, f (↑i - 0)
      simp only [neg_zero, sub_zero] at this
      --> this : ∀ (f : ℤ → ℂ), ∑ x ∈ Ico 0 ↑m, f x = ∑ x ∈ range m, f ↑x
      simp only [this, hN, Dm, Int.cast_natCast, show ∀ i j, (w•x) i * (G.a*j) = 2*π*x i*j by intros; simp [← hw]; field_simp, show ∀ i, (w•x) i * (G.a/2) = π*x i by intros; simp [← hw]; /-> i✝ : Fin 3  ⊢ 2 * π / G.a * x.ofLp i✝ * (G.a / 2) = π * x.ofLp i✝ -/ field_simp]
      push_cast; ring
    have k := (coul_ft b.cx b.cx).re
    --> k : HI (fun x => (↑(1 / ‖x‖ ^ 2) * ((starRingEnd ℂ) (ft (fun x => ↑(f m x)) x) * ft (fun x => ↑(f m x)) x)).re) (↑(2 * π ^ 2) * DD ck (fun x => (starRingEnd ℂ) ↑(f m x)) fun x => ↑(f m x)).re
    simp only [Complex.conj_ofReal] at k
    --> k : HI … (↑(2 * π ^ 2) * DD ck (fun x => ↑(f m x)) fun x => ↑(f m x)).re
    have := (HI.scale w0 (hI (k.1.comp_smul w0.ne'))).2.symm.trans k.2
    --> this : ↑(w ^ Module.finrank ℝ V) * ∫ (x : V), (↑(1 / ‖w • x‖ ^ 2) * ((starRingEnd ℂ) (ft (fun x => ↑(f m x)) (w • x)) * ft (fun x => ↑(f m x)) (w • x))).re = (↑(2 * π ^ 2) * DD ck (fun x => ↑(f m x)) fun x => ↑(f m x)).re
    rw [← ((hI (k.1.comp_smul w0.ne')).comp (PiLp.volume_preserving_toLp _)).2, Complex.re_ofReal_mul, ← DR, ← inv_mul_eq_iff_eq_mul₀ (by positivity)] at this
    --> this : (2 * π ^ 2)⁻¹ * (↑(w ^ Module.finrank ℝ V) * ∫ (x : Fin 3 → ℝ), (↑(1 / ‖w • WithLp.toLp 2 x‖ ^ 2) * ((starRingEnd ℂ) (ft (fun x => ↑(f m x)) (w • WithLp.toLp 2 x)) * ft (fun x => ↑(f m x)) (w • WithLp.toLp 2 x))).re) = DR ck (f m) (f m)
    simp only [← this, cjmul, F, ← Complex.ofReal_mul, Complex.ofReal_re, ← integral_const_mul, ← integral_div]
    --> ⊢ ∫ (a : Fin 3 → ℝ), (2 * π ^ 2)⁻¹ * (↑(w ^ Module.finrank ℝ V) * (1 / ‖w • WithLp.toLp 2 a‖ ^ 2 * ‖(∏ x, Dm m (a x)) * cis (-⟪w • WithLp.toLp 2 a, hv G.a⟫) * N (WithLp.toLp 2 a)‖ ^ 2)) / ↑m ^ 3 = ∫ (a : Fin 3 → ℝ), 4 * π / G.a ^ 3 * ((… a * ∏ i, Fe m (a i)) / w ^ 2)
    refine icongr fun x => ?_; simp [Fe, Fin.prod_univ_three, norm_smul, abs_of_pos w0]; rw [← hw]; field_simp; /-> x : Fin 3 → ℝ  ⊢ 2 ^ 2 * ‖Dm m (x 0)‖ ^ 2 * ‖Dm m (x 1)‖ ^ 2 * ‖Dm m (x 2)‖ ^ 2 * ‖N (WithLp.toLp 2 x)‖ ^ 2 / (‖WithLp.toLp 2 x‖ ^ 2 * ↑m ^ 3) = ‖Dm m (x 0)‖ ^ 2 * ‖Dm m (x 1)‖ ^ 2 * ‖Dm m (x 2)‖ ^ 2 * ‖N (WithLp.toLp 2 x)‖ ^ 2 * 4 / (‖WithLp.toLp 2 x‖ ^ 2 * ↑m ^ 3) -/ ring
  --> ⊢ 4 * π / G.a ^ 3 * … = 4 * π / G.a ^ 3 * ((∑' (G : Z3), ((fun x => ‖N x‖ ^ 2 / ‖x‖ ^ 2) ∘ WithLp.toLp 2) fun x => ↑(G x)) / w ^ 2)
  · rw [← tsum_mul_left, ← tsum_div_const, hw]; congr 2; ext n
    --> n : Z3
    --> ⊢ t ^ 2 * (‖ft (fun x => ↑(G.den x)) ((lp w) n)‖ ^ 2 / ‖(lp w) n‖ ^ 2) = (… fun x => ↑(n x)) / w ^ 2
    have : lp w n = w • .toLp 2 (n ·) := rfl
    by_cases z : n = 0; /-> z : n = 0 -/ simp [z, show (.toLp 2 fun _ => 0 : V) = 0 from rfl]
    --> z : ¬n = 0
    obtain ⟨i, z⟩ : ∃ i, n i ≠ 0 := Function.ne_iff.1 z
    simp only [Function.comp, hN]; rw [prod_eq_zero (mem_univ i) (by simp [Real.sinc, z, mul_comm π, Real.sin_int_mul_pi])]
    --> ⊢ … = ‖↑t * ft (fun x => ↑(G.den x)) (w • WithLp.toLp 2 fun x => ↑(n x)) - ↑(r * G.a ^ 3 * 0)‖ ^ 2 / ‖WithLp.toLp 2 fun x => ↑(n x)‖ ^ 2 / w ^ 2
    simp [this, norm_smul, mul_pow]; /-> ⊢ t ^ 2 * (‖…‖ ^ 2 / (w ^ 2 * ‖WithLp.toLp 2 fun x => ↑(n x)‖ ^ 2)) = t ^ 2 * ‖ft (fun x => ↑(G.den x)) (w • WithLp.toLp 2 fun x => ↑(n x))‖ ^ 2 / ‖WithLp.toLp 2 fun x => ↑(n x)‖ ^ 2 / w ^ 2 -/ ring
lemma lat_tail {c a : ℝ} (R : ℕ) (h : 1/16 ≤ c*a^2) (s : Finset Z3) : ∑ r ∈ s, (if r ∈ zb (-R) (R+1) then 0 else ga c (lp a r)) ≤ 40000 * rexp (-(c*a^2-1/16) * (R+1)^2) := by
  have H := hasSum_geometric_of_lt_one (r := 16/17) (by norm_num) (by norm_num)
  --> H : HasSum (fun n => (16 / 17) ^ n) (1 - 16 / 17)⁻¹
  have e : rexp (-(1/16)) ≤ 16/17 := by grw [Real.exp_neg, ← Real.add_one_le_exp]; /-> ⊢ (1 / 16 + 1)⁻¹ ≤ 16 / 17 -/ norm_num
  have := sum3_le (f := fun n => (16/17)^n.natAbs) (fun _ => by positivity) (fun s => sum_le_hasSum s (fun _ _ => by positivity) (HasSum.of_nat_of_neg (f := fun n : ℤ => (16/17:ℝ)^n.natAbs) H (H.congr_fun (by simp)))) s
  --> this : ∑ r ∈ s, ∏ i, (16 / 17) ^ (r i).natAbs ≤ ((1 - 16 / 17)⁻¹ + (1 - 16 / 17)⁻¹ - (16 / 17) ^ Int.natAbs 0) ^ 3
  grw [← this.trans (by norm_num : _ ≤ (40000:ℝ)), sum_mul]; gcongr with r; split_ifs with m; /-> r : Z3;  a✝ : r ∈ s;  m : r ∈ zb (-↑R) (↑R + 1)  ⊢ 0 ≤ (∏ i, (16 / 17) ^ (r i).natAbs) * rexp (-(c * a ^ 2 - 1 / 16) * (↑R + 1) ^ 2) -/ positivity
  --> r : Z3;  a✝ : r ∈ s;  m : r ∉ zb (-↑R) (↑R + 1)
  --> ⊢ ga c ((lp a) r) ≤ (∏ i, (16 / 17) ^ (r i).natAbs) * rexp (-(c * a ^ 2 - 1 / 16) * (↑R + 1) ^ 2)
  obtain ⟨i, m⟩ := not_forall.1 (mt Fintype.mem_piFinset.2 m)
  --> i : Fin 3;  m : r i ∉ Ico (-↑R) (↑R + 1)
  have k : (R+1 : ℝ)^2 ≤ ∑ i, (r i : ℝ)^2 := le_trans (sq_le_sq.2 (by norm_cast; grind)) (single_le_sum (fun _ _ => sq_nonneg _) (mem_univ i))
  grw [← e]; simp only [← Real.exp_nat_mul, ← Real.exp_sum, ← Real.exp_add, ga, nsq]; gcongr
  --> ⊢ -c * ∑ x, ((lp a) r).ofLp x ^ 2 ≤ ∑ x, ↑(r x).natAbs * -(1 / 16) + -(c * a ^ 2 - 1 / 16) * (↑R + 1) ^ 2
  have := sum_le_sum (s := univ) fun i _ => (by exact_mod_cast Int.natAbs_le_self_sq (r i) : (((r i).natAbs : ℤ) : ℝ) ≤ (r i : ℝ)^2)
  --> this : ∑ i, ↑↑(r i).natAbs ≤ ∑ i, ↑(r i) ^ 2
  simp [lp, mul_pow, ← mul_sum, ← sum_mul] at this ⊢; /-> this : ∑ x, |↑(r x)| ≤ ∑ i, ↑(r i) ^ 2  ⊢ (∑ i, |↑(r i)|) * 16⁻¹ ≤ (16⁻¹ - c * a ^ 2) * (↑R + 1) ^ 2 + c * (a ^ 2 * ∑ i, ↑(r i) ^ 2) -/ nlinarith
section
variable {ι : Type} [Fintype ι]
def tq (K : Z3 → ι → ι → ℝ) (A : Finset Z3) (y : Z3 → ι → ℝ) := ∑ i ∈ A, ∑ j ∈ A, ∑ a, ∑ b, y i a * K (j-i) a b * y j b
def Toep (K : Z3 → ι → ι → ℝ) := ∀ A y, 0 ≤ tq K A y
lemma tq_sum {κ : Type} (s : Finset κ) {K} {L : κ → Z3 → ι → ι → ℝ} (h : ∀ n ∈ s, Toep (L n)) {A y} (z : κ → Z3 → ι → ℝ)
    (e : ∀ i ∈ A, ∀ j a b, ∑ n ∈ s, z n i a * L n (j-i) a b * z n j b = y i a * K (j-i) a b * y j b) : 0 ≤ tq K A y :=
  (sum_nonneg fun n m => h n m A (z n)).trans_eq (sum_comm.trans (sum_congr rfl fun i m => by rw [sum_comm]; sc j; rw [sum_comm]; sc a; rw [sum_comm]; sc b; /-> j : Z3;  x✝² : j ∈ A;  a : ι;  x✝¹ : a ∈ univ;  b : ι;  x✝ : b ∈ univ  ⊢ ∑ x ∈ s, z x i a * L x (j - i) a b * z x j b = y i a * K (j - i) a b * y j b -/ exact e i m ..))
lemma Toep.sum {n} {K : ℕ → Z3 → ι → ι → ℝ} (h : ∀ i < n, Toep (K i)) : Toep fun r a b => ∑ i ∈ range n, K i r a b :=
  fun A y => tq_sum (range n) (L := K) (by simpa) (fun _ => y) (by simp [mul_sum, sum_mul])
def bz (L : ℕ) (w : ℕ → ℝ) (r : ℤ) := ∑ u ∈ range L, ∑ v ∈ range L, if u+r = v then w u * w v else 0
lemma Toep.win {K : Z3 → ι → ι → ℝ} (h : Toep K) (L w k) : Toep fun r a b => bz L w (r k) * K r a b := fun A y =>
  tq_sum ((A ×ˢ range L).image fun p : Z3 × ℕ => p.1 k - (p.2 : ℤ)) (fun _ _ => h) (fun n i a => (∑ u ∈ range L, if i k - u = n then w u else 0) * y i a) fun i m j a b => by
    --> ⊢ ∑ n ∈ image (fun p => p.1 k - ↑p.2) (A ×ˢ range L), (∑ u ∈ range L, if i k - ↑u = n then w u else 0) * y i a * K (j - i) a b * ((∑ u ∈ range L, if j k - ↑u = n then w u else 0) * y j b) = y i a * (bz L w ((j - i) k) * K (j - i) a b) * y j b
    simp only [sum_mul, ite_mul, zero_mul]; rw [sum_comm]; simp only [sum_ite_eq]; simp only [bz, mul_sum, sum_mul]
    --> ⊢ (∑ x ∈ range L, if i k - ↑x ∈ … then ∑ i_1 ∈ range L, w x * y i a * K (j - i) a b * if j k - ↑i_1 = i k - ↑x then w i_1 * y j b else 0 else 0) = ∑ x ∈ range L, ∑ i_1 ∈ range L, y i a * ((if ↑x + (j - i) k = ↑i_1 then w x * w i_1 else 0) * K (j - i) a b) * y j b
    refine sum_congr rfl fun u l => ?_; rw [if_pos (mem_image.2 ⟨(i,u), mk_mem_product m l, rfl⟩)]; sc v
    --> u : ℕ;  l : u ∈ range L;  v : ℕ;  x✝ : v ∈ range L
    --> ⊢ (w u * y i a * K (j - i) a b * if j k - ↑v = i k - ↑u then w v * y j b else 0) = y i a * ((if ↑u + (j - i) k = ↑v then w u * w v else 0) * K (j - i) a b) * y j b
    dsimp; /-> ⊢ … = y i a * ((if ↑u + (j k - i k) = ↑v then w u * w v else 0) * K (j - i) a b) * y j b -/ split_ifs <;> first | omega | ring
lemma Toep.cos {K : Z3 → ι → ι → ℝ} (h : Toep K) (t : ℝ) (p : ι → ℝ) (k) : Toep fun r a b => Real.cos (t * r k - (p b - p a)*(π/2)) * K r a b := fun A y =>
  tq_sum univ (fun _ _ => h) (fun n i a => ![Real.cos, Real.sin] n (t * i k - p a*(π/2)) * y i a) fun i m j a b => by
    --> ⊢ ∑ n, ![Real.cos, Real.sin] n (t * ↑(i k) - p a * (π / 2)) * y i a * K (j - i) a b * (![Real.cos, Real.sin] n (t * ↑(j k) - p b * (π / 2)) * y j b) = y i a * (Real.cos (t * ↑((j - i) k) - (p b - p a) * (π / 2)) * K (j - i) a b) * y j b
    rw [show t * (j-i) k - _ = t * j k - p b*(π/2) - (t * i k - p a*(π/2)) by simp; ring, Real.cos_sub]; simp; ring
lemma cos_sum {M : ℕ} {d : ℤ} (h : |d| < 2*M) : ∑ m ∈ range M, Real.cos ((m+1/2)*π/M*d) = if d = 0 then (M:ℝ) else 0 := by
  split_ifs with e; /-> e : d = 0  ⊢ ∑ m ∈ range M, Real.cos ((↑m + 1 / 2) * π / ↑M * ↑d) = ↑M -/ simp [e]
  --> e : ¬d = 0  ⊢ ∑ m ∈ range M, Real.cos ((↑m + 1 / 2) * π / ↑M * ↑d) = 0
  have M0 : (M:ℝ) ≠ 0 := by norm_cast; /-> ⊢ ¬M = 0 -/ grind
  have : Real.sin (π/M*d/2) ≠ 0 := Real.sin_ne_zero_iff.2 fun n k => e (Int.eq_zero_of_abs_lt_dvd ⟨n, by field_simp at k; rify; linarith⟩ h)
  apply mul_left_cancel₀ (mul_ne_zero two_ne_zero this)
  --> ⊢ 2 * Real.sin (π / ↑M * ↑d / 2) * … = 2 * Real.sin (π / ↑M * ↑d / 2) * 0
  rw [mul_sum]; refine .trans ?_ ((sum_range_sub (fun m => Real.sin (m*π/M*d)) M).trans (by simp [M0, mul_comm π, Real.sin_int_mul_pi]))
  --> ⊢ ∑ i ∈ range M, 2 * Real.sin (π / ↑M * ↑d / 2) * Real.cos ((↑i + 1 / 2) * π / ↑M * ↑d) = ∑ i ∈ range M, (Real.sin (↑(i + 1) * π / ↑M * ↑d) - Real.sin (↑i * π / ↑M * ↑d))
  sc m; rw [Real.sin_sub_sin]; push_cast; /-> m : ℕ;  x✝ : m ∈ range M  ⊢ 2 * Real.sin (π / ↑M * ↑d / 2) * Real.cos ((↑m + 1 / 2) * π / ↑M * ↑d) = 2 * Real.sin (((↑m + 1) * π / ↑M * ↑d - ↑m * π / ↑M * ↑d) / 2) * Real.cos (((↑m + 1) * π / ↑M * ↑d + ↑m * π / ↑M * ↑d) / 2) -/ ring_nf
lemma cos_inv {M : ℕ} {w} (p q : ℕ) {f : ℤ → ℝ} (s : ∀ r, 11 < |r| → f r = 0) (e : ∀ r, f (-r) = (-1)^(p+q) * f r) (b : ∀ r, |r| ≤ 11 → bz (2*M-11) w r ≠ 0) (r : ℤ) :
    ∑ m ∈ range M, Real.cos ((m+1/2)*π/M*r - (q-p)*(π/2)) * (bz (2*M-11) w r * ∑ x ∈ Ico (-11 : ℤ) 12, Real.cos ((m+1/2)*π/M*x - (q-p)*(π/2)) / bz (2*M-11) w x * f x) = M * f r := by
  by_cases z : bz (2*M-11) w r = 0
  --> z : bz (2 * M - 11) w r = 0
  · simp [z, s r (by grind)]
  --> z : ¬bz (2 * M - 11) w r = 0
  have l : |r| < 2*M-11 := by contrapose! z; /-> z : 2 * ↑M - 11 ≤ |r|  ⊢ bz (2 * M - 11) w r = 0 -/ exact sum_eq_zero fun u _ => sum_eq_zero fun v _ => if_neg (by grind)
  have n : bz (2*M-11) w (-r) = bz (2*M-11) w r := sum_comm.trans (by sc u v; /-> u : ℕ;  x✝¹ : u ∈ range (2 * M - 11);  v : ℕ;  x✝ : v ∈ range (2 * M - 11)  ⊢ (if ↑v + -r = ↑u then w v * w u else 0) = if ↑u + r = ↑v then w u * w v else 0 -/ exact if_congr (by omega) (mul_comm ..) rfl)
  simp only [mul_sum]; rw [sum_comm]
  --> ⊢ ∑ y ∈ Ico (-11) 12, ∑ x ∈ range M, Real.cos ((↑x + 1 / 2) * π / ↑M * ↑r - (↑q - ↑p) * (π / 2)) * (bz (2 * M - 11) w r * (Real.cos ((↑x + 1 / 2) * π / ↑M * ↑y - (↑q - ↑p) * (π / 2)) / bz (2 * M - 11) w y * f y)) = ↑M * f r
  trans ∑ x ∈ Ico (-11 : ℤ) 12, ((if x-r = 0 then (M:ℝ) else 0) + (-1)^(p+q) * if x+r = 0 then (M:ℝ) else 0) * (bz (2*M-11) w r / bz (2*M-11) w x * f x / 2)
  --> ⊢ … = ∑ x ∈ Ico (-11) 12, ((if x - r = 0 then ↑M else 0) + (-1) ^ (p + q) * if x + r = 0 then ↑M else 0) * (bz (2 * M - 11) w r / bz (2 * M - 11) w x * f x / 2)
  · refine sum_congr rfl fun x m => ?_; rw [mem_Ico] at m; rw [abs_lt] at l
    --> l : -(2 * ↑M - 11) < r ∧ r < 2 * ↑M - 11;  x : ℤ;  m : -11 ≤ x ∧ x < 12
    --> ⊢ ∑ x_1 ∈ range M, Real.cos ((↑x_1 + 1 / 2) * π / ↑M * ↑r - (↑q - ↑p) * (π / 2)) * (bz (2 * M - 11) w r * (Real.cos ((↑x_1 + 1 / 2) * π / ↑M * ↑x - (↑q - ↑p) * (π / 2)) / bz (2 * M - 11) w x * f x)) = …
    rw [← cos_sum (abs_lt.2 (by omega)), ← cos_sum (abs_lt.2 (by omega)), mul_sum, ← sum_add_distrib, sum_mul]; sc m
    --> m : ℕ;  x✝ : m ∈ range M
    --> ⊢ Real.cos ((↑m + 1 / 2) * π / ↑M * ↑r - (↑q - ↑p) * (π / 2)) * (bz (2 * M - 11) w r * (Real.cos ((↑m + 1 / 2) * π / ↑M * ↑x - (↑q - ↑p) * (π / 2)) / bz (2 * M - 11) w x * f x)) = (Real.cos ((↑m + 1 / 2) * π / ↑M * ↑(x - r)) + (-1) ^ (p + q) * Real.cos ((↑m + 1 / 2) * π / ↑M * ↑(x + r))) * …
    rw [pow_add, mul_assoc ((-1)^p), ← Real.cos_sub_nat_mul_pi, ← Real.cos_add_nat_mul_pi, add_comm (Real.cos _), Real.cos_add_cos]; push_cast; /-> ⊢ … = 2 * Real.cos (((↑m + 1 / 2) * π / ↑M * (↑x + ↑r) - ↑q * π + ↑p * π + (↑m + 1 / 2) * π / ↑M * (↑x - ↑r)) / 2) * Real.cos (((↑m + 1 / 2) * π / ↑M * (↑x + ↑r) - ↑q * π + ↑p * π - (↑m + 1 / 2) * π / ↑M * (↑x - ↑r)) / 2) * … -/ ring_nf
  --> ⊢ ∑ x ∈ Ico (-11) 12, ((if x - r = 0 then ↑M else 0) + (-1) ^ (p + q) * if x + r = 0 then ↑M else 0) * (bz (2 * M - 11) w r / bz (2 * M - 11) w x * f x / 2) = ↑M * f r
  simp only [add_mul, sum_add_distrib, sub_eq_zero, add_eq_zero_iff_eq_neg, mul_ite, ite_mul, mul_zero, zero_mul, sum_ite_eq', n, e, div_self z]
  --> ⊢ ((if r ∈ Ico (-11) 12 then ↑M * (1 * f r / 2) else 0) + if -r ∈ Ico (-11) 12 then (-1) ^ (p + q) * ↑M * (1 * ((-1) ^ (p + q) * f r) / 2) else 0) = ↑M * f r
  have := s r
  --> this : 11 < |r| → f r = 0
  obtain k|k := neg_one_pow_eq_or ℝ (p+q) <;> rw [k] <;> clear * - this <;> grind
end
end J
end
end

/-! # Exact integrals over the orbitals -/
section
open MeasureTheory Finset Filter Topology
open scoped Real ComplexConjugate RealInnerProductSpace
open Complex (I)
set_option maxHeartbeats 1000000  set_option autoImplicit false
noncomputable section
namespace J
open Numerics
@[to_additive] lemma prod_pi3 {α M : Type} [CommMonoid M] (s : Fin 3 → Finset α) (f : (Fin 3 → α) → M) :
    ∏ c ∈ Fintype.piFinset s, f c = ∏ x ∈ s 0, ∏ y ∈ s 1, ∏ z ∈ s 2, f ![x,y,z] := by
  have e (c : Fin 3 → α) : ![c 0, c 1, c 2] = c := by ext i; /-> i : Fin (Nat.succ 0).succ.succ  ⊢ ![c 0, c 1, c 2] i = c i -/ fin_cases i <;> rfl
  simp only [← prod_product']
  --> ⊢ ∏ c ∈ Fintype.piFinset s, f c = ∏ x ∈ s 0 ×ˢ s 1 ×ˢ s 2, f ![x.1, x.2.1, x.2.2]
  apply prod_nbij' (fun c => (c 0, c 1, c 2)) (fun p => ![p.1,p.2.1,p.2.2]) <;> simp +contextual [Fin.forall_fin_succ, e]
def cb (n : ℕ) : Finset (Fin 3 → ℕ) := Fintype.piFinset fun _ => range n
lemma sum_cb {M : Type} [AddCommMonoid M] (n) (f : (Fin 3 → ℕ) → M) : ∑ c ∈ cb n, f c = ∑ x ∈ range n, ∑ y ∈ range n, ∑ z ∈ range n, f ![x,y,z] := sum_pi3 ..
def ee (a : ℕ) (c : Fin 3 → ℕ) (i : Fin 3) := 2 * c i + pa a i
def wv (a : ℕ) (c : Fin 3 → ℕ) := wc a (c 0) (c 1) (c 2)
def XX (n : ℕ) (x : ℝ) := x^n * rexp (-(1/2)*x^2)
def wg (φ : Fin 3 → ℕ → ℝ → ℝ) (a : ℕ) (x : V) := ∑ c ∈ cb nB, wv a c * ∏ i, φ i (ee a c i) (x i)
def wo := wg fun _ => XX
def full {𝕜 : Type} [RCLike 𝕜] (a b : ℕ) (T : Fin 3 → ℕ → ℕ → 𝕜) : 𝕜 := ∑ c ∈ cb nB, ∑ d ∈ cb nB, (wv a c * wv b d) • ∏ i, T i (ee a c i) (ee b d i)
lemma full_hi {𝕜 : Type} [RCLike 𝕜] {u : Fin 3 → ℝ → 𝕜} {φ χ : Fin 3 → ℕ → ℝ → ℝ} {T : Fin 3 → ℕ → ℕ → 𝕜} (a b) (h : ∀ i n m, HI (fun x => (φ i n x * χ i m x) • u i x) (T i n m)) :
    HI (fun x => (wg φ a x * wg χ b x) • ∏ i, u i (x i)) (full a b T) :=
  (HI.sum (cb nB) fun c => .sum (cb nB) fun d => (HI.pi3 fun i => h i (ee a c i) (ee b d i)).cmul (wv a c * wv b d : ℝ)).eq (fun x => by
    --> ⊢ ∑ i ∈ cb nB, ∑ i_1 ∈ cb nB, ↑(wv a i * wv b i_1) * ∏ i_2, (φ i_2 (ee a i i_2) (x.ofLp i_2) * χ i_2 (ee b i_1 i_2) (x.ofLp i_2)) • u i_2 (x.ofLp i_2) = (wg φ a x * wg χ b x) • ∏ i, u i (x.ofLp i)
    simp only [wg, sum_mul_sum, sum_smul]; sc c d; simp [RCLike.real_smul_eq_coe_mul, prod_mul_distrib]; ring) (by simp [full, RCLike.real_smul_eq_coe_mul])
lemma T1_0 {r n m c} (h : n+m < c) : T1 r n m c = 0 := mul_eq_zero_of_right _ (sum_eq_zero fun _ _ => sum_eq_zero fun _ _ => if_neg (by grind))
lemma T1_hi (r n m) (q : ℝ) : HI (fun x => (XX n x * XX m (x - dsp r)) • cis (-(q*x))) (cis (-(q*(dsp r/2))) * rexp (-(1/4)*q^2) * ∑ c ∈ range (n+m+1), T1 r n m c * (-I*q)^c) := by
  unfold T1; generalize dsp r = d
  --> d : ℝ
  --> ⊢ HI (fun x => (XX n x * XX m (x - d)) • cis (-(q * x))) (cis (-(q * (d / 2))) * ↑(rexp (-(1 / 4) * q ^ 2)) * ∑ c ∈ range (n + m + 1), ↑(√π * rexp (-(1 / 4) * d ^ 2) * ∑ i ∈ range (n + 1), ∑ j ∈ range (m + 1), if c ≤ i + j then (d / 2) ^ (n - i) * ch n i * ((-d / 2) ^ (m - j) * ch m j) * (ch (i + j) c * M1 (i + j - c) / 2 ^ c) else 0) * (-I * ↑q) ^ c)
  refine (((HI.sum (range (n+1)) fun i => .sum (range (m+1)) fun j => (g1f one_pos q (i+j)).cmul ((d/2)^(n-i) * ch n i * ((-d/2)^(m-j) * ch m j))).cmul
    (cis (-(q*(d/2))) * rexp (-(1/4)*d^2))).comp (measurePreserving_sub_right _ (d/2))).eq (fun x => ?_) ?_
  --> x : ℝ
  --> ⊢ cis (-(q * (d / 2))) * ↑(rexp (-(1 / 4) * d ^ 2)) * ∑ i ∈ range (n + 1), ∑ i_1 ∈ range (m + 1), (↑d / 2) ^ (n - i) * ↑(ch n i) * ((-↑d / 2) ^ (m - i_1) * ↑(ch m i_1)) * (cis (-(q * (x - d / 2))) * (↑(x - d / 2) ^ (i + i_1) * ↑(rexp (-1 * (x - d / 2) ^ 2)))) = …
  · obtain ⟨y, rfl⟩ : ∃ y, x = y+d/2 := ⟨x-d/2, by simp⟩
    --> ⊢ … * ∑ i ∈ range (n + 1), ∑ i_1 ∈ range (m + 1), … * (cis (-(q * (y + d / 2 - d / 2))) * (↑(y + d / 2 - d / 2) ^ (i + i_1) * ↑(rexp (-1 * (y + d / 2 - d / 2) ^ 2)))) = (XX n (y + d / 2) * XX m (y + d / 2 - d)) • cis (-(q * (y + d / 2)))
    rw [add_sub_cancel_right, show y+d/2-d = y + -d/2 by ring, XX, XX, mul_mul_mul_comm (_^n), ← Real.exp_add,
      show -(1/2)*(y+d/2)^2 + -(1/2)*(y + -d/2)^2 = -1*y^2 + -(1/4)*d^2 by ring, Real.exp_add, mul_add q, neg_add, cis_add, add_pow, add_pow, sum_mul_sum]
    --> ⊢ … * ∑ i ∈ range (n + 1), ∑ i_1 ∈ range (m + 1), … * (cis (-(q * y)) * (↑y ^ (i + i_1) * ↑(rexp (-1 * y ^ 2)))) = ((∑ i ∈ range (n + 1), ∑ j ∈ range (m + 1), y ^ i * (d / 2) ^ (n - i) * ↑(n.choose i) * (y ^ j * (-d / 2) ^ (m - j) * ↑(m.choose j))) * (rexp (-1 * y ^ 2) * rexp (-(1 / 4) * d ^ 2))) • (cis (-(q * y)) * cis (-(q * (d / 2))))
    simp only [sum_mul, sum_smul, mul_sum, ch]; sc i j; rw [Complex.real_smul]; push_cast; ring
  --> ⊢ cis (-(q * (d / 2))) * ↑(rexp (-(1 / 4) * d ^ 2)) * ∑ i ∈ range (n + 1), ∑ i_1 ∈ range (m + 1), (↑d / 2) ^ (n - i) * ↑(ch n i) * ((-↑d / 2) ^ (m - i_1) * ↑(ch m i_1)) * (↑√(π / 1) * ↑(rexp (-(1 / (4 * 1)) * q ^ 2)) * he (i + i_1) (1 / ↑1) (-I / (2 * ↑1) * ↑q)) = … * …
  simp only [mul_sum, Complex.ofReal_sum, sum_mul]; refine .trans ?_ sum_comm_cycle; refine scr fun i _ => scr fun j _ => ?_
  --> i : ℕ;  x✝¹ : i < n + 1;  j : ℕ;  x✝ : j < m + 1
  --> ⊢ … * ((↑d / 2) ^ (n - i) * ↑(ch n i) * ((-↑d / 2) ^ (m - j) * ↑(ch m j)) * (… * he (i + j) (1 / ↑1) (-I / (2 * ↑1) * ↑q))) = ∑ z ∈ range (n + m + 1), … * (↑(√π * rexp (-(1 / 4) * d ^ 2) * if z ≤ i + j then … * (ch (i + j) z * M1 (i + j - z) / 2 ^ z) else 0) * (-I * ↑q) ^ z)
  rw [eventually_constant_sum (N := i+j+1) (fun c _ => by rw [if_neg (by omega)]; simp) (by omega), he, ← sum_range_reflect]; simp only [mul_sum]; refine scr fun c l => ?_
  --> c : ℕ;  l : c < i + j + 1
  --> ⊢ … * (… * (… * (↑((i + j).choose (i + j + 1 - 1 - c)) * (↑(m1 (i + j + 1 - 1 - c)) * (1 / ↑1) ^ ((i + j + 1 - 1 - c) / 2) * (-I / (2 * ↑1) * ↑q) ^ (i + j - (i + j + 1 - 1 - c)))))) = … * (↑(√π * rexp (-(1 / 4) * d ^ 2) * if c ≤ i + j then … * (ch (i + j) c * M1 (i + j - c) / 2 ^ c) else 0) * (-I * ↑q) ^ c)
  have l := Nat.le_of_lt_succ l
  --> l : c ≤ i + j
  rw [if_pos l, Nat.add_sub_cancel, Nat.choose_symm l, Nat.sub_sub_self l, M1_eq]; simp only [ch, div_one]; push_cast; simp only [mul_one, div_one, mul_pow, div_pow]; ring
lemma T1_ov (r n m) : HI (fun x => XX n x * XX m (x - dsp r)) (T1 r n m 0) := by simpa [sum_range_succ'] using (T1_hi r n m 0).re
lemma T1_11 (n m) : HI (fun x => XX n x * XX m x) (T1 11 n m 0) := by simpa [dsp] using T1_ov 11 n m
def XD (k i : Fin 3) (n : ℕ) (x : ℝ) := if i = k then n * XX (n-1) x - XX (n+1) x else XX n x
lemma XX_d (n x) : HasDerivAt (XX n) (n * XX (n-1) x - XX (n+1) x) x :=
  ((hasDerivAt_pow n x).fun_mul ((hasDerivAt_pow 2 x).const_mul _).exp).congr_deriv (by simp [XX]; ring)
lemma wo_d (a k x) : HasDerivAt (fun t : ℝ => wo a (x+t•eu k)) (wg (XD k) a x) 0 := .fun_sum fun c _ => .const_mul _ (by
  --> ⊢ HasDerivAt (fun t => ∏ i, (fun x => XX) i (ee a c i) ((x + t • eu k).ofLp i)) (∏ i, XD k i (ee a c i) (x.ofLp i)) 0
  simp only [Fintype.prod_eq_mul_prod_subtype_ne _ k]
  --> ⊢ HasDerivAt (fun t => XX (ee a c k) ((x + t • eu k).ofLp k) * ∏ i, XX (ee a c ↑i) ((x + t • eu k).ofLp ↑i)) (XD k k (ee a c k) (x.ofLp k) * ∏ i, XD k (↑i) (ee a c ↑i) (x.ofLp ↑i)) 0
  simpa [XD, fun i : {i // i ≠ k} => i.2] using ((XX_d (ee a c k) (x k+0)).comp_const_add).mul_const (∏ i : {i // i ≠ k}, XX (ee a c i) (x i)))
lemma wg_bi {φ : Fin 3 → ℕ → ℝ → ℝ} (h : ∀ i n, ∃ f : V → ℝ, TG f ∧ ∀ x : V, φ i n (x i) = f x * rexp (-(1/2)*x i^2)) (a) {g : V → ℝ} (k : TG g) : BI fun x => g x * wg φ a x := by
  choose f h e using h
  --> f : Fin 3 → ℕ → V → ℝ;  h : ∀ (i : Fin 3) (n : ℕ), TG (f i n)
  --> e : ∀ (i : Fin 3) (n : ℕ) (x : V), φ i n (x.ofLp i) = f i n x * rexp (-(1 / 2) * x.ofLp i ^ 2)
  exact (tgr (fun x => g x * ∑ c ∈ cb nB, wv a c * ∏ i, f i (ee a c i) x) (t := 1/2) (by simp) (by simp only [Fin.prod_univ_three]; fun_prop)).eq fun x => by
    --> x : V  ⊢ (g x * ∑ c ∈ cb nB, wv a c * ∏ i, f i (ee a c i) x) * ga (1 / 2) x = g x * wg φ a x
    simp only [wg, e, prod_mul_distrib, ga_prod, mul_assoc, sum_mul]
lemma wo_tg (a) {g : V → ℝ} (k : TG g) : BI fun x => g x * wo a x := wg_bi (fun i n => ⟨(co i ·^n), by fun_prop, fun _ => rfl⟩) a k
lemma wo_bi (a) : BI (wo a) := by simpa using wo_tg a (.const 1)
lemma wd_bi (k a) : BI (wg (XD k) a) := by
  refine (wg_bi (fun i n => ?_) a (.const 1)).eq fun _ => one_mul _
  --> i : Fin 3;  n : ℕ
  --> ⊢ ∃ f, TG f ∧ ∀ (x : V), XD k i n (x.ofLp i) = f x * rexp (-(1 / 2) * x.ofLp i ^ 2)
  unfold XD; split_ifs; /-> h✝ : i = k  ⊢ ∃ f, TG f ∧ ∀ (x : V), ↑n * XX (n - 1) (x.ofLp i) - XX (n + 1) (x.ofLp i) = … -/ exacts [⟨fun x => n * co i x^(n-1) - co i x^(n+1), by fun_prop, fun _ => by unfold XX co; ring⟩, ⟨(co i ·^n), by fun_prop, fun _ => rfl⟩]
lemma kin_hi (a b) : HI (fun x => ∑ k, wg (XD k) a x * wg (XD k) b x) (∑ c ∈ cb nB, wv a c * ∑ d ∈ cb nB, wv b d * K3 (ee a c 0) (ee a c 1) (ee a c 2) (ee b d 0) (ee b d 1) (ee b d 2)) := by
  refine (HI.sum univ fun k => full_hi (u := fun _ _ => (1:ℝ)) (φ := XD k) (χ := XD k) (T := fun i n m => if i = k then K1 n m else T1 11 n m 0) a b fun i n m => ?_).eq (by simp) ?_
  --> k i : Fin 3;  n m : ℕ
  --> ⊢ HI (fun x => (XD k i n x * XD k i m x) • 1) (if i = k then K1 n m else T1 11 n m 0)
  · unfold XD; split_ifs
    --> h✝ : i = k
    --> ⊢ HI (fun x => ((↑n * XX (n - 1) x - XX (n + 1) x) * (↑m * XX (m - 1) x - XX (m + 1) x)) • 1) (K1 n m)
    · exact (((((T1_11 ..).cmul _).sub ((T1_11 ..).cmul _)).sub ((T1_11 ..).cmul _)).add (T1_11 ..)).eq (fun _ => by rw [smul_eq_mul]; push_cast; ring) (K1.eq_1 ..).symm
    --> h✝ : ¬i = k  ⊢ HI (fun x => (XX n x * XX m x) • 1) (T1 11 n m 0)
    · simpa using T1_11 n m
  --> ⊢ (∑ i, full a b fun i_1 n m => if i_1 = i then K1 n m else T1 11 n m 0) = ∑ c ∈ cb nB, …
  simp only [full, mul_sum]; rw [sum_comm]; sc c; rw [sum_comm]; sc d; simp [Fin.sum_univ_three, Fin.prod_univ_three, K3]; /-> c : Fin 3 → ℕ;  x✝¹ : c ∈ cb nB;  d : Fin 3 → ℕ;  x✝ : d ∈ cb nB  ⊢ (long) -/ ring
def pf (r : Fin 3 → ℕ) (u : ℕ) (x : V) := wo (u/nO) x * wo (u%nO) (x - lp al (r ·))
def cc (r : Fin 3 → ℕ) (u : ℕ) (c : Fin 3 → ℕ) : ℝ := full (u/nO) (u%nO) fun i n m => T1 (r i+11) n m (c i)
def PG (C : (Fin 3 → ℕ) → ℝ) (q : V) : ℂ := ∑ c ∈ cb (2*nH+2), C c * mq c q
def RI (d : V) (n : Fin 3 → ℕ) := ∫ u in 0..1, (∏ i, hp (d i) (n i) u) * rexp (-(‖d‖^2/2)*u^2)
def bil (d : V) (C D : (Fin 3 → ℕ) → ℝ) := ∑ c ∈ cb (2*nH+2), ∑ e ∈ cb (2*nH+2), (-1)^(∑ i, c i) * C c * D e * RI d (c+e)
lemma pf_bi (r u) : BI (pf r u) := (wo_bi _).mul ((wo_bi _).tr _).1
def conM (g a b : ℕ) (T : Fin 3 → ℕ → ℕ → ℝ) (x y z : ℕ) : ℝ := if g*x+g*y+g*z ≤ 2*nH then ∑ n ∈ range nB, ∑ k ∈ range (min nB ((2*nH+2-g*x-g*y)/2-n)),
  (if g*x+g*y+2*(k+n) ≤ 2*nH then ∑ m ∈ range (nB-n), ∑ j ∈ range (min (nB-k) ((2*nH+2-g*x)/2-k-m-n)),
    (if g*x+2*(j+k+m+n) ≤ 2*nH then ∑ l ∈ range (nB-m-n), (∑ i ∈ range (nB-j-k), wc a i j k * T 0 (2*i+pa a 0) (2*l+pa b 0)) * wc b l m n else 0)
      * T 1 (2*j+pa a 1) (2*m+pa b 1) else 0) * T 2 (2*k+pa a 2) (2*n+pa b 2) else 0
lemma dm_lt {u n : ℕ} (h : u < n*n) : u/n < n ∧ u%n < n := ⟨Nat.div_lt_of_lt_mul h, Nat.mod_lt _ (by nlinarith)⟩
def rv (c : ℕ) (i : Fin 3) := rp c i
lemma Ru {N n : ℕ} (h : n ≤ N) (f : ℕ → ℝ) : ∑ i ∈ range n, f i = ∑ i : Fin N, if i < n then f i else 0 := by
  rw [← sum_range fun i => if i < n then f i else 0, ← sum_filter]; congr 1; grind
def S3 (t : ℕ → ℕ → ℕ → ℝ) (f g h : ℕ → ℝ) := ∑ x ∈ range nW, ∑ y ∈ range (nW-x), ∑ z ∈ range (nW-x-y), t x y z * (f x * g y * h z)
def pss (m : ℕ → ℕ → ℝ) (t : ℕ → ℕ → ℕ → ℝ) (u v y : ℕ) := if u+v+y < nW then ∑ x ∈ range (nW-u-v), m x y * t x u v else 0
lemma S3_pss {m t} {f g h : ℕ → ℝ} (k : ℕ → ℝ) (e : ∀ u v, f u ≠ 0 → g v ≠ 0 → ∀ x < nW-u-v, ∑ y ∈ range (nW-u-v), m x y * h y = k x) : S3 (pss m t) f g h = S3 t k f g := by
  symm; rw [S3, sum_comm' (t' := range nW) (s' := fun y => range (nW-y)) (by grind)]; sc u
  --> u : ℕ;  x✝ : u ∈ range nW
  --> ⊢ ∑ x ∈ range (nW - u), ∑ z ∈ range (nW - x - u), t x u z * (k x * f u * g z) = ∑ y ∈ range (nW - u), ∑ z ∈ range (nW - u - y), pss m t u y z * (f u * g y * h z)
  rw [sum_comm' (t' := range (nW-u)) (s' := fun y => range (nW-u-y)) (by grind)]; sc v
  --> v : ℕ;  x✝ : v ∈ range (nW - u)
  --> ⊢ ∑ x ∈ range (nW - u - v), t x u v * (k x * f u * g v) = ∑ z ∈ range (nW - u - v), pss m t u v z * (f u * g v * h z)
  by_cases a : f u = 0; /-> a : f u = 0 -/ simp [a]
  --> a : ¬f u = 0
  by_cases b : g v = 0; /-> b : g v = 0 -/ simp [b]
  --> b : ¬g v = 0
  trans ∑ x ∈ range (nW-u-v), ∑ y ∈ range (nW-u-v), m x y * t x u v * (f u * g v * h y)
  --> ⊢ … = ∑ x ∈ range (nW - u - v), ∑ y ∈ range (nW - u - v), m x y * t x u v * (f u * g v * h y)
  · refine scr fun x l => ?_; simp only [← e u v a b x l, sum_mul, mul_sum]; sc y; /-> x : ℕ;  l : x < nW - u - v;  y : ℕ;  x✝ : y ∈ range (nW - u - v)  ⊢ t x u v * (m x y * h y * f u * g v) = m x y * t x u v * (f u * g v * h y) -/ ring
  --> ⊢ ∑ x ∈ range (nW - u - v), ∑ y ∈ range (nW - u - v), m x y * t x u v * (f u * g v * h y) = …
  · rw [sum_comm]; /-> ⊢ ∑ y ∈ range (nW - u - v), ∑ x ∈ range (nW - u - v), m x y * t x u v * (f u * g v * h y) = … -/ exact scr fun y l => by rw [pss, if_pos (by omega), sum_mul]
def wts (t : ℕ → ℕ → ℕ → ℝ) := pss ND (pss ND (pss ND (pss (fun x y => NS y x) (pss (fun x y => NS y x) (pss (fun x y => NS y x) t)))))
lemma S3_wts (t) {a b c} (h : a+b+c < nW) : S3 (wts t) (pw · a) (pw · b) (pw · c) = t a b c := by
  have D {t f g} (e) : S3 (pss ND t) f g (pw · e) = S3 t (dd e) f g := S3_pss _ fun _ _ _ _ x l => eventually_constant_sum (fun i l => by simp [ND, Nat.choose_eq_zero_of_lt l]) l
  have z {e a} (h : dd e a ≠ 0) : a ≤ e := not_lt.1 (mt dd0 h)
  rw [wts, D, D, D, S3_pss _ fun u v x y _ _ => NS_dd ?_ _, S3_pss _ fun u v x y _ _ => NS_dd ?_ _, S3_pss _ fun u v x y _ _ => NS_dd ?_ _]
  --> ⊢ (S3 t (fun x => if x = a then 1 else 0) (fun x => if x = b then 1 else 0) fun x => if x = c then 1 else 0) = t a b c
  · rw [S3, sum_eq_single_of_mem a, sum_eq_single_of_mem b, sum_eq_single_of_mem c] <;> simp +contextual <;> omega
  --> u v : ℕ;  x : (if u = b then 1 else 0) ≠ 0;  y : (if v = c then 1 else 0) ≠ 0;  x✝ : x✝¹ < nW - u - v
  --> ⊢ a < nW - u - v
  · simp at x y; /-> x : u = b;  y : v = c -/ omega
  --> u v : ℕ;  x : (if u = c then 1 else 0) ≠ 0;  y : dd a v ≠ 0;  x✝ : x✝¹ < nW - u - v  ⊢ b < nW - u - v
  · simp at x; have := z y; /-> x : u = c;  this : v ≤ a -/ omega
  --> u v : ℕ;  x : dd a u ≠ 0;  y : dd b v ≠ 0;  x✝ : x✝¹ < nW - u - v  ⊢ c < nW - u - v
  · have := z x; have := z y; /-> this✝ : u ≤ a;  this : v ≤ b -/ omega
def pv (p : ℕ) : Fin 3 → ℕ := ![p/4, p/2%2, p%2]
def ce3 (p : ℕ) (c : Fin 3 → ℕ) : Fin 3 → ℕ := ![2*c 0+p/4, 2*c 1+p/2%2, 2*c 2+p%2]
lemma sum_par (n) (f : (Fin 3 → ℕ) → ℝ) : ∑ c ∈ cb (2*n+2), f c = ∑ p ∈ range 8, ∑ c ∈ cb (n+1), f (ce3 p c) := by
  have this (n) (f : ℕ → ℝ) : ∑ i ∈ range (2*n), f i = ∑ i ∈ range n, f (2*i) + ∑ i ∈ range n, f (2*i+1) := by
    induction n <;> simp [Nat.mul_succ, sum_range_succ, *]; /-> a✝ : ∑ i ∈ range (2 * n✝), f i = ∑ i ∈ range n✝, f (2 * i) + ∑ i ∈ range n✝, f (2 * i + 1)  ⊢ ∑ i ∈ range n✝, f (2 * i) + ∑ i ∈ range n✝, f (2 * i + 1) + f (2 * n✝) + f (2 * n✝ + 1) = ∑ i ∈ range n✝, f (2 * i) + f (2 * n✝) + (∑ i ∈ range n✝, f (2 * i + 1) + f (2 * n✝ + 1)) -/ ring
  rw [← Nat.mul_succ, Nat.succ_eq_add_one]; generalize n+1 = m
  --> m : ℕ  ⊢ ∑ c ∈ cb (2 * m), f c = ∑ p ∈ range 8, ∑ c ∈ cb m, f (ce3 p c)
  simp [sum_cb, this, sum_add_distrib, sum_range_succ, ce3]; ring
def vl (C : (Fin 3 → ℕ) → ℝ) (p x y z : ℕ) := ∑ c ∈ cb (nH+1), C (ce3 p c) * (pw x (c 0) * pw y (c 1) * pw z (c 2))
def Sup3 (C : (Fin 3 → ℕ) → ℝ) := ∀ x y z, 2*nH < x+y+z → C ![x,y,z] = 0
def pq (B : ℕ → ℕ → ℕ → ℝ) (p : ℕ) := wts fun x y z => B (2*x+p/9) (2*y+p/3%3) (2*z+p%3)
def nodes := (range nW).sigma fun x => (range (nW-x)).sigma fun y => range (nW-x-y)
lemma bil_eq {d C D} {B : ℕ → ℕ → ℕ → ℝ} (a : Sup3 C) (b : Sup3 D) (h : ∀ x y z, x+y+z < 2*nW+5 → B x y z = RI d ![x,y,z]) : bil d C D =
    ∑ n ∈ nodes, ∑ q ∈ range 8, ∑ p ∈ range 8, sg8 p * vl C p n.1 n.2.1 n.2.2 * pq B (9*(p/4+q/4)+3*(p/2%2+q/2%2)+(p%2+q%2)) n.1 n.2.1 n.2.2 * vl D q n.1 n.2.1 n.2.2 := by
  rw [sum_comm_cycle]; simp only [bil, sum_par]; refine scr fun p _ => ?_; rw [sum_comm, sum_comm (s := nodes)]; refine scr fun q _ => ?_
  --> p : ℕ;  x✝¹ : p < 8;  q : ℕ;  x✝ : q < 8
  --> ⊢ ∑ x ∈ cb (nH + 1), ∑ c ∈ cb (nH + 1), ((-1) ^ ∑ i, ce3 p x i) * C (ce3 p x) * D (ce3 q c) * RI d (ce3 p x + ce3 q c) = ∑ x ∈ nodes, sg8 p * vl C p x.fst x.snd.fst x.snd.snd * pq B … x.fst x.snd.fst x.snd.snd * vl D q x.fst x.snd.fst x.snd.snd
  simp only [vl.eq_1 C, mul_sum, sum_mul]; simp only [vl, mul_sum]; refine .trans ?_ sum_comm_cycle; sc c e
  --> c : Fin 3 → ℕ;  x✝¹ : c ∈ cb (nH + 1);  e : Fin 3 → ℕ;  x✝ : e ∈ cb (nH + 1)
  --> ⊢ ((-1) ^ ∑ i, ce3 p c i) * C (ce3 p c) * D (ce3 q e) * RI d (ce3 p c + ce3 q e) = ∑ z ∈ nodes, sg8 p * (C (ce3 p c) * (pw z.fst (c 0) * pw z.snd.fst (c 1) * pw z.snd.snd (c 2))) * pq B … z.fst z.snd.fst z.snd.snd * (D (ce3 q e) * (pw z.fst (e 0) * pw z.snd.fst (e 1) * pw z.snd.snd (e 2)))
  by_cases u : C (ce3 p c) = 0; /-> u : C (ce3 p c) = 0 -/ simp [u]
  --> u : ¬C (ce3 p c) = 0
  by_cases v : D (ce3 q e) = 0; /-> v : D (ce3 q e) = 0 -/ simp [v]
  --> v : ¬D (ce3 q e) = 0
  have u := mt (a _ _ _) u; have v := mt (b _ _ _) v
  --> u : ¬2 * nH < 2 * c 0 + p / 4 + (2 * c 1 + p / 2 % 2) + (2 * c 2 + p % 2)
  --> v : ¬2 * nH < 2 * e 0 + q / 4 + (2 * e 1 + q / 2 % 2) + (2 * e 2 + q % 2)
  generalize g : 9*(p/4+q/4)+3*(p/2%2+q/2%2)+(p%2+q%2) = r
  --> r : ℕ;  g : 9 * (p / 4 + q / 4) + 3 * (p / 2 % 2 + q / 2 % 2) + (p % 2 + q % 2) = r
  --> ⊢ … = ∑ z ∈ nodes, … * pq B r z.fst z.snd.fst z.snd.snd * …
  trans sg8 p * C (ce3 p c) * D (ce3 q e) * S3 (pq B r) (pw · (c 0+e 0)) (pw · (c 1+e 1)) (pw · (c 2+e 2))
  --> ⊢ … = sg8 p * C (ce3 p c) * D (ce3 q e) * S3 (pq B r) (fun x => pw x (c 0 + e 0)) (fun x => pw x (c 1 + e 1)) fun x => pw x (c 2 + e 2)
  · rw [pq, S3_wts _ (by unfold nW; omega), h _ _ _ (by unfold nW; omega)]; congr 2
    --> ⊢ ((-1) ^ ∑ i, ce3 p c i) * C (ce3 p c) = sg8 p * C (ce3 p c)
    · simp [ce3, Fin.sum_univ_three, sg8, pow_add]
    --> ⊢ ce3 p c + ce3 q e = ![2 * (c 0 + e 0) + r / 9, 2 * (c 1 + e 1) + r / 3 % 3, 2 * (c 2 + e 2) + r % 3]
    · simp [ce3]; /-> ⊢ 2 * c 0 + p / 4 + (2 * e 0 + q / 4) = 2 * (c 0 + e 0) + r / 9 ∧ 2 * c 1 + p / 2 % 2 + (2 * e 1 + q / 2 % 2) = 2 * (c 1 + e 1) + r / 3 % 3 ∧ 2 * c 2 + p % 2 + (2 * e 2 + q % 2) = 2 * (c 2 + e 2) + r % 3 -/ omega
  --> ⊢ (sg8 p * C (ce3 p c) * D (ce3 q e) * S3 (pq B r) (fun x => pw x (c 0 + e 0)) (fun x => pw x (c 1 + e 1)) fun x => pw x (c 2 + e 2)) = …
  · simp only [S3, nodes, sum_sigma, mul_sum, pw]; sc x y z; /-> x : ℕ;  x✝² : x ∈ range nW;  y : ℕ;  x✝¹ : y ∈ range (nW - x);  z : ℕ;  x✝ : z ∈ range (nW - x - y)  ⊢ sg8 p * C (ce3 p c) * D (ce3 q e) * (pq B r x y z * (↑x ^ (c 0 + e 0) * ↑y ^ (c 1 + e 1) * ↑z ^ (c 2 + e 2))) = sg8 p * (C (ce3 p c) * (↑x ^ c 0 * ↑y ^ c 1 * ↑z ^ c 2)) * pq B r x y z * (D (ce3 q e) * (↑x ^ e 0 * ↑y ^ e 1 * ↑z ^ e 2)) -/ ring
lemma hp_int (r n s : ℕ) {g : ℝ → ℝ} (c : Continuous g) {B : ℕ → ℝ} (h : ∀ k ≤ n, B k = ∫ u in 0..1, u^(2*(s+k)) * g u) :
    ∑ j ∈ range (n+1), hb r n j * B (j/2+(n-j)) = ∫ u in 0..1, u^(2*s) * (hp (al*r) n u * g u) := by
  simp only [hp, sum_mul, mul_sum]; rw [intervalIntegral.integral_finsetSum fun _ _ => Continuous.intervalIntegrable (by fun_prop) ..]
  --> ⊢ … = ∑ i ∈ range (n + 1), ∫ (x : ℝ) in 0..1, x ^ (2 * s) * (↑(n.choose i) * m1 i * (-2) ^ (i / 2) * (-(al * ↑r)) ^ (n - i) * x ^ (2 * (i / 2 + (n - i))) * g x)
  refine scr fun j _ => ?_; rw [h _ (by omega), ← intervalIntegral.integral_const_mul, hb, ch, M1_eq]; congr 1; ext; /-> j : ℕ;  x✝¹ : j < n + 1;  x✝ : ℝ  ⊢ ↑(n.choose j) * m1 j * (-2) ^ (j / 2) * (-(al * ↑r)) ^ (n - j) * (x✝ ^ (2 * (s + (j / 2 + (n - j)))) * g x✝) = x✝ ^ (2 * s) * (↑(n.choose j) * m1 j * (-2) ^ (j / 2) * (-(al * ↑r)) ^ (n - j) * x✝ ^ (2 * (j / 2 + (n - j))) * g x✝) -/ ring
@[fun_prop] lemma chp (d n) : Continuous (hp d n) := by unfold hp; /-> ⊢ Continuous fun u => ∑ j ∈ range (n + 1), ↑(n.choose j) * m1 j * (-2) ^ (j / 2) * (-d) ^ (n - j) * u ^ (2 * (j / 2 + (n - j))) -/ fun_prop
variable (F : Facts)
include F
lemma wv_or {a c} (l : a < nO) (m : c ∈ cb nB) : wv a c = 0 ∨ ee a c 0 + ee a c 1 + ee a c 2 ≤ nH := by
  simp [cb] at m; /-> m : ∀ (a : Fin 3), c a < nB -/ exact (F.u1 a l _ (m 0) _ (m 1) _ (m 2)).imp id (by simp [ee]; /-> ⊢ 2 * (c 0 + c 1 + c 2) + pa a 0 + pa a 1 + pa a 2 ≤ nH → 2 * c 0 + pa a 0 + (2 * c 1 + pa a 1) + (2 * c 2 + pa a 2) ≤ nH -/ omega)
lemma cc_sup (r) {u} (l : u < nO*nO) : Sup3 (cc r u) := fun x y z h => sum_eq_zero fun c m => sum_eq_zero fun d n => by
  --> ⊢ (wv (u / nO) c * wv (u % nO) d) • ∏ i, (fun i n m => T1 (r i + 11) n m (![x, y, z] i)) i (ee (u / nO) c i) (ee (u % nO) d i) = 0
  obtain e|e := wv_or F (dm_lt l).1 m; /-> e : wv (u / nO) c = 0 -/ simp [e]
  --> e : ee (u / nO) c 0 + ee (u / nO) c 1 + ee (u / nO) c 2 ≤ nH
  obtain g|g := wv_or F (dm_lt l).2 n; /-> g : wv (u % nO) d = 0 -/ simp [g]
  --> g : ee (u % nO) d 0 + ee (u % nO) d 1 + ee (u % nO) d 2 ≤ nH
  obtain ⟨i, k⟩ : ∃ i, ee (u/nO) c i + ee (u%nO) d i < ![x,y,z] i := by simp [Fin.exists_fin_succ]; /-> ⊢ ee (u / nO) c 0 + ee (u % nO) d 0 < x ∨ ee (u / nO) c 1 + ee (u % nO) d 1 < y ∨ ee (u / nO) c 2 + ee (u % nO) d 2 < z -/ omega
  rw [prod_eq_zero (mem_univ i) (T1_0 k), smul_zero]
lemma ft_pf (r) {u} (l : u < nO*nO) (q : V) : ft (pf r u ·) q = cis (∑ i, -(q i*(dsp (r i+11)/2))) * ga (1/4) q * PG (cc r u) q := by
  refine ((full_hi (u/nO) (u%nO) fun i n m => T1_hi (r i+11) n m (q i)).eq (fun x => ?_) ?_).2
  --> x : V
  --> ⊢ (wg (fun i => XX) (u / nO) x * wg (fun i m x => XX m (x - dsp (r i + 11))) (u % nO) x) • ∏ i, cis (-(q.ofLp i * x.ofLp i)) = cis (-⟪q, x⟫) * (fun x => ↑(pf r u x)) x
  · rw [cis_inn, Complex.real_smul, mul_comm]; congr 3; /-> ⊢ wg (fun i m x => XX m (x - dsp (r i + 11))) (u % nO) x = wo (u % nO) (x - (lp al) fun x => ↑(r x)) -/ simp [wo, wg, dsp, lp]
  --> ⊢ (full (u / nO) (u % nO) fun i n m => cis (-(q.ofLp i * (dsp (r i + 11) / 2))) * ↑(rexp (-(1 / 4) * q.ofLp i ^ 2)) * ∑ c ∈ range (n + m + 1), ↑(T1 (r i + 11) n m c) * (-I * ↑(q.ofLp i)) ^ c) = …
  simp only [PG, cc, full, Complex.ofReal_sum, sum_mul, mul_sum (cb _)]; refine .trans ?_ sum_comm_cycle; refine sum_congr rfl fun c m => sum_congr rfl fun d n => ?_
  --> c : Fin 3 → ℕ;  m : c ∈ cb nB;  d : Fin 3 → ℕ;  n : d ∈ cb nB  ⊢ (long)
  obtain e|e := wv_or F (dm_lt l).1 m; /-> e : wv (u / nO) c = 0  ⊢ (long) -/ simp [e]
  --> e : ee (u / nO) c 0 + ee (u / nO) c 1 + ee (u / nO) c 2 ≤ nH  ⊢ (long)
  obtain g|g := wv_or F (dm_lt l).2 n; /-> g : wv (u % nO) d = 0  ⊢ (long) -/ simp [g]
  --> g : ee (u % nO) d 0 + ee (u % nO) d 1 + ee (u % nO) d 2 ≤ nH  ⊢ (long)
  have : ∀ i, ee (u/nO) c i + ee (u%nO) d i + 1 ≤ 2*nH+2 := by simp [Fin.forall_fin_succ]; /-> ⊢ ee (u / nO) c 0 + ee (u % nO) d 0 ≤ 2 * nH + 1 ∧ ee (u / nO) c 1 + ee (u % nO) d 1 ≤ 2 * nH + 1 ∧ ee (u / nO) c 2 + ee (u % nO) d 2 ≤ 2 * nH + 1 -/ omega
  rw [prod_mul_distrib, prod_congr rfl fun i _ => (eventually_constant_sum (fun k h => ?_) (this i)).symm, prod_univ_sum, mul_sum, smul_sum]
  · sc k; simp [prod_mul_distrib, cis_sum, ga_prod, mq, co, -sum_neg_distrib]; /-> k : Fin 3 → ℕ;  x✝ : k ∈ cb (2 * nH + 2)  ⊢ (long) -/ ring
  --> i : Fin 3;  x✝ : i ∈ univ;  k : ℕ;  h : k ≥ ee (u / nO) c i + ee (u % nO) d i + 1
  --> ⊢ ↑(T1 (r i + 11) (ee (u / nO) c i) (ee (u % nO) d i) k) * (-I * ↑(q.ofLp i)) ^ k = 0
  · simp [T1_0 h]
lemma DR_pf (r d) {u v} (l : u < nO*nO) (k : v < nO*nO) : DR ck (pf r u) (sh d (pf r v)) = √(2*π)^3/(2*π^2) * bil d (cc r u) (cc r v) := by
  rw [div_mul_eq_mul_div, eq_div_iff (by positivity), mul_comm]
  --> ⊢ 2 * π ^ 2 * DR ck (pf r u) (sh d (pf r v)) = √(2 * π) ^ 3 * bil d (cc r u) (cc r v)
  refine .trans (by simp only [Complex.conj_ofReal, Complex.re_ofReal_mul]; rfl) ((congrArg Complex.re ((coul_ft (pf_bi r u).cx ((pf_bi r v).cx.tr d)).2.symm.trans ?_)).trans (Complex.ofReal_re _))
  --> ⊢ ∫ (x : V), ↑(1 / ‖x‖ ^ 2) * ((starRingEnd ℂ) (ft (fun x => ↑(pf r u x)) x) * ft (fun x => ↑(pf r v (x - d))) x) = ↑(√(2 * π) ^ 3 * bil d (cc r u) (cc r v))
  refine ((HI.sum (cb (2*nH+2)) fun c => .sum (cb (2*nH+2)) fun e => (boys3 (c+e) d).cmul ((-1)^(∑ i, c i) * cc r u c * cc r v e)).eq (fun q => ?_) ?_).2
  --> q : V
  --> ⊢ ∑ i ∈ cb (2 * nH + 2), ∑ i_1 ∈ cb (2 * nH + 2), ((-1) ^ ∑ i_2, i i_2) * ↑(cc r u i) * ↑(cc r v i_1) * (↑(1 / ‖q‖ ^ 2) * (cis (-⟪d, q⟫) * (mq (i + i_1) q * ↑(ga (1 / 2) q)))) = ↑(1 / ‖q‖ ^ 2) * ((starRingEnd ℂ) (ft (fun x => ↑(pf r u x)) q) * ft (fun x => ↑(pf r v (x - d))) q)
  · rw [ft_tr (pf r v ·), ft_pf F r l, ft_pf F r k, mul_left_comm (conj _), map_mul, map_mul, mul_mul_mul_comm (_ * _), mul_mul_mul_comm (conj _), cjmul, ncis, PG, PG, map_sum, sum_mul_sum]
    --> ⊢ … = ↑(1 / ‖q‖ ^ 2) * (cis (-⟪q, d⟫) * (↑(1 ^ 2) * ((starRingEnd ℂ) ↑(ga (1 / 4) q) * ↑(ga (1 / 4) q)) * ∑ i ∈ cb (2 * nH + 2), ∑ j ∈ cb (2 * nH + 2), (starRingEnd ℂ) (↑(cc r u i) * mq i q) * (↑(cc r v j) * mq j q)))
    simp only [mul_sum]; sc c e
    --> c : Fin 3 → ℕ;  x✝¹ : c ∈ cb (2 * nH + 2);  e : Fin 3 → ℕ;  x✝ : e ∈ cb (2 * nH + 2)
    --> ⊢ ((-1) ^ ∑ i, c i) * ↑(cc r u c) * ↑(cc r v e) * (↑(1 / ‖q‖ ^ 2) * (cis (-⟪d, q⟫) * (mq (c + e) q * ↑(ga (1 / 2) q)))) = ↑(1 / ‖q‖ ^ 2) * (cis (-⟪q, d⟫) * (… * ((starRingEnd ℂ) (↑(cc r u c) * mq c q) * (↑(cc r v e) * mq e q))))
    have : conj (mq c q) = (-1)^(∑ i, c i) * mq c q := by simp [mq, ← prod_pow_eq_pow_sum, ← prod_mul_distrib, ← mul_pow]
    rw [map_mul, this, show (1/2:ℝ) = 1/4+1/4 by norm_num, ← ga_mul]; simp only [mq, Pi.add_apply, pow_add, prod_mul_distrib, Complex.conj_ofReal, real_inner_comm q]; push_cast; /-> ⊢ … * (1 / ↑‖q‖ ^ 2 * (cis (-⟪q, d⟫) * (((∏ x, (-I * ↑(co x q)) ^ c x) * ∏ x, (-I * ↑(co x q)) ^ e x) * (↑(ga (1 / 4) q) * ↑(ga (1 / 4) q))))) = 1 / ↑‖q‖ ^ 2 * (cis (-⟪q, d⟫) * (1 ^ 2 * (↑(ga (1 / 4) q) * ↑(ga (1 / 4) q)) * (↑(cc r u c) * (((-1) ^ ∑ i, c i) * ∏ x, (-I * ↑(co x q)) ^ c x) * (↑(cc r v e) * ∏ x, (-I * ↑(co x q)) ^ e x)))) -/ ring
  --> ⊢ ∑ i ∈ cb (2 * nH + 2), ∑ i_1 ∈ cb (2 * nH + 2), ((-1) ^ ∑ i_2, i i_2) * ↑(cc r u i) * ↑(cc r v i_1) * ↑(√(2 * π) ^ 3 * ∫ (u : ℝ) in 0..1, (∏ i_2, hp (d.ofLp i_2) ((i + i_1) i_2) u) * rexp (-(‖d‖ ^ 2 / 2) * u ^ 2)) = …
  · simp only [bil, mul_sum, Complex.ofReal_sum, ← RI.eq_1]; sc c e; push_cast; /-> c : Fin 3 → ℕ;  x✝¹ : c ∈ cb (2 * nH + 2);  e : Fin 3 → ℕ;  x✝ : e ∈ cb (2 * nH + 2)  ⊢ ((-1) ^ ∑ i, c i) * ↑(cc r u c) * ↑(cc r v e) * (↑√(2 * π) ^ 3 * ↑(RI d (c + e))) = ↑√(2 * π) ^ 3 * (((-1) ^ ∑ i, c i) * ↑(cc r u c) * ↑(cc r v e) * ↑(RI d (c + e))) -/ ring
lemma con_eq {g a b x y z} (l : a < nO ∧ b < nO) (T : Fin 3 → ℕ → ℕ → ℝ) (h : ∀ i n m, n+m < g * ![x,y,z] i → T i n m = 0) : conM g a b T x y z = full a b T := by
  have is (p) [Decidable p] (f : Fin nB → ℝ) : (if p then ∑ i, f i else 0) = ∑ i, if p then f i else 0 := by split_ifs <;> simp
  simp only [conM, Ru (min_le_left nB _), Ru (Nat.sub_le nB _), Ru ((Nat.sub_le _ _).trans (Nat.sub_le nB _)), Ru ((min_le_left _ _).trans (Nat.sub_le nB _))]
  simp only [full, sum_cb]; simp only [sum_range]
  simp only [is, sum_mul, ite_mul, zero_mul, ← ite_and]; simp only [← Fintype.sum_prod_type']
  refine Fintype.sum_equiv ⟨fun (n,k,m,j,l,i) => (i,j,k,l,m,n), fun (i,j,k,l,m,n) => (n,k,m,j,l,i), fun _ => rfl, fun _ => rfl⟩ _ _ fun (n,k,m,j,o,i) => ?_
  --> x✝ : Fin nB × Fin nB × Fin nB × Fin nB × Fin nB × Fin nB;  n k m j o i : Fin nB  ⊢ (long)
  rw [Fin.prod_univ_three]; dsimp [wv, ee]; split_ifs with e; ring
  --> e : ¬(g * x + g * y + g * z ≤ 2 * nH ∧ ↑k < min nB ((2 * nH + 2 - g * x - g * y) / 2 - ↑n) ∧ g * x + g * y + 2 * (↑k + ↑n) ≤ 2 * nH ∧ ↑m < nB - ↑n ∧ ↑j < min (nB - ↑k) ((2 * nH + 2 - g * x) / 2 - ↑k - ↑m - ↑n) ∧ g * x + 2 * (↑j + ↑k + ↑m + ↑n) ≤ 2 * nH ∧ ↑o < nB - ↑m - ↑n ∧ ↑i < nB - ↑j - ↑k)
  --> ⊢ 0 = wc a ↑i ↑j ↑k * wc b ↑o ↑m ↑n * (T 0 (2 * ↑i + pa a 0) (2 * ↑o + pa b 0) * T 1 (2 * ↑j + pa a 1) (2 * ↑m + pa b 1) * T 2 (2 * ↑k + pa a 2) (2 * ↑n + pa b 2))
  obtain u|u := F.u1 a l.1 i i.2 j j.2 k k.2; /-> u : wc a ↑i ↑j ↑k = 0 -/ simp [u]
  --> u : 2 * (↑i + ↑j + ↑k) + pa a 0 + pa a 1 + pa a 2 ≤ nH
  obtain v|v := F.u1 b l.2 o o.2 m m.2 n n.2; /-> v : wc b ↑o ↑m ↑n = 0 -/ simp [v]
  --> v : 2 * (↑o + ↑m + ↑n) + pa b 0 + pa b 1 + pa b 2 ≤ nH
  refine (mul_eq_zero_of_right _ ?_).symm; contrapose! e; simp only [mul_ne_zero_iff] at e
  --> e : (T 0 (2 * ↑i + pa a 0) (2 * ↑o + pa b 0) ≠ 0 ∧ T 1 (2 * ↑j + pa a 1) (2 * ↑m + pa b 1) ≠ 0) ∧ T 2 (2 * ↑k + pa a 2) (2 * ↑n + pa b 2) ≠ 0
  --> ⊢ g * x + g * y + g * z ≤ 2 * nH ∧ ↑k < min nB ((2 * nH + 2 - g * x - g * y) / 2 - ↑n) ∧ g * x + g * y + 2 * (↑k + ↑n) ≤ 2 * nH ∧ ↑m < nB - ↑n ∧ ↑j < min (nB - ↑k) ((2 * nH + 2 - g * x) / 2 - ↑k - ↑m - ↑n) ∧ g * x + 2 * (↑j + ↑k + ↑m + ↑n) ≤ 2 * nH ∧ ↑o < nB - ↑m - ↑n ∧ ↑i < nB - ↑j - ↑k
  have p := mt (h _ _ _) e.1.1; have q := mt (h _ _ _) e.1.2; have r := mt (h _ _ _) e.2
  --> p : ¬2 * ↑i + pa a 0 + (2 * ↑o + pa b 0) < g * ![x, y, z] 0
  --> q : ¬2 * ↑j + pa a 1 + (2 * ↑m + pa b 1) < g * ![x, y, z] 1
  --> r : ¬2 * ↑k + pa a 2 + (2 * ↑n + pa b 2) < g * ![x, y, z] 2
  have := F.u0.2.2.2.2.1; dsimp at p q r; /-> p : ¬2 * ↑i + pa a 0 + (2 * ↑o + pa b 0) < g * x;  q : ¬2 * ↑j + pa a 1 + (2 * ↑m + pa b 1) < g * y;  r : ¬2 * ↑k + pa a 2 + (2 * ↑n + pa b 2) < g * z;  this : nH < 2 * nB -/ omega
lemma fi_lt {c f} (l : c < nC) (k : f < nF c) : fi c f < nO*nO := F.u7.2.2 c l f k
lemma con_cc {c f} (l : c < nC) (k : f < nF c) (x y z) : conM 1 (fi c f/nO) (fi c f%nO) (fun i n m => T1 (rv c i+11) n m (![x,y,z] i)) x y z = cc (rv c) (fi c f) ![x,y,z] :=
  con_eq F (dm_lt (fi_lt F l k)) _ fun _ _ _ h => T1_0 (by omega)
set_option maxHeartbeats 1000000 in
lemma job_eq {j} (l : j < nC) (N) : job j N = ∑ c ∈ range N, ∑ f ∈ range (nF j), ∑ g ∈ range (nF j), MM j c f g * DR ck (pf (rv j) (fi j f)) (sh (lp al (rv c ·)) (pf (rv j) (fi j g))) := by
  unfold job; extract_lets -underBinder -merge x1 x2 x3 X o V1 V2 V3 lo up one
  --> x1 : ℕ → ℕ → ℕ → ℕ → ℕ → ℝ;  x2 : ℕ → ℕ → ℕ → ℕ → ℕ → ℕ → ℝ;  x3 : ℕ → ℕ → ℕ → ℕ → ℕ → ℝ
  --> X : ℕ → ℕ → ℕ → ℕ → ℝ;  o : ℕ → ℕ → ℕ;  V1 V2 : ℕ → ℕ → ℕ → ℕ → ℕ → ℝ;  V3 : ℕ → ℕ → ℕ → ℝ
  --> lo up : ℕ → ℕ;  one : ℕ → ℝ  ⊢ ∑ c ∈ range N, one c = …
  have hX (f) (k : f < nF j) (x y z) : X f x y z = cc (rv j) (fi j f) ![x,y,z] := con_cc F l k x y z
  clear_value X
  have ho (f) (k : f < nF j) (p x y z) (h : o f p = 0) : vl (cc (rv j) (fi j f)) p x y z = 0 := sum_eq_zero fun c m => by
    --> f : ℕ;  k : f < nF j;  p x y z : ℕ;  h : o f p = 0;  c : Fin 3 → ℕ;  m : c ∈ cb (nH + 1)
    --> ⊢ cc (rv j) (fi j f) (ce3 p c) * (pw x (c 0) * pw y (c 1) * pw z (c 2)) = 0
    have : ∑ c ∈ cb (nH+1), |X f (2*c 0+p/4) (2*c 1+p/2%2) (2*c 2+p%2)| = 0 := (sum_cb ..).trans ((zero_ne_one.ite_eq_left_iff).1 h).2
    rw [ce3, ← hX f k, abs_eq_zero.1 ((sum_eq_zero_iff_of_nonneg fun _ _ => abs_nonneg _).1 this c m), zero_mul]
  have hl (q f) (h : f < lo q) : o f q = 0 := by simp only [lo] at h; split_ifs at h with e; /-> e : ∑ f ∈ range (zl j q), o f q = 0;  h : f < zl j q -/ exacts [sum_eq_zero_iff.1 e f (mem_range.2 h), by omega]
  have hu (q f) (h : f < up q) : o (nF j-1-f) q = 0 := by simp only [up] at h; split_ifs at h with e; /-> e : ∑ f ∈ range (zu j q), o (nF j - 1 - f) q = 0;  h : f < zu j q -/ exacts [sum_eq_zero_iff.1 e f (mem_range.2 h), by omega]
  have hV (f) (k : f < nF j) (p) {x y z} (h : x+y+z < nW) : V3 (nx x y z) p f = vl (cc (rv j) (fi j f)) p x y z := by
    by_cases e : o f p = 0; /-> e : o f p = 0 -/ exact (if_pos e).trans (ho f k _ _ _ _ e).symm
    --> e : ¬o f p = 0
    simp only [V3, V2, V1, e, F.u9 x (by omega) y (by omega) z (by omega), show ¬nW ≤ y+z by omega, or_self, if_false, hX f k, vl, sum_cb, sum_mul]
    --> ⊢ ∑ x_1 ∈ range (nH + 1), ∑ x_2 ∈ range (nH + 1 - x_1), ∑ i ∈ range (nH + 1 - x_1 - x_2), cc (rv j) (fi j f) ![2 * x_1 + p / 4, 2 * x_2 + p / 2 % 2, 2 * i + p % 2] * pw z i * pw y x_2 * pw x x_1 = ∑ x_1 ∈ range (nH + 1), ∑ y_1 ∈ range (nH + 1), ∑ z_1 ∈ range (nH + 1), cc (rv j) (fi j f) (ce3 p ![x_1, y_1, z_1]) * (pw x (![x_1, y_1, z_1] 0) * pw y (![x_1, y_1, z_1] 1) * pw z (![x_1, y_1, z_1] 2))
    have s := cc_sup F (rv j) (fi_lt F l k)
    --> s : Sup3 (cc (rv j) (fi j f))
    dsimp [ce3]; sc a; refine .trans ?_ (eventually_constant_sum (N := nH+1-a) (fun b _ => sum_eq_zero fun c _ => by rw [s _ _ _ (by omega), zero_mul]) (by omega)).symm
    --> a : ℕ;  x✝ : a ∈ range (nH + 1)
    --> ⊢ ∑ x_1 ∈ range (nH + 1 - a), ∑ i ∈ range (nH + 1 - a - x_1), cc (rv j) (fi j f) ![2 * a + p / 4, 2 * x_1 + p / 2 % 2, 2 * i + p % 2] * pw z i * pw y x_1 * pw x a = ∑ k ∈ range (nH + 1 - a), ∑ x_1 ∈ range (nH + 1), cc (rv j) (fi j f) ![2 * a + p / 4, 2 * k + p / 2 % 2, 2 * x_1 + p % 2] * (pw x a * pw y k * pw z x_1)
    sc b; refine .trans ?_ (eventually_constant_sum (N := nH+1-a-b) (fun c _ => by rw [s _ _ _ (by omega), zero_mul]) (by omega)).symm
    --> b : ℕ;  x✝ : b ∈ range (nH + 1 - a)
    --> ⊢ ∑ i ∈ range (nH + 1 - a - b), cc (rv j) (fi j f) ![2 * a + p / 4, 2 * b + p / 2 % 2, 2 * i + p % 2] * pw z i * pw y b * pw x a = ∑ k ∈ range (nH + 1 - a - b), cc (rv j) (fi j f) ![2 * a + p / 4, 2 * b + p / 2 % 2, 2 * k + p % 2] * (pw x a * pw y b * pw z k)
    sc c; /-> c : ℕ;  x✝ : c ∈ range (nH + 1 - a - b)  ⊢ cc (rv j) (fi j f) ![2 * a + p / 4, 2 * b + p / 2 % 2, 2 * c + p % 2] * pw z c * pw y b * pw x a = cc (rv j) (fi j f) ![2 * a + p / 4, 2 * b + p / 2 % 2, 2 * c + p % 2] * (pw x a * pw y b * pw z c) -/ ring
  clear_value V3 lo up o
  sc c; dsimp -zeta only [one]; extract_lets -underBinder -merge B0 B1 B2 B3 q0 q1 q2 q3 q4 q5 q6 node
  --> c : ℕ;  x✝ : c ∈ range N;  B0 : ℕ → ℝ;  B1 : ℕ → ℕ → ℝ;  B2 B3 : ℕ → ℕ → ℕ → ℝ
  --> q0 q1 q2 q3 q4 q5 q6 : ℕ → ℕ → ℕ → ℕ → ℝ;  node : ℕ → ℕ → ℕ → ℝ
  --> ⊢ √(2 * π) ^ 3 / (2 * π ^ 2) * ∑ x ∈ range nW, ∑ y ∈ range (nW - x), ∑ z ∈ range (nW - x - y), node x y z = …
  have hB (x y z) (h : x+y+z < 2*nW+5) : B3 x y z = RI (lp al (rv c ·)) ![x,y,z] := by
    let g (u : ℝ) := rexp (-(al^2 * (rp c 0^2 + rp c 1^2 + rp c 2^2 : ℕ)/2) * u^2)
    have cg : Continuous g := by fun_prop
    have h1 (s) (l : z+s < 2*nW+5) : B1 z s = _ := (if_pos l).trans (hp_int (rp c 2) z s cg (B := fun n => B0 (s+n)) fun _ _ => rfl)
    --> h1 : ∀ (s : ℕ), z + s < 2 * nW + 5 → B1 z s = ∫ (u : ℝ) in 0..1, u ^ (2 * s) * (hp (al * ↑(rp c 2)) z u * g u)
    have h2 (s) (l : y+z+s < 2*nW+5) : B2 y z s = _ := (if_pos l).trans (hp_int (rp c 1) y s (g := fun u => hp (al*rp c 2) z u * g u) (by fun_prop) (B := fun n => B1 z (s+n)) fun _ _ => h1 _ (by omega))
    --> h2 : ∀ (s : ℕ), y + z + s < 2 * nW + 5 → B2 y z s = ∫ (u : ℝ) in 0..1, u ^ (2 * s) * (hp (al * ↑(rp c 1)) y u * (hp (al * ↑(rp c 2)) z u * g u))
    refine (if_pos h).trans ((hp_int (rp c 0) x 0 (g := fun u => hp (al*rp c 1) y u * (hp (al*rp c 2) z u * g u)) (by fun_prop) (B := B2 y z) fun k _ => by rw [zero_add]; exact h2 _ (by omega)).trans ?_)
    --> ⊢ ∫ (u : ℝ) in 0..1, u ^ (2 * 0) * (hp (al * ↑(rp c 0)) x u * (hp (al * ↑(rp c 1)) y u * (hp (al * ↑(rp c 2)) z u * g u))) = …
    unfold RI; congr 1; ext u; simp [nsq, Fin.sum_univ_three, Fin.prod_univ_three, lp, rv, g]; /-> u : ℝ  ⊢ hp (al * ↑(rp c 0)) x u * (hp (al * ↑(rp c 1)) y u * (hp (al * ↑(rp c 2)) z u * rexp (-(al ^ 2 * (↑(rp c 0) ^ 2 + ↑(rp c 1) ^ 2 + ↑(rp c 2) ^ 2) / 2 * u ^ 2)))) = hp (al * ↑(rp c 0)) x u * hp (al * ↑(rp c 1)) y u * hp (al * ↑(rp c 2)) z u * rexp (-(((al * ↑(rp c 0)) ^ 2 + (al * ↑(rp c 1)) ^ 2 + (al * ↑(rp c 2)) ^ 2) / 2 * u ^ 2)) -/ ring_nf
  have hq : q6 = pq B3 := rfl
  clear_value q6 B3
  rw [scr (n := nF j) fun f a => scr fun g b => by rw [DR_pf F _ _ (fi_lt F l a) (fi_lt F l b), mul_left_comm, bil_eq (cc_sup F _ (fi_lt F l a)) (cc_sup F _ (fi_lt F l b)) hB, mul_sum _ _ (MM ..)]]
  --> ⊢ … = ∑ i ∈ range (nF j), ∑ i_1 ∈ range (nF j), √(2 * π) ^ 3 / (2 * π ^ 2) * ∑ i_2 ∈ nodes, MM j c i i_1 * ∑ q ∈ range 8, ∑ p ∈ range 8, sg8 p * vl (cc (rv j) (fi j i)) p i_2.fst i_2.snd.fst i_2.snd.snd * pq B3 (9 * (p / 4 + q / 4) + 3 * (p / 2 % 2 + q / 2 % 2) + (p % 2 + q % 2)) i_2.fst i_2.snd.fst i_2.snd.snd * vl (cc (rv j) (fi j i_1)) q i_2.fst i_2.snd.fst i_2.snd.snd
  simp only [← mul_sum (range (nF j))]; congr 1; symm; rw [sum_comm_cycle]; simp only [nodes, sum_sigma]
  --> ⊢ ∑ x ∈ range nW, ∑ x_1 ∈ range (nW - x), ∑ x_2 ∈ range (nW - x - x_1), ∑ x_3 ∈ range (nF j), ∑ x_4 ∈ range (nF j), MM j c x_3 x_4 * ∑ x_5 ∈ range 8, ∑ x_6 ∈ range 8, sg8 x_6 * vl (cc (rv j) (fi j x_3)) x_6 x x_1 x_2 * pq B3 (9 * (x_6 / 4 + x_5 / 4) + 3 * (x_6 / 2 % 2 + x_5 / 2 % 2) + (x_6 % 2 + x_5 % 2)) x x_1 x_2 * vl (cc (rv j) (fi j x_4)) x_5 x x_1 x_2 = …
  refine scr fun x _ => scr fun y _ => scr fun z _ => scr fun f k => ?_
  --> x : ℕ;  x✝² : x < nW;  y : ℕ;  x✝¹ : y < nW - x;  z : ℕ;  x✝ : z < nW - x - y;  f : ℕ;  k : f < nF j
  --> ⊢ (long)
  have h : x+y+z < nW := by omega
  simp only [← sum_mul]; simp only [mul_sum (range 8)]; rw [sum_comm]; sc q
  --> q : ℕ;  x✝ : q ∈ range 8  ⊢ (long)
  simp only [mul_left_comm (MM ..), ← mul_sum]; congr 1
  --> ⊢ ∑ i ∈ range 8, sg8 i * vl (cc (rv j) (fi j f)) i x y z * pq B3 (9 * (i / 4 + q / 4) + 3 * (i / 2 % 2 + q / 2 % 2) + (i % 2 + q % 2)) x y z = ∑ p ∈ range 8, if o f p = 0 then 0 else sg8 p * V3 (nx x y z) p f * q6 (9 * (p / 4 + q / 4) + 3 * (p / 2 % 2 + q / 2 % 2) + (p % 2 + q % 2)) x y z
  · sc p; split_ifs with e; simp [ho f k _ _ _ _ e]; /-> p : ℕ;  x✝ : p ∈ range 8;  e : ¬o f p = 0  ⊢ sg8 p * vl (cc (rv j) (fi j f)) p x y z * pq B3 … x y z = sg8 p * V3 (nx x y z) p f * q6 (9 * (p / 4 + q / 4) + 3 * (p / 2 % 2 + q / 2 % 2) + (p % 2 + q % 2)) x y z -/ rw [hV f k _ h, hq]
  --> ⊢ ∑ i ∈ range (nF j), MM j c f i * vl (cc (rv j) (fi j i)) q x y z = ∑ g ∈ range (nF j - lo q - up q), MM j c f (lo q + g) * V3 (nx x y z) q (lo q + g)
  rw [Nat.sub_right_comm, ← sum_Ico_eq_sum_range fun g => MM j c f g * V3 (nx x y z) q g]
  --> ⊢ … = ∑ k ∈ Ico (lo q) (nF j - up q), MM j c f k * V3 (nx x y z) q k
  refine (sum_subset_zero_on_sdiff (fun _ => by simp; omega) (fun g m => ?_) fun g m => by rw [hV g (by simp at m; omega) _ h]).symm
  --> g : ℕ;  m : g ∈ range (nF j) \ Ico (lo q) (nF j - up q)
  --> ⊢ MM j c f g * vl (cc (rv j) (fi j g)) q x y z = 0
  simp at m; rw [ho g m.1, mul_zero]; by_cases e : g < lo q; /-> m : g < nF j ∧ (lo q ≤ g → nF j ≤ g + up q);  e : g < lo q  ⊢ o g q = 0 -/ exact hl _ _ e
  --> m : g < nF j ∧ (lo q ≤ g → nF j ≤ g + up q);  e : ¬g < lo q  ⊢ o g q = 0
  rw [← hu q (nF j-1-g) (by omega)]; congr 1; /-> ⊢ g = nF j - 1 - (nF j - 1 - g) -/ omega
end J
end
end

/-! # The upper bound -/
section
open MeasureTheory Finset Filter Topology
open scoped Real ComplexConjugate RealInnerProductSpace
open Complex (I)
set_option maxHeartbeats 1000000  set_option autoImplicit false
noncomputable section
namespace J
open Numerics
abbrev SS := Fin nO
def UC (a s : ℕ) : ℂ := ⟨Ur a s, Ui a s⟩
def Ws (w : ℕ → V → ℝ) (s : SS) := lc' (fun a : SS => UC a s) fun a x => w a x
def Th (r : Z3) (s t : SS) : ℝ := if r ∈ zb (-2) 3 then th (r 0+2).toNat (r 1+2).toNat (r 2+2).toNat s t else 0
lemma Ws_d (s) : ContDiff ℝ (⊤:ℕ∞) (Ws wo s) := by
  have h (a) : ContDiff ℝ (⊤:ℕ∞) (wo a) := by unfold wo wg XX; /-> ⊢ ContDiff ℝ ↑⊤ fun x => ∑ c ∈ cb nB, wv a c * ∏ i, (fun x n x_1 => x_1 ^ n * rexp (-(1 / 2) * x_1 ^ 2)) i (ee a c i) (x.ofLp i) -/ fun_prop
  unfold Ws lc'; /-> ⊢ ContDiff ℝ ↑⊤ fun x => ∑ i, (fun a => UC ↑a ↑s) i * (fun a x => ↑(wo (↑a) x)) i x -/ exact ContDiff.sum fun (a : SS) _ => contDiff_const.mul (Complex.ofRealCLM.contDiff.comp (h a))
lemma dk_Ws (k s) : dk k (Ws wo s) = Ws (wg (XD k)) s := funext fun x =>
  HasDerivAt.unique (((Ws_d s).differentiable (by simp) x).hasFDerivAt.hasLineDerivAt _) (by
    --> ⊢ HasDerivAt (fun t => Ws wo s (x + t • eu k)) (Ws (wg (XD k)) s x) 0
    have := HasDerivAt.fun_sum (u := univ) fun (a : SS) _ => (wo_d a k x).ofReal_comp.const_mul (UC a s)
    --> this : HasDerivAt (fun y => ∑ i, UC ↑i ↑s * ↑(wo (↑i) (x + y • eu k))) (∑ i, UC ↑i ↑s * ↑(wg (XD k) (↑i) x)) 0
    exact this)
lemma Ws_bi {w : ℕ → V → ℝ} (h : ∀ a, BI (w a)) (s) : BI (Ws w s) := BI.sum univ fun a : SS => (h a).cx.cmul (UC a s)
def gS (F : Facts) : GS SS where
  f s := ff s
  hf := by simp only [ff, div_pow, ← sum_div, Real.sq_sqrt F.u10.le]; rw [← sum_range (f0 ·^2)]; /-> ⊢ (∑ i ∈ range nO, f0 i ^ 2) / fn = 1 -/ exact div_self F.u10.ne'
  Θ := Th
  sy r s t := by
    --> ⊢ Th (-r) t s = Th r s t
    simp only [Th, mem_zb, Pi.neg_apply]; refine if_ctx_congr (by omega) (fun _ => ?_) fun _ => rfl
    --> x✝ : (-2 ≤ r 0 ∧ r 0 < 3) ∧ (-2 ≤ r 1 ∧ r 1 < 3) ∧ -2 ≤ r 2 ∧ r 2 < 3
    --> ⊢ th (-r 0 + 2).toNat (-r 1 + 2).toNat (-r 2 + 2).toNat ↑t ↑s = th (r 0 + 2).toNat (r 1 + 2).toNat (r 2 + 2).toNat ↑s ↑t
    rw [← (F.u2 s s.2 t t.2 (r 0+2).toNat (by omega) (r 1+2).toNat (by omega) (r 2+2).toNat (by omega)).1]; /-> ⊢ … = th (4 - (r 0 + 2).toNat) (4 - (r 1 + 2).toNat) (4 - (r 2 + 2).toNat) ↑t ↑s -/ congr 1 <;> omega
  z := funext₂ fun s t => ite_eq_right_iff.2 fun _ => (F.u2 s s.2 t t.2 0 (by simp) 0 (by simp) 0 (by simp)).2.1
  su _ h := funext₂ fun _ _ => if_neg h
  W := Ws wo
  n s := ⟨Ws_d s, Ws_bi wo_bi s, fun k => dk_Ws k s ▸ Ws_bi (wd_bi k) s⟩
  a := al
def zv (x y z : ℕ) : Z3 := ![x-2, y-2, z-2]
def nv (x y z : ℕ) : Z3 := ![x,y,z]
@[simp] lemma nv0 : nv 0 0 0 = 0 := by simp [nv]
lemma rv_nv (c) : (rv c · : Z3) = nv (rp c 0) (rp c 1) (rp c 2) := by ext i; /-> i : Fin 3  ⊢ ↑(rv c i) = nv (rp c 0) (rp c 1) (rp c 2) i -/ fin_cases i <;> rfl
def CX (f : ℕ → ℝ) : ℂ := ⟨f 0, f 1⟩
def PX (f : ℕ → ℝ) : ℂ := f 0 * cis (f 1)
lemma CX_cs (r t) : CX (r * cs · t) = r * cis t := by apply Complex.ext <;> simp [CX, cs, cis]
lemma CX_sum (n) (a b c d : ℕ → ℝ) : CX (fun p => ∑ s ∈ range n, cmul p (a s) (b s) (c s) (d s)) = ∑ s : Fin n, ⟨a s, b s⟩ * ⟨c s, d s⟩ := by
  apply Complex.ext <;> simp [CX, cmul, sum_range]
lemma PX_pol (a b) : PX (pol · a b) = ⟨a,b⟩ := Complex.norm_mul_exp_arg_mul_I ⟨a,b⟩
lemma PX_prod (a b c r t) (f : ℕ → ℕ → ℕ → ℕ → ℝ) : (r * ∏ x ∈ range a, ∏ y ∈ range b, ∏ z ∈ range c, f 0 x y z : ℝ) * cis (t + ∑ x ∈ range a, ∑ y ∈ range b, ∑ z ∈ range c, f 1 x y z) =
    r * cis t * ∏ x ∈ range a, ∏ y ∈ range b, ∏ z ∈ range c, PX (f · x y z) := by simp [PX, cis_add, cis_sum, prod_mul_distrib]; /-> ⊢ (↑r * ∏ x ∈ range a, ∏ x_1 ∈ range b, ∏ i ∈ range c, ↑(f 0 x x_1 i)) * (cis t * ∏ x ∈ range a, ∏ x_1 ∈ range b, ∏ i ∈ range c, cis (f 1 x x_1 i)) = ↑r * cis t * ((∏ x ∈ range a, ∏ x_1 ∈ range b, ∏ i ∈ range c, ↑(f 0 x x_1 i)) * ∏ x ∈ range a, ∏ x_1 ∈ range b, ∏ i ∈ range c, cis (f 1 x x_1 i)) -/ ring
lemma fp3 (a b c : ℕ) {f : Z3 → ℂ} (h : ∀ k ∉ zb (-2) 3, k - nv a b c ∉ zb (-2) 3 → f k = 1) : ∏ᶠ k, f k = ∏ x ∈ range (a+5), ∏ y ∈ range (b+5), ∏ z ∈ range (c+5), f (zv x y z) := by
  rw [finprod_eq_prod_of_mulSupport_subset (s := Fintype.piFinset fun i => Ico (-2) (nv a b c i+3)), prod_pi3]
  --> ⊢ ∏ x ∈ Ico (-2) (nv a b c 0 + 3), ∏ y ∈ Ico (-2) (nv a b c 1 + 3), ∏ z ∈ Ico (-2) (nv a b c 2 + 3), f ![x, y, z] = …
  · simp [Int.Ico_eq_finset_map, nv, zv, neg_add_eq_sub, show ∀ a : ℕ, (a+3+2 : ℤ).toNat = a+5 by omega]
  --> ⊢ Function.mulSupport f ⊆ ↑(Fintype.piFinset fun i => Ico (-2) (nv a b c i + 3))
  · refine Function.mulSupport_subset_iff'.2 fun k m => h k ?_ ?_ <;> simp only [mem_zb, Pi.sub_apply] <;> simp [Fin.forall_fin_succ, Fin.exists_fin_succ, nv] at m ⊢ <;> omega
lemma cjU (a s) : conj (UC a s) = ⟨Ur a s, -Ui a s⟩ := rfl
lemma sum_u (f : ℕ → ℕ → ℝ) (n m) : ∑ j ∈ range (n*m), f (j/m) (j%m) = ∑ i : Fin n × Fin m, f i.1 i.2 := by
  rw [sum_range]; /-> ⊢ ∑ i, f (↑i / m) (↑i % m) = ∑ i, f ↑i.1 ↑i.2 -/ exact Fintype.sum_equiv finProdFinEquiv.symm _ _ fun _ => rfl
lemma regr {n m} {ix : ℕ → ℕ} (h : ∀ j < n, ix j < m) (f : ℕ → ℝ) {M : Type} [AddCommGroup M] [Module ℝ M] (g : ℕ → M) : ∑ i ∈ range m, (∑ j ∈ range n, if ix j = i then f j else 0) • g i = ∑ j ∈ range n, f j • g (ix j) := by
  simp only [sum_smul]; /-> ⊢ ∑ x ∈ range m, ∑ i ∈ range n, (if ix i = x then f i else 0) • g x = ∑ j ∈ range n, f j • g (ix j) -/ exact sum_comm.trans (scr fun j l => by simp [h j l])
lemma regr2 {n m} {ix : ℕ → ℕ} (h : ∀ j < n, ix j < m) (f g : ℕ → ℕ → ℝ) : ∑ x ∈ range m, ∑ y ∈ range m, (∑ u ∈ range n, if ix u = x then ∑ v ∈ range n, if ix v = y then f u v else 0 else 0) * g x y =
    ∑ u ∈ range n, ∑ v ∈ range n, f u v * g (ix u) (ix v) := by
  simp only [sum_mul]; rw [sum_comm_cycle]; /-> ⊢ ∑ z ∈ range n, ∑ x ∈ range m, ∑ y ∈ range m, (if ix z = x then ∑ v ∈ range n, if ix v = y then f z v else 0 else 0) * g x y = … -/ exact scr fun u l => by simpa [h u l] using regr h (f u) (g (ix u))
lemma env_le (n : ℕ) (x t : ℝ) : |x|^n * rexp (-(t+1/8)*x^2) ≤ env n (1/8) * rexp (-t*x^2) := by
  have : |x|^n ≤ env n (1/8) * rexp (x^2/8) := le_of_sq_le_sq (by
    --> ⊢ (|x| ^ n) ^ 2 ≤ (env n (1 / 8) * rexp (x ^ 2 / 8)) ^ 2
    grw [mul_pow, env, Real.sq_sqrt (by positivity), ← Real.exp_nat_mul, ← Real.pow_div_factorial_le_exp _ (by positivity) n, pow_right_comm, sq_abs]
    --> ⊢ (x ^ 2) ^ n ≤ ↑n.factorial / (2 * (1 / 8)) ^ n * ((↑2 * (x ^ 2 / 8)) ^ n / ↑n.factorial)
    simp only [mul_pow, div_pow, one_pow, Nat.cast_ofNat]; field_simp; rfl) (by unfold env; /-> ⊢ 0 ≤ √(↑n.factorial / (2 * (1 / 8)) ^ n) * rexp (x ^ 2 / 8) -/ positivity)
  grw [this, mul_assoc, ← Real.exp_add]; ring_nf; /-> ⊢ env n (1 / 8) * rexp (-(x ^ 2 * t)) ≤ env n (1 / 8) * rexp (-(x ^ 2 * t)) -/ rfl
lemma wo_le (a x) : ‖wo a x‖ ≤ big0 a * ga (3/8) x := by
  refine (norm_sum_le_of_le _ fun c _ => norm_mul_le_of_le le_rfl ((norm_prod ..).trans_le (prod_le_prod (by simp) fun i _ => le_trans (by norm_num [XX]) (env_le (ee a c i) (x i) (3/8))))).trans_eq ?_
  --> ⊢ ∑ b ∈ cb nB, ‖wv a b‖ * ∏ i, env (ee a b i) (1 / 8) * rexp (-(3 / 8) * x.ofLp i ^ 2) = big0 a * ga (3 / 8) x
  simp only [prod_mul_distrib, ← ga_prod, ← mul_assoc, ← sum_mul]; simp only [sum_cb, Fin.prod_univ_three]; /-> ⊢ (∑ x ∈ range nB, ∑ y ∈ range nB, ∑ z ∈ range nB, ‖wv a ![x, y, z]‖ * (env (ee a ![x, y, z] 0) (1 / 8) * env (ee a ![x, y, z] 1) (1 / 8) * env (ee a ![x, y, z] 2) (1 / 8))) * ga (3 / 8) x = big0 a * ga (3 / 8) x -/ rfl
def bigP (C : (Fin 3 → ℕ) → ℝ) := ∑ c ∈ cb (2*nH+2), |C c| * ∏ i, env (c i) (1/8)
lemma PG_le (C q) : ‖ga (1/4) q * PG C q‖ ≤ bigP C * ga (1/8) q := by
  rw [PG, mul_sum, bigP, sum_mul]; refine norm_sum_le_of_le _ fun c _ => ?_
  --> c : Fin 3 → ℕ;  x✝ : c ∈ cb (2 * nH + 2)
  --> ⊢ ‖↑(ga (1 / 4) q) * (↑(C c) * mq c q)‖ ≤ (|C c| * ∏ i, env (c i) (1 / 8)) * ga (1 / 8) q
  grw [mul_assoc, ga_prod (1/8), ← prod_mul_distrib, ← prod_le_prod (fun _ _ => by positivity) fun i _ => env_le (c i) (q i) (1/8), prod_mul_distrib, ← ga_prod]
  --> ⊢ ‖↑(ga (1 / 4) q) * (↑(C c) * mq c q)‖ ≤ |C c| * ((∏ x, |q.ofLp x| ^ c x) * ga (1 / 8 + 1 / 8) q)
  norm_num [mq, co]; /-> ⊢ ga (1 / 4) q * (|C c| * ∏ x, |q.ofLp x| ^ c x) ≤ |C c| * ((∏ x, |q.ofLp x| ^ c x) * ga (1 / 4) q) -/ linarith
def flp {α : Type} [Neg α] (k : Fin 3) (r : Fin 3 → α) (i) := if i = k then -r i else r i
def Rf (k : Fin 3) : V ≃ₗᵢ[ℝ] V := .piLpCongrRight 2 fun i => if i = k then .neg ℝ else .refl ..
lemma Rf_ap (k x i) : Rf k x i = flp k x.ofLp i := by simp [Rf, flp]; /-> ⊢ (if i = k then LinearIsometryEquiv.neg ℝ else LinearIsometryEquiv.refl ℝ ℝ) (x.ofLp i) = if i = k then -x.ofLp i else x.ofLp i -/ split_ifs <;> rfl
lemma lp_flp (k a r) : lp a (flp k r) = Rf k (lp a r) := by ext; /-> ⊢ ((lp a) (flp k r)).ofLp i✝ = ((Rf k) ((lp a) r)).ofLp i✝ -/ simp [Rf_ap, lp, flp]
lemma wo_flp (k a x) : wo a (Rf k x) = (-1)^pa a k * wo a x := by
  simp only [wo, wg, mul_sum, Fintype.prod_eq_mul_prod_subtype_ne _ k]; sc c
  --> c : Fin 3 → ℕ;  x✝ : c ∈ cb nB
  --> ⊢ wv a c * (XX (ee a c k) (((Rf k) x).ofLp k) * ∏ i, XX (ee a c ↑i) (((Rf k) x).ofLp ↑i)) = (-1) ^ pa a ↑k * (wv a c * (XX (ee a c k) (x.ofLp k) * ∏ i, XX (ee a c ↑i) (x.ofLp ↑i)))
  simp [Rf_ap, flp, fun i : {i // i ≠ k} => i.2, XX, ee, pow_add]; /-> ⊢ wv a c * (x.ofLp k ^ (2 * c k) * (-x.ofLp k) ^ pa a ↑k * rexp (-(2⁻¹ * x.ofLp k ^ 2)) * ∏ i, x.ofLp ↑i ^ (2 * c ↑i) * x.ofLp ↑i ^ pa a ↑↑i * rexp (-(2⁻¹ * x.ofLp ↑i ^ 2))) = (-1) ^ pa a ↑k * (wv a c * (x.ofLp k ^ (2 * c k) * x.ofLp k ^ pa a ↑k * rexp (-(2⁻¹ * x.ofLp k ^ 2)) * ∏ i, x.ofLp ↑i ^ (2 * c ↑i) * x.ofLp ↑i ^ pa a ↑↑i * rexp (-(2⁻¹ * x.ofLp ↑i ^ 2)))) -/ ring
def Sv (r : Z3) (a b : SS) := ∫ x, wo a x * wo b (x - lp al r)
lemma Sv_hi (r) (a b : SS) : HI (fun x => wo a x * wo b (x - lp al r)) (Sv r a b) := hI ((wo_bi _).mul ((wo_bi _).tr _).1).2
lemma Sv_le (r a b) : |Sv r a b| ≤ big0 a * big0 b * (ga (3/16) (lp al r) * √(π/(3/4))^3) := by
  have := (ga_conv (s := 3/8) (t := 3/8) (by simp) (lp al r) 0).cmul (big0 a * big0 b)
  --> this : HI (fun x => big0 ↑a * big0 ↑b * (ga (3 / 8) ((lp al) r - x) * ga (3 / 8) (0 - x))) (big0 ↑a * big0 ↑b * (ga (3 / 8 * (3 / 8) / (3 / 8 + 3 / 8)) ((lp al) r - 0) * √(π / (3 / 8 + 3 / 8)) ^ 3))
  refine (norm_integral_le_of_norm_le this.1 (ae_of_all _ fun x => (norm_mul_le_of_le (wo_le ..) (wo_le ..)).trans_eq ?_)).trans_eq (this.2.trans (by norm_num only [sub_zero]))
  --> x : V
  --> ⊢ big0 ↑a * ga (3 / 8) x * (big0 ↑b * ga (3 / 8) (x - (lp al) r)) = big0 ↑a * big0 ↑b * (ga (3 / 8) ((lp al) r - x) * ga (3 / 8) (0 - x))
  simp [ga, norm_sub_rev x]; /-> ⊢ big0 ↑a * rexp (-(3 / 8 * ‖x‖ ^ 2)) * (big0 ↑b * rexp (-(3 / 8 * ‖(lp al) r - x‖ ^ 2))) = big0 ↑a * big0 ↑b * (rexp (-(3 / 8 * ‖(lp al) r - x‖ ^ 2)) * rexp (-(3 / 8 * ‖x‖ ^ 2))) -/ ring
def Av (r : Z3) (a b : SS) : ℝ := (if r = 0 ∧ a = b then 1 else 0) - if r ∈ zb (-11) 12 ∧ par r then Sv r a b else 0
lemma Av_flp (k r a b) : Av (flp k r) a b = (-1)^(pa a k + pa b k) * Av r a b := by
  have : Sv (flp k r) a b = (-1)^(pa a k + pa b k) * Sv r a b := ((Sv_hi ..).comp (Rf k).measurePreserving).2.symm.trans
    (((Sv_hi ..).cmul _).eq (fun x => by rw [lp_flp, ← map_sub, wo_flp, wo_flp]; ring) rfl).2
  rw [Av, Av, mul_sub, this]; simp only [mul_ite]; congr 1 <;> refine if_ctx_congr ?_ (by simp +contextual) (by simp) <;>
    fin_cases k <;> simp [mem_zb, par, flp, funext_iff, Fin.forall_fin_succ] <;> omega
lemma Av_0 {r : Z3} (k) (h : 11 < |r k|) (a b) : Av r a b = 0 := by
  have : r ∉ zb (-11) 12 := fun m => by have := Fintype.mem_piFinset.1 m k; /-> m : r ∈ zb (-11) 12;  this : r k ∈ Ico (-11) 12  ⊢ False -/ grind
  simp [Av, this]; rintro rfl; /-> h : 11 < |0 k|;  this : 0 ∉ zb (-11) 12  ⊢ ¬a = b -/ simp at h
variable (F : Facts)
lemma Th_eq (x y z a b c s t) : (gS F).Θ (zv x y z - nv a b c) s t = if nr x y z a b c = 0 then 0 else th (x-a) (y-b) (z-c) s t := by
  have m : zv x y z - nv a b c ∈ zb (-2) 3 ↔ a ≤ x ∧ b ≤ y ∧ c ≤ z ∧ x < a+5 ∧ y < b+5 ∧ z < c+5 := by simp only [mem_zb, Pi.sub_apply]; dsimp [zv, nv]; /-> ⊢ (-2 ≤ ↑x - 2 - ↑a ∧ ↑x - 2 - ↑a < 3) ∧ (-2 ≤ ↑y - 2 - ↑b ∧ ↑y - 2 - ↑b < 3) ∧ -2 ≤ ↑z - 2 - ↑c ∧ ↑z - 2 - ↑c < 3 ↔ … -/ omega
  show Th _ s t = _; rw [Th]
  --> ⊢ (if zv x y z - nv a b c ∈ zb (-2) 3 then th ((zv x y z - nv a b c) 0 + 2).toNat ((zv x y z - nv a b c) 1 + 2).toNat ((zv x y z - nv a b c) 2 + 2).toNat ↑s ↑t else 0) = …
  by_cases h : a ≤ x ∧ b ≤ y ∧ c ≤ z ∧ x < a+5 ∧ y < b+5 ∧ z < c+5
  --> h : a ≤ x ∧ b ≤ y ∧ c ≤ z ∧ x < a + 5 ∧ y < b + 5 ∧ z < c + 5
  · rw [nr, if_pos h, if_pos (m.2 h)]; trans th (x-a) (y-b) (z-c) s t; simp only [Pi.sub_apply]; dsimp [zv, nv]; /-> ⊢ th (↑x - 2 - ↑a + 2).toNat (↑y - 2 - ↑b + 2).toNat (↑z - 2 - ↑c + 2).toNat ↑s ↑t = th (x - a) (y - b) (z - c) ↑s ↑t -/ congr 1 <;> omega
    --> ⊢ th (x - a) (y - b) (z - c) ↑s ↑t = if nf (x - a) (y - b) (z - c) = 0 then 0 else th (x - a) (y - b) (z - c) ↑s ↑t
    have := (F.u2 s s.2 t t.2 (x-a) (by omega) (y-b) (by omega) (z-c) (by omega)).2.2; /-> this : nf (x - a) (y - b) (z - c) ≠ 0 ∨ th (x - a) (y - b) (z - c) ↑s ↑t = 0 -/ grind
  --> h : ¬(a ≤ x ∧ b ≤ y ∧ c ≤ z ∧ x < a + 5 ∧ y < b + 5 ∧ z < c + 5)
  · rw [nr, if_neg h, if_neg (mt m.1 h)]; /-> ⊢ 0 = if 0 = 0 then 0 else th (x - a) (y - b) (z - c) ↑s ↑t -/ rfl
lemma Th_eq0 (x y z s t) : (gS F).Θ (zv x y z) s t = if nr x y z 0 0 0 = 0 then 0 else th x y z s t := by simpa using Th_eq F x y z 0 0 0 s t
lemma Th_E5 (a b c s t) : (gS F).Θ (nv a b c) s t = E5 a b c s t := by simpa [zv, nv, E5] using Th_eq0 F (a+2) (b+2) (c+2) s t
lemma E2_eq (x y z s t) : PX (E2 · x y z s t) = (gS F).cx fun w => th x y z t w - th x y z s w := (PX_pol ..).trans (by
  --> ⊢ { re := ∑ w ∈ range nO, E1 0 x y z s t w * ff w, im := ∑ w ∈ range nO, E1 1 x y z s t w * ff w } = (gS F).cx fun w => th x y z t ↑w - th x y z s ↑w
  simp only [GS.cx, ← Complex.ofReal_pow, ← CX_cs]; /-> ⊢ … = ∑ x_1, CX fun x_2 => (gS F).f x_1 ^ 2 * cs x_2 (th x y z t ↑x_1 - th x y z s ↑x_1) -/ apply Complex.ext <;> simp [sum_range, CX, E1, gS] <;> sc w <;> ring)
lemma G0_eq (s t : SS) : (gS F).gam (s,t) = CX (G0 · s t) := by
  have := PX_prod 5 5 5 (ff s * ff t) 0 (E2 · · · · s t)
  --> this : ↑(ff ↑s * ff ↑t * ∏ x ∈ range 5, ∏ y ∈ range 5, ∏ z ∈ range 5, E2 0 x y z ↑s ↑t) * cis (0 + ∑ x ∈ range 5, ∑ y ∈ range 5, ∑ z ∈ range 5, E2 1 x y z ↑s ↑t) = ↑(ff ↑s * ff ↑t) * cis 0 * ∏ x ∈ range 5, ∏ y ∈ range 5, ∏ z ∈ range 5, PX fun x_1 => E2 x_1 x y z ↑s ↑t
  rw [zero_add] at this; unfold G0; rw [CX_cs, this, GS.gam, fp3 0 0 0 fun k h _ => by simp [GS.dt0 _ h]]; congr 1; /-> this : … * cis (∑ x ∈ range 5, …) = …  ⊢ ↑((gS F).f (s, t).1) * ↑((gS F).f (s, t).2) = ↑(ff ↑s * ff ↑t) * cis 0 -/ simp [gS]
  --> this : … * cis (∑ x ∈ range 5, …) = …
  --> ⊢ ∏ x ∈ range (0 + 5), ∏ y ∈ range (0 + 5), ∏ z ∈ range (0 + 5), (gS F).cx ((gS F).dt (zv x y z) (s, t)) = ∏ x ∈ range 5, ∏ y ∈ range 5, ∏ z ∈ range 5, PX fun x_1 => E2 x_1 x y z ↑s ↑t
  congr! 3 with x a y b z c; rw [E2_eq F]; congr 1; ext w; simp only [GS.dt, Pi.sub_apply, gS, Th]
  --> x : ℕ;  a : x ∈ range 5;  y : ℕ;  b : y ∈ range 5;  z : ℕ;  c : z ∈ range 5;  w : SS
  --> ⊢ ((if zv x y z ∈ zb (-2) 3 then th (zv x y z 0 + 2).toNat (zv x y z 1 + 2).toNat (zv x y z 2 + 2).toNat ↑t ↑w else 0) - if zv x y z ∈ zb (-2) 3 then th (zv x y z 0 + 2).toNat (zv x y z 1 + 2).toNat (zv x y z 2 + 2).toNat ↑s ↑w else 0) = th x y z ↑t ↑w - th x y z ↑s ↑w
  simp [show zv x y z ∈ zb (-2) 3 by simp [mem_zb, zv] at *; omega]; /-> ⊢ … - … = th x y z ↑t ↑w - th x y z ↑s ↑w -/ simp [zv]
lemma R0_eq (c) (s t u v : SS) : (gS F).rho (rv c ·) (s,t) (u,v) = CX (R0 c · s t u v) := by
  unfold R0; rw [rv_nv, CX_cs, Rm, Ra]; generalize rp c 0 = a, rp c 1 = b, rp c 2 = d
  --> a b d : ℕ
  --> ⊢ (gS F).rho (nv a b d) (s, t) (u, v) = ↑(ff ↑s * ff ↑t * (ff ↑u * ff ↑v) * ∏ x ∈ range (a + 5), ∏ y ∈ range (b + 5), ∏ z ∈ range (d + 5), E4 0 x y z a b d ↑s ↑t ↑u ↑v) * cis (E5 a b d ↑t ↑v - E5 a b d ↑s ↑u + ∑ x ∈ range (a + 5), ∑ y ∈ range (b + 5), ∑ z ∈ range (d + 5), E4 1 x y z a b d ↑s ↑t ↑u ↑v)
  rw [PX_prod _ _ _ _ _ (E4 · · · · a b d s t u v), GS.rho, fp3 a b d fun k h g => by simp [GS.dt0 _ h, GS.dt0 _ g], Th_E5, Th_E5]; congr 1; /-> ⊢ ↑((gS F).f (s, t).1) * ↑((gS F).f (s, t).2) * (↑((gS F).f (u, v).1) * ↑((gS F).f (u, v).2)) * cis (E5 a b d ↑(s, t).2 ↑(u, v).2 - E5 a b d ↑(s, t).1 ↑(u, v).1) = ↑(ff ↑s * ff ↑t * (ff ↑u * ff ↑v)) * cis (E5 a b d ↑t ↑v - E5 a b d ↑s ↑u) -/ simp [gS]
  --> ⊢ (∏ x ∈ range (a + 5), ∏ y ∈ range (b + 5), ∏ z ∈ range (d + 5), if zv x y z = 0 ∨ zv x y z = nv a b d then 1 else (gS F).cx ((gS F).dt (zv x y z) (s, t) + (gS F).dt (zv x y z - nv a b d) (u, v))) = ∏ x ∈ range (a + 5), ∏ y ∈ range (b + 5), ∏ z ∈ range (d + 5), PX fun x_1 => E4 x_1 x y z a b d ↑s ↑t ↑u ↑v
  congr! 3 with x _ y _ z
  --> x : ℕ;  a✝² : x ∈ range (a + 5);  y : ℕ;  a✝¹ : y ∈ range (b + 5);  z : ℕ;  a✝ : z ∈ range (d + 5)
  --> ⊢ (if zv x y z = 0 ∨ zv x y z = nv a b d then 1 else …) = …
  have : zv x y z = 0 ∨ zv x y z = nv a b d ↔ (x = 2 ∧ y = 2 ∧ z = 2) ∨ x = a+2 ∧ y = b+2 ∧ z = d+2 := by simp [zv, nv]; /-> ⊢ ↑x - 2 = 0 ∧ ↑y - 2 = 0 ∧ ↑z - 2 = 0 ∨ ↑x - 2 = ↑a ∧ ↑y - 2 = ↑b ∧ ↑z - 2 = ↑d ↔ … -/ omega
  simp only [this, E4, GS.dt, Pi.sub_def (G := fun _ => ℝ), Pi.add_def, Th_eq, Th_eq0]; split_ifs
  --> h✝ : x = 2 ∧ y = 2 ∧ z = 2 ∨ x = a + 2 ∧ y = b + 2 ∧ z = d + 2  ⊢ 1 = PX fun x => ↑(1 - x)
  · simp [PX]
  --> h✝² : ¬(x = 2 ∧ y = 2 ∧ z = 2 ∨ x = a + 2 ∧ y = b + 2 ∧ z = d + 2);  h✝¹ : nr x y z 0 0 0 = 0
  --> h✝ : nr x y z a b d = 0  ⊢ ((gS F).cx fun i => 0 - 0 + (0 - 0)) = PX fun x => ↑(1 - x)
  · simp [PX, ← Pi.zero_def]
  --> h✝² : ¬(x = 2 ∧ y = 2 ∧ z = 2 ∨ x = a + 2 ∧ y = b + 2 ∧ z = d + 2);  h✝¹ : nr x y z 0 0 0 = 0
  --> h✝ : ¬nr x y z a b d = 0
  --> ⊢ ((gS F).cx fun i => 0 - 0 + (th (x - a) (y - b) (z - d) ↑v ↑i - th (x - a) (y - b) (z - d) ↑u ↑i)) = PX fun x_1 => E2 x_1 (x - a) (y - b) (z - d) ↑u ↑v
  · simp [E2_eq F]
  --> h✝² : ¬(x = 2 ∧ y = 2 ∧ z = 2 ∨ x = a + 2 ∧ y = b + 2 ∧ z = d + 2);  h✝¹ : ¬nr x y z 0 0 0 = 0
  --> h✝ : nr x y z a b d = 0
  --> ⊢ ((gS F).cx fun i => th x y z ↑t ↑i - th x y z ↑s ↑i + (0 - 0)) = PX fun x_1 => E2 x_1 x y z ↑s ↑t
  · simp [E2_eq F]
  --> h✝² : ¬(x = 2 ∧ y = 2 ∧ z = 2 ∨ x = a + 2 ∧ y = b + 2 ∧ z = d + 2);  h✝¹ : ¬nr x y z 0 0 0 = 0
  --> h✝ : ¬nr x y z a b d = 0
  --> ⊢ ((gS F).cx fun i => th x y z ↑t ↑i - th x y z ↑s ↑i + (th (x - a) (y - b) (z - d) ↑v ↑i - th (x - a) (y - b) (z - d) ↑u ↑i)) = PX fun x_1 => pol x_1 (E3 0 x y z (↑s) (↑t) (x - a) (y - b) (z - d) ↑u ↑v) (E3 1 x y z (↑s) (↑t) (x - a) (y - b) (z - d) ↑u ↑v)
  refine ((PX_pol ..).trans ((CX_sum ..).trans ?_)).symm; sc w
  --> w : Fin nO;  x✝ : w ∈ univ
  --> ⊢ { re := E1 0 x y z ↑s ↑t ↑w, im := E1 1 x y z ↑s ↑t ↑w } * { re := E1 0 (x - a) (y - b) (z - d) ↑u ↑v ↑w, im := E1 1 (x - a) (y - b) (z - d) ↑u ↑v ↑w } = ↑((gS F).f w) ^ 2 * cis ((fun i => …) w)
  refine (congrArg₂ (· * ·) (CX_cs ..) (CX_cs ..)).trans ?_; simp only [gS, cis_add]; /-> ⊢ ↑(ff ↑w) * cis (th x y z ↑t ↑w - th x y z ↑s ↑w) * (↑(ff ↑w) * cis (th (x - a) (y - b) (z - d) ↑v ↑w - th (x - a) (y - b) (z - d) ↑u ↑w)) = ↑(ff ↑w) ^ 2 * (cis (th x y z ↑t ↑w - th x y z ↑s ↑w) * cis (th (x - a) (y - b) (z - d) ↑v ↑w - th (x - a) (y - b) (z - d) ↑u ↑w)) -/ ring
lemma Gam_eq (a b) : Gam a b = (∑ y, (gS F).gam y * (conj (UC a y.1) * UC b y.2)).re := by
  refine congrArg Complex.re ((CX_sum ..).trans ?_); rw [Fintype.sum_prod_type_right]; sc t
  --> t : Fin nO;  x✝ : t ∈ univ
  --> ⊢ { re := Gh 0 (↑t) a, im := Gh 1 (↑t) a } * { re := Ur b ↑t, im := Ui b ↑t } = ∑ x, (gS F).gam (x, t) * ((starRingEnd ℂ) (UC a ↑(x, t).1) * UC b ↑(x, t).2)
  refine (congrArg (· * _) (CX_sum ..)).trans ?_; simp only [sum_mul, G0_eq, mul_assoc]; /-> ⊢ ∑ x, { re := G0 0 ↑x ↑t, im := G0 1 ↑x ↑t } * ({ re := Ur a ↑x, im := -Ui a ↑x } * { re := Ur b ↑t, im := Ui b ↑t }) = ∑ x, (CX fun x_1 => G0 x_1 ↑x ↑t) * ((starRingEnd ℂ) (UC a ↑x) * UC b ↑t) -/ rfl
lemma R4_eq (n a b c d) : R4 n 0 a b c d = (∑ y, ∑ z, (gS F).rho (rv n ·) y z * (conj (UC a y.1) * UC b y.2 * (conj (UC c z.1) * UC d z.2))).re := by
  have h1 (t u v) : CX (R1 n · t u v a) = ∑ s : SS, CX (R0 n · s t u v) * conj (UC a s) := CX_sum ..
  have h2 (t u v) : CX (R2 n · t u v b) = ∑ s : SS, CX (R1 n · s t u v) * UC b s := CX_sum ..
  have h3 (t u v) : CX (R3 n · t u v c) = ∑ s : SS, CX (R2 n · s t u v) * conj (UC c s) := CX_sum ..
  have h4 : CX (R4 n · a b c d) = ∑ s : SS, CX (R3 n · s a b c) * UC d s := CX_sum ..
  refine congrArg Complex.re (h4.trans ?_); rw [sum_comm]; /-> ⊢ ∑ s, (CX fun x => R3 n x (↑s) a b c) * UC d ↑s = ∑ y, ∑ x, (gS F).rho (fun x => ↑(rv n x)) x y * ((starRingEnd ℂ) (UC a ↑x.1) * UC b ↑x.2 * ((starRingEnd ℂ) (UC c ↑y.1) * UC d ↑y.2)) -/ simp only [h1, h2, h3, Fintype.sum_prod_type_right, sum_mul, R0_eq, mul_assoc]
lemma dn_eq (w x) : ((gS F).dn (Ws w) x).re = ∑ u : SS × SS, Gam u.1 u.2 * (w u.1 x * w u.2 x) := by
  simp only [GS.dn, Ws, cp_lc, mul_sum, Gam_eq F, ← Complex.re_mul_ofReal, ← Complex.re_sum, sum_mul]; rw [sum_comm]; congr 1; /-> ⊢ ∑ y, ∑ x_1, (gS F).gam x_1 * ((starRingEnd ℂ) (UC ↑y.1 ↑x_1.1) * UC ↑y.2 ↑x_1.2 * cp (fun x => ↑(w (↑y.1) x)) (fun x => ↑(w (↑y.2) x)) x) = ∑ i, ∑ i_1, (gS F).gam i_1 * ((starRingEnd ℂ) (UC ↑i.1 ↑i_1.1) * UC ↑i.2 ↑i_1.2) * ↑(w (↑i.1) x * w (↑i.2) x) -/ simp [mul_assoc, cp]
lemma den_eq (x) : (gS F).den x = ∑ u : SS × SS, Gam u.1 u.2 * (wo u.1 x * wo u.2 x) := dn_eq F wo x
lemma K0_eq : (gS F).K0 = kin := by
  refine (HI.sum _ fun k => (HI.sum _ fun y => (hI ((((gS F).n _).k k).cp (((gS F).n _).k k)).2).cmul _).re).2.symm.trans
    ((HI.sum univ fun u : SS × SS => (kin_hi u.1 u.2).cmul (Gam u.1 u.2)).eq (fun x => ?_) ?_).2
  --> x : V
  --> ⊢ ∑ i, Gam ↑i.1 ↑i.2 * ∑ k, wg (XD k) (↑i.1) x * wg (XD k) (↑i.2) x = ∑ i, (∑ i_1, (gS F).gam i_1 * cp (dk i ((gS F).W i_1.1)) (dk i ((gS F).W i_1.2)) x).re
  · simp only [mul_sum]; rw [sum_comm]; sc k; rw [← dn_eq F]; simp only [GS.dn, ← dk_Ws]; /-> k : Fin 3;  x✝ : k ∈ univ  ⊢ (∑ x_1, (gS F).gam x_1 * cp (dk k (Ws wo x_1.1)) (dk k (Ws wo x_1.2)) x).re = (∑ i, (gS F).gam i * cp (dk k ((gS F).W i.1)) (dk k ((gS F).W i.2)) x).re -/ rfl
  --> ⊢ ∑ i, Gam ↑i.1 ↑i.2 * ∑ c ∈ cb nB, wv (↑i.1) c * ∑ d ∈ cb nB, wv (↑i.2) d * K3 (ee (↑i.1) c 0) (ee (↑i.1) c 1) (ee (↑i.1) c 2) (ee (↑i.2) d 0) (ee (↑i.2) d 1) (ee (↑i.2) d 2) = kin
  · simp only [kin, show ∀ x y : ℝ, (if x = 0 then 0 else x*y) = x*y by simp +contextual, sum_range (n := nO), Fintype.sum_prod_type, sum_cb]; rfl
lemma DD_Ws (d) (s t u v : SS) (e f g) : DD ck (cp (sh d (Ws wo s)) (sh e (Ws wo t))) (cp (sh f (Ws wo u)) (sh g (Ws wo v))) =
    ∑ i : SS × SS, ∑ j : SS × SS, conj (UC i.1 s) * UC i.2 t * (conj (UC j.1 u) * UC j.2 v) * DR ck (fun x => wo i.1 (x-d) * wo i.2 (x-e)) fun x => wo j.1 (x-f) * wo j.2 (x-g) := by
  have b (d e) (i : SS × SS) := ((wo_bi i.1).cx.tr d).cp ((wo_bi i.2).cx.tr e)
  --> b : ∀ (d e : V) (i : SS × SS), BI (cp (fun x => ↑(wo (↑i.1) (x - d))) fun x => ↑(wo (↑i.2) (x - e)))
  refine (congrArg₂ _ (cp_lc ..) (cp_lc ..)).trans ((DD_sum kck (b d e) (b f g) ..).trans ?_); sc i j; congr 1
  --> i : SS × SS;  x✝¹ : i ∈ univ;  j : SS × SS;  x✝ : j ∈ univ
  --> ⊢ DD ck (cp (fun x => ↑(wo (↑i.1) (x - d))) fun x => ↑(wo (↑i.2) (x - e))) (cp (fun x => ↑(wo (↑j.1) (x - f))) fun x => ↑(wo (↑j.2) (x - g))) = …
  simp only [DR, DD, cp, Complex.conj_ofReal, ← Complex.ofReal_mul, integral_complex_ofReal]; /-> ⊢ ↑(∫ (x : V × V), ck (x.1 - x.2) * (wo (↑i.1) (x.1 - d) * wo (↑i.2) (x.1 - e) * (wo (↑j.1) (x.2 - f) * wo (↑j.2) (x.2 - g)))) = ↑(↑(∫ (x : V × V), ck (x.1 - x.2) * (wo (↑i.1) (x.1 - d) * wo (↑i.2) (x.1 - e) * (wo (↑j.1) (x.2 - f) * wo (↑j.2) (x.2 - g))))).re -/ rfl
@[simp] lemma sh0 {𝕜 : Type} (f : V → 𝕜) : sh 0 f = f := by ext; /-> x✝ : V  ⊢ sh 0 f x✝ = f x✝ -/ simp [sh]
lemma pf0 (u) : pf 0 u = fun x => wo (u/nO) x * wo (u%nO) x := by ext; /-> x✝ : V  ⊢ pf 0 u x✝ = wo (u / nO) x✝ * wo (u % nO) x✝ -/ simp [pf, ← Pi.zero_def]
lemma sum_uu (f : ℕ → ℕ → ℕ → ℕ → ℝ) : ∑ u ∈ range (nO*nO), ∑ v ∈ range (nO*nO), f (u/nO) (u%nO) (v/nO) (v%nO) = ∑ i : (SS × SS) × SS × SS, f i.1.1 i.1.2 i.2.1 i.2.2 := by
  rw [sum_u fun a b => ∑ v ∈ range (nO*nO), f a b (v/nO) (v%nO)]; /-> ⊢ ∑ i, ∑ v ∈ range (nO * nO), f (↑i.1) (↑i.2) (v / nO) (v % nO) = ∑ i, f ↑i.1.1 ↑i.1.2 ↑i.2.1 ↑i.2.2 -/ simp only [sum_u, Fintype.sum_prod_type]
def Dd (c : ℕ) (R : ℕ → ℕ → ℕ → ℕ → ℝ) := ∑ u ∈ range (nO*nO), ∑ v ∈ range (nO*nO), R (u/nO) (u%nO) (v/nO) (v%nO) * DR ck (pf 0 u) (sh (lp al (rv c ·)) (pf 0 v))
def Dx (c : ℕ) := ∑ u ∈ range (nO*nO), ∑ v ∈ range (nO*nO), R4 c 0 (u/nO) (v/nO) (v%nO) (u%nO) * DR ck (pf (rv c) u) (pf (rv c) v)
lemma pe_eq (n) : (gS F).pe ck (rv n ·) = Dd n (R4 n 0) - if par (rv n ·) then Dx n else 0 := by
  have a : Dd n (R4 n 0) = _ := .trans (by simp only [Dd, pf0]; rfl) (sum_uu fun a b c d => R4 n 0 a b c d * DR ck (fun x => wo a x * wo b x) fun x => wo c (x - lp al (rv n ·)) * wo d (x - lp al (rv n ·)))
  --> a : Dd n (R4 n 0) = ∑ i, R4 n 0 ↑i.1.1 ↑i.1.2 ↑i.2.1 ↑i.2.2 * DR ck (fun x => wo (↑i.1.1) x * wo (↑i.1.2) x) fun x => wo (↑i.2.1) (x - (lp al) fun x => ↑(rv n x)) * wo (↑i.2.2) (x - (lp al) fun x => ↑(rv n x))
  have b : Dx n = _ := sum_uu fun a d b c => R4 n 0 a b c d * DR ck (fun x => wo a x * wo d (x - lp al (rv n ·))) fun x => wo b x * wo c (x - lp al (rv n ·))
  --> b : Dx n = ∑ i, R4 n 0 ↑i.1.1 ↑i.2.1 ↑i.2.2 ↑i.1.2 * DR ck (fun x => wo (↑i.1.1) x * wo (↑i.1.2) (x - (lp al) fun x => ↑(rv n x))) fun x => wo (↑i.2.1) x * wo (↑i.2.2) (x - (lp al) fun x => ↑(rv n x))
  have c (s t u v d) := DD_Ws 0 s t u v 0 d d
  --> c : ∀ (s t u v : SS) (d : V), DD ck (cp (sh 0 (Ws wo s)) (sh 0 (Ws wo t))) (cp (sh d (Ws wo u)) (sh d (Ws wo v))) = ∑ i, ∑ j, (starRingEnd ℂ) (UC ↑i.1 ↑s) * UC ↑i.2 ↑t * ((starRingEnd ℂ) (UC ↑j.1 ↑u) * UC ↑j.2 ↑v) * ↑(DR ck (fun x => wo (↑i.1) (x - 0) * wo (↑i.2) (x - 0)) fun x => wo (↑j.1) (x - d) * wo (↑j.2) (x - d))
  have d (s t u v d) := DD_Ws 0 s t u v d d 0
  --> d : ∀ (s t u v : SS) (d : V), DD ck (cp (sh 0 (Ws wo s)) (sh d (Ws wo t))) (cp (sh d (Ws wo u)) (sh 0 (Ws wo v))) = ∑ i, ∑ j, (starRingEnd ℂ) (UC ↑i.1 ↑s) * UC ↑i.2 ↑t * ((starRingEnd ℂ) (UC ↑j.1 ↑u) * UC ↑j.2 ↑v) * ↑(DR ck (fun x => wo (↑i.1) (x - 0) * wo (↑i.2) (x - d)) fun x => wo (↑j.1) (x - d) * wo (↑j.2) (x - 0))
  simp only [sh0, sub_zero, ← Fintype.sum_prod_type'] at c d
  --> c : ∀ (s t u v : SS) (d : V), DD ck (cp (Ws wo s) (Ws wo t)) … = ∑ x, (starRingEnd ℂ) (UC ↑x.1.1 ↑s) * UC ↑x.1.2 ↑t * ((starRingEnd ℂ) (UC ↑x.2.1 ↑u) * UC ↑x.2.2 ↑v) * ↑(DR ck (fun x_1 => wo (↑x.1.1) x_1 * wo (↑x.1.2) x_1) fun x_1 => wo (↑x.2.1) (x_1 - d) * wo (↑x.2.2) (x_1 - d))
  --> d : ∀ (s t u v : SS) (d : V), DD ck (cp (Ws wo s) (sh d (Ws wo t))) (cp (sh d (Ws wo u)) (Ws wo v)) = ∑ x, (starRingEnd ℂ) (UC ↑x.1.1 ↑s) * UC ↑x.1.2 ↑t * ((starRingEnd ℂ) (UC ↑x.2.1 ↑u) * UC ↑x.2.2 ↑v) * ↑(DR ck (fun x_1 => wo (↑x.1.1) x_1 * wo (↑x.1.2) (x_1 - d)) fun x_1 => wo (↑x.2.1) (x_1 - d) * wo (↑x.2.2) x_1)
  simp only [a, b, GS.pe, DX, mul_sub, sum_sub_distrib, Complex.sub_re, show (gS F).W = Ws wo from rfl, c, d, R4_eq F, ← Complex.re_mul_ofReal, ← Complex.re_sum]; congr 1
  · simp only [mul_sum, sum_mul, mul_assoc]; rw [sum_comm_cycle]; rfl
  split_ifs; swap; /-> h✝ : ¬(par fun x => ↑(rv n x)) = true  ⊢ (∑ x, ∑ x_1, (gS F).rho (fun x => ↑(rv n x)) x x_1 * (0 * ∑ x_2, (starRingEnd ℂ) (UC ↑x_2.1.1 ↑x.1) * UC ↑x_2.1.2 ↑x_1.2 * ((starRingEnd ℂ) (UC ↑x_2.2.1 ↑x_1.1) * UC ↑x_2.2.2 ↑x.2) * ↑(DR ck (fun x => wo (↑x_2.1.1) x * wo (↑x_2.1.2) (x - (lp (gS F).a) fun x => ↑(rv n x))) fun x => wo (↑x_2.2.1) (x - (lp (gS F).a) fun x => ↑(rv n x)) * wo (↑x_2.2.2) x))).re = 0 -/ simp
  --> h✝ : (par fun x => ↑(rv n x)) = true  ⊢ (long)
  simp only [one_mul, mul_sum, sum_mul]; rw [sum_comm_cycle]; congr 1
  refine Fintype.sum_equiv (.prodCongr (.refl _) (.prodComm ..)) _ _ fun i => ?_; sc y z; simp only [Equiv.prodCongr_apply, Prod.map, Equiv.refl_apply, Equiv.prodComm_apply, Prod.swap, mul_comm (wo i.2.1 _), show (gS F).a = al from rfl]; /-> i : (SS × SS) × SS × SS;  y : SS × SS;  x✝¹ : y ∈ univ;  z : SS × SS;  x✝ : z ∈ univ  ⊢ (long) -/ ring
include F
lemma rv0 : rv 0 = 0 := funext fun i => F.u7.2.1 i i.2
lemma den_pf : (gS F).den = fun x => ∑ u ∈ range (nO*nO), Gam (u/nO) (u%nO) * pf 0 u x := by ext x; /-> x : V  ⊢ (gS F).den x = ∑ u ∈ range (nO * nO), Gam (u / nO) (u % nO) * pf 0 u x -/ simp only [pf0, den_eq, sum_u fun a b => Gam a b * (wo a x * wo b x)]
lemma Dx_ge {c} (l : c < nC) (a : rs c ≠ 0) (b : rs c % 2 = 0) : (if nF c ≠ 0 then job c 1 else 0) ≤ Dx c := by
  have P := ((F.u11 c l).resolve_left a).resolve_left (by omega)
  --> P : psd (nO * nO) fun u v => R4 c 0 (u / nO) (v / nO) (v % nO) (u % nO) - ∑ x ∈ range (nF c), if fi c x = u then ∑ y ∈ range (nF c), if fi c y = v then ML c x y else 0 else 0
  have z : c ≠ 0 := by rintro rfl; /-> l : 0 < nC;  a : rs 0 ≠ 0;  b : rs 0 % 2 = 0;  P : psd (nO * nO) fun u v => R4 0 0 (u / nO) (v / nO) (v % nO) (u % nO) - ∑ x ∈ range (nF 0), if fi 0 x = u then ∑ y ∈ range (nF 0), if fi 0 y = v then ML 0 x y else 0 else 0  ⊢ False -/ simp [rs, F.u7.2.1] at a
  have H {n M} (h : psd n M) : 0 ≤ ∑ u ∈ range n, ∑ v ∈ range n, M u v * DR ck (pf (rv c) u) (pf (rv c) v) := by
    have := (HI.sum (range n) fun u => .sum (range n) fun v => (coul_ft (pf_bi (rv c) u).cx (pf_bi (rv c) v).cx).re.cmul (M u v)).2
    --> this : ∫ (x : V), ∑ i ∈ range n, ∑ i_1 ∈ range n, M i i_1 * (↑(1 / ‖x‖ ^ 2) * ((starRingEnd ℂ) (ft (fun x => ↑(pf (rv c) i x)) x) * ft (fun x => ↑(pf (rv c) i_1 x)) x)).re = ∑ i ∈ range n, ∑ i_1 ∈ range n, M i i_1 * (↑(2 * π ^ 2) * DD ck (fun x => (starRingEnd ℂ) ↑(pf (rv c) i x)) fun x => ↑(pf (rv c) i_1 x)).re
    simp only [Complex.re_ofReal_mul, mul_left_comm (M _ _), ← mul_sum, Complex.conj_ofReal] at this
    --> this : ∫ (x : V), 1 / ‖x‖ ^ 2 * ∑ i ∈ range n, ∑ i_1 ∈ range n, M i i_1 * ….re = 2 * π ^ 2 * ∑ i ∈ range n, ∑ i_1 ∈ range n, M i i_1 * (DD ck (fun x => ↑(pf (rv c) i x)) fun x => ↑(pf (rv c) i_1 x)).re
    refine nonneg_of_mul_nonneg_right ((integral_nonneg fun q => mul_nonneg (by positivity) ?_).trans_eq this) (by positivity)
    --> q : V
    --> ⊢ 0 ≤ ∑ i ∈ range n, ∑ i_1 ∈ range n, M i i_1 * ((starRingEnd ℂ) (ft (fun x => ↑(pf (rv c) i x)) q) * ft (fun x => ↑(pf (rv c) i_1 x)) q).re
    exact (add_nonneg (h fun i => (ft (pf (rv c) i ·) q).re) (h fun i => (ft (pf (rv c) i ·) q).im)).trans_eq (by simp only [← sum_add_distrib]; sc i j; simp; /-> i : ℕ;  x✝¹ : i ∈ range n;  j : ℕ;  x✝ : j ∈ range n  ⊢ (ft (fun x => ↑(pf (rv c) i x)) q).re * M i j * (ft (fun x => ↑(pf (rv c) j x)) q).re + (ft (fun x => ↑(pf (rv c) i x)) q).im * M i j * (ft (fun x => ↑(pf (rv c) j x)) q).im = M i j * ((ft (fun x => ↑(pf (rv c) i x)) q).re * (ft (fun x => ↑(pf (rv c) j x)) q).re + (ft (fun x => ↑(pf (rv c) i x)) q).im * (ft (fun x => ↑(pf (rv c) j x)) q).im) -/ ring)
  have := H P
  --> this : 0 ≤ ∑ u ∈ range (nO * nO), ∑ v ∈ range (nO * nO), (R4 c 0 (u / nO) (v / nO) (v % nO) (u % nO) - ∑ x ∈ range (nF c), if fi c x = u then ∑ y ∈ range (nF c), if fi c y = v then ML c x y else 0 else 0) * DR ck (pf (rv c) u) (pf (rv c) v)
  simp only [sub_mul, sum_sub_distrib, sub_nonneg, regr2 fun _ => fi_lt F l] at this
  --> this : ∑ u ∈ range (nF c), ∑ v ∈ range (nF c), ML c u v * DR ck (pf (rv c) (fi c u)) (pf (rv c) (fi c v)) ≤ ∑ x ∈ range (nO * nO), ∑ x_1 ∈ range (nO * nO), R4 c 0 (x / nO) (x_1 / nO) (x_1 % nO) (x % nO) * DR ck (pf (rv c) x) (pf (rv c) x_1)
  refine le_trans (le_of_eq ?_) this
  --> ⊢ (if nF c ≠ 0 then job c 1 else 0) = ∑ u ∈ range (nF c), ∑ v ∈ range (nF c), ML c u v * DR ck (pf (rv c) (fi c u)) (pf (rv c) (fi c v))
  by_cases e : nF c = 0 <;> simp [e, job_eq F l, MM, z, rv0 F, ← Pi.zero_def]
lemma pairs_le : ∑ c ∈ range nC, mult c * (gS F).ce ck (rv c ·) ≤ pairs := by
  let g c := if c < nC ∧ rs c ≠ 0 ∧ rs c % 2 = 0 ∧ nF c ≠ 0 then mult c * job c 1 else 0
  have s (g : ℕ → ℝ) : ∑ i ∈ range 6, ∑ j ∈ range 6, g (6*i+j) = ∑ i ∈ range (6*6), g i := by simp [sum_range_succ, add_assoc]
  rw [pairs, s g, eventually_constant_sum (u := g) (fun _ _ => if_neg (by omega)) F.u0.2.2.2.2.2.1, job_eq F F.u7.1, ← sum_sub_distrib]; gcongr with c l
  --> c : ℕ;  l : c ∈ range nC
  --> ⊢ (mult c * (gS F).ce ck fun x => ↑(rv c x)) ≤ ∑ f ∈ range (nF 0), ∑ g ∈ range (nF 0), MM 0 c f g * DR ck (pf (rv 0) (fi 0 f)) (sh ((lp al) fun x => ↑(rv c x)) (pf (rv 0) (fi 0 g))) - g c
  rw [mem_range] at l
  --> l : c < nC
  have e (u) (h : u < nO*nO) : pf (rv 0) (fi 0 (sx u)) = pf 0 u := by obtain e|e := (F.u8 u h).2 <;> simp [rv0 F, pf0, e, mul_comm]
  have d : DR ck (gS F).den (sh (lp (gS F).a (rv c ·)) (gS F).den) = Dd c fun a b c d => Gam a b * Gam c d := by
    simp [DR, den_pf, Dd, sh, DD_sum kck (fun u => (pf_bi 0 u).cx) fun u => (pf_bi 0 u).cx.tr _]; /-> ⊢ ∑ x ∈ range (nO * nO), ∑ x_1 ∈ range (nO * nO), Gam (x / nO) (x % nO) * Gam (x_1 / nO) (x_1 % nO) * (DD ck (fun x_2 => ↑(pf 0 x x_2)) fun x => ↑(pf 0 x_1 (x - (lp (gS F).a) fun x => ↑(rv c x)))).re = ∑ u ∈ range (nO * nO), ∑ v ∈ range (nO * nO), Gam (u / nO) (u % nO) * Gam (v / nO) (v % nO) * (DD ck (fun x => ↑(pf 0 u x)) fun x => ↑(pf 0 v (x - (lp al) fun x => ↑(rv c x)))).re -/ rfl
  simp only [MM, if_true, MD, regr2 fun u h => (F.u8 u h).1]; rw [scr fun u a => scr fun v b => by rw [e u a, e v b, mul_assoc]]; simp only [← mul_sum]
  --> ⊢ … ≤ mult c * ∑ i ∈ range (nO * nO), ∑ i_1 ∈ range (nO * nO), Rc c (i / nO) (i % nO) (i_1 / nO) (i_1 % nO) * DR ck (pf 0 i) (sh ((lp al) fun x => ↑(rv c x)) (pf 0 i_1)) - g c
  have z : (rv c · : Z3) = 0 ↔ rs c = 0 := by simp [rv_nv, nv, rs, and_assoc]
  have p : par (rv c ·) ↔ rs c % 2 = 0 := by simp [par, rs, rv]; /-> ⊢ 2 ∣ ↑(rp c 0) + ↑(rp c 1) + ↑(rp c 2) ↔ (rp c 0 + rp c 1 + rp c 2) % 2 = 0 -/ omega
  have m : 0 ≤ mult c := by unfold mult; /-> ⊢ 0 ≤ ∑ x ∈ range 9, ∑ y ∈ range 9, ∑ z ∈ range 9, if cl (x - 4 + (4 - x)) (y - 4 + (4 - y)) (z - 4 + (4 - z)) = c then 1 else 0 -/ positivity
  simp only [GS.ce, pe_eq, d, z, p, Rc, sub_mul, sum_sub_distrib, g, l, Dd]
  by_cases a : rs c = 0; /-> a : rs c = 0  ⊢ (long) -/ simp [a]
  --> a : ¬rs c = 0  ⊢ (long)
  by_cases b : rs c % 2 = 0; swap; /-> b : ¬rs c % 2 = 0  ⊢ (long) -/ simp [a, b]
  --> b : rs c % 2 = 0  ⊢ (long)
  have := mul_le_mul_of_nonneg_left (Dx_ge F l a b) m
  --> this : (mult c * if nF c ≠ 0 then job c 1 else 0) ≤ mult c * Dx c  ⊢ (long)
  by_cases o : nF c = 0 <;> simp [a, b, o] at this ⊢ <;> linarith only [this]
lemma sym_of (n : ℕ) (g : Z3 ≃+ Z3) (R : V ≃ₗᵢ[ℝ] V) (ε : ℕ → ℕ) (a : ∀ r, lp al (g r) = R (lp al r)) (b : ∀ r, par (g r) = par r)
    (h : ∀ a < nO, gp n a < nO ∧ gp n (gp n a) = a ∧ gs n a < nO ∧ gs n (gs n a) = a ∧ f0 (gs n a) = f0 a)
    (u : ∀ a < nO, ∀ s < nO, Ur (gp n a) (gs n s) = (-1)^ε a * Ur a s ∧ Ui (gp n a) (gs n s) = (-1)^ε a * Ui a s)
    (w : ∀ a < nO, ∀ x, wo (gp n a) (R x) = (-1)^ε a * wo a x) (m : ∀ r, g r ∈ zb (-2) 3 ↔ r ∈ zb (-2) 3)
    (t : ∀ a < nO, ∀ s < nO, ∀ r ∈ zb (-2) 3, th (g r 0+2).toNat (g r 1+2).toNat (g r 2+2).toNat (gs n a) (gs n s) = th (r 0+2).toNat (r 1+2).toNat (r 2+2).toNat a s) :
    (∀ x, (gS F).den (R x) = (gS F).den x) ∧ ∀ r, (gS F).ce ck (g r) = (gS F).ce ck r := by
  have p : Function.Involutive fun a : SS => ⟨_, (h a a.2).1⟩ := fun a => Fin.ext (h a a.2).2.1
  --> p : Function.Involutive fun a => ⟨gp n ↑a, ⋯⟩
  have q : Function.Involutive fun a : SS => ⟨_, (h a a.2).2.2.1⟩ := fun a => Fin.ext (h a a.2).2.2.2.1
  --> q : Function.Involutive fun a => ⟨gs n ↑a, ⋯⟩
  refine (gS F).symm g R q.toPerm a b (fun s => congrArg (· / _) (h s s.2).2.2.2.2) (fun r a s => if_ctx_congr (m r) (t a a.2 s s.2 r) fun _ => rfl) fun s x =>
    (Fintype.sum_bijective _ p.bijective _ _ fun a => ?_).symm
  --> s : SS;  x : V;  a : SS
  --> ⊢ (fun a => UC ↑a ↑s) a * (fun a x => ↑(wo (↑a) x)) a x = (fun a => UC ↑a ↑((Function.Involutive.toPerm (fun a => ⟨gs n ↑a, ⋯⟩) q) s)) ⟨gp n ↑a, ⋯⟩ * (fun a x => ↑(wo (↑a) x)) ⟨gp n ↑a, ⋯⟩ (R x)
  obtain e|e := neg_one_pow_eq_or ℝ (ε a) <;> apply Complex.ext <;> simp [UC, u a a.2 s s.2, w a a.2, e]
def Rs (i j : Fin 3) : V ≃ₗᵢ[ℝ] V := .piLpCongrLeft 2 ℝ ℝ (.swap i j)
omit F in
lemma wo_sw {i j : Fin 3} {a b} (h : ∀ k : Fin 3, pa b k = pa a (Equiv.swap i j k)) (g : ∀ c : Fin 3 → ℕ, (∀ k, c k < nB) → wv b c = wv a (c ∘ Equiv.swap i j)) (x) : wo b (Rs i j x) = wo a x :=
  sum_equiv (.arrowCongr (.swap i j) (.refl _)) (fun c => by simpa [cb] using (Equiv.swap i j).surjective.forall (p := (c · < nB))) fun c m =>
    congrArg₂ _ (g c (by simpa [cb] using m)) (Fintype.prod_equiv (.swap i j) _ _ (by simp [ee, h, Rs]))
lemma sym01 : (∀ x, (gS F).den (Rs 0 1 x) = (gS F).den x) ∧ ∀ r : Z3, (gS F).ce ck (r ∘ Equiv.swap 0 1) = (gS F).ce ck r := by
  choose a b c d e f p q r w using F.u3
  --> a : ∀ a < nO, gp 0 a < nO;  b : ∀ a < nO, gp 0 (gp 0 a) = a;  c : ∀ a < nO, gs 0 a < nO
  --> d : ∀ a < nO, gs 0 (gs 0 a) = a;  e : ∀ a < nO, f0 (gs 0 a) = f0 a
  --> f : ∀ a < nO, ∀ s < nO, Ur (gp 0 a) (gs 0 s) = Ur a s ∧ Ui (gp 0 a) (gs 0 s) = Ui a s ∧ ∀ x < 5, ∀ y < 5, ∀ z < 5, th y x z (gs 0 a) (gs 0 s) = th x y z a s
  --> p : ∀ a < nO, pa (gp 0 a) 0 = pa a 1;  q : ∀ a < nO, pa (gp 0 a) 1 = pa a 0
  --> r : ∀ a < nO, pa (gp 0 a) 2 = pa a 2
  --> w : ∀ a < nO, ∀ x < nB, ∀ y < nB, ∀ z < nB, wc (gp 0 a) x y z = wc a y x z
  refine sym_of F 0 (.arrowCongr (.swap 0 1) (.refl _)) (Rs 0 1) 0 (fun _ => by ext; simp [Rs, lp]) (by simp [par, Equiv.swap_apply_def]; omega) (fun _ h => ⟨a _ h, b _ h, c _ h, d _ h, e _ h⟩)
    (fun a h s k => by simp [f a h s k]) (fun a h x => by simp only [Pi.zero_apply, pow_zero, one_mul]; /-> a : ℕ;  h : a < nO;  x : V  ⊢ wo (gp 0 a) ((Rs 0 1) x) = wo a x -/ exact wo_sw (i := 0) (j := 1) (a := a) (b := gp 0 a) (fun k => by fin_cases k; exacts [p a h, q a h, r a h]) (fun c k => w a h _ (k 0) _ (k 1) _ (k 2)) x)
    (by simp [mem_zb, Equiv.swap_apply_def]; omega) fun a h s k r m => ?_
  --> a : ℕ;  h : a < nO;  s : ℕ;  k : s < nO;  r : Z3;  m : r ∈ zb (-2) 3
  --> ⊢ th ((AddEquiv.arrowCongr (Equiv.swap 0 1) (AddEquiv.refl ℤ)) r 0 + 2).toNat ((AddEquiv.arrowCongr (Equiv.swap 0 1) (AddEquiv.refl ℤ)) r 1 + 2).toNat ((AddEquiv.arrowCongr (Equiv.swap 0 1) (AddEquiv.refl ℤ)) r 2 + 2).toNat (gs 0 a) (gs 0 s) = th (r 0 + 2).toNat (r 1 + 2).toNat (r 2 + 2).toNat a s
  rw [mem_zb] at m; /-> m : (-2 ≤ r 0 ∧ r 0 < 3) ∧ (-2 ≤ r 1 ∧ r 1 < 3) ∧ -2 ≤ r 2 ∧ r 2 < 3 -/ exact (f a h s k).2.2 (r 1+2).toNat (by omega) (r 0+2).toNat (by omega) (r 2+2).toNat (by omega) |> fun _ => (f a h s k).2.2 (r 0+2).toNat (by omega) (r 1+2).toNat (by omega) (r 2+2).toNat (by omega)
lemma sym12 : (∀ x, (gS F).den (Rs 1 2 x) = (gS F).den x) ∧ ∀ r : Z3, (gS F).ce ck (r ∘ Equiv.swap 1 2) = (gS F).ce ck r := …  -- left out, as it's much like another proof
lemma symF : (∀ x, (gS F).den (Rf 0 x) = (gS F).den x) ∧ ∀ r : Z3, (gS F).ce ck (flp 0 r) = (gS F).ce ck r := by
  choose a b c d e f p q r w using F.u5
  --> a : ∀ a < nO, gp 2 a < nO;  b : ∀ a < nO, gp 2 (gp 2 a) = a;  c : ∀ a < nO, gs 2 a < nO
  --> d : ∀ a < nO, gs 2 (gs 2 a) = a;  e : ∀ a < nO, f0 (gs 2 a) = f0 a
  --> f : ∀ a < nO, ∀ s < nO, Ur (gp 2 a) (gs 2 s) = (-1) ^ pa a 0 * Ur a s ∧ Ui (gp 2 a) (gs 2 s) = (-1) ^ pa a 0 * Ui a s ∧ ∀ x < 5, ∀ y < 5, ∀ z < 5, th (4 - x) y z (gs 2 a) (gs 2 s) = th x y z a s
  --> p : ∀ a < nO, pa (gp 2 a) 0 = pa a 0;  q : ∀ a < nO, pa (gp 2 a) 1 = pa a 1
  --> r : ∀ a < nO, pa (gp 2 a) 2 = pa a 2
  --> w : ∀ a < nO, ∀ x < nB, ∀ y < nB, ∀ z < nB, wc (gp 2 a) x y z = wc a x y z
  have i : Function.Involutive (flp (α := ℤ) 0) := fun r => by ext; unfold flp; /-> r : Fin 3 → ℤ;  x✝ : Fin 3  ⊢ (if x✝ = 0 then -if x✝ = 0 then -r x✝ else r x✝ else if x✝ = 0 then -r x✝ else r x✝) = r x✝ -/ grind
  refine sym_of F 2 (.mk' i.toPerm fun _ _ => by ext; simp [flp]; grind) _ (pa · 0) (lp_flp 0 al) (by simp [par, flp, AddEquiv.mk']; omega) (fun _ h => ⟨a _ h, b _ h, c _ h, d _ h, e _ h⟩)
    (fun a h s k => by simp [f a h s k]) (fun a h x => .trans ?_ (wo_flp 0 a x)) (by simp [mem_zb, flp, AddEquiv.mk']; omega) fun a h s k r m => ?_
  --> a : ℕ;  h : a < nO;  x : V  ⊢ wo (gp 2 a) ((Rf 0) x) = wo a ((Rf 0) x)
  · exact .trans (by congr 1; ext; simp [Rs]) (wo_sw (i := 0) (j := 0) (b := gp 2 a) (fun k => by fin_cases k; exacts [p a h, q a h, r a h]) (fun c k => w a h _ (k _) _ (k _) _ (k _)) _)
  --> a : ℕ;  h : a < nO;  s : ℕ;  k : s < nO;  r : Z3;  m : r ∈ zb (-2) 3
  --> ⊢ th ((AddEquiv.mk' (Function.Involutive.toPerm (flp 0) i) ⋯) r 0 + 2).toNat ((AddEquiv.mk' (Function.Involutive.toPerm (flp 0) i) ⋯) r 1 + 2).toNat ((AddEquiv.mk' (Function.Involutive.toPerm (flp 0) i) ⋯) r 2 + 2).toNat (gs 2 a) (gs 2 s) = th (r 0 + 2).toNat (r 1 + 2).toNat (r 2 + 2).toNat a s
  rw [mem_zb] at m; rw [← (f a h s k).2.2 (r 0+2).toNat (by omega) (r 1+2).toNat (by omega) (r 2+2).toNat (by omega)]; congr 1; show (-r 0+2).toNat = _; /-> m : (-2 ≤ r 0 ∧ r 0 < 3) ∧ (-2 ≤ r 1 ∧ r 1 < 3) ∧ -2 ≤ r 2 ∧ r 2 < 3  ⊢ (-r 0 + 2).toNat = 4 - (r 0 + 2).toNat -/ omega
lemma den_even (x) : (gS F).den (-x) = (gS F).den x := by
  rw [show -x = Rs 1 2 (Rs 0 1 (Rf 0 (Rs 1 2 (Rs 0 1 (Rf 0 (Rs 1 2 (Rs 0 1 (Rf 0 x)))))))) by ext i; /-> i : Fin 3  ⊢ (-x).ofLp i = ((Rs 1 2) …).ofLp i -/ fin_cases i <;> rfl]
  --> ⊢ (gS F).den ((Rs 1 2) ((Rs 0 1) ((Rf 0) ((Rs 1 2) ((Rs 0 1) ((Rf 0) ((Rs 1 2) ((Rs 0 1) ((Rf 0) x))))))))) = (gS F).den x
  simp only [(sym01 F).1, (sym12 F).1, (symF F).1]
lemma ce_cl (x y z) (h : x < 5 ∧ y < 5 ∧ z < 5) : (gS F).ce ck (nv x y z) ≤ if cl x y z < nC then (gS F).ce ck (rv (cl x y z) ·) else 0 := by
  induction e : y+2*z using Nat.strong_induction_on generalizing x y z with | _ n ih
  --> n : ℕ
  --> ih : ∀ m < n, ∀ (x y z : ℕ), x < 5 ∧ y < 5 ∧ z < 5 → y + 2 * z = m → (gS F).ce ck (nv x y z) ≤ if cl x y z < nC then (gS F).ce ck fun x_1 => ↑(rv (cl x y z) x_1) else 0
  --> e : y + 2 * z = n
  obtain ⟨a, b, c|c|c|c⟩ := F.u6.2 x h.1 y h.2.1 z h.2.2
  --> a : cl y x z = cl x y z;  b : cl x z y = cl x y z;  c : x < y
  · rw [← a, ← (sym01 F).2]; convert ih _ (by omega) y x z (by omega) rfl using 2; ext i; /-> i : Fin 3  ⊢ (nv x y z ∘ ⇑(Equiv.swap 0 1)) i = nv y x z i -/ fin_cases i <;> rfl
  --> a : cl y x z = cl x y z;  b : cl x z y = cl x y z;  c : y < z
  · rw [← b, ← (sym12 F).2]; convert ih _ (by omega) x z y (by omega) rfl using 2; ext i; /-> i : Fin 3  ⊢ (nv x y z ∘ ⇑(Equiv.swap 1 2)) i = nv x z y i -/ fin_cases i <;> rfl
  --> a : cl y x z = cl x y z;  b : cl x z y = cl x y z
  --> c : cl x y z < nC ∧ rp (cl x y z) 0 = x ∧ rp (cl x y z) 1 = y ∧ rp (cl x y z) 2 = z
  · simp [rv_nv, c]
  --> a : cl y x z = cl x y z;  b : cl x z y = cl x y z
  --> c : nC ≤ cl x y z ∧ ∑ u ∈ range 5, ∑ v ∈ range 5, ∑ w ∈ range 5, nf u v w * nr u v w x y z = 0
  rw [if_neg c.1.not_gt]
  --> ⊢ (gS F).ce ck (nv x y z) ≤ 0
  have c := c.2; simp only [sum_eq_zero_iff, mem_range, mul_eq_zero] at c
  --> c : ∀ i < 5, ∀ i_1 < 5, ∀ i_2 < 5, nf i i_1 i_2 = 0 ∨ nr i i_1 i_2 x y z = 0
  have d := (c 2 (by simp) 2 (by simp) 2 (by simp)).resolve_left F.u6.1
  --> d : nr 2 2 2 x y z = 0
  refine GS.far _ pkc ⟨fun e => ?_, funext₂ fun s t => ?_, fun k => ?_⟩
  --> e : nv x y z = 0  ⊢ False
  · simp [nv] at e; /-> e : x = 0 ∧ y = 0 ∧ z = 0 -/ simp [e, nr, F.u6.1] at d
  --> s t : SS  ⊢ (gS F).Θ (nv x y z) s t = 0 s t
  · rw [← GS.sy, ← zero_sub, show (0:Z3) = zv 2 2 2 by symm; simp [zv], Th_eq, if_pos d]; /-> ⊢ 0 = 0 s t -/ rfl
  --> k : Z3  ⊢ (gS F).Θ k = 0 ∨ (gS F).Θ (k - nv x y z) = 0
  by_cases m : k ∈ zb (-2) 3; swap; /-> m : k ∉ zb (-2) 3 -/ exact .inl (GS.su _ _ m)
  --> m : k ∈ zb (-2) 3
  rw [mem_zb] at m
  --> m : (-2 ≤ k 0 ∧ k 0 < 3) ∧ (-2 ≤ k 1 ∧ k 1 < 3) ∧ -2 ≤ k 2 ∧ k 2 < 3
  rw [show k = zv (k 0+2).toNat (k 1+2).toNat (k 2+2).toNat by ext i; /-> i : Fin 3  ⊢ k i = zv (k 0 + 2).toNat (k 1 + 2).toNat (k 2 + 2).toNat i -/ fin_cases i <;> simp [zv] <;> omega]
  --> ⊢ (gS F).Θ (zv (k 0 + 2).toNat (k 1 + 2).toNat (k 2 + 2).toNat) = 0 ∨ (gS F).Θ (zv (k 0 + 2).toNat (k 1 + 2).toNat (k 2 + 2).toNat - nv x y z) = 0
  refine (c (k 0+2).toNat (by omega) (k 1+2).toNat (by omega) (k 2+2).toNat (by omega)).imp (fun h => ?_) fun h => ?_ <;> ext
  --> h : nf (k 0 + 2).toNat (k 1 + 2).toNat (k 2 + 2).toNat = 0;  x✝¹ x✝ : SS
  --> ⊢ (gS F).Θ (zv (k 0 + 2).toNat (k 1 + 2).toNat (k 2 + 2).toNat) x✝¹ x✝ = 0 x✝¹ x✝
  · simp [Th_eq0, nr, h]
  --> h : nr (k 0 + 2).toNat (k 1 + 2).toNat (k 2 + 2).toNat x y z = 0;  x✝¹ x✝ : SS
  --> ⊢ (gS F).Θ (zv (k 0 + 2).toNat (k 1 + 2).toNat (k 2 + 2).toNat - nv x y z) x✝¹ x✝ = 0 x✝¹ x✝
  · simp [Th_eq, h]
lemma ce_le : ∑ r ∈ zb (-4) 5, (gS F).ce ck r ≤ pairs := by
  refine le_trans ?_ (pairs_le F)
  --> ⊢ ∑ r ∈ zb (-4) 5, (gS F).ce ck r ≤ ∑ c ∈ range nC, mult c * (gS F).ce ck fun x => ↑(rv c x)
  have a (x y z : ℤ) : (gS F).ce ck ![x,y,z] = (gS F).ce ck ![y,z,|x|] := by
    obtain h|h := abs_choice x <;> rw [h]; swap; rw [← (symF F).2]
    --> h : |x| = -x  ⊢ (gS F).ce ck (flp 0 ![x, y, z]) = (gS F).ce ck ![y, z, -x]
    all_goals rw [← (sym01 F).2, ← (sym12 F).2]; congr 1; ext i; fin_cases i <;> rfl
  have s (f : ℤ → ℝ) : ∑ i ∈ Ico (-4) 5, f i = _ := sum_Ico_z 4 9 f
  --> s : ∀ (f : ℤ → ℝ), ∑ i ∈ Ico (-4) 5, f i = ∑ i ∈ range 9, f (↑i - 4)
  simp only [zb, sum_pi3, s, mult, sum_mul, sum_comm (s := range nC)]; gcongr with x u y v z w
  --> x : ℕ;  u : x ∈ range 9;  y : ℕ;  v : y ∈ range 9;  z : ℕ;  w : z ∈ range 9
  --> ⊢ (gS F).ce ck ![↑x - 4, ↑y - 4, ↑z - 4] ≤ ∑ x_1 ∈ range nC, (if cl (x - 4 + (4 - x)) (y - 4 + (4 - y)) (z - 4 + (4 - z)) = x_1 then 1 else 0) * (gS F).ce ck fun x => ↑(rv x_1 x)
  rw [mem_range] at u v w
  --> u : x < 9;  v : y < 9;  w : z < 9
  rw [a, a, a]; convert ce_cl F (x-4+(4-x)) (y-4+(4-y)) (z-4+(4-z)) (by omega) using 1
  --> ⊢ Real.instPreorder.toLE = Real.instLE
  · rfl
  --> ⊢ (gS F).ce ck ![|↑x - 4|, |↑y - 4|, |↑z - 4|] = (gS F).ce ck (nv (x - 4 + (4 - x)) (y - 4 + (4 - y)) (z - 4 + (4 - z)))
  · congr 1; simp [nv]; clear * -; /-> ⊢ |↑x - 4| = ↑(x - 4) + ↑(4 - x) ∧ |↑y - 4| = ↑(y - 4) + ↑(4 - y) ∧ |↑z - 4| = ↑(z - 4) + ↑(4 - z) -/ grind
  --> ⊢ (∑ x_1 ∈ range nC, …) = if cl (x - 4 + (4 - x)) (y - 4 + (4 - y)) (z - 4 + (4 - z)) < nC then (gS F).ce ck fun x_1 => ↑(rv (cl (x - 4 + (4 - x)) (y - 4 + (4 - y)) (z - 4 + (4 - z))) x_1) else 0
  · simp
lemma Ov_eq (a b : SS) (x y z : ℕ) : Ov4 (nO*a+b) x y z = Sv ![x-11,y-11,z-11] a b := by
  have e : (nO*a+b)/nO = a ∧ (nO*a+b)%nO = b := (Nat.div_mod_unique a.pos).2 ⟨add_comm .., b.2⟩
  show conM 0 _ _ (fun i n m => T1 (![x,y,z] i) n m 0) x y z = _
  --> ⊢ conM 0 ((nO * ↑a + ↑b) / nO) ((nO * ↑a + ↑b) % nO) (fun i n m => T1 (![x, y, z] i) n m 0) x y z = Sv ![↑x - 11, ↑y - 11, ↑z - 11] a b
  rw [e.1, e.2, con_eq F ⟨a.2,b.2⟩ _ (by simp), ← (full_hi (u := fun _ _ => (1:ℝ)) (φ := fun _ => XX) (χ := fun i m t => XX m (t - dsp (![x,y,z] i))) a b fun i n m => by simpa using T1_ov _ n m).2]
  --> ⊢ ∫ (x_1 : V), (wg (fun x => XX) (↑a) x_1 * wg (fun i m t => XX m (t - dsp (![x, y, z] i))) (↑b) x_1) • ∏ i, 1 = Sv ![↑x - 11, ↑y - 11, ↑z - 11] a b
  exact icongr fun t => by simp [wo, wg, Fin.prod_univ_three, dsp, lp]
lemma Q0_eq : ∫ x, (gS F).den x = Q0 := ((HI.sum univ fun u : SS × SS => (Sv_hi (nv 0 0 0) u.1 u.2).cmul (Gam u.1 u.2)).eq (by simp [den_eq])
  (by simp [Q0, sum_range, Ov_eq F, Fintype.sum_prod_type, nv])).2
lemma Av_toep : Toep Av := by
  have B (x : ℕ) : bz (2*nP-11) win (x-11) = bw x := by sc u v; /-> u : ℕ;  x✝¹ : u ∈ range (2 * nP - 11);  v : ℕ;  x✝ : v ∈ range (2 * nP - 11)  ⊢ (if ↑u + (↑x - 11) = ↑v then win u * win v else 0) = if u + x = v + 11 then win u * win v else 0 -/ exact if_congr (by omega) rfl rfl
  let T (m : ℕ) (k : Fin 3) (r : ℤ) (a b : SS) (v : ℝ) := Real.cos ((m+1/2)*π/nP*r - (pa b k - pa a k)*(π/2)) * (bz (2*nP-11) win r * v)
  have inv (k : Fin 3) (a b) (g : ℤ → Z3) (h : ∀ t, g t k = t) (e : ∀ t i, g (-t) i = flp k (g t) i) (r) :
      Av (g r) a b = (nP:ℝ)⁻¹ * ∑ m ∈ range nP, T m k r a b (∑ x ∈ range 23, trg (pa a k) (pa b k) m x * Av (g (x-11)) a b) := by
    have s (f : ℤ → ℝ) : ∑ i ∈ Ico (-11) 12, f i = _ := sum_Ico_z 11 23 f
    --> s : ∀ (f : ℤ → ℝ), ∑ i ∈ Ico (-11) 12, f i = ∑ i ∈ range 23, f (↑i - 11)
    rw [eq_inv_mul_iff_mul_eq₀ (by have := F.u12.1; positivity), ← cos_inv (w := win) (pa a k) (pa b k) (f := fun t => Av (g t) a b) (fun t l => Av_0 k (by rwa [h]) ..) (fun t => by rw [← Av_flp, funext (e t)]) fun r l => ?_]
    --> ⊢ ∑ m ∈ range nP, Real.cos ((↑m + 1 / 2) * π / ↑nP * ↑r - (↑(pa ↑b ↑k) - ↑(pa ↑a ↑k)) * (π / 2)) * (bz (2 * nP - 11) win r * ∑ x ∈ Ico (-11) 12, Real.cos ((↑m + 1 / 2) * π / ↑nP * ↑x - (↑(pa ↑b ↑k) - ↑(pa ↑a ↑k)) * (π / 2)) / bz (2 * nP - 11) win x * Av (g x) a b) = …
    · simp only [s, B, T, trg]; push_cast; rfl
    --> l : |r| ≤ 11  ⊢ bz (2 * nP - 11) win r ≠ 0
    · rw [show r = (r+11).toNat-11 by grind, B]; /-> ⊢ bw (r + 11).toNat ≠ 0 -/ exact (F.u12.2 _ (by grind)).1.ne'
  have st (k : Fin 3) {K} (L : ℕ → Z3 → SS → SS → ℝ) (e : ∀ r a b, K r a b = (nP:ℝ)⁻¹ * ∑ m ∈ range nP, T m k (r k) a b (L m r a b)) (h : ∀ m < nP, Toep (L m)) : Toep K := fun A y =>
    (mul_nonneg (by simp : 0 ≤ (nP:ℝ)⁻¹) (Toep.sum (fun m l => ((h m l).win (2*nP-11) win k).cos ((m+1/2)*π/nP) (pa · k) k) A y)).trans_eq (by
      --> k : Fin 3;  K : Z3 → SS → SS → ℝ;  L : ℕ → Z3 → SS → SS → ℝ
      --> e : ∀ (r : Z3) (a b : SS), K r a b = (↑nP)⁻¹ * ∑ m ∈ range nP, T m k (r k) a b (L m r a b)
      --> h : ∀ m < nP, Toep (L m);  A : Finset Z3;  y : Z3 → SS → ℝ
      --> ⊢ (↑nP)⁻¹ * tq (fun r a b => ∑ i ∈ range nP, Real.cos ((↑i + 1 / 2) * π / ↑nP * ↑(r k) - (↑(pa ↑b ↑k) - ↑(pa ↑a ↑k)) * (π / 2)) * (bz (2 * nP - 11) win (r k) * L i r a b)) A y = tq K A y
      simp only [tq, e, mul_sum A, mul_sum univ, T]; sc i j a b; ring)
  have lin (k r a b) (c : ℕ → ℝ) (v : ℕ → ℕ → ℝ) : (nP:ℝ)⁻¹ * ∑ m ∈ range nP, T m k r a b (∑ x ∈ range 23, c x * v m x) = ∑ x ∈ range 23, c x * ((nP:ℝ)⁻¹ * ∑ m ∈ range nP, T m k r a b (v m x)) := by
    simp only [T, mul_sum]; rw [sum_comm]; sc x m; /-> x : ℕ;  x✝¹ : x ∈ range 23;  m : ℕ;  x✝ : m ∈ range nP  ⊢ (↑nP)⁻¹ * (Real.cos ((↑m + 1 / 2) * π / ↑nP * ↑r - (↑(pa ↑b ↑k) - ↑(pa ↑a ↑k)) * (π / 2)) * (bz (2 * nP - 11) win r * (c x * v m x))) = c x * ((↑nP)⁻¹ * (Real.cos ((↑m + 1 / 2) * π / ↑nP * ↑r - (↑(pa ↑b ↑k) - ↑(pa ↑a ↑k)) * (π / 2)) * (bz (2 * nP - 11) win r * v m x))) -/ ring
  refine st 0 (fun k r a b => ∑ x ∈ range 23, trg (pa a 0) (pa b 0) k x * Av ![x-11, r 1, r 2] a b) (fun r a b => ?_) fun k hk =>
    st 1 (fun l r a b => ∑ x ∈ range 23, trg (pa a 0) (pa b 0) k x * ∑ y ∈ range 23, trg (pa a 1) (pa b 1) l y * Av ![x-11, y-11, r 2] a b) (fun r a b => ?_) fun l hl =>
    st 2 (fun m r a b => ∑ x ∈ range 23, trg (pa a 0) (pa b 0) k x * ∑ y ∈ range 23, trg (pa a 1) (pa b 1) l y * ∑ z ∈ range 23, trg (pa a 2) (pa b 2) m z * Av ![x-11, y-11, z-11] a b) (fun r a b => ?_) fun m hm A y => ?_
  --> r : Z3;  a b : SS
  --> ⊢ Av r a b = (↑nP)⁻¹ * ∑ m ∈ range nP, T m 0 (r 0) a b (∑ x ∈ range 23, trg (pa (↑a) 0) (pa (↑b) 0) m x * Av ![↑x - 11, r 1, r 2] a b)
  · exact .trans (by congr 1; ext i; fin_cases i <;> rfl) (inv 0 a b (![·, r 1, r 2]) (fun _ => rfl) (fun _ i => by fin_cases i <;> rfl) _)
  --> k : ℕ;  hk : k < nP;  r : Z3;  a b : SS
  --> ⊢ ∑ x ∈ range 23, trg (pa (↑a) 0) (pa (↑b) 0) k x * Av ![↑x - 11, r 1, r 2] a b = (↑nP)⁻¹ * ∑ m ∈ range nP, T m 1 (r 1) a b (∑ x ∈ range 23, trg (pa (↑a) 0) (pa (↑b) 0) k x * ∑ y ∈ range 23, trg (pa (↑a) 1) (pa (↑b) 1) m y * Av ![↑x - 11, ↑y - 11, r 2] a b)
  · rw [lin]; sc x; /-> x : ℕ;  x✝ : x ∈ range 23  ⊢ … = trg (pa (↑a) 0) (pa (↑b) 0) k x * ((↑nP)⁻¹ * ∑ m ∈ range nP, T m 1 (r 1) a b (∑ y ∈ range 23, …)) -/ exact congrArg _ (inv 1 a b (![x-11, ·, r 2]) (fun _ => rfl) (fun _ i => by fin_cases i <;> rfl) _)
  --> k : ℕ;  hk : k < nP;  l : ℕ;  hl : l < nP;  r : Z3;  a b : SS
  --> ⊢ ∑ x ∈ range 23, trg (pa (↑a) 0) (pa (↑b) 0) k x * ∑ y ∈ range 23, trg (pa (↑a) 1) (pa (↑b) 1) l y * Av ![↑x - 11, ↑y - 11, r 2] a b = (↑nP)⁻¹ * ∑ m ∈ range nP, T m 2 (r 2) a b (∑ x ∈ range 23, trg (pa (↑a) 0) (pa (↑b) 0) k x * ∑ y ∈ range 23, trg (pa (↑a) 1) (pa (↑b) 1) l y * ∑ z ∈ range 23, trg (pa (↑a) 2) (pa (↑b) 2) m z * Av ![↑x - 11, ↑y - 11, ↑z - 11] a b)
  · rw [lin]; sc x; rw [lin]; congr 1; sc y; /-> x : ℕ;  x✝¹ : x ∈ range 23;  y : ℕ;  x✝ : y ∈ range 23  ⊢ … = trg (pa (↑a) 1) (pa (↑b) 1) l y * ((↑nP)⁻¹ * ∑ m ∈ range nP, T m 2 (r 2) a b (∑ z ∈ range 23, …)) -/ exact congrArg _ (inv 2 a b (![x-11, y-11, ·]) (fun _ => rfl) (fun _ i => by fin_cases i <;> rfl) _)
  --> k : ℕ;  hk : k < nP;  l : ℕ;  hl : l < nP;  m : ℕ;  hm : m < nP;  A : Finset Z3;  y : Z3 → SS → ℝ
  --> ⊢ 0 ≤ tq (fun r a b => ∑ x ∈ range 23, trg (pa (↑a) 0) (pa (↑b) 0) k x * ∑ y ∈ range 23, trg (pa (↑a) 1) (pa (↑b) 1) l y * ∑ z ∈ range 23, trg (pa (↑a) 2) (pa (↑b) 2) m z * Av ![↑x - 11, ↑y - 11, ↑z - 11] a b) A y
  refine (F.u13 k hk l hl m hm fun a => if h : a < nO then ∑ i ∈ A, y i ⟨a,h⟩ else 0).trans_eq ?_
  --> ⊢ (∑ i ∈ range nO, ∑ j ∈ range nO, (if h : i < nO then ∑ i_1 ∈ A, y i_1 ⟨i, h⟩ else 0) * (fun a b => ∑ x ∈ range 23, trg (pa a 0) (pa b 0) k x * C2 l m a b x) i j * if h : j < nO then ∑ i ∈ A, y i ⟨j, h⟩ else 0) = …
  simp only [tq, sum_comm (γ := Z3) (α := SS), sum_range (n := nO), Fin.is_lt, dite_true, ← mul_sum A, ← sum_mul A]; sc a b; congr 2
  --> a : Fin nO;  x✝¹ : a ∈ univ;  b : Fin nO;  x✝ : b ∈ univ
  --> ⊢ ∑ x ∈ range 23, trg (pa (↑a) 0) (pa (↑b) 0) k x * C2 l m (↑a) (↑b) x = …
  refine scr fun x hx => congrArg (HMul.hMul _) ?_; rw [C2]; refine scr fun y hy => congrArg (HMul.hMul _) ?_; rw [C1]; refine scr fun z hz => congrArg (HMul.hMul _) ?_
  --> x : ℕ;  hx : x < 23;  y : ℕ;  hy : y < 23;  z : ℕ;  hz : z < 23
  --> ⊢ ((if (x = 11 ∧ y = 11 ∧ z = 11) ∧ ↑a = ↑b then 1 else 0) - if (x + y + z) % 2 = 1 then Ov4 (nO * ↑a + ↑b) x y z else 0) = Av ![↑x - 11, ↑y - 11, ↑z - 11] a b
  have e1 : (![x-11,y-11,z-11] : Z3) = 0 ↔ x = 11 ∧ y = 11 ∧ z = 11 := by simp; /-> ⊢ ↑x - 11 = 0 ∧ ↑y - 11 = 0 ∧ ↑z - 11 = 0 ↔ x = 11 ∧ y = 11 ∧ z = 11 -/ omega
  have e2 : ![(x:ℤ)-11,y-11,z-11] ∈ zb (-11) 12 ∧ par ![x-11,y-11,z-11] ↔ (x+y+z)%2 = 1 := by simp [mem_zb, par]; /-> ⊢ (↑x - 11 < 12 ∧ ↑y - 11 < 12 ∧ ↑z - 11 < 12) ∧ 2 ∣ ↑x - 11 + (↑y - 11) + (↑z - 11) ↔ (x + y + z) % 2 = 1 -/ omega
  simp only [Av, e1, e2, Ov_eq F, Fin.val_inj]
omit F in
lemma ysq {y z s a b e : ℝ} (h : |s| ≤ a*b*e) (p : 0 ≤ e) : y*s*z ≤ e/2 * (y^2*b^2 + a^2*z^2) := by
  grw [le_abs_self (y*s*z), abs_mul, abs_mul, h, ← sq_abs y, ← sq_abs z]; /-> ⊢ |y| * (a * b * e) * |z| ≤ e / 2 * (|y| ^ 2 * b ^ 2 + a ^ 2 * |z| ^ 2) -/ linear_combination e/2 * sq_nonneg (|y| * b - a*|z|)
lemma Sv_con {A : Finset Z3} {p} (h : ∀ i ∈ A, par i = p) (y) : tq Sv A y ≤ kS * ∑ i ∈ A, ∑ a, y i a^2 := by
  let e (r) := if r ∈ zb (-(11:ℕ)) ((11:ℕ)+1) then 0 else ga (3/16) (lp al r)
  have E (g : Z3 ≃ Z3) : ∑ j ∈ A, e (g j) ≤ _ := (sum_map A g.toEmbedding e).ge.trans (lat_tail 11 (by nlinarith [F.u0.2.2.2.2.2.2]) _)
  --> E : ∀ (g : Z3 ≃ Z3), ∑ j ∈ A, e (g j) ≤ 40000 * rexp (-(3 / 16 * al ^ 2 - 1 / 16) * (↑11 + 1) ^ 2)
  obtain ⟨C, C0, hC⟩ : ∃ C, 0 ≤ C ∧ C = (∑ a : SS, big0 a^2) * √(π/(3/4))^3/2 := ⟨_, by positivity, rfl⟩
  calc _ ≤ tq Sv A y + tq Av A y := le_add_of_nonneg_right (Av_toep F A y)
    _ ≤ ∑ i ∈ A, ∑ j ∈ A, ((if j = i then ∑ a, y i a^2 else 0) + C * (∑ a, y i a^2) * e (j-i) + C * (∑ a, y j a^2) * e (j-i)) := ?_
    _ ≤ _ := ?_
  --> ⊢ tq Sv A y + tq Av A y ≤ ∑ i ∈ A, ∑ j ∈ A, ((if j = i then ∑ a, y i a ^ 2 else 0) + (C * ∑ a, y i a ^ 2) * e (j - i) + (C * ∑ a, y j a ^ 2) * e (j - i))
  · simp only [tq, ← sum_add_distrib]; refine sum_le_sum fun i m => sum_le_sum fun j n => ?_
    --> i : Z3;  m : i ∈ A;  j : Z3;  n : j ∈ A
    --> ⊢ ∑ x, ∑ x_1, (y i x * Sv (j - i) x x_1 * y j x_1 + y i x * Av (j - i) x x_1 * y j x_1) ≤ … + (C * ∑ a, y j a ^ 2) * e (j - i)
    have P : par (j-i) := by have := (h i m).trans (h j n).symm; simp [par] at this ⊢; /-> this : 2 ∣ i 0 + i 1 + i 2 ↔ 2 ∣ j 0 + j 1 + j 2  ⊢ 2 ∣ j 0 - i 0 + (j 1 - i 1) + (j 2 - i 2) -/ omega
    trans ∑ a : SS, ∑ b : SS, ((if j = i ∧ a = b then y i a * y j b else 0) + e (j-i) * √(π/(3/4))^3/2 * (y i a^2 * big0 b^2 + big0 a^2 * y j b^2))
    --> ⊢ … ≤ ∑ a, ∑ b, ((if j = i ∧ a = b then y i a * y j b else 0) + e (j - i) * √(π / (3 / 4)) ^ 3 / 2 * (y i a ^ 2 * big0 ↑b ^ 2 + big0 ↑a ^ 2 * y j b ^ 2))
    · refine sum_le_sum fun a _ => sum_le_sum fun b _ => ?_
      --> a : SS;  x✝¹ : a ∈ univ;  b : SS;  x✝ : b ∈ univ
      --> ⊢ y i a * Sv (j - i) a b * y j b + y i a * Av (j - i) a b * y j b ≤ … + …
      have := ysq (y := y i a) (z := y j b) (Sv_le (j-i) a b) (by unfold ga; /-> ⊢ 0 ≤ rexp (-(3 / 16) * ‖(lp al) (j - i)‖ ^ 2) * √(π / (3 / 4)) ^ 3 -/ positivity)
      --> this : y i a * Sv (j - i) a b * y j b ≤ ga (3 / 16) ((lp al) (j - i)) * √(π / (3 / 4)) ^ 3 / 2 * (y i a ^ 2 * big0 ↑b ^ 2 + big0 ↑a ^ 2 * y j b ^ 2)
      norm_num only [Av, e, P, sub_eq_zero, and_true]; /-> ⊢ y i a * Sv (j - i) a b * y j b + y i a * ((if j = i ∧ a = b then 1 else 0) - if j - i ∈ zb (-11) 12 then Sv (j - i) a b else 0) * y j b ≤ … + (if j - i ∈ zb (-11) 12 then 0 else ga (3 / 16) ((lp al) (j - i))) * √(π / (3 / 4)) ^ 3 / 2 * … -/ split_ifs <;> linarith only [this]
    --> ⊢ ∑ a, ∑ b, ((if j = i ∧ a = b then y i a * y j b else 0) + e (j - i) * √(π / (3 / 4)) ^ 3 / 2 * (y i a ^ 2 * big0 ↑b ^ 2 + big0 ↑a ^ 2 * y j b ^ 2)) ≤ …
    · simp only [sum_add_distrib, ← mul_sum, ← sum_mul, hC]; /-> ⊢ (∑ x, ∑ x_1, if j = i ∧ x = x_1 then y i x * y j x_1 else 0) + e (j - i) * √(π / (3 / 4)) ^ 3 / 2 * ((∑ i_1, y i i_1 ^ 2) * ∑ i, big0 ↑i ^ 2 + (∑ i, big0 ↑i ^ 2) * ∑ i, y j i ^ 2) ≤ … + ((∑ i, big0 ↑i ^ 2) * √(π / (3 / 4)) ^ 3 / 2 * ∑ i_1, y i i_1 ^ 2) * e (j - i) + ((∑ i, big0 ↑i ^ 2) * √(π / (3 / 4)) ^ 3 / 2 * ∑ i, y j i ^ 2) * e (j - i) -/ split_ifs with o <;> simp [o, ← pow_two] <;> linarith only
  --> ⊢ ∑ i ∈ A, ∑ j ∈ A, ((if j = i then ∑ a, y i a ^ 2 else 0) + (C * ∑ a, y i a ^ 2) * e (j - i) + (C * ∑ a, y j a ^ 2) * e (j - i)) ≤ kS * ∑ i ∈ A, ∑ a, y i a ^ 2
  simp only [sum_add_distrib]; rw [sum_comm (f := fun i j => C * (∑ a, y j a^2) * e (j-i))]; simp only [← mul_sum, sum_ite_eq', sum_ite_mem, inter_self]
  --> ⊢ ∑ x ∈ A, ∑ a, y x a ^ 2 + ∑ x ∈ A, (C * ∑ a, y x a ^ 2) * ∑ i ∈ A, e (i - x) + ∑ x ∈ A, (C * ∑ a, y x a ^ 2) * ∑ i ∈ A, e (x - i) ≤ kS * ∑ x ∈ A, ∑ a, y x a ^ 2
  refine le_trans (by gcongr _ + ∑ i ∈ A, _ * ?_ + ∑ i ∈ A, _ * ?_ with i _ i; exacts [E (.subRight i), E (.subLeft i)] : _ ≤ ∑ i ∈ A, ∑ a, y i a^2 +
    ∑ i ∈ A, C * (∑ a, y i a^2) * (40000 * rexp (-(3/16*al^2-1/16)*((11:ℕ)+1)^2)) + ∑ i ∈ A, C * (∑ a, y i a^2) * (40000 * rexp (-(3/16*al^2-1/16)*((11:ℕ)+1)^2))) ?_
  --> ⊢ ∑ i ∈ A, ∑ a, y i a ^ 2 + ∑ i ∈ A, (C * ∑ a, y i a ^ 2) * (40000 * rexp (-(3 / 16 * al ^ 2 - 1 / 16) * (↑11 + 1) ^ 2)) + ∑ i ∈ A, (C * ∑ a, y i a ^ 2) * (40000 * rexp (-(3 / 16 * al ^ 2 - 1 / 16) * (↑11 + 1) ^ 2)) ≤ kS * ∑ x ∈ A, ∑ a, y x a ^ 2
  simp only [← sum_mul, ← mul_sum, hC, kS, sum_range]; norm_num only; /-> ⊢ ∑ i ∈ A, ∑ a, y i a ^ 2 + ((∑ a, big0 ↑a ^ 2) * √(π / (3 / 4)) ^ 3 / 2 * ∑ i ∈ A, ∑ a, y i a ^ 2) * (40000 * rexp (-(3 / 16 * al ^ 2 - 1 / 16) * 144)) + ((∑ a, big0 ↑a ^ 2) * √(π / (3 / 4)) ^ 3 / 2 * ∑ i ∈ A, ∑ a, y i a ^ 2) * (40000 * rexp (-(3 / 16 * al ^ 2 - 1 / 16) * 144)) ≤ (1 + (∑ i, big0 ↑i ^ 2) * √(π / (3 / 4)) ^ 3 * (40000 * rexp (-(3 / 16 * al ^ 2 - 1 / 16) * 144))) * ∑ i ∈ A, ∑ a, y i a ^ 2 -/ linarith only
lemma U_con (y : SS → ℂ) : ∑ a : SS, ‖∑ s : SS, UC a s * y s‖^2 ≤ kU * ∑ s, ‖y s‖^2 := by
  obtain ⟨Y, rfl⟩ : ∃ Y : ℕ → ℂ, y = fun s : SS => Y s := ⟨fun s => if h : s < nO then y ⟨s,h⟩ else 0, by simp⟩
  --> ⊢ ∑ a, ‖∑ s, UC ↑a ↑s * (fun s => Y ↑s) s‖ ^ 2 ≤ kU * ∑ s, ‖(fun s => Y ↑s) s‖ ^ 2
  have e (x : ℕ → ℝ) : ∑ a ∈ range (nO*2), (∑ i ∈ range (nO*2), UM a i * x i)^2 ≤ kU * ∑ i ∈ range (nO*2), x i^2 := by
    have := F.u14 x; simp only [mul_sub, sub_mul, sum_sub_distrib, sub_nonneg] at this
    --> this : ∑ x_1 ∈ range (nO * 2), ∑ x_2 ∈ range (nO * 2), (x x_1 * ∑ a ∈ range (nO * 2), UM a x_1 * UM a x_2) * x x_2 ≤ ∑ x_1 ∈ range (nO * 2), ∑ x_2 ∈ range (nO * 2), (x x_1 * if x_1 = x_2 then kU else 0) * x x_2
    convert this using 1
    --> ⊢ … = ∑ x_1 ∈ range (nO * 2), ∑ x_2 ∈ range (nO * 2), (x x_1 * ∑ a ∈ range (nO * 2), UM a x_1 * UM a x_2) * x x_2
    · simp only [pow_two, sum_mul_sum]; simp only [mul_sum, sum_mul]; rw [← sum_comm_cycle]; sc i j a; /-> i : ℕ;  x✝² : i ∈ range (nO * 2);  j : ℕ;  x✝¹ : j ∈ range (nO * 2);  a : ℕ;  x✝ : a ∈ range (nO * 2)  ⊢ UM a i * x i * (UM a j * x j) = x i * (UM a i * UM a j) * x j -/ ring
    --> ⊢ kU * ∑ i ∈ range (nO * 2), x i ^ 2 = ∑ x_1 ∈ range (nO * 2), ∑ x_2 ∈ range (nO * 2), (x x_1 * if x_1 = x_2 then kU else 0) * x x_2
    · rw [mul_sum]; /-> ⊢ ∑ i ∈ range (nO * 2), kU * x i ^ 2 = … -/ exact scr fun i l => by simp [l]; /-> i : ℕ;  l : i < nO * 2  ⊢ kU * x i ^ 2 = x i * kU * x i -/ ring
  have s (n) (f : ℕ → ℝ) : ∑ i ∈ range (n*2), f i = ∑ i ∈ range n, (f (2*i) + f (2*i+1)) := by
    rw [mul_comm]; /-> ⊢ ∑ i ∈ range (2 * n), f i = ∑ i ∈ range n, (f (2 * i) + f (2 * i + 1)) -/ induction n <;> simp [Nat.mul_succ, sum_range_succ, *, add_assoc]
  convert e fun i => if i%2 = 0 then (Y (i/2)).re else (Y (i/2)).im using 1 <;> simp only [s] <;>
    simp [UM, UC, Complex.sq_norm, Complex.normSq_apply, ← pow_two, sum_range, show ∀ i, (2*i+1)/2 = i by omega, sub_eq_add_neg, add_comm (Ui _ _ * _)]
lemma lam_nn : 0 ≤ lam := by have := F.u15.1; unfold lam; /-> this : 0 < Q0  ⊢ 0 ≤ (↑pn / ↑qn) ^ 3 / Q0 -/ positivity
lemma con : (gS F).Con lam := fun A p h y => by
  --> ⊢ lam * ∫ (x : V), ‖∑ i ∈ A, ∑ s, y i s * sh ((lp (gS F).a) i) ((gS F).W s) x‖ ^ 2 ≤ ∑ i ∈ A, ∑ s, ‖y i s‖ ^ 2
  let z (i) (a : SS) := ∑ s : SS, UC a s * y i s
  have H (y : Z3 → SS → ℝ) : HI (fun x => (∑ i ∈ A, ∑ a, y i a * wo a (x - lp al i))^2) (tq Sv A y) := by
    simp only [pow_two, sum_mul_sum]
    --> ⊢ HI (fun x => ∑ x_1 ∈ A, ∑ x_2 ∈ A, ∑ i, ∑ j, y x_1 i * wo (↑i) (x - (lp al) x_1) * (y x_2 j * wo (↑j) (x - (lp al) x_2))) (tq Sv A y)
    exact .sum _ fun i => .sum _ fun j => .sum _ fun a => .sum _ fun b => ((((Sv_hi ..).tr (lp al i)).cmul _).mulc _).eq (fun x => by simp; ring) rfl
  have := lam_nn F; have := F.u15.2.1
  --> this✝ : 0 ≤ lam;  this : 0 ≤ kS
  grw [(((H fun i a => (z i a).re).add (H fun i a => (z i a).im)).eq (fun x => ?_) rfl).2, Sv_con F h, Sv_con F h, ← mul_add]
  --> ⊢ lam * (kS * (∑ i ∈ A, ∑ a, (z i a).re ^ 2 + ∑ i ∈ A, ∑ a, (z i a).im ^ 2)) ≤ ∑ i ∈ A, ∑ s, ‖y i s‖ ^ 2
  · simp only [← sum_add_distrib, show ∀ z : ℂ, z.re^2 + z.im^2 = ‖z‖^2 by simp [Complex.sq_norm, Complex.normSq_apply, ← pow_two]]
    --> ⊢ lam * (kS * ∑ x ∈ A, ∑ x_1, ‖z x x_1‖ ^ 2) ≤ ∑ i ∈ A, ∑ s, ‖y i s‖ ^ 2
    grw [sum_le_sum fun i _ => U_con F (y i), ← mul_sum, ← mul_assoc kS, ← mul_assoc, F.u15.2.2, one_mul]
  --> x : V
  --> ⊢ (∑ i ∈ A, ∑ a, (z i a).re * wo (↑a) (x - (lp al) i)) ^ 2 + (∑ i ∈ A, ∑ a, (z i a).im * wo (↑a) (x - (lp al) i)) ^ 2 = …
  trans ‖∑ i ∈ A, ∑ a, z i a * wo a (x - lp al i)‖^2
  --> ⊢ … = ‖∑ i ∈ A, ∑ a, z i a * ↑(wo (↑a) (x - (lp al) i))‖ ^ 2
  · simp [Complex.sq_norm, Complex.normSq_apply, ← pow_two]
  --> ⊢ ‖∑ i ∈ A, ∑ a, z i a * ↑(wo (↑a) (x - (lp al) i))‖ ^ 2 = …
  · congr 2; sc i; simp only [z, gS, sh, Ws, lc', sum_mul, mul_sum]; rw [sum_comm]; sc s a; /-> i : Z3;  x✝² : i ∈ A;  s : SS;  x✝¹ : s ∈ univ;  a : SS;  x✝ : a ∈ univ  ⊢ UC ↑a ↑s * y i s * ↑(wo (↑a) (x - (lp al) i)) = y i s * (UC ↑a ↑s * ↑(wo (↑a) (x - (lp al) i))) -/ ring
def rC (c : Fin 3 → ℕ) := ∑ f ∈ range (nF 0), GD f * cc (rv 0) (fi 0 f) c
lemma ft_den (q) : ft ((gS F).den ·) q = ga (1/4) q * PG rC q := by
  refine ((HI.sum (range (nF 0)) fun f => (ft_hi (pf_bi (rv 0) (fi 0 f)).cx.2 q).cmul (GD f)).eq (fun x => ?_) ?_).2
  --> x : V
  --> ⊢ ∑ i ∈ range (nF 0), ↑(GD i) * (cis (-⟪q, x⟫) * ↑(pf (rv 0) (fi 0 i) x)) = cis (-⟪q, x⟫) * (fun x => ↑((gS F).den x)) x
  · refine (regr (fun u h => (F.u8 u h).1) _ _).trans ?_
    --> ⊢ ∑ j ∈ range (nO * nO), Gam (j / nO) (j % nO) • (cis (-⟪q, x⟫) * ↑(pf (rv 0) (fi 0 (sx j)) x)) = …
    simp only [den_pf, Complex.ofReal_sum, mul_sum]; refine scr fun u h => ?_
    --> u : ℕ;  h : u < nO * nO
    --> ⊢ Gam (u / nO) (u % nO) • (cis (-⟪q, x⟫) * ↑(pf (rv 0) (fi 0 (sx u)) x)) = cis (-⟪q, x⟫) * ↑(Gam (u / nO) (u % nO) * pf 0 u x)
    obtain e|e := (F.u8 u h).2 <;> simp [rv0 F, pf0, e] <;> ring
  --> ⊢ ∑ i ∈ range (nF 0), ↑(GD i) * ft (fun x => ↑(pf (rv 0) (fi 0 i) x)) q = ↑(ga (1 / 4) q) * PG rC q
  · simp only [PG, rC, Complex.ofReal_sum, sum_mul, mul_sum]; rw [sum_comm]; refine scr fun f h => ?_
    --> f : ℕ;  h : f < nF 0
    --> ⊢ ↑(GD f) * ft (fun x => ↑(pf (rv 0) (fi 0 f) x)) q = ∑ x ∈ cb (2 * nH + 2), ↑(ga (1 / 4) q) * (↑(GD f * cc (rv 0) (fi 0 f) x) * mq x q)
    simp [ft_pf F _ (fi_lt F F.u7.1 h), rv0 F, dsp, PG, mul_sum]; sc c; /-> c : Fin 3 → ℕ;  x✝ : c ∈ cb (2 * nH + 2)  ⊢ ↑(GD f) * (↑(ga 4⁻¹ q) * (↑(cc 0 (fi 0 f) c) * mq c q)) = ↑(ga 4⁻¹ q) * (↑(GD f) * ↑(cc 0 (fi 0 f) c) * mq c q) -/ ring
lemma har_le : ∑' n, ‖ft ((gS F).den ·) (lp (2*π/al) n)‖^2 / ‖lp (2*π/al) n‖^2 ≤ hartree := by
  have w : 1 ≤ 2*π/al := by rw [one_le_div F.u0.1]; /-> ⊢ al ≤ 2 * π -/ linarith [F.u0.2.1, Real.pi_gt_three]
  let g (n) := ‖ga (1/4) (lp (2*π/al) n) * PG rC (lp (2*π/al) n)‖^2 / ‖lp (2*π/al) n‖^2
  refine Real.tsum_le_of_sum_le (fun _ => by dsimp; positivity) fun s => ?_
  --> s : Finset Z3
  --> ⊢ ∑ x ∈ s, ‖ft (fun x => ↑((gS F).den x)) ((lp (2 * π / al)) x)‖ ^ 2 / ‖(lp (2 * π / al)) x‖ ^ 2 ≤ hartree
  trans ∑ n ∈ s, ((if n ∈ zb (-(4:ℕ)) ((4:ℕ)+1) then g n else 0) + bigP rC^2 * if n ∈ zb (-(4:ℕ)) ((4:ℕ)+1) then 0 else ga (1/4) (lp (2*π/al) n))
  --> ⊢ … ≤ ∑ n ∈ s, ((if n ∈ zb (-↑4) (↑4 + 1) then g n else 0) + bigP rC ^ 2 * if n ∈ zb (-↑4) (↑4 + 1) then 0 else ga (1 / 4) ((lp (2 * π / al)) n))
  · gcongr with n; rw [ft_den]; split_ifs with m; /-> n : Z3;  a✝ : n ∈ s;  m : n ∈ zb (-↑4) (↑4 + 1)  ⊢ ‖↑(ga (1 / 4) ((lp (2 * π / al)) n)) * PG rC ((lp (2 * π / al)) n)‖ ^ 2 / ‖(lp (2 * π / al)) n‖ ^ 2 ≤ g n + bigP rC ^ 2 * 0 -/ simp [g]
    --> n : Z3;  a✝ : n ∈ s;  m : n ∉ zb (-↑4) (↑4 + 1)
    --> ⊢ ‖↑(ga (1 / 4) ((lp (2 * π / al)) n)) * PG rC ((lp (2 * π / al)) n)‖ ^ 2 / ‖(lp (2 * π / al)) n‖ ^ 2 ≤ 0 + bigP rC ^ 2 * ga (1 / 4) ((lp (2 * π / al)) n)
    obtain ⟨i, m⟩ := not_forall.1 (mt Fintype.mem_piFinset.2 m)
    --> i : Fin 3;  m : n i ∉ Ico (-↑4) (↑4 + 1)
    have : 1 ≤ ‖lp (2*π/al) n‖ := by
      grw [← PiLp.norm_apply_le _ i]; show _ ≤ |_ * (n i : ℝ)|; grw [abs_mul, ← le_abs_self (2*π/al), ← w]; norm_cast; /-> ⊢ 1 ≤ 1 * |n i| -/ grind
    grw [← this, PG_le, mul_pow, pow_two (ga ..), ga_mul]; /-> ⊢ bigP rC ^ 2 * ga (1 / 8 + 1 / 8) ((lp (2 * π / al)) n) / 1 ^ 2 ≤ … -/ norm_num
  --> ⊢ ∑ n ∈ s, ((if n ∈ zb (-↑4) (↑4 + 1) then g n else 0) + bigP rC ^ 2 * if n ∈ zb (-↑4) (↑4 + 1) then 0 else ga (1 / 4) ((lp (2 * π / al)) n)) ≤ hartree
  grw [sum_add_distrib, ← mul_sum, lat_tail 4 (by nlinarith), sum_ite_mem, sum_le_sum_of_subset_of_nonneg inter_subset_right fun _ _ _ => by positivity]
  --> ⊢ ∑ i ∈ zb (-↑4) (↑4 + 1), g i + bigP rC ^ 2 * (40000 * rexp (-(1 / 4 * (2 * π / al) ^ 2 - 1 / 16) * (↑4 + 1) ^ 2)) ≤ hartree
  unfold hartree; extract_lets -underBinder -merge x1 x2 x3 X rc
  --> x1 : ℕ → ℕ → ℕ → ℕ → ℕ → ℝ;  x2 : ℕ → ℕ → ℕ → ℕ → ℕ → ℕ → ℝ;  x3 : ℕ → ℕ → ℕ → ℕ → ℕ → ℝ
  --> X : ℕ → ℕ → ℕ → ℕ → ℝ;  rc : ℕ → ℕ → ℕ → ℝ  ⊢ (long)
  have e (x y z) : rc x y z = rC ![x,y,z] := scr fun f h => congrArg _ (con_cc F F.u7.1 h x y z)
  clear_value rc; apply le_of_eq; congr 1; swap
  --> ⊢ … = (∑ x ∈ range (2 * nH + 2), ∑ y ∈ range (2 * nH + 2), ∑ z ∈ range (2 * nH + 2), |rc x y z| * (env x (1 / 8) * env y (1 / 8) * env z (1 / 8))) ^ 2 * (40000 * rexp (-((2 * π / al) ^ 2 / 4 - 1 / 16) * 25))
  · congr 2; simp only [bigP, sum_cb, Fin.prod_univ_three, e]; rfl; congr 1; /-> ⊢ -(1 / 4 * (2 * π / al) ^ 2 - 1 / 16) * (↑4 + 1) ^ 2 = -((2 * π / al) ^ 2 / 4 - 1 / 16) * 25 -/ ring
  --> ⊢ ∑ i ∈ zb (-↑4) (↑4 + 1), g i = ∑ u ∈ range 9, ∑ v ∈ range 9, ∑ w ∈ range 9, if u ≠ 4 ∨ v ≠ 4 ∨ w ≠ 4 then (∑ p ∈ range 2, (∑ x ∈ range (2 * nH + 2), Gp u x * ∑ y ∈ range (2 * nH + 2), Gp v y * ∑ z ∈ range (2 * nH + 2), Gp w z * (rc x y z * Ip p (x + y + z))) ^ 2) * rexp (-(1 / 4) * (Gp u 2 + Gp v 2 + Gp w 2)) ^ 2 / (Gp u 2 + Gp v 2 + Gp w 2) else 0
  have s (f : ℤ → ℝ) : ∑ i ∈ Ico (-(4:ℕ) : ℤ) ((4:ℕ)+1), f i = _ := sum_Ico_z 4 9 f
  --> s : ∀ (f : ℤ → ℝ), ∑ i ∈ Ico (-↑4) (↑4 + 1), f i = ∑ i ∈ range 9, f (↑i - 4)
  simp only [zb, sum_pi3, s]; sc u v w
  --> u : ℕ;  x✝² : u ∈ range 9;  v : ℕ;  x✝¹ : v ∈ range 9;  w : ℕ;  x✝ : w ∈ range 9
  --> ⊢ g ![↑u - 4, ↑v - 4, ↑w - 4] = …
  split_ifs with z; swap; simp at z; /-> z : u = 4 ∧ v = 4 ∧ w = 4  ⊢ g ![↑u - 4, ↑v - 4, ↑w - 4] = 0 -/ simp [z, g, nsq, lp, Fin.sum_univ_three]
  --> z : u ≠ 4 ∨ v ≠ 4 ∨ w ≠ 4  ⊢ g ![↑u - 4, ↑v - 4, ↑w - 4] = …
  have n : Gp u 2 + Gp v 2 + Gp w 2 = ‖lp (2*π/al) ![u-4,v-4,w-4]‖^2 := by simp [nsq, lp, Fin.sum_univ_three, Gp]
  have i (n : ℕ) : CX (Ip · n) = (-I)^n := by
    refine .trans (by simp [Ip]) ((CX_cs 1 (n*(-π/2))).trans ?_); /-> ⊢ ↑1 * cis (↑n * (-π / 2)) = (-I) ^ n -/ simp [cis, mul_assoc, Complex.exp_nat_mul]
  have m (x y z) : mq ![x,y,z] (lp (2*π/al) ![u-4,v-4,w-4]) = (Gp u x * Gp v y * Gp w z : ℝ) * CX (Ip · (x+y+z)) := by
    rw [i, mq, Fin.prod_univ_three]; simp only [mul_pow (-I)]; simp [co, lp, Gp, pow_add]; /-> ⊢ (-I) ^ x * (2 * ↑π / ↑al * (↑u - 4)) ^ x * ((-I) ^ y * (2 * ↑π / ↑al * (↑v - 4)) ^ y) * ((-I) ^ z * (2 * ↑π / ↑al * (↑w - 4)) ^ z) = (2 * ↑π / ↑al * (↑u - 4)) ^ x * (2 * ↑π / ↑al * (↑v - 4)) ^ y * (2 * ↑π / ↑al * (↑w - 4)) ^ z * ((-I) ^ x * (-I) ^ y * (-I) ^ z) -/ ac_rfl
  simp only [g, n, ← ga.eq_1, norm_mul, mul_pow]; rw [mul_comm]; congr 2; swap; /-> ⊢ ‖↑(ga (1 / 4) ((lp (2 * π / al)) ![↑u - 4, ↑v - 4, ↑w - 4]))‖ ^ 2 = ga (1 / 4) ((lp (2 * π / al)) ![↑u - 4, ↑v - 4, ↑w - 4]) ^ 2 -/ simp
  --> ⊢ ‖PG rC ((lp (2 * π / al)) ![↑u - 4, ↑v - 4, ↑w - 4])‖ ^ 2 = ∑ p ∈ range 2, …
  simp only [Complex.sq_norm, Complex.normSq_apply, ← pow_two, sum_range (n := 2), Fin.sum_univ_two, PG, sum_cb, m, Complex.re_sum, Complex.im_sum, Complex.re_ofReal_mul, Complex.im_ofReal_mul, mul_sum, e, CX]
  congr 2 <;> sc x y z <;> dsimp <;> ring
theorem up_bound {E} (c : Claim E) : E ≤ Numerics.upper := by
  obtain ⟨a, -, p, q, -⟩ := F.u0
  --> a : 0 < al;  p : 0 < pn;  q : 0 < qn
  have b : 0 < bu := by unfold bu; /-> ⊢ 0 < 6.448 * ↑pn / (↑qn * al) -/ positivity
  have Q : lam * ∫ x, (gS F).den x = (pn/qn)^3 := by rw [Q0_eq, lam, div_mul_cancel₀ _ F.u15.1.ne']
  have A : (gS F).a = al := rfl
  have := (gS F).limit pkc b p q (lam_nn F) (con F) Q (by rw [A, bu]; field_simp) _ (fun _ => rfl) ((gS F).hartree a (den_even F)
    (ieq (BI.sum univ fun u : SS × SS => ((wo_tg u.1 tg_n2).mul (wo_bi u.2).1).cmul (Gam u.1 u.2)).2 fun x => by rw [den_eq, mul_sum]; sc u; /-> x : V;  u : SS × SS;  x✝ : u ∈ univ  ⊢ Gam ↑u.1 ↑u.2 * (n2 x * wo (↑u.1) x * wo (↑u.2) x) = n2 x * (Gam ↑u.1 ↑u.2 * (wo (↑u.1) x * wo (↑u.2) x)) -/ ring)
    (fun q => ft_den F q ▸ PG_le rC q) (by rw [Q, A, bu]; field_simp) fun _ => rfl) c
  --> this : E * (↑pn / ↑qn) ^ 3 ≤ 1 / (2 * bu ^ 2) * (lam * (gS F).K0) + 1 / (2 * bu) * (lam ^ 2 * ∑ r ∈ zb (-4) 5, (gS F).ce ck r + 4 * π / (gS F).a ^ 3 * (lam ^ 2 * ∑' (n : Z3), ‖ft (fun x => ↑((gS F).den x)) ((lp (2 * π / (gS F).a)) n)‖ ^ 2 / ‖(lp (2 * π / (gS F).a)) n‖ ^ 2))
  grw [K0_eq, ce_le, A, har_le] at this
  --> this : E * (↑pn / ↑qn) ^ 3 ≤ 1 / (2 * bu ^ 2) * (lam * kin) + 1 / (2 * bu) * (lam ^ 2 * pairs + 4 * π / al ^ 3 * (lam ^ 2 * hartree))
  rw [Numerics.upper, le_div_iff₀ (by positivity)]; /-> ⊢ E * (↑pn / ↑qn) ^ 3 ≤ lam * kin / (2 * bu ^ 2) + lam ^ 2 / (2 * bu) * (pairs + 4 * π / al ^ 3 * hartree) -/ linear_combination this
end J
end
end

theorem main : Facts → Claim (-0.089306) ∧ ¬Claim (-0.054129) :=
  fun F => ⟨J.low_bound F (by norm_num) F.l17, fun c => (J.up_bound F c).not_gt F.u16⟩
```
